# The jellium model of sodium: bounds proved in Lean

## Problem

I want rigorous lower and upper bounds on the ground-state energy of the jellium model of sodium metal, in hartree per electron. There is one electron for each cube of side 6.448 bohr, so the Wigner–Seitz radius is 4 bohr. The electrons are nonrelativistic, have spin 1/2 and repel as 1/r, and a rigid, uniform positive background makes the system neutral. The energy includes the background's own. The n³ electrons move in all of space, and the background fills n × n × n cells, in the limit of large n.

## Result

The exact value is between -0.0937715 and -0.0595968. The bounds differ by 36% of the size of the lower one.

## The claim in Lean 4

```lean
import Mathlib

open MeasureTheory

abbrev Space := EuclideanSpace ℝ (Fin 3)

/-- `ψ` is a normalised state of `N` electrons, of which the first `up` have spin up. -/
def IsState (N up : ℕ) (ψ : (Fin N → Space) → ℝ) : Prop :=
  ContDiff ℝ (⊤ : ℕ∞) ψ ∧ HasCompactSupport ψ ∧
    (∀ i j : Fin N, i ≠ j → (i.val < up ↔ j.val < up) → ∀ x, ψ (x ∘ Equiv.swap i j) = -ψ x) ∧
    ∫ x, ψ x ^ 2 = 1

noncomputable def kinetic {N : ℕ} (ψ : (Fin N → Space) → ℝ) : ℝ :=
  1 / 2 * ∫ x, ∑ i, ∑ k, fderiv ℝ ψ x (Pi.single i (EuclideanSpace.single k 1)) ^ 2

/-- The mean energy of `ψ`, if particles at `x` have the potential energy `V x`. -/
noncomputable def energy {N : ℕ} (V ψ : (Fin N → Space) → ℝ) : ℝ :=
  kinetic ψ + ∫ x, V x * ψ x ^ 2

/-- The edges of a cell, which has one electron and a unit of uniform positive charge. -/
noncomputable def edge : Fin 3 → Space :=
  ![!₂[6.448, 0, 0], !₂[0, 6.448, 0], !₂[0, 0, 6.448]]

/-- The electric potential at `r` of the positive charge in `n` cells along each edge. -/
noncomputable def background (n : ℕ) (r : Space) : ℝ :=
  ∫ t in Set.Icc (0 : Fin 3 → ℝ) (fun _ => n), 1 / ‖r - ∑ k, t k • edge k‖

/-- The Coulomb energy of electrons at `x` and of that positive charge. -/
noncomputable def coulomb {N : ℕ} (n : ℕ) (x : Fin N → Space) : ℝ :=
  (∑ i, ∑ j ∈ Finset.Iio i, 1 / ‖x i - x j‖) - (∑ i, background n (x i)) +
    (∫ t in Set.Icc (0 : Fin 3 → ℝ) (fun _ => n), background n (∑ k, t k • edge k)) / 2

/-- At every large enough size, every state's energy per electron is at least `bound`. -/
def Claim (bound : ℝ) : Prop :=
  ∀ᶠ n : ℕ in Filter.atTop, ∀ ψ, IsState (n ^ 3) (n ^ 3 / 2) ψ →
    n ^ 3 * bound ≤ energy (coulomb n) ψ
```

## Numerical facts

These assertions were checked in ball arithmetic. The proof assumes them, as the proposition `Facts` about exact real numbers, with their definitions in the namespace `Numerics`. A body of `...` stands for an array in the certificate.

```python
bits = 128
# ---------- Lower bound ----------
def sizes(i: Nat) -> Nat: ...
def par(i: Nat) -> Real: ...
def ex(k: Nat, s: Nat) -> Real: ...
def WT(r: Nat, k: Nat, s: Nat) -> Real: ...
def WP(z: Nat, r: Nat, k: Nat, s: Nat) -> Real: ...
def WS(r: Nat, s: Nat) -> Real: ...
def tg(m: Nat) -> Real: ...
def om(m: Nat) -> Real: ...
nF = sizes(0)
nR = sizes(1)
nM = sizes(2)
nG = sizes(3)
nK = sizes(4)
nT = sizes(5)
rho = 1 / 6.448 ** 3
nX = 4 * nF * nF
nO = 3 * nF * nF
nL = nO + nM + 1
def I1(a: Real) -> Real:
    return pi / a * sqrt(pi / a)
def p3(a: Real) -> Real:
    return a * sqrt(a)
pi3 = pi ** 3
def J2(a: Real, b: Real, c: Real) -> Real:
    return pi3 / p3(a * b + (a + b) * c)
@table(4, 4, nF, nF)
def ZT(k: Nat, l: Nat, s: Nat, t: Nat) -> Real:
    return sum(WT(r, k, s) * WT(r, l, t) for r in range(nR))
@table(2, 2, 2, nF, nF)
def ZP(z: Nat, k: Nat, l: Nat, s: Nat, t: Nat) -> Real:
    return sum(WP(z, r, k, s) * WP(z, r, l, t) for r in range(nR))
@table(nF, nF)
def ZS(s: Nat, t: Nat) -> Real:
    return sum(WS(r, s) * WS(r, t) for r in range(nR))
def ea(p: Nat, s: Nat) -> Real:
    return ex(0, s) if p == 1 else ex(3, s)
def eb(p: Nat, s: Nat) -> Real:
    return ex(1, s) if p == 1 else 0
def ec(p: Nat, s: Nat) -> Real:
    return ex(2, s) if p == 1 else 0
def eS(p: Nat, q: Nat, s: Nat, t: Nat) -> Real:
    return ea(p, s) + eb(p, s) + ea(q, t) + eb(q, t)
def eO(p: Nat, q: Nat, s: Nat, t: Nat) -> Real:
    return ec(p, s) + ec(q, t) + (ea(p, s) + eb(q, t)) * (ea(q, t) + eb(p, s)) / eS(p, q, s, t)
def eU(s: Nat, t: Nat) -> Real:
    return ex(2, s) + (ex(0, s) + ex(0, t)) * ex(1, s) / eS(1, 1, s, t)
def eV(s: Nat, t: Nat) -> Real:
    return ex(2, t) + (ex(0, s) + ex(0, t)) * ex(1, t) / eS(1, 1, s, t)
def eC(q: Nat, s: Nat, t: Nat) -> Real:
    return J2(ex(2, s) + ec(q, t), ex(1, s) + eb(q, t), ex(0, s) + ea(q, t))
def xa(g: Nat, s: Nat, t: Nat) -> Real:
    return ex(2, s) + (ex(0, s) + eb(g, t)) * ex(1, s) / eS(1, g, s, t) if g < 2 else ex(2, s) + ex(0, s) * (ex(1, s) + ex(1, t)) / eS(1, 1, s, t) if g == 2 else ex(1, s) + ex(4, t)
def xb(g: Nat, s: Nat, t: Nat) -> Real:
    return ex(1, s) * ea(g, t) / eS(1, g, s, t) if g < 2 else ex(2, t) + (ex(1, s) + ex(1, t)) * ex(0, t) / eS(1, 1, s, t) if g == 2 else ex(2, s)
def xc(g: Nat, s: Nat, t: Nat) -> Real:
    return ec(g, t) + (ex(0, s) + eb(g, t)) * ea(g, t) / eS(1, g, s, t) if g < 2 else ex(0, s) * ex(0, t) / eS(1, 1, s, t) if g == 2 else ex(0, s)
def x0(g: Nat, s: Nat, t: Nat) -> Real:
    return 2 * ZT(2, 0, s, t) * I1(eS(1, 0, s, t)) if g == 0 else -2 * (ZT(2, 2, s, t) + 2 * ZT(2, 3, s, t) + ZT(3, 3, s, t)) * I1(eS(1, 1, s, t)) if g == 1 else (ZT(3, 3, s, t) + ZP(0, 1, 1, s, t) + ZP(1, 1, 1, s, t)) * I1(eS(1, 1, s, t)) if g == 2 else 2 * (ZP(0, 1, 0, s, t) + ZP(1, 1, 0, s, t))
def x1(g: Nat, s: Nat, t: Nat) -> Real:
    return 2 * ZT(3, 0, s, t) * I1(eS(1, 0, s, t)) if g == 0 else -2 * ZT(3, 2, s, t) * I1(eS(1, 1, s, t)) if g == 1 else (ZP(0, 1, 1, s, t) - ZP(1, 1, 1, s, t) - 2 * ZT(3, 3, s, t)) * I1(eS(1, 1, s, t)) if g == 2 else 2 * (ZP(0, 1, 0, s, t) - ZP(1, 1, 0, s, t))
@table(nX)
def Xa(u: Nat) -> Real:
    return xa(u // nF // nF, u // nF % nF, u % nF) - par(0) / 2
@table(nX)
def Xb(u: Nat) -> Real:
    return xb(u // nF // nF, u // nF % nF, u % nF) - par(0) / 2
@table(nX)
def Xc(u: Nat) -> Real:
    return xc(u // nF // nF, u // nF % nF, u % nF)
@table(nX)
def X0(u: Nat) -> Real:
    return x0(u // nF // nF, u // nF % nF, u % nF)
@table(nX)
def X1(u: Nat) -> Real:
    return x1(u // nF // nF, u // nF % nF, u % nF)
def hsq(u: Nat, v: Nat, w: Real) -> Real:
    return w * (J2(Xa(u) + Xa(v), Xb(u) + Xb(v), Xc(u) + Xc(v)) + J2(Xa(u) + Xb(v), Xb(u) + Xa(v), Xc(u) + Xc(v)))
@table(nX)
def live(u: Nat) -> Nat:
    return 0 if X0(u) == 0 and X1(u) == 0 else 1
def hst(u: Nat, v: Nat) -> Real:
    return 0 if live(u) == 0 or live(v) == 0 else hsq(u, v, X0(u) * X0(v) + X1(u) * X1(v))
def oa(g: Nat, s: Nat, t: Nat) -> Real:
    return eO(0, 0, s, t) if g == 0 else eO(1, 0, s, t) if g == 1 else eO(1, 1, s, t)
def oc(g: Nat, s: Nat, t: Nat) -> Real:
    return (ZT(0, 0, s, t) + 2 * ZT(0, 1, s, t)) * I1(eS(0, 0, s, t)) if g == 0 else -(2 * ZT(2, 1, s, t) + 4 * ZT(3, 1, s, t)) * I1(eS(1, 0, s, t)) if g == 1 else -(ZT(2, 2, s, t) + 4 * ZT(2, 3, s, t) + ZT(3, 3, s, t)) * I1(eS(1, 1, s, t))
@table(nO)
def Oa(u: Nat) -> Real:
    return 1 / (4 * oa(u // nF // nF, u // nF % nF, u % nF))
@table(1, nO)
def Oc(z: Nat, u: Nat) -> Real:
    return -oc(u // nF // nF, u // nF % nF, u % nF) * I1(oa(u // nF // nF, u // nF % nF, u % nF))
def la(g: Nat, s: Nat, t: Nat) -> Real:
    return ex(1, s) * ex(1, t) / eS(1, 1, s, t) + eU(s, t) * eV(s, t) / (eU(s, t) + eV(s, t)) if g == 0 else ex(4, s) + ex(4, t) if g == 1 else ex(5, s) * ex(5, t) / (ex(5, s) + ex(5, t))
def lc(z: Nat, g: Nat, s: Nat, t: Nat) -> Real:
    return (2 * (ZT(2, 2, s, t) + ZT(2, 3, s, t)) + (1 - 2 * real(z)) * ZT(3, 3, s, t)) * I1(eS(1, 1, s, t)) * I1(eU(s, t) + eV(s, t)) if g == 0 else 2 * ZP(z, 0, 0, s, t) if g == 1 else ZS(s, t) * I1(ex(5, s) + ex(5, t))
def va(m: Nat) -> Real:
    return (tg(m) * tg(m) + tg(m) * tg(m + 1) + tg(m + 1) * tg(m + 1)) / 3
def vc(m: Nat) -> Real:
    return om(m) * (tg(m + 1) - tg(m)) / sqrt(pi)
@table(nL)
def La(u: Nat) -> Real:
    return la(u // nF // nF, u // nF % nF, u % nF) if u < nO else va(u - nO) if u - nO < nM else par(0)
@table(2, nL)
def Lc(z: Nat, u: Nat) -> Real:
    return -lc(z, u // nF // nF, u // nF % nF, u % nF) if u < nO else vc(u - nO) if u - nO < nM else -2 * par(1)
def Lg(i: Nat) -> Real:
    return par(3) * (par(4) ** i - 1)
def Og(i: Nat) -> Real:
    return par(5) * (par(6) ** i - 1)
def Lup(x: Real, y: Real) -> Real:
    return 0
def Oup(x: Real, y: Real) -> Real:
    return par(2) - x / 2

# Taylor test, on cell i, that the exponential sum lies above Lup
@table(nT + 1, nL)
def Lt_pw(j: Nat, t: Nat) -> Real:
    return (-La(t)) ** j
def Lt(z: Nat, i: Nat) -> Nat:
    s = Lg(i)
    h = Lg(i + 1) - s
    @table(nL)
    def w(t: Nat) -> Real:
        return Lc(z, t) * exp(-La(t) * s)
    @table(nT)
    def d(j: Nat) -> Real:
        return sum(w(t) * Lt_pw(j, t) for t in range(nL)) * h ** j / factorial(j)
    r = sum(abs(w(t)) * (abs(-La(t) * h) ** nT * exp(abs(-La(t) * h))) for t in range(nL))
    def bad(x: Real, y: Real) -> Nat:
        return 0 if Lup(s + h * x, s + h * y) <= sum(min(d(j) * x ** j, d(j) * y ** j) for j in range(nT)) - r else 1
    return sum(bad(k / nK, (k + 1) / nK) for k in range(nK))

# Taylor test, on cell i, that the exponential sum lies above Oup
@table(nT + 1, nO)
def Ot_pw(j: Nat, t: Nat) -> Real:
    return (-Oa(t)) ** j
def Ot(z: Nat, i: Nat) -> Nat:
    s = Og(i)
    h = Og(i + 1) - s
    @table(nO)
    def w(t: Nat) -> Real:
        return Oc(z, t) * exp(-Oa(t) * s)
    @table(nT)
    def d(j: Nat) -> Real:
        return sum(w(t) * Ot_pw(j, t) for t in range(nO)) * h ** j / factorial(j)
    r = sum(abs(w(t)) * (abs(-Oa(t) * h) ** nT * exp(abs(-Oa(t) * h))) for t in range(nO))
    def bad(x: Real, y: Real) -> Nat:
        return 0 if Oup(s + h * x, s + h * y) <= sum(min(d(j) * x ** j, d(j) * y ** j) for j in range(nT)) - r else 1
    return sum(bad(k / nK, (k + 1) / nK) for k in range(nK))

assert 0 < nG and 0 < nK and 0 <= par(1) and 0 < tg(0)
assert all(0.000001 <= ex(0, s) and 0.000001 <= ex(1, s) and 0 <= ex(2, s) for s in range(nF))
assert all(0.000001 <= ex(3, s) and 0.000001 <= ex(5, s) for s in range(nF))
assert all(tg(m) < tg(m + 1) and 0 <= om(m) and om(m) <= 1 for m in range(nM))
assert tg(0) / 2 + sum((1 - om(m)) * (tg(m + 1) - tg(m)) / 2 + om(m) * (rho * I1(1) / 4) * (1 / tg(m) ** 2 - 1 / tg(m + 1) ** 2) for m in range(nM)) + rho * I1(1) / 4 / tg(nM) ** 2 < sqrt(pi) / 2 * par(7)
lower = par(2) - par(7) - sum(2 * (ZT(1, 1, s, t) * (1 / rho * I1(ex(3, s) + ex(3, t))) + (2 * ZT(2, 1, s, t) + ZT(3, 1, s, t)) * eC(0, s, t) + (ZT(2, 2, s, t) + ZT(2, 3, s, t) + ZT(3, 3, s, t)) * eC(1, s, t)) + ZS(s, t) * (I1(ex(5, s) + ex(5, t)) - rho * I1(ex(5, s)) * I1(ex(5, t))) for s in range(nF) for t in range(nF))
shown = show(lower)
assert all(0 < oa(u // nF // nF, u // nF % nF, u % nF) for u in range(nO))
assert all(Og(i) < Og(i + 1) and Ot(0, i) == 0 for i in range(nG))
assert par(2) - Og(nG) / 2 <= sum((Oc(0, t) if Oa(t) < 0 else min(Oc(0, t), 0)) * exp(-Oa(t) * Og(nG)) for t in range(nO))
assert all(Lg(i) < Lg(i + 1) and Lt(z, i) == 0 for z in range(2) for i in range(nG))
assert all(all(0.001 <= La(t) or 0 <= Lc(z, t) for t in range(nL)) and 0 <= sum((Lc(z, t) if La(t) < 0.001 else min(Lc(z, t), 0)) * exp(-La(t) * Lg(nG)) for t in range(nL)) for z in range(2))
assert show(sum(hst(u, u) + 2 * sum(hst(u, v) for v in range(u)) for u in range(nX))) <= 4 * par(1) ** 2
assert all(0 < Xb(u) + Xc(u) and 0 < Xa(u) * Xb(u) + (Xa(u) + Xb(u)) * Xc(u) for u in range(nX))

# ---------- Upper bound (lengths in units of 1/kF) ----------
def lv(k: Nat) -> Nat: ...
def cnt(k: Nat, t: Nat, j: Nat) -> Nat: ...
def ix(k: Nat, t: Nat, j: Nat) -> Nat: ...
def usz(i: Nat) -> Nat: ...
def pd(i: Nat) -> Real: ...
def uc(j: Nat) -> Real: ...
def ua(j: Nat) -> Real: ...
def kc(z: Nat, j: Nat) -> Real: ...
def ka(j: Nat) -> Real: ...
def pc(z: Nat, j: Nat) -> Real: ...
def pe(j: Nat) -> Real: ...
def LB(j: Nat, c: Nat) -> Real: ...
nJ = usz(0)
nKm = usz(1)
nPm = usz(2)
nC = usz(3)
nS = usz(4)
nA = usz(5)
nB = usz(6)
nH = usz(7)
nV = usz(8)
W0 = 4 * pi / 3
RS = 1 / (6 * pi ** 2)
KF = pi / (6.448 * exp(log(pi / 3) / 3))
VV = 4 * pi * RS * KF
AL = 1 / (4 * real(1000) ** 2)
BE = real(10) ** 28 / 4
@table(11)
def pu(i: Nat) -> Real:
    return sqrt(2 * pd(0) - pd(0) ** 2) if i == 1 else 2 * (1 + 1 / real(10) ** 7) * KF ** 2 if i == 10 else pd(i) if i < 10 else 1
@table(nJ)
def uC(j: Nat) -> Real:
    return uc(j) * (RS * I1(ua(j)))
@table(nJ)
def uA(j: Nat) -> Real:
    return 1 / (4 * ua(j))
def uh(s: Real) -> Real:
    return sum(uC(j) * exp(-uA(j) * s) for j in range(nJ))
def Sf(r: Real) -> Real:
    return 0.75 * min(r, 2) - min(r, 2) ** 3 / 16
def Kg(i: Nat) -> Real:
    return pd(12) * (pd(13) ** i - 1)
def Pg(i: Nat) -> Real:
    return pd(14) * (pd(15) ** i - 1)
def Kup(x: Real, y: Real) -> Real:
    return uh(x) ** 2 * Sf(sqrt(y))
def PU(x: Real, y: Real) -> Real:
    return 1 if x < 0.001 else 9 * min(1 + sqrt(y), abs(sin(sqrt(x)) - sqrt(x) * cos(sqrt(x))) + sqrt(y) * min(1, sqrt(y)) * (sqrt(y) - sqrt(x))) ** 2 / x ** 3

# Taylor test, on cell i, that the exponential sum lies above Kup
@table(nT + 1, nKm)
def Kt_pw(j: Nat, t: Nat) -> Real:
    return (-ka(t)) ** j
def Kt(z: Nat, i: Nat) -> Nat:
    s = Kg(i)
    h = Kg(i + 1) - s
    @table(nKm)
    def w(t: Nat) -> Real:
        return kc(z, t) * exp(-ka(t) * s)
    @table(nT)
    def d(j: Nat) -> Real:
        return sum(w(t) * Kt_pw(j, t) for t in range(nKm)) * h ** j / factorial(j)
    r = sum(abs(w(t)) * (abs(-ka(t) * h) ** nT * exp(abs(-ka(t) * h))) for t in range(nKm))
    def bad(x: Real, y: Real) -> Nat:
        return 0 if Kup(s + h * x, s + h * y) <= sum(min(d(j) * x ** j, d(j) * y ** j) for j in range(nT)) - r else 1
    return sum(bad(k / nB, (k + 1) / nB) for k in range(nB))

# Taylor test, on cell i, that the exponential sum lies above PU
@table(nT + 1, nPm)
def Pt_pw(j: Nat, t: Nat) -> Real:
    return (-pe(t)) ** j
def Pt(z: Nat, i: Nat) -> Nat:
    s = Pg(i)
    h = Pg(i + 1) - s
    @table(nPm)
    def w(t: Nat) -> Real:
        return pc(z, t) * exp(-pe(t) * s)
    @table(nT)
    def d(j: Nat) -> Real:
        return sum(w(t) * Pt_pw(j, t) for t in range(nPm)) * h ** j / factorial(j)
    r = sum(abs(w(t)) * (abs(-pe(t) * h) ** nT * exp(abs(-pe(t) * h))) for t in range(nPm))
    def bad(x: Real, y: Real) -> Nat:
        return 0 if PU(s + h * x, s + h * y) <= sum(min(d(j) * x ** j, d(j) * y ** j) for j in range(nT)) - r else 1
    return sum(bad(k / nB, (k + 1) / nB) for k in range(nB))

# Multinomial coefficients of the k-th power of a sum of 4 nJ Gaussians
@table(7, lv(6))
def mult(k: Nat, t: Nat) -> Nat:
    return 1 if k == 0 else 0 if lv(k) <= t else sum(mult(k - 1, s) if ix(k - 1, s, j) == t else 0 for s in range(lv(k - 1)) for j in range(nJ * 4))
sg = sum(kc(0, j) * I1(ka(j)) for j in range(nKm)) / W0
CH = 128 * uh(0)
def sc(j: Nat) -> Real:
    return uc(j // 4) * (-1 if j % 4 == 1 or j % 4 == 2 else 1)
def sa(j: Nat, c: Nat) -> Real:
    return ua(j // 4) if j % 4 == c else 0
@table(2, lv(6), 4)
def hA(z: Nat, t: Nat, c: Nat) -> Real:
    return sum(cnt(2 * z + 4, t, j) * sa(j, c) for j in range(nJ * 4))
def hS(z: Nat, t: Nat) -> Real:
    return hA(z, t, 0) + hA(z, t, 1) + hA(z, t, 2) + hA(z, t, 3)
def hC(z: Nat, t: Nat) -> Real:
    return (hA(z, t, 1) + hA(z, t, 3)) * (hA(z, t, 2) + hA(z, t, 3)) / hS(z, t) - hA(z, t, 3)
def hB(z: Nat, t: Nat, c: Nat) -> Real:
    return hA(z, t, c) + hA(z, t, 3) - (hA(z, t, c) + hA(z, t, 3)) ** 2 / hS(z, t) - hC(z, t)
@table(2, lv(6))
def hW(z: Nat, t: Nat) -> Real:
    return mult(2 * z + 4, t) * prod(sc(j) ** cnt(2 * z + 4, t, j) for j in range(nJ * 4))
@table(2, lv(6), nPm)
def jw(z: Nat, t: Nat, i: Nat) -> Real:
    return RS * hW(z, t) * I1(hS(z, t)) * pc(0, i) * I1(hB(z, t, 2) + pe(i) + hC(z, t))
@table(2, lv(6), nPm)
def ja(z: Nat, t: Nat, i: Nat) -> Real:
    return hB(z, t, 1) + (hB(z, t, 2) + pe(i)) * hC(z, t) / (hB(z, t, 2) + pe(i) + hC(z, t))
def Ps(a: Real) -> Real:
    return 24 * I1(a) * (boys(1, 1 / a) - 3 / 4 * a ** 2 + a ** 3 / 2 + (a / 2 + a ** 2 / 4 - a ** 3 / 2) * exp(-(1 / a)))
def Phi(z: Nat, a: Real) -> Real:
    return RS * sum(jw(z, t, i) * Ps(a + ja(z, t, i)) for t in range(lv(2 * z + 4)) for i in range(nPm)) + CH / real(10) ** 8 * Ps(a)
@table(nKm + 1)
def bc(j: Nat) -> Real:
    return -(2 / W0) * (kc(0, j) * I1(ka(j))) if j < nKm else 2 * sg
@table(nKm + 1)
def ba(j: Nat) -> Real:
    return 1 / (4 * ka(j)) if j < nKm else 0
@table(nA + 1)
def an(i: Nat) -> Real:
    return 3 * (i / nA) + 9 * (i / nA) ** 16 + 48 * (i / nA) ** 200
@table(nB + 1)
def tn(l: Nat) -> Real:
    return 1 - 2 * (max(0, 1 - l / nB)) ** 2
def qn(n: Nat, i: Nat) -> Real:
    return min(100000 * (i / n) ** 3, 3 * (i / n) + 17 * (i / n) ** 16 + 40000 * (i / n) ** 600)
def Vu(r: Real) -> Real:
    return VV / max(r ** 2, 1 / BE) * exp(-AL * r ** 2)
def Vl(x: Real, y: Real) -> Real:
    return max(0, VV * (exp(-AL * y ** 2) - exp(-BE * x ** 2)) / y ** 2)
def PH(j: Nat, u: Real, v: Real, a: Real, b: Real, t: Real, d: Real) -> Real:
    return v * t if j == 0 else v * t * t if j == 1 else v * t * ((d + t) * 0.5) if j == 2 else v * t * (v * t) * (u * a * b)
def T3(a: Real, b: Real, c: Real, x: Real, y: Real, z: Real) -> Real:
    return max(0, min(min(a, min(b, c)), min(a + b - z, min(a + c - y, b + c - x))))
@table(nA + 1)
def Sa(i: Nat) -> Real:
    return Sf(an(i))
@table(nA)
def Ua(i: Nat) -> Real:
    return uh(an(i) ** 2)
def Eo(x: Real, y: Real) -> Real:
    return max(abs(1 - 2 * pu(1) * x), abs(1 - 2 * pu(1) * y))
def Ey(s: Real) -> Real:
    return sqrt(6 * pu(8) ** 2 + 6 * s * pu(9))
def Ec(o: Real, s: Real, u: Real, V: Real) -> Real:
    return s ** 2 * (V * (o * sqrt(4 * pu(0))) + u * Ey(s)) * (1 / max(pu(3), pu(2) - 8 * pu(0) * (V * s)))
def EA(o: Real, s: Real, u: Real, V: Real, L0: Real, L1: Real, L3: Real) -> Real:
    return (2 * pu(1) * s * u) ** 2 * s + 2 * o * pu(0) * L1 + 2 * pu(0) ** 2 * (s * L0 ** 2 + 4 * L3) + Ec(o, s, u, V) * (o * sqrt(4 * pu(0)))
def EB(o: Real, s: Real, u: Real, V: Real, w: Real, L0: Real, L2: Real) -> Real:
    return 2 * pu(1) * (pu(6) + pu(5) * (2 * s)) * (L2 + 2 * (1 - pu(0)) * s * L0) + Ec(o, s, u, V) * Ey(s) + pu(10) * s * w
def EP(o: Real, s: Real, u: Real, V: Real, w: Real, L0: Real, L1: Real, L2: Real, L3: Real) -> Real:
    return V * EA(o, s, u, V, L0, L1, L3) + u * EB(o, s, u, V, w, L0, L2)
def ED(s: Real, t: Real, u: Real, V: Real, x: Real) -> Real:
    return V * (4 * pu(1) * s ** 2 * u + 2 * (1 - t)) + u * (u * s * pu(1) ** 2 * (4 * (0.999 * VV) * x))
def EE(c: Nat, x: Real, y: Real) -> Real:
    return EP(Eo(Sf(x) * uh(y ** 2), Sf(y) * uh(x ** 2)), Sf(y), uh(x ** 2), Vu(x), uh(x ** 2) * y ** 2, LB(0, c), LB(1, c), LB(2, c), LB(3, c)) + max(0, 8 * pu(0) * (Vu(x) * Sf(y)) + pu(3) - pu(2)) * pu(4) + (y ** 2 if x < 1 else 0) * pu(10) - ED(Sf(x), Sf(y), uh(y ** 2), Vl(x, y), max(0, 0.39 * Sf(x) ** 2 - 0.0729 * y ** 2))
def vf(k: Nat, V: Real) -> Real:
    return max(0, V - pu(5)) if k == 6 else max(0, V - pu(7)) if k == 8 else min(V, pu(7)) ** 2
def VI(k: Nat) -> Real:
    return sum(vf(k, Vu(qn(nV, i))) * (qn(nV, i + 1) ** 3 - qn(nV, i) ** 3) for i in range(nV)) + pd(16) * I1(AL / 2) / W0

# Checks the four triangle integrals for all momenta between x and y
def lamt(c: Nat, x: Real, y: Real) -> Nat:
    sx = Sf(x)
    sy = Sf(y)
    @table(nA)
    def d1(i: Nat) -> Real:
        return max(0, max(an(i) - y, x - an(i + 1))) ** 2
    @table(nA)
    def d2(i: Nat) -> Real:
        return max(an(i + 1) - x, y - an(i)) ** 2
    @table(nB)
    def e1(l: Nat) -> Real:
        return 2 * x * (1 - tn(l + 1))
    @table(nB)
    def e2(l: Nat) -> Real:
        return 2 * y * (1 - tn(l))
    @table(nA, nB)
    def v(i: Nat, l: Nat) -> Real:
        return uh(d1(i) + an(i) * e1(l))
    @table(nA, nB)
    def sb(i: Nat, l: Nat) -> Real:
        return Sf(sqrt(d2(i) + an(i + 1) * e2(l)))
    @table(nA, nB)
    def t(i: Nat, l: Nat) -> Real:
        return T3(Sa(i + 1), sb(i, l), sy, Sa(i), Sf(sqrt(d1(i) + an(i) * e1(l))), sx)
    return sum(0 if sum((an(i + 1) ** 3 - an(i) ** 3) / 2 * sum((tn(l + 1) - tn(l)) * abs(Ua(i) * PH(j, Ua(i), v(i, l), Sa(i + 1), sb(i, l), t(i, l), max(0, Sa(i + 1) + sb(i, l) - sx))) for l in range(nB)) for i in range(nA)) + pd(17) * 8000 * I1(pd(11)) / W0 <= LB(j, c) else 1 for j in range(4))
CT = abs(EP(Eo(0, pd(16)), 1, pd(16), pd(16), 20 / pd(11), 8000, 8000, 8000, 8000))
u5 = RS * sum(uc(a) * sum(uc(b) * sum(uc(c) * sum(uc(d) * sum(uc(e) * I1(ua(a) + ua(b) + ua(c) + ua(d) + ua(e)) for e in range(nJ)) for d in range(nJ)) for c in range(nJ)) for b in range(nJ)) for a in range(nJ))
eta = 1 / real(10) ** 25
assert 0 < nC and 0 < nS and 0 < nA and 0 < nB and 0 < nH and 0 < nV
assert all(0 < pu(i) for i in range(11)) and pd(0) <= 1 and pu(3) <= pu(2) and pu(4) <= 100 and pu(7) <= 1
assert all(0 < uc(j) and eta < ua(j) and 2 * pd(11) <= uA(j) for j in range(nJ)) and AL <= pd(11) and uh(0) <= 20 and sum(uc(j) for j in range(nJ)) < 1
assert all(Kg(i) < Kg(i + 1) and Kt(0, i) == 0 for i in range(nH)) and all(0 < ka(t) and (4 * pd(11) <= ka(t) or 0 <= kc(0, t)) for t in range(nKm)) and 400 * exp(-(4 * pd(11)) * Kg(nH)) <= sum((kc(0, t) if ka(t) < 4 * pd(11) else min(kc(0, t), 0)) * exp(-ka(t) * Kg(nH)) for t in range(nKm))
assert all(Pg(i) < Pg(i + 1) and Pt(0, i) == 0 for i in range(nH)) and all(eta < pe(t) and (pd(18) <= pe(t) or 0 <= pc(0, t)) for t in range(nPm)) and real(10) ** 18 <= Pg(nH) and 0 <= sum((pc(0, t) if pe(t) < pd(18) else min(pc(0, t), 0)) * exp(-pe(t) * Pg(nH)) for t in range(nPm))
assert lv(0) == 1 and all(cnt(0, 0, j) == 0 for j in range(nJ * 4)) and all(ix(k, t, j) < lv(k + 1) and all(cnt(k + 1, ix(k, t, j), l) == cnt(k, t, l) + (1 if l == j else 0) for l in range(nJ * 4)) for k in range(6) for t in range(lv(k)) for j in range(nJ * 4))
assert all(0 < hS(z, t) and all(0 < hB(z, t, 2) + pe(i) + hC(z, t) and -eta < ja(z, t, i) for i in range(nPm)) for z in range(2) for t in range(lv(2 * z + 4)))
assert 20 * exp(-pd(11) * an(nA) ** 2) <= pd(17) and 20 * exp(-(AL / 2) * real(40000) ** 2) <= pd(16) and VV <= 1 and 8 * pu(0) * pd(16) + pu(3) <= pu(2)
assert show(VI(6)) < pu(6) and show(VI(8)) < pu(8) and show(VI(9)) < pu(9)
assert show(RS * (1.0002 * (1 / 2 * Phi(1, 1000 * eta) + 7.5 * sum(bc(j) * Phi(0, 1000 * eta + ba(j)) for j in range(nKm + 1)) + 15 * sum(bc(j) * sum(bc(k) * sum(bc(l) * Ps(1000 * eta + ba(j) + ba(k) + ba(l)) for l in range(nKm + 1)) for k in range(nKm + 1)) for j in range(nKm + 1)))) + (CH / 2 + 7.5 * (CH * (4 * sg)) + 15 * (4 * sg) ** 3) / real(10) ** 8) < pd(21)
assert show(sg) < pd(19) and show(u5) < pd(20) and show(1.5 * uh(0) * ((2 * uh(0) + 0.5) * (pd(19) / 4 + 2 * pd(21)) + pd(21) + (pd(19) + 3 * pd(19) ** 2) / 2 + 2 * pd(20))) <= pu(4)
assert show(sum(EE(i // nS, qn(nC * nS, i), qn(nC * nS, i + 1)) * (qn(nC * nS, i + 1) ** 3 - qn(nC * nS, i) ** 3) for i in range(nC * nS)) + CT * I1(AL / 2) / W0) < pd(22)
assert all(lamt(c, qn(nC * nS, c * nS), qn(nC * nS, c * nS + nS)) == 0 for c in range(nC))
upper4 = show(pd(22) + pu(2) * (pd(21) / 36) + 2 / sqrt(pi) * ((real(10) ** 9 + 72 * rho) * (KF / real(10) ** 14) + 38 * rho * I1(1) * (1 / (KF * 1000) ** 2)) + 1 / real(10) ** 7)
assert -0.0937715 <= lower and upper4 < 4 * -0.0595968
```

The certificate's arrays, by value or by size: sizes = [120, 282, 2394, 2000, 500, 16]; par: 8; ex: 6 × 120; WT: 282 × 4 × 120; WP: 2 × 282 × 2 × 120; WS: 282 × 120; tg: 2395; om: 2394; lv = [1, 16, 136, 816, 3876, 15504, 54264]; cnt: 7 × 54264 × 16; ix: 6 × 15504 × 16; usz = [4, 20, 45, 700, 2600, 600, 200, 12000, 2000000]; pd: 23; uc = [0.03599982884491846, 0.1412206468559552, 0.32586666424015787, 0.16445704876510261]; ua = [0.009205509438847176, 0.06698414287278985, 0.3542668582549558, 2.7733999347027867]; kc: 1 × 20; ka: 20; pc: 1 × 45; pe: 45; LB: 4 × 700.

The calls to `show` printed:

```text
[-0.09377144044704040970399084 +/- 3.94e-27]
[1.257115927979838339701528e-12 +/- 2.08e-24]
[0.2215494351611009996536052 +/- 3.03e-26]
[0.1360182741564595413599977 +/- 4.06e-26]
[0.06203829256910111402182997 +/- 2.63e-27]
[0.005634175376043189586056586 +/- 1.42e-26]
[0.05072337106183026840259780 +/- 1.11e-27]
[0.003571542353021516789584316 +/- 3.64e-29]
[2.003571333231937655770137 +/- 1.77e-25]
[-0.2439705689289802797415713 +/- 2.63e-26]
[-0.2383874822608911577314239 +/- 3.19e-26]
```

## Proof

Comments that start with `-->` or `/->` are Lean's own output: what is new in the first goal and its hypotheses before the next tactic, apart from very long entries. In them, … is a subterm that hasn't changed since that goal or hypothesis was last shown.

```lean
/-
Lower bound (LB1-LB6): a sum of squares of Gaussian operators, whose three-body terms cancel by the Pauli principle.
Upper bound (U1-U11, G1): the spin-down Fermi sea gets a phase that depends on the spin-up positions, then a fixed rotation.
-/
set_option maxHeartbeats 2000000
set_option synthInstance.maxSize 2000
set_option synthInstance.maxHeartbeats 200000
set_option autoImplicit false

-- Base
noncomputable section
namespace J
open MeasureTheory Finset Function Filter Topology
open scoped Real ComplexConjugate
def G (a : ℝ) (x : Space) : ℝ := Real.exp (-a * ‖x‖ ^ 2)
def II (a : ℝ) : ℝ := π / a * √(π / a)
def I2 (a b c : ℝ) : ℝ := π ^ 3 / ((a * b + (a + b) * c) * √(a * b + (a + b) * c))
lemma G_pos (a x) : 0 < G a x := Real.exp_pos _
lemma G_nn (a x) : 0 ≤ G a x := (G_pos a x).le
open Lean Meta Qq Mathlib.Meta.Positivity in
@[positivity G _ _] meta def evalG : PositivityExt where eval {u α} _ pα? e :=
  match pα? with | none => pure .none | some _ => do
  match u, α, e with
  | 0, ~q(ℝ), ~q(G $a $x) => assertInstancesCommute; pure (.positive q(G_pos $a $x))
  | _, _, _ => throwError "no"
@[simp] lemma G_abs (a x) : |G a x| = G a x := abs_of_pos (G_pos a x)
@[simp] lemma G_zero (x) : G 0 x = 1 := by simp [G]
@[simp] lemma G_zero' (a) : G a 0 = 1 := by simp [G]
@[simp] lemma G_neg (a x) : G a (-x) = G a x := by simp [G]
lemma G_comm (a x y) : G a (x - y) = G a (y - x) := by simp [G, norm_sub_rev]
lemma G_add (a b x) : G (a + b) x = G a x * G b x := by simp only [G, ← Real.exp_add]; ring_nf
lemma G_mono {a b} (h : a ≤ b) (x) : G b x ≤ G a x := by unfold G; gcongr
lemma G_le {a} (h : 0 ≤ a) (x) : G a x ≤ 1 := by simpa using G_mono h x
@[fun_prop] lemma G_cont : Continuous fun p : ℝ × Space => G p.1 p.2 := by unfold G; fun_prop
@[fun_prop] lemma G_meas : Measurable fun p : ℝ × Space => G p.1 p.2 := G_cont.measurable
lemma II_pos {a} (h : 0 < a) : 0 < II a := by unfold II; positivity
lemma int_G {a} (h : 0 < a) : ∫ x, G a x = II a := by
  unfold G II
  rw [GaussianFourier.integral_rexp_neg_mul_sq_norm h, Real.sqrt_eq_rpow, ← Real.rpow_one_add' (by positivity)] <;> norm_num
lemma nsq (x : Space) : ‖x‖ ^ 2 = x 0 ^ 2 + x 1 ^ 2 + x 2 ^ 2 := by
  simp [EuclideanSpace.norm_sq_eq, Fin.sum_univ_three]
lemma inn (x y : Space) : inner ℝ x y = x 0 * y 0 + x 1 * y 1 + x 2 * y 2 := by
  simp [PiLp.inner_apply, Fin.sum_univ_three, mul_comm]

/-- `f` is integrable, with integral `v`. -/
structure HI {α 𝕜 : Type} [MeasureSpace α] [RCLike 𝕜] (f : α → 𝕜) (v : 𝕜) : Prop where
  i : Integrable f
  e : ∫ x, f x = v
namespace HI
variable {α β ι 𝕜 : Type} [MeasureSpace α] [MeasureSpace β] [RCLike 𝕜] {f g : α → 𝕜} {v w : 𝕜}
lemma of (h : Integrable f) : HI f (∫ x, f x) := ⟨h, rfl⟩
lemma add (h : HI f v) (k : HI g w) : HI (fun x => f x + g x) (v + w) :=
  ⟨h.i.add k.i, by rw [integral_add h.i k.i, h.e, k.e]⟩
lemma sub (h : HI f v) (k : HI g w) : HI (fun x => f x - g x) (v - w) :=
  ⟨h.i.sub k.i, by rw [integral_sub h.i k.i, h.e, k.e]⟩
lemma mul (h : HI f v) (c : 𝕜) : HI (fun x => c * f x) (c * v) :=
  ⟨h.i.const_mul c, by rw [integral_const_mul, h.e]⟩
lemma sum {s : Finset ι} {f : ι → α → 𝕜} {v : ι → 𝕜} (h : ∀ i ∈ s, HI (f i) (v i)) :
    HI (fun x => ∑ i ∈ s, f i x) (∑ i ∈ s, v i) := …  -- left out, as it's much like another proof
lemma cg (h : HI f v) (k : ∀ x, f x = g x) (l : v = w) : HI g w := by rwa [← funext k, ← l]
lemma le {f g : α → ℝ} {v w} (h : HI f v) (k : HI g w) (l : ∀ x, f x ≤ g x) : v ≤ w :=
  h.e ▸ k.e ▸ integral_mono h.i k.i l
lemma nn {f : α → ℝ} {v} (h : HI f v) (l : ∀ x, 0 ≤ f x) : 0 ≤ v := h.e ▸ integral_nonneg l
lemma uniq (h : HI f v) (k : HI g w) (l : ∀ x, f x = g x) : v = w := (h.cg l rfl).e.symm.trans k.e
lemma comp (h : HI f v) {T : β → α} (m : MeasurePreserving T) : HI (fun x => f (T x)) v := …  -- left out, as it's much like another proof
lemma re {f : α → ℂ} {v} (h : HI f v) : HI (fun x => (f x).re) v.re :=
  ⟨h.i.re, h.e ▸ integral_re h.i⟩
lemma cx {f : α → ℝ} {v : ℝ} (h : HI f v) : HI (fun x => (f x : ℂ)) v :=
  ⟨h.i.ofReal, h.e ▸ integral_ofReal⟩
variable [SFinite (volume : Measure α)] [SFinite (volume : Measure β)]
lemma fst {f : α × β → 𝕜} (h : HI f v) : HI (fun x => ∫ y, f (x, y)) v :=
  ⟨h.i.integral_prod_left, (integral_prod _ h.i).symm.trans h.e⟩
lemma swap {f : α × β → 𝕜} (h : HI f v) : HI (fun p : β × α => f (p.2, p.1)) v :=
  h.comp Measure.measurePreserving_swap
lemma fib {k : α × β → ℝ} {g m : α → ℝ} {v} (h : HI (fun x => m x * g x) v)
    (hm : Measurable fun p => k p * g p.1) (h0 : ∀ p, 0 ≤ k p) (hk : ∀ x, HI (fun y => k (x, y)) (m x)) :
    HI (fun p => k p * g p.1) v := by
  have : Integrable (fun p => k p * g p.1) := by
    refine (integrable_prod_iff hm.aestronglyMeasurable).2 ⟨.of_forall fun x => (hk x).i.mul_const (g x), ?_⟩
    --> ⊢ Integrable (fun x => ∫ (y : β), ‖k (x, y) * g (x, y).1‖) volume
    convert h.i.norm using 2 with x
    --> x : α  ⊢ ∫ (y : β), ‖k (x, y) * g (x, y).1‖ = ‖m x * g x‖
    simp [abs_of_nonneg (h0 _), integral_mul_const, (hk x).e, abs_of_nonneg ((hk x).nn fun _ => h0 _)]
  exact ⟨this, (of this).fst.uniq h fun x => by simp [integral_mul_const, (hk x).e]⟩
end HI
lemma hi_G {a} (h : 0 < a) : HI (G a) (II a) :=
  ⟨.of_integral_ne_zero (by rw [int_G h]; exact (II_pos h).ne'), int_G h⟩
lemma hi_G' {a} (h : 0 < a) (x) : HI (fun z => G a (x - z)) (II a) :=
  (hi_G h).comp (Measure.measurePreserving_sub_left _ x)
macro "gs" : tactic => `(tactic| (simp only [G, ← Real.exp_add]; congr 1; simp only [nsq, PiLp.sub_apply, PiLp.add_apply, PiLp.smul_apply, PiLp.neg_apply, PiLp.zero_apply, smul_eq_mul]; (try field_simp); try ring))
lemma star3 {a b c} (h : 0 < a + b + c) (x y w) : HI (fun z => G a (x - z) * G b (y - z) * G c (w - z))
    (G (a * b / (a + b + c)) (x - y) * G (a * c / (a + b + c)) (x - w) * G (b * c / (a + b + c)) (y - w) * II (a + b + c)) :=
  ((hi_G' h ((a + b + c)⁻¹ • (a • x + b • y + c • w))).mul _).cg (fun z => by gs) rfl
lemma star2 {a b} (h : 0 < a + b) (x y) : HI (fun z => G a (x - z) * G b (y - z))
    (G (a * b / (a + b)) (x - y) * II (a + b)) := by
  simpa using star3 (a := a) (b := b) (c := 0) (by simpa) x y 0
structure Tr where
  a : ℝ
  b : ℝ
  c : ℝ
def Tr.k (e : Tr) (u v : Space) : ℝ := G e.a u * G e.b v * G e.c (u - v)
def Tr.PD (e : Tr) : Prop := 0 < e.b + e.c ∧ 0 < e.a * e.b + (e.a + e.b) * e.c
lemma Tr.PD.hi {e : Tr} (h : e.PD) : HI (fun p : Space × Space => e.k p.1 p.2) (I2 e.a e.b e.c) := by
  obtain ⟨a, b, c⟩ := e
  --> a b c : ℝ;  h : { a := a, b := b, c := c }.PD
  --> ⊢ HI (fun p => { a := a, b := b, c := c }.k p.1 p.2) (I2 { a := a, b := b, c := c }.a { a := a, b := b, c := c }.b { a := a, b := b, c := c }.c)
  obtain ⟨h1, h2⟩ := h
  --> h1 : 0 < { a := a, b := b, c := c }.b + { a := a, b := b, c := c }.c
  --> h2 : 0 < { a := a, b := b, c := c }.a * { a := a, b := b, c := c }.b + ({ a := a, b := b, c := c }.a + { a := a, b := b, c := c }.b) * { a := a, b := b, c := c }.c
  dsimp only [Tr.k] at *
  --> h1 : 0 < b + c;  h2 : 0 < a * b + (a + b) * c
  --> ⊢ HI (fun p => G a p.1 * G b p.2 * G c (p.1 - p.2)) (I2 a b c)
  have e : a + b * c / (b + c) = (a * b + (a + b) * c) / (b + c) := by field_simp; /-> ⊢ a * (b + c) + b * c = a * b + c * (a + b) -/ ring
  refine (HI.fib (k := fun p => G b (0 - p.2) * G c (p.1 - p.2)) (g := G a) ?_ (by fun_prop) (fun _ => by positivity)
    (fun x => star2 h1 0 x)).cg (fun p => by simp; ring) rfl
  --> ⊢ HI (fun x => G (b * c / (b + c)) (0 - x) * II (b + c) * G a x) (I2 a b c)
  refine ((hi_G (div_pos h2 h1)).mul (II (b + c))).cg (fun x => by simp [← e, G_add]; ring) ?_
  --> ⊢ II (b + c) * II ((a * b + (a + b) * c) / (b + c)) = I2 a b c
  simp only [II, I2, Real.sqrt_div Real.pi_pos.le, Real.sqrt_div h2.le]
  --> ⊢ π / (b + c) * (√π / √(b + c)) * (π / ((a * b + (a + b) * c) / (b + c)) * (√π / (√(a * b + (a + b) * c) / √(b + c)))) = π ^ 3 / ((a * b + (a + b) * c) * √(a * b + (a + b) * c))
  generalize a * b + (a + b) * c = D at *
  --> D : ℝ;  h2 : 0 < D;  e : a + b * c / (b + c) = D / (b + c)
  --> ⊢ π / (b + c) * (√π / √(b + c)) * (π / (D / (b + c)) * (√π / (√D / √(b + c)))) = π ^ 3 / (D * √D)
  field_simp
  --> ⊢ √π ^ 2 = π
  exact Real.sq_sqrt Real.pi_pos.le
lemma inv_norm (x : Space) : 1 / ‖x‖ = 2 / √π * ∫ t in Set.Ioi (0 : ℝ), G (t ^ 2) x := by
  have this (t : ℝ) : G (t ^ 2) x = Real.exp (-‖x‖ ^ 2 * t ^ 2) := by unfold G; /-> ⊢ rexp (-t ^ 2 * ‖x‖ ^ 2) = rexp (-‖x‖ ^ 2 * t ^ 2) -/ ring_nf
  simp only [this, integral_gaussian_Ioi, Real.sqrt_div Real.pi_pos.le, Real.sqrt_sq (norm_nonneg x)]
  --> ⊢ 1 / ‖x‖ = 2 / √π * (√π / ‖x‖ / 2)
  field_simp
lemma G_int_t {x : Space} (h : x ≠ 0) : Integrable fun t : ℝ => G (t ^ 2) x := by
  convert integrable_exp_neg_mul_sq (b := ‖x‖ ^ 2) (by positivity) using 2
  --> x✝ : ℝ  ⊢ G (x✝ ^ 2) x = rexp (-‖x‖ ^ 2 * x✝ ^ 2)
  unfold G; /-> ⊢ rexp (-x✝ ^ 2 * ‖x‖ ^ 2) = rexp (-‖x‖ ^ 2 * x✝ ^ 2) -/ ring_nf
lemma inv_loc : LocallyIntegrable fun x : Space => 1 / ‖x‖ :=
  locallyIntegrable_of_norm_le_rpow (C := 1) (α := 1) (by simp) (by simp) (.of_forall fun x => by simp [Real.rpow_neg_one])
    (Measurable.aestronglyMeasurable (by fun_prop))
def sing : Space → ℝ := (Metric.closedBall 0 1).indicator fun x => 1 / ‖x‖
lemma sing_int : Integrable sing :=
  (inv_loc.integrableOn_isCompact (isCompact_closedBall 0 1)).integrable_indicator measurableSet_closedBall
lemma sing_nn (x) : 0 ≤ sing x := Set.indicator_nonneg (fun _ _ => by positivity) _
lemma le_sing (x : Space) : 1 / ‖x‖ ≤ sing x + 1 := by
  by_cases h : ‖x‖ ≤ 1 <;> simp [sing, h]
  --> h : ¬‖x‖ ≤ 1  ⊢ ‖x‖⁻¹ ≤ 1
  exact inv_le_one_of_one_le₀ (by linarith)
lemma pot_bd {f : Space → ℝ} (hf : Integrable f) {C} (h : ∀ x, |f x| ≤ C) (x : Space) {r : ℝ} (hr : 0 < r) :
    Integrable (fun y => 1 / ‖x - y‖ * f y) ∧ ∫ y, ‖1 / ‖x - y‖ * f y‖ ≤ C * (∫ y, sing y) / r ^ 2 + r * ∫ y, |f y| := by
  have h1 : HI (fun y => sing (r • y)) ((r ^ 3)⁻¹ * ∫ y, sing y) :=
    ⟨sing_int.comp_smul hr.ne', by simp [Measure.integral_comp_smul, abs_of_pos hr]⟩
  have h2 := (((h1.comp (Measure.measurePreserving_sub_left _ x)).mul C).add (HI.of hf.abs)).mul r
  --> h2 : HI (fun x_1 => r * (C * sing (r • (x - x_1)) + |f x_1|)) (r * (C * ((r ^ 3)⁻¹ * ∫ (y : Space), sing y) + ∫ (x : Space), |f x|))
  have h3 (y) : ‖1 / ‖x - y‖ * f y‖ ≤ r * (C * sing (r • (x - y)) + |f y|) := by
    calc _ = r * (1 / ‖r • (x - y)‖ * |f y|) := by simp [norm_smul, abs_of_pos hr]; /-> ⊢ ‖x - y‖⁻¹ * |f y| = r * (‖x - y‖⁻¹ * r⁻¹ * |f y|) -/ field_simp
      _ ≤ _ := by grw [le_sing]; gcongr r * ?_; /-> ⊢ (sing (r • (x - y)) + 1) * |f y| ≤ C * sing (r • (x - y)) + |f y| -/ nlinarith [sing_nn (r • (x - y)), h y]
  have h4 := h2.i.mono' ((Measurable.aestronglyMeasurable (f := fun y => 1 / ‖x - y‖) (by fun_prop)).mul hf.1) (.of_forall h3)
  --> h4 : Integrable ((fun y => 1 / ‖x - y‖) * f) volume
  exact ⟨h4, ((HI.of h4.norm).le h2 h3).trans_eq (by field_simp)⟩

abbrev Cfg (N : ℕ) := Fin N → Space
lemma slice {N} (A : Type) [MeasureSpace A] [SigmaFinite (volume : Measure A)] (i : Fin N) :
    ∃ m, ∃ e : (Fin m → A) × A ≃ᵐ (Fin N → A), MeasurePreserving e ∧
    (∀ p, e p i = p.2) ∧ (∀ p x, update (e p) i x = e (p.1, x)) ∧ (∀ j, j ≠ i → ∃ k, ∀ p, e p j = p.1 k) ∧
    ∀ k, ∃ j, ∀ p, e p j = p.1 k := by
  obtain _ | m := N
  --> i : Fin 0  ⊢ ∃ m e, … ∧ … ∧ … ∧ (∀ (j : Fin 0), …) ∧ …
  · exact i.elim0
  --> m : ℕ;  i : Fin (m + 1)
  --> ⊢ ∃ m_1 e, … ∧ (∀ (p : (Fin m_1 → A) × A), e p i = p.2) ∧ (∀ (p : (Fin m_1 → A) × A) (x : A), update (e p) i x = e (p.1, x)) ∧ (∀ (j : Fin (m + 1)), j ≠ i → ∃ k, ∀ (p : (Fin m_1 → A) × A), e p j = p.1 k) ∧ ∀ (k : Fin m_1), ∃ j, ∀ (p : (Fin m_1 → A) × A), e p j = p.1 k
  let e := MeasurableEquiv.prodComm.trans (MeasurableEquiv.piFinSuccAbove (fun _ => A) i).symm
  have he (p) : e p = i.insertNth p.2 p.1 := rfl
  refine ⟨m, e, (volume_preserving_piFinSuccAbove (fun _ => A) i).symm.comp Measure.measurePreserving_swap, by simp [he], by simp [he], fun j hj => ?_,
    fun k => ⟨i.succAbove k, by simp [he]⟩⟩
  --> j : Fin (m + 1);  hj : j ≠ i  ⊢ ∃ k, ∀ (p : (Fin m → A) × A), e p j = p.1 k
  obtain ⟨k, rfl⟩ := Fin.exists_succAbove_eq hj
  --> k : Fin m;  hj : i.succAbove k ≠ i  ⊢ ∃ k_1, ∀ (p : (Fin m → A) × A), e p (i.succAbove k) = p.1 k_1
  exact ⟨k, by simp [he]⟩
lemma pair_int {f : Space → ℝ} {α : Type} [MeasureSpace α] [SFinite (volume : Measure α)] {g : α → ℝ} {y : α → Space} (hy : Measurable y)
    (hg : Integrable g) (hf : Integrable f) {C} (h : ∀ x, |f x| ≤ C) :
    Integrable fun p : α × Space => 1 / ‖y p.1 - p.2‖ * f p.2 * g p.1 := by
  have m : AEStronglyMeasurable (fun p : α × Space => 1 / ‖y p.1 - p.2‖ * f p.2 * g p.1) (volume.prod volume) :=
    ((Measurable.aestronglyMeasurable (f := fun p : α × Space => 1 / ‖y p.1 - p.2‖) (by fun_prop)).mul hf.1.comp_snd).mul hg.1.comp_fst
  refine (integrable_prod_iff m).2 ⟨.of_forall fun x => (pot_bd hf h (y x) one_pos).1.mul_const (g x), ?_⟩
  --> ⊢ Integrable (fun x => ∫ (y_1 : Space), ‖1 / ‖y (x, y_1).1 - (x, y_1).2‖ * f (x, y_1).2 * g (x, y_1).1‖) volume
  refine (hg.norm.const_mul (C * (∫ y, sing y) / 1 ^ 2 + 1 * ∫ y, |f y|)).mono' m.norm.integral_prod_right' (.of_forall fun x => ?_)
  --> x : α  ⊢ ‖…‖ ≤ ((C * ∫ (y : Space), sing y) / 1 ^ 2 + 1 * ∫ (y : Space), |f y|) * ‖g x‖
  rw [Real.norm_of_nonneg (by positivity)]
  --> ⊢ ∫ (y_1 : Space), ‖1 / ‖y (x, y_1).1 - (x, y_1).2‖ * f (x, y_1).2 * g (x, y_1).1‖ ≤ ((C * ∫ (y : Space), sing y) / 1 ^ 2 + 1 * ∫ (y : Space), |f y|) * ‖g x‖
  simp only [norm_mul _ (g x), integral_mul_const]
  --> ⊢ (∫ (a : Space), ‖1 / ‖y x - a‖ * f a‖) * ‖g x‖ ≤ …
  grw [(pot_bd hf h (y x) one_pos).2]
lemma ee_int {N} {g : Cfg N → ℝ} (hc : Continuous g) (hs : HasCompactSupport g) {i j} (h : i ≠ j) :
    Integrable fun X : Cfg N => 1 / ‖X i - X j‖ * g X := …  -- left out, as it's proved elsewhere

def cube (L : ℝ) : Set Space := {x | ∀ k, x k ∈ Set.Icc 0 L}
lemma cube_eq (L) : cube L = WithLp.ofLp ⁻¹' Set.Icc 0 fun _ => L := by
  ext; simp [cube, forall_and, Pi.le_def]
lemma cube_m (L) : MeasurableSet (cube L) := cube_eq L ▸ measurableSet_Icc.preimage (by fun_prop)
def ch (L : ℝ) : Space → ℝ := (cube L).indicator 1
@[fun_prop] lemma ch_m (L) : Measurable (ch L) := measurable_const.indicator (cube_m L)
lemma ch_01 (L x) : ch L x = 0 ∨ ch L x = 1 := by unfold ch Set.indicator; /-> ⊢ (if x ∈ cube L then 1 x else 0) = 0 ∨ (if x ∈ cube L then 1 x else 0) = 1 -/ split <;> simp
lemma ch_nn (L x) : 0 ≤ ch L x := by rcases ch_01 L x with h | h <;> simp [h]
lemma ch_le (L x) : ch L x ≤ 1 := by rcases ch_01 L x with h | h <;> simp [h]
lemma ch_abs (L x) : |ch L x| ≤ 1 := by rcases ch_01 L x with h | h <;> simp [h]
lemma ch_hi {L} (h : 0 ≤ L) : HI (ch L) (L ^ 3) := by
  have : volume (cube L) = ENNReal.ofReal L ^ 3 := by
    rw [cube_eq, (PiLp.volume_preserving_ofLp _).measure_preimage measurableSet_Icc.nullMeasurableSet, Real.volume_Icc_pi]; /-> ⊢ ∏ i, ENNReal.ofReal (L - 0 i) = ENNReal.ofReal L ^ 3 -/ simp
  exact ⟨(integrableOn_const (by simp [this])).integrable_indicator (cube_m L), by
    --> ⊢ ∫ (x : Space), ch L x = L ^ 3
    rw [ch, integral_indicator_one (cube_m L)]; /-> ⊢ volume.real (cube L) = L ^ 3 -/ simp [Measure.real, this, h]⟩
lemma ch_smul {r : ℝ} (h : 0 < r) (L x) : ch (r * L) (r • x) = ch L x := by
  simp [ch, Set.indicator, cube, h]
lemma int_scale {E : Type} [NormedAddCommGroup E] [NormedSpace ℝ E] {r : ℝ} (h : 0 < r) (f : Space → E) : ∫ x, f x = r ^ 3 • ∫ x, f (r • x) := by
  simp [Measure.integral_comp_smul, abs_of_pos h, h.ne']
def ρ : ℝ := 1 / 6.448 ^ 3
lemma ρ_pos : 0 < ρ := by norm_num [ρ]
lemma cell_int (n : ℕ) (f : Space → ℝ) : ∫ t in Set.Icc (0 : Fin 3 → ℝ) (fun _ => n), f (∑ k, t k • edge k) = ρ * ∫ y, f y * ch (6.448 * n) y := by
  have h : (0 : ℝ) < 6.448 := by norm_num
  rw [int_scale h, smul_eq_mul, ← mul_assoc, show ρ * 6.448 ^ 3 = 1 by norm_num [ρ], one_mul, ← integral_indicator measurableSet_Icc,
    ← (PiLp.volume_preserving_toLp (Fin 3)).integral_comp (MeasurableEquiv.toLp 2 _).measurableEmbedding]
  --> ⊢ ∫ (x : Fin 3 → ℝ), (Set.Icc 0 fun x => ↑n).indicator (fun t => f (∑ k, t k • edge k)) x = ∫ (x : Fin 3 → ℝ), f (6.448 • WithLp.toLp 2 x) * ch (6.448 * ↑n) (6.448 • WithLp.toLp 2 x) ∂volume
  congr 1; ext t
  --> t : Fin 3 → ℝ
  --> ⊢ (Set.Icc 0 fun x => ↑n).indicator (fun t => f (∑ k, t k • edge k)) t = f (6.448 • WithLp.toLp 2 t) * ch (6.448 * ↑n) (6.448 • WithLp.toLp 2 t)
  have : ∑ k, t k • edge k = (6.448 : ℝ) • WithLp.toLp 2 t := by
    ext k; /-> k : Fin 3  ⊢ (∑ k, t k • edge k).ofLp k = (6.448 • WithLp.toLp 2 t).ofLp k -/ fin_cases k <;> simp [edge, Fin.sum_univ_three, mul_comm]
  rw [ch_smul h]
  --> ⊢ … = f (6.448 • WithLp.toLp 2 t) * ch (↑n) (WithLp.toLp 2 t)
  rw [ch, cube_eq]
  --> ⊢ … = f (6.448 • WithLp.toLp 2 t) * (WithLp.ofLp ⁻¹' Set.Icc 0 fun x => ↑n).indicator 1 (WithLp.toLp 2 t)
  simp only [this, Set.indicator, Set.mem_preimage]
  --> ⊢ (if t ∈ Set.Icc 0 fun x => ↑n then f (6.448 • WithLp.toLp 2 t) else 0) = f (6.448 • WithLp.toLp 2 t) * if WithLp.toLp 2 t ∈ WithLp.ofLp ⁻¹' Set.Icc 0 fun x => ↑n then 1 (WithLp.toLp 2 t) else 0
  split_ifs <;> simp_all
def pot (f : Space → ℝ) (x : Space) : ℝ := ∫ y, 1 / ‖x - y‖ * f y
lemma pot_m {f} (h : Measurable f) : Measurable (pot f) :=
  (StronglyMeasurable.integral_prod_right (Measurable.stronglyMeasurable (by fun_prop))).measurable
lemma coulomb_eq {N} (n) (X : Cfg N) : coulomb n X = (∑ i, ∑ j ∈ Iio i, 1 / ‖X i - X j‖) - ρ * (∑ i, pot (ch (6.448 * n)) (X i)) +
    ρ ^ 2 / 2 * ∫ x, pot (ch (6.448 * n)) x * ch (6.448 * n) x := by
  have this (x) : background n x = ρ * pot (ch (6.448 * n)) x := cell_int n fun y => 1 / ‖x - y‖
  rw [coulomb, cell_int]
  --> ⊢ ∑ i, ∑ j < i, 1 / ‖X i - X j‖ - ∑ i, background n (X i) + (ρ * ∫ (y : Space), background n y * ch (6.448 * ↑n) y) / 2 = …
  simp only [this, mul_assoc, integral_const_mul, mul_sum]; /-> ⊢ ∑ i, ∑ j < i, 1 / ‖X i - X j‖ - ∑ x, ρ * pot (ch (6.448 * ↑n)) (X x) + ρ * (ρ * ∫ (a : Space), pot (ch (6.448 * ↑n)) a * ch (6.448 * ↑n) a) / 2 = ∑ i, ∑ j < i, 1 / ‖X i - X j‖ - ∑ i, ρ * pot (ch (6.448 * ↑n)) (X i) + … -/ ring
lemma pot_int {N} {g : Cfg N → ℝ} (hg : Integrable g) {L} (h : 0 ≤ L) (i) : Integrable fun X : Cfg N => pot (ch L) (X i) * g X :=
  hg.bdd_mul ((pot_m (ch_m L)).comp (measurable_pi_apply i)).aestronglyMeasurable
    (.of_forall fun X => (norm_integral_le_integral_norm _).trans (pot_bd (ch_hi h).i (ch_abs L) _ one_pos).2)
lemma coulomb_hi {N} {g : Cfg N → ℝ} (hc : Continuous g) (hs : HasCompactSupport g) (n : ℕ) :
    HI (fun X => coulomb n X * g X) ((∑ i, ∑ j ∈ Iio i, ∫ X : Cfg N, 1 / ‖X i - X j‖ * g X) - ρ * (∑ i, ∫ X : Cfg N, pot (ch (6.448 * n)) (X i) * g X) +
    (ρ ^ 2 / 2 * ∫ x, pot (ch (6.448 * n)) x * ch (6.448 * n) x) * ∫ X, g X) := by
  have hg : Integrable g := hc.integrable_of_hasCompactSupport hs
  refine (((HI.sum fun i _ => HI.sum fun j hj => .of (ee_int hc hs (mem_Iio.1 hj).ne')).sub
    ((HI.sum fun i _ => .of (pot_int hg (by positivity) i)).mul ρ)).add ((HI.of hg).mul _)).cg (fun X => ?_) rfl
  --> X : Cfg N
  --> ⊢ ∑ i, ∑ i_1 < i, 1 / ‖X i - X i_1‖ * g X - ρ * ∑ i, pot (ch (6.448 * ↑n)) (X i) * g X + … * g X = coulomb n X * g X
  simp only [coulomb_eq, ← sum_mul]; /-> ⊢ (∑ i, ∑ i_1 < i, 1 / ‖X i - X i_1‖) * g X - ρ * ((∑ i, pot (ch (6.448 * ↑n)) (X i)) * g X) + … = (∑ i, ∑ j < i, 1 / ‖X i - X j‖ - ρ * ∑ i, pot (ch (6.448 * ↑n)) (X i) + ρ ^ 2 / 2 * ∫ (x : Space), pot (ch (6.448 * ↑n)) x * ch (6.448 * ↑n) x) * g X -/ ring
lemma sum_Iio {N} (f : Fin N → Fin N → ℝ) (h : ∀ i j, f i j = f j i) : ∑ i, ∑ j ∈ univ.erase i, f i j = 2 * ∑ i, ∑ j ∈ Iio i, f i j := …  -- left out, as it's much like another proof
lemma sum_flat (n m : ℕ) (f : ℕ → ℕ → ℝ) : ∑ t ∈ range (n * m), f (t / m) (t % m) = ∑ i ∈ range n, ∑ j ∈ range m, f i j := by
  simp only [sum_range]
  rw [← Fintype.sum_prod_type', ← finProdFinEquiv.symm.sum_comp]; rfl
lemma find_cell (g : ℕ → ℝ) {n} {s} (hn : 0 < n) (h0 : g 0 ≤ s) (h1 : s ≤ g n) : ∃ i < n, g i ≤ s ∧ s ≤ g (i + 1) := by
  induction n, hn using Nat.le_induction with
  | base => exact ⟨0, by simp, h0, h1⟩
  | succ n _ ih =>
    rcases le_total s (g n) with h | h
    · obtain ⟨i, a, b⟩ := ih h; exact ⟨i, by omega, b⟩
    · exact ⟨n, by simp, h, h1⟩

def ES (n : ℕ) (c a : ℕ → ℝ) (s : ℝ) : ℝ := ∑ t ∈ range n, c t * Real.exp (-a t * s)
def esLo (n m : ℕ) (c a : ℕ → ℝ) (s h x y : ℝ) : ℝ :=
  (∑ j ∈ range m, min ((∑ t ∈ range n, c t * Real.exp (-a t * s) * (-a t * h) ^ j) / j.factorial * x ^ j)
    ((∑ t ∈ range n, c t * Real.exp (-a t * s) * (-a t * h) ^ j) / j.factorial * y ^ j)) -
  ∑ t ∈ range n, |c t * Real.exp (-a t * s)| * (|-a t * h| ^ m * Real.exp |-a t * h|)
lemma esLo_le (n m c a s h) {x y z} (h0 : 0 ≤ x) (h1 : x ≤ z) (h2 : z ≤ y) (h3 : z ≤ 1) : esLo n m c a s h x y ≤ ES n c a (s + h * z) := by
  have z0 := h0.trans h1
  --> z0 : 0 ≤ z
  have A (d : ℝ) (j : ℕ) : min (d * x ^ j) (d * y ^ j) ≤ d * z ^ j := by
    rcases le_total 0 d with h | h
    --> h : 0 ≤ d
    · exact min_le_of_left_le (by gcongr)
    --> h : d ≤ 0
    · exact min_le_of_right_le (mul_le_mul_of_nonpos_left (by gcongr) h)
  have B (d w : ℝ) : ∑ j ∈ range m, d * w ^ j / j.factorial * z ^ j - |d| * (|w| ^ m * Real.exp |w|) ≤ d * Real.exp (w * z) := by
    have h4 := Complex.norm_exp_sub_sum_le_norm_mul_exp (w * z : ℝ) m
    --> h4 : ‖Complex.exp ↑(w * z) - ∑ m ∈ range m, ↑(w * z) ^ m / ↑m.factorial‖ ≤ ‖↑(w * z)‖ ^ m * rexp ‖↑(w * z)‖
    norm_cast at h4
    --> h4 : ‖rexp (w * z) - ∑ i ∈ range m, (w * z) ^ i / ↑i.factorial‖ ≤ ‖w * z‖ ^ m * rexp ‖w * z‖
    have h5 : ‖w * z‖ ≤ |w| := by simpa [abs_of_nonneg z0] using mul_le_of_le_one_right (abs_nonneg w) h3
    grw [h5, h5, Real.norm_eq_abs] at h4
    --> h4 : |rexp (w * z) - ∑ i ∈ range m, (w * z) ^ i / ↑i.factorial| ≤ |w| ^ m * rexp |w|
    grw [← h4, ← abs_mul, ← neg_le_abs, mul_sub, mul_sum]
    --> ⊢ … - -(d * rexp (w * z) - ∑ i ∈ range m, d * ((w * z) ^ i / ↑i.factorial)) ≤ d * rexp (w * z)
    rw [sum_congr rfl (g := fun j => d * ((w * z) ^ j / j.factorial)) fun _ _ => by ring]; /-> ⊢ ∑ j ∈ range m, d * ((w * z) ^ j / ↑j.factorial) - … ≤ d * rexp (w * z) -/ linarith
  unfold esLo ES
  --> ⊢ ∑ j ∈ range m, min ((∑ t ∈ range n, c t * rexp (-a t * s) * (-a t * h) ^ j) / ↑j.factorial * x ^ j) ((∑ t ∈ range n, c t * rexp (-a t * s) * (-a t * h) ^ j) / ↑j.factorial * y ^ j) - ∑ t ∈ range n, |c t * rexp (-a t * s)| * (|-a t * h| ^ m * rexp |-a t * h|) ≤ ∑ t ∈ range n, c t * rexp (-a t * (s + h * z))
  grw [sum_le_sum fun j _ => A _ j]
  --> ⊢ ∑ i ∈ range m, (∑ t ∈ range n, c t * rexp (-a t * s) * (-a t * h) ^ i) / ↑i.factorial * z ^ i - … ≤ …
  simp only [sum_div, sum_mul]
  --> ⊢ ∑ x ∈ range m, ∑ i ∈ range n, c i * rexp (-a i * s) * (-a i * h) ^ x / ↑x.factorial * z ^ x - … ≤ …
  rw [sum_comm, ← sum_sub_distrib]
  --> ⊢ ∑ x ∈ range n, (∑ x_1 ∈ range m, c x * rexp (-a x * s) * (-a x * h) ^ x_1 / ↑x_1.factorial * z ^ x_1 - |c x * rexp (-a x * s)| * (|-a x * h| ^ m * rexp |-a x * h|)) ≤ …
  refine sum_le_sum fun t _ => (B _ _).trans_eq ?_
  --> t : ℕ;  x✝ : t ∈ range n
  --> ⊢ c t * rexp (-a t * s) * rexp (-a t * h * z) = c t * rexp (-a t * (s + h * z))
  rw [mul_assoc, ← Real.exp_add]; /-> ⊢ c t * rexp (-a t * s + -a t * h * z) = c t * rexp (-a t * (s + h * z)) -/ ring_nf
lemma es_grid {n m M K : ℕ} {c a g : ℕ → ℝ} {up : ℝ → ℝ → ℝ} (hM : 0 < M) (hK : 0 < K)
    (H : ∀ i < M, g i < g (i + 1) ∧ ∀ k < K, up (g i + (g (i + 1) - g i) * (k / K)) (g i + (g (i + 1) - g i) * ((k + 1 : ℕ) / K)) ≤
      esLo n m c a (g i) (g (i + 1) - g i) (k / K) ((k + 1 : ℕ) / K)) {s} (h0 : g 0 ≤ s) (h1 : s ≤ g M) :
    ∃ x y, x ≤ s ∧ s ≤ y ∧ up x y ≤ ES n c a s := by
  obtain ⟨i, hi, a1, a2⟩ := find_cell g hM h0 h1
  --> i : ℕ;  hi : i < M;  a1 : g i ≤ s;  a2 : s ≤ g (i + 1)
  obtain ⟨b1, b2⟩ := H i hi
  --> b1 : g i < g (i + 1)
  --> b2 : ∀ k < K, up (g i + (g (i + 1) - g i) * (↑k / ↑K)) (g i + (g (i + 1) - g i) * (↑(k + 1) / ↑K)) ≤ esLo n m c a (g i) (g (i + 1) - g i) (↑k / ↑K) (↑(k + 1) / ↑K)
  have b := sub_pos.2 b1
  --> b : 0 < g (i + 1) - g i
  obtain ⟨z, rfl⟩ : ∃ z, s = g i + (g (i + 1) - g i) * z := ⟨(s - g i) / (g (i + 1) - g i), by field_simp; /-> ⊢ s = g i + (s - g i) -/ ring⟩
  --> ⊢ ∃ x y, x ≤ g i + (g (i + 1) - g i) * z ∧ g i + (g (i + 1) - g i) * z ≤ y ∧ up x y ≤ ES n c a (g i + (g (i + 1) - g i) * z)
  obtain ⟨k, hk, c1, c2⟩ := find_cell (fun k => k / K) (s := z) hK (by simp; nlinarith) (by simp [hK.ne']; /-> ⊢ z ≤ 1 -/ nlinarith)
  --> k : ℕ;  hk : k < K;  c1 : ↑k / ↑K ≤ z;  c2 : z ≤ ↑(k + 1) / ↑K
  exact ⟨_, _, by gcongr, by gcongr, (b2 k hk).trans (esLo_le _ _ _ _ _ _ (by positivity) c1 c2 (by nlinarith))⟩
lemma es_tail {n : ℕ} {c a : ℕ → ℝ} {b S s : ℝ} (H : ∀ t < n, a t < b → 0 ≤ c t) (h : S ≤ s) :
    (∑ t ∈ range n, (if a t < b then c t else min (c t) 0) * Real.exp (-a t * S)) * Real.exp (-b * (s - S)) ≤ ES n c a s := by
  rw [sum_mul]
  --> ⊢ ∑ i ∈ range n, (if a i < b then c i else min (c i) 0) * rexp (-a i * S) * rexp (-b * (s - S)) ≤ ES n c a s
  refine sum_le_sum fun t ht => ?_
  --> t : ℕ;  ht : t ∈ range n
  --> ⊢ (if a t < b then c t else min (c t) 0) * rexp (-a t * S) * rexp (-b * (s - S)) ≤ c t * rexp (-a t * s)
  rw [mul_assoc, ← Real.exp_add]
  --> ⊢ (if a t < b then c t else min (c t) 0) * rexp (-a t * S + -b * (s - S)) ≤ c t * rexp (-a t * s)
  split_ifs with k
  --> k : a t < b  ⊢ c t * rexp (-a t * S + -b * (s - S)) ≤ c t * rexp (-a t * s)
  · have := H t (mem_range.1 ht) k
    --> this : 0 ≤ c t
    gcongr; /-> ⊢ -a t * S + -b * (s - S) ≤ -a t * s -/ nlinarith
  --> k : ¬a t < b  ⊢ min (c t) 0 * rexp (-a t * S + -b * (s - S)) ≤ c t * rexp (-a t * s)
  · calc _ ≤ min (c t) 0 * Real.exp (-a t * s) := mul_le_mul_of_nonpos_left (by gcongr; nlinarith) (min_le_right _ _)
      _ ≤ _ := by gcongr; /-> ⊢ min (c t) 0 ≤ c t -/ exact min_le_left _ _
end J
end

-- Four
noncomputable section
namespace J
open MeasureTheory Finset Function Filter Topology
open scoped Real ComplexConjugate
def ee (k x : Space) : ℂ := Complex.exp ((inner ℝ k x : ℝ) * Complex.I)
@[simp] lemma ee_norm (k x) : ‖ee k x‖ = 1 := Complex.norm_exp_ofReal_mul_I _
@[fun_prop] lemma ee_c : Continuous fun p : Space × Space => ee p.1 p.2 := by unfold ee; fun_prop
lemma ee_comm (k x) : ee k x = ee x k := by simp only [ee, real_inner_comm]
lemma ee_sub (k x y) : ee k (x - y) = ee k x * conj (ee k y) := by
  simp [ee, ← Complex.exp_conj, ← Complex.exp_add, inner_sub_right]; ring_nf
def ft (f : Space → ℝ) (k : Space) : ℂ := ∫ x, ee k x * f x
lemma ft_hi {f : Space → ℝ} (h : Integrable f) (k) : HI (fun x => ee k x * f x) (ft f k) :=
  .of (h.ofReal.bdd_mul (Continuous.aestronglyMeasurable (by fun_prop)) (.of_forall fun _ => (ee_norm ..).le))
lemma ft_G {a} (h : 0 < a) (k) : ft (G a) k = (II a * G (1 / (4 * a)) k : ℝ) := by
  have e (k) := GaussianFourier.integral_cexp_neg_mul_sq_norm_add (V := Space) (b := a) (by simpa) Complex.I k
  --> e : ∀ (k : Space), ∫ (v : Space), Complex.exp (-↑a * ↑‖v‖ ^ 2 + Complex.I * ↑(inner ℝ k v)) = (↑π / ↑a) ^ (↑(Module.finrank ℝ Space) / 2) * Complex.exp (Complex.I ^ 2 * ↑‖k‖ ^ 2 / (4 * ↑a))
  have e0 := e 0
  --> e0 : ∫ (v : Space), Complex.exp (-↑a * ↑‖v‖ ^ 2 + Complex.I * ↑(inner ℝ 0 v)) = (↑π / ↑a) ^ (↑(Module.finrank ℝ Space) / 2) * Complex.exp (Complex.I ^ 2 * ↑‖0‖ ^ 2 / (4 * ↑a))
  rw [Complex.ofReal_mul, ← (hi_G h).cx.e]
  --> ⊢ ft (G a) k = (∫ (x : Space), ↑(G a x)) * ↑(G (1 / (4 * a)) k)
  simp [G] at e0 ⊢
  --> e0 : ∫ (v : Space), Complex.exp (-(↑a * ↑‖v‖ ^ 2)) = (↑π / ↑a) ^ (3 / 2)
  --> ⊢ ft (G a) k = (∫ (x : Space), Complex.exp (-(↑a * ↑‖x‖ ^ 2))) * Complex.exp (-((↑a)⁻¹ * 4⁻¹ * ↑‖k‖ ^ 2))
  rw [e0]
  --> ⊢ ft (G a) k = (↑π / ↑a) ^ (3 / 2) * Complex.exp (-((↑a)⁻¹ * 4⁻¹ * ↑‖k‖ ^ 2))
  convert e k using 1
  --> ⊢ ft (G a) k = ∫ (v : Space), Complex.exp (-↑a * ↑‖v‖ ^ 2 + Complex.I * ↑(inner ℝ k v))
  · simp [ft, ee, G, Complex.exp_add, mul_comm]
  --> ⊢ … = (↑π / ↑a) ^ (↑(Module.finrank ℝ Space) / 2) * Complex.exp (Complex.I ^ 2 * ↑‖k‖ ^ 2 / (4 * ↑a))
  · simp; left; /-> ⊢ Complex.exp (-((↑a)⁻¹ * 4⁻¹ * ↑‖k‖ ^ 2)) = Complex.exp (-↑‖k‖ ^ 2 / (4 * ↑a)) -/ ring_nf
lemma wien {f : Space → ℝ} (hf : Integrable f) {a} (h : 0 < a) :
    HI (fun k => G a k * ‖ft f k‖ ^ 2) (II a * ∫ p : Space × Space, G (1 / (4 * a)) (p.1 - p.2) * (f p.1 * f p.2)) := by
  have : Integrable fun q : Space × Space × Space => ee q.1 (q.2.1 - q.2.2) * (G a q.1 * (f q.2.1 * f q.2.2) : ℝ) :=
    ((hi_G h).i.mul_prod (hf.mul_prod hf)).ofReal.bdd_mul (Continuous.aestronglyMeasurable (by fun_prop)) (.of_forall fun _ => (ee_norm ..).le)
  refine (HI.of this).fst.re.cg (fun k => ?_) ?_
  --> k : Space
  --> ⊢ (∫ (y : Space × Space), ee (k, y).1 ((k, y).2.1 - (k, y).2.2) * ↑(G a (k, y).1 * (f (k, y).2.1 * f (k, y).2.2))).re = G a k * ‖ft f k‖ ^ 2
  · rw [← Complex.ofReal_re (G a k * _)]; congr 1
    --> ⊢ ∫ (y : Space × Space), … = ↑(G a k * ‖ft f k‖ ^ 2)
    push_cast
    --> ⊢ ∫ (y : Space × Space), ee k (y.1 - y.2) * (↑(G a k) * (↑(f y.1) * ↑(f y.2))) = ↑(G a k) * ↑‖ft f k‖ ^ 2
    rw [← Complex.mul_conj', ft, ← integral_conj, ← integral_prod_mul, ← integral_const_mul]
    --> ⊢ … = ∫ (a_1 : Space × Space), ↑(G a k) * (ee k a_1.1 * ↑(f a_1.1) * (starRingEnd ℂ) (ee k a_1.2 * ↑(f a_1.2))) ∂volume.prod volume
    congr 1; ext p; simp [ee_sub]; /-> p : Space × Space  ⊢ ee k p.1 * (starRingEnd ℂ) (ee k p.2) * (↑(G a k) * (↑(f p.1) * ↑(f p.2))) = ↑(G a k) * (ee k p.1 * ↑(f p.1) * ((starRingEnd ℂ) (ee k p.2) * ↑(f p.2))) -/ ring
  --> ⊢ (∫ (x : Space × Space × Space), ee x.1 (x.2.1 - x.2.2) * ↑(G a x.1 * (f x.2.1 * f x.2.2))).re = II a * …
  · rw [← (HI.of this).swap.fst.re.e, ← integral_const_mul]; congr 1; ext p
    --> p : Space × Space
    --> ⊢ (∫ (y : Space), ee ((p, y).2, (p, y).1).1 (((p, y).2, (p, y).1).2.1 - ((p, y).2, (p, y).1).2.2) * ↑(G a ((p, y).2, (p, y).1).1 * (f ((p, y).2, (p, y).1).2.1 * f ((p, y).2, (p, y).1).2.2))).re = II a * (G (1 / (4 * a)) (p.1 - p.2) * (f p.1 * f p.2))
    simp only [ee_comm _ (p.1 - p.2), Complex.ofReal_mul (G a _), ← mul_assoc (ee _ _), integral_mul_const, ← ft.eq_1, ft_G h]
    --> ⊢ (↑(II a * G (1 / (4 * a)) (p.1 - p.2)) * ↑(f p.1 * f p.2)).re = …
    simp [mul_assoc]
lemma G_smul (a r : ℝ) (x) : G a (r • x) = G (a * r ^ 2) x := by simp [G, norm_smul, mul_pow, mul_assoc]
lemma II_sq {r} (h : 0 < r) : II (r ^ 2) = II 1 / r ^ 3 := by simp [II, h.le]; /-> ⊢ π / r ^ 2 * (√π / r) = π * √π / r ^ 3 -/ field_simp
lemma planch {f : Space → ℝ} (hf : Integrable f) (hm : Measurable f) {C} (hb : ∀ x, |f x| ≤ C) (hc : ∀ᵐ x, ContinuousAt f x) :
    HI (fun k => ‖ft f k‖ ^ 2) (8 * π ^ 3 * ∫ x, f x ^ 2) := by
  let r (n : ℕ) : ℝ := 1 / (n + 1)
  have r0 (n) : 0 < r n := by positivity
  have rt : Tendsto r atTop (𝓝 0) := tendsto_one_div_add_atTop_nhds_zero_nat
  have hi := hf.mul_prod (hi_G (a := 1 / 4) (by norm_num)).i
  --> hi : Integrable (fun z => f z.1 * G (1 / 4) z.2) (volume.prod volume)
  have h1 (n) : HI (fun k => G (r n ^ 2) k * ‖ft f k‖ ^ 2) (II 1 * ∫ p : Space × Space, f (p.1 - r n • p.2) * (f p.1 * G (1 / 4) p.2)) := by
    refine (wien hf (pow_pos (r0 n) 2)).cg (fun _ => rfl) ?_
    --> ⊢ II (r n ^ 2) * ∫ (p : Space × Space), G (1 / (4 * r n ^ 2)) (p.1 - p.2) * (f p.1 * f p.2) = II 1 * …
    rw [Measure.volume_eq_prod, integral_prod _ (hi.bdd_mul (Measurable.aestronglyMeasurable (by fun_prop)) (.of_forall fun _ => hb _)),
      integral_prod _ ((hf.mul_prod hf).bdd_mul (Measurable.aestronglyMeasurable (by fun_prop)) (.of_forall fun _ => (G_abs ..).trans_le (G_le (by positivity) _))),
      ← integral_const_mul, ← integral_const_mul]
    --> ⊢ ∫ (a : Space), II (r n ^ 2) * ∫ (y : Space), G (1 / (4 * r n ^ 2)) ((a, y).1 - (a, y).2) * (f (a, y).1 * f (a, y).2) = ∫ (a : Space), II 1 * ∫ (y : Space), f ((a, y).1 - r n • (a, y).2) * (f (a, y).1 * G (1 / 4) (a, y).2)
    congr 1; ext x
    --> x : Space
    --> ⊢ II (r n ^ 2) * ∫ (y : Space), G (1 / (4 * r n ^ 2)) ((x, y).1 - (x, y).2) * (f (x, y).1 * f (x, y).2) = II 1 * ∫ (y : Space), f ((x, y).1 - r n • (x, y).2) * (f (x, y).1 * G (1 / 4) (x, y).2)
    have := r0 n
    --> this : 0 < r n
    rw [← integral_sub_left_eq_self _ volume x, int_scale (r0 n), II_sq (r0 n), smul_eq_mul, ← mul_assoc, div_mul_cancel₀ _ (by positivity)]
    --> ⊢ II 1 * ∫ (x_1 : Space), G (1 / (4 * r n ^ 2)) ((x, x - r n • x_1).1 - (x, x - r n • x_1).2) * (f (x, x - r n • x_1).1 * f (x, x - r n • x_1).2) = …
    congr 2; ext y
    --> y : Space
    --> ⊢ G (1 / (4 * r n ^ 2)) ((x, x - r n • y).1 - (x, x - r n • y).2) * (f (x, x - r n • y).1 * f (x, x - r n • y).2) = …
    simp only [sub_sub_cancel, G_smul]; /-> ⊢ G (1 / (4 * r n ^ 2) * r n ^ 2) y * (f x * f (x - r n • y)) = f (x - r n • y) * (f x * G (1 / 4) y) -/ field_simp
  have h2 : Tendsto (fun n => ∫ k, G (r n ^ 2) k * ‖ft f k‖ ^ 2) atTop (𝓝 (8 * π ^ 3 * ∫ x, f x ^ 2)) := by
    simp only [(h1 _).e]
    --> ⊢ Tendsto (fun n => II 1 * ∫ (p : Space × Space), f (p.1 - r n • p.2) * (f p.1 * G (1 / 4) p.2)) atTop …
    have : 8 * π ^ 3 * ∫ x, f x ^ 2 = II 1 * ∫ p : Space × Space, f p.1 * (f p.1 * G (1 / 4) p.2) := by
      simp only [← mul_assoc, ← sq]
      --> ⊢ 8 * π ^ 3 * ∫ (x : Space), f x ^ 2 = II 1 * ∫ (p : Space × Space), f p.1 ^ 2 * G (1 / 4) p.2
      rw [Measure.volume_eq_prod, integral_prod_mul (f · ^ 2), int_G (by norm_num), show (1 / 4 : ℝ) = (1 / 2) ^ 2 by norm_num, II_sq (by norm_num)]
      --> ⊢ 8 * π ^ 3 * ∫ (x : Space), f x ^ 2 = II 1 * ((∫ (x : Space), f x ^ 2 ∂volume) * (II 1 / (1 / 2) ^ 3))
      simp only [II, div_one]; /-> ⊢ 8 * π ^ 3 * ∫ (x : Space), f x ^ 2 = π * √π * ((∫ (x : Space), f x ^ 2 ∂volume) * (π * √π / (1 / 2) ^ 3)) -/ linear_combination -8 * π ^ 2 * (∫ x, f x ^ 2) * Real.sq_sqrt Real.pi_pos.le
    rw [this]
    --> ⊢ Tendsto … atTop (𝓝 (II 1 * ∫ (p : Space × Space), f p.1 * (f p.1 * G (1 / 4) p.2)))
    refine (tendsto_integral_of_dominated_convergence _ (fun _ => Measurable.aestronglyMeasurable (by fun_prop)) (hi.norm.const_mul C)
      (fun _ => .of_forall fun _ => norm_mul_le_of_le (hb _) le_rfl) ?_).const_mul _
    --> ⊢ ∀ᵐ (a : Space × Space) ∂volume.prod volume, Tendsto (fun n => f (a.1 - r n • a.2) * (f a.1 * G (1 / 4) a.2)) atTop (𝓝 (f a.1 * (f a.1 * G (1 / 4) a.2)))
    filter_upwards [Measure.quasiMeasurePreserving_fst.ae hc] with p hp
    --> p : Space × Space;  hp : ContinuousAt f p.1
    --> ⊢ Tendsto (fun n => f (p.1 - r n • p.2) * (f p.1 * G (1 / 4) p.2)) atTop (𝓝 (f p.1 * (f p.1 * G (1 / 4) p.2)))
    exact (hp.tendsto.comp (by simpa using (rt.smul_const p.2).const_sub p.1)).mul_const _
  have h3 : ∀ᵐ k, Monotone fun n => G (r n ^ 2) k * ‖ft f k‖ ^ 2 := .of_forall fun k a b h =>
    mul_le_mul_of_nonneg_right (G_mono (by simp only [r]; gcongr) _) (by positivity)
  have h4 : ∀ᵐ k, Tendsto (fun n => G (r n ^ 2) k * ‖ft f k‖ ^ 2) atTop (𝓝 (‖ft f k‖ ^ 2)) := .of_forall fun k =>
    (Continuous.tendsto' (f := fun r => G (r ^ 2) k * ‖ft f k‖ ^ 2) (by fun_prop) 0 _ (by simp)).comp rt
  have h5 : Integrable fun k => ‖ft f k‖ ^ 2 := by
    refine ⟨aestronglyMeasurable_of_tendsto_ae _ (fun n => (h1 n).i.1) h4, ((lintegral_congr_ae (h4.mono fun _ h => h.enorm.liminf_eq.symm)).trans_le (lintegral_liminf_le' fun n => (h1 n).i.1.enorm)).trans_lt ?_⟩
    --> ⊢ liminf (fun i => ∫⁻ (a : Space), ‖G (r i ^ 2) a * ‖ft f a‖ ^ 2‖ₑ) atTop < ⊤
    simp only [← ofReal_integral_norm_eq_lintegral_enorm (h1 _).i, norm_mul, norm_pow, norm_norm, Real.norm_of_nonneg (G_nn ..)]
    --> ⊢ liminf (fun i => ENNReal.ofReal (∫ (x : Space), G (r i ^ 2) x * ‖ft f x‖ ^ 2)) atTop < ⊤
    simp [(ENNReal.tendsto_ofReal h2).liminf_eq]
  exact ⟨h5, tendsto_nhds_unique (integral_tendsto_of_tendsto_of_monotone (fun n => (h1 n).i) h5 h3 h4) h2⟩
lemma planch_c {f : Space → ℝ} (hc : Continuous f) (hs : HasCompactSupport f) : HI (fun k => ‖ft f k‖ ^ 2) (8 * π ^ 3 * ∫ x, f x ^ 2) := by
  obtain ⟨C, hC⟩ := hc.bounded_above_of_compact_support hs
  --> C : ℝ;  hC : ∀ (x : Space), ‖f x‖ ≤ C
  exact planch (hc.integrable_of_hasCompactSupport hs) hc.measurable hC (.of_forall fun _ => hc.continuousAt)
lemma ft_der {f : Space → ℝ} (hc : ContDiff ℝ 1 f) (hs : HasCompactSupport f) (v k) :
    ft (fun x => fderiv ℝ f x v) k = -((inner ℝ k v : ℝ) * Complex.I * ft f k) := by
  have i0 := ft_hi (hc.continuous.integrable_of_hasCompactSupport hs) k
  --> i0 : HI (fun x => ee k x * ↑(f x)) (ft f k)
  have i1 := ft_hi (((hc.continuous_fderiv one_ne_zero).clm_apply continuous_const).integrable_of_hasCompactSupport (hs.fderiv_apply ℝ v)) k
  --> i1 : HI (fun x => ee k x * ↑((fderiv ℝ f x) v)) (ft (fun x => (fderiv ℝ f x) v) k)
  have d (x) : HasFDerivAt (ee k) _ x := ((Complex.ofRealCLM.comp (innerSL ℝ k)).hasFDerivAt.mul_const Complex.I).cexp
  --> d : ∀ (x : Space), HasFDerivAt (ee k) (Complex.exp ((Complex.ofRealCLM ∘SL (innerSL ℝ) k) x * Complex.I) • Complex.I • Complex.ofRealCLM ∘SL (innerSL ℝ) k) x
  have i2 : HI (fun x => f x • fderiv ℝ (ee k) x v) _ := (i0.mul ((inner ℝ k v : ℝ) * Complex.I)).cg (fun x => by rw [(d x).fderiv]; simp [ee]; ring) rfl
  --> i2 : HI (fun x => f x • (fderiv ℝ (ee k) x) v) (↑(inner ℝ k v) * Complex.I * ft f k)
  rw [← i2.e, integral_smul_fderiv_eq_neg_fderiv_smul_of_integrable (by simpa [mul_comm] using i1.i) i2.i (by simpa [mul_comm] using i0.i)
    (fun x _ => hc.differentiable one_ne_zero x) (fun x _ => (d x).differentiableAt)]
  --> ⊢ ft (fun x => (fderiv ℝ f x) v) k = - -∫ (x : Space), (fderiv ℝ f x) v • ee k x
  simp [ft, mul_comm]
lemma kin1 {n} {c a : ℕ → ℝ} {μ} (ha : ∀ t < n, 0 < a t) (H : ∀ s, 0 ≤ s → μ - s / 2 ≤ ES n (fun t => -c t * II (a t)) (fun t => 1 / (4 * a t)) s)
    {f : Space → ℝ} (hc : ContDiff ℝ 1 f) (hs : HasCompactSupport f) :
    μ * (∫ x, f x ^ 2) + ∑ t ∈ range n, c t * ∫ p : Space × Space, G (a t) (p.1 - p.2) * (f p.1 * f p.2) ≤
      1 / 2 * ∑ k, ∫ x, fderiv ℝ f x (EuclideanSpace.single k 1) ^ 2 := by
  have h1 (v) := planch_c ((hc.continuous_fderiv one_ne_zero).clm_apply continuous_const) (hs.fderiv_apply ℝ v)
  --> h1 : ∀ (v : Space), HI (fun k => ‖ft (fun x => (fderiv ℝ f x) v) k‖ ^ 2) (8 * π ^ 3 * ∫ (x : Space), (fderiv ℝ f x) v ^ 2)
  have h2 (t) (ht : t ∈ range n) : HI (fun k => c t * II (a t) * G (1 / (4 * a t)) k * ‖ft f k‖ ^ 2) (8 * π ^ 3 * (c t * ∫ p : Space × Space, G (a t) (p.1 - p.2) * (f p.1 * f p.2))) := by
    have := ha t (mem_range.1 ht)
    --> this : 0 < a t
    refine ((wien (hc.continuous.integrable_of_hasCompactSupport hs) (a := 1 / (4 * a t)) (by positivity)).mul (c t * II (a t))).cg (fun _ => by ring) ?_
    --> ⊢ c t * II (a t) * (II (1 / (4 * a t)) * ∫ (p : Space × Space), G (1 / (4 * (1 / (4 * a t)))) (p.1 - p.2) * (f p.1 * f p.2)) = 8 * π ^ 3 * …
    have e : II (a t) * II (1 / (4 * a t)) = 8 * π ^ 3 := by
      rw [II, II, mul_mul_mul_comm, ← Real.sqrt_mul (by positivity), show π / a t * (π / (1 / (4 * a t))) = (2 * π) ^ 2 by field_simp; ring, Real.sqrt_sq (by positivity)]; /-> ⊢ (2 * π) ^ 2 * (2 * π) = 8 * π ^ 3 -/ ring
    rw [show 1 / (4 * (1 / (4 * a t))) = a t by field_simp, ← e]; /-> ⊢ c t * II (a t) * (II (1 / (4 * a t)) * …) = II (a t) * II (1 / (4 * a t)) * (c t * ∫ (p : Space × Space), G (a t) (p.1 - p.2) * (f p.1 * f p.2)) -/ ring
  have := (((planch_c hc.continuous hs).mul μ).add (HI.sum h2)).le ((HI.sum (s := univ) fun k _ => h1 (EuclideanSpace.single k 1)).mul (1 / 2)) fun k => by
    --> k : Space
    --> ⊢ μ * ‖ft f k‖ ^ 2 + ∑ i ∈ range n, c i * II (a i) * G (1 / (4 * a i)) k * ‖ft f k‖ ^ 2 ≤ 1 / 2 * ∑ i, ‖ft (fun x => (fderiv ℝ f x) (EuclideanSpace.single i 1)) k‖ ^ 2
    simp only [ft_der hc hs, norm_neg, norm_mul, mul_pow, ← sum_mul, ← mul_assoc, ← add_mul]
    --> ⊢ (μ + ∑ i ∈ range n, …) * ‖ft f k‖ ^ 2 ≤ (1 / 2 * ∑ i, ‖↑(inner ℝ k (EuclideanSpace.single i 1))‖ ^ 2) * ‖Complex.I‖ ^ 2 * ‖ft f k‖ ^ 2
    gcongr
    --> ⊢ μ + ∑ i ∈ range n, c i * II (a i) * G (1 / (4 * a i)) k ≤ (1 / 2 * ∑ i, ‖↑(inner ℝ k (EuclideanSpace.single i 1))‖ ^ 2) * ‖Complex.I‖ ^ 2
    have := H _ (sq_nonneg ‖k‖)
    --> this : μ - ‖k‖ ^ 2 / 2 ≤ ES n (fun t => -c t * II (a t)) (fun t => 1 / (4 * a t)) (‖k‖ ^ 2)
    simp [ES, G, EuclideanSpace.inner_single_right, Fin.sum_univ_three, ← nsq] at this ⊢
    --> this : ∑ x ∈ range n, c x * II (a x) * rexp (-((a x)⁻¹ * 4⁻¹ * ‖k‖ ^ 2)) + μ ≤ ‖k‖ ^ 2 / 2
    --> ⊢ μ + ∑ x ∈ range n, c x * II (a x) * rexp (-((a x)⁻¹ * 4⁻¹ * ‖k‖ ^ 2)) ≤ 2⁻¹ * ‖k‖ ^ 2
    linarith
  --> this : μ * (8 * π ^ 3 * ∫ (x : Space), f x ^ 2) + ∑ i ∈ range n, 8 * π ^ 3 * (c i * ∫ (p : Space × Space), G (a i) (p.1 - p.2) * (f p.1 * f p.2)) ≤ 1 / 2 * ∑ i, 8 * π ^ 3 * ∫ (x : Space), (fderiv ℝ f x) (EuclideanSpace.single i 1) ^ 2
  simp only [← mul_sum] at this
  --> this : … + 8 * π ^ 3 * ∑ i ∈ range n, c i * … ≤ 1 / 2 * (8 * π ^ 3 * ∑ i, …)
  exact le_of_mul_le_mul_left (a := 8 * π ^ 3) (by linarith) (by positivity)
lemma HI.cs {α} [MeasureSpace α] {f g h : α → ℝ} {a b c} (hf : HI f a) (hg : HI g b) (hh : HI h c)
    (H : ∀ x, 0 ≤ f x ∧ 0 ≤ g x ∧ h x ^ 2 ≤ f x * g x) : c ^ 2 ≤ a * b := by
  have := discrim_le_zero (a := a) (b := -2 * c) (c := b) fun t => ((((hf.mul (t ^ 2)).add hg).sub (hh.mul (2 * t))).nn fun x => by
    --> t : ℝ;  x : α  ⊢ 0 ≤ t ^ 2 * f x + g x - 2 * t * h x
    obtain ⟨p, q, r⟩ := H x
    --> p : 0 ≤ f x;  q : 0 ≤ g x;  r : h x ^ 2 ≤ f x * g x
    have := two_mul_le_add_of_sq_le_mul (r := t * h x) (mul_nonneg (sq_nonneg t) p) q (by rw [mul_pow, mul_assoc]; /-> ⊢ t ^ 2 * h x ^ 2 ≤ t ^ 2 * (f x * g x) -/ gcongr)
    --> this : 2 * (t * h x) ≤ t ^ 2 * f x + g x
    linarith).trans_eq (by ring)
  --> this : discrim a (-2 * c) b ≤ 0
  unfold discrim at this; /-> this : (-2 * c) ^ 2 - 4 * a * b ≤ 0 -/ linarith
end J
end

-- LB1
noncomputable section
namespace J
open MeasureTheory Finset Function Filter Topology
open scoped Real ComplexConjugate
abbrev Sp (N : ℕ) := Fin N → Bool
variable {N : ℕ}
lemma sum_upd (i : Fin N) (g : Sp N → ℝ) : ∑ s, g s = ∑ s : Sp N, (g (update s i true) + g (update s i false)) / 2 := by
  have inv : Involutive fun s : Sp N => update s i (!s i) := fun s => by simp
  have h := inv.bijective.sum_comp g
  --> h : ∑ i_1, g (update i_1 i !i_1 i) = ∑ i, g i
  rw [← sum_div, sum_congr rfl (g := fun s => g s + g (update s i (!s i))) (f := fun s : Sp N => g (update s i true) + g (update s i false)), sum_add_distrib, h]
  --> ⊢ ∑ s, g s = (∑ x, g x + ∑ i, g i) / 2
  · ring
  --> ⊢ ∀ x ∈ univ, g (update x i true) + g (update x i false) = g x + g (update x i !x i)
  intro s _
  --> s : Sp N;  a✝ : s ∈ univ  ⊢ g (update s i true) + g (update s i false) = g s + g (update s i !s i)
  have := update_eq_self i s
  --> this : update s i (s i) = s
  cases h : s i <;> rw [h] at this <;> simp [this, add_comm]
def sw (s : Sp N) (i j : Fin N) : Sp N := s ∘ Equiv.swap i j
lemma sw_eq (s : Sp N) (i j) : sw s i j = update (update s j (s i)) i (s j) := Equiv.comp_swap_eq_update _ _ _
@[simp] lemma sw_sw (s : Sp N) (i j) : sw (sw s i j) i j = s := by ext; /-> ⊢ sw (sw s i j) i j x✝ = s x✝ -/ simp [sw]
@[simp] lemma sw_self (s : Sp N) (i) : sw s i i = s := by simp [sw]
lemma sum_sw (i j) (g : Sp N → ℝ) : ∑ s, g (sw s i j) = ∑ s, g s := (Involutive.bijective fun s => sw_sw s i j).sum_comp g
def k0 (φ χ : Sp N → ℝ) : ℝ := ∑ s, φ s * χ s
def k1 (φ χ : Sp N → ℝ) (i j : Fin N) : ℝ := ∑ s, φ s * χ (sw s i j)
def k2 (φ χ : Sp N → ℝ) (i j k : Fin N) : ℝ := ∑ s, φ (sw s i k) * χ (sw s i j)
lemma k1' (φ χ : Sp N → ℝ) (i j) : ∑ s, φ (sw s i j) * χ s = k1 φ χ i j := by rw [← sum_sw i j]; /-> ⊢ ∑ s, φ (sw (sw s i j) i j) * χ (sw s i j) = k1 φ χ i j -/ simp [k1]
lemma k0_comm (φ χ : Sp N → ℝ) : k0 φ χ = k0 χ φ := by simp [k0, mul_comm]
lemma k1_comm (φ χ : Sp N → ℝ) (i j) : k1 φ χ i j = k1 χ φ i j := by rw [← k1']; /-> ⊢ ∑ s, φ (sw s i j) * χ s = k1 χ φ i j -/ simp [k1, mul_comm]
lemma k2_self (φ χ : Sp N → ℝ) (i j) : k2 φ χ i j j = k0 φ χ := sum_sw i j fun s => φ s * χ s
lemma k1_self (φ χ : Sp N → ℝ) (i) : k1 φ χ i i = k0 φ χ := by simp [k0, k1]
lemma k0_nn (φ : Sp N → ℝ) : 0 ≤ k0 φ φ := sum_nonneg fun _ _ => mul_self_nonneg _
abbrev Sq (N : ℕ) := Sp N × Bool × Bool
def v0 (φ : Sp N → ℝ) (κ : Sq N) : ℝ := if κ.2.2 = κ.2.1 then φ κ.1 else 0
def v1 (φ : Sp N → ℝ) (j : Fin N) (κ : Sq N) : ℝ := if κ.2.2 = κ.1 j then φ (update κ.1 j κ.2.1) else 0
def tq (i : Fin N) (κ : Sq N) : Sq N := (update κ.1 i κ.2.1, κ.1 i, κ.2.2)
variable (φ χ : Sp N → ℝ)
macro "spn" : tactic => `(tactic| (rw [Fintype.sum_prod_type, ← sub_eq_zero]; simp only [k0, k1, k2, mul_sum, ← sum_add_distrib, ← sum_sub_distrib]))
macro "spf" "[" h:Lean.Parser.Tactic.simpLemma,* "]" : tactic => `(tactic| (refine sum_eq_zero fun s _ => ?_; (simp [Fintype.sum_prod_type, v0, v1, tq, sw_eq, $h,*] <;> ring)))
lemma n00 : ∑ κ, v0 φ κ * v0 φ κ = 2 * k0 φ φ := by spn; /-> ⊢ ∑ x, (∑ y, v0 φ (x, y) * v0 φ (x, y) - 2 * (φ x * φ x)) = 0 -/ spf []
lemma n01 (j) : ∑ κ, v0 φ κ * v1 φ j κ = k0 φ φ := by spn; rw [sum_upd j]; /-> ⊢ ∑ s, (∑ y, v0 φ (update s j true, y) * v1 φ j (update s j true, y) - φ (update s j true) * φ (update s j true) + (∑ y, v0 φ (update s j false, y) * v1 φ j (update s j false, y) - φ (update s j false) * φ (update s j false))) / 2 = 0 -/ spf []
lemma n10 (j) : ∑ κ, v1 φ j κ * v0 φ κ = k0 φ φ := by rw [← n01 φ j]; /-> ⊢ ∑ κ, v1 φ j κ * v0 φ κ = ∑ κ, v0 φ κ * v1 φ j κ -/ simp only [mul_comm]
lemma uc {i j : Fin N} (h : ¬ i = j) (s : Sp N) (a b) : update (update s i a) j b = update (update s j b) i a := update_comm h _ _ _
lemma n11 (j k) : ∑ κ, v1 φ j κ * v1 φ k κ = if j = k then 2 * k0 φ φ else k1 φ φ j k := by
  split_ifs with h <;> spn
  --> h : j = k  ⊢ ∑ x, (∑ y, v1 φ j (x, y) * v1 φ k (x, y) - 2 * (φ x * φ x)) = 0
  · subst h; rw [sum_upd j]; /-> ⊢ ∑ s, (∑ y, v1 φ j (update s j true, y) * v1 φ j (update s j true, y) - 2 * (φ (update s j true) * φ (update s j true)) + (∑ y, v1 φ j (update s j false, y) * v1 φ j (update s j false, y) - 2 * (φ (update s j false) * φ (update s j false)))) / 2 = 0 -/ spf []
  --> h : ¬j = k  ⊢ ∑ x, (∑ y, v1 φ j (x, y) * v1 φ k (x, y) - φ x * φ (sw x j k)) = 0
  · rw [sum_upd j, sum_upd k]; spf [h, Ne.symm h, uc h]
lemma c00 (i) : ∑ κ, v0 φ κ * v0 χ (tq i κ) = k0 φ χ := by spn; rw [sum_upd i]; /-> ⊢ ∑ s, (∑ y, v0 φ (update s i true, y) * v0 χ (tq i (update s i true, y)) - φ (update s i true) * χ (update s i true) + (∑ y, v0 φ (update s i false, y) * v0 χ (tq i (update s i false, y)) - φ (update s i false) * χ (update s i false))) / 2 = 0 -/ spf []
lemma c01 (i j) : ∑ κ, v0 φ κ * v1 χ j (tq i κ) = if j = i then 2 * k0 φ χ else k1 φ χ i j := by
  split_ifs with h <;> spn
  --> h : j = i  ⊢ ∑ x, (∑ y, v0 φ (x, y) * v1 χ j (tq i (x, y)) - 2 * (φ x * χ x)) = 0
  · subst h; rw [sum_upd j]; /-> ⊢ ∑ s, (∑ y, v0 φ (update s j true, y) * v1 χ j (tq j (update s j true, y)) - 2 * (φ (update s j true) * χ (update s j true)) + (∑ y, v0 φ (update s j false, y) * v1 χ j (tq j (update s j false, y)) - 2 * (φ (update s j false) * χ (update s j false)))) / 2 = 0 -/ spf []
  --> h : ¬j = i  ⊢ ∑ x, (∑ y, v0 φ (x, y) * v1 χ j (tq i (x, y)) - φ x * χ (sw x i j)) = 0
  · rw [sum_upd j, sum_upd i]; spf [h, Ne.symm h, uc h]
lemma c10 (i j) : ∑ κ, v1 φ j κ * v0 χ (tq i κ) = if j = i then 2 * k0 φ χ else k1 φ χ i j := by
  split_ifs with h <;> spn
  --> h : j = i  ⊢ ∑ x, (∑ y, v1 φ j (x, y) * v0 χ (tq i (x, y)) - 2 * (φ x * χ x)) = 0
  · subst h; rw [sum_upd j]; /-> ⊢ ∑ s, (∑ y, v1 φ j (update s j true, y) * v0 χ (tq j (update s j true, y)) - 2 * (φ (update s j true) * χ (update s j true)) + (∑ y, v1 φ j (update s j false, y) * v0 χ (tq j (update s j false, y)) - 2 * (φ (update s j false) * χ (update s j false)))) / 2 = 0 -/ spf []
  --> h : ¬j = i  ⊢ ∑ x, (∑ y, v1 φ j (x, y) * v0 χ (tq i (x, y)) - φ x * χ (sw x i j)) = 0
  · rw [sum_upd j, sum_upd i]; spf [h, Ne.symm h, uc h]
lemma c11 (i j k) : ∑ κ, v1 φ j κ * v1 χ k (tq i κ) = if j = i then k0 φ χ else if k = i then k0 φ χ else
    if j = k then 2 * k1 φ χ i j else k2 φ χ i j k := by
  split_ifs with h h2 h3 <;> spn
  --> h : j = i  ⊢ ∑ x, (∑ y, v1 φ j (x, y) * v1 χ k (tq i (x, y)) - φ x * χ x) = 0
  · subst h
    --> ⊢ ∑ x, (∑ y, v1 φ j (x, y) * v1 χ k (tq j (x, y)) - φ x * χ x) = 0
    by_cases h : j = k
    --> h : j = k
    · subst h; rw [sum_upd j]; /-> ⊢ ∑ s, (∑ y, v1 φ j (update s j true, y) * v1 χ j (tq j (update s j true, y)) - φ (update s j true) * χ (update s j true) + (∑ y, v1 φ j (update s j false, y) * v1 χ j (tq j (update s j false, y)) - φ (update s j false) * χ (update s j false))) / 2 = 0 -/ spf []
    --> h : ¬j = k
    rw [sum_upd j, sum_upd k]; spf [h, Ne.symm h, uc h]
  --> h : ¬j = i;  h2 : k = i  ⊢ ∑ x, (∑ y, v1 φ j (x, y) * v1 χ k (tq i (x, y)) - φ x * χ x) = 0
  · subst h2; rw [sum_upd j, sum_upd k]; /-> h : ¬j = k  ⊢ (long) -/ spf [h, Ne.symm h, uc h]
  --> h : ¬j = i;  h2 : ¬k = i;  h3 : j = k
  --> ⊢ ∑ x, (∑ y, v1 φ j (x, y) * v1 χ k (tq i (x, y)) - 2 * (φ x * χ (sw x i j))) = 0
  · subst h3; rw [sum_upd j, sum_upd i]; /-> h2 : ¬j = i  ⊢ (long) -/ spf [h, Ne.symm h, uc h]
  --> h : ¬j = i;  h2 : ¬k = i;  h3 : ¬j = k
  --> ⊢ ∑ x, (∑ y, v1 φ j (x, y) * v1 χ k (tq i (x, y)) - φ (sw x i k) * χ (sw x i j)) = 0
  · rw [sum_upd j, sum_upd i, sum_upd k]; spf [h, Ne.symm h, uc h, h2, Ne.symm h2, uc h2, h3, Ne.symm h3, uc h3]
lemma bexp {κ : Type} [Fintype κ] (S : Finset (Fin N)) (a a' : ℝ) (b b' : Fin N → ℝ) (u u' : κ → ℝ) (v v' : Fin N → κ → ℝ) :
    ∑ t, (a * u t + ∑ j ∈ S, b j * v j t) * (a' * u' t + ∑ j ∈ S, b' j * v' j t) =
    a * a' * (∑ t, u t * u' t) + a * (∑ j ∈ S, b' j * ∑ t, u t * v' j t) + a' * (∑ j ∈ S, b j * ∑ t, v j t * u' t) +
      ∑ j ∈ S, b j * ∑ k ∈ S, b' k * ∑ t, v j t * v' k t := by
  simp only [add_mul, sum_mul]
  --> ⊢ ∑ x, (a * u x * (a' * u' x + ∑ j ∈ S, b' j * v' j x) + ∑ i ∈ S, b i * v i x * (a' * u' x + ∑ j ∈ S, b' j * v' j x)) = …
  simp only [mul_add, mul_sum, sum_add_distrib, sum_comm (s := (univ : Finset κ)) (t := S)]
  --> ⊢ ∑ x, a * u x * (a' * u' x) + ∑ y ∈ S, ∑ x, a * u x * (b' y * v' y x) + (∑ y ∈ S, ∑ x, b y * v y x * (a' * u' x) + ∑ x ∈ S, ∑ y ∈ S, ∑ x_1, b x * v x x_1 * (b' y * v' y x_1)) = ∑ i, a * a' * (u i * u' i) + ∑ x ∈ S, ∑ i, a * (b' x * (u i * v' x i)) + ∑ x ∈ S, ∑ i, a' * (b x * (v x i * u' i)) + ∑ x ∈ S, ∑ x_1 ∈ S, ∑ i, b x * (b' x_1 * (v x i * v' x_1 i))
  simp only [mul_comm, mul_left_comm, mul_assoc]; /-> ⊢ ∑ x, a * (a' * (u x * u' x)) + ∑ x ∈ S, ∑ x_1, a * (b' x * (u x_1 * v' x x_1)) + (∑ x ∈ S, ∑ x_1, a' * (b x * (u' x_1 * v x x_1)) + ∑ x ∈ S, ∑ x_1 ∈ S, ∑ x_2, b x * (b' x_1 * (v x x_2 * v' x_1 x_2))) = ∑ x, a * (a' * (u x * u' x)) + … + ∑ x ∈ S, ∑ x_1, a' * (b x * (u' x_1 * v x x_1)) + … -/ ring
lemma sum_if (S : Finset (Fin N)) {i} (hi : i ∈ S) (b f : Fin N → ℝ) (c) : ∑ j ∈ S, b j * (if j = i then c else f j) = b i * c + ∑ j ∈ S.erase i, b j * f j := by
  rw [← add_sum_erase _ _ hi, if_pos rfl]; congr 1
  --> ⊢ (∑ x ∈ S.erase i, b x * if x = i then c else f x) = ∑ j ∈ S.erase i, b j * f j
  exact sum_congr rfl fun j hj => by rw [if_neg (ne_of_mem_erase hj)]
def th (h : ℝ) (a b : Fin N → ℝ) (κ : Sq N) : ℝ := (h + ∑ j, a j) * v0 φ κ + ∑ j, b j * v1 φ j κ
def pa (i : Fin N) (p : ℝ) (a b : Fin N → ℝ) (s : Sp N) : ℝ := (p + ∑ j ∈ univ.erase i, a j) * φ s + ∑ j ∈ univ.erase i, b j * φ (sw s i j)
lemma th_norm (h a b) : ∑ κ, th φ h a b κ * th φ h a b κ = 2 * (h * h * k0 φ φ) + ∑ j, (2 * (h * (2 * a j + b j) * k0 φ φ) +
    2 * (a j * a j * k0 φ φ + a j * b j * k0 φ φ + b j * b j * k0 φ φ) +
    ∑ k ∈ univ.erase j, (2 * (a j * a k * k0 φ φ + a j * b k * k0 φ φ) + b j * b k * k1 φ φ j k)) := by
  unfold th
  --> ⊢ ∑ κ, ((h + ∑ j, a j) * v0 φ κ + ∑ j, b j * v1 φ j κ) * ((h + ∑ j, a j) * v0 φ κ + ∑ j, b j * v1 φ j κ) = …
  rw [bexp]
  --> ⊢ (h + ∑ j, a j) * (h + ∑ j, a j) * ∑ t, v0 φ t * v0 φ t + (h + ∑ j, a j) * ∑ j, b j * ∑ t, v0 φ t * v1 φ j t + (h + ∑ j, a j) * ∑ j, b j * ∑ t, v1 φ j t * v0 φ t + ∑ j, b j * ∑ k, b k * ∑ t, v1 φ j t * v1 φ k t = …
  simp only [n00, n01, n10, n11]
  --> ⊢ ((h + ∑ j, a j) * (h + ∑ j, a j) * (2 * k0 φ φ) + (h + ∑ j, a j) * ∑ x, b x * k0 φ φ + (h + ∑ j, a j) * ∑ x, b x * k0 φ φ + ∑ x, b x * ∑ x_1, b x_1 * if x = x_1 then 2 * k0 φ φ else k1 φ φ x x_1) = …
  have this (j) : ∑ k, b k * (if j = k then 2 * k0 φ φ else k1 φ φ j k) = b j * (2 * k0 φ φ) + ∑ k ∈ univ.erase j, b k * k1 φ φ j k := by
    simp only [eq_comm (a := j)]; /-> ⊢ (∑ x, b x * if x = j then 2 * k0 φ φ else k1 φ φ j x) = … -/ exact sum_if _ (mem_univ _) _ _ _
  simp only [this, sum_add_distrib, mul_add, mul_assoc, ← mul_sum]
  simp only [← mul_assoc, ← sum_mul, sum_erase_eq_sub (mem_univ _), mul_sub, sum_sub_distrib, sum_add_distrib, ← mul_sum]
  ring
lemma pa_cross (i : Fin N) (f f' h h' : ℝ) (a b a' b' : Fin N → ℝ) :
    (∑ s, pa φ i (f + h) a b s * pa χ i (f' + h') a' b' s) - ∑ κ, th φ h' a' b' κ * th χ h a b (tq i κ) =
    (f * f' + h' * (f - a i - 2 * b i) + h * (f' - a' i - 2 * b' i) - a i * a' i - 2 * a i * b' i - 2 * a' i * b i - b i * b' i) * k0 φ χ +
    ∑ j ∈ univ.erase i, ((f' - a' i) * (a j * k0 φ χ + b j * k1 φ χ i j) + (f - a i) * (a' j * k0 φ χ + b' j * k1 φ χ i j)
      - (b' i * (2 * a j + b j) + b i * (2 * a' j + b' j)) * k0 φ χ - b' j * (b j * (2 * k1 φ χ i j - k0 φ χ))) := by
  simp only [mul_comm (pa φ ..)]
  --> ⊢ ∑ x, pa χ i (f' + h') a' b' x * pa φ i (f + h) a b x - … = …
  unfold th pa
  --> ⊢ ∑ x, ((f' + h' + ∑ j ∈ univ.erase i, a' j) * χ x + ∑ j ∈ univ.erase i, b' j * χ (sw x i j)) * ((f + h + ∑ j ∈ univ.erase i, a j) * φ x + ∑ j ∈ univ.erase i, b j * φ (sw x i j)) - ∑ κ, ((h' + ∑ j, a' j) * v0 φ κ + ∑ j, b' j * v1 φ j κ) * ((h + ∑ j, a j) * v0 χ (tq i κ) + ∑ j, b j * v1 χ j (tq i κ)) = …
  rw [bexp, bexp]
  have e0 : ∑ s, χ s * φ s = k0 φ χ := k0_comm _ _
  have e1 (j) : ∑ s, χ s * φ (sw s i j) = k1 φ χ i j := k1_comm ..
  have e2 (j) : ∑ s, χ (sw s i j) * φ s = k1 φ χ i j := sum_congr rfl fun _ _ => mul_comm ..
  have e3 (j k) : ∑ s, χ (sw s i j) * φ (sw s i k) = k2 φ χ i j k := sum_congr rfl fun _ _ => mul_comm ..
  simp only [c00, c01, c10, c11, e0, e1, e2, e3, sum_if _ (mem_univ i)]
  rw [← add_sum_erase _ a (mem_univ i), ← add_sum_erase _ a' (mem_univ i), ← add_sum_erase _ (fun j => b' j * _) (mem_univ i)]
  have : ∑ j ∈ univ.erase i, b' j * ∑ k, b k * (if j = i then k0 φ χ else if k = i then k0 φ χ else if j = k then 2 * k1 φ χ i j else k2 φ χ i j k) =
      ∑ j ∈ univ.erase i, (b' j * (b i * k0 φ χ) + b' j * (b j * (2 * k1 φ χ i j - k0 φ χ)) + b' j * ∑ k ∈ univ.erase i, b k * k2 φ χ i j k) := by
    refine sum_congr rfl fun j hj => ?_
    --> j : Fin N;  hj : j ∈ univ.erase i  ⊢ (b' j * …) = … + …
    simp only [if_neg (ne_of_mem_erase hj)]
    --> ⊢ (b' j * ∑ x, b x * if x = i then k0 φ χ else if j = x then 2 * k1 φ χ i j else k2 φ χ i j x) = …
    simp only [eq_comm (a := j), sum_if _ (mem_univ i), sum_if _ hj]
    --> ⊢ b' j * (b i * k0 φ χ + (b j * (2 * k1 φ χ i j) + ∑ j_1 ∈ (univ.erase i).erase j, b j_1 * k2 φ χ i j j_1)) = … + b' j * ∑ j_1 ∈ univ.erase i, b j_1 * k2 φ χ i j j_1
    rw [← add_sum_erase _ _ hj, k2_self]; /-> ⊢ … = … + b' j * (b j * k0 φ χ + ∑ x ∈ (univ.erase i).erase j, b x * k2 φ χ i j x) -/ ring
  rw [this]
  simp only [if_true, sum_add_distrib, sum_sub_distrib, ← mul_sum, ← sum_mul]
  rw [← add_sum_erase _ b (mem_univ i)]
  ring
end J
end

-- LB2
noncomputable section
namespace J
open MeasureTheory Finset Function Filter Topology
open scoped Real ComplexConjugate
variable {N : ℕ}
structure St (N : ℕ) where
  Ψ : Cfg N → Sp N → ℝ
  sm : ∀ s, ContDiff ℝ (⊤ : ℕ∞) fun X => Ψ X s
  cs : ∃ R, ∀ X, R < ‖X‖ → Ψ X = 0
  anti : ∀ i j, i ≠ j → ∀ X s, Ψ (X ∘ Equiv.swap i j) (sw s i j) = -Ψ X s
  nm : ∫ X, k0 (Ψ X) (Ψ X) = 1
variable (S : St N)
@[fun_prop] lemma St.cont (s) : Continuous fun X => S.Ψ X s := (S.sm s).continuous
def K0 (X Y : Cfg N) := k0 (S.Ψ X) (S.Ψ Y)
def K1 (i j : Fin N) (X Y : Cfg N) := k1 (S.Ψ X) (S.Ψ Y) i j
def nr (X : Cfg N) := √(K0 S X X)
lemma nr_sq (X) : nr S X * nr S X = K0 S X X := Real.mul_self_sqrt (k0_nn _)
lemma dn_nn (X) : 0 ≤ K0 S X X := k0_nn _
lemma dn_hi : HI (fun X => K0 S X X) 1 := ⟨.of_integral_ne_zero (S.nm.trans_ne one_ne_zero), S.nm⟩
structure Ker (K : Cfg N → Cfg N → ℝ) : Prop where
  c : Continuous fun p : Cfg N × Cfg N => K p.1 p.2
  s : ∀ X Y, K X Y = K Y X
  b : ∀ X Y, |K X Y| ≤ nr S X * nr S Y
lemma k0_le (φ χ : Sp N → ℝ) : |k0 φ χ| ≤ √(k0 φ φ) * √(k0 χ χ) := by
  rw [← Real.sqrt_mul (k0_nn _)]
  --> ⊢ |k0 φ χ| ≤ √(k0 φ φ * k0 χ χ)
  exact Real.abs_le_sqrt (by simpa only [k0, sq] using sum_mul_sq_le_sq_mul_sq univ φ χ)
lemma ker0 : Ker S (K0 S) := ⟨by unfold K0 k0; fun_prop, fun _ _ => k0_comm _ _, fun _ _ => k0_le _ _⟩
lemma ker1 (i j) : Ker S (K1 S i j) := ⟨by unfold K1 k1; fun_prop, fun _ _ => k1_comm _ _ _ _, fun X Y =>
  (k0_le (S.Ψ X) fun s => S.Ψ Y (sw s i j)).trans_eq (by unfold nr K0; congr 2; /-> ⊢ (k0 (fun s => S.Ψ Y (sw s i j)) fun s => S.Ψ Y (sw s i j)) = k0 (S.Ψ Y) (S.Ψ Y) -/ exact k2_self _ _ _ _)⟩
@[fun_prop] lemma K0_c : Continuous fun p : Cfg N × Cfg N => K0 S p.1 p.2 := (ker0 S).c
@[fun_prop] lemma K0_m : Measurable fun p : Cfg N × Cfg N => K0 S p.1 p.2 := (ker0 S).c.measurable
@[fun_prop] lemma nr_c : Continuous (nr S) := by unfold nr; /-> ⊢ Continuous fun X => √(K0 S X X) -/ fun_prop
lemma cs_of {E F : Type} [NormedAddCommGroup E] [ProperSpace E] [Zero F] {f : E → F} (R) (h : ∀ x, R < ‖x‖ → f x = 0) : HasCompactSupport f :=
  .intro (isCompact_closedBall 0 R) (by simpa using h)
abbrev O2 (N : ℕ) := Cfg N × Space
abbrev O3 (N : ℕ) := O2 N × Space
def tp (i : Fin N) (p : O2 N) : O2 N := (update p.1 i p.2, p.1 i)
lemma mp_ex {A B C : Type} [MeasureSpace A] [MeasureSpace B] [MeasureSpace C] [SFinite (volume : Measure A)] [SFinite (volume : Measure B)] [SFinite (volume : Measure C)] :
    MeasurePreserving fun p : (A × B) × C => ((p.1.1, p.2), p.1.2) :=
  ((measurePreserving_prodAssoc volume volume volume).symm.comp ((MeasurePreserving.id volume).prod Measure.measurePreserving_swap)).comp (measurePreserving_prodAssoc volume volume volume)
lemma mp_tp (i : Fin N) : MeasurePreserving (tp i) := by
  obtain ⟨m, e, mp, e1, e2, -⟩ := slice Space i
  --> m : ℕ;  e : (Fin m → Space) × Space ≃ᵐ (Fin N → Space);  mp : MeasurePreserving (⇑e) volume volume
  --> e1 : ∀ (p : (Fin m → Space) × Space), e p i = p.2
  --> e2 : ∀ (p : (Fin m → Space) × Space) (x : Space), update (e p) i x = e (p.1, x)
  have := ((mp.prod (.id (volume : Measure Space))).comp mp_ex).comp (mp.symm.prod (.id volume))
  --> this : MeasurePreserving ((Prod.map (⇑e) id ∘ fun p => ((p.1.1, p.2), p.1.2)) ∘ Prod.map (⇑e.symm) id) (volume.prod volume) (volume.prod volume)
  convert! this using 1
  --> ⊢ tp i = (Prod.map (⇑e) id ∘ fun p => ((p.1.1, p.2), p.1.2)) ∘ Prod.map (⇑e.symm) id
  funext ⟨X, x⟩
  --> X : Cfg N;  x : Space
  --> ⊢ tp i (X, x) = ((Prod.map (⇑e) id ∘ fun p => ((p.1.1, p.2), p.1.2)) ∘ Prod.map (⇑e.symm) id) (X, x)
  obtain ⟨p, rfl⟩ := e.surjective X
  --> p : (Fin m → Space) × Space
  --> ⊢ tp i (e p, x) = ((Prod.map (⇑e) id ∘ fun p => ((p.1.1, p.2), p.1.2)) ∘ Prod.map (⇑e.symm) id) (e p, x)
  simp [tp, e1, e2]
lemma mp_t3 (i : Fin N) : MeasurePreserving fun ω : O3 N => (tp i ω.1, ω.2) := (mp_tp i).prod (.id _)
variable {S} {K : Cfg N → Cfg N → ℝ}
lemma Ker.cs (h : Ker S K) : ∃ R, ∀ X Y, R < ‖X‖ ∨ R < ‖Y‖ → K X Y = 0 := by
  obtain ⟨R, hR⟩ := S.cs
  --> R : ℝ;  hR : ∀ (X : Cfg N), R < ‖X‖ → S.Ψ X = 0
  exact ⟨R, fun X Y k => by rcases k with k | k <;> simpa [nr, K0, k0, hR _ k] using h.b X Y⟩
lemma Ker.cs1 (h : Ker S K) : HasCompactSupport fun X => K X X := by
  obtain ⟨R, hR⟩ := h.cs
  --> R : ℝ;  hR : ∀ (X Y : Cfg N), R < ‖X‖ ∨ R < ‖Y‖ → K X Y = 0
  exact cs_of R fun X k => hR _ _ (.inl k)
lemma Ker.i1 (h : Ker S K) {f : Cfg N → ℝ} (hf : Continuous f) : Integrable fun X => f X * K X X :=
  (hf.mul (h.c.comp (continuous_id.prodMk continuous_id))).integrable_of_hasCompactSupport h.cs1.mul_left
lemma Ker.i2 (h : Ker S K) (i) {f : O2 N → ℝ} (hf : Continuous f) : Integrable fun p => f p * K p.1 (update p.1 i p.2) := by
  obtain ⟨R, hR⟩ := h.cs
  --> R : ℝ;  hR : ∀ (X Y : Cfg N), R < ‖X‖ ∨ R < ‖Y‖ → K X Y = 0
  have := h.c
  --> this : Continuous fun p => K p.1 p.2
  refine Continuous.integrable_of_hasCompactSupport (by fun_prop) (cs_of R fun p k => ?_)
  --> p : O2 N;  k : R < ‖p‖  ⊢ f p * K p.1 (update p.1 i p.2) = 0
  rw [hR, mul_zero]
  --> ⊢ R < ‖p.1‖ ∨ R < ‖update p.1 i p.2‖
  exact (lt_max_iff.1 k).imp_right fun k => k.trans_le (by simpa using norm_le_pi_norm (update p.1 i p.2) i)
def Xf (K : Cfg N → Cfg N → ℝ) (i j : Fin N) (e : Tr) := ∫ p : O2 N, e.k (p.1 i - p.1 j) (p.2 - p.1 j) * K p.1 (update p.1 i p.2)
def Of (K : Cfg N → Cfg N → ℝ) (i : Fin N) (a : ℝ) := ∫ p : O2 N, G a (p.1 i - p.2) * K p.1 (update p.1 i p.2)
def Lf (K : Cfg N → Cfg N → ℝ) (i j : Fin N) (a : ℝ) := ∫ X : Cfg N, G a (X i - X j) * K X X
lemma Ker.X (h : Ker S K) (i j) (e : Tr) : HI (fun p : O2 N => e.k (p.1 i - p.1 j) (p.2 - p.1 j) * K p.1 (update p.1 i p.2)) (Xf K i j e) :=
  .of (h.i2 i (by unfold Tr.k; /-> ⊢ Continuous fun p => G e.a (p.1 i - p.1 j) * G e.b (p.2 - p.1 j) * G e.c (p.1 i - p.1 j - (p.2 - p.1 j)) -/ fun_prop))
lemma Ker.O (h : Ker S K) (i a) : HI (fun p : O2 N => G a (p.1 i - p.2) * K p.1 (update p.1 i p.2)) (Of K i a) := .of (h.i2 i (by fun_prop))
lemma Ker.L (h : Ker S K) (i j a) : HI (fun X : Cfg N => G a (X i - X j) * K X X) (Lf K i j a) := .of (h.i1 (by fun_prop))
def a0 : ℝ := 0.000001
lemma a0_pos : 0 < a0 := by norm_num [a0]
def Tr.ok (e : Tr) := a0 ≤ e.a ∧ 0 ≤ e.b ∧ 0 ≤ e.c
def Tr.OK (e : Tr) := a0 ≤ e.a ∧ a0 ≤ e.b ∧ 0 ≤ e.c
lemma Tr.OK.ok {e : Tr} (h : e.OK) : e.ok := ⟨h.1, a0_pos.le.trans h.2.1, h.2.2⟩
lemma Tr.ok.p {e : Tr} (h : e.ok) : 0 < e.a ∧ 0 ≤ e.b ∧ 0 ≤ e.c := ⟨a0_pos.trans_le h.1, h.2⟩
lemma Tr.OK.p {e : Tr} (h : e.OK) : 0 < e.a ∧ 0 < e.b ∧ 0 ≤ e.c := ⟨a0_pos.trans_le h.1, a0_pos.trans_le h.2.1, h.2.2⟩
def Tr.E (e : Tr) (x y z : Space) := G e.a (x - z) * G e.b (y - z) * G e.c (x - y)
def SS (e f : Tr) := e.a + e.b + f.a + f.b
def tX (e f : Tr) : Tr := ⟨e.c + (e.a + f.b) * e.b / SS e f, e.b * f.a / SS e f, f.c + (e.a + f.b) * f.a / SS e f⟩
def tB (e f : Tr) : Tr := ⟨e.c + e.a * (e.b + f.b) / SS e f, f.c + (e.b + f.b) * f.a / SS e f, e.a * f.a / SS e f⟩
def tO (e f : Tr) := e.c + f.c + (e.a + f.b) * (f.a + e.b) / SS e f
def tU (e f : Tr) := e.c + (e.a + f.a) * e.b / SS e f
def tV (e f : Tr) := f.c + (e.a + f.a) * f.b / SS e f
def tL (e f : Tr) := e.b * f.b / SS e f + tU e f * tV e f / (tU e f + tV e f)
def tC (e f : Tr) := I2 (e.c + f.c) (e.b + f.b) (e.a + f.a)
variable {e f : Tr}
lemma SS_pos (he : e.ok) (hf : f.ok) : 0 < SS e f := by
  obtain ⟨_, _, _⟩ := he.p; obtain ⟨_, _, _⟩ := hf.p; unfold SS; /-> left✝³ : 0 < e.a;  left✝² : 0 ≤ e.b;  right✝¹ : 0 ≤ e.c;  left✝¹ : 0 < f.a;  left✝ : 0 ≤ f.b;  right✝ : 0 ≤ f.c  ⊢ 0 < e.a + e.b + f.a + f.b -/ positivity
lemma fibs {α : Type} [MeasureSpace α] [SFinite (volume : Measure α)] {k : α × Space → ℝ} {g m : α → ℝ} {v s : ℝ} (h : HI (fun x => m x * g x) v) (hs : 0 < s)
    (a b c : ℝ) (x y w : α → Space) (C : α → ℝ) (h1 : a + b + c = s) (hm : Measurable fun p => k p * g p.1) (h0 : ∀ p, 0 ≤ k p)
    (h2 : ∀ p z, C p * (G a (x p - z) * G b (y p - z) * G c (w p - z)) = k (p, z))
    (h3 : ∀ p, m p = C p * (G (a * b / s) (x p - y p) * G (a * c / s) (x p - w p) * G (b * c / s) (y p - w p))) :
    HI (fun p => k p * g p.1) (II s * v) := by
  subst h1
  --> hs : 0 < a + b + c
  --> h3 : ∀ (p : α), m p = C p * (G (a * b / (a + b + c)) (x p - y p) * G (a * c / (a + b + c)) (x p - w p) * G (b * c / (a + b + c)) (y p - w p))
  --> ⊢ HI (fun p => k p * g p.1) (II (a + b + c) * v)
  exact HI.fib ((h.mul _).cg (fun _ => (mul_assoc ..).symm) rfl) hm h0 fun p => ((star3 hs _ _ _).mul _).cg (h2 p) (by rw [h3]; /-> p : α  ⊢ C p * (G (a * b / (a + b + c)) (x p - y p) * G (a * c / (a + b + c)) (x p - w p) * G (b * c / (a + b + c)) (y p - w p) * II (a + b + c)) = II (a + b + c) * (C p * (G (a * b / (a + b + c)) (x p - y p) * G (a * c / (a + b + c)) (x p - w p) * G (b * c / (a + b + c)) (y p - w p))) -/ ring)
macro "atm" : tactic => `(tactic| (
  · unfold SS; ring
  · apply Continuous.measurable; unfold Tr.E; fun_prop
  · intro p; unfold Tr.E; positivity
  · intro p z; simp only [Tr.E]; gs
  · intro p; simp only [Tr.k, tX, tB, tO, tU, tV]; gs))
lemma Ker.AX (h : Ker S K) (i j) (he : e.ok) (hf : f.ok) : HI (fun ω : O3 N => e.E (ω.1.1 i) (ω.1.1 j) ω.2 * f.E ω.1.2 (ω.1.1 i) ω.2 * K ω.1.1 (update ω.1.1 i ω.1.2))
    (II (SS e f) * Xf K i j (tX e f)) := by
  have := h.c
  --> this : Continuous fun p => K p.1 p.2
  refine fibs (h.X i j _) (SS_pos he hf) (e.a + f.b) e.b f.a (·.1 i) (·.1 j) (·.2) (fun p => G e.c (p.1 i - p.1 j) * G f.c (p.2 - p.1 i)) ?_ ?_ ?_ ?_ ?_
  --> ⊢ e.a + f.b + e.b + f.a = SS e f
  atm
lemma Ker.AB (h : Ker S K) (i j) (he : e.ok) (hf : f.ok) : HI (fun ω : O3 N => e.E (ω.1.1 i) (ω.1.1 j) ω.2 * f.E ω.1.2 (ω.1.1 j) ω.2 * K ω.1.1 (update ω.1.1 i ω.1.2))
    (II (SS e f) * Xf K i j (tB e f)) := by
  have := h.c
  --> this : Continuous fun p => K p.1 p.2
  refine fibs (h.X i j _) (SS_pos he hf) e.a (e.b + f.b) f.a (·.1 i) (·.1 j) (·.2) (fun p => G e.c (p.1 i - p.1 j) * G f.c (p.2 - p.1 j)) ?_ ?_ ?_ ?_ ?_
  --> ⊢ e.a + (e.b + f.b) + f.a = SS e f
  atm
lemma Ker.AO (h : Ker S K) (i) (he : e.ok) (hf : f.ok) : HI (fun ω : O3 N => e.E (ω.1.1 i) ω.1.2 ω.2 * f.E ω.1.2 (ω.1.1 i) ω.2 * K ω.1.1 (update ω.1.1 i ω.1.2))
    (II (SS e f) * Of K i (tO e f)) := by
  have := h.c
  --> this : Continuous fun p => K p.1 p.2
  refine fibs (h.O i _) (SS_pos he hf) (e.a + f.b) (f.a + e.b) 0 (·.1 i) (·.2) (·.2) (fun p => G (e.c + f.c) (p.2 - p.1 i)) ?_ ?_ ?_ ?_ ?_
  --> ⊢ e.a + f.b + (f.a + e.b) + 0 = SS e f
  atm
lemma Ker.AL (h : Ker S K) (i j) (he : e.OK) (hf : f.OK) : HI (fun ω : O3 N => e.E ω.1.2 (ω.1.1 i) ω.2 * f.E ω.1.2 (ω.1.1 j) ω.2 * K ω.1.1 ω.1.1)
    (II (SS e f) * (II (tU e f + tV e f) * Lf K i j (tL e f))) := by
  have := h.c
  --> this : Continuous fun p => K p.1 p.2
  have p : 0 < tU e f + tV e f := by obtain ⟨_, _, _⟩ := he.p; obtain ⟨_, _, _⟩ := hf.p; unfold tU tV SS; /-> left✝³ : 0 < e.a;  left✝² : 0 < e.b;  right✝¹ : 0 ≤ e.c;  left✝¹ : 0 < f.a;  left✝ : 0 < f.b;  right✝ : 0 ≤ f.c  ⊢ 0 < e.c + (e.a + f.a) * e.b / (e.a + e.b + f.a + f.b) + (f.c + (e.a + f.a) * f.b / (e.a + e.b + f.a + f.b)) -/ positivity
  have H := HI.fib (k := fun p : O2 N => G (e.b * f.b / SS e f) (p.1 i - p.1 j) * (G (tU e f) (p.1 i - p.2) * G (tV e f) (p.1 j - p.2)))
    (((h.L i j (tL e f)).mul (II (tU e f + tV e f))).cg (fun _ => (mul_assoc ..).symm) rfl) (Continuous.measurable (by fun_prop)) (fun _ => by positivity)
    fun X => ((star2 p (X i) (X j)).mul (G (e.b * f.b / SS e f) (X i - X j))).cg (fun _ => rfl) (by simp only [tL, G_add]; /-> X : Cfg N  ⊢ G (e.b * f.b / SS e f) (X i - X j) * (G (tU e f * tV e f / (tU e f + tV e f)) (X i - X j) * II (tU e f + tV e f)) = II (tU e f + tV e f) * (G (e.b * f.b / SS e f) (X i - X j) * G (tU e f * tV e f / (tU e f + tV e f)) (X i - X j)) -/ ring)
  --> H : HI (fun p => G (e.b * f.b / SS e f) (p.1 i - p.1 j) * (G (tU e f) (p.1 i - p.2) * G (tV e f) (p.1 j - p.2)) * K p.1 p.1) (II (tU e f + tV e f) * Lf K i j (tL e f))
  refine fibs H (SS_pos he.ok hf.ok) (e.a + f.a) e.b f.b (·.2) (·.1 i) (·.1 j) (fun p => G e.c (p.2 - p.1 i) * G f.c (p.2 - p.1 j)) ?_ ?_ ?_ ?_ ?_
  --> ⊢ e.a + f.a + e.b + f.b = SS e f
  atm
variable (S)
lemma fib2 {k : Cfg N × Space × Space → ℝ} {m : Cfg N → ℝ} {v} (h : HI (fun X => m X * K0 S X X) v) (hm : Measurable k) (h0 : ∀ p, 0 ≤ k p)
    (hk : ∀ X, HI (fun p => k (X, p)) (m X)) : HI (fun ω : O3 N => k (ω.1.1, ω.1.2, ω.2) * K0 S ω.1.1 ω.1.1) v :=
  (HI.fib h (by fun_prop) h0 hk).comp (measurePreserving_prodAssoc volume volume volume)
lemma AC (i) (he : e.OK) (hf : f.ok) : HI (fun ω : O3 N => e.E ω.1.2 (ω.1.1 i) ω.2 * f.E ω.1.2 (ω.1.1 i) ω.2 * K0 S ω.1.1 ω.1.1) (tC e f) := by
  have p : Tr.PD ⟨e.c + f.c, e.b + f.b, e.a + f.a⟩ := by
    obtain ⟨_, _, _⟩ := he.p; obtain ⟨_, _, _⟩ := hf.p; /-> left✝³ : 0 < e.a;  left✝² : 0 < e.b;  right✝¹ : 0 ≤ e.c;  left✝¹ : 0 < f.a;  left✝ : 0 ≤ f.b;  right✝ : 0 ≤ f.c -/ constructor <;> dsimp only <;> positivity
  refine fib2 S (k := fun p => e.E p.2.1 (p.1 i) p.2.2 * f.E p.2.1 (p.1 i) p.2.2) (m := fun _ => tC e f) (by simpa using (dn_hi S).mul _)
    (by unfold Tr.E; fun_prop) (fun _ => by unfold Tr.E; positivity) fun X => ?_
  --> X : Cfg N
  --> ⊢ HI (fun p => e.E (X, p).2.1 ((X, p).1 i) (X, p).2.2 * f.E (X, p).2.1 ((X, p).1 i) (X, p).2.2) (tC e f)
  have m := Measure.measurePreserving_sub_left volume (X i)
  --> m : MeasurePreserving (fun t => X i - t) volume volume
  exact (p.hi.comp (m.prod m)).cg (fun _ => by simp only [Tr.k, Tr.E, Prod.map]; gs) rfl
lemma AV {L} (hL : 0 ≤ L) {a b} (h : 0 < a + b) : HI (fun ω : O3 N => G a (ω.1.2 - ω.2) * G b (ω.1.2 - ω.2) * (ch L ω.2 * K0 S ω.1.1 ω.1.1)) (L ^ 3 * II (a + b)) := by
  refine (fib2 S (k := fun p => G (a + b) (p.2.2 - p.2.1) * ch L p.2.2) ((dn_hi S).mul (II (a + b) * L ^ 3))
    (by fun_prop) (fun _ => mul_nonneg (G_nn _ _) (ch_nn _ _)) fun X => ?_).cg (fun ω => by simp only [G_add, G_comm _ ω.2]; ring) (by ring)
  --> X : Cfg N  ⊢ HI (fun p => G (a + b) ((X, p).2.2 - (X, p).2.1) * ch L (X, p).2.2) (II (a + b) * L ^ 3)
  exact (HI.fib (k := fun p => G (a + b) (p.1 - p.2)) ((ch_hi hL).mul _) (by fun_prop) (fun _ => G_nn _ _) fun x => hi_G' h x).swap
def out (L a : ℝ) (x : Space) := ∫ z, (1 - ch L z) * G a (x - z)
lemma out_hi (L) {a} (h : 0 < a) (x) : HI (fun z => (1 - ch L z) * G a (x - z)) (out L a x) :=
  .of ((hi_G' h x).i.bdd_mul (c := 1) (Measurable.aestronglyMeasurable (by fun_prop)) (.of_forall fun z => by rcases ch_01 L z with h | h <;> simp [h]))
lemma out_nn (L a x) : 0 ≤ out L a x := integral_nonneg fun _ => mul_nonneg (sub_nonneg.2 (ch_le _ _)) (G_nn _ _)
lemma out_le (L) {a} (h : 0 < a) (x) : out L a x ≤ II a := (out_hi L h x).le (hi_G' h x) fun z => by nlinarith [ch_nn L z, G_nn a (x - z)]
@[fun_prop] lemma out_m (L a) : Measurable (out L a) :=
  (StronglyMeasurable.integral_prod_right (Measurable.stronglyMeasurable (by fun_prop))).measurable
def Out (L : ℝ) (i : Fin N) := ∫ X : Cfg N, out L a0 (X i) * K0 S X X
lemma Out_hi (L i) : HI (fun X : Cfg N => out L a0 (X i) * K0 S X X) (Out S L i) :=
  .of ((dn_hi S).i.bdd_mul (Measurable.aestronglyMeasurable (by fun_prop)) (.of_forall fun _ => (abs_of_nonneg (out_nn ..)).trans_le (out_le L a0_pos _)))
lemma AE (L i) : HI (fun ω : O3 N => G a0 (ω.1.2 - ω.2) * ((1 - ch L ω.2) * G a0 (ω.1.1 i - ω.2)) * K0 S ω.1.1 ω.1.1) (II a0 * Out S L i) := by
  refine fib2 S (k := fun p => G a0 (p.2.1 - p.2.2) * ((1 - ch L p.2.2) * G a0 (p.1 i - p.2.2))) (((Out_hi S L i).mul _).cg (fun _ => (mul_assoc ..).symm) rfl)
    (by fun_prop) (fun p => by have := sub_nonneg.2 (ch_le L p.2.2); positivity) fun X => ?_
  --> X : Cfg N
  --> ⊢ HI (fun p => G a0 ((X, p).2.1 - (X, p).2.2) * ((1 - ch L (X, p).2.2) * G a0 ((X, p).1 i - (X, p).2.2))) (II a0 * out L a0 (X i))
  exact (HI.fib (k := fun p => G a0 (p.2 - p.1)) ((out_hi L a0_pos (X i)).mul _) (by fun_prop) (fun _ => G_nn _ _) fun x => (hi_G' a0_pos x).cg (fun _ => G_comm ..) rfl).swap

lemma pauli_abs {α : Type} [MeasurableSpace α] {μ : Measure α} {Θ : α → ℝ} (h : MemLp Θ 2 μ) (T : Fin N → α → α) (mp : ∀ i, MeasurePreserving (T i) μ μ)
    (inv : ∀ i x, T i (T i x) = x) (an : ∀ i j, i ≠ j → ∀ x, Θ (T j (T i x)) = -Θ (T j x)) :
    Integrable (fun x => Θ x * Θ x - ∑ i, Θ x * Θ (T i x)) μ ∧ 0 ≤ ∫ x, (Θ x * Θ x - ∑ i, Θ x * Θ (T i x)) ∂μ := by
  letI : MeasureSpace α := ⟨μ⟩
  obtain ⟨n, hn⟩ : ∃ n, HI (fun x => Θ x * Θ x) n := ⟨_, .of (h.integrable_mul h)⟩
  have this (i) : ∃ c, HI (fun x => Θ x * Θ (T i x)) c := ⟨_, .of (h.integrable_mul (h.comp_measurePreserving (mp i)))⟩
  choose c hc using this
  --> this : MeasureSpace α;  c : Fin N → ℝ;  hc : ∀ (i : Fin N), HI (fun x => Θ x * Θ (T i x)) (c i)
  have k (i j) : HI (fun x => Θ (T i x) * Θ (T j x)) ((if i = j then n + c j else 0) - c j) := by
    split_ifs with e
    --> e : i = j  ⊢ HI (fun x => Θ (T i x) * Θ (T j x)) (n + c j - c j)
    · subst e; /-> ⊢ HI (fun x => Θ (T i x) * Θ (T i x)) (n + c i - c i) -/ simpa using hn.comp (mp i)
    --> e : ¬i = j  ⊢ HI (fun x => Θ (T i x) * Θ (T j x)) (0 - c j)
    · simpa [inv, an i j e] using ((hc j).mul (-1)).comp (mp i)
  have a := HI.sum (s := univ) fun i _ => hc i
  --> a : HI (fun x => ∑ i, Θ x * Θ (T i x)) (∑ i, c i)
  refine ⟨(hn.sub a).i, le_of_le_of_eq ?_ (hn.sub a).e.symm⟩
  --> ⊢ 0 ≤ n - ∑ i, c i
  have := ((hn.sub (a.mul 2)).add (HI.sum (s := univ) fun i _ => HI.sum (s := univ) fun j _ => k i j)).nn fun x => by
    --> x : α  ⊢ 0 ≤ Θ x * Θ x - 2 * ∑ i, Θ x * Θ (T i x) + ∑ i, ∑ i_1, Θ (T i x) * Θ (T i_1 x)
    simp only [← mul_sum, ← sum_mul]; /-> ⊢ 0 ≤ Θ x * Θ x - 2 * (Θ x * ∑ i, Θ (T i x)) + (∑ i, Θ (T i x)) * ∑ i, Θ (T i x) -/ nlinarith [sq_nonneg (Θ x - ∑ i, Θ (T i x))]
  --> this : 0 ≤ n - 2 * ∑ i, c i + ∑ i, ∑ i_1, ((if i = i_1 then n + c i_1 else 0) - c i_1)
  simp [sum_add_distrib] at this
  --> this : 0 ≤ n - 2 * ∑ i, c i + (↑N * n + ∑ i, c i - ↑N * ∑ i, c i)
  nlinarith [N.cast_nonneg (α := ℝ)]
lemma th_anti {i j} (e : i ≠ j) (X h) (a b : Fin N → ℝ) (s τ) :
    th (S.Ψ (X ∘ Equiv.swap i j)) h (fun k => a (Equiv.swap i j k)) (fun k => b (Equiv.swap i j k)) (sw s i j, τ) = -th (S.Ψ X) h a b (s, τ) := by
  have this (k) : v1 (S.Ψ (X ∘ Equiv.swap i j)) k (sw s i j, τ) = -v1 (S.Ψ X) (Equiv.swap i j k) (s, τ) := by
    simp only [v1, neg_ite, neg_zero, ← S.anti i j e]
    --> ⊢ (if τ.2 = sw s i j k then S.Ψ (X ∘ ⇑(Equiv.swap i j)) (update (sw s i j) k τ.1) else 0) = if τ.2 = s ((Equiv.swap i j) k) then S.Ψ (X ∘ ⇑(Equiv.swap i j)) (sw (update s ((Equiv.swap i j) k) τ.1) i j) else 0
    simp only [sw, update_comp_equiv, Equiv.symm_apply_apply]; /-> ⊢ (if τ.2 = (s ∘ ⇑(Equiv.swap i j)) k then S.Ψ (X ∘ ⇑(Equiv.swap i j)) (update (s ∘ ⇑(Equiv.swap i j)) k τ.1) else 0) = if τ.2 = s ((Equiv.swap i j) k) then S.Ψ (X ∘ ⇑(Equiv.swap i j)) (update (s ∘ ⇑(Equiv.swap i j)) k τ.1) else 0 -/ rfl
  simp only [th, this, Equiv.sum_comp _ a, Equiv.sum_comp _ fun k => b k * -v1 (S.Ψ X) k (s, τ), v0, S.anti i j e]
  --> ⊢ ((h + ∑ i, a i) * if τ.2 = τ.1 then -S.Ψ X s else 0) + ∑ i, b i * -v1 (S.Ψ X) i (s, τ) = -(((h + ∑ i, a i) * if τ.2 = τ.1 then S.Ψ X s else 0) + ∑ j, b j * v1 (S.Ψ X) j (s, τ))
  split_ifs <;> simp [add_comm]
def TH (h : Space → Space → ℝ) (A B : Space → Space → Space → ℝ) (ω : O3 N) :=
  th (S.Ψ ω.1.1) (h ω.1.2 ω.2) (fun j => A ω.1.2 (ω.1.1 j) ω.2) (fun j => B ω.1.2 (ω.1.1 j) ω.2)
lemma pauli (h A B) (hm : ∀ κ, Measurable fun ω => TH S h A B ω κ) {g} (hg : Integrable g) (hb : ∀ ω, ∑ κ, TH S h A B ω κ * TH S h A B ω κ ≤ g ω) :
    ∃ v, 0 ≤ v ∧ HI (fun ω => ∑ κ, TH S h A B ω κ * TH S h A B ω κ - ∑ i, ∑ κ, TH S h A B ω κ * TH S h A B (tp i ω.1, ω.2) (tq i κ)) v := by
  have m : Measurable fun p : O3 N × Sq N => TH S h A B p.1 p.2 := measurable_from_prod_countable_left hm
  have iv (i : Fin N) : Involutive (tq i) := fun _ => by simp [tq]
  have L : MemLp (fun p : O3 N × Sq N => TH S h A B p.1 p.2) 2 (volume.prod .count) := by
    refine (memLp_two_iff_integrable_sq m.aestronglyMeasurable).2 ((hg.comp_fst _).mono' (m.pow_const 2).aestronglyMeasurable (.of_forall fun p => ?_))
    --> p : O3 N × Sq N  ⊢ ‖TH S h A B p.1 p.2 ^ 2‖ ≤ g p.1
    rw [Real.norm_of_nonneg (sq_nonneg _), sq]
    --> ⊢ TH S h A B p.1 p.2 * TH S h A B p.1 p.2 ≤ g p.1
    exact (single_le_sum (fun κ _ => mul_self_nonneg (TH S h A B p.1 κ)) (mem_univ _)).trans (hb _)
  obtain ⟨a, b⟩ := pauli_abs L (fun i => Prod.map (fun ω => (tp i ω.1, ω.2)) (tq i))
    (fun i => (mp_t3 i).prod ⟨.of_discrete, Measure.ext_of_singleton fun a => by
      --> i : Fin N;  a : Sq N  ⊢ (Measure.map (tq i) Measure.count) {a} = Measure.count {a}
      rw [Measure.map_apply .of_discrete (by simp), ← (iv i).image_eq_preimage_symm]; /-> ⊢ Measure.count (tq i '' {a}) = Measure.count {a} -/ simp⟩)
    (fun i x => by simp [Prod.map, tp, iv i _]) (by
    --> ⊢ ∀ (i j : Fin N), i ≠ j → ∀ (x : O3 N × Sq N), TH S h A B (Prod.map (fun ω => (tp j ω.1, ω.2)) (tq j) (Prod.map (fun ω => (tp i ω.1, ω.2)) (tq i) x)).1 (Prod.map (fun ω => (tp j ω.1, ω.2)) (tq j) (Prod.map (fun ω => (tp i ω.1, ω.2)) (tq i) x)).2 = -TH S h A B (Prod.map (fun ω => (tp j ω.1, ω.2)) (tq j) x).1 (Prod.map (fun ω => (tp j ω.1, ω.2)) (tq j) x).2
    rintro i j e ⟨⟨⟨X, x⟩, z⟩, s, σ, τ⟩
    --> i j : Fin N;  e : i ≠ j;  z : Space;  X : Cfg N;  x : Space;  s : Sp N;  σ τ : Bool
    --> ⊢ TH S h A B (Prod.map (fun ω => (tp j ω.1, ω.2)) (tq j) (Prod.map (fun ω => (tp i ω.1, ω.2)) (tq i) (((X, x), z), s, σ, τ))).1 (Prod.map (fun ω => (tp j ω.1, ω.2)) (tq j) (Prod.map (fun ω => (tp i ω.1, ω.2)) (tq i) (((X, x), z), s, σ, τ))).2 = -TH S h A B (Prod.map (fun ω => (tp j ω.1, ω.2)) (tq j) (((X, x), z), s, σ, τ)).1 (Prod.map (fun ω => (tp j ω.1, ω.2)) (tq j) (((X, x), z), s, σ, τ)).2
    have u {A : Type} (X : Fin N → A) (x) : update (update X i x) j (X i) = update X j x ∘ Equiv.swap i j := by
      ext k; simp only [comp, update_apply, Equiv.swap_apply_def]; /-> k : Fin N  ⊢ (if k = j then X i else if k = i then x else X k) = if (if k = i then j else if k = j then i else k) = j then x else X (if k = i then j else if k = j then i else k) -/ grind
    simp only [Prod.map, tp, tq, TH, u, update_of_ne e.symm]
    --> ⊢ th (S.Ψ (update X j x ∘ ⇑(Equiv.swap i j))) (h (X j) z) (fun j_1 => A (X j) ((update X j x ∘ ⇑(Equiv.swap i j)) j_1) z) (fun j_1 => B (X j) ((update X j x ∘ ⇑(Equiv.swap i j)) j_1) z) (update s j σ ∘ ⇑(Equiv.swap i j), s j, τ) = -th (S.Ψ (update X j x)) (h (X j) z) (fun j_1 => A (X j) (update X j x j_1) z) (fun j_1 => B (X j) (update X j x j_1) z) (update s j σ, s j, τ)
    exact th_anti S e _ _ (fun k => A (X j) (update X j x k) z) (fun k => B (X j) (update X j x k) z) _ _)
  --> a : Integrable (fun x => TH S h A B x.1 x.2 * TH S h A B x.1 x.2 - ∑ i, TH S h A B x.1 x.2 * TH S h A B (Prod.map (fun ω => (tp i ω.1, ω.2)) (tq i) x).1 (Prod.map (fun ω => (tp i ω.1, ω.2)) (tq i) x).2) (volume.prod Measure.count)
  --> b : 0 ≤ ∫ (x : O3 N × Sq N), TH S h A B x.1 x.2 * TH S h A B x.1 x.2 - ∑ i, TH S h A B x.1 x.2 * TH S h A B (Prod.map (fun ω => (tp i ω.1, ω.2)) (tq i) x).1 (Prod.map (fun ω => (tp i ω.1, ω.2)) (tq i) x).2 ∂volume.prod Measure.count
  refine ⟨_, b, HI.cg ⟨a.integral_prod_left, (integral_prod _ a).symm⟩ (fun ω => ?_) rfl⟩
  --> ω : O3 N
  --> ⊢ ∫ (y : Sq N), TH S h A B (ω, y).1 (ω, y).2 * TH S h A B (ω, y).1 (ω, y).2 - ∑ i, TH S h A B (ω, y).1 (ω, y).2 * TH S h A B (Prod.map (fun ω => (tp i ω.1, ω.2)) (tq i) (ω, y)).1 (Prod.map (fun ω => (tp i ω.1, ω.2)) (tq i) (ω, y)).2 ∂Measure.count = …
  rw [integral_count, sum_sub_distrib, sum_comm]; /-> ⊢ ∑ x, TH S h A B (ω, x).1 (ω, x).2 * TH S h A B (ω, x).1 (ω, x).2 - ∑ y, ∑ x, TH S h A B (ω, x).1 (ω, x).2 * TH S h A B (Prod.map (fun ω => (tp y ω.1, ω.2)) (tq y) (ω, x)).1 (Prod.map (fun ω => (tp y ω.1, ω.2)) (tq y) (ω, x)).2 = … -/ rfl
lemma part_nn (i : Fin N) (g : Cfg N → Space → ℝ) (h : Integrable fun ω : O3 N => g ω.1.1 ω.2 * g (update ω.1.1 i ω.1.2) ω.2) :
    0 ≤ ∫ ω : O3 N, g ω.1.1 ω.2 * g (update ω.1.1 i ω.1.2) ω.2 := by
  obtain ⟨m, e, mp, e1, e2, -⟩ := slice Space i
  --> m : ℕ;  e : (Fin m → Space) × Space ≃ᵐ (Fin N → Space);  mp : MeasurePreserving (⇑e) volume volume
  --> e1 : ∀ (p : (Fin m → Space) × Space), e p i = p.2
  --> e2 : ∀ (p : (Fin m → Space) × Space) (x : Space), update (e p) i x = e (p.1, x)
  refine ((((HI.of h).comp ((mp.prod (.id _)).prod (.id _))).comp mp_ex).comp (mp_ex.prod (.id _))).fst.fst.nn fun p => ?_
  --> p : (Fin m → Space) × Space  ⊢ (long)
  simp only [Prod.map, id, e2, integral_const_mul, integral_mul_const]
  --> ⊢ 0 ≤ (∫ (a : Space), g (e (p.1, a)) p.2) * ∫ (a : Space), g (e (p.1, a)) p.2
  exact mul_self_nonneg _
end J
end

-- LB3
noncomputable section
namespace J
open MeasureTheory Finset Function Filter Topology
open scoped Real ComplexConjugate
variable {N : ℕ}
def ev (n : ℕ) (e : ℕ → Tr) (w : ℕ → ℝ) (x y z : Space) := ∑ s ∈ range n, w s * (e s).E x y z
def ev1 (n : ℕ) (d w : ℕ → ℝ) (x z : Space) := ∑ s ∈ range n, w s * G (d s) (x - z)
def li (a : ℝ) : Tr := ⟨a, 0, 0⟩
lemma li_E (a x y z) : (li a).E x y z = G a (x - z) := by simp [li, Tr.E]
lemma li_ok {a} (h : a0 ≤ a) : (li a).ok := ⟨h, le_rfl, le_rfl⟩
def bil (n m : ℕ) (φ : ℕ → ℕ → ℝ) := ∑ s ∈ range n, ∑ t ∈ range m, φ s t
lemma hbil {α : Type} [MeasureSpace α] {n m : ℕ} {u v : ℕ → α → ℝ} {K : α → ℝ} {c : ℕ → ℕ → ℝ}
    (h : ∀ s < n, ∀ t < m, HI (fun x => u s x * v t x * K x) (c s t)) (w w' : ℕ → ℝ) :
    HI (fun x => (∑ s ∈ range n, w s * u s x) * (∑ s ∈ range m, w' s * v s x) * K x) (bil n m fun s t => w s * w' t * c s t) :=
  (HI.sum fun s hs => HI.sum fun t ht => (h s (mem_range.1 hs) t (mem_range.1 ht)).mul (w s * w' t)).cg (fun x => by
    --> ⊢ ∑ i ∈ range n, ∑ i_1 ∈ range m, w i * w' i_1 * (u i x * v i_1 x * K x) = ((∑ s ∈ range n, w s * u s x) * ∑ s ∈ range m, w' s * v s x) * K x
    rw [sum_mul_sum]; simp only [sum_mul]; exact sum_congr rfl fun _ _ => sum_congr rfl fun _ _ => by ring) rfl
lemma bil_add (n m f g) : bil n m (fun s t => (f : ℕ → ℕ → ℝ) s t + (g : ℕ → ℕ → ℝ) s t) = bil n m f + bil n m g := by simp [bil, sum_add_distrib]
lemma bil_sub (n m f g) : bil n m (fun s t => (f : ℕ → ℕ → ℝ) s t - (g : ℕ → ℕ → ℝ) s t) = bil n m f - bil n m g := by simp [bil]
lemma bil_mul (n m f c) : bil n m (fun s t => c * (f : ℕ → ℕ → ℝ) s t) = c * bil n m f := by simp [bil, mul_sum]
lemma bil_sum (n m R) (f : ℕ → ℕ → ℕ → ℝ) : bil n m (fun s t => ∑ r ∈ range R, f r s t) = ∑ r ∈ range R, bil n m (f r) := by
  unfold bil; rw [sum_comm (s := range R)]; /-> ⊢ ∑ s ∈ range n, ∑ t ∈ range m, (fun s t => ∑ r ∈ range R, f r s t) s t = ∑ y ∈ range n, ∑ x ∈ range R, ∑ t ∈ range m, f x y t -/ exact sum_congr rfl fun _ _ => sum_comm
def pO (O : ℝ → ℝ) (e f : Tr) := II (SS e f) * O (tO e f)
def pX (X : Tr → ℝ) (e f : Tr) := II (SS e f) * X (tX e f)
def pB (X : Tr → ℝ) (e f : Tr) := II (SS e f) * X (tB e f)
def pL (L : ℝ → ℝ) (e f : Tr) := II (SS e f) * (II (tU e f + tV e f) * L (tL e f))
variable (n m : ℕ) (e : ℕ → Tr) (d : ℕ → ℝ)
def VO (Z : ℕ → ℕ → ℕ → ℕ → ℝ) (O : ℝ → ℝ) :=
  bil m m (fun s t => (Z 0 0 s t + 2 * Z 0 1 s t) * pO O (li (d s)) (li (d t))) -
  bil n m (fun s t => (2 * Z 2 1 s t + 2 * (2 * Z 3 1 s t)) * pO O (e s) (li (d t))) -
  bil n n (fun s t => (Z 2 2 s t + 2 * (2 * Z 2 3 s t) + Z 3 3 s t) * pO O (e s) (e t))
def VC (Z : ℕ → ℕ → ℕ → ℕ → ℝ) := 2 * (bil m m (fun s t => Z 1 1 s t * (1 / ρ * II (d s + d t))) +
  bil n m (fun s t => (2 * Z 2 1 s t + Z 3 1 s t) * tC (e s) (li (d t))) +
  bil n n (fun s t => (Z 2 2 s t + Z 2 3 s t + Z 3 3 s t) * tC (e s) (e t)))
def VP (Z : ℕ → ℕ → ℕ → ℕ → ℝ) (X Y : Tr → ℝ) (L M : ℝ → ℝ) :=
  bil n m (fun s t => 2 * (Z 2 0 s t * pX X (e s) (li (d t)) + Z 3 0 s t * pX Y (e s) (li (d t)))) -
  bil n n (fun s t => 2 * ((Z 2 2 s t + 2 * Z 2 3 s t + Z 3 3 s t) * pX X (e s) (e t) + Z 3 2 s t * pX Y (e s) (e t))) +
  bil n n (fun s t => Z 3 3 s t * pB X (e s) (e t) - 2 * Z 3 3 s t * pB Y (e s) (e t)) +
  bil n n (fun s t => 2 * ((Z 2 2 s t + Z 2 3 s t) * pL L (e s) (e t)) + Z 3 3 s t * pL M (e s) (e t))
def Good (Φ : ∀ N, St N → Fin N → ℝ) := ∃ C : ℝ, ∀ N S L, 0 < L → ρ * L ^ 3 = (N : ℕ) → 0 ≤ ∑ i, Φ N S i + C * ∑ i, Out S L i
lemma Good.add {Φ Φ'} (h : Good Φ) (k : Good Φ') : Good fun N S i => Φ N S i + Φ' N S i := by
  obtain ⟨C, h⟩ := h; obtain ⟨D, k⟩ := k
  --> C : ℝ
  --> h : ∀ (N : ℕ) (S : St N) (L : ℝ), 0 < L → ρ * L ^ 3 = ↑N → 0 ≤ ∑ i, Φ N S i + C * ∑ i, Out S L i
  --> D : ℝ
  --> k : ∀ (N : ℕ) (S : St N) (L : ℝ), 0 < L → ρ * L ^ 3 = ↑N → 0 ≤ ∑ i, Φ' N S i + D * ∑ i, Out S L i
  exact ⟨C + D, fun N S L a b => by rw [sum_add_distrib]; /-> N : ℕ;  S : St N;  L : ℝ;  a : 0 < L;  b : ρ * L ^ 3 = ↑N  ⊢ 0 ≤ ∑ x, Φ N S x + ∑ x, Φ' N S x + (C + D) * ∑ i, Out S L i -/ linarith [h N S L a b, k N S L a b]⟩
lemma Good.sum {Φ : ℕ → _} (h : ∀ r, Good (Φ r)) (R) : Good fun N S i => ∑ r ∈ range R, Φ r N S i := by
  induction R with
  --> ⊢ Good fun N S i => ∑ r ∈ range 0, Φ r N S i
  | zero => exact ⟨0, by simp⟩
  --> ih : Good fun N S i => ∑ r ∈ range R, Φ r N S i  ⊢ Good fun N S i => ∑ r ∈ range (R + 1), Φ r N S i
  | succ R ih => simpa only [sum_range_succ] using ih.add (h R)
variable {n m e d}
lemma sum_bd (w u : ℕ → ℝ) {g} (h : ∀ s < n, |u s| ≤ g) : |∑ s ∈ range n, w s * u s| ≤ (∑ s ∈ range n, |w s|) * g := by
  grw [abs_sum_le_sum_abs, sum_mul]; simp only [abs_mul]; gcongr ∑ _ ∈ _, _ * ?_ with s hs
  --> s : ℕ;  hs : s ∈ range n  ⊢ |u s| ≤ g
  exact h s (mem_range.1 hs)
lemma ev_bd (he : ∀ s < n, (e s).OK) (w x y z) : |ev n e w x y z| ≤ (∑ s ∈ range n, |w s|) * G a0 (x - z) := sum_bd _ _ fun s hs => by
  --> ⊢ |(e s).E x y z| ≤ G a0 (x - z)
  obtain ⟨a, b, c⟩ := (he s hs).ok
  --> a : a0 ≤ (e s).a;  b : 0 ≤ (e s).b;  c : 0 ≤ (e s).c
  simp only [Tr.E, abs_mul, G_abs]; grw [G_mono a, G_le b, G_le c]; /-> ⊢ G a0 (x - z) * 1 * 1 ≤ G a0 (x - z) -/ simp
lemma ev1_bd (hd : ∀ s < m, a0 ≤ d s) (w x z) : |ev1 m d w x z| ≤ (∑ s ∈ range m, |w s|) * G a0 (x - z) :=
  sum_bd _ _ fun s hs => by simpa using G_mono (hd s hs) _
lemma part_int (S : St N) (i) (he : ∀ s < n, (e s).OK) (w w') {p : Space → Space → ℝ} (pm : Measurable (uncurry p)) {C}
    (hp : ∀ x z, |p x z| ≤ C * G a0 (x - z)) (s) (g : Cfg N → Space → ℝ)
    (hg : ∀ X z, g X z = pa (S.Ψ X) i (p (X i) z) (fun j => ev n e w (X i) (X j) z) (fun j => ev n e w' (X i) (X j) z) s) :
    Integrable fun ω : O3 N => g ω.1.1 ω.2 * g (update ω.1.1 i ω.1.2) ω.2 := by
  have m : Measurable (uncurry g) := by unfold uncurry; simp only [hg, pa, ev, Tr.E]; /-> ⊢ Measurable fun a => (p (a.1 i) a.2 + ∑ j ∈ univ.erase i, ∑ s ∈ range n, w s * (G (e s).a (a.1 i - a.2) * G (e s).b (a.1 j - a.2) * G (e s).c (a.1 i - a.1 j))) * S.Ψ a.1 s + ∑ j ∈ univ.erase i, (∑ s ∈ range n, w' s * (G (e s).a (a.1 i - a.2) * G (e s).b (a.1 j - a.2) * G (e s).c (a.1 i - a.1 j))) * S.Ψ a.1 (sw s i j) -/ fun_prop
  have b (X s) : |S.Ψ X s| ≤ nr S X := Real.abs_le_sqrt (by rw [sq]; /-> hg : ∀ (X : Cfg N) (z : Space), g X z = pa (S.Ψ X) i (p (X i) z) (fun j => ev n e w (X i) (X j) z) (fun j => ev n e w' (X i) (X j) z) s✝;  X : Cfg N  ⊢ S.Ψ X s * S.Ψ X s ≤ K0 S X X -/ exact single_le_sum (fun s _ => mul_self_nonneg (S.Ψ X s)) (mem_univ s))
  obtain ⟨D, hD⟩ : ∃ D, ∀ X z, |g X z| ≤ D * G a0 (X i - z) * nr S X := by
    refine ⟨|C| + #(univ.erase i) * (∑ s ∈ range n, |w s| + ∑ s ∈ range n, |w' s|), fun X z => ?_⟩
    --> X : Cfg N;  z : Space
    --> ⊢ |g X z| ≤ (|C| + ↑(#(univ.erase i)) * (∑ s ∈ range n, |w s| + ∑ s ∈ range n, |w' s|)) * G a0 (X i - z) * nr S X
    rw [hg, pa]; grw [abs_add_le, abs_mul, abs_add_le, abs_sum_le_sum_abs, abs_sum_le_sum_abs]
    --> ⊢ (|p (X i) z| + ∑ i_1 ∈ univ.erase i, |ev n e w (X i) (X i_1) z|) * |S.Ψ X s| + ∑ i_1 ∈ univ.erase i, |ev n e w' (X i) (X i_1) z * S.Ψ X (sw s i i_1)| ≤ …
    simp only [abs_mul]
    --> ⊢ … + ∑ x ∈ univ.erase i, |ev n e w' (X i) (X x) z| * |S.Ψ X (sw s i x)| ≤ …
    calc _ ≤ (|C| * G a0 (X i - z) + ∑ j ∈ univ.erase i, (∑ s ∈ range n, |w s|) * G a0 (X i - z)) * nr S X + ∑ j ∈ univ.erase i, (∑ s ∈ range n, |w' s|) * G a0 (X i - z) * nr S X := by
          gcongr
          --> ⊢ |p (X i) z| ≤ |C| * G a0 (X i - z)
          exacts [(hp _ _).trans (by grw [← le_abs_self]), ev_bd he .., b _ _, ev_bd he .., b _ _]
      _ = _ := by simp only [sum_const, nsmul_eq_mul]; /-> ⊢ (|C| * G a0 (X i - z) + ↑(#(univ.erase i)) * ((∑ s ∈ range n, |w s|) * G a0 (X i - z))) * nr S X + ↑(#(univ.erase i)) * (… * nr S X) = … -/ ring
  have k : Ker S fun X Y => nr S X * nr S Y := ⟨by fun_prop, fun _ _ => mul_comm .., fun _ _ => (abs_of_nonneg (by unfold nr; positivity)).le⟩
  refine ((k.AO i (li_ok le_rfl) (li_ok le_rfl)).mul (D * D)).i.mono' (Measurable.aestronglyMeasurable (by fun_prop)) (.of_forall fun ω => ?_)
  --> ω : O3 N
  --> ⊢ ‖…‖ ≤ D * D * ((li a0).E (ω.1.1 i) ω.1.2 ω.2 * (li a0).E ω.1.2 (ω.1.1 i) ω.2 * (nr S ω.1.1 * nr S (update ω.1.1 i ω.1.2)))
  exact (norm_mul_le_of_le (α := ℝ) (hD _ _) (hD _ _)).trans_eq (by simp only [li_E, update_self]; /-> ⊢ D * G a0 (ω.1.1 i - ω.2) * nr S ω.1.1 * (D * G a0 (ω.1.2 - ω.2) * nr S (update ω.1.1 i ω.1.2)) = D * D * (G a0 (ω.1.1 i - ω.2) * G a0 (ω.1.2 - ω.2) * …) -/ ring)

lemma T1 (he : ∀ s < n, (e s).OK) (hd : ∀ s < m, a0 ≤ d s) (w : ℕ → ℕ → ℝ) (Z) (hZ : Z = fun k l s t => w k s * w l t) :
    Good fun N S i => VO n m e d Z (Of (K0 S) i) + VC n m e d Z +
      ∑ j ∈ univ.erase i, VP n m e d Z (Xf (K0 S) i j) (Xf (K1 S i j) i j) (Lf (K0 S) i j) (Lf (K1 S i j) i j) := by
  let f := ev1 m d (w 0)
  let h := ev1 m d (w 1)
  let A := ev n e (w 2)
  let B := ev n e (w 3)
  obtain ⟨C, hC⟩ : ∃ C, ∀ (x y z) (k p q : ℝ), 0 ≤ p → 0 ≤ q → |k| ≤ p + q →
      |(h y z * (f x z - A x y z - 2 * B x y z) + h x z * (f y z - A y x z - 2 * B y x z)) * k + 2 * (h y z * (2 * A y x z + B y x z) * p)| ≤
      C * (G a0 (y - z) * G a0 (x - z)) * (p + q) := by
    refine ⟨(∑ s ∈ range m, |w 1 s|) * (2 * ∑ s ∈ range m, |w 0 s| + 6 * ∑ s ∈ range n, |w 2 s| + 6 * ∑ s ∈ range n, |w 3 s|), fun x y z k p q hp hq hk => ?_⟩
    --> x y z : Space;  k p q : ℝ;  hp : 0 ≤ p;  hq : 0 ≤ q;  hk : |k| ≤ p + q
    --> ⊢ … ≤ (∑ s ∈ range m, |w 1 s|) * (2 * ∑ s ∈ range m, |w 0 s| + 6 * ∑ s ∈ range n, |w 2 s| + 6 * ∑ s ∈ range n, |w 3 s|) * (G a0 (y - z) * G a0 (x - z)) * (p + q)
    have b (w) : ‖ev n e w y x z‖ ≤ (∑ s ∈ range n, |w s|) * G a0 (x - z) := sum_bd _ _ fun s hs => by
      --> hZ : Z = fun k l s t => w✝ k s * w✝ l t;  w : ℕ → ℝ;  s : ℕ;  hs : s < n
      --> ⊢ |(e s).E y x z| ≤ G a0 (x - z)
      obtain ⟨a, b, c⟩ := he s hs
      --> a : a0 ≤ (e s).a;  b : a0 ≤ (e s).b;  c : 0 ≤ (e s).c
      simp only [Tr.E, abs_mul, G_abs]; grw [G_mono b, G_le (a0_pos.le.trans a), G_le c]; /-> ⊢ 1 * G a0 (x - z) * 1 ≤ G a0 (x - z) -/ simp
    have u (w x) : ‖ev1 m d w x z‖ ≤ _ := ev1_bd hd w x z
    --> u : ∀ (w : ℕ → ℝ) (x : Space), ‖ev1 m d w x z‖ ≤ (∑ s ∈ range m, |w s|) * G a0 (x - z)
    have v (w x y) : ‖ev n e w x y z‖ ≤ _ := ev_bd he w x y z
    --> v : ∀ (w : ℕ → ℝ) (x y : Space), ‖ev n e w x y z‖ ≤ (∑ s ∈ range n, |w s|) * G a0 (x - z)
    have t : ‖(2 : ℝ)‖ ≤ 2 := by simp
    have M := @norm_mul_le_of_le ℝ _
    --> M : ∀ {a₁ a₂ r₁ r₂ : ℝ}, ‖a₁‖ ≤ r₁ → ‖a₂‖ ≤ r₂ → ‖a₁ * a₂‖ ≤ r₁ * r₂
    have q1 (x y) := M (u (w 1) y) (norm_sub_le_of_le (norm_sub_le_of_le (u (w 0) x) (v (w 2) x y)) (M t (v (w 3) x y)))
    --> q1 : ∀ (x y : Space), ‖ev1 m d (w 1) y z * (ev1 m d (w 0) x z - ev n e (w 2) x y z - 2 * ev n e (w 3) x y z)‖ ≤ (∑ s ∈ range m, |w 1 s|) * G a0 (y - z) * ((∑ s ∈ range m, |w 0 s|) * G a0 (x - z) + (∑ s ∈ range n, |w 2 s|) * G a0 (x - z) + 2 * ((∑ s ∈ range n, |w 3 s|) * G a0 (x - z)))
    exact (norm_add_le_of_le (M (norm_add_le_of_le (q1 x y) (q1 y x)) hk) (M t (M (M (u _ y) (norm_add_le_of_le (M t (b _)) (b _)))
      (show ‖p‖ ≤ p + q by simpa [abs_of_nonneg hp])))).trans_eq (by ring)
  refine ⟨2 * C * II a0, fun N S L hL hN => ?_⟩
  --> N : ℕ;  S : St N;  L : ℝ;  hL : 0 < L;  hN : ρ * L ^ 3 = ↑N
  --> ⊢ 0 ≤ ∑ i, (fun N S i => …) N S i + 2 * C * II a0 * ∑ i, Out S L i
  have N0 : (N : ℝ) ≠ 0 := by rw [← hN]; have := ρ_pos; /-> this : 0 < ρ  ⊢ ρ * L ^ 3 ≠ 0 -/ positivity
  have eo (s hs) := (he s hs).ok
  --> eo : ∀ s < n, (e s).ok
  have lo (s hs) := li_ok (hd s hs)
  --> lo : ∀ s < m, (li (d s)).ok
  let hc (x z) := ch L z * h x z
  let U1 (i : Fin N) (ω : O3 N) : ℝ :=
    let x := ω.1.1 i; let y := ω.1.2; let z := ω.2
    (f x z * f y z / 2 + h y z * (f x z - A x y z - 2 * B x y z) - A x y z * A y x z / 2 - 2 * A x y z * B y x z - B x y z * B y x z / 2) * K0 S ω.1.1 (update ω.1.1 i y) +
      C * (G a0 (y - z) * ((1 - ch L z) * G a0 (x - z)) * K0 S ω.1.1 ω.1.1)
  let U2 (i j : Fin N) (ω : O3 N) : ℝ :=
    let x := ω.1.1 i; let y := ω.1.2; let z := ω.2; let r := ω.1.1 j
    let k := K0 S ω.1.1 (update ω.1.1 i y); let l := K1 S i j ω.1.1 (update ω.1.1 i y)
    (f y z - A y x z) * (A x r z * k + B x r z * l) - B y x z * (2 * A x r z + B x r z) * k - B x r z * B y r z * (l - k / 2)
  have u1 (i) : HI (U1 i) (VO n m e d Z (Of (K0 S) i) / 2 + C * (II a0 * Out S L i)) := by
    have a (k l) := hbil (fun s hs t ht => (ker0 S).AO i (lo s hs) (lo t ht)) (w k) (w l)
    --> a : ∀ (k l : ℕ), HI (fun x => ((∑ s ∈ range m, w k s * (li (d s)).E (x.1.1 i) x.1.2 x.2) * ∑ s ∈ range m, w l s * (li (d s)).E x.1.2 (x.1.1 i) x.2) * K0 S x.1.1 (update x.1.1 i x.1.2)) (bil m m fun s t => w k s * w l t * (II (SS (li (d s)) (li (d t))) * Of (K0 S) i (tO (li (d s)) (li (d t)))))
    have b (k l) := hbil (fun s hs t ht => (ker0 S).AO i (eo s hs) (lo t ht)) (w k) (w l)
    --> b : ∀ (k l : ℕ), HI (fun x => ((∑ s ∈ range n, w k s * (e s).E (x.1.1 i) x.1.2 x.2) * ∑ s ∈ range m, w l s * (li (d s)).E x.1.2 (x.1.1 i) x.2) * K0 S x.1.1 (update x.1.1 i x.1.2)) (bil n m fun s t => w k s * w l t * (II (SS (e s) (li (d t))) * Of (K0 S) i (tO (e s) (li (d t)))))
    have c (k l) := hbil (fun s hs t ht => (ker0 S).AO i (eo s hs) (eo t ht)) (w k) (w l)
    --> c : ∀ (k l : ℕ), HI (fun x => ((∑ s ∈ range n, w k s * (e s).E (x.1.1 i) x.1.2 x.2) * ∑ s ∈ range n, w l s * (e s).E x.1.2 (x.1.1 i) x.2) * K0 S x.1.1 (update x.1.1 i x.1.2)) (bil n n fun s t => w k s * w l t * (II (SS (e s) (e t)) * Of (K0 S) i (tO (e s) (e t))))
    refine ((((((((a 0 0).sub (c 2 2)).sub (c 3 3)).mul (1 / 2)).add (a 0 1)).sub (b 2 1)).sub (((b 3 1).add (c 2 3)).mul 2)).add ((AE S L i).mul C)).cg (fun ω => ?_) ?_
    --> ω : O3 N  ⊢ (long)
    · simp only [U1, f, h, A, B, ev, ev1, li_E]; ring
    · simp only [VO, hZ, pO, add_mul, mul_assoc (2 : ℝ), bil_add, bil_mul]; ring
  have u2 (i j) : HI (U2 i j) (VP n m e d Z (Xf (K0 S) i j) (Xf (K1 S i j) i j) 0 0 / 2) := by
    have a (k l) {K} (h : Ker S K) := hbil (fun s hs t ht => h.AX i j (eo s hs) (lo t ht)) (w k) (w l)
    --> a : ∀ (k l : ℕ) {K : Cfg N → Cfg N → ℝ}, Ker S K → HI (fun x => ((∑ s ∈ range n, w k s * (e s).E (x.1.1 i) (x.1.1 j) x.2) * ∑ s ∈ range m, w l s * (li (d s)).E x.1.2 (x.1.1 i) x.2) * K x.1.1 (update x.1.1 i x.1.2)) (bil n m fun s t => w k s * w l t * (II (SS (e s) (li (d t))) * Xf K i j (tX (e s) (li (d t)))))
    have b (k l) {K} (h : Ker S K) := hbil (fun s hs t ht => h.AX i j (eo s hs) (eo t ht)) (w k) (w l)
    --> b : ∀ (k l : ℕ) {K : Cfg N → Cfg N → ℝ}, Ker S K → HI (fun x => ((∑ s ∈ range n, w k s * (e s).E (x.1.1 i) (x.1.1 j) x.2) * ∑ s ∈ range n, w l s * (e s).E x.1.2 (x.1.1 i) x.2) * K x.1.1 (update x.1.1 i x.1.2)) (bil n n fun s t => w k s * w l t * (II (SS (e s) (e t)) * Xf K i j (tX (e s) (e t))))
    have c {K} (h : Ker S K) := hbil (fun s hs t ht => h.AB i j (eo s hs) (eo t ht)) (w 3) (w 3)
    --> c : ∀ {K : Cfg N → Cfg N → ℝ}, Ker S K → HI (fun x => ((∑ s ∈ range n, w 3 s * (e s).E (x.1.1 i) (x.1.1 j) x.2) * ∑ s ∈ range n, w 3 s * (e s).E x.1.2 (x.1.1 j) x.2) * K x.1.1 (update x.1.1 i x.1.2)) (bil n n fun s t => w 3 s * w 3 t * (II (SS (e s) (e t)) * Xf K i j (tB (e s) (e t))))
    have p := ker0 S
    --> p : Ker S (K0 S)
    have q := ker1 S i j
    --> q : Ker S (K1 S i j)
    refine ((((((((a 2 0 p).add (a 3 0 q)).sub (b 2 2 p)).sub (b 3 2 q)).sub ((b 2 3 p).mul 2)).sub (b 3 3 p)).sub (c q)).add ((c p).mul (1 / 2))).cg (fun ω => ?_) ?_
    --> ω : O3 N  ⊢ (long)
    · simp only [U2, f, h, A, B, ev, ev1, li_E]; ring
    · simp only [VP, hZ, pX, pB, pL, add_mul, mul_assoc (2 : ℝ), bil_add, bil_sub, bil_mul, Pi.zero_apply, mul_zero, show bil n n (fun _ _ => 0) = 0 by simp [bil]]; ring
  have c1 (i k) := hbil (fun s hs t ht => AC S i (he s hs) (lo t ht)) (w k) (w 1)
  --> c1 : ∀ (i : Fin N) (k : ℕ), HI (fun x => ((∑ s ∈ range n, w k s * (e s).E x.1.2 (x.1.1 i) x.2) * ∑ s ∈ range m, w 1 s * (li (d s)).E x.1.2 (x.1.1 i) x.2) * K0 S x.1.1 x.1.1) (bil n m fun s t => w k s * w 1 t * tC (e s) (li (d t)))
  have c2 (i k l) := hbil (fun s hs t ht => AC S i (he s hs) (eo t ht)) (w k) (w l)
  --> c2 : ∀ (i : Fin N) (k l : ℕ), HI (fun x => ((∑ s ∈ range n, w k s * (e s).E x.1.2 (x.1.1 i) x.2) * ∑ s ∈ range n, w l s * (e s).E x.1.2 (x.1.1 i) x.2) * K0 S x.1.1 x.1.1) (bil n n fun s t => w k s * w l t * tC (e s) (e t))
  have c3 (i j k l) {K} (h : Ker S K) := hbil (fun s hs t ht => h.AL i j (he s hs) (he t ht)) (w k) (w l)
  --> c3 : ∀ (i j : Fin N) (k l : ℕ) {K : Cfg N → Cfg N → ℝ}, Ker S K → HI (fun x => ((∑ s ∈ range n, w k s * (e s).E x.1.2 (x.1.1 i) x.2) * ∑ s ∈ range n, w l s * (e s).E x.1.2 (x.1.1 j) x.2) * K x.1.1 x.1.1) (bil n n fun s t => w k s * w l t * (II (SS (e s) (e t)) * (II (tU (e s) (e t) + tV (e s) (e t)) * Lf K i j (tL (e s) (e t)))))
  have w0 := (hbil (fun s hs t ht => AV S hL.le (add_pos (a0_pos.trans_le (hd s hs)) (a0_pos.trans_le (hd t ht)))) (w 1) (w 1)).mul 2
  --> w0 : HI (fun x => 2 * (((∑ s ∈ range m, w 1 s * G (d s) (x.1.2 - x.2)) * ∑ s ∈ range m, w 1 s * G (d s) (x.1.2 - x.2)) * (ch L x.2 * K0 S x.1.1 x.1.1))) (2 * bil m m fun s t => w 1 s * w 1 t * (L ^ 3 * II (d s + d t)))
  have w1 (i) := (((c1 i 2).mul 2).add (c1 i 3)).mul 2
  have w2 (i) := ((((c2 i 2 2).add (c2 i 2 3)).add (c2 i 3 3)).mul 2).add
    (HI.sum (s := univ.erase i) fun j _ => (((c3 i j 2 2 (ker0 S)).add (c3 i j 2 3 (ker0 S))).mul 2).add (c3 i j 3 3 (ker1 S i j)))
  obtain ⟨v, v0, hv⟩ := pauli S hc A B (fun κ => by simp only [TH, th, v0, v1, hc, h, A, B, ev, ev1, Tr.E, ← boole_mul _ (S.Ψ _ _)]; /-> κ : Sq N  ⊢ (long) -/ fun_prop)
    (w0.add (HI.sum (s := univ) fun i _ => (HI.of ((w1 i).i.bdd_mul (f := fun ω => ch L ω.2) (Measurable.aestronglyMeasurable (by fun_prop))
      (.of_forall fun _ => ch_abs _ _))).add (w2 i))).i (fun ω => by
    --> ω : O3 N  ⊢ (long)
    simp only [TH, th_norm, K0, K1, hc, h, A, B, ev, ev1, li_E]
    refine add_le_add ?_ (sum_le_sum fun _ _ => le_of_eq (by ring))
    --> ⊢ 2 * ((ch L ω.2 * ∑ s ∈ range m, w 1 s * G (d s) (ω.1.2 - ω.2)) * (ch L ω.2 * ∑ s ∈ range m, w 1 s * G (d s) (ω.1.2 - ω.2)) * k0 (S.Ψ ω.1.1) (S.Ψ ω.1.1)) ≤ 2 * (((∑ s ∈ range m, w 1 s * G (d s) (ω.1.2 - ω.2)) * ∑ s ∈ range m, w 1 s * G (d s) (ω.1.2 - ω.2)) * (ch L ω.2 * k0 (S.Ψ ω.1.1) (S.Ψ ω.1.1)))
    rcases ch_01 L ω.2 with h | h <;> rw [h] <;> linarith)
  --> v : ℝ;  v0 : 0 ≤ v
  --> hv : HI (fun ω => ∑ κ, TH S hc A B ω κ * TH S hc A B ω κ - ∑ i, ∑ κ, TH S hc A B ω κ * TH S hc A B (tp i ω.1, ω.2) (tq i κ)) v
  let g (i : Fin N) (s) (X : Cfg N) (z) := pa (S.Ψ X) i (f (X i) z + hc (X i) z) (fun j => A (X i) (X j) z) (fun j => B (X i) (X j) z) s
  have gi (i s) := part_int S i he (w 2) (w 3) (p := fun x z => f x z + hc x z) (by simp only [f, hc, h, ev1]; /-> i : Fin N;  s : Sp N  ⊢ Measurable (uncurry fun x z => ∑ s ∈ range m, w 0 s * G (d s) (x - z) + ch L z * ∑ s ∈ range m, w 1 s * G (d s) (x - z)) -/ fun_prop)
    (C := ∑ s ∈ range m, |w 0 s| + ∑ s ∈ range m, |w 1 s|)
    (fun x z => by simp only [f, hc, h]; grw [abs_add_le, abs_mul, ch_abs, ev1_bd hd, ev1_bd hd]; linarith) s (g i s) fun _ _ => rfl
  --> gi : ∀ (i : Fin N) (s : Sp N), Integrable (fun ω => g i s ω.1.1 ω.2 * g i s (update ω.1.1 i ω.1.2) ω.2) volume
  have gp := sum_nonneg (s := univ) fun i _ => sum_nonneg (s := univ) fun s _ => part_nn i _ (gi i s)
  --> gp : 0 ≤ ∑ i, ∑ i_1, ∫ (ω : O3 N), g i i_1 ω.1.1 ω.2 * g i i_1 (update ω.1.1 i ω.1.2) ω.2
  have U (i) := (u1 i).add (HI.sum (s := univ.erase i) fun j _ => u2 i j)
  --> U : ∀ (i : Fin N), HI (fun x => U1 i x + ∑ i_1 ∈ univ.erase i, U2 i i_1 x) (VO n m e d Z (Of (K0 S) i) / 2 + C * (II a0 * Out S L i) + ∑ i_1 ∈ univ.erase i, VP n m e d Z (Xf (K0 S) i i_1) (Xf (K1 S i i_1) i i_1) 0 0 / 2)
  refine ((add_nonneg gp v0).trans (((HI.sum fun i _ => HI.sum fun s _ => .of (gi i s)).add hv).le
    (w0.add (HI.sum (s := univ) fun i _ => ((U i).add ((U i).comp (mp_t3 i))).add ((w1 i).add (w2 i)))) ?_)).trans_eq ?_
  all_goals clear c1 c2 c3 w0 w1 w2 hv gi gp U u1 u2
  · rintro ⟨⟨X, y⟩, z⟩
    --> z : Space;  X : Cfg N;  y : Space  ⊢ (long)
    have aux {p q r s : Fin N → ℝ} {a b : ℝ} (h : a = b) (k : ∀ i, p i - r i + q i ≤ s i) : ∑ i, p i + (a + ∑ i, q i - ∑ i, r i) ≤ b + ∑ i, s i := by
      have := sum_le_sum (s := univ) fun i _ => k i
      --> this : ∑ i, (p i - r i + q i) ≤ ∑ i, s i
      rw [sum_add_distrib, sum_sub_distrib] at this; /-> this : ∑ x, p x - ∑ x, r x + ∑ x, q x ≤ ∑ i, s i -/ linarith
    simp only [TH, th_norm]
    refine aux ?_ fun i => ?_
    --> ⊢ 2 * (hc y z * hc y z * k0 (S.Ψ X) (S.Ψ X)) = 2 * (((∑ x ∈ range m, w 1 x * G (d x) (y - z)) * ∑ x ∈ range m, w 1 x * G (d x) (y - z)) * (ch L z * K0 S X X))
    · rcases ch_01 L z with k | k <;> simp only [hc, h, ev1, k, K0] <;> ring
    --> i : Fin N  ⊢ (long)
    have e1 (φ p s) (a b : Space → ℝ) : pa φ i p (fun j => a (update X i y j)) (fun j => b (update X i y j)) s = pa φ i p (fun j => a (X j)) (fun j => b (X j)) s := by
      unfold pa; congr 1; congr 2
      --> ⊢ ∑ j ∈ univ.erase i, (fun j => a (update X i y j)) j = ∑ j ∈ univ.erase i, (fun j => a (X j)) j
      all_goals exact sum_congr rfl fun j hj => by simp only [update_of_ne (ne_of_mem_erase hj)]
    simp only [g, tp]
    simp only [← e1 (S.Ψ X) _ _ (A (X i) · z) (B (X i) · z), e1 _ _ _ (A y · z) (B y · z), update_self]
    rw [pa_cross, sum_congr rfl (g := fun j => U2 i j ((X, y), z) + U2 i j ((update X i y, X i), z)) fun j hj => by
      --> j : Fin N;  hj : j ∈ univ.erase i  ⊢ (long)
      simp only [U2, update_self, update_of_ne (ne_of_mem_erase hj), update_idem, update_eq_self, K0, K1, k0_comm _ (S.Ψ X), k1_comm _ (S.Ψ X)]; ring,
      sum_add_distrib]
    have := (abs_le.1 (hC (X i) y z (K0 S X (update X i y)) _ _ (dn_nn S X) (dn_nn S (update X i y))
      (((ker0 S).b _ _).trans (by rw [← nr_sq, ← nr_sq]; nlinarith [sq_nonneg (nr S X - nr S (update X i y))])))).1
    --> this : -(C * (G a0 (y - z) * G a0 (X i - z)) * (K0 S X X + K0 S (update X i y) (update X i y))) ≤ (h y z * (f (X i) z - A (X i) y z - 2 * B (X i) y z) + h (X i) z * (f y z - A y (X i) z - 2 * B y (X i) z)) * K0 S X (update X i y) + 2 * (h y z * (2 * A y (X i) z + B y (X i) z) * K0 S X X)
    --> ⊢ (long)
    simp only [U1, update_self, update_idem, update_eq_self, K0, K1, k0_comm (S.Ψ (update X i y)) (S.Ψ X), hc, f, h, A, B, ev, ev1, li_E] at this ⊢
    rcases ch_01 L z with k | k <;> rw [k] <;> linarith only [this]
  · have : (bil m m fun s t => w 1 s * w 1 t * (L ^ 3 * II (d s + d t))) = ∑ i : Fin N, bil m m fun s t => w 1 s * w 1 t * (1 / ρ * II (d s + d t)) := by
      simp only [Fin.sum_const, nsmul_eq_mul, ← hN, ← bil_mul]; have := ρ_pos; congr! 3; /-> this : 0 < ρ  ⊢ w 1 x✝¹ * w 1 x✝ * (L ^ 3 * II (d x✝¹ + d x✝)) = ρ * L ^ 3 * (w 1 x✝¹ * w 1 x✝ * (1 / ρ * II (d x✝¹ + d x✝))) -/ field_simp
    rw [this]
    simp only [mul_sum, ← sum_add_distrib]
    refine sum_congr rfl fun i _ => ?_
    --> i : Fin N;  x✝ : i ∈ univ  ⊢ (long)
    simp only [VC, VP, hZ, pL, add_mul, mul_assoc (2 : ℝ), bil_add, bil_mul, Pi.zero_apply, mul_zero, show bil n n (fun _ _ => 0) = 0 by simp [bil],
      add_zero, sum_add_distrib, ← sum_div]
    ring
lemma TT (he : ∀ s < n, (e s).OK) (hd : ∀ s < m, a0 ≤ d s) (R) (w : ℕ → ℕ → ℕ → ℝ) (Z) (hZ : Z = fun k l s t => ∑ r ∈ range R, w r k s * w r l t) :
    Good fun N S i => VO n m e d Z (Of (K0 S) i) + VC n m e d Z +
      ∑ j ∈ univ.erase i, VP n m e d Z (Xf (K0 S) i j) (Xf (K1 S i j) i j) (Lf (K0 S) i j) (Lf (K1 S i j) i j) := by
  convert Good.sum (fun r => T1 he hd (w r) _ rfl) R using 4 with N S i
  --> N : ℕ;  S : St N;  i : Fin N
  --> ⊢ … = ∑ r ∈ range R, ((VO n m e d (fun k l s t => w r k s * w r l t) (Of (K0 S) i) + VC n m e d fun k l s t => w r k s * w r l t) + ∑ j ∈ univ.erase i, VP n m e d (fun k l s t => w r k s * w r l t) (Xf (K0 S) i j) (Xf (K1 S i j) i j) (Lf (K0 S) i j) (Lf (K1 S i j) i j))
  rw [sum_add_distrib, sum_add_distrib, sum_comm]
  --> ⊢ … = (∑ x ∈ range R, VO n m e d (fun k l s t => w x k s * w x l t) (Of (K0 S) i) + ∑ x ∈ range R, VC n m e d fun k l s t => w x k s * w x l t) + ∑ y ∈ univ.erase i, ∑ x ∈ range R, VP n m e d (fun k l s t => w x k s * w x l t) (Xf (K0 S) i y) (Xf (K1 S i y) i y) (Lf (K0 S) i y) (Lf (K1 S i y) i y)
  congr 1
  --> ⊢ VO n m e d Z (Of (K0 S) i) + VC n m e d Z = ∑ x ∈ range R, VO n m e d (fun k l s t => w x k s * w x l t) (Of (K0 S) i) + ∑ x ∈ range R, VC n m e d fun k l s t => w x k s * w x l t
  · simp only [VO, VC, hZ, add_mul, sum_mul, mul_assoc (2 : ℝ), bil_add, bil_mul, bil_sum, sum_add_distrib, sum_sub_distrib, ← mul_sum]
  --> ⊢ ∑ j ∈ univ.erase i, VP n m e d Z (Xf (K0 S) i j) (Xf (K1 S i j) i j) (Lf (K0 S) i j) (Lf (K1 S i j) i j) = ∑ y ∈ univ.erase i, ∑ x ∈ range R, VP n m e d (fun k l s t => w x k s * w x l t) (Xf (K0 S) i y) (Xf (K1 S i y) i y) (Lf (K0 S) i y) (Lf (K1 S i y) i y)
  · refine sum_congr rfl fun j _ => ?_
    --> j : Fin N;  x✝ : j ∈ univ.erase i
    --> ⊢ … = ∑ x ∈ range R, VP n m e d (fun k l s t => w x k s * w x l t) (Xf (K0 S) i j) (Xf (K1 S i j) i j) (Lf (K0 S) i j) (Lf (K1 S i j) i j)
    simp only [VP, hZ, add_mul, sum_mul, mul_assoc (2 : ℝ), bil_add, bil_sub, bil_mul, bil_sum, sum_add_distrib, sum_sub_distrib, ← mul_sum]
lemma in_hi (L) {a} (h : 0 < a) (x) : HI (fun z => G a (x - z) * ch L z) (II a - out L a x) :=
  ((hi_G' h x).sub (out_hi L h x)).cg (fun _ => by ring) rfl
lemma S1 (hd : ∀ s < m, a0 ≤ d s) (w : ℕ → ℝ) : Good fun N S i => bil m m (fun s t => w s * w t * (II (d s + d t) - ρ * II (d s) * II (d t))) +
    ∑ j ∈ univ.erase i, bil m m fun s t => w s * w t * II (d s + d t) * Lf (K0 S) i j (d s * d t / (d s + d t)) := by
  have p (s hs) := a0_pos.trans_le (hd s hs)
  --> p : ∀ s < m, 0 < d s
  set c := ∑ s ∈ range m, w s * II (d s) with hc
  refine ⟨2 * |ρ * c| * ∑ s ∈ range m, |w s|, fun N S L hL hN => ?_⟩
  --> N : ℕ;  S : St N;  L : ℝ;  hL : 0 < L;  hN : ρ * L ^ 3 = ↑N
  --> ⊢ 0 ≤ ∑ i, (fun N S i => …) N S i + (2 * |ρ * c| * ∑ s ∈ range m, |w s|) * ∑ i, Out S L i
  let k (x : Space) := bil m m fun s t => w s * w t * (G (d s * d t / (d s + d t)) x * II (d s + d t))
  have h1 (x y) : HI (fun z => ev1 m d w x z * ev1 m d w y z * 1) (k (x - y)) :=
    hbil (fun s hs t ht => by simpa only [mul_one] using star2 (add_pos (p s hs) (p t ht)) x y) w w
  have h2 (x) : HI (fun z => ev1 m d w x z * ch L z) (c - ∑ s ∈ range m, w s * out L (d s) x) :=
    (HI.sum fun s hs => (in_hi L (p s (mem_range.1 hs)) x).mul (w s)).cg (fun _ => by simp [ev1, sum_mul, mul_assoc]) (by simp [c, mul_sub])
  have h3 (x) := sum_bd (n := m) w (fun s => out L (d s) x) fun s hs => (abs_of_nonneg (out_nn ..)).trans_le
    ((out_hi L (p s hs) x).le (out_hi L a0_pos x) fun z => mul_le_mul_of_nonneg_left (G_mono (hd s hs) _) (sub_nonneg.2 (ch_le _ _)))
  --> h3 : ∀ (x : Space), |∑ s ∈ range m, w s * out L (d s) x| ≤ (∑ s ∈ range m, |w s|) * out L a0 x
  have h4 (X : Cfg N) : 0 ≤ ∑ i, (k 0 - ρ * c ^ 2 + ∑ j ∈ univ.erase i, k (X i - X j) + (2 * |ρ * c| * ∑ s ∈ range m, |w s|) * out L a0 (X i)) := by
    refine (((HI.sum (s := univ) fun i _ => (HI.sum (s := univ) fun j _ => h1 (X i) (X j)).sub ((h2 (X i)).mul (2 * (ρ * c)))).add ((ch_hi hL.le).mul ((ρ * c) ^ 2))).nn fun z => ?_).trans ?_
    --> z : Space
    --> ⊢ 0 ≤ ∑ i, (∑ i_1, ev1 m d w (X i) z * ev1 m d w (X i_1) z * 1 - 2 * (ρ * c) * (ev1 m d w (X i) z * ch L z)) + (ρ * c) ^ 2 * ch L z
    · simp only [sum_sub_distrib, ← mul_sum, ← sum_mul]
      --> ⊢ 0 ≤ ((∑ i, ev1 m d w (X i) z) * ∑ i, ev1 m d w (X i) z) * 1 - 2 * (ρ * c) * ((∑ i, ev1 m d w (X i) z) * ch L z) + (ρ * c) ^ 2 * ch L z
      rcases ch_01 L z with h | h <;> rw [h] <;> nlinarith [sq_nonneg (∑ i, ev1 m d w (X i) z - ρ * c)]
    --> ⊢ ∑ i, (∑ i_1, k (X i - X i_1) - 2 * (ρ * c) * (c - ∑ s ∈ range m, w s * out L (d s) (X i))) + (ρ * c) ^ 2 * L ^ 3 ≤ …
    rw [show (ρ * c) ^ 2 * L ^ 3 = ∑ i : Fin N, ρ * c ^ 2 by simp [← hN]; ring, ← sum_add_distrib]
    --> ⊢ ∑ x, (∑ i, k (X x - X i) - 2 * (ρ * c) * (c - ∑ s ∈ range m, w s * out L (d s) (X x)) + ρ * c ^ 2) ≤ …
    refine sum_le_sum fun i _ => ?_
    --> i : Fin N;  x✝ : i ∈ univ
    --> ⊢ ∑ i_1, k (X i - X i_1) - 2 * (ρ * c) * (c - ∑ s ∈ range m, w s * out L (d s) (X i)) + ρ * c ^ 2 ≤ … + …
    have := (le_abs_self _).trans (norm_mul_le_of_le (α := ℝ) (le_refl |ρ * c|) (h3 (X i)))
    --> this : ρ * c * ∑ s ∈ range m, w s * out L (d s) (X i) ≤ |ρ * c| * ((∑ s ∈ range m, |w s|) * out L a0 (X i))
    rw [← add_sum_erase _ _ (mem_univ i), sub_self]; /-> ⊢ k 0 + ∑ x ∈ univ.erase i, k (X i - X x) - … + ρ * c ^ 2 ≤ … -/ linarith
  have h5 (i j) : HI (fun X => k (X i - X j) * K0 S X X) (bil m m fun s t => w s * w t * II (d s + d t) * Lf (K0 S) i j (d s * d t / (d s + d t))) :=
    (HI.sum fun s _ => HI.sum fun t _ => ((ker0 S).L i j (d s * d t / (d s + d t))).mul (w s * w t * II (d s + d t))).cg (fun _ => by simp only [k, bil, sum_mul]; congr! 2; ring) rfl
  rw [mul_sum (s := univ), ← sum_add_distrib]
  --> ⊢ 0 ≤ ∑ x, (… N S x + … * Out S L x)
  refine ((HI.sum (s := univ) fun i _ => (((dn_hi S).mul (k 0 - ρ * c ^ 2)).add (HI.sum (s := univ.erase i) fun j _ => h5 i j)).add ((Out_hi S L i).mul (2 * |ρ * c| * ∑ s ∈ range m, |w s|))).nn
    fun X => (mul_nonneg (h4 X) (dn_nn S X)).trans_eq (by simp only [sum_mul, add_mul, mul_assoc])).trans_eq ?_
  congr! 3
  --> x✝ : Fin N;  a✝ : x✝ ∈ univ
  --> ⊢ (k 0 - ρ * c ^ 2) * 1 = bil m m fun s t => w s * w t * (II (d s + d t) - ρ * II (d s) * II (d t))
  rw [hc, sq, sum_mul_sum]
  --> ⊢ (k 0 - ρ * ∑ i ∈ range m, ∑ j ∈ range m, w i * II (d i) * (w j * II (d j))) * 1 = …
  simp only [k, bil, mul_one, mul_sum, ← sum_sub_distrib, G_zero']; congr! 2; /-> a✝² : x✝² ∈ univ;  a✝¹ : x✝¹ ∈ range m;  a✝ : x✝ ∈ range m  ⊢ w x✝¹ * w x✝ * (1 * II (d x✝¹ + d x✝)) - ρ * (w x✝¹ * II (d x✝¹) * (w x✝ * II (d x✝))) = w x✝¹ * w x✝ * (II (d x✝¹ + d x✝) - ρ * II (d x✝¹) * II (d x✝)) -/ ring
lemma SSS (hd : ∀ s < m, a0 ≤ d s) (R) (w : ℕ → ℕ → ℝ) (Z) (hZ : Z = fun s t => ∑ r ∈ range R, w r s * w r t) :
    Good fun N S i => bil m m (fun s t => Z s t * (II (d s + d t) - ρ * II (d s) * II (d t))) +
    ∑ j ∈ univ.erase i, bil m m fun s t => Z s t * II (d s + d t) * Lf (K0 S) i j (d s * d t / (d s + d t)) := by
  convert Good.sum (fun r => S1 hd (w r)) R using 4 with N S i
  --> N : ℕ;  S : St N;  i : Fin N
  --> ⊢ (… + …) = ∑ r ∈ range R, ((bil m m fun s t => w r s * w r t * (II (d s + d t) - ρ * II (d s) * II (d t))) + ∑ j ∈ univ.erase i, bil m m fun s t => w r s * w r t * II (d s + d t) * Lf (K0 S) i j (d s * d t / (d s + d t)))
  rw [sum_add_distrib, sum_comm]
  --> ⊢ … = (∑ x ∈ range R, bil m m fun s t => w x s * w x t * …) + ∑ y ∈ univ.erase i, ∑ x ∈ range R, bil m m fun s t => w x s * w x t * II (d s + d t) * Lf (K0 S) i y (d s * d t / (d s + d t))
  simp only [hZ, sum_mul, bil_sum]
end J
end

-- LB4
noncomputable section
namespace J
open MeasureTheory Finset Function Filter Topology
open scoped Real ComplexConjugate
variable {N n m : ℕ} {e : ℕ → Tr} (S : St N)
def VQ (n m : ℕ) (e : ℕ → Tr) (d : ℕ → ℝ) (Z : ℕ → ℕ → ℕ → ℕ → ℝ) (X : Tr → ℝ) (L : ℝ → ℝ) :=
  bil m m (fun s t => Z 0 0 s t * L (d s + d t)) + 2 * bil n m (fun s t => Z 1 0 s t * X ⟨(e s).b + d t, (e s).c, (e s).a⟩) +
  bil n n fun s t => Z 1 1 s t * pB X (e s) (e t)
lemma St.css (s) : HasCompactSupport fun X => S.Ψ X s := by
  obtain ⟨R, hR⟩ := S.cs
  --> R : ℝ;  hR : ∀ (X : Cfg N), R < ‖X‖ → S.Ψ X = 0
  exact cs_of R fun X h => by simp [hR X h]
lemma cs_upd {f : Cfg N → ℝ} (h : HasCompactSupport f) (X i) : HasCompactSupport fun x => f (update X i x) :=
  h.comp_isClosedEmbedding (isClosedEmbedding_update X i)
lemma P1 (he : ∀ s < n, (e s).OK) (d) {i j} (ne : j ≠ i) {σ : ℝ} (hσ : σ ^ 2 = 1) (w : ℕ → ℕ → ℝ) :
    0 ≤ VQ n m e d (fun k l s t => w k s * w l t) (Xf (K0 S) i j) (Lf (K0 S) i j) +
      σ * VQ n m e d (fun k l s t => w k s * w l t) (Xf (K1 S i j) i j) (Lf (K1 S i j) i j) := by
  let a (X : Cfg N) := ev1 m d (w 0) (X i) (X j)
  let b (X : Cfg N) (x) := ev n e (w 1) x (X j) (X i)
  have H {K} (h : Ker S K) : HI (fun X => a X * a X * K X X + 2 * (∫ x, b X x * a X * K X (update X i x)) +
      ∫ x, ∫ y, b X y * b X x * K (update X i y) (update X i x)) (VQ n m e d (fun k l s t => w k s * w l t) (Xf K i j) (Lf K i j)) := by
    refine ((hbil (fun s _ t _ => ?_) _ _).add (HI.mul (HI.fst (f := fun p : O2 N => b p.1 p.2 * a p.1 * K p.1 (update p.1 i p.2)) (hbil (fun s _ t _ => ?_) _ _)) 2)).add ?_
    --> s : ℕ;  x✝¹ : s < m;  t : ℕ;  x✝ : t < m
    --> ⊢ HI (fun x => G (d s) (x i - x j) * G (d t) (x i - x j) * K x x) (Lf K i j (d s + d t))
    · simpa only [G_add] using h.L i j (d s + d t)
    --> s : ℕ;  x✝¹ : s < n;  t : ℕ;  x✝ : t < m
    --> ⊢ HI (fun x => (e s).E x.2 (x.1 j) (x.1 i) * G (d t) (x.1 i - x.1 j) * K x.1 (update x.1 i x.2)) (Xf K i j { a := (e s).b + d t, b := (e s).c, c := (e s).a })
    · refine (h.X i j _).cg (fun p => ?_) rfl
      --> p : O2 N
      --> ⊢ ….k (p.1 i - p.1 j) (p.2 - p.1 j) * K p.1 (update p.1 i p.2) = (e s).E p.2 (p.1 j) (p.1 i) * G (d t) (p.1 i - p.1 j) * K p.1 (update p.1 i p.2)
      congr 1; simp only [Tr.k, Tr.E]; /-> ⊢ G ((e s).b + d t) (p.1 i - p.1 j) * G (e s).c (p.2 - p.1 j) * G (e s).a (p.1 i - p.1 j - (p.2 - p.1 j)) = G (e s).a (p.2 - p.1 i) * G (e s).b (p.1 j - p.1 i) * G (e s).c (p.2 - p.1 j) * G (d t) (p.1 i - p.1 j) -/ gs
    --> ⊢ HI (fun X => …) (bil n n fun s t => (fun k l s t => w k s * w l t) 1 1 s t * pB (Xf K i j) (e s) (e t))
    · refine ((((hbil (fun s hs t ht => h.AB i j (he s hs).ok (he t ht).ok) (w 1) (w 1)).comp mp_ex).comp (mp_t3 i)).comp mp_ex).fst.fst.cg (fun X => ?_) rfl
      --> X : Cfg N  ⊢ (long)
      simp only [tp, update_self, update_of_ne ne, update_idem, b, ev]
  refine ((H (ker0 S)).add ((H (ker1 S i j)).mul σ)).nn fun X => ?_
  --> X : Cfg N
  --> ⊢ 0 ≤ ((a X * a X * K0 S X X + 2 * ∫ (x : Space), b X x * a X * K0 S X (update X i x)) + ∫ (x : Space) (y : Space), b X y * b X x * K0 S (update X i y) (update X i x)) + σ * ((a X * a X * K1 S i j X X + 2 * ∫ (x : Space), b X x * a X * K1 S i j X (update X i x)) + ∫ (x : Space) (y : Space), b X y * b X x * K1 S i j (update X i y) (update X i x))
  have this (s) : ∃ v, HI (fun x => b X x * S.Ψ (update X i x) s) v :=
    ⟨_, .of (Continuous.integrable_of_hasCompactSupport (by simp only [b, ev, Tr.E]; fun_prop) (cs_upd (S.css s) X i).mul_left)⟩
  choose v hv using this
  --> v : Sp N → ℝ;  hv : ∀ (s : Sp N), HI (fun x => b X x * S.Ψ (update X i x) s) (v s)
  let φ (s) := a X * S.Ψ X s + v s
  have E (j) : a X * a X * K1 S i j X X + 2 * (∫ x, b X x * a X * K1 S i j X (update X i x)) +
      ∫ x, ∫ y, b X y * b X x * K1 S i j (update X i y) (update X i x) = k1 φ φ i j := by
    have this (χ c) : ∫ x, b X x * c * k1 χ (S.Ψ (update X i x)) i j = c * k1 χ v i j :=
      (((HI.sum (s := univ) fun s _ => (hv (sw s i j)).mul (χ s)).mul c).cg (fun x => by simp only [k1, mul_sum]; congr! 1; ring) rfl).e
    have h (x) : ∫ y, b X y * b X x * K1 S i j (update X i y) (update X i x) = b X x * 1 * k1 v (S.Ψ (update X i x)) i j := by
      rw [k1_comm, mul_one, ← this]; congr! 3; /-> ⊢ K1 S i j (update X i x✝) (update X i x) = k1 (S.Ψ (update X i x)) (S.Ψ (update X i x✝)) i j -/ exact k1_comm ..
    simp only [h]
    --> ⊢ … + ∫ (x : Space), b X x * 1 * k1 v (S.Ψ (update X i x)) i j = k1 φ φ i j
    simp only [K1, this]
    --> ⊢ a X * a X * k1 (S.Ψ X) (S.Ψ X) i j + 2 * (a X * k1 (S.Ψ X) v i j) + 1 * k1 v v i j = k1 φ φ i j
    have e : k1 φ φ i j = a X * a X * k1 (S.Ψ X) (S.Ψ X) i j + a X * (k1 (S.Ψ X) v i j + k1 v (S.Ψ X) i j) + k1 v v i j := by
      simp only [k1, φ, ← sum_add_distrib, mul_sum]; congr! 1; /-> x✝ : Sp N;  a✝ : x✝ ∈ univ  ⊢ (a X * S.Ψ X x✝ + v x✝) * (a X * S.Ψ X (sw x✝ i j) + v (sw x✝ i j)) = a X * a X * (S.Ψ X x✝ * S.Ψ X (sw x✝ i j)) + a X * (S.Ψ X x✝ * v (sw x✝ i j) + v x✝ * S.Ψ X (sw x✝ i j)) + v x✝ * v (sw x✝ i j) -/ ring
    rw [e, k1_comm v (S.Ψ X)]; /-> ⊢ … = a X * a X * k1 (S.Ψ X) (S.Ψ X) i j + a X * (k1 (S.Ψ X) v i j + k1 (S.Ψ X) v i j) + k1 v v i j -/ ring
  have E0 := E i
  --> E0 : (a X * a X * K1 S i i X X + 2 * ∫ (x : Space), b X x * a X * K1 S i i X (update X i x)) + ∫ (x : Space) (y : Space), b X y * b X x * K1 S i i (update X i y) (update X i x) = k1 φ φ i i
  simp only [K1, k1_self] at E0
  --> E0 : (a X * a X * k0 (S.Ψ X) (S.Ψ X) + 2 * ∫ (x : Space), b X x * a X * k0 (S.Ψ X) (S.Ψ (update X i x))) + ∫ (x : Space) (y : Space), b X y * b X x * k0 (S.Ψ (update X i y)) (S.Ψ (update X i x)) = k0 φ φ
  simp only [K0, E0, E]
  --> ⊢ 0 ≤ k0 φ φ + σ * k1 φ φ i j
  have := k0_le φ fun s => φ (sw s i j)
  --> this : |k0 φ fun s => φ (sw s i j)| ≤ √(k0 φ φ) * √(k0 (fun s => φ (sw s i j)) fun s => φ (sw s i j))
  rw [show k0 (fun s => φ (sw s i j)) (fun s => φ (sw s i j)) = k0 φ φ from k2_self .., Real.mul_self_sqrt (k0_nn _)] at this
  --> this : |k0 φ fun s => φ (sw s i j)| ≤ k0 φ φ
  have := abs_le.1 (show |k1 φ φ i j| ≤ _ from this)
  --> this : -k0 φ φ ≤ k1 φ φ i j ∧ k1 φ φ i j ≤ k0 φ φ
  rcases sq_eq_one_iff.1 hσ with rfl | rfl <;> linarith
lemma PP (he : ∀ s < n, (e s).OK) (m d) {i j} (ne : j ≠ i) (σ : ℝ) (hσ : σ ^ 2 = 1) (R) (w : ℕ → ℕ → ℕ → ℝ) (Z) (hZ : Z = fun k l s t => ∑ r ∈ range R, w r k s * w r l t) :
    0 ≤ VQ n m e d Z (Xf (K0 S) i j) (Lf (K0 S) i j) + σ * VQ n m e d Z (Xf (K1 S i j) i j) (Lf (K1 S i j) i j) := by
  refine (sum_nonneg (s := range R) fun r _ => P1 S (m := m) he d ne hσ (w r)).trans_eq ?_
  --> ⊢ ∑ i_1 ∈ range R, (VQ n m e d (fun k l s t => w i_1 k s * w i_1 l t) (Xf (K0 S) i j) (Lf (K0 S) i j) + σ * VQ n m e d (fun k l s t => w i_1 k s * w i_1 l t) (Xf (K1 S i j) i j) (Lf (K1 S i j) i j)) = …
  simp only [VQ, hZ, sum_mul, bil_sum, sum_add_distrib, ← mul_sum]

def Tr.sh (e : Tr) (β : ℝ) : Tr := ⟨e.a - β / 2, e.b - β / 2, e.c⟩
def hs2 (e f : Tr) := I2 (e.a + f.a) (e.b + f.b) (e.c + f.c) + I2 (e.a + f.b) (e.b + f.a) (e.c + f.c)
lemma Tr.PD.tr {e : Tr} (h : e.PD) : Tr.PD ⟨e.b, e.a, e.c⟩ :=
  ⟨pos_of_mul_pos_left (by dsimp only; nlinarith [h.2, sq_nonneg e.c]) h.1.le, by dsimp only; /-> ⊢ 0 < e.b * e.a + (e.b + e.a) * e.c -/ linarith [h.2]⟩
lemma Tr.PD.add {e f : Tr} (h : e.PD) (k : f.PD) : Tr.PD ⟨e.a + f.a, e.b + f.b, e.c + f.c⟩ := by
  obtain ⟨a, b⟩ := h; obtain ⟨c, d⟩ := k
  --> a : 0 < e.b + e.c;  b : 0 < e.a * e.b + (e.a + e.b) * e.c;  c : 0 < f.b + f.c
  --> d : 0 < f.a * f.b + (f.a + f.b) * f.c
  refine ⟨by dsimp only; linarith, pos_of_mul_pos_left ?_ (mul_pos a c).le⟩
  --> ⊢ 0 < (….a * { a := e.a + f.a, b := e.b + f.b, c := e.c + f.c }.b + ({ a := e.a + f.a, b := e.b + f.b, c := e.c + f.c }.a + { a := e.a + f.a, b := e.b + f.b, c := e.c + f.c }.b) * { a := e.a + f.a, b := e.b + f.b, c := e.c + f.c }.c) * ((e.b + e.c) * (f.b + f.c))
  dsimp only
  --> ⊢ 0 < ((e.a + f.a) * (e.b + f.b) + (e.a + f.a + (e.b + f.b)) * (e.c + f.c)) * ((e.b + e.c) * (f.b + f.c))
  linarith [mul_pos (add_pos a c) (add_pos (mul_pos a d) (mul_pos c b)), sq_nonneg (e.b * f.c - f.b * e.c)]
variable {S}
lemma Ker.HS {K} (h : Ker S K) {i j} (ne : j ≠ i) (w : ℕ → ℝ) {β ε} (he : ∀ s < n, ((e s).sh β).PD) (h0 : 0 ≤ ε) :
    0 ≤ bil n n (fun s t => w s * w t * hs2 ((e s).sh β) ((e t).sh β)) ∧ (bil n n (fun s t => w s * w t * hs2 ((e s).sh β) ((e t).sh β)) ≤ 2 * ε ^ 2 →
    ∑ s ∈ range n, w s * Xf K i j (e s) ≤ ε * Lf (K0 S) i j β) := by
  let R (u v) := ∑ s ∈ range n, w s * (((e s).sh β).k u v + ((e s).sh β).k v u)
  have h1 : HI (fun p : Space × Space => R p.1 p.2 * R p.1 p.2 * (1 / 2)) (bil n n fun s t => w s * w t * hs2 ((e s).sh β) ((e t).sh β)) := by
    refine hbil (fun s hs t ht => ?_) w w
    --> s : ℕ;  hs : s < n;  t : ℕ;  ht : t < n
    --> ⊢ HI (fun x => (((e s).sh β).k x.1 x.2 + ((e s).sh β).k x.2 x.1) * (((e t).sh β).k x.1 x.2 + ((e t).sh β).k x.2 x.1) * (1 / 2)) (hs2 ((e s).sh β) ((e t).sh β))
    have := ((he s hs).add (he t ht)).hi.add ((he s hs).add (he t ht).tr).hi
    exact ((this.add this.swap).mul (1 / 2)).cg (fun p => by simp only [Tr.k, G_add, G_comm _ p.2 p.1]; ring) (by simp only [hs2]; ring)
  refine ⟨h1.nn fun _ => by rw [← sq]; positivity, fun H => ?_⟩
  --> H : (bil n n fun s t => w s * w t * hs2 ((e s).sh β) ((e t).sh β)) ≤ 2 * ε ^ 2
  --> ⊢ ∑ s ∈ range n, w s * Xf K i j (e s) ≤ ε * Lf (K0 S) i j β
  have k (e : Tr) (u v) : e.k u v = (e.sh β).k u v * (G (β / 2) u * G (β / 2) v) := by simp only [Tr.k, Tr.sh]; /-> ⊢ G e.a u * G e.b v * G e.c (u - v) = G (e.a - β / 2) u * G (e.b - β / 2) v * G e.c (u - v) * (G (β / 2) u * G (β / 2) v) -/ gs
  have h2 : HI (fun p : O2 N => R (p.1 i - p.1 j) (p.2 - p.1 j) * (G (β / 2) (p.1 i - p.1 j) * G (β / 2) (p.2 - p.1 j) * K p.1 (update p.1 i p.2) / 2))
      (∑ s ∈ range n, w s * Xf K i j (e s)) := by
    simp only [R, sum_mul]
    --> ⊢ HI (fun p => ∑ i_1 ∈ range n, w i_1 * (((e i_1).sh β).k (p.1 i - p.1 j) (p.2 - p.1 j) + ((e i_1).sh β).k (p.2 - p.1 j) (p.1 i - p.1 j)) * …) …
    refine HI.sum fun s _ => (((h.X i j (e s)).add ((h.X i j (e s)).comp (mp_tp i))).mul (w s / 2)).cg (fun p => ?_) (by ring)
    --> s : ℕ;  x✝ : s ∈ range n;  p : O2 N
    --> ⊢ w s / 2 * ((e s).k (p.1 i - p.1 j) (p.2 - p.1 j) * K p.1 (update p.1 i p.2) + (e s).k ((tp i p).1 i - (tp i p).1 j) ((tp i p).2 - (tp i p).1 j) * K (tp i p).1 (update (tp i p).1 i (tp i p).2)) = w s * (((e s).sh β).k (p.1 i - p.1 j) (p.2 - p.1 j) + ((e s).sh β).k (p.2 - p.1 j) (p.1 i - p.1 j)) * …
    simp only [tp, update_self, update_of_ne ne, update_idem, update_eq_self, h.s _ p.1, k (e s)]; /-> ⊢ w s / 2 * (… * (G (β / 2) (p.1 i - p.1 j) * G (β / 2) (p.2 - p.1 j)) * K p.1 (update p.1 i p.2) + … * (G (β / 2) (p.2 - p.1 j) * G (β / 2) (p.1 i - p.1 j)) * K p.1 (update p.1 i p.2)) = w s * (((e s).sh β).k (p.1 i - p.1 j) (p.2 - p.1 j) + ((e s).sh β).k (p.2 - p.1 j) (p.1 i - p.1 j)) * … -/ ring
  obtain ⟨m, f, mp, e1, e2, e3, -⟩ := slice Space i
  --> m : ℕ;  f : (Fin m → Space) × Space ≃ᵐ (Fin N → Space);  mp : MeasurePreserving (⇑f) volume volume
  --> e1 : ∀ (p : (Fin m → Space) × Space), f p i = p.2
  --> e2 : ∀ (p : (Fin m → Space) × Space) (x : Space), update (f p) i x = f (p.1, x)
  --> e3 : ∀ (j : Fin N), j ≠ i → ∃ k, ∀ (p : (Fin m → Space) × Space), f p j = p.1 k
  obtain ⟨l, hl⟩ := e3 j ne
  --> l : Fin m;  hl : ∀ (p : (Fin m → Space) × Space), f p j = p.1 l
  refine ((h2.comp (mp.prod (.id _))).comp (T := fun p : Cfg m × Space × Space => ((p.1, p.2.1), p.2.2)) (measurePreserving_prodAssoc volume volume volume).symm).fst.le
    ((((ker0 S).L i j β).comp mp).fst.mul ε) fun Y => ?_
  --> Y : Cfg m  ⊢ (long)
  simp only [Prod.map, id, e1, e2, hl]
  --> ⊢ ∫ (y : Space × Space), R (y.1 - Y l) (y.2 - Y l) * (G (β / 2) (y.1 - Y l) * G (β / 2) (y.2 - Y l) * K (f (Y, y.1)) (f (Y, y.2)) / 2) ≤ ε * ∫ (y : Space), G β (y - Y l) * K0 S (f (Y, y)) (f (Y, y))
  have i1 : Integrable fun x => G β (x - Y l) * K0 S (f (Y, x)) (f (Y, x)) := by
    obtain ⟨X, hX⟩ : ∃ X, ∀ x, f (Y, x) = update X i x := ⟨_, fun x => (e2 (Y, 0) x).symm⟩
    simp only [hX]
    --> ⊢ Integrable (fun x => G β (x - Y l) * K0 S (update X i x) (update X i x)) volume
    exact Continuous.integrable_of_hasCompactSupport (by fun_prop) (cs_upd (ker0 S).cs1 _ i).mul_left
  have nn (x) := mul_nonneg (G_nn β (x - Y l)) (dn_nn S (f (Y, x)))
  --> nn : ∀ (x : Space), 0 ≤ G β (x - Y l) * K0 S (f (Y, x)) (f (Y, x))
  have p := mul_nonneg h0 (integral_nonneg (μ := volume) nn)
  --> p : 0 ≤ ε * ∫ (x : Space), G β (x - Y l) * K0 S (f (Y, x)) (f (Y, x))
  have aux {g : Space × Space → ℝ} {c} (h : 0 ≤ c) (k : Integrable g → (∫ p, g p) ^ 2 ≤ c ^ 2) : ∫ p, g p ≤ c := by
    by_cases i : Integrable g
    --> ne : j ≠ i✝
    --> h2 : HI (fun p => R (p.1 i✝ - p.1 j) (p.2 - p.1 j) * (G (β / 2) (p.1 i✝ - p.1 j) * G (β / 2) (p.2 - p.1 j) * K p.1 (update p.1 i✝ p.2) / 2)) (∑ s ∈ range n, w s * Xf K i✝ j (e s))
    --> e1 : ∀ (p : (Fin m → Space) × Space), f p i✝ = p.2
    --> e2 : ∀ (p : (Fin m → Space) × Space) (x : Space), update (f p) i✝ x = f (p.1, x)
    --> e3 : ∀ (j : Fin N), j ≠ i✝ → ∃ k, ∀ (p : (Fin m → Space) × Space), f p j = p.1 k
    --> i : Integrable g volume
    · exact le_of_sq_le_sq (k i) h
    --> ne : j ≠ i✝
    --> h2 : HI (fun p => R (p.1 i✝ - p.1 j) (p.2 - p.1 j) * (G (β / 2) (p.1 i✝ - p.1 j) * G (β / 2) (p.2 - p.1 j) * K p.1 (update p.1 i✝ p.2) / 2)) (∑ s ∈ range n, w s * Xf K i✝ j (e s))
    --> e1 : ∀ (p : (Fin m → Space) × Space), f p i✝ = p.2
    --> e2 : ∀ (p : (Fin m → Space) × Space) (x : Space), update (f p) i✝ x = f (p.1, x)
    --> e3 : ∀ (j : Fin N), j ≠ i✝ → ∃ k, ∀ (p : (Fin m → Space) × Space), f p j = p.1 k
    --> i : ¬Integrable g volume
    · rwa [integral_undef i]
  have ms := measurePreserving_sub_right volume (Y l)
  --> ms : MeasurePreserving (fun x => x - Y l) volume volume
  refine aux p fun i2 => (((h1.comp (ms.prod ms)).mul (1 / 2)).cs ⟨i1.mul_prod i1, integral_prod_mul (fun x => G β (x - Y l) * K0 S (f (Y, x)) (f (Y, x))) (fun x => G β (x - Y l) * K0 S (f (Y, x)) (f (Y, x)))⟩ (.of i2)
    fun p => ⟨by rw [← sq]; positivity, mul_nonneg (nn _) (nn _), ?_⟩).trans ?_
  --> i2 : Integrable (fun y => R (y.1 - Y l) (y.2 - Y l) * (G (β / 2) (y.1 - Y l) * G (β / 2) (y.2 - Y l) * K (f (Y, y.1)) (f (Y, y.2)) / 2)) volume
  --> p : Space × Space  ⊢ (long)
  · have this (x) : G β x = G (β / 2) x * G (β / 2) x := by rw [← G_add, add_halves]
    simp only [mul_pow, div_pow]
    grw [← sq_abs (K _ _), h.b]
    simp only [this, ← nr_sq, Prod.map]; /-> ⊢ R (p.1 - Y l) (p.2 - Y l) ^ 2 * (G (β / 2) (p.1 - Y l) ^ 2 * G (β / 2) (p.2 - Y l) ^ 2 * (nr S (f (Y, p.1)) * nr S (f (Y, p.2))) ^ 2 / 2 ^ 2) ≤ 1 / 2 * (R (p.1 - Y l) (p.2 - Y l) * R (p.1 - Y l) (p.2 - Y l) * (1 / 2)) * (G (β / 2) (p.1 - Y l) * G (β / 2) (p.1 - Y l) * (nr S (f (Y, p.1)) * nr S (f (Y, p.1))) * (G (β / 2) (p.2 - Y l) * G (β / 2) (p.2 - Y l) * (nr S (f (Y, p.2)) * nr S (f (Y, p.2))))) -/ linarith
  --> i2 : Integrable (fun y => R (y.1 - Y l) (y.2 - Y l) * (G (β / 2) (y.1 - Y l) * G (β / 2) (y.2 - Y l) * K (f (Y, y.1)) (f (Y, y.2)) / 2)) volume
  --> ⊢ (1 / 2 * bil n n fun s t => w s * w t * hs2 ((e s).sh β) ((e t).sh β)) * ((∫ (x : Space), G β (x - Y l) * K0 S (f (Y, x)) (f (Y, x)) ∂volume) * ∫ (y : Space), … ∂volume) ≤ (ε * ∫ (y : Space), G β (y - Y l) * K0 S (f (Y, y)) (f (Y, y))) ^ 2
  · rw [← sq]; grw [H]; /-> ⊢ 1 / 2 * (2 * ε ^ 2) * … ^ 2 ≤ … -/ linarith

def Kin (f : Cfg N → ℝ) (i : Fin N) := 1 / 2 * ∑ k, ∫ X, fderiv ℝ f X (Pi.single i (EuclideanSpace.single k 1)) ^ 2
lemma cs_sq {E : Type} [TopologicalSpace E] {f : E → ℝ} (hs : HasCompactSupport f) : HasCompactSupport fun x => f x ^ 2 := hs.comp_left (g := (· ^ 2)) (by simp)
lemma der_int {f : Cfg N → ℝ} (hc : ContDiff ℝ 1 f) (hs : HasCompactSupport f) (v) : Integrable fun X => fderiv ℝ f X v ^ 2 :=
  (((hc.continuous_fderiv one_ne_zero).clm_apply continuous_const).pow 2).integrable_of_hasCompactSupport (cs_sq (hs.fderiv_apply ℝ v))
lemma kinetic_eq {f : Cfg N → ℝ} (hc : ContDiff ℝ 1 f) (hs : HasCompactSupport f) : kinetic f = ∑ i, Kin f i := by
  rw [kinetic, (HI.sum fun i _ => HI.sum fun k _ => .of (der_int hc hs _)).e, mul_sum]; /-> ⊢ ∑ i, 1 / 2 * ∑ i_1, ∫ (x : Cfg N), (fderiv ℝ f x) (Pi.single i (EuclideanSpace.single i_1 1)) ^ 2 = ∑ i, Kin f i -/ rfl
lemma kinN {c a : ℕ → ℝ} {μ} (ha : ∀ t < n, 0 < a t) (H : ∀ s, 0 ≤ s → μ - s / 2 ≤ ES n (fun t => -c t * II (a t)) (fun t => 1 / (4 * a t)) s)
    (S : St N) (i) : μ + ∑ t ∈ range n, c t * Of (K0 S) i (a t) ≤ ∑ s, Kin (S.Ψ · s) i := by
  obtain ⟨m, f, mp, e1, e2, -⟩ := slice Space i
  --> m : ℕ;  f : (Fin m → Space) × Space ≃ᵐ (Fin N → Space);  mp : MeasurePreserving (⇑f) volume volume
  --> e1 : ∀ (p : (Fin m → Space) × Space), f p i = p.2
  --> e2 : ∀ (p : (Fin m → Space) × Space) (x : Space), update (f p) i x = f (p.1, x)
  have b (X s) : |S.Ψ X s| ≤ nr S X := Real.abs_le_sqrt (by rw [sq]; /-> X : Cfg N;  s : Sp N  ⊢ S.Ψ X s * S.Ψ X s ≤ K0 S X X -/ exact single_le_sum (fun s _ => mul_self_nonneg (S.Ψ X s)) (mem_univ s))
  have k (s) : Ker S fun X Y => S.Ψ X s * S.Ψ Y s := ⟨by fun_prop, fun _ _ => mul_comm .., fun _ _ => norm_mul_le_of_le (α := ℝ) (b _ _) (b _ _)⟩
  have i0 (s) : Integrable fun X => S.Ψ X s ^ 2 := ((S.cont s).pow 2).integrable_of_hasCompactSupport (cs_sq (S.css s))
  have h1 := (dn_hi S).uniq (HI.sum (s := univ) fun s _ => .of (i0 s)) fun _ => by simp only [K0, k0, sq]
  --> h1 : 1 = ∑ i, ∫ (x : Cfg N), S.Ψ x i ^ 2
  have h2 (a) := ((ker0 S).O i a).uniq (HI.sum (s := univ) fun s _ => (k s).O i a) fun _ => mul_sum ..
  --> h2 : ∀ (a : ℝ), Of (K0 S) i a = ∑ i_1, Of (fun X Y => S.Ψ X i_1 * S.Ψ Y i_1) i a
  rw [← mul_one μ, h1]
  --> ⊢ (μ * ∑ i, ∫ (x : Cfg N), S.Ψ x i ^ 2) + ∑ t ∈ range n, c t * Of (K0 S) i (a t) ≤ ∑ s, Kin (fun x => S.Ψ x s) i
  simp only [h2, mul_sum]
  --> ⊢ (∑ i, μ * ∫ (x : Cfg N), S.Ψ x i ^ 2) + ∑ x ∈ range n, ∑ i_1, c x * Of (fun X Y => S.Ψ X i_1 * S.Ψ Y i_1) i (a x) ≤ ∑ s, Kin (fun x => S.Ψ x s) i
  rw [sum_comm, ← sum_add_distrib]
  --> ⊢ ∑ x, ((μ * ∫ (x_1 : Cfg N), S.Ψ x_1 x ^ 2) + ∑ x_1 ∈ range n, c x_1 * Of (fun X Y => S.Ψ X x * S.Ψ Y x) i (a x_1)) ≤ ∑ s, Kin (fun x => S.Ψ x s) i
  refine sum_le_sum fun s _ => ?_
  --> s : Sp N;  x✝ : s ∈ univ
  --> ⊢ (μ * ∫ (x : Cfg N), S.Ψ x s ^ 2) + ∑ x ∈ range n, c x * Of (fun X Y => S.Ψ X s * S.Ψ Y s) i (a x) ≤ Kin (fun x => S.Ψ x s) i
  have hc : ContDiff ℝ 1 (S.Ψ · s) := (S.sm s).of_le (by simp)
  refine ((((HI.of (i0 s)).comp mp).fst.mul μ).add (HI.sum fun t _ => ((((k s).O i (a t)).comp (mp.prod (.id _))).comp
    (T := fun p : Cfg m × Space × Space => ((p.1, p.2.1), p.2.2)) (measurePreserving_prodAssoc volume volume volume).symm).fst.mul (c t))).le
    ((HI.sum fun k _ => ((HI.of (der_int hc (S.css s) _)).comp mp).fst).mul (1 / 2)) fun Y => ?_
  --> Y : Fin m → Space  ⊢ (long)
  obtain ⟨X, hX⟩ : ∃ X, ∀ x, f (Y, x) = update X i x := ⟨_, fun x => (e2 (Y, 0) x).symm⟩
  have d (x v) : fderiv ℝ (fun x => S.Ψ (update X i x) s) x v = fderiv ℝ (S.Ψ · s) (update X i x) (Pi.single i v) := by
    erw [((hc.differentiable one_ne_zero _).hasFDerivAt.comp x (hasFDerivAt_update X (i := i) x)).fderiv, ContinuousLinearMap.comp_apply]
    --> ⊢ … ((ContinuousLinearMap.pi (Pi.single i (ContinuousLinearMap.id ℝ Space))) v) = (fderiv ℝ (fun x => S.Ψ x s) (update X i x)) (Pi.single i v)
    congr 1; funext j; by_cases h : j = i
    --> j : Fin N;  h : j = i
    --> ⊢ (ContinuousLinearMap.pi (Pi.single i (ContinuousLinearMap.id ℝ Space))) v j = Pi.single i v j
    · subst h; /-> e1 : ∀ (p : (Fin m → Space) × Space), f p j = p.2;  e2 : ∀ (p : (Fin m → Space) × Space) (x : Space), update (f p) j x = f (p.1, x);  h2 : ∀ (a : ℝ), Of (K0 S) j a = ∑ i, Of (fun X Y => S.Ψ X i * S.Ψ Y i) j a;  hX : ∀ (x : Space), f (Y, x) = update X j x  ⊢ (ContinuousLinearMap.pi (Pi.single j (ContinuousLinearMap.id ℝ Space))) v j = Pi.single j v j -/ simp
    --> j : Fin N;  h : ¬j = i
    --> ⊢ (ContinuousLinearMap.pi (Pi.single i (ContinuousLinearMap.id ℝ Space))) v j = Pi.single i v j
    · simp [h]
  simpa only [Prod.map, id, hX, update_self, update_idem, d] using kin1 ha H (f := fun x => S.Ψ (update X i x) s) (hc.comp (contDiff_update 1 X i)) (cs_upd (S.css s) X i)

lemma perm_sign {ψ : Cfg N → ℝ} {t : Sp N} (h : ∀ i j, i ≠ j → t i = t j → ∀ X, ψ (X ∘ Equiv.swap i j) = -ψ X) (p : Equiv.Perm (Fin N))
    (hp : ∀ i, t (p i) = t i) (X) : ψ (X ∘ p) = (p.sign : ℤ) * ψ X := by
  induction hn : #p.support using Nat.strong_induction_on generalizing p X with | _ n ih
  --> n : ℕ
  --> ih : ∀ m < n, ∀ (p : Equiv.Perm (Fin N)), (∀ (i : Fin N), t (p i) = t i) → ∀ (X : Fin N → Space), #p.support = m → ψ (X ∘ ⇑p) = ↑↑(Equiv.Perm.sign p) * ψ X
  --> hn : #p.support = n
  by_cases k : ∀ i, p i = i
  --> k : ∀ (i : Fin N), p i = i
  · rw [show p = 1 from Equiv.ext k]; /-> ⊢ ψ (X ∘ ⇑1) = ↑↑(Equiv.Perm.sign 1) * ψ X -/ simp
  --> k : ¬∀ (i : Fin N), p i = i
  obtain ⟨i, hi⟩ := not_forall.1 k
  --> i : Fin N;  hi : ¬p i = i
  have := ih _ (hn ▸ Equiv.Perm.card_support_swap_mul hi) (Equiv.swap i (p i) * p)
    (fun j => by simp only [Equiv.Perm.mul_apply, Equiv.apply_swap_eq_self (hp i).symm, hp]) (X ∘ Equiv.swap i (p i)) rfl
  --> this : ψ ((X ∘ ⇑(Equiv.swap i (p i))) ∘ ⇑(Equiv.swap i (p i) * p)) = ↑↑(Equiv.Perm.sign (Equiv.swap i (p i) * p)) * ψ (X ∘ ⇑(Equiv.swap i (p i)))
  rw [h _ _ (Ne.symm hi) (hp i).symm] at this
  --> this : ψ ((X ∘ ⇑(Equiv.swap i (p i))) ∘ ⇑(Equiv.swap i (p i) * p)) = ↑↑(Equiv.Perm.sign (Equiv.swap i (p i) * p)) * -ψ X
  simpa [comp_def, Ne.symm hi] using this
lemma spinful {up} {ψ : Cfg N → ℝ} (h : IsState N up ψ) (n) : ∃ S : St N,
    energy (coulomb n) ψ = ∑ i, ∑ s, Kin (S.Ψ · s) i + ∫ X, coulomb n X * K0 S X X := by
  classical
  obtain ⟨sm, cs, an, nm⟩ := h
  --> sm : ContDiff ℝ (↑⊤) ψ;  cs : HasCompactSupport ψ
  --> an : ∀ (i j : Fin N), i ≠ j → (↑i < up ↔ ↑j < up) → ∀ (x : Fin N → Space), ψ (x ∘ ⇑(Equiv.swap i j)) = -ψ x
  --> nm : ∫ (x : Fin N → Space), ψ x ^ 2 = 1
  let t : Sp N := fun i => i.val < up
  have this (s : Sp N) : ∃ p : Equiv.Perm (Fin N), ∀ q : Equiv.Perm (Fin N), s ∘ q = t → s ∘ p = t := by
    by_contra! h; obtain ⟨q, a, -⟩ := h 1; obtain ⟨_, -, b⟩ := h q; /-> h : ∀ (p : Equiv.Perm (Fin N)), ∃ q, s ∘ ⇑q = t ∧ s ∘ ⇑p ≠ t;  q : Equiv.Perm (Fin N);  a : s ∘ ⇑q = t;  w✝ : Equiv.Perm (Fin N);  b : s ∘ ⇑q ≠ t  ⊢ False -/ exact b a
  choose p hp using this
  --> p : Sp N → Equiv.Perm (Fin N)
  --> hp : ∀ (s : Sp N) (q : Equiv.Perm (Fin N)), s ∘ ⇑q = t → s ∘ ⇑(p s) = t
  obtain ⟨c, c1, C, hc⟩ : ∃ c : Sp N → ℝ, ∑ s, c s ^ 2 = 1 ∧ ∃ C, ∀ s, c s = (if s ∘ p s = t then ((p s).sign : ℤ) else 0 : ℝ) / C := by
    let c (s : Sp N) : ℝ := if s ∘ p s = t then ((p s).sign : ℤ) else 0
    have : 0 < ∑ s, c s ^ 2 := sum_pos' (fun _ _ => sq_nonneg _) ⟨t, by simp, sq_pos_of_ne_zero (by simp [c, hp t 1 rfl])⟩
    exact ⟨fun s => c s / √(∑ s, c s ^ 2), by simp only [div_pow, ← sum_div, Real.sq_sqrt this.le, div_self this.ne'], _, fun _ => rfl⟩
  let E (s) : Cfg N ≃L[ℝ] Cfg N := (LinearEquiv.funCongrLeft ℝ Space (p s)).toContinuousLinearEquiv
  have hE (s X) : E s X = X ∘ p s := rfl
  have mp (s) : MeasurePreserving (E s) := (volume_measurePreserving_piCongrLeft (fun _ => Space) (p s)).symm
  have H {V : Cfg N → ℝ} {v} (h : HI (fun X => V X * ψ X ^ 2) v) (k : ∀ s X, V (E s X) = V X) :
      ∫ X, V X * k0 (fun s => c s * ψ (E s X)) (fun s => c s * ψ (E s X)) = v :=
    ((HI.sum (s := univ) fun s _ => (h.comp (mp s)).mul (c s ^ 2)).cg (fun X => by simp only [k, k0, mul_sum]; congr! 1; ring) (by rw [← sum_mul, c1, one_mul])).e
  have s1 : ContDiff ℝ 1 ψ := sm.of_le (by simp)
  refine ⟨⟨fun X s => c s * ψ (E s X), fun s => by fun_prop, ?_, fun i j ne X s => ?_, ?_⟩, ?_⟩
  --> ⊢ ∃ R, ∀ (X : Cfg N), R < ‖X‖ → (fun s => c s * ψ ((E s) X)) = 0
  · obtain ⟨R, R0, hR⟩ := cs.exists_pos_le_norm
    --> R : ℝ;  R0 : 0 < R;  hR : ∀ (x : Fin N → Space), R ≤ ‖x‖ → ψ x = 0
    refine ⟨R, fun X h => funext fun s => ?_⟩
    --> X : Cfg N;  h : R < ‖X‖;  s : Sp N  ⊢ c s * ψ ((E s) X) = 0 s
    rw [hR _ (h.le.trans ((pi_norm_le_iff_of_nonneg (norm_nonneg _)).2 fun i => by simpa [hE] using norm_le_pi_norm (E s X) ((p s).symm i)))]; /-> ⊢ c s * 0 = 0 s -/ simp
  --> i j : Fin N;  ne : i ≠ j;  X : Fin N → Space;  s : Sp N
  --> ⊢ c (sw s i j) * ψ ((E (sw s i j)) (X ∘ ⇑(Equiv.swap i j))) = -(c s * ψ ((E s) X))
  · have k (s) (h : s ∘ p s = t) : sw s i j ∘ p (sw s i j) = t := hp _ (Equiv.swap i j * p s) (by rw [← h]; ext; /-> s : Fin N → Bool;  h : s ∘ ⇑(p s) = t  ⊢ (sw s i j ∘ ⇑(Equiv.swap i j * p s)) x✝ = (s ∘ ⇑(p s)) x✝ -/ simp [sw])
    by_cases h : s ∘ p s = t
    --> h : s ∘ ⇑(p s) = t
    · have := perm_sign (ψ := ψ) (t := t) (fun i j a b => an i j a (by simpa [t] using b)) ((p s)⁻¹ * Equiv.swap i j * p (sw s i j))
        (fun l => by nth_rw 1 [← h, ← k s h]; simp [sw]) (X ∘ p s)
      --> this : ψ ((X ∘ ⇑(p s)) ∘ ⇑((p s)⁻¹ * Equiv.swap i j * p (sw s i j))) = ↑↑(Equiv.Perm.sign ((p s)⁻¹ * Equiv.swap i j * p (sw s i j))) * ψ (X ∘ ⇑(p s))
      rw [hc, hc, if_pos h, if_pos (k s h)]
      --> ⊢ ↑↑(Equiv.Perm.sign (p (sw s i j))) / C * … = -(↑↑(Equiv.Perm.sign (p s)) / C * ψ ((E s) X))
      simp [comp_def, ne, hE] at this ⊢
      --> this : (ψ fun x => X ((Equiv.swap i j) ((p (sw s i j)) x))) = -(↑↑(Equiv.Perm.sign (p s)) * ↑↑(Equiv.Perm.sign (p (sw s i j))) * ψ fun x => X ((p s) x))
      --> ⊢ (… * ψ fun x => X ((Equiv.swap i j) ((p (sw s i j)) x))) = -(↑↑(Equiv.Perm.sign (p s)) / C * ψ fun x => X ((p s) x))
      rw [this]
      --> ⊢ … * -(↑↑(Equiv.Perm.sign (p s)) * ↑↑(Equiv.Perm.sign (p (sw s i j))) * ψ fun x => X ((p s) x)) = …
      rcases Int.units_eq_one_or (p (sw s i j)).sign with e | e <;> simp [e] <;> ring
    --> h : ¬s ∘ ⇑(p s) = t
    · rw [hc, hc, if_neg h, if_neg fun g => h (by simpa using k _ g)]; /-> ⊢ 0 / C * ψ ((E (sw s i j)) (X ∘ ⇑(Equiv.swap i j))) = -(0 / C * ψ ((E s) X)) -/ simp
  --> ⊢ (∫ (X : Cfg N), k0 (fun s => c s * ψ ((E s) X)) fun s => c s * ψ ((E s) X)) = 1
  · simpa using H (V := fun _ => 1) (v := 1) (by simpa using ⟨.of_integral_ne_zero (nm.trans_ne one_ne_zero), nm⟩) (by simp)
  --> ⊢ energy (coulomb n) ψ = ∑ i, ∑ s, Kin (fun x => { Ψ := fun X s => c s * ψ ((E s) X), sm := ⋯, cs := ⋯, anti := ⋯, nm := ⋯ }.Ψ x s) i + ∫ (X : Fin N → Space), coulomb n X * K0 { Ψ := fun X s => c s * ψ ((E s) X), sm := ⋯, cs := ⋯, anti := ⋯, nm := ⋯ } X X
  unfold energy K0
  --> ⊢ kinetic ψ + ∫ (x : Fin N → Space), coulomb n x * ψ x ^ 2 = … + ∫ (X : Fin N → Space), coulomb n X * k0 (….Ψ X) ({ Ψ := fun X s => c s * ψ ((E s) X), sm := ⋯, cs := ⋯, anti := ⋯, nm := ⋯ }.Ψ X)
  rw [H (.of (coulomb_hi (sm.continuous.pow 2) (cs_sq cs) n).i), kinetic_eq s1 cs, sum_comm]
  --> ⊢ ∑ i, Kin ψ i + … = ∑ y, ∑ x, Kin (fun x => … x y) x + ∫ (x : Cfg N), coulomb n x * ψ x ^ 2
  · congr 1
    --> ⊢ ∑ i, Kin ψ i = …
    dsimp only
    --> ⊢ ∑ i, Kin ψ i = ∑ y, ∑ x, Kin (fun x => c y * ψ ((E y) x)) x
    rw [← one_mul (∑ i, Kin ψ i), ← c1, sum_mul]
    --> ⊢ ∑ i, c i ^ 2 * ∑ i, Kin ψ i = ∑ y, ∑ x, Kin (fun x => c y * ψ ((E y) x)) x
    refine sum_congr rfl fun s _ => ?_
    --> s : Sp N;  x✝ : s ∈ univ  ⊢ c s ^ 2 * ∑ i, Kin ψ i = ∑ x, Kin (fun x => c s * ψ ((E s) x)) x
    rw [← (p s).symm.sum_comp, mul_sum]
    --> ⊢ ∑ i, c s ^ 2 * Kin ψ ((Equiv.symm (p s)) i) = ∑ x, Kin (fun x => c s * ψ ((E s) x)) x
    refine sum_congr rfl fun i _ => ?_
    --> i : Fin N;  x✝ : i ∈ univ
    --> ⊢ c s ^ 2 * Kin ψ ((Equiv.symm (p s)) i) = Kin (fun x => c s * ψ ((E s) x)) i
    rw [Kin, Kin, mul_left_comm, mul_sum]; congr! 2 with k
    --> k : Fin 3;  a✝ : k ∈ univ
    --> ⊢ c s ^ 2 * ∫ (X : Cfg N), (fderiv ℝ ψ X) (Pi.single ((Equiv.symm (p s)) i) (EuclideanSpace.single k 1)) ^ 2 = ∫ (X : Cfg N), (fderiv ℝ (fun x => c s * ψ ((E s) x)) X) (Pi.single i (EuclideanSpace.single k 1)) ^ 2
    refine ((((HI.of (der_int s1 cs _)).comp (mp s)).mul (c s ^ 2)).cg (fun X => ?_) rfl).e.symm
    --> X : Cfg N  ⊢ c s ^ 2 * (fderiv ℝ ψ ((E s) X)) … ^ 2 = …
    erw [(((s1.differentiable one_ne_zero _).hasFDerivAt.comp X (E s).hasFDerivAt).const_mul (c s)).fderiv]
    --> ⊢ … = (c s • fderiv ℝ ψ ((E s) X) ∘SL ↑(E s)) … ^ 2
    simp [mul_pow, hE, Pi.single_comp_equiv]
  --> ⊢ ∀ (s : Sp N) (X : Cfg N), coulomb n ((E s) X) = coulomb n X
  · intro s X
    --> s : Sp N;  X : Cfg N
    simp only [coulomb, hE, comp, Equiv.sum_comp (p s) fun i => background n (X i)]
    --> ⊢ ∑ x, ∑ x_1 < x, 1 / ‖X ((p s) x) - X ((p s) x_1)‖ - ∑ i, background n (X i) + (∫ (t : Fin 3 → ℝ) in Set.Icc 0 fun x => ↑n, background n (∑ k, t k • edge k)) / 2 = ∑ i, ∑ j < i, 1 / ‖X i - X j‖ - ∑ i, background n (X i) + (∫ (t : Fin 3 → ℝ) in Set.Icc 0 fun x => ↑n, background n (∑ k, t k • edge k)) / 2
    congr 2
    --> ⊢ ∑ x, ∑ x_1 < x, 1 / ‖X ((p s) x) - X ((p s) x_1)‖ = ∑ i, ∑ j < i, 1 / ‖X i - X j‖
    apply mul_left_cancel₀ (two_ne_zero' ℝ)
    --> ⊢ 2 * ∑ x, ∑ x_1 < x, 1 / ‖X ((p s) x) - X ((p s) x_1)‖ = 2 * ∑ i, ∑ j < i, 1 / ‖X i - X j‖
    rw [← sum_Iio _ fun _ _ => by rw [norm_sub_rev], ← sum_Iio _ fun _ _ => by rw [norm_sub_rev]]
    --> ⊢ ∑ i, ∑ j ∈ univ.erase i, 1 / ‖X ((p s) i) - X ((p s) j)‖ = ∑ i, ∑ j ∈ univ.erase i, 1 / ‖X i - X j‖
    exact Fintype.sum_equiv (p s) _ _ fun i => sum_equiv (p s) (by simp) (by simp)
end J
end

-- LB5
noncomputable section
namespace J
open MeasureTheory Finset Function Filter Topology
open scoped Real ComplexConjugate
abbrev HO (s : Set ℝ) (f : ℝ → ℝ) (v : ℝ) := @HI ℝ ℝ ⟨volume.restrict s⟩ _ f v
lemma rep0 {x : Space} (h : x ≠ 0) : HO (Set.Ioi 0) (fun t => G (t ^ 2) x) (√π / 2 * (1 / ‖x‖)) :=
  @HI.mk _ _ (_) _ _ _ (G_int_t h).integrableOn (by rw [inv_norm]; /-> ⊢ ∫ (x_1 : ℝ), G (x_1 ^ 2) x = √π / 2 * (2 / √π * ∫ (t : ℝ) in Set.Ioi 0, G (t ^ 2) x) -/ field_simp)
lemma rep1 {α : Type} [MeasureSpace α] [SFinite (volume : Measure α)] {y : α → Space} {g : α → ℝ} (hy : Measurable y) (hg : Measurable g)
    (h0 : ∀ᵐ x, y x ≠ 0) {v} (h : HI (fun x => 1 / ‖y x‖ * g x) v) : HO (Set.Ioi 0) (fun t => ∫ x, G (t ^ 2) (y x) * g x) (√π / 2 * v) := by
  have e (x) : ∫ t in Set.Ioi (0 : ℝ), G (t ^ 2) x = √π / 2 * (1 / ‖x‖) := by rw [inv_norm]; /-> ⊢ ∫ (t : ℝ) in Set.Ioi 0, G (t ^ 2) x = √π / 2 * (2 / √π * ∫ (t : ℝ) in Set.Ioi 0, G (t ^ 2) x) -/ field_simp
  have : Integrable (fun p : α × ℝ => G (p.2 ^ 2) (y p.1) * g p.1) (volume.prod (volume.restrict (Set.Ioi 0))) := by
    refine (integrable_prod_iff (Measurable.aestronglyMeasurable (by fun_prop))).2 ⟨h0.mono fun x h => (G_int_t h).integrableOn.mul_const (g x), ?_⟩
    --> ⊢ Integrable (fun x => ∫ (y_1 : ℝ) in Set.Ioi 0, ‖G ((x, y_1).2 ^ 2) (y (x, y_1).1) * g (x, y_1).1‖) volume
    simpa [integral_mul_const, e, mul_assoc] using h.i.norm.const_mul (√π / 2)
  refine @HI.mk _ _ (_) _ _ _ this.integral_prod_right ((integral_prod_symm _ this).symm.trans ?_)
  --> ⊢ ∫ (z : α × ℝ), G (z.2 ^ 2) (y z.1) * g z.1 ∂volume.prod (volume.restrict (Set.Ioi 0)) = √π / 2 * v
  simp only [integral_prod _ this, integral_mul_const, e, mul_assoc, integral_const_mul, h.e]
lemma ae_ne2 {α : Type} [MeasureSpace α] {y : α → Space} (hy : Measurable y) : ∀ᵐ p : α × Space, y p.1 - p.2 ≠ 0 :=
  (Measure.ae_prod_iff_ae_ae (measurableSet_eq_fun (by fun_prop) measurable_const).compl).2 (.of_forall fun x =>
    (Measure.ae_ne volume (y x)).mono fun _ h => sub_ne_zero.2 h.symm)
variable {N : ℕ} {L : ℝ}
def BB (L a : ℝ) := ∫ x, out L a x * ch L x
lemma BB_hi (hL : 0 < L) {a} (h : 0 < a) : HI (fun x => out L a x * ch L x) (BB L a) :=
  .of ((ch_hi hL.le).i.bdd_mul (Measurable.aestronglyMeasurable (by fun_prop)) (.of_forall fun _ => (abs_of_nonneg (out_nn ..)).trans_le (out_le L h _)))
lemma BB_2 (hL : 0 < L) {a} (h : 0 < a) : HI (fun p : Space × Space => G a (p.1 - p.2) * ch L p.2 * ch L p.1) (II a * L ^ 3 - BB L a) :=
  HI.fib ((((ch_hi hL.le).mul _).sub (BB_hi hL h)).cg (fun _ => (sub_mul ..).symm) rfl) (by fun_prop) (fun _ => mul_nonneg (G_nn ..) (ch_nn ..)) (in_hi L h)
def Ct (L : ℝ) (X : Cfg N) (κ a : ℝ) := ∑ i, ∑ j ∈ Iio i, G a (X i - X j) - κ * ρ * ∑ i, (II a - out L a (X i)) + (κ * ρ) ^ 2 / 2 * (II a * L ^ 3 - BB L a)
lemma half_G {a} (h : 0 < a) (x y) : HI (fun z => G (2 * a) (x - z) * G (2 * a) (y - z)) (II (4 * a) * G a (x - y)) :=
  (star2 (by positivity) x y).cg (fun _ => rfl) (by rw [mul_comm]; /-> ⊢ II (2 * a + 2 * a) * G (2 * a * (2 * a) / (2 * a + 2 * a)) (x - y) = II (4 * a) * G a (x - y) -/ congr 2 <;> field_simp <;> ring)
lemma Ct_pd (hL : 0 < L) (X : Cfg N) (κ) {a} (h : 0 < a) : -N / 2 ≤ Ct L X κ a := by
  have h1 (x) := (HI.fib (k := fun p => G (2 * a) (x - p.2) * G (2 * a) (p.1 - p.2)) (((in_hi L h x).mul _).cg (fun _ => (mul_assoc ..).symm) rfl)
    (by fun_prop) (fun _ => by positivity) (half_G h x)).swap.fst
  --> h1 : ∀ (x : Space), HI (fun x_1 => ∫ (y : Space), G (2 * a) (x - ((x_1, y).2, (x_1, y).1).2) * G (2 * a) (((x_1, y).2, (x_1, y).1).1 - ((x_1, y).2, (x_1, y).1).2) * ch L ((x_1, y).2, (x_1, y).1).1) (II (4 * a) * (II a - out L a x))
  have h2 := (HI.fib (k := fun p : (Space × Space) × Space => G (2 * a) (p.1.1 - p.2) * G (2 * a) (p.1.2 - p.2)) (g := fun p => ch L p.1 * ch L p.2) (m := fun p => II (4 * a) * G a (p.1 - p.2))
    (((BB_2 hL h).mul (II (4 * a))).cg (fun _ => by ring) rfl) (by fun_prop) (fun _ => by positivity) fun p => half_G h p.1 p.2).swap.fst
  --> h2 : HI (fun x => ∫ (y : Space × Space), G (2 * a) (((x, y).2, (x, y).1).1.1 - ((x, y).2, (x, y).1).2) * G (2 * a) (((x, y).2, (x, y).1).1.2 - ((x, y).2, (x, y).1).2) * (ch L ((x, y).2, (x, y).1).1.1 * ch L ((x, y).2, (x, y).1).1.2)) (II (4 * a) * (II a * L ^ 3 - BB L a))
  have := (((HI.sum (s := univ) fun i _ => HI.sum (s := univ) fun j _ => half_G h (X i) (X j)).sub ((HI.sum (s := univ) fun i _ => h1 (X i)).mul (2 * (κ * ρ)))).add (h2.mul ((κ * ρ) ^ 2))).nn fun z => by
    --> z : Space  ⊢ (long)
    simp only [mul_mul_mul_comm (G _ _) (G _ _)]
    --> ⊢ 0 ≤ (∑ i, ∑ i_1, G (2 * a) (X i - z) * G (2 * a) (X i_1 - z) - 2 * (κ * ρ) * ∑ x, ∫ (y : Space), G (2 * a) (X x - z) * G (2 * a) (y - z) * ch L y) + (κ * ρ) ^ 2 * ∫ (y : Space × Space), G (2 * a) (y.1 - z) * ch L y.1 * (G (2 * a) (y.2 - z) * ch L y.2)
    rw [Measure.volume_eq_prod, integral_prod_mul (fun x => G (2 * a) (x - z) * ch L x) (fun x => G (2 * a) (x - z) * ch L x)]
    --> ⊢ 0 ≤ … + (κ * ρ) ^ 2 * ((∫ (x : Space), G (2 * a) (x - z) * ch L x ∂volume) * ∫ (y : Space), G (2 * a) (y - z) * ch L y ∂volume)
    simp only [mul_assoc, integral_const_mul, ← mul_sum, ← sum_mul]
    --> ⊢ 0 ≤ (∑ i, G (2 * a) (X i - z)) * ∑ i, G (2 * a) (X i - z) - 2 * (κ * (ρ * ((∑ i, G (2 * a) (X i - z)) * ∫ (a_1 : Space), G (2 * a) (a_1 - z) * ch L a_1))) + (κ * ρ) ^ 2 * (… * ∫ (x : Space), G (2 * a) (x - z) * ch L x ∂volume)
    linarith [sq_nonneg (∑ i, G (2 * a) (X i - z) - κ * ρ * ∫ x, G (2 * a) (x - z) * ch L x)]
  --> this : 0 ≤ ∑ i, ∑ i_1, II (4 * a) * G a (X i - X i_1) - 2 * (κ * ρ) * ∑ i, II (4 * a) * (II a - out L a (X i)) + (κ * ρ) ^ 2 * (II (4 * a) * (II a * L ^ 3 - BB L a))
  have e := sum_Iio (fun i j => G a (X i - X j)) fun _ _ => G_comm ..
  --> e : ∑ i, ∑ j ∈ univ.erase i, G a (X i - X j) = 2 * ∑ i, ∑ j < i, G a (X i - X j)
  simp [sub_eq_iff_eq_add] at e
  --> e : ∑ x, ∑ j, G a (X x - X j) = 2 * ∑ i, ∑ j < i, G a (X i - X j) + ↑N
  simp only [← mul_sum, e] at this
  --> this : 0 ≤ II (4 * a) * (2 * ∑ i, ∑ j < i, G a (X i - X j) + ↑N) - 2 * (κ * ρ) * (II (4 * a) * ∑ i, (II a - out L a (X i))) + …
  exact le_of_mul_le_mul_left (a := II (4 * a)) (by unfold Ct; linarith) (II_pos (by positivity))
lemma Ct_rep {n : ℕ} (hL : 0 < L) (e : L = 6.448 * n) (X : Cfg N) (h : ∀ i j, j < i → X i - X j ≠ 0) :
    IntegrableOn (fun t => Ct L X 1 (t ^ 2)) (Set.Ioi 0) ∧ ∫ t in Set.Ioi 0, Ct L X 1 (t ^ 2) = √π / 2 * coulomb n X := by
  have c := (ch_hi hL.le).i
  --> c : Integrable (ch L) volume
  have h1 (x) := rep1 (y := (x - ·)) (by fun_prop) (ch_m L) ((Measure.ae_ne volume x).mono fun _ h => sub_ne_zero.2 h.symm) (.of (pot_bd c (ch_abs L) x one_pos).1)
  --> h1 : ∀ (x : Space), HO (Set.Ioi 0) (fun t => ∫ (x_1 : Space), G (t ^ 2) (x - x_1) * ch L x_1) (√π / 2 * ∫ (x_1 : Space), 1 / ‖x - x_1‖ * ch L x_1)
  have p := HI.of (pair_int measurable_id c c (ch_abs L))
  --> p : HI (fun p => 1 / ‖id p.1 - p.2‖ * ch L p.2 * ch L p.1) (∫ (x : Space × Space), 1 / ‖id x.1 - x.2‖ * ch L x.2 * ch L x.1)
  have h2 := rep1 (y := fun p : Space × Space => p.1 - p.2) (g := fun p => ch L p.2 * ch L p.1) (by fun_prop) (by fun_prop) (ae_ne2 measurable_id) (p.cg (fun _ => mul_assoc ..) p.fst.e.symm)
  --> h2 : HO (Set.Ioi 0) (fun t => ∫ (x : Space × Space), G (t ^ 2) (x.1 - x.2) * (ch L x.2 * ch L x.1)) (√π / 2 * ∫ (x : Space) (y : Space), 1 / ‖id (x, y).1 - (x, y).2‖ * ch L (x, y).2 * ch L (x, y).1)
  have ae := ae_restrict_mem (μ := volume) (measurableSet_Ioi (a := (0 : ℝ)))
  --> ae : ∀ᵐ (x : ℝ) ∂volume.restrict (Set.Ioi 0), x ∈ Set.Ioi 0
  letI : MeasureSpace ℝ := ⟨volume.restrict (Set.Ioi 0)⟩
  have aux {f g : ℝ → ℝ} {v w} (h : HI f v) (k : ∀ t, 0 < t → f t = g t) (l : v = w) : Integrable g ∧ ∫ t, g t = w :=
    ⟨h.i.congr (ae.mono k), (integral_congr_ae (ae.mono k)).symm.trans (h.e.trans l)⟩
  refine aux (((HI.sum (s := univ) fun i _ => HI.sum fun j hj => rep0 (h i j (mem_Iio.1 hj))).sub ((HI.sum (s := univ) fun i _ => h1 (X i)).mul ρ)).add (h2.mul (ρ ^ 2 / 2))) (fun t ht => ?_) ?_
  --> t : ℝ;  ht : 0 < t
  --> ⊢ (∑ i, ∑ i_1 < i, G (t ^ 2) (X i - X i_1) - ρ * ∑ i, ∫ (x : Space), G (t ^ 2) (X i - x) * ch L x) + ρ ^ 2 / 2 * ∫ (x : Space × Space), G (t ^ 2) (x.1 - x.2) * (ch L x.2 * ch L x.1) = Ct L X 1 (t ^ 2)
  · simp only [Ct, one_mul, (in_hi L (pow_pos ht 2) _).e, ← mul_assoc, (BB_2 hL (pow_pos ht 2)).e]
  --> ⊢ (∑ i, ∑ i_1 < i, √π / 2 * (1 / ‖X i - X i_1‖) - ρ * ∑ i, √π / 2 * ∫ (x : Space), 1 / ‖X i - x‖ * ch L x) + ρ ^ 2 / 2 * (√π / 2 * ∫ (x : Space) (y : Space), 1 / ‖id (x, y).1 - (x, y).2‖ * ch L (x, y).2 * ch L (x, y).1) = √π / 2 * coulomb n X
  · simp only [coulomb_eq, ← e, ← mul_sum, pot, integral_mul_const, id]; /-> ⊢ √π / 2 * ∑ i, ∑ i_1 < i, 1 / ‖X i - X i_1‖ - ρ * (√π / 2 * ∑ i, …) + ρ ^ 2 / 2 * (√π / 2 * ∫ (x : Space), (∫ (a : Space), 1 / ‖x - a‖ * ch L a) * ch L x) = √π / 2 * ((∑ i, ∑ j < i, 1 / ‖X i - X j‖ - ρ * ∑ i, ∫ (y : Space), 1 / ‖X i - y‖ * ch L y) + ρ ^ 2 / 2 * ∫ (x : Space), (∫ (y : Space), 1 / ‖x - y‖ * ch L y) * ch L x) -/ ring
def ob (L t : ℝ) (x : Space) := t ^ 3 * out L (t ^ 2) x
lemma ob_hi (L) {t} (h : 0 < t) (x) : HI (fun z => (1 - ch L (x - t⁻¹ • z)) * G 1 z) (ob L t x) := by
  have a := (out_hi L (pow_pos h 2) x).comp (Measure.measurePreserving_sub_left _ x)
  --> a : HI (fun x_1 => (1 - ch L (x - x_1)) * G (t ^ 2) (x - (x - x_1))) (out L (t ^ 2) x)
  refine (HI.of (a.i.comp_smul (inv_ne_zero h.ne'))).cg (fun z => by simp [G_smul, h.ne']) ?_
  --> ⊢ ∫ (x_1 : Space), (1 - ch L (x - t⁻¹ • x_1)) * G (t ^ 2) (x - (x - t⁻¹ • x_1)) = ob L t x
  rw [ob, ← a.e, int_scale h]; /-> ⊢ t ^ 3 • ∫ (x_1 : Space), (1 - ch L (x - t⁻¹ • t • x_1)) * G (t ^ 2) (x - (x - t⁻¹ • t • x_1)) = t ^ 3 * ∫ (x_1 : Space), (1 - ch L (x - x_1)) * G (t ^ 2) (x - (x - x_1)) -/ simp [h.ne']
lemma cube_cv (L) : Convex ℝ (cube L) := fun x hx y hy a b ha hb h k => convex_Icc 0 L (hx k) (hy k) ha hb h
lemma ob_mono (L) {s t} (h : 0 < s) (k : s ≤ t) (x) : ob L t x ≤ 2 * ob L s x := by
  have t0 := h.trans_le k
  --> t0 : 0 < t
  rw [two_mul]
  --> ⊢ ob L t x ≤ ob L s x + ob L s x
  refine (ob_hi L t0 x).le ((ob_hi L h x).add ((ob_hi L h x).comp (Measure.measurePreserving_neg _))) fun z => ?_
  --> z : Space
  --> ⊢ (1 - ch L (x - t⁻¹ • z)) * G 1 z ≤ (1 - ch L (x - s⁻¹ • z)) * G 1 z + (1 - ch L (x - s⁻¹ • -z)) * G 1 (-z)
  rw [G_neg, ← add_mul]; gcongr ?_ * _
  --> ⊢ 1 - ch L (x - t⁻¹ • z) ≤ 1 - ch L (x - s⁻¹ • z) + (1 - ch L (x - s⁻¹ • -z))
  have this (a : x - s⁻¹ • z ∈ cube L) (b : x - s⁻¹ • -z ∈ cube L) : x - t⁻¹ • z ∈ cube L := by
    have := sub_nonneg.2 k
    --> this : 0 ≤ t - s
    convert cube_cv L a b (a := (t + s) / 2 / t) (b := (t - s) / 2 / t) (by positivity) (by positivity) (by field_simp; ring) using 1
    --> ⊢ x - t⁻¹ • z = ((t + s) / 2 / t) • (x - s⁻¹ • z) + ((t - s) / 2 / t) • (x - s⁻¹ • -z)
    match_scalars <;> field_simp <;> ring
  unfold ch Set.indicator; /-> ⊢ (1 - if x - t⁻¹ • z ∈ cube L then 1 (x - t⁻¹ • z) else 0) ≤ (1 - if x - s⁻¹ • z ∈ cube L then 1 (x - s⁻¹ • z) else 0) + (1 - if x - s⁻¹ • -z ∈ cube L then 1 (x - s⁻¹ • -z) else 0) -/ split_ifs <;> simp_all
lemma BB_lim {t} (h : 0 < t) : Tendsto (fun L => t ^ 3 * BB L (t ^ 2) / L ^ 3) atTop (𝓝 0) := by
  have hi := (ch_hi zero_le_one).i.mul_prod (hi_G one_pos).i
  --> hi : Integrable (fun z => ch 1 z.1 * G 1 z.2) (volume.prod volume)
  have bd (x) : ‖1 - ch 1 x‖ ≤ 1 := by rcases ch_01 1 x with h | h <;> simp [h]
  have := tendsto_integral_filter_of_dominated_convergence (l := atTop) (F := fun (L : ℝ) (p : Space × Space) => (1 - ch 1 (p.1 - L⁻¹ • t⁻¹ • p.2)) * (ch 1 p.1 * G 1 p.2)) (f := fun _ => 0) _
    (.of_forall fun _ => Measurable.aestronglyMeasurable (by fun_prop)) (.of_forall fun _ => .of_forall fun _ => norm_mul_le_of_le (bd _) le_rfl) (hi.norm.const_mul 1) (by
      --> ⊢ ∀ᵐ (a : Space × Space) ∂volume.prod volume, Tendsto (fun n => (1 - ch 1 (a.1 - n⁻¹ • t⁻¹ • a.2)) * (ch 1 a.1 * G 1 a.2)) atTop (𝓝 0)
      filter_upwards [Measure.quasiMeasurePreserving_fst.ae (measure_eq_zero_iff_ae_notMem.1 ((cube_cv 1).addHaar_frontier volume))] with p hp
      --> p : Space × Space;  hp : p.1 ∉ frontier (cube 1)
      --> ⊢ Tendsto (fun n => (1 - ch 1 (p.1 - n⁻¹ • t⁻¹ • p.2)) * (ch 1 p.1 * G 1 p.2)) atTop (𝓝 0)
      have : ContinuousAt (ch 1) p.1 := continuousOn_const.continuousAt_indicator hp
      convert! ((this.tendsto.comp (f := fun L : ℝ => p.1 - L⁻¹ • t⁻¹ • p.2) (x := atTop) (by simpa using ((tendsto_inv_atTop_zero (𝕜 := ℝ)).smul_const (t⁻¹ • p.2)).const_sub p.1)).const_sub 1).mul_const (ch 1 p.1 * G 1 p.2) using 2
      --> ⊢ 0 = (1 - ch 1 p.1) * (ch 1 p.1 * G 1 p.2)
      rcases ch_01 1 p.1 with h | h <;> simp [h])
  --> this : Tendsto (fun n => ∫ (a : Space × Space), (1 - ch 1 (a.1 - n⁻¹ • t⁻¹ • a.2)) * (ch 1 a.1 * G 1 a.2) ∂volume.prod volume) atTop (𝓝 (∫ (a : Space × Space), 0 ∂volume.prod volume))
  rw [integral_zero] at this
  --> this : Tendsto … atTop (𝓝 0)
  refine this.congr' ?_
  --> ⊢ (fun n => ∫ (a : Space × Space), (1 - ch 1 (a.1 - n⁻¹ • t⁻¹ • a.2)) * (ch 1 a.1 * G 1 a.2) ∂volume.prod volume) =ᶠ[atTop] fun L => t ^ 3 * BB L (t ^ 2) / L ^ 3
  filter_upwards [eventually_gt_atTop 0] with L hL
  --> L : ℝ;  hL : 0 < L
  --> ⊢ ∫ (a : Space × Space), (1 - ch 1 (a.1 - L⁻¹ • t⁻¹ • a.2)) * (ch 1 a.1 * G 1 a.2) ∂volume.prod volume = t ^ 3 * BB L (t ^ 2) / L ^ 3
  rw [integral_prod _ (hi.bdd_mul (Measurable.aestronglyMeasurable (by fun_prop)) (.of_forall fun _ => bd _)), BB, ← integral_const_mul, eq_comm, int_scale hL, smul_eq_mul, mul_div_cancel_left₀ _ (by positivity)]
  --> ⊢ ∫ (x : Space), t ^ 3 * (out L (t ^ 2) (L • x) * ch L (L • x)) = ∫ (x : Space) (y : Space), (1 - ch 1 ((x, y).1 - L⁻¹ • t⁻¹ • (x, y).2)) * (ch 1 (x, y).1 * G 1 (x, y).2)
  congr 1; ext x
  --> x : Space  ⊢ … = ∫ (y : Space), …
  rw [← mul_assoc, ← ob, ← (ob_hi L h _).e, ← integral_mul_const]; congr 1; ext z
  --> z : Space
  --> ⊢ (1 - ch L (L • x - t⁻¹ • z)) * G 1 z * ch L (L • x) = (1 - ch 1 ((x, z).1 - L⁻¹ • t⁻¹ • (x, z).2)) * (ch 1 (x, z).1 * G 1 (x, z).2)
  simp only [← ch_smul hL 1]; simp [smul_sub, hL.ne']; /-> ⊢ (1 - ch L (L • x - t⁻¹ • z)) * G 1 z * ch L (L • x) = (1 - ch L (L • x - t⁻¹ • z)) * (ch L (L • x) * G 1 z) -/ ring
lemma G_jen {a b : ℝ} (h : a ≤ b) (x) : (b - a) * G ((a * a + a * b + b * b) / 3) x ≤ ∫ t in a..b, G (t ^ 2) x := by
  set m := (a * a + a * b + b * b) / 3
  --> ⊢ (b - a) * G m x ≤ ∫ (t : ℝ) in a..b, G (t ^ 2) x
  refine le_trans ?_ (intervalIntegral.integral_mono (f := fun t => G m x * (‖x‖ ^ 2 * m + 1 - ‖x‖ ^ 2 * t ^ 2)) h (Continuous.intervalIntegrable (by fun_prop) _ _) (Continuous.intervalIntegrable (by fun_prop) _ _) fun t => ?_)
  --> ⊢ (b - a) * G m x ≤ ∫ (u : ℝ) in a..b, G m x * (‖x‖ ^ 2 * m + 1 - ‖x‖ ^ 2 * u ^ 2)
  · rw [intervalIntegral.integral_const_mul, intervalIntegral.integral_sub (by simp) (Continuous.intervalIntegrable (by fun_prop) _ _)]
    --> ⊢ (b - a) * G m x ≤ G m x * ((∫ (x_1 : ℝ) in a..b, ‖x‖ ^ 2 * m + 1) - ∫ (x_1 : ℝ) in a..b, ‖x‖ ^ 2 * x_1 ^ 2)
    simp [m]; /-> ⊢ (b - a) * G ((a * a + a * b + b * b) / 3) x ≤ G ((a * a + a * b + b * b) / 3) x * (‖x‖ ^ 2 * ((a * ((b - a) * a) + a * ((b - a) * b) + b * ((b - a) * b)) / 3) + (b - a) - ‖x‖ ^ 2 * ((b ^ 3 - a ^ 3) / (2 + 1))) -/ linarith
  --> t : ℝ  ⊢ (fun t => G m x * (‖x‖ ^ 2 * m + 1 - ‖x‖ ^ 2 * t ^ 2)) t ≤ G (t ^ 2) x
  · dsimp only
    --> ⊢ G m x * (‖x‖ ^ 2 * m + 1 - ‖x‖ ^ 2 * t ^ 2) ≤ G (t ^ 2) x
    rw [add_sub_right_comm]; grw [Real.add_one_le_exp]; apply le_of_eq; /-> ⊢ G m x * rexp (‖x‖ ^ 2 * m - ‖x‖ ^ 2 * t ^ 2) = G (t ^ 2) x -/ gs
def cst (M : ℕ) (t ω : ℕ → ℝ) (c : ℝ) := t 0 / 2 + ∑ m ∈ range M, ((1 - ω m) * (t (m + 1) - t m) / 2 + ω m * c * (1 / t m ^ 2 - 1 / t (m + 1) ^ 2)) + c / t M ^ 2
lemma cube_tail {a : ℝ} (h : 0 < a) : IntegrableOn (fun t : ℝ => 2 / t ^ 3) (Set.Ioi a) ∧ ∫ t in Set.Ioi a, 2 / t ^ 3 = 1 / a ^ 2 := by
  have this (t : ℝ) : 2 / t ^ 3 = 2 * t ^ (-3 : ℝ) := by simp [div_eq_mul_inv, zpow_ofNat]
  simp only [this]
  refine ⟨(integrableOn_Ioi_rpow_of_lt (by norm_num) h).const_mul 2, ?_⟩
  rw [integral_const_mul, integral_Ioi_rpow_of_lt (by norm_num) h]; norm_num [zpow_ofNat]; ring
lemma ioi_split {f : ℝ → ℝ} {a b} (h : IntegrableOn f (Set.Ioi a)) (k : a ≤ b) :
    IntervalIntegrable f volume a b ∧ ∫ t in a..b, f t = (∫ t in Set.Ioi a, f t) - ∫ t in Set.Ioi b, f t :=
  ⟨(intervalIntegrable_iff_integrableOn_Ioc_of_le k).2 (h.mono_set Set.Ioc_subset_Ioi_self), (intervalIntegral.integral_Ioi_sub_Ioi h k).symm⟩
lemma coul_lb {M} {t ω : ℕ → ℝ} (t0 : 0 < t 0) (ht : ∀ m < M, t m < t (m + 1) ∧ 0 ≤ ω m ∧ ω m ≤ 1) (K : ℝ) {E} (hE : cst M t ω (ρ * II 1 / 4) < E) :
    ∀ᶠ L : ℝ in atTop, ∀ n N : ℕ, L = 6.448 * n → ρ * L ^ 3 = N → ∀ X : Cfg N, (∀ i j, j < i → X i - X j ≠ 0) →
      ∑ m ∈ range M, ω m * ∑ i, ∑ j ∈ Iio i, (t (m + 1) - t m) * G ((t m * t m + t m * t (m + 1) + t (m + 1) * t (m + 1)) / 3) (X i - X j) +
        K * ∑ i, out L a0 (X i) - N * E ≤ √π / 2 * coulomb n X := by
  have r0 := ρ_pos
  --> r0 : 0 < ρ
  have a00 := a0_pos
  --> a00 : 0 < a0
  have I0 := II_pos one_pos
  --> I0 : 0 < II 1
  have tp (m) (h : m ≤ M) : t 0 ≤ t m := by
    induction m with
    --> h : 0 ≤ M  ⊢ t 0 ≤ t 0
    | zero => rfl
    --> ih : m ≤ M → t 0 ≤ t m;  h : m + 1 ≤ M  ⊢ t 0 ≤ t (m + 1)
    | succ m ih => exact (ih (by omega)).trans (ht m h).1.le
  let k := 2 * |K| / √a0 ^ 3
  have k0 : 0 ≤ k := by positivity
  obtain ⟨τ, τ0, h1, h2, h3⟩ : ∃ τ, 0 < τ ∧ 2 * τ < t 0 ∧ 2 * τ < √a0 ∧ cst M t ω (ρ * II 1 / 4) + 4 * k ^ 2 * τ ^ 2 * II 1 / ρ < E := by
    refine Eventually.exists_gt (.and ?_ (.and ?_ ?_)) <;> exact ContinuousAt.eventually_lt (by fun_prop) (by fun_prop) (by simpa)
  have h4 : ∀ᶠ β in 𝓝 0, cst M t ω (ρ * (II 1 + 2 * β) / 4) + 4 * k ^ 2 * τ ^ 2 * II 1 / ρ + 2 * k * β < E :=
    ContinuousAt.eventually_lt (by unfold cst; fun_prop) (by fun_prop) (by simpa)
  filter_upwards [eventually_gt_atTop 0, (BB_lim τ0).eventually h4] with L hL h5 n N hn hN X hX
  --> L : ℝ;  hL : 0 < L
  --> h5 : cst M t ω (ρ * (II 1 + 2 * (τ ^ 3 * BB L (τ ^ 2) / L ^ 3)) / 4) + 4 * k ^ 2 * τ ^ 2 * II 1 / ρ + 2 * k * (τ ^ 3 * BB L (τ ^ 2) / L ^ 3) < E
  --> n N : ℕ;  hn : L = 6.448 * ↑n;  hN : ρ * L ^ 3 = ↑N;  X : Cfg N
  --> hX : ∀ (i j : Fin N), j < i → X i - X j ≠ 0
  generalize hβ : τ ^ 3 * BB L (τ ^ 2) / L ^ 3 = β at h5
  --> β : ℝ;  hβ : τ ^ 3 * BB L (τ ^ 2) / L ^ 3 = β
  --> h5 : cst M t ω (ρ * (II 1 + 2 * β) / 4) + 4 * k ^ 2 * τ ^ 2 * II 1 / ρ + 2 * k * β < E
  generalize hc : ρ * (II 1 + 2 * β) / 4 = c at h5
  --> c : ℝ;  hc : ρ * (II 1 + 2 * β) / 4 = c
  --> h5 : cst M t ω c + 4 * k ^ 2 * τ ^ 2 * II 1 / ρ + 2 * k * β < E
  obtain ⟨hi, he⟩ := Ct_rep hL hn X hX
  --> hi : IntegrableOn (fun t => Ct L X 1 (t ^ 2)) (Set.Ioi 0) volume
  --> he : ∫ (t : ℝ) in Set.Ioi 0, Ct L X 1 (t ^ 2) = √π / 2 * coulomb n X
  have hi' {a : ℝ} (h : 0 < a) := hi.mono_set (Set.Ioi_subset_Ioi h.le)
  --> hi' : ∀ {a : ℝ}, 0 < a → IntegrableOn (fun t => Ct L X 1 (t ^ 2)) (Set.Ioi a) volume
  have B1 {s} (h : τ ≤ s) : BB L (s ^ 2) ≤ 2 * β * L ^ 3 / s ^ 3 := by
    have s0 := τ0.trans_le h
    --> s0 : 0 < s
    rw [le_div_iff₀' (by positivity), ← hβ]
    --> ⊢ s ^ 3 * BB L (s ^ 2) ≤ 2 * (τ ^ 3 * BB L (τ ^ 2) / L ^ 3) * L ^ 3
    refine (((BB_hi hL (pow_pos s0 2)).mul _).le (((BB_hi hL (pow_pos τ0 2)).mul (τ ^ 3)).mul 2) fun x => ?_).trans_eq (by field_simp)
    --> x : Space  ⊢ s ^ 3 * (out L (s ^ 2) x * ch L x) ≤ 2 * (τ ^ 3 * (out L (τ ^ 2) x * ch L x))
    simpa only [ob, mul_assoc] using mul_le_mul_of_nonneg_right (ob_mono L τ0 h x) (ch_nn L x)
  have B2 {s} (h : τ ≤ s) : ∑ i, ∑ j ∈ Iio i, G (s ^ 2) (X i - X j) - N * c * (2 / s ^ 3) ≤ Ct L X 1 (s ^ 2) := by
    unfold Ct; grw [B1 h, sum_le_sum fun i _ => sub_le_self (II (s ^ 2)) (out_nn L (s ^ 2) (X i))]
    --> ⊢ … ≤ ∑ i, ∑ j < i, G (s ^ 2) (X i - X j) - 1 * ρ * ∑ i, II (s ^ 2) + (1 * ρ) ^ 2 / 2 * (II (s ^ 2) * L ^ 3 - 2 * β * L ^ 3 / s ^ 3)
    simp only [Fin.sum_const, nsmul_eq_mul, ← hN, ← hc, II_sq (τ0.trans_le h)]; apply le_of_eq; /-> ⊢ ∑ i, ∑ j < i, G (s ^ 2) (X i - X j) - ρ * L ^ 3 * (ρ * (II 1 + 2 * β) / 4) * (2 / s ^ 3) = ∑ i, ∑ j < i, G (s ^ 2) (X i - X j) - 1 * ρ * (ρ * L ^ 3 * (II 1 / s ^ 3)) + (1 * ρ) ^ 2 / 2 * (II 1 / s ^ 3 * L ^ 3 - 2 * β * L ^ 3 / s ^ 3) -/ ring
  have B3 {s} (h : τ ≤ s) (h' : s ≤ 2 * τ) : -N / 2 + (K * ∑ i, out L a0 (X i) - N * (4 * k ^ 2 * τ ^ 2 * II 1 / ρ + 2 * k * β)) / τ ≤ Ct L X 1 (s ^ 2) := by
    have s0 := τ0.trans_le h
    --> s0 : 0 < s
    have a : K * ∑ i, out L a0 (X i) ≤ k * ∑ i, ob L s (X i) := by
      simp only [mul_sum]; refine sum_le_sum fun i _ => ?_
      --> i : Fin N;  x✝ : i ∈ univ  ⊢ K * out L a0 (X i) ≤ k * ob L s (X i)
      calc _ ≤ |K| * out L a0 (X i) := mul_le_mul_of_nonneg_right (le_abs_self _) (out_nn ..)
        _ = k / 2 * ob L √a0 (X i) := by simp only [ob, k, Real.sq_sqrt a00.le]; /-> ⊢ |K| * out L a0 (X i) = 2 * |K| / √a0 ^ 3 / 2 * (√a0 ^ 3 * out L a0 (X i)) -/ field_simp
        _ ≤ _ := by grw [ob_mono L s0 (h'.trans h2.le)]; /-> ⊢ k / 2 * (2 * ob L s (X i)) ≤ k * ob L s (X i) -/ linarith
    have b : 0 ≤ BB L (s ^ 2) := integral_nonneg fun _ => mul_nonneg (out_nn ..) (ch_nn ..)
    have e : Ct L X 1 (s ^ 2) = Ct L X (1 - k * s ^ 3 / τ / ρ) (s ^ 2) + k * (∑ i, ob L s (X i)) / τ - k * s ^ 3 / τ * ρ * BB L (s ^ 2) -
        (k / τ) ^ 2 * s ^ 3 * II 1 * L ^ 3 / 2 + (k * s ^ 3 / τ) ^ 2 / 2 * |BB L (s ^ 2)| := by
      simp only [Ct, ob, ← mul_sum, sum_sub_distrib, Fin.sum_const, nsmul_eq_mul, ← hN, II_sq s0, abs_of_nonneg b]; field_simp; ring
    have f : (k / τ) ^ 2 * s ^ 3 ≤ (k / τ) ^ 2 * (2 * τ) ^ 3 := by gcongr
    grw [e, ← abs_nonneg (BB _ _), ← Ct_pd hL X _ (pow_pos s0 2), ← a, B1 h, f, ← hN]
    --> ⊢ -(ρ * L ^ 3) / 2 + (K * ∑ i, out L a0 (X i) - ρ * L ^ 3 * …) / τ ≤ -(ρ * L ^ 3) / 2 + (K * ∑ i, out L a0 (X i)) / τ - k * s ^ 3 / τ * ρ * (2 * β * L ^ 3 / s ^ 3) - (k / τ) ^ 2 * (2 * τ) ^ 3 * II 1 * L ^ 3 / 2 + (k * s ^ 3 / τ) ^ 2 / 2 * 0
    apply le_of_eq; field_simp; /-> ⊢ τ * (-(ρ * L ^ 3 * τ) + 2 * (K * ∑ i, out L a0 (X i) - L ^ 3 * k * (4 * k * τ ^ 2 * II 1 + ρ * 2 * β))) = τ * (-(ρ * L ^ 3 * τ) + 2 * K * ∑ i, out L a0 (X i) - ρ * L ^ 3 * 2 ^ 2 * k * β - L ^ 3 * 2 ^ 3 * k ^ 2 * τ ^ 2 * II 1) + k ^ 2 * s ^ 6 * 0 -/ ring
  let F (a) := ∫ s in Set.Ioi a, Ct L X 1 (s ^ 2)
  have A0 {a b v} (h : 0 ≤ a) (k : a ≤ b) (l : ∀ s ∈ Set.Ioo a b, v ≤ Ct L X 1 (s ^ 2)) : (b - a) * v ≤ F a - F b := by
    obtain ⟨p, q⟩ := ioi_split (hi.mono_set (Set.Ioi_subset_Ioi h)) k
    --> p : IntervalIntegrable (fun t => Ct L X 1 (t ^ 2)) volume a b
    --> q : ∫ (t : ℝ) in a..b, Ct L X 1 (t ^ 2) = (∫ (t : ℝ) in Set.Ioi a, Ct L X 1 (t ^ 2)) - ∫ (t : ℝ) in Set.Ioi b, Ct L X 1 (t ^ 2)
    simpa [q] using intervalIntegral.integral_mono_on_of_le_Ioo k intervalIntegrable_const p l
  have A1 := A0 le_rfl τ0.le fun s h => Ct_pd hL X 1 (pow_pos h.1 2)
  --> A1 : (τ - 0) * (-↑N / 2) ≤ F 0 - F τ
  have A2 := A0 τ0.le (b := 2 * τ) (by linarith) fun s h => B3 h.1.le h.2.le
  --> A2 : (2 * τ - τ) * (-↑N / 2 + (K * ∑ i, out L a0 (X i) - ↑N * (4 * k ^ 2 * τ ^ 2 * II 1 / ρ + 2 * k * β)) / τ) ≤ F τ - F (2 * τ)
  have A3 := A0 (by linarith) h1.le fun s h => Ct_pd hL X 1 (pow_pos (by linarith [h.1]) 2)
  --> A3 : (t 0 - 2 * τ) * (-↑N / 2) ≤ F (2 * τ) - F (t 0)
  rw [show 2 * τ - τ = τ by ring, mul_add, mul_div_cancel₀ _ τ0.ne'] at A2
  --> A2 : τ * (-↑N / 2) + (K * ∑ i, out L a0 (X i) - ↑N * (4 * k ^ 2 * τ ^ 2 * II 1 / ρ + 2 * k * β)) ≤ F τ - F (2 * τ)
  have A4 : -(N * c) * (1 / t M ^ 2) ≤ F (t M) := by
    have := tp M le_rfl
    --> this : t 0 ≤ t M
    obtain ⟨p, q⟩ := cube_tail (t0.trans_le this)
    --> p : IntegrableOn (fun t => 2 / t ^ 3) (Set.Ioi (t M)) volume
    --> q : ∫ (t : ℝ) in Set.Ioi (t M), 2 / t ^ 3 = 1 / t M ^ 2
    rw [← q, ← integral_const_mul]
    --> ⊢ ∫ (a : ℝ) in Set.Ioi (t M), -(↑N * c) * (2 / a ^ 3) ≤ F (t M)
    refine setIntegral_mono_on (p.const_mul _) (hi' (by linarith)) measurableSet_Ioi fun s (h : _ < s) => le_trans ?_ (B2 (by linarith))
    --> s : ℝ;  h : t M < s
    --> ⊢ -(↑N * c) * (2 / s ^ 3) ≤ ∑ i, ∑ j < i, G (s ^ 2) (X i - X j) - ↑N * c * (2 / s ^ 3)
    simp; /-> ⊢ 0 ≤ ∑ i, ∑ j < i, G (s ^ 2) (X i - X j) -/ positivity
  have A5 (m) (hm : m ∈ range M) : ω m * ∑ i, ∑ j ∈ Iio i, (t (m + 1) - t m) * G ((t m * t m + t m * t (m + 1) + t (m + 1) * t (m + 1)) / 3) (X i - X j) -
      N * ((1 - ω m) * (t (m + 1) - t m) / 2 + ω m * c * (1 / t m ^ 2 - 1 / t (m + 1) ^ 2)) ≤ F (t m) - F (t (m + 1)) := by
    rw [mem_range] at hm
    --> hm : m < M
    obtain ⟨l, w0, w1⟩ := ht m hm
    --> l : t m < t (m + 1);  w0 : 0 ≤ ω m;  w1 : ω m ≤ 1
    have u := tp m hm.le
    --> u : t 0 ≤ t m
    have u0 := t0.trans_le u
    --> u0 : 0 < t m
    have mk {f v} (h : IntervalIntegrable f volume (t m) (t (m + 1)) ∧ ∫ s in t m..t (m + 1), f s = v) : HO (Set.Ioc (t m) (t (m + 1))) f v :=
      @HI.mk _ _ (_) _ _ _ h.1.1 ((intervalIntegral.integral_of_le l.le).symm.trans h.2)
    have p := mk (ioi_split (hi' u0) l.le)
    --> p : HO (Set.Ioc (t m) (t (m + 1))) (fun t => Ct L X 1 (t ^ 2)) ((∫ (t : ℝ) in Set.Ioi (t m), Ct L X 1 (t ^ 2)) - ∫ (t : ℝ) in Set.Ioi (t (m + 1)), Ct L X 1 (t ^ 2))
    have q := mk (ioi_split (cube_tail u0).1 l.le)
    --> q : HO (Set.Ioc (t m) (t (m + 1))) (fun t => 2 / t ^ 3) ((∫ (t : ℝ) in Set.Ioi (t m), 2 / t ^ 3) - ∫ (t : ℝ) in Set.Ioi (t (m + 1)), 2 / t ^ 3)
    rw [(cube_tail u0).2, (cube_tail (u0.trans l)).2] at q
    --> q : HO (Set.Ioc (t m) (t (m + 1))) (fun t => 2 / t ^ 3) (1 / t m ^ 2 - 1 / t (m + 1) ^ 2)
    have r (x) := mk (f := fun s => G (s ^ 2) x) ⟨Continuous.intervalIntegrable (by fun_prop) _ _, rfl⟩
    --> r : ∀ (x : Space), HO (Set.Ioc (t m) (t (m + 1))) (fun s => G (s ^ 2) x) (∫ (s : ℝ) in t m..t (m + 1), G (s ^ 2) x)
    have s := mk (f := fun _ => 1) (v := t (m + 1) - t m) (by simp)
    --> s : HO (Set.Ioc (t m) (t (m + 1))) (fun x => 1) (t (m + 1) - t m)
    have ae := ae_restrict_mem (μ := volume) (measurableSet_Ioc (a := t m) (b := t (m + 1)))
    --> ae : ∀ᵐ (x : ℝ) ∂volume.restrict (Set.Ioc (t m) (t (m + 1))), x ∈ Set.Ioc (t m) (t (m + 1))
    grw [sum_le_sum fun i _ => sum_le_sum fun j _ => G_jen l.le (X i - X j)]
    --> ⊢ (ω m * ∑ i, ∑ i_1 < i, ∫ (t : ℝ) in t m..t (m + 1), G (t ^ 2) (X i - X i_1)) - … ≤ F (t m) - F (t (m + 1))
    letI : MeasureSpace ℝ := ⟨volume.restrict (Set.Ioc (t m) (t (m + 1)))⟩
    have T := (((HI.sum (s := univ) fun i _ => HI.sum (s := Iio i) fun j _ => r (X i - X j)).sub (q.mul (N * c))).mul (ω m)).sub (s.mul (N * (1 - ω m) / 2))
    --> T : HI (fun x => ω m * (∑ i, ∑ i_1 < i, G (x ^ 2) (X i - X i_1) - ↑N * c * (2 / x ^ 3)) - ↑N * (1 - ω m) / 2 * 1) (ω m * ((∑ i, ∑ i_1 < i, ∫ (s : ℝ) in t m..t (m + 1), G (s ^ 2) (X i - X i_1)) - ↑N * c * (1 / t m ^ 2 - 1 / t (m + 1) ^ 2)) - ↑N * (1 - ω m) / 2 * (t (m + 1) - t m))
    refine le_trans (by rw [T.e]; linarith) ((integral_mono_ae T.i p.i (ae.mono fun s h => ?_)).trans_eq p.e)
    --> s : ℝ;  h : s ∈ Set.Ioc (t m) (t (m + 1))
    --> ⊢ (fun x => ω m * (∑ i, ∑ i_1 < i, G (x ^ 2) (X i - X i_1) - ↑N * c * (2 / x ^ 3)) - ↑N * (1 - ω m) / 2 * 1) s ≤ (fun t => Ct L X 1 (t ^ 2)) s
    have a := mul_le_mul_of_nonneg_left (B2 (s := s) (by linarith [h.1])) w0
    --> a : ω m * (∑ i, ∑ j < i, G (s ^ 2) (X i - X j) - ↑N * c * (2 / s ^ 3)) ≤ ω m * Ct L X 1 (s ^ 2)
    have b := mul_le_mul_of_nonneg_left (Ct_pd hL X 1 (pow_pos (u0.trans h.1) 2)) (sub_nonneg.2 w1)
    --> b : (1 - ω m) * (-↑N / 2) ≤ (1 - ω m) * Ct L X 1 (s ^ 2)
    dsimp only; /-> ⊢ ω m * (∑ i, ∑ i_1 < i, G (s ^ 2) (X i - X i_1) - ↑N * c * (2 / s ^ 3)) - ↑N * (1 - ω m) / 2 * 1 ≤ Ct L X 1 (s ^ 2) -/ linarith only [a, b]
  have A6 := sum_le_sum A5
  --> A6 : ∑ i ∈ range M, (ω i * ∑ i_1, ∑ j < i_1, (t (i + 1) - t i) * G ((t i * t i + t i * t (i + 1) + t (i + 1) * t (i + 1)) / 3) (X i_1 - X j) - ↑N * ((1 - ω i) * (t (i + 1) - t i) / 2 + ω i * c * (1 / t i ^ 2 - 1 / t (i + 1) ^ 2))) ≤ ∑ i ∈ range M, (F (t i) - F (t (i + 1)))
  rw [sum_range_sub' fun m => F (t m), sum_sub_distrib, ← mul_sum] at A6
  --> A6 : ∑ x ∈ range M, ω x * ∑ i, ∑ j < i, (t (x + 1) - t x) * G ((t x * t x + t x * t (x + 1) + t (x + 1) * t (x + 1)) / 3) (X i - X j) - ↑N * ∑ i ∈ range M, … ≤ F (t 0) - F (t M)
  grw [← he, ← h5]
  --> ⊢ … - ↑N * (cst M t ω c + 4 * k ^ 2 * τ ^ 2 * II 1 / ρ + 2 * k * β) ≤ ∫ (t : ℝ) in Set.Ioi 0, Ct L X 1 (t ^ 2)
  unfold cst; simp only [F] at A1 A2 A3 A4 A6
  --> A1 : (τ - 0) * (-↑N / 2) ≤ (∫ (s : ℝ) in Set.Ioi 0, Ct L X 1 (s ^ 2)) - ∫ (s : ℝ) in Set.Ioi τ, Ct L X 1 (s ^ 2)
  --> A2 : … ≤ (∫ (s : ℝ) in Set.Ioi τ, Ct L X 1 (s ^ 2)) - ∫ (s : ℝ) in Set.Ioi (2 * τ), Ct L X 1 (s ^ 2)
  --> A3 : (t 0 - 2 * τ) * (-↑N / 2) ≤ (∫ (s : ℝ) in Set.Ioi (2 * τ), Ct L X 1 (s ^ 2)) - ∫ (s : ℝ) in Set.Ioi (t 0), Ct L X 1 (s ^ 2)
  --> A4 : -(↑N * c) * (1 / t M ^ 2) ≤ ∫ (s : ℝ) in Set.Ioi (t M), Ct L X 1 (s ^ 2)
  --> A6 : … ≤ (∫ (s : ℝ) in Set.Ioi (t 0), Ct L X 1 (s ^ 2)) - ∫ (s : ℝ) in Set.Ioi (t M), Ct L X 1 (s ^ 2)
  --> ⊢ … - ↑N * (t 0 / 2 + ∑ m ∈ range M, ((1 - ω m) * (t (m + 1) - t m) / 2 + ω m * c * (1 / t m ^ 2 - 1 / t (m + 1) ^ 2)) + c / t M ^ 2 + 4 * k ^ 2 * τ ^ 2 * II 1 / ρ + 2 * k * β) ≤ …
  linear_combination A1 + A2 + A3 + A4 + A6
lemma coul_S {M} {t ω : ℕ → ℝ} (t0 : 0 < t 0) (ht : ∀ m < M, t m < t (m + 1) ∧ 0 ≤ ω m ∧ ω m ≤ 1) (K : ℝ) {E} (hE : cst M t ω (ρ * II 1 / 4) < √π / 2 * E) :
    ∀ᶠ n : ℕ in atTop, ∀ (N : ℕ) (S : St N), ρ * (6.448 * n) ^ 3 = N →
      ∑ i, (∑ j ∈ univ.erase i, ∑ m ∈ range M, ω m * (t (m + 1) - t m) / √π * Lf (K0 S) i j ((t m * t m + t m * t (m + 1) + t (m + 1) * t (m + 1)) / 3) - E) +
        K * ∑ i, Out S (6.448 * n) i ≤ ∫ X, coulomb n X * K0 S X X := by
  filter_upwards [(tendsto_natCast_atTop_atTop.const_mul_atTop (by norm_num : (0 : ℝ) < 6.448)).eventually (coul_lb t0 ht (√π / 2 * K) hE)] with n h N S hN
  --> n : ℕ
  --> h : ∀ (n_1 N : ℕ), 6.448 * ↑n = 6.448 * ↑n_1 → ρ * (6.448 * ↑n) ^ 3 = ↑N → ∀ (X : Cfg N), (∀ (i j : Fin N), j < i → X i - X j ≠ 0) → ∑ m ∈ range M, ω m * ∑ i, ∑ j < i, (t (m + 1) - t m) * G ((t m * t m + t m * t (m + 1) + t (m + 1) * t (m + 1)) / 3) (X i - X j) + √π / 2 * K * ∑ i, out (6.448 * ↑n) a0 (X i) - ↑N * (√π / 2 * E) ≤ √π / 2 * coulomb n_1 X
  --> N : ℕ;  S : St N;  hN : ρ * (6.448 * ↑n) ^ 3 = ↑N
  have ae : ∀ᵐ X : Cfg N, ∀ i j, j < i → X i - X j ≠ 0 := by
    simp only [eventually_all]
    --> ⊢ ∀ (i i_1 : Fin N), i_1 < i → ∀ᵐ (x : Cfg N), x i - x i_1 ≠ 0
    intro i j l
    --> i j : Fin N;  l : j < i  ⊢ ∀ᵐ (x : Cfg N), x i - x j ≠ 0
    obtain ⟨m, e, mp, e1, -, e3, -⟩ := slice Space j
    --> m : ℕ;  e : (Fin m → Space) × Space ≃ᵐ (Fin N → Space);  mp : MeasurePreserving (⇑e) volume volume
    --> e1 : ∀ (p : (Fin m → Space) × Space), e p j = p.2
    --> e3 : ∀ (j_1 : Fin N), j_1 ≠ j → ∃ k, ∀ (p : (Fin m → Space) × Space), e p j_1 = p.1 k
    obtain ⟨k, hk⟩ := e3 i l.ne'
    --> k : Fin m;  hk : ∀ (p : (Fin m → Space) × Space), e p i = p.1 k
    filter_upwards [mp.symm.quasiMeasurePreserving.ae (ae_ne2 (measurable_pi_apply k))] with X h
    --> X : Cfg N;  h : (e.symm X).1 k - (e.symm X).2 ≠ 0  ⊢ X i - X j ≠ 0
    simpa only [← hk, ← e1, e.apply_symm_apply] using h
  have A := ((HI.sum (s := range M) fun m _ => (HI.sum (s := univ) fun i _ => HI.sum (s := Iio i) fun j _ =>
    ((ker0 S).L i j ((t m * t m + t m * t (m + 1) + t (m + 1) * t (m + 1)) / 3)).mul (t (m + 1) - t m)).mul (ω m)).add
    ((HI.sum (s := univ) fun i _ => Out_hi S (6.448 * n) i).mul (√π / 2 * K))).sub ((dn_hi S).mul (N * (√π / 2 * E)))
  have B := integral_mono_ae A.i ((coulomb_hi (g := fun X => K0 S X X) (by fun_prop) (ker0 S).cs1 n).i.const_mul (√π / 2)) (ae.mono fun X k => by
    --> X : Cfg N;  k : ∀ (i j : Fin N), j < i → X i - X j ≠ 0
    --> ⊢ (fun x => ∑ i ∈ range M, ω i * ∑ i_1, ∑ i_2 < i_1, (t (i + 1) - t i) * (G ((t i * t i + t i * t (i + 1) + t (i + 1) * t (i + 1)) / 3) (x i_1 - x i_2) * K0 S x x) + √π / 2 * K * ∑ i, out (6.448 * ↑n) a0 (x i) * K0 S x x - ↑N * (√π / 2 * E) * K0 S x x) X ≤ (fun x => √π / 2 * (coulomb n x * K0 S x x)) X
    simpa only [sub_mul _ _ (K0 ..), add_mul _ _ (K0 ..), sum_mul, mul_assoc _ _ (K0 ..)] using mul_le_mul_of_nonneg_right (h n N rfl hN X k) (dn_nn S X))
  --> B : ∫ (x : Cfg N), ∑ i ∈ range M, ω i * ∑ i_1, ∑ i_2 < i_1, (t (i + 1) - t i) * (G ((t i * t i + t i * t (i + 1) + t (i + 1) * t (i + 1)) / 3) (x i_1 - x i_2) * K0 S x x) + √π / 2 * K * ∑ i, out (6.448 * ↑n) a0 (x i) * K0 S x x - ↑N * (√π / 2 * E) * K0 S x x ≤ ∫ (x : Cfg N), √π / 2 * (coulomb n x * K0 S x x)
  rw [A.e, integral_const_mul] at B
  --> B : ∑ i ∈ range M, ω i * ∑ i_1, ∑ i_2 < i_1, (t (i + 1) - t i) * Lf (K0 S) i_1 i_2 … + √π / 2 * K * ∑ i, Out S (6.448 * ↑n) i - ↑N * (√π / 2 * E) * 1 ≤ √π / 2 * ∫ (a : Cfg N), coulomb n a * K0 S a a
  refine le_of_mul_le_mul_left (le_of_eq_of_le ?_ B) (by positivity)
  --> ⊢ √π / 2 * (… + K * ∑ i, Out S (6.448 * ↑n) i) = ∑ i ∈ range M, ω i * ∑ i_1, ∑ i_2 < i_1, (t (i + 1) - t i) * Lf (K0 S) i_1 i_2 ((t i * t i + t i * t (i + 1) + t (i + 1) * t (i + 1)) / 3) + √π / 2 * K * ∑ i, Out S (6.448 * ↑n) i - ↑N * (√π / 2 * E) * 1
  rw [sum_sub_distrib, sum_Iio _ fun i j => by unfold Lf; congr! 5; exact G_comm .., Fin.sum_const, nsmul_eq_mul, sub_add_eq_add_sub, mul_sub, mul_add, mul_assoc _ K]
  --> ⊢ √π / 2 * (2 * ∑ i, ∑ j < i, …) + √π / 2 * (K * ∑ i, Out S (6.448 * ↑n) i) - √π / 2 * (↑N * E) = … + √π / 2 * (K * ∑ i, Out S (6.448 * ↑n) i) - ↑N * (√π / 2 * E) * 1
  refine congrArg₂ _ (congrArg₂ _ ?_ rfl) (by ring)
  --> ⊢ √π / 2 * (2 * ∑ i, ∑ j < i, ∑ m ∈ range M, ω m * (t (m + 1) - t m) / √π * Lf (K0 S) i j ((t m * t m + t m * t (m + 1) + t (m + 1) * t (m + 1)) / 3)) = ∑ i ∈ range M, ω i * ∑ i_1, ∑ i_2 < i_1, (t (i + 1) - t i) * Lf (K0 S) i_1 i_2 ((t i * t i + t i * t (i + 1) + t (i + 1) * t (i + 1)) / 3)
  simp only [mul_sum, sum_comm (s := range M)]
  --> ⊢ ∑ x, ∑ x_1 < x, ∑ i ∈ range M, √π / 2 * (2 * (ω i * (t (i + 1) - t i) / √π * Lf (K0 S) x x_1 …)) = ∑ x, ∑ y < x, ∑ x_1 ∈ range M, ω x_1 * ((t (x_1 + 1) - t x_1) * Lf (K0 S) x y ((t x_1 * t x_1 + t x_1 * t (x_1 + 1) + t (x_1 + 1) * t (x_1 + 1)) / 3))
  congr! 3; /-> x✝² : Fin N;  a✝² : x✝² ∈ univ;  x✝¹ : Fin N;  a✝¹ : x✝¹ ∈ Iio x✝²;  a✝ : x✝ ∈ range M  ⊢ √π / 2 * (2 * (ω x✝ * (t (x✝ + 1) - t x✝) / √π * Lf (K0 S) x✝² x✝¹ ((t x✝ * t x✝ + t x✝ * t (x✝ + 1) + t (x✝ + 1) * t (x✝ + 1)) / 3))) = ω x✝ * ((t (x✝ + 1) - t x✝) * Lf (K0 S) x✝² x✝¹ ((t x✝ * t x✝ + t x✝ * t (x✝ + 1) + t (x✝ + 1) * t (x✝ + 1)) / 3)) -/ field_simp
end J
end

-- LB6
noncomputable section
namespace J
open MeasureTheory Finset Function Filter Topology
open scoped Real ComplexConjugate
open Numerics
def fl {α : Type} (f : ℕ → ℕ → ℕ → α) (u : ℕ) := f (u / nF / nF) (u / nF % nF) (u % nF)
lemma sum_fl {α : Type} (k) (c : ℕ → ℕ → ℕ → ℝ) (a : ℕ → ℕ → ℕ → α) (F : α → ℝ) :
    ∑ u ∈ range (k * nF * nF), fl c u * F (fl a u) = bil nF nF fun s t => ∑ g ∈ range k, c g s t * F (a g s t) := by
  rw [bil_sum]; unfold bil
  --> ⊢ … = ∑ r ∈ range k, ∑ s ∈ range nF, ∑ t ∈ range nF, (fun s t => c r s t * F (a r s t)) s t
  rw [← sum_flat, ← sum_flat]; /-> ⊢ … = ∑ t ∈ range (k * nF * nF), (fun s t_1 => c (t / nF / nF) s t_1 * F (a (t / nF / nF) s t_1)) (t / nF % nF) (t % nF) -/ rfl
lemma bil_tri (n) {f : ℕ → ℕ → ℝ} (h : ∀ u v, f u v = f v u) : bil n n f = ∑ u ∈ range n, (f u u + 2 * ∑ v ∈ range u, f u v) := by
  induction n with
  --> ⊢ bil 0 0 f = ∑ u ∈ range 0, (f u u + 2 * ∑ v ∈ range u, f u v)
  | zero => simp [bil]
  --> ih : bil n n f = ∑ u ∈ range n, (f u u + 2 * ∑ v ∈ range u, f u v)
  --> ⊢ bil (n + 1) (n + 1) f = ∑ u ∈ range (n + 1), (f u u + 2 * ∑ v ∈ range u, f u v)
  | succ n ih => rw [sum_range_succ, ← ih]; simp only [bil, sum_range_succ, sum_add_distrib, h _ n]; /-> ⊢ ∑ x ∈ range n, ∑ t ∈ range n, f x t + ∑ t ∈ range n, f n t + (∑ t ∈ range n, f n t + f n n) = ∑ x ∈ range n, ∑ t ∈ range n, f x t + (f n n + 2 * ∑ t ∈ range n, f n t) -/ ring
def eF (s : ℕ) : Tr := ⟨ex 0 s, ex 1 s, ex 2 s⟩
def xe (g s t : ℕ) : Tr := ⟨xa g s t, xb g s t, xc g s t⟩
lemma I1_eq : I1 = II := rfl
lemma O_pos (F : Facts) (s) (h : 0 ≤ s) : par 2 - s / 2 ≤ ES nO (Oc 0) Oa s := by
  obtain ⟨⟨g0, k0, -⟩, -, -, -, -, p, a, b, -⟩ := F
  --> g0 : 0 < nG;  k0 : 0 < nK;  p : ∀ u < nO, 0 < oa (u / nF / nF) (u / nF % nF) (u % nF)
  --> a : ∀ i < nG, Og i < Og (i + 1) ∧ Ot 0 i = 0
  --> b : par 2 - Og nG / 2 ≤ ∑ t ∈ range nO, (if Oa t < 0 then Oc 0 t else min (Oc 0 t) 0) * rexp (-Oa t * Og nG)
  rcases le_total s (Og nG) with l | l
  --> l : s ≤ Og nG
  · obtain ⟨x, y, u, -, v⟩ := es_grid (n := nO) (m := nT) (c := Oc 0) (a := Oa) (up := Oup) g0 k0 (fun i hi => ⟨(a i hi).1, by
      --> i : ℕ;  hi : i < nG
      --> ⊢ ∀ k < nK, Oup (Og i + (Og (i + 1) - Og i) * (↑k / ↑nK)) (Og i + (Og (i + 1) - Og i) * (↑(k + 1) / ↑nK)) ≤ esLo nO nT (Oc 0) Oa (Og i) (Og (i + 1) - Og i) (↑k / ↑nK) (↑(k + 1) / ↑nK)
      simpa only [Ot, Ot_pw, esLo, sum_eq_zero_iff, mem_range, ite_eq_left_iff, one_ne_zero, imp_false, not_not, sum_mul, mul_pow, mul_assoc] using (a i hi).2⟩) (by simpa [Og]) l
    --> x y : ℝ;  u : x ≤ s;  v : Oup x y ≤ ES nO (Oc 0) Oa s
    unfold Oup at v; /-> v : par 2 - x / 2 ≤ ES nO (Oc 0) Oa s -/ linarith
  --> l : Og nG ≤ s
  · have := es_tail (n := nO) (c := Oc 0) (a := Oa) (b := 0) (fun t ht k => absurd k (not_lt.2 (by have := p t ht; unfold Oa; positivity))) l
    --> this : (∑ t ∈ range nO, (if Oa t < 0 then Oc 0 t else min (Oc 0 t) 0) * rexp (-Oa t * Og nG)) * rexp (-0 * (s - Og nG)) ≤ ES nO (Oc 0) Oa s
    simp only [neg_zero, zero_mul, Real.exp_zero] at this; /-> this : (∑ t ∈ range nO, (if Oa t < 0 then Oc 0 t else min (Oc 0 t) 0) * rexp (-Oa t * Og nG)) * 1 ≤ ES nO (Oc 0) Oa s -/ linarith
lemma L_pos (F : Facts) (z) (hz : z < 2) (s) (h : 0 ≤ s) : 0 ≤ ES nL (Lc z) La s := by
  obtain ⟨⟨g0, k0, -⟩, -, -, -, -, -, -, -, a, b, -⟩ := F
  --> g0 : 0 < nG;  k0 : 0 < nK;  a : ∀ z < 2, ∀ i < nG, Lg i < Lg (i + 1) ∧ Lt z i = 0
  --> b : ∀ z < 2, (∀ t < nL, 1e-3 ≤ La t ∨ 0 ≤ Lc z t) ∧ 0 ≤ ∑ t ∈ range nL, (if La t < 1e-3 then Lc z t else min (Lc z t) 0) * rexp (-La t * Lg nG)
  specialize a z hz; specialize b z hz
  --> a : ∀ i < nG, Lg i < Lg (i + 1) ∧ Lt z i = 0
  --> b : (∀ t < nL, 1e-3 ≤ La t ∨ 0 ≤ Lc z t) ∧ 0 ≤ ∑ t ∈ range nL, (if La t < 1e-3 then Lc z t else min (Lc z t) 0) * rexp (-La t * Lg nG)
  rcases le_total s (Lg nG) with l | l
  --> l : s ≤ Lg nG
  · obtain ⟨x, y, u, -, v⟩ := es_grid (n := nL) (m := nT) (c := Lc z) (a := La) (up := Lup) g0 k0 (fun i hi => ⟨(a i hi).1, by
      --> i : ℕ;  hi : i < nG
      --> ⊢ ∀ k < nK, Lup (Lg i + (Lg (i + 1) - Lg i) * (↑k / ↑nK)) (Lg i + (Lg (i + 1) - Lg i) * (↑(k + 1) / ↑nK)) ≤ esLo nL nT (Lc z) La (Lg i) (Lg (i + 1) - Lg i) (↑k / ↑nK) (↑(k + 1) / ↑nK)
      simpa only [Lt, Lt_pw, esLo, sum_eq_zero_iff, mem_range, ite_eq_left_iff, one_ne_zero, imp_false, not_not, sum_mul, mul_pow, mul_assoc] using (a i hi).2⟩) (by simpa [Lg]) l
    --> x y : ℝ;  u : x ≤ s;  v : Lup x y ≤ ES nL (Lc z) La s
    exact v
  --> l : Lg nG ≤ s
  · exact (mul_nonneg b.2 (Real.exp_nonneg _)).trans (es_tail (fun t ht k => (b.1 t ht).resolve_left k.not_ge) l)
lemma X_le (F : Facts) {N} (S : St N) {i j} (ne : j ≠ i) : ∑ u ∈ range nX, fl x0 u * Xf (K0 S) i j (fl xe u) +
    ∑ u ∈ range nX, fl x1 u * Xf (K1 S i j) i j (fl xe u) ≤ 2 * par 1 * Lf (K0 S) i j (par 0) := by
  obtain ⟨⟨-, -, e0, -⟩, -, -, -, -, -, -, -, -, -, H, PDX, -⟩ := F
  --> e0 : 0 ≤ par 1;  H : ∑ u ∈ range nX, (hst u u + 2 * ∑ v ∈ range u, hst u v) ≤ 4 * par 1 ^ 2
  --> PDX : ∀ u < nX, 0 < Xb u + Xc u ∧ 0 < Xa u * Xb u + (Xa u + Xb u) * Xc u
  have e (u v) : hst u v = X0 u * X0 v * hs2 ((fl xe u).sh (par 0)) ((fl xe v).sh (par 0)) + X1 u * X1 v * hs2 ((fl xe u).sh (par 0)) ((fl xe v).sh (par 0)) := by
    rw [← add_mul, hst]; split_ifs with h
    --> h : live u = 0 ∨ live v = 0
    --> ⊢ 0 = (X0 u * X0 v + X1 u * X1 v) * hs2 ((fl xe u).sh (par 0)) ((fl xe v).sh (par 0))
    · rcases h with h | h <;> simp [live] at h <;> simp [h]
    --> h : ¬(live u = 0 ∨ live v = 0)
    --> ⊢ hsq u v (X0 u * X0 v + X1 u * X1 v) = (X0 u * X0 v + X1 u * X1 v) * …
    · rfl
  rw [← bil_tri _ fun u v => by simp only [e, hs2, I2]; ring_nf, funext₂ e, bil_add] at H
  --> H : ((bil nX nX fun a b => X0 a * X0 b * hs2 ((fl xe a).sh (par 0)) ((fl xe b).sh (par 0))) + bil nX nX fun a b => X1 a * X1 b * hs2 ((fl xe a).sh (par 0)) ((fl xe b).sh (par 0))) ≤ 4 * par 1 ^ 2
  have k {K} (h : Ker S K) (w) := fun ε => h.HS (n := nX) (e := fl xe) (β := par 0) (ε := ε) ne w PDX
  --> k : ∀ {K : Cfg N → Cfg N → ℝ}, Ker S K → ∀ (w : ℕ → ℝ) (ε : ℝ), 0 ≤ ε → (0 ≤ bil nX nX fun s t => w s * w t * hs2 ((fl xe s).sh (par 0)) ((fl xe t).sh (par 0))) ∧ ((bil nX nX fun s t => w s * w t * hs2 ((fl xe s).sh (par 0)) ((fl xe t).sh (par 0))) ≤ 2 * ε ^ 2 → ∑ s ∈ range nX, w s * Xf K i j (fl xe s) ≤ ε * Lf (K0 S) i j (par 0))
  have a := (k (ker0 S) X0 0 le_rfl).1
  --> a : 0 ≤ bil nX nX fun s t => X0 s * X0 t * hs2 ((fl xe s).sh (par 0)) ((fl xe t).sh (par 0))
  have b := (k (ker0 S) X1 0 le_rfl).1
  --> b : 0 ≤ bil nX nX fun s t => X1 s * X1 t * hs2 ((fl xe s).sh (par 0)) ((fl xe t).sh (par 0))
  have q {a : ℝ} (h : 0 ≤ a) : ∃ x, 0 ≤ x ∧ a = 2 * x ^ 2 := ⟨√(a / 2), by positivity, by rw [Real.sq_sqrt (by positivity)]; /-> a : ℝ;  h : 0 ≤ a  ⊢ a = 2 * (a / 2) -/ ring⟩
  obtain ⟨x, x0, hx⟩ := q a
  --> x : ℝ;  x0 : 0 ≤ x
  --> hx : (bil nX nX fun s t => X0 s * X0 t * hs2 ((fl xe s).sh (par 0)) ((fl xe t).sh (par 0))) = 2 * x ^ 2
  obtain ⟨y, y0, hy⟩ := q b
  --> y : ℝ;  y0 : 0 ≤ y
  --> hy : (bil nX nX fun s t => X1 s * X1 t * hs2 ((fl xe s).sh (par 0)) ((fl xe t).sh (par 0))) = 2 * y ^ 2
  refine (add_le_add ((k (ker0 S) X0 x x0).2 hx.le) ((k (ker1 S i j) X1 y y0).2 hy.le)).trans ?_
  --> ⊢ x * Lf (K0 S) i j (par 0) + y * Lf (K0 S) i j (par 0) ≤ 2 * par 1 * Lf (K0 S) i j (par 0)
  rw [hx, hy] at H
  --> H : 2 * x ^ 2 + 2 * y ^ 2 ≤ 4 * par 1 ^ 2
  rw [← add_mul]
  --> ⊢ (x + y) * Lf (K0 S) i j (par 0) ≤ 2 * par 1 * Lf (K0 S) i j (par 0)
  exact mul_le_mul_of_nonneg_right (le_of_sq_le_sq (by linarith only [H, sq_nonneg (x - y)]) (by positivity)) (integral_nonneg fun _ => mul_nonneg (G_nn ..) (dn_nn ..))
lemma pair_le (F : Facts) {N} (S : St N) {i j} (ne : j ≠ i) :
    VP nF nF eF (ex 3) ZT (Xf (K0 S) i j) (Xf (K1 S i j) i j) (Lf (K0 S) i j) (Lf (K1 S i j) i j) +
    bil nF nF (fun s t => ZS s t * II (ex 5 s + ex 5 t) * Lf (K0 S) i j (ex 5 s * ex 5 t / (ex 5 s + ex 5 t))) ≤
    ∑ m ∈ range nM, vc m * Lf (K0 S) i j (va m) := by
  have p (z σ h) := PP (e := eF) S F.2.1 nF (ex 4) ne σ h nR (WP z) (ZP z) rfl
  --> p : ∀ (z : ℕ) (σ : ℝ), σ ^ 2 = 1 → 0 ≤ VQ nF nF eF (ex 4) (ZP z) (Xf (K0 S) i j) (Lf (K0 S) i j) + σ * VQ nF nF eF (ex 4) (ZP z) (Xf (K1 S i j) i j) (Lf (K1 S i j) i j)
  have l (z) (hz : z < 2) (σ : ℝ) (h : |σ| = 1) : bil nF nF (fun s t => ∑ g ∈ range 3, lc z g s t * (Lf (K0 S) i j (la g s t) + σ * Lf (K1 S i j) i j (la g s t))) ≤
      ∑ m ∈ range nM, vc m * Lf (K0 S) i j (va m) + σ * ∑ m ∈ range nM, vc m * Lf (K1 S i j) i j (va m) - 2 * par 1 * (Lf (K0 S) i j (par 0) + σ * Lf (K1 S i j) i j (par 0)) := by
    have := (HI.sum (s := range nL) fun t _ => (((ker0 S).L i j (La t)).add (((ker1 S i j).L i j (La t)).mul σ)).mul (Lc z t)).nn fun X => by
      --> X : Cfg N
      --> ⊢ 0 ≤ ∑ i_1 ∈ range nL, Lc z i_1 * (G (La i_1) (X i - X j) * K0 S X X + σ * (G (La i_1) (X i - X j) * K1 S i j X X))
      have : |σ * K1 S i j X X| ≤ K0 S X X := by simpa [h, nr_sq] using (ker1 S i j).b X X
      refine (mul_nonneg (L_pos F z hz _ (sq_nonneg ‖X i - X j‖)) (sub_nonneg.2 (abs_le.1 this).1)).trans_eq ?_
      --> ⊢ ES nL (Lc z) La (‖X i - X j‖ ^ 2) * (σ * K1 S i j X X - -K0 S X X) = …
      simp only [ES, G, sum_mul]; congr! 1; /-> a✝ : x✝ ∈ range nL  ⊢ Lc z x✝ * rexp (-La x✝ * ‖X i - X j‖ ^ 2) * (σ * K1 S i j X X - -K0 S X X) = Lc z x✝ * (rexp (-La x✝ * ‖X i - X j‖ ^ 2) * K0 S X X + σ * (rexp (-La x✝ * ‖X i - X j‖ ^ 2) * K1 S i j X X)) -/ ring
    --> this : 0 ≤ ∑ i_1 ∈ range nL, Lc z i_1 * (Lf (K0 S) i j (La i_1) + σ * Lf (K1 S i j) i j (La i_1))
    have e (f : ℝ → ℝ) : ∑ t ∈ range nL, Lc z t * f (La t) = -bil nF nF (fun s t => ∑ g ∈ range 3, lc z g s t * f (la g s t)) + ∑ m ∈ range nM, vc m * f (va m) + -2 * par 1 * f (par 0) := by
      rw [nL, sum_range_succ, sum_range_add, ← sum_fl, ← sum_neg_distrib]
      --> ⊢ ∑ x ∈ range nO, Lc z x * f (La x) + ∑ x ∈ range nM, Lc z (nO + x) * f (La (nO + x)) + Lc z (nO + nM) * f (La (nO + nM)) = ∑ x ∈ range (3 * nF * nF), -(fl (lc z) x * f (fl la x)) + ∑ m ∈ range nM, vc m * f (va m) + -2 * par 1 * f (par 0)
      refine congrArg₂ _ (congrArg₂ _ (sum_congr rfl fun t ht => ?_) (sum_congr rfl fun t ht => ?_)) (by simp [Lc, La]) 
      --> t : ℕ;  ht : t ∈ range (3 * nF * nF)  ⊢ Lc z t * f (La t) = -(fl (lc z) t * f (fl la t))
      · simp [Lc, La, fl, show t < nO from mem_range.1 ht]
      --> t : ℕ;  ht : t ∈ range nM  ⊢ Lc z (nO + t) * f (La (nO + t)) = vc t * f (va t)
      · simp [Lc, La, mem_range.1 ht]
    rw [e fun a => Lf (K0 S) i j a + σ * Lf (K1 S i j) i j a] at this
    --> this : 0 ≤ (-bil nF nF fun s t => ∑ g ∈ range 3, lc z g s t * (Lf (K0 S) i j (la g s t) + σ * Lf (K1 S i j) i j (la g s t))) + ∑ m ∈ range nM, vc m * (Lf (K0 S) i j (va m) + σ * Lf (K1 S i j) i j (va m)) + -2 * par 1 * (Lf (K0 S) i j (par 0) + σ * Lf (K1 S i j) i j (par 0))
    simp only [mul_add (vc _), sum_add_distrib, mul_left_comm (vc _), ← mul_sum] at this
    --> this : 0 ≤ … + (∑ x ∈ range nM, vc x * Lf (K0 S) i j (va x) + σ * ∑ i_1 ∈ range nM, vc i_1 * Lf (K1 S i j) i j (va i_1)) + …
    linarith
  apply le_of_eq_of_le
  case h₂ =>
    --> ⊢ ?b ≤ ∑ m ∈ range nM, vc m * Lf (K0 S) i j (va m)
    have := add_le_add (sub_le_sub (sub_le_sub (X_le F S ne) (le_refl 0)) (le_refl 0)) (mul_le_mul_of_nonneg_left (add_le_add (l 0 (by simp) 1 (by simp)) (l 1 (by simp) (-1) (by simp))) one_half_pos.le)
    have k := sub_le_sub this (add_nonneg (p 0 1 (by simp)) (p 1 (-1) (by simp)))
    refine le_of_le_of_eq k ?_
    --> ⊢ 2 * par 1 * Lf (K0 S) i j (par 0) - 0 - 0 + 1 / 2 * (… + 1 * ∑ m ∈ range nM, vc m * Lf (K1 S i j) i j (va m) - 2 * par 1 * (Lf (K0 S) i j (par 0) + 1 * Lf (K1 S i j) i j (par 0)) + (∑ m ∈ range nM, vc m * Lf (K0 S) i j (va m) + -1 * ∑ m ∈ range nM, vc m * Lf (K1 S i j) i j (va m) - 2 * par 1 * (Lf (K0 S) i j (par 0) + -1 * Lf (K1 S i j) i j (par 0)))) - 0 = ∑ m ∈ range nM, vc m * Lf (K0 S) i j (va m)
    ring
  simp only [nX, sum_fl, VP, VQ, sub_zero, ← bil_mul, ← bil_add, ← bil_sub]
  congr 1; ext s t
  --> s t : ℕ  ⊢ (long)
  simp only [sum_range_succ, sum_range_zero, xe, xa, xb, xc, x0, x1, la, lc, eU, eV, eS, ea, eb, ec, pX, pB, pL, tX, tB, tL, tU, tV, SS, eF, li, I1_eq,
    Nat.reduceLT, Nat.reduceEqDiff, ↓reduceIte, Nat.cast_zero, Nat.cast_one]
  ring
theorem lower_ok (F : Facts) {b} (hb : b ≤ Numerics.lower) : Claim b := by
  have ⟨⟨_, _, _, t0⟩, he, hd, ht, hE, ho, _⟩ := F
  --> left✝² : 0 < nG;  left✝¹ : 0 < nK;  left✝ : 0 ≤ par 1;  t0 : 0 < tg 0
  --> he : ∀ s < nF, 1e-6 ≤ ex 0 s ∧ 1e-6 ≤ ex 1 s ∧ 0 ≤ ex 2 s
  --> hd : ∀ s < nF, 1e-6 ≤ ex 3 s ∧ 1e-6 ≤ ex 5 s;  ht : ∀ m < nM, tg m < tg (m + 1) ∧ 0 ≤ om m ∧ om m ≤ 1
  --> hE : tg 0 / 2 + ∑ m ∈ range nM, ((1 - om m) * (tg (m + 1) - tg m) / 2 + om m * (rho * I1 1 / 4) * (1 / tg m ^ 2 - 1 / tg (m + 1) ^ 2)) + rho * I1 1 / 4 / tg nM ^ 2 < √π / 2 * par 7
  --> ho : ∀ u < nO, 0 < oa (u / nF / nF) (u / nF % nF) (u % nF)
  obtain ⟨C, hC⟩ := (TT (e := eF) he (fun s hs => (hd s hs).1) nR WT ZT rfl).add (SSS (fun s hs => (hd s hs).2) nR WS ZS rfl)
  --> C : ℝ
  unfold Claim
  --> ⊢ ∀ᶠ (n : ℕ) in atTop, ∀ (ψ : (Fin (n ^ 3) → Space) → ℝ), IsState (n ^ 3) (n ^ 3 / 2) ψ → ↑n ^ 3 * b ≤ energy (coulomb n) ψ
  filter_upwards [coul_S t0 ht C hE, eventually_gt_atTop 0] with n h n0 ψ hψ
  --> n : ℕ
  --> h : ∀ (N : ℕ) (S : St N), ρ * (6.448 * ↑n) ^ 3 = ↑N → ∑ i, (∑ j ∈ univ.erase i, ∑ m ∈ range nM, om m * (tg (m + 1) - tg m) / √π * Lf (K0 S) i j ((tg m * tg m + tg m * tg (m + 1) + tg (m + 1) * tg (m + 1)) / 3) - par 7) + C * ∑ i, Out S (6.448 * ↑n) i ≤ ∫ (X : Fin N → Space), coulomb n X * K0 S X X
  --> n0 : 0 < n;  ψ : (Fin (n ^ 3) → Space) → ℝ;  hψ : IsState (n ^ 3) (n ^ 3 / 2) ψ
  obtain ⟨S, hS⟩ := spinful hψ n
  --> S : St (n ^ 3)
  --> hS : energy (coulomb n) ψ = ∑ i, ∑ s, Kin (fun x => S.Ψ x s) i + ∫ (X : Fin (n ^ 3) → Space), coulomb n X * K0 S X X
  have hN : ρ * (6.448 * n) ^ 3 = (n ^ 3 : ℕ) := by unfold ρ; push_cast; /-> ⊢ 1 / 6.448 ^ 3 * (6.448 * ↑n) ^ 3 = ↑n ^ 3 -/ ring
  have a := hC _ S _ (by positivity) hN
  grw [hS, ← h _ S hN, ← neg_le_iff_add_nonneg'.2 a, hb, ← sum_neg_distrib, ← sum_add_distrib, ← sum_add_distrib]
  refine le_trans (by simp) (sum_le_sum (f := fun _ => Numerics.lower) fun i _ => ?_)
  --> i : Fin (n ^ 3);  x✝ : i ∈ univ  ⊢ (long)
  have k := kinN (c := fl oc) (a := fl oa) ho (O_pos F) S i
  --> k : par 2 + ∑ t ∈ range nO, fl oc t * Of (K0 S) i (fl oa t) ≤ ∑ s, Kin (fun x => S.Ψ x s) i  ⊢ (long)
  have p := sum_le_sum (s := univ.erase i) fun j hj => pair_le F S (ne_of_mem_erase hj)
  --> p : ∑ i_1 ∈ univ.erase i, (VP nF nF eF (ex 3) ZT (Xf (K0 S) i i_1) (Xf (K1 S i i_1) i i_1) (Lf (K0 S) i i_1) (Lf (K1 S i i_1) i i_1) + bil nF nF fun s t => ZS s t * II (ex 5 s + ex 5 t) * Lf (K0 S) i i_1 (ex 5 s * ex 5 t / (ex 5 s + ex 5 t))) ≤ ∑ i_1 ∈ univ.erase i, ∑ m ∈ range nM, vc m * Lf (K0 S) i i_1 (va m)
  --> ⊢ (long)
  have e1 (O : ℝ → ℝ) : ∑ t ∈ range nO, fl oc t * O (fl oa t) = VO nF nF eF (ex 3) ZT O := by
    simp only [nO, sum_fl, VO, ← bil_sub]
    --> ⊢ (bil nF nF fun s t => ∑ g ∈ range 3, oc g s t * O (oa g s t)) = bil nF nF fun s t => (ZT 0 0 s t + 2 * ZT 0 1 s t) * pO O (li (ex 3 s)) (li (ex 3 t)) - (2 * ZT 2 1 s t + 2 * (2 * ZT 3 1 s t)) * pO O (eF s) (li (ex 3 t)) - (ZT 2 2 s t + 2 * (2 * ZT 2 3 s t) + ZT 3 3 s t) * pO O (eF s) (eF t)
    congr 1; ext s t
    --> s t : ℕ
    --> ⊢ ∑ g ∈ range 3, oc g s t * O (oa g s t) = (ZT 0 0 s t + 2 * ZT 0 1 s t) * pO O (li (ex 3 s)) (li (ex 3 t)) - (2 * ZT 2 1 s t + 2 * (2 * ZT 3 1 s t)) * pO O (eF s) (li (ex 3 t)) - (ZT 2 2 s t + 2 * (2 * ZT 2 3 s t) + ZT 3 3 s t) * pO O (eF s) (eF t)
    simp only [sum_range_succ, sum_range_zero, oa, oc, eO, eS, ea, eb, ec, pO, tO, SS, eF, li, I1_eq, Nat.reduceEqDiff, ↓reduceIte]
    ring
  have e2 : Numerics.lower = par 2 - par 7 - (VC nF nF eF (ex 3) ZT + bil nF nF fun s t => ZS s t * (II (ex 5 s + ex 5 t) - ρ * II (ex 5 s) * II (ex 5 t))) := by
    simp only [VC, ← bil_add, ← bil_mul]; /-> ⊢ Numerics.lower = par 2 - par 7 - bil nF nF fun s t => 2 * (ZT 1 1 s t * (1 / ρ * II (ex 3 s + ex 3 t)) + (2 * ZT 2 1 s t + ZT 3 1 s t) * tC (eF s) (li (ex 3 t)) + (ZT 2 2 s t + ZT 2 3 s t + ZT 3 3 s t) * tC (eF s) (eF t)) + … -/ rfl
  rw [e1] at k
  --> k : par 2 + VO nF nF eF (ex 3) ZT (Of (K0 S) i) ≤ ∑ s, Kin (fun x => S.Ψ x s) i  ⊢ (long)
  simp only [sum_add_distrib, va, vc] at p
  --> p : (∑ x ∈ univ.erase i, VP nF nF eF (ex 3) ZT (Xf (K0 S) i x) (Xf (K1 S i x) i x) (Lf (K0 S) i x) (Lf (K1 S i x) i x) + ∑ x ∈ univ.erase i, bil nF nF fun s t => ZS s t * II (ex 5 s + ex 5 t) * Lf (K0 S) i x …) ≤ ∑ i_1 ∈ univ.erase i, ∑ m ∈ range nM, om m * (tg (m + 1) - tg m) / √π * Lf (K0 S) i i_1 ((tg m * tg m + tg m * tg (m + 1) + tg (m + 1) * tg (m + 1)) / 3)
  --> ⊢ (long)
  linarith only [k, p, e2]
end J
end

-- G1
noncomputable section
namespace J
open MeasureTheory Finset Function Filter Topology
open scoped Real ComplexConjugate
lemma plane {F : ℝ → ENNReal} (hF : Measurable F) (z : ℝ) : ∫⁻ p : ℝ × ℝ, F √(z ^ 2 + (p.1 ^ 2 + p.2 ^ 2)) = ∫⁻ a in Set.Ioi |z|, .ofReal (2 * π * a) * F a := …  -- left out, as it's proved elsewhere
lemma cyl {n : Space} (hn : ‖n‖ = 1) (F : ℝ → ℝ → ℝ) (hF : Measurable fun p : ℝ × ℝ => F p.1 p.2) {v} (h : HI (fun x => F ‖x‖ (inner ℝ n x)) v) :
    HI (fun p : ℝ × ℝ => if |p.2| < p.1 then 2 * π * p.1 * F p.1 p.2 else 0) v := by
  let w (p : ℝ × ℝ) : ENNReal := if |p.2| < p.1 then .ofReal (2 * π * p.1) else 0
  have wm : Measurable w := .ite (measurableSet_lt (by fun_prop) (by fun_prop)) (by fun_prop) (by fun_prop)
  have m : volume.map (fun x => (‖x‖, inner ℝ n x)) = volume.withDensity w := Measure.ext_of_lintegral _ fun f hf => by
    --> f : ℝ × ℝ → ENNReal;  hf : Measurable f
    --> ⊢ ∫⁻ (a : ℝ × ℝ), f a ∂Measure.map (fun x => (‖x‖, inner ℝ n x)) volume = ∫⁻ (a : ℝ × ℝ), f a ∂volume.withDensity w
    obtain ⟨R, rfl⟩ : ∃ R : Space ≃ₗᵢ[ℝ] Space, R (EuclideanSpace.single 0 1) = n := ⟨_, Submodule.reflection_sub (by simp [hn])⟩
    --> ⊢ ∫⁻ (a : ℝ × ℝ), f a ∂Measure.map (fun x => (‖x‖, inner ℝ (R (EuclideanSpace.single 0 1)) x)) volume = …
    rw [lintegral_map hf (by fun_prop), lintegral_withDensity_eq_lintegral_mul _ wm hf, ← R.measurePreserving.lintegral_comp (by fun_prop)]
    --> ⊢ ∫⁻ (a : Space), f (‖R a‖, inner ℝ (R (EuclideanSpace.single 0 1)) (R a)) ∂volume = ∫⁻ (a : ℝ × ℝ), (w * f) a ∂volume
    have mp : MeasurePreserving fun x : Space => (x 0, x 1, x 2) := (((MeasurePreserving.id volume).prod (volume_preserving_finTwoArrow ℝ)).comp (volume_preserving_piFinSuccAbove (fun _ => ℝ) 0)).comp (PiLp.volume_preserving_ofLp _)
    refine .trans ?_ ((mp.lintegral_comp (f := fun p => f (√(p.1 ^ 2 + (p.2.1 ^ 2 + p.2.2 ^ 2)), p.1)) (by fun_prop)).trans ?_)
    --> ⊢ … = ∫⁻ (a : Space), f (√((a.ofLp 0, a.ofLp 1, a.ofLp 2).1 ^ 2 + ((a.ofLp 0, a.ofLp 1, a.ofLp 2).2.1 ^ 2 + (a.ofLp 0, a.ofLp 1, a.ofLp 2).2.2 ^ 2)), (a.ofLp 0, a.ofLp 1, a.ofLp 2).1) ∂volume
    · simp [← add_assoc, ← nsq, EuclideanSpace.inner_single_left]
    --> ⊢ ∫⁻ (b : (fun x => ℝ) 0 × (fun x => ℝ) 1 × (fun x => ℝ) 2), f (√(b.1 ^ 2 + (b.2.1 ^ 2 + b.2.2 ^ 2)), b.1) ∂volume = ∫⁻ (a : ℝ × ℝ), (w * f) a ∂volume
    rw [Measure.volume_eq_prod, lintegral_prod _ (by fun_prop), eq_comm]
    --> ⊢ ∫⁻ (a : ℝ × ℝ), (w * f) a ∂volume = ∫⁻ (x : (fun x => ℝ) 0) (y : (fun x => ℝ) 1 × (fun x => ℝ) 2), f (√((x, y).1 ^ 2 + ((x, y).2.1 ^ 2 + (x, y).2.2 ^ 2)), (x, y).1)
    refine (lintegral_prod_symm _ (by fun_prop)).trans (lintegral_congr fun z => .trans ?_ (plane (F := fun a => f (a, z)) (by fun_prop) z).symm)
    --> z : ℝ
    --> ⊢ ∫⁻ (x : ℝ), (w * f) (x, z) = ∫⁻ (a : ℝ) in Set.Ioi |z|, ENNReal.ofReal (2 * π * a) * f (a, z)
    rw [← lintegral_indicator measurableSet_Ioi]; /-> ⊢ ∫⁻ (x : ℝ), (w * f) (x, z) = ∫⁻ (a : ℝ), (Set.Ioi |z|).indicator (fun a => …) a -/ simp only [w, Set.indicator, Pi.mul_apply, ite_mul, zero_mul, Set.mem_Ioi]
  have ae : ∀ᵐ p, w p < ⊤ := .of_forall fun p => by simp only [w]; /-> p : ℝ × ℝ  ⊢ (if |p.2| < p.1 then ENNReal.ofReal (2 * π * p.1) else 0) < ⊤ -/ split_ifs <;> finiteness
  refine HI.cg (f := fun p => (w p).toReal • F p.1 p.2) ⟨?_, ?_⟩ (fun p => ?_) h.e
  --> ⊢ Integrable (fun p => (w p).toReal • F p.1 p.2) volume
  · rw [← integrable_withDensity_iff_integrable_smul' wm ae, ← m, integrable_map_measure hF.aestronglyMeasurable (by fun_prop)]; /-> ⊢ Integrable ((fun p => F p.1 p.2) ∘ fun x => (‖x‖, inner ℝ n x)) volume -/ exact h.i
  --> ⊢ ∫ (x : ℝ × ℝ), (w x).toReal • F x.1 x.2 = ∫ (x : Space), F ‖x‖ (inner ℝ n x)
  · rw [← integral_withDensity_eq_integral_toReal_smul wm ae, ← m, integral_map (by fun_prop) hF.aestronglyMeasurable]
  --> p : ℝ × ℝ  ⊢ (w p).toReal • F p.1 p.2 = if |p.2| < p.1 then 2 * π * p.1 * F p.1 p.2 else 0
  · simp only [w]; split_ifs with k <;> simp [-ENNReal.ofReal_mul]
    --> k : |p.2| < p.1  ⊢ 0 ≤ 2 * π * p.1 ∨ F p.1 p.2 = 0
    have := (abs_nonneg _).trans k.le; left; /-> this : 0 ≤ p.1  ⊢ 0 ≤ 2 * π * p.1 -/ positivity
lemma ex_unit (q : Space) : ∃ n : Space, ‖n‖ = 1 ∧ ∀ x, inner ℝ q x = ‖q‖ * inner ℝ n x := by
  by_cases h : q = 0
  · exact ⟨EuclideanSpace.single 0 1, by simp [h]⟩
  · exact ⟨‖q‖⁻¹ • q, by simp [h, norm_smul, inner_smul_left]⟩
lemma int_box {f : ℝ → ℝ} (g : ℝ → ℝ) (a b) (l : a ≤ b) (h : ∀ x, x ≠ a → x ≠ b → f x = if a < x ∧ x ≤ b then g x else 0) : ∫ x, f x = ∫ x in a..b, g x := by
  rw [intervalIntegral.integral_of_le l, ← integral_indicator measurableSet_Ioc]
  --> ⊢ ∫ (x : ℝ), f x = ∫ (x : ℝ), (Set.Ioc a b).indicator g x ∂volume
  refine integral_congr_ae ?_
  --> ⊢ f =ᵐ[volume] (Set.Ioc a b).indicator g
  filter_upwards [Measure.ae_ne volume a, Measure.ae_ne volume b] with x p q using by simp [h x p q, Set.indicator]
def w0 : ℝ := 4 * π / 3
def ρσ : ℝ := 1 / (6 * π ^ 2)
lemma w0_pos : 0 < w0 := by unfold w0; positivity
lemma ρσ_pos : 0 < ρσ := by unfold ρσ; /-> ⊢ 0 < 1 / (6 * π ^ 2) -/ positivity
def Bl (r : ℝ) (x : Space) : ℝ := if ‖x‖ < r then 1 else 0
@[fun_prop] lemma Bl_m (r) : Measurable (Bl r) := .ite (measurableSet_lt (by fun_prop) (by fun_prop)) (by fun_prop) (by fun_prop)
lemma Bl_le (r x) : |Bl r x| ≤ 1 := by unfold Bl; split <;> simp
lemma Bl_hi {r} (h : 0 ≤ r) : HI (Bl r) (w0 * r ^ 3) := by
  rw [show Bl r = (Metric.ball 0 r).indicator 1 by ext; /-> x✝ : Space  ⊢ Bl r x✝ = (Metric.ball 0 r).indicator 1 x✝ -/ simp [Bl, Set.indicator]]
  --> ⊢ HI ((Metric.ball 0 r).indicator 1) (w0 * r ^ 3)
  refine ⟨(integrableOn_const measure_ball_ne_top).integrable_indicator measurableSet_ball, ?_⟩
  --> ⊢ ∫ (x : Space), (Metric.ball 0 r).indicator 1 x = w0 * r ^ 3
  rw [integral_indicator_one measurableSet_ball]; simp [Measure.real, h, w0]; rw [ENNReal.toReal_ofReal (by positivity)]; /-> ⊢ r ^ 3 * (π * 4 / 3) = 4 * π / 3 * r ^ 3 -/ ring
lemma ae_sph (r : ℝ) : ∀ᵐ x : Space, ‖x‖ ≠ r := by simpa using measure_eq_zero_iff_ae_notMem.1 (Measure.addHaar_sphere volume (0 : Space) r)
lemma Bl_c (r) : ∀ᵐ x, ContinuousAt (Bl r) x := (ae_sph r).mono fun x h => by
  --> ⊢ ContinuousAt (Bl r) x
  rcases h.lt_or_gt with h | h
  --> h : ‖x‖ < r
  · exact EventuallyEq.continuousAt ((tendsto_norm.eventually_lt_const h).mono fun _ h => if_pos h)
  --> h : r < ‖x‖
  · exact EventuallyEq.continuousAt ((tendsto_norm.eventually_const_lt h).mono fun _ h => if_neg h.not_gt)
lemma int_bd {f : Space → ℝ} (r) (m : Measurable f) (h : ∀ x, |f x| ≤ Bl |r| x) : Integrable f := (Bl_hi (abs_nonneg r)).i.mono' m.aestronglyMeasurable (.of_forall h)
lemma m_ite {α : Type} [MeasurableSpace α] {p : α → Prop} [DecidablePred p] {f : α → ℝ} (h : Measurable p := by fun_prop) (k : Measurable f := by fun_prop) : Measurable fun x => if p x then f x else 0 :=
  .ite h.setOf k measurable_const
lemma cone {n : Space} (hn : ‖n‖ = 1) {a b s t : ℝ} (h : 0 ≤ a ∧ a ≤ b) (k : -1 ≤ s ∧ s ≤ t ∧ t ≤ 1) :
    HI (fun x => if a ≤ ‖x‖ ∧ ‖x‖ ≤ b ∧ s * ‖x‖ ≤ inner ℝ n x ∧ inner ℝ n x ≤ t * ‖x‖ then 1 else 0) (w0 * ((b ^ 3 - a ^ 3) / 2 * (t - s))) := by
  refine (fun H : HI _ _ => H.cg (fun _ => rfl) ?_) (HI.of (int_bd (b + 1) m_ite fun x => by unfold Bl; /-> x : Space  ⊢ |…| ≤ if ‖x‖ < |b + 1| then 1 else 0 -/ grind))
  --> H : HI (fun x => if a ≤ ‖x‖ ∧ ‖x‖ ≤ b ∧ s * ‖x‖ ≤ inner ℝ n x ∧ inner ℝ n x ≤ t * ‖x‖ then 1 else 0) (∫ (x : Space), if a ≤ ‖x‖ ∧ ‖x‖ ≤ b ∧ s * ‖x‖ ≤ inner ℝ n x ∧ inner ℝ n x ≤ t * ‖x‖ then 1 else 0)
  --> ⊢ (∫ (x : Space), …) = w0 * ((b ^ 3 - a ^ 3) / 2 * (t - s))
  rw [← (cyl hn (fun r z => if a ≤ r ∧ r ≤ b ∧ s * r ≤ z ∧ z ≤ t * r then 1 else 0) m_ite H).fst.e, int_box (fun r => 2 * π * (t - s) * r ^ 2) a b h.2]
  --> ⊢ ∫ (x : ℝ) in a..b, 2 * π * (t - s) * x ^ 2 = w0 * ((b ^ 3 - a ^ 3) / 2 * (t - s))
  · simp [w0]; /-> ⊢ 2 * π * (t - s) * ((b ^ 3 - a ^ 3) / (2 + 1)) = 4 * π / 3 * ((b ^ 3 - a ^ 3) / 2 * (t - s)) -/ ring
  --> ⊢ ∀ (x : ℝ), x ≠ a → x ≠ b → (∫ (y : ℝ), if |(x, y).2| < (x, y).1 then 2 * π * (x, y).1 * if a ≤ (x, y).1 ∧ (x, y).1 ≤ b ∧ s * (x, y).1 ≤ (x, y).2 ∧ (x, y).2 ≤ t * (x, y).1 then 1 else 0 else 0) = if a < x ∧ x ≤ b then 2 * π * (t - s) * x ^ 2 else 0
  intro r p q; dsimp only; split_ifs with l
  --> r : ℝ;  p : r ≠ a;  q : r ≠ b;  l : a < r ∧ r ≤ b
  --> ⊢ (∫ (y : ℝ), if |y| < r then 2 * π * r * if a ≤ r ∧ r ≤ b ∧ s * r ≤ y ∧ y ≤ t * r then 1 else 0 else 0) = 2 * π * (t - s) * r ^ 2
  · have r0 := h.1.trans_lt l.1
    --> r0 : 0 < r
    have : -r ≤ s * r ∧ s * r ≤ t * r ∧ t * r ≤ r := by and_intros <;> nlinarith
    rw [int_box (fun _ => 2 * π * r) _ _ this.2.1 (by grind)]; simp; /-> ⊢ 2 * π * ((t * r - s * r) * r) = 2 * π * (t - s) * r ^ 2 -/ ring
  --> r : ℝ;  p : r ≠ a;  q : r ≠ b;  l : ¬(a < r ∧ r ≤ b)
  --> ⊢ (∫ (y : ℝ), if |y| < r then 2 * π * r * if a ≤ r ∧ r ≤ b ∧ s * r ≤ y ∧ y ≤ t * r then 1 else 0 else 0) = 0
  · exact integral_eq_zero_of_ae (.of_forall fun z => by simp only [Pi.zero_apply]; /-> z : ℝ  ⊢ (if |z| < r then 2 * π * r * if a ≤ r ∧ r ≤ b ∧ s * r ≤ z ∧ z ≤ t * r then 1 else 0 else 0) = 0 -/ grind)
lemma disc {n : Space} (hn : ‖n‖ = 1) {R g : ℝ → ℝ} (m : Measurable R) (gm : Measurable g) {v} (h : HI (fun x => if ‖x‖ ^ 2 < R (inner ℝ n x) then g (inner ℝ n x) else 0) v) :
    HI (fun z => π * (max 0 (R z - z ^ 2) * g z)) v := by
  refine (cyl hn (fun r z => if r ^ 2 < R z then g z else 0) m_ite h).swap.fst.cg (fun z => ?_) rfl
  --> z : ℝ
  --> ⊢ (∫ (y : ℝ), if |((z, y).2, (z, y).1).2| < ((z, y).2, (z, y).1).1 then 2 * π * ((z, y).2, (z, y).1).1 * if ((z, y).2, (z, y).1).1 ^ 2 < R ((z, y).2, (z, y).1).2 then g ((z, y).2, (z, y).1).2 else 0 else 0) = π * (max 0 (R z - z ^ 2) * g z)
  rw [int_box (fun r => 2 * π * g z * r) |z| √(max (z ^ 2) (R z)) (Real.abs_le_sqrt (le_max_left ..)), intervalIntegral.integral_const_mul]
  --> ⊢ 2 * π * g z * ∫ (x : ℝ) in |z|..√(max (z ^ 2) (R z)), x = π * (max 0 (R z - z ^ 2) * g z)
  · rw [integral_id, Real.sq_sqrt (by positivity)]; simp [← max_sub_sub_right]; /-> ⊢ 2 * π * g z * (max 0 (R z - z ^ 2) / 2) = π * (max 0 (R z - z ^ 2) * g z) -/ ring
  --> ⊢ ∀ (x : ℝ), x ≠ |z| → x ≠ √(max (z ^ 2) (R z)) → (if |((z, x).2, (z, x).1).2| < ((z, x).2, (z, x).1).1 then 2 * π * ((z, x).2, (z, x).1).1 * if ((z, x).2, (z, x).1).1 ^ 2 < R ((z, x).2, (z, x).1).2 then g ((z, x).2, (z, x).1).2 else 0 else 0) = if |z| < x ∧ x ≤ √(max (z ^ 2) (R z)) then 2 * π * g z * x else 0
  intro r p q
  --> r : ℝ;  p : r ≠ |z|;  q : r ≠ √(max (z ^ 2) (R z))
  --> ⊢ (if |((z, r).2, (z, r).1).2| < ((z, r).2, (z, r).1).1 then 2 * π * ((z, r).2, (z, r).1).1 * if ((z, r).2, (z, r).1).1 ^ 2 < R ((z, r).2, (z, r).1).2 then g ((z, r).2, (z, r).1).2 else 0 else 0) = if |z| < r ∧ r ≤ √(max (z ^ 2) (R z)) then 2 * π * g z * r else 0
  by_cases l : |z| < r; swap; /-> l : ¬|z| < r -/ simp [l]
  --> l : |z| < r
  have k : z ^ 2 ≤ r ^ 2 := by rw [← sq_abs]; /-> ⊢ |z| ^ 2 ≤ r ^ 2 -/ gcongr
  simp [l, q.le_iff_lt, Real.lt_sqrt ((abs_nonneg _).trans l.le), k.not_gt, mul_right_comm]
def S0 (r : ℝ) := 0.75 * min r 2 - min r 2 ^ 3 / 16
lemma S0_mono {a b} (h : 0 ≤ a) (l : a ≤ b) : S0 a ≤ S0 b := by
  have : 0 ≤ 12 - (min a 2 ^ 2 + min a 2 * min b 2 + min b 2 ^ 2) := by have := h.trans l; grw [min_le_right, min_le_right]; /-> this : 0 ≤ b  ⊢ 0 ≤ 12 - (2 ^ 2 + 2 * 2 + 2 ^ 2) -/ norm_num
  unfold S0; /-> ⊢ 0.75 * min a 2 - min a 2 ^ 3 / 16 ≤ 0.75 * min b 2 - min b 2 ^ 3 / 16 -/ linarith [mul_nonneg (sub_nonneg.2 (min_le_min_right 2 l)) this]
lemma S0_nn {a} (h : 0 ≤ a) : 0 ≤ S0 a := le_of_eq_of_le (by simp [S0]) (S0_mono le_rfl h)
lemma S0_le {a} (h : 0 ≤ a) : S0 a ≤ 1 := (S0_mono h (le_max_left a 2)).trans (by norm_num [S0])
lemma lune_vol (q : Space) : ∫ x, Bl 1 x * (1 - Bl 1 (x + q)) = w0 * S0 ‖q‖ := by
  have H := HI.of (int_bd (f := fun x => Bl 1 x * Bl 1 (x + q)) 1 (by fun_prop) fun x => by unfold Bl; /-> x : Space  ⊢ |(if ‖x‖ < 1 then 1 else 0) * if ‖x + q‖ < 1 then 1 else 0| ≤ if ‖x‖ < |1| then 1 else 0 -/ grind)
  --> H : HI (fun x => Bl 1 x * Bl 1 (x + q)) (∫ (x : Space), Bl 1 x * Bl 1 (x + q))
  simp only [mul_one_sub, ((Bl_hi zero_le_one).sub H).e]
  --> ⊢ w0 * 1 ^ 3 - ∫ (x : Space), Bl 1 x * Bl 1 (x + q) = w0 * S0 ‖q‖
  obtain ⟨n, hn, e⟩ := ex_unit q
  --> n : Space;  hn : ‖n‖ = 1;  e : ∀ (x : Space), inner ℝ q x = ‖q‖ * inner ℝ n x
  rw [← (disc hn (R := fun z => min 1 (1 - ‖q‖ ^ 2 - 2 * (‖q‖ * z))) (g := fun _ => 1) (by fun_prop) (by fun_prop) (H.cg (fun x => by
    --> x : Space
    --> ⊢ Bl 1 x * Bl 1 (x + q) = if ‖x‖ ^ 2 < min 1 (1 - ‖q‖ ^ 2 - 2 * (‖q‖ * inner ℝ n x)) then 1 else 0
    simp [lt_sub_iff_add_lt, ← e, real_inner_comm x q, ← norm_add_sq_real, Bl]; grind) rfl)).e, integral_const_mul, S0]
  --> ⊢ w0 * 1 ^ 3 - π * ∫ (a : ℝ), max 0 (min 1 (1 - ‖q‖ ^ 2 - 2 * (‖q‖ * a)) - a ^ 2) * 1 = w0 * (0.75 * min ‖q‖ 2 - min ‖q‖ 2 ^ 3 / 16)
  have r0 := norm_nonneg q
  --> r0 : 0 ≤ ‖q‖
  generalize ‖q‖ = r at r0
  --> r : ℝ;  r0 : 0 ≤ r
  --> ⊢ w0 * 1 ^ 3 - π * ∫ (a : ℝ), max 0 (min 1 (1 - r ^ 2 - 2 * (r * a)) - a ^ 2) * 1 = w0 * (0.75 * min r 2 - min r 2 ^ 3 / 16)
  have a (z : ℝ) : (0 ≤ 1 - z ^ 2 ↔ |z| ≤ 1) := by simp
  have b (z) : min 1 (1 - r ^ 2 - 2 * (r * z)) - z ^ 2 = min (1 - z ^ 2) (1 - (z + r) ^ 2) := by rw [← min_sub_sub_right]; /-> ⊢ min (1 - z ^ 2) (1 - r ^ 2 - 2 * (r * z) - z ^ 2) = min (1 - z ^ 2) (1 - (z + r) ^ 2) -/ ring_nf
  simp only [b, mul_one]
  --> ⊢ w0 * 1 ^ 3 - π * ∫ (a : ℝ), max 0 (min (1 - a ^ 2) (1 - (a + r) ^ 2)) = …
  rcases le_total r 2 with l | l
  --> l : r ≤ 2
  · rw [int_box (fun z => min (1 - z ^ 2) (1 - (z + r) ^ 2)) (-1) (1 - r) (by linarith) (by simp only [max_def, le_min_iff, a, abs_le]; /-> ⊢ ∀ (x : ℝ), x ≠ -1 → x ≠ 1 - r → (if (-1 ≤ x ∧ x ≤ 1) ∧ -1 ≤ x + r ∧ x + r ≤ 1 then min (1 - x ^ 2) (1 - (x + r) ^ 2) else 0) = if -1 < x ∧ x ≤ 1 - r then min (1 - x ^ 2) (1 - (x + r) ^ 2) else 0 -/ grind),
      ← intervalIntegral.integral_add_adjacent_intervals (b := -r / 2) (Continuous.intervalIntegrable (by fun_prop) ..) (Continuous.intervalIntegrable (by fun_prop) ..),
      intervalIntegral.integral_congr (g := fun z => 1 - z ^ 2) fun z h => min_eq_left ?_, intervalIntegral.integral_congr (a := -r / 2) (g := fun z => 1 - (z + r) ^ 2) fun z h => min_eq_right ?_]
    --> ⊢ w0 * 1 ^ 3 - π * ((∫ (x : ℝ) in -1..-r / 2, 1 - x ^ 2) + ∫ (x : ℝ) in -r / 2..1 - r, 1 - (x + r) ^ 2) = …
    · simp (disch := exact Continuous.intervalIntegrable (by fun_prop) ..) only [intervalIntegral.integral_sub]
      --> ⊢ w0 * 1 ^ 3 - π * (((∫ (x : ℝ) in -1..-r / 2, 1) - ∫ (x : ℝ) in -1..-r / 2, x ^ 2) + ((∫ (x : ℝ) in -r / 2..1 - r, 1) - ∫ (x : ℝ) in -r / 2..1 - r, (x + r) ^ 2)) = …
      simp [intervalIntegral.integral_comp_add_right (· ^ 2), l, w0]; /-> ⊢ 4 * π / 3 - π * (-r / 2 + 1 - ((-r / 2) ^ 3 - (-1) ^ 3) / (2 + 1) + (1 - r - -r / 2 - (1 - (-r / 2 + r) ^ 3) / (2 + 1))) = 4 * π / 3 * (0.75 * r - r ^ 3 / 16) -/ ring
    --> z : ℝ;  h : z ∈ Set.uIcc (-r / 2) (1 - r)  ⊢ 1 - (z + r) ^ 2 ≤ 1 - z ^ 2
    all_goals rw [Set.uIcc_of_le (by linarith)] at h; nlinarith [h.1, h.2]
  --> l : 2 ≤ r
  · rw [int_box 0 (-1) (-1) le_rfl (by simp only [max_def, le_min_iff, a, abs_le]; grind)]; /-> ⊢ w0 * 1 ^ 3 - π * ∫ (x : ℝ) in -1..-1, 0 x = w0 * (0.75 * min r 2 - min r 2 ^ 3 / 16) -/ norm_num [l]
def pp (d : Space) := ‖w0⁻¹ • ft (Bl 1) d‖ ^ 2
lemma pp_hi : HI pp ρσ⁻¹ := ((planch (Bl_hi zero_le_one).i (Bl_m 1) (Bl_le 1) (Bl_c 1)).mul (w0⁻¹ ^ 2)).cg (by simp [pp, mul_pow]) (by
  --> ⊢ w0⁻¹ ^ 2 * (8 * π ^ 3 * ∫ (x : Space), Bl 1 x ^ 2) = ρσ⁻¹
  simp only [show ∀ x, Bl 1 x ^ 2 = Bl 1 x by simp [Bl], (Bl_hi zero_le_one).e, w0, ρσ]; field_simp; /-> ⊢ 3 * 8 = 4 * 6 -/ ring)
lemma pp_le (d) : pp d ≤ 1 := by
  have := w0_pos
  --> this : 0 < w0
  grw [pp, norm_smul, ft, norm_integral_le_of_norm_le (Bl_hi zero_le_one).i (.of_forall fun x => by unfold Bl; split <;> simp), (Bl_hi zero_le_one).e]; /-> ⊢ (‖w0⁻¹‖ * (w0 * 1 ^ 3)) ^ 2 ≤ 1 -/ simp [abs_of_pos this, this.ne']
lemma pp_eq {d} (h : 0 < ‖d‖) : pp d = 9 * |Real.sin ‖d‖ - ‖d‖ * Real.cos ‖d‖| ^ 2 / (‖d‖ ^ 2) ^ 3 := by
  obtain ⟨n, hn, e⟩ := ex_unit d
  --> n : Space;  hn : ‖n‖ = 1;  e : ∀ (x : Space), inner ℝ d x = ‖d‖ * inner ℝ n x
  have : conj (ft (Bl 1) d) = ft (Bl 1) d := by rw [ft, ← integral_conj, ← integral_neg_eq_self]; /-> ⊢ ∫ (x : Space), (starRingEnd ℂ) (ee d (-x) * ↑(Bl 1 (-x))) = ∫ (x : Space), ee d x * ↑(Bl 1 x) -/ simp [ee, ← Complex.exp_conj, Bl]
  rw [pp, ← Complex.conj_eq_iff_re.1 this, ← (disc hn (R := fun _ => 1) (g := fun z => Real.cos (‖d‖ * z)) (by fun_prop) (by fun_prop) ((ft_hi (Bl_hi zero_le_one).i d).re.cg (fun x => by
    --> x : Space  ⊢ (ee d x * ↑(Bl 1 x)).re = if ‖x‖ ^ 2 < 1 then Real.cos (‖d‖ * inner ℝ n x) else 0
    rw [Complex.re_mul_ofReal, ee, Complex.exp_ofReal_mul_I_re]; simp [e, Bl]) rfl)).e, integral_const_mul]
  --> ⊢ ‖w0⁻¹ • ↑(π * ∫ (a : ℝ), max 0 (1 - a ^ 2) * Real.cos (‖d‖ * a))‖ ^ 2 = …
  generalize ‖d‖ = r at h
  --> r : ℝ;  h : 0 < r
  --> ⊢ ‖w0⁻¹ • ↑(π * ∫ (a : ℝ), max 0 (1 - a ^ 2) * Real.cos (r * a))‖ ^ 2 = 9 * |Real.sin r - r * Real.cos r| ^ 2 / (r ^ 2) ^ 3
  rw [int_box (fun z => (1 - z ^ 2) * Real.cos (r * z)) (-1) 1 (by simp) (by simp [max_def, abs_le]; grind), intervalIntegral.integral_eq_sub_of_hasDerivAt
    (f := fun z => ((2 / r ^ 2 + 1 - z ^ 2) * Real.sin (r * z) - 2 / r * z * Real.cos (r * z)) / r) (fun z _ => ((((hasDerivAt_pow 2 z).const_sub _).mul (hasDerivAt_const_mul r).sin).sub
      ((hasDerivAt_const_mul _).mul (hasDerivAt_const_mul r).cos)).div_const r |>.congr_deriv (by field_simp; ring)) (Continuous.intervalIntegrable (by fun_prop) ..)]
  --> ⊢ ‖w0⁻¹ • ↑(π * (((2 / r ^ 2 + 1 - 1 ^ 2) * Real.sin (r * 1) - 2 / r * 1 * Real.cos (r * 1)) / r - ((2 / r ^ 2 + 1 - (-1) ^ 2) * Real.sin (r * -1) - 2 / r * -1 * Real.cos (r * -1)) / r))‖ ^ 2 = …
  rw [norm_smul, Complex.norm_real]; simp [mul_pow, w0]; field_simp; rw [sq_abs]; /-> ⊢ 3 ^ 2 * π ^ 2 * 2 ^ 2 * (Real.sin r - r * Real.cos r - (-Real.sin r + r * Real.cos r)) ^ 2 = 4 ^ 2 * π ^ 2 * (Real.sin r - r * Real.cos r) ^ 2 * 9 -/ ring
def Pup (x y : ℝ) := if x < 0.001 then 1 else 9 * min (1 + √y) (|Real.sin √x - √x * Real.cos √x| + √y * min 1 √y * (√y - √x)) ^ 2 / x ^ 3
lemma pp_up {d x y} (a : x ≤ ‖d‖ ^ 2) (b : ‖d‖ ^ 2 ≤ y) : pp d ≤ Pup x y := by
  unfold Pup; split_ifs with h; /-> h : x < 1e-3  ⊢ pp d ≤ 1 -/ exact pp_le d
  --> h : ¬x < 1e-3
  --> ⊢ pp d ≤ 9 * min (1 + √y) (|Real.sin √x - √x * Real.cos √x| + √y * min 1 √y * (√y - √x)) ^ 2 / x ^ 3
  have x0 : 0 < x := by linarith
  have p := Real.sqrt_le_iff.2 ⟨norm_nonneg d, a⟩
  --> p : √x ≤ ‖d‖
  have q := Real.le_sqrt_of_sq_le b
  --> q : ‖d‖ ≤ √y
  have := norm_image_sub_le_of_norm_deriv_le_segment' (f := fun r => Real.sin r - r * Real.cos r) (f' := fun r => r * Real.sin r) (C := √y * min 1 √y)
    (fun r _ => (((Real.hasDerivAt_sin r).sub ((hasDerivAt_id' r).mul (Real.hasDerivAt_cos r))).congr_deriv (by ring)).hasDerivWithinAt)
    (fun r h => have : |r| ≤ √y := (abs_of_nonneg ((Real.sqrt_nonneg _).trans h.1)).trans_le h.2.le
      norm_mul_le_of_le this (le_min (Real.abs_sin_le_one r) (Real.abs_sin_le_abs.trans this))) _ ⟨p, q⟩
  --> this : ‖Real.sin ‖d‖ - ‖d‖ * Real.cos ‖d‖ - (Real.sin √x - √x * Real.cos √x)‖ ≤ √y * min 1 √y * (‖d‖ - √x)
  rw [pp_eq ((Real.sqrt_pos.2 x0).trans_le p)]; gcongr
  --> ⊢ |Real.sin ‖d‖ - ‖d‖ * Real.cos ‖d‖| ≤ …
  refine le_min (by grw [abs_sub, abs_mul, Real.abs_sin_le_one, Real.abs_cos_le_one, abs_norm]; linarith) ?_
  --> ⊢ |Real.sin ‖d‖ - ‖d‖ * Real.cos ‖d‖| ≤ |Real.sin √x - √x * Real.cos √x| + √y * min 1 √y * (√y - √x)
  exact (sub_le_iff_le_add'.1 ((abs_sub_abs_le_abs_sub _ _).trans this)).trans (by gcongr)
lemma maj {p : Space → ℝ} (p0 : ∀ x, 0 ≤ p x) (hp : ∀ x, ‖x‖ ≤ 10 ^ 9 → pp x ≤ p x) {h k : Space → ℝ} {C v} (h0 : ∀ x, 0 ≤ h x) (h1 : ∀ x, h x ≤ C) (h2 : ∀ x, h x ≤ k x)
    (H : HI (fun x => p x * k x) v) : ρσ * ∫ x, pp x * h x ≤ ρσ * v + C / 10 ^ 8 := by
  have C0 := (h0 0).trans (h1 0)
  --> C0 : 0 ≤ C
  have t : ∫ x : Space, (if 10 ^ 9 < ‖x‖ then 1 / ‖x‖ ^ 4 else 0) = 4 * π / 10 ^ 9 := by
    rw [integral_fun_norm_addHaar _ fun r : ℝ => if 10 ^ 9 < r then 1 / r ^ 4 else 0, setIntegral_congr_fun measurableSet_Ioi (g := (Set.Ioi (10 ^ 9)).indicator (· ^ (-2 : ℝ)))
      fun r (h : 0 < r) => by simp [Set.indicator]; field_simp, setIntegral_indicator measurableSet_Ioi, Set.Ioi_inter_Ioi, integral_Ioi_rpow_of_lt (by norm_num) (by simp)]
    --> ⊢ Module.finrank ℝ Space • volume.real (Metric.ball 0 1) • (-max 0 (10 ^ 9) ^ (-2 + 1) / (-2 + 1)) = 4 * π / 10 ^ 9
    norm_num [Measure.real]; rw [ENNReal.toReal_ofReal (by positivity)]; /-> ⊢ 3 * (π * 4 / 3 * (1 / 1000000000)) = 4 * π / 1000000000 -/ ring
  have T := H.add ((HI.mk (.of_integral_ne_zero (by rw [t]; positivity)) t).mul (36 * C))
  --> T : HI (fun x => p x * k x + 36 * C * if 10 ^ 9 < ‖x‖ then 1 / ‖x‖ ^ 4 else 0) (v + 36 * C * (4 * π / 10 ^ 9))
  have := ρσ_pos
  --> this : 0 < ρσ
  grw [integral_mono_of_nonneg (f := fun x => pp x * h x) (.of_forall fun x => mul_nonneg (sq_nonneg _) (h0 x)) T.i (.of_forall fun x => ?_), T.e]
  --> ⊢ ρσ * (v + 36 * C * (4 * π / 10 ^ 9)) ≤ ρσ * v + C / 10 ^ 8
  · rw [mul_add, ρσ]; gcongr _ + ?_; field_simp; /-> ⊢ 36 * C * 4 ≤ 6 * π * C * 10 -/ nlinarith [Real.pi_gt_three]
  --> x : Space
  --> ⊢ (fun x => pp x * h x) x ≤ (fun x => p x * k x + 36 * C * if 10 ^ 9 < ‖x‖ then 1 / ‖x‖ ^ 4 else 0) x
  have := p0 x; have := h0 x
  --> this✝ : 0 ≤ p x;  this : 0 ≤ h x
  dsimp only; grw [← h2]; split_ifs with l
  --> l : 10 ^ 9 < ‖x‖  ⊢ pp x * h x ≤ p x * h x + 36 * C * (1 / ‖x‖ ^ 4)
  · have x1 : 1 ≤ ‖x‖ := by linarith
    have : |Real.sin ‖x‖ - ‖x‖ * Real.cos ‖x‖| ≤ 2 * ‖x‖ := by grw [abs_sub, abs_mul, Real.abs_sin_le_one, Real.abs_cos_le_one, abs_norm]; /-> ⊢ 1 + ‖x‖ * 1 ≤ 2 * ‖x‖ -/ linarith
    refine le_add_of_nonneg_of_le (by positivity) ?_
    --> ⊢ pp x * h x ≤ 36 * C * (1 / ‖x‖ ^ 4)
    grw [pp_eq (by positivity), this, h1]; field_simp; /-> ⊢ 9 * 2 ^ 2 * C ≤ C * 36 -/ linarith
  --> l : ¬10 ^ 9 < ‖x‖  ⊢ pp x * h x ≤ p x * h x + 36 * C * 0
  · grw [hp x (not_lt.1 l)]; /-> ⊢ p x * h x ≤ p x * h x + 36 * C * 0 -/ simp
lemma quad1 {f : Space → ℝ} (hf : Integrable f) {g : ℕ → ℝ} (gm : Monotone g) (g0 : g 0 = 0) (M) (b : ℕ → ℝ) {C a} (C0 : 0 ≤ C) (a0 : 0 < a)
    (h : ∀ i < M, ∀ x, g i ≤ ‖x‖ → ‖x‖ ≤ g (i + 1) → f x ≤ b i) (t : ∀ x, g M ≤ ‖x‖ → f x ≤ C * G a x) : w0⁻¹ * ∫ x, f x ≤ ∑ i ∈ range M, b i * (g (i + 1) ^ 3 - g i ^ 3) + C * II a / w0 := by
  have B (i) := Bl_hi (g0 ▸ gm (Nat.zero_le i))
  --> B : ∀ (i : ℕ), HI (Bl (g i)) (w0 * g i ^ 3)
  have := w0_pos
  --> this : 0 < w0
  rw [inv_mul_le_iff₀ this]
  --> ⊢ ∫ (x : Space), f x ≤ w0 * (∑ i ∈ range M, b i * (g (i + 1) ^ 3 - g i ^ 3) + C * II a / w0)
  refine ((HI.of hf).le ((HI.sum (s := range M) fun i _ => ((B (i + 1)).sub (B i)).mul (b i)).add ((hi_G a0).mul C)) fun x => ?_).trans_eq (by rw [mul_add, mul_sum]; congr! 1; congr! 1; ring; /-> ⊢ C * II a = w0 * (C * II a / w0) -/ field_simp)
  --> x : Space  ⊢ f x ≤ ∑ i ∈ range M, b i * (Bl (g (i + 1)) x - Bl (g i) x) + C * G a x
  have z (M) (h : g M ≤ ‖x‖) : ∑ i ∈ range M, b i * (Bl (g (i + 1)) x - Bl (g i) x) = 0 := sum_eq_zero fun i hi => by
    --> h✝ : ∀ i < M✝, ∀ (x : Space), g i ≤ ‖x‖ → ‖x‖ ≤ g (i + 1) → f x ≤ b i
    --> t : ∀ (x : Space), g M✝ ≤ ‖x‖ → f x ≤ C * G a x;  h : g M ≤ ‖x‖;  i : ℕ;  hi : i ∈ range M
    --> ⊢ b i * (Bl (g (i + 1)) x - Bl (g i) x) = 0
    simp [Bl, ((gm (Nat.add_one_le_iff.2 (mem_range.1 hi))).trans h).not_gt, ((gm (mem_range.1 hi).le).trans h).not_gt]
  rcases le_or_gt (g M) ‖x‖ with l | l
  --> l : g M ≤ ‖x‖
  · simp [z M l, t x l]
  --> l : ‖x‖ < g M
  refine le_add_of_le_of_nonneg ?_ (by positivity)
  --> ⊢ f x ≤ ∑ i ∈ range M, b i * (Bl (g (i + 1)) x - Bl (g i) x)
  clear t
  induction M with
  --> h : ∀ i < 0, ∀ (x : Space), g i ≤ ‖x‖ → ‖x‖ ≤ g (i + 1) → f x ≤ b i;  l : ‖x‖ < g 0
  --> ⊢ f x ≤ ∑ i ∈ range 0, b i * (Bl (g (i + 1)) x - Bl (g i) x)
  | zero => linarith [norm_nonneg x]
  | succ M ih =>
    --> ih : (∀ i < M, ∀ (x : Space), g i ≤ ‖x‖ → ‖x‖ ≤ g (i + 1) → f x ≤ b i) → ‖x‖ < g M → f x ≤ ∑ i ∈ range M, b i * (Bl (g (i + 1)) x - Bl (g i) x)
    --> h : ∀ i < M + 1, ∀ (x : Space), g i ≤ ‖x‖ → ‖x‖ ≤ g (i + 1) → f x ≤ b i;  l : ‖x‖ < g (M + 1)
    --> ⊢ f x ≤ ∑ i ∈ range (M + 1), b i * (Bl (g (i + 1)) x - Bl (g i) x)
    rw [sum_range_succ]; rcases le_or_gt (g M) ‖x‖ with k | k
    --> k : g M ≤ ‖x‖
    --> ⊢ f x ≤ ∑ x_1 ∈ range M, b x_1 * (Bl (g (x_1 + 1)) x - Bl (g x_1) x) + b M * (Bl (g (M + 1)) x - Bl (g M) x)
    · rw [z M k]; /-> ⊢ f x ≤ 0 + b M * (Bl (g (M + 1)) x - Bl (g M) x) -/ simp [Bl, l, k.not_gt, h M (by simp) x k l.le]
    --> k : ‖x‖ < g M
    --> ⊢ f x ≤ ∑ x_1 ∈ range M, b x_1 * (Bl (g (x_1 + 1)) x - Bl (g x_1) x) + b M * (Bl (g (M + 1)) x - Bl (g M) x)
    · grw [ih (fun i _ => h i (by omega)) k]; /-> ⊢ ∑ i ∈ range M, b i * (Bl (g (i + 1)) x - Bl (g i) x) ≤ … -/ simp [Bl, l, k]
lemma quad2 {f : Space → ℝ} (hf : Integrable f) {n : Space} (hn : ‖n‖ = 1) {g t : ℕ → ℝ} (gm : Monotone g) (g0 : g 0 = 0) {M K} (M0 : 0 < M) (K0 : 0 < K) (tm : Monotone t) (t0 : t 0 = -1) (t1 : t K = 1)
    (b : ℕ → ℕ → ℝ) (b0 : ∀ i j, 0 ≤ b i j) {C a} (C0 : 0 ≤ C) (a0 : 0 < a)
    (h : ∀ i j x, g i ≤ ‖x‖ → ‖x‖ ≤ g (i + 1) → t j * ‖x‖ ≤ inner ℝ n x → inner ℝ n x ≤ t (j + 1) * ‖x‖ → f x ≤ b i j) (tl : ∀ x, g M ≤ ‖x‖ → f x ≤ C * G a x) :
    w0⁻¹ * ∫ x, f x ≤ ∑ i ∈ range M, (g (i + 1) ^ 3 - g i ^ 3) / 2 * ∑ j ∈ range K, (t (j + 1) - t j) * b i j + C * II a / w0 := by
  have := w0_pos
  --> this : 0 < w0
  rw [inv_mul_le_iff₀ this]
  --> ⊢ ∫ (x : Space), f x ≤ w0 * (… + C * II a / w0)
  refine ((HI.of hf).le ((HI.sum (s := range M) fun i _ => HI.sum (s := range K) fun j hj => (cone hn ⟨g0 ▸ gm i.zero_le, gm (i.le_add_right 1)⟩
    ⟨t0 ▸ tm j.zero_le, tm (j.le_add_right 1), t1 ▸ tm (mem_range.1 hj)⟩).mul (b i j)).add ((hi_G a0).mul C)) fun x => ?_).trans_eq (by simp only [mul_add, mul_sum]; congr! 1; congr! 2; ring; field_simp)
  --> x : Space
  --> ⊢ f x ≤ (∑ i ∈ range M, ∑ i_1 ∈ range K, b i i_1 * if g i ≤ ‖x‖ ∧ ‖x‖ ≤ g (i + 1) ∧ t i_1 * ‖x‖ ≤ inner ℝ n x ∧ inner ℝ n x ≤ t (i_1 + 1) * ‖x‖ then 1 else 0) + C * G a x
  have nn (i j p) [Decidable p] : 0 ≤ b i j * if p then 1 else 0 := mul_nonneg (b0 i j) (by positivity)
  rcases le_total (g M) ‖x‖ with l | l
  --> l : g M ≤ ‖x‖
  · exact le_add_of_nonneg_of_le (sum_nonneg fun _ _ => sum_nonneg fun _ _ => nn ..) (tl x l)
  --> l : ‖x‖ ≤ g M
  obtain ⟨i, hi, p, q⟩ := find_cell g M0 (by simp [g0]) l
  --> i : ℕ;  hi : i < M;  p : g i ≤ ‖x‖;  q : ‖x‖ ≤ g (i + 1)
  have := abs_le.1 (hn ▸ abs_real_inner_le_norm n x)
  --> this : -(1 * ‖x‖) ≤ inner ℝ n x ∧ inner ℝ n x ≤ 1 * ‖x‖
  obtain ⟨j, hj, r, s⟩ := find_cell (t · * ‖x‖) (s := inner ℝ n x) K0 (by simpa [t0] using this.1) (t1 ▸ this.2)
  --> j : ℕ;  hj : j < K;  r : t j * ‖x‖ ≤ inner ℝ n x;  s : inner ℝ n x ≤ t (j + 1) * ‖x‖
  refine le_add_of_le_of_nonneg (le_trans (le_trans ?_ (single_le_sum (fun _ _ => nn ..) (mem_range.2 hj))) (single_le_sum (fun _ _ => sum_nonneg fun _ _ => nn ..) (mem_range.2 hi))) (by positivity)
  --> ⊢ f x ≤ b i j * if g i ≤ ‖x‖ ∧ ‖x‖ ≤ g (i + 1) ∧ t j * ‖x‖ ≤ inner ℝ n x ∧ inner ℝ n x ≤ t (j + 1) * ‖x‖ then 1 else 0
  simp [p, q, r, s, h i j x p q r s]
def gh (a : ℝ) (q : Space) := ρσ * II a * G (1 / (4 * a)) q
lemma gh_nn {a} (h : 0 < a) (q) : 0 ≤ gh a q := by unfold gh ρσ II; /-> ⊢ 0 ≤ 1 / (6 * π ^ 2) * (π / a * √(π / a)) * G (1 / (4 * a)) q -/ positivity
lemma II_dual {a} (h : 0 < a) : ρσ * II a * II (1 / (4 * a)) = w0 := by
  rw [mul_assoc, II, II, mul_mul_mul_comm, ← Real.sqrt_mul (by positivity), show π / a * (π / (1 / (4 * a))) = (2 * π) ^ 2 by field_simp; ring, Real.sqrt_sq (by positivity), ρσ, w0]; field_simp; /-> ⊢ 2 ^ 3 * 3 = 6 * 4 -/ ring
lemma gh_ft {a} (h : 0 < a) (x) : HI (fun q => ee x q * gh a q) (w0 * G a x : ℝ) :=
  ((ft_hi (hi_G (a := 1 / (4 * a)) (by positivity)).i x).mul (ρσ * II a)).cg (fun _ => by simp [gh]; ring) (by
    --> ⊢ ↑ρσ * ↑(II a) * ft (G (1 / (4 * a))) x = ↑(w0 * G a x)
    rw [ft_G (by positivity), ← II_dual h, show 1 / (4 * (1 / (4 * a))) = a by field_simp]; simp; /-> ⊢ ↑ρσ * ↑(II a) * (↑(II (a⁻¹ * 4⁻¹)) * ↑(G a x)) = ↑ρσ * ↑(II a) * ↑(II (a⁻¹ * 4⁻¹)) * ↑(G a x) -/ ring)
def al : ℝ := 1 / (4 * 1000 ^ 2)
lemma al_pos : 0 < al := by norm_num [al]
structure PF (g : Space → ℝ) : Prop where
  c : Continuous g
  nn : ∀ x, 0 ≤ g x
  ev : ∀ x, g (-x) = g x
  dm : ∃ C, ∀ x, g x ≤ C * G al x
  pd : ∀ (B : Finset (Fin 3 → ℤ)) (k : _ → Space) (t : _ → ℝ), 0 ≤ ∑ i ∈ B, ∑ j ∈ B, t i * t j * g (k i - k j)
lemma gh_pd {a} (h : 0 < a) (B : Finset (Fin 3 → ℤ)) (k : _ → Space) (t : _ → ℝ) : 0 ≤ ∑ i ∈ B, ∑ j ∈ B, t i * t j * gh a (k i - k j) := by
  have p : 0 < 1 / (2 * a) + 1 / (2 * a) := by positivity
  have := (HI.sum (s := B) fun i _ => HI.sum (s := B) fun j _ => (star2 p (k i) (k j)).mul (t i * t j)).nn fun z => by
    --> z : Space
    --> ⊢ 0 ≤ ∑ i ∈ B, ∑ i_1 ∈ B, t i * t i_1 * (G (1 / (2 * a)) (k i - z) * G (1 / (2 * a)) (k i_1 - z))
    simp only [mul_mul_mul_comm (t _) (t _), ← sum_mul_sum, mul_self_nonneg]
  --> this : 0 ≤ ∑ i ∈ B, ∑ i_1 ∈ B, t i * t i_1 * (G (1 / (2 * a) * (1 / (2 * a)) / (1 / (2 * a) + 1 / (2 * a))) (k i - k i_1) * II (1 / (2 * a) + 1 / (2 * a)))
  simp only [← mul_assoc, ← sum_mul] at this
  --> this : 0 ≤ (∑ i ∈ B, ∑ i_1 ∈ B, t i * t i_1 * …) * II (1 / (2 * a) + 1 / (2 * a))
  refine (mul_nonneg (mul_pos ρσ_pos (II_pos h)).le (nonneg_of_mul_nonneg_left this (II_pos p))).trans_eq ?_
  --> ⊢ ρσ * II a * ∑ i ∈ B, ∑ i_1 ∈ B, t i * t i_1 * G (1 / (2 * a) * (1 / (2 * a)) / (1 / (2 * a) + 1 / (2 * a))) (k i - k i_1) = …
  simp only [mul_sum, gh, mul_left_comm (ρσ * _)]; congr! 5; field_simp; /-> x✝¹ : Fin 3 → ℤ;  a✝¹ : x✝¹ ∈ B;  x✝ : Fin 3 → ℤ;  a✝ : x✝ ∈ B  ⊢ 4 = 2 * (1 + 1) -/ ring
def d0 : ℝ := Real.exp (Real.log (π / 3) / 3)
def kF : ℝ := π / (6.448 * d0)
def vv : ℝ := 4 * π * ρσ * kF
def be : ℝ := 10 ^ 28 / 4
lemma kF_pos : 0 < kF := by unfold kF d0; /-> ⊢ 0 < π / (6.448 * rexp (Real.log (π / 3) / 3)) -/ positivity
lemma vv_pos : 0 < vv := by unfold vv ρσ kF d0; /-> ⊢ 0 < 4 * π * (1 / (6 * π ^ 2)) * (π / (6.448 * rexp (Real.log (π / 3) / 3))) -/ positivity
def TI := Set.Icc (kF / 10 ^ 14) (kF * 1000)
lemma TI_pos {t} (h : t ∈ TI) : 0 < t := lt_of_lt_of_le (div_pos kF_pos (by simp)) h.1
lemma TI_sq {t} (h : t ∈ TI) : 0 < (t / kF) ^ 2 := pow_pos (div_pos (TI_pos h) kF_pos) 2
def Vh (q : Space) := 2 / √π * ∫ t in TI, gh ((t / kF) ^ 2) q
lemma gh_ca {p : Space × ℝ} (h : p.2 ∈ TI) : ContinuousAt (fun p : Space × ℝ => gh ((p.2 / kF) ^ 2) p.1) p := by
  have := TI_sq h; unfold gh II G; /-> this : 0 < (p.2 / kF) ^ 2  ⊢ ContinuousAt (fun p => ρσ * (π / (p.2 / kF) ^ 2 * √(π / (p.2 / kF) ^ 2)) * rexp (-(1 / (4 * (p.2 / kF) ^ 2)) * ‖p.1‖ ^ 2)) p -/ fun_prop (disch := positivity)
lemma gh_int (q) : IntegrableOn (fun t => gh ((t / kF) ^ 2) q) TI := ContinuousOn.integrableOn_Icc fun t h =>
  ((gh_ca (p := (q, t)) h).comp (f := fun t => (q, t)) (by fun_prop)).continuousWithinAt
@[fun_prop] lemma Vh_c : Continuous Vh := by
  have : Continuous fun p : Space × ℝ => gh (((Set.projIcc (kF / 10 ^ 14) (kF * 1000) (by linarith [kF_pos]) p.2).1 / kF) ^ 2) p.1 :=
    continuous_iff_continuousAt.2 fun p => ContinuousAt.comp₂ (gh_ca (Subtype.prop _)) (by fun_prop) (Continuous.continuousAt (by fun_prop))
  exact continuous_const.mul ((continuous_parametric_integral_of_continuous (by exact this : Continuous (uncurry fun q t => gh (((Set.projIcc (kF / 10 ^ 14) (kF * 1000) (by linarith [kF_pos]) t).1 / kF) ^ 2) q)) isCompact_Icc).congr fun q => setIntegral_congr_fun measurableSet_Icc fun t h => by simp only [Set.projIcc_of_mem _ h])
lemma Vh_eq (q) : Vh q * ‖q‖ ^ 2 = vv * (G al q - G be q) := by
  have k := kF_pos
  --> k : 0 < kF
  have l : kF / 10 ^ 14 ≤ kF * 1000 := by linarith
  rw [Vh, mul_right_comm, ← integral_const_mul, TI, integral_Icc_eq_integral_Ioc, ← intervalIntegral.integral_of_le l,
    intervalIntegral.integral_eq_sub_of_hasDerivAt (f := fun t => vv * G (kF ^ 2 / 4 * (t ^ 2)⁻¹) q) (fun t h => ?_) (((intervalIntegrable_iff_integrableOn_Icc_of_le l).2 (gh_int q)).const_mul _), ← mul_sub]
  --> ⊢ vv * (G (kF ^ 2 / 4 * ((kF * 1000) ^ 2)⁻¹) q - G (kF ^ 2 / 4 * ((kF / 10 ^ 14) ^ 2)⁻¹) q) = vv * (G al q - G be q)
  · unfold al be; /-> ⊢ … = vv * (G (1 / (4 * 1000 ^ 2)) q - G (10 ^ 28 / 4) q) -/ congr 3 <;> field_simp
  --> t : ℝ;  h : t ∈ Set.uIcc (kF / 10 ^ 14) (kF * 1000)
  --> ⊢ HasDerivAt (fun t => vv * G (kF ^ 2 / 4 * (t ^ 2)⁻¹) q) (2 / √π * ‖q‖ ^ 2 * gh ((t / kF) ^ 2) q) t
  rw [Set.uIcc_of_le l] at h
  --> h : t ∈ Set.Icc (kF / 10 ^ 14) (kF * 1000)
  have := TI_pos h
  --> this : 0 < t
  refine ((((((hasDerivAt_pow 2 t).fun_inv (by positivity)).const_mul _).fun_neg.mul_const _).exp).const_mul _).congr_deriv ?_
  --> ⊢ vv * (rexp (-(kF ^ 2 / 4 * (t ^ 2)⁻¹) * ‖q‖ ^ 2) * (-(kF ^ 2 / 4 * (-(↑2 * t ^ (2 - 1)) / (t ^ 2) ^ 2)) * ‖q‖ ^ 2)) = 2 / √π * ‖q‖ ^ 2 * gh ((t / kF) ^ 2) q
  rw [gh, II_sq (by positivity), II, div_one, G, vv]; field_simp; /-> ⊢ ρσ * ‖q‖ ^ 2 * ↑2 * t ^ (2 - 1) = ρσ * t * ‖q‖ ^ 2 * 2 -/ ring
lemma Vh_nn (q) : 0 ≤ Vh q := mul_nonneg (by positivity) (setIntegral_nonneg measurableSet_Icc fun _ h => gh_nn (TI_sq h) _)
lemma le_ne {f g : Space → ℝ} (h : ∀ x, 0 < ‖x‖ → f x ≤ g x) (a : Continuous f := by fun_prop) (b : Continuous g := by fun_prop) : ∀ x, f x ≤ g x := fun x =>
  le_on_closure (fun x k => h x (norm_pos_iff.2 k)) a.continuousOn b.continuousOn (dense_compl_singleton 0 x)
def Vc (r : ℝ) := vv / max (r ^ 2) (1 / be)
lemma Vc_nn (r) : 0 ≤ Vc r := by have := vv_pos; unfold Vc; /-> this : 0 < vv  ⊢ 0 ≤ vv / max (r ^ 2) (1 / be) -/ positivity
lemma Vh_le {r q} (h : 0 ≤ r) (l : r ≤ ‖q‖) : Vh q ≤ Vc r * G al q := by
  have := vv_pos; have v := Vh_nn q
  --> this : 0 < vv;  v : 0 ≤ Vh q
  rw [Vc, div_mul_eq_mul_div, le_div_iff₀ (by unfold be; positivity), mul_max_of_nonneg _ _ v]
  --> ⊢ max (Vh q * r ^ 2) (Vh q * (1 / be)) ≤ vv * G al q
  refine max_le (by grw [l, Vh_eq, ← G_nn be, sub_zero]) ?_
  --> ⊢ Vh q * (1 / be) ≤ vv * G al q
  clear l v; refine le_ne (f := (Vh · * (1 / be))) (g := (vv * G al ·)) (fun q h => le_of_mul_le_mul_right ?_ (pow_pos h 2)) (x := q)
  --> h : 0 < ‖q‖  ⊢ Vh q * (1 / be) * ‖q‖ ^ 2 ≤ vv * G al q * ‖q‖ ^ 2
  grw [mul_right_comm, Vh_eq, ← G_mono (le_add_of_nonneg_left al_pos.le : be ≤ _), G_add, G.eq_1 be, ← Real.add_one_le_exp]; unfold be; linarith; /-> ⊢ 0 ≤ 1 / be -/ all_goals norm_num [be]
lemma Vh_ge (q) : 0.9999 * vv * (0.54 - 0.0729 * ‖q‖ ^ 2) ≤ Vh q := by
  have v := vv_pos
  --> v : 0 < vv
  rcases le_total 3 ‖q‖ with l | l
  --> l : 3 ≤ ‖q‖
  · exact (mul_nonpos_of_nonneg_of_nonpos (by positivity) (by nlinarith)).trans (Vh_nn q)
  --> l : ‖q‖ ≤ 3
  obtain ⟨p, hp⟩ := exists_norm_eq Space (by positivity : 0 ≤ max 1 ‖q‖)
  --> p : Space;  hp : ‖p‖ = max 1 ‖q‖
  have a : Vh p ≤ Vh q := mul_le_mul_of_nonneg_left (setIntegral_mono_on (gh_int p) (gh_int q) measurableSet_Icc fun t h => by
    --> t : ℝ;  h : t ∈ TI  ⊢ gh ((t / kF) ^ 2) p ≤ gh ((t / kF) ^ 2) q
    simp only [gh, G, neg_mul, hp, ρσ, II]; gcongr; simp) (by positivity)
  have p1 : 1 ≤ ‖p‖ := by simp [hp]
  have p3 : ‖p‖ ≤ 3 := by simp [hp, l]
  have b : 0.9999 ≤ G al p - G be p := by
    rw [G, G, neg_mul be, Real.exp_neg, neg_mul, al, be]; grw [← Real.add_one_le_exp, ← Real.add_one_le_exp]; nth_grw 1 [p3]; grw [← p1]; /-> ⊢ 0.9999 ≤ -(1 / (4 * 1000 ^ 2) * 3 ^ 2) + 1 - (10 ^ 28 / 4 * 1 ^ 2 + 1)⁻¹ -/ norm_num
  have c : (0.54 - 0.0729 * ‖q‖ ^ 2) * ‖p‖ ^ 2 ≤ 1 := by rcases max_choice 1 ‖q‖ with e | e <;> rw [hp, e] <;> linarith [sq_nonneg ‖q‖, sq_nonneg (1 - 0.27 * ‖q‖ ^ 2)]
  refine (le_of_mul_le_mul_right (a := ‖p‖ ^ 2) ?_ (by positivity)).trans a
  --> ⊢ 0.9999 * vv * (0.54 - 729e-4 * ‖q‖ ^ 2) * ‖p‖ ^ 2 ≤ Vh p * ‖p‖ ^ 2
  grw [Vh_eq, ← b, mul_assoc, c]; /-> ⊢ 0.9999 * vv * 1 ≤ vv * 0.9999 -/ linarith
lemma Vh_pf : PF Vh := ⟨Vh_c, Vh_nn, by simp [Vh, gh], ⟨_, fun q => Vh_le le_rfl (norm_nonneg q)⟩, fun B k t => by
  --> ⊢ 0 ≤ ∑ i ∈ B, ∑ j ∈ B, t i * t j * Vh (k i - k j)
  simp only [Vh, mul_left_comm _ (2 / √π), ← mul_sum]
  --> ⊢ 0 ≤ 2 / √π * ∑ i ∈ B, ∑ i_1 ∈ B, t i * t i_1 * ∫ (t : ℝ) in TI, gh ((t / kF) ^ 2) (k i - k i_1)
  refine mul_nonneg (by positivity) ((setIntegral_nonneg (μ := volume) measurableSet_Icc fun _ h => gh_pd (TI_sq h) B k t).trans_eq ?_)
  --> ⊢ ∫ (x : ℝ) in Set.Icc (kF / 10 ^ 14) (kF * 1000), ∑ i ∈ B, ∑ j ∈ B, t i * t j * gh ((x / kF) ^ 2) (k i - k j) = …
  letI : MeasureSpace ℝ := ⟨volume.restrict TI⟩
  exact (HI.sum fun i _ => HI.sum fun j _ => (HI.of (gh_int _)).mul _).e⟩
end J
end

-- U1
noncomputable section
namespace J
open MeasureTheory Finset Function Filter Topology
open scoped Real ComplexConjugate
instance (priority := high) msC : MeasureSpace UnitAddCircle := ⟨AddCircle.haarAddCircle⟩
instance : Measure.IsAddHaarMeasure (volume : Measure UnitAddCircle) := inferInstanceAs (Measure.IsAddHaarMeasure AddCircle.haarAddCircle)
instance : IsProbabilityMeasure (volume : Measure UnitAddCircle) := inferInstanceAs (IsProbabilityMeasure AddCircle.haarAddCircle)
abbrev T := Fin 3 → UnitAddCircle
abbrev Z := Fin 3 → ℤ
abbrev TN (N : ℕ) := Fin N → T
section
variable {α β E ι : Type} [TopologicalSpace α] [CompactSpace α] [MeasurableSpace α] [OpensMeasurableSpace α] {μ : Measure α} [IsFiniteMeasure μ]
  [NormedAddCommGroup E] [NormedSpace ℝ E] {f g : α → E}
lemma ci (h : Continuous f) : Integrable f μ := h.integrable_of_hasCompactSupport (.of_compactSpace _)
lemma ci_add (h : Continuous f) (k : Continuous g) : ∫ x, f x + g x ∂μ = ∫ x, f x ∂μ + ∫ x, g x ∂μ := integral_add (ci h) (ci k)
lemma ci_sub (h : Continuous f) (k : Continuous g) : ∫ x, f x - g x ∂μ = ∫ x, f x ∂μ - ∫ x, g x ∂μ := integral_sub (ci h) (ci k)
lemma ci_sum {s : Finset ι} {f : ι → α → E} (h : ∀ i, Continuous (f i)) : ∫ x, ∑ i ∈ s, f i x ∂μ = ∑ i ∈ s, ∫ x, f i x ∂μ := integral_finset_sum _ fun i _ => ci (h i)
lemma ci_re {f : α → ℂ} (h : Continuous f) : ∫ x, (f x).re ∂μ = (∫ x, f x ∂μ).re := integral_re (ci h)
lemma ci_le {f g : α → ℝ} (l : ∀ x, f x ≤ g x) (h : Continuous f := by fun_prop) (k : Continuous g := by fun_prop) : ∫ x, f x ∂μ ≤ ∫ x, g x ∂μ := integral_mono (ci h) (ci k) l
lemma ci_cs {f g h : α → ℝ} (H : ∀ x, 0 ≤ f x ∧ 0 ≤ g x ∧ h x ^ 2 ≤ f x * g x) (a : Continuous f := by fun_prop) (b : Continuous g := by fun_prop) (c : Continuous h := by fun_prop) :
    (∫ x, h x ∂μ) ^ 2 ≤ (∫ x, f x ∂μ) * ∫ x, g x ∂μ := by
  have a := ci (μ := μ) a; have b := ci (μ := μ) b; have c := ci (μ := μ) c
  --> a : Integrable f μ;  b : Integrable g μ;  c : Integrable h μ
  letI : MeasureSpace α := ⟨μ⟩
  exact HI.cs (.of a) (.of b) (.of c) H
@[fun_prop] lemma ci_cont {β : Type*} [TopologicalSpace β] {f : β → α → E} (h : Continuous fun p : β × α => f p.1 p.2) : Continuous fun y => ∫ x, f y x ∂μ :=
  continuousOn_univ.1 (continuousOn_integral_of_compact_support isCompact_univ h.continuousOn (by simp))
lemma ci_swap [TopologicalSpace β] [CompactSpace β] [MeasurableSpace β] [OpensMeasurableSpace β] {ν : Measure β} [IsFiniteMeasure ν] {f : α → β → E}
    (h : Continuous fun p : α × β => f p.1 p.2) : ∫ x, ∫ y, f x y ∂ν ∂μ = ∫ y, ∫ x, f x y ∂μ ∂ν :=
  integral_integral_swap_of_hasCompactSupport h (.of_compactSpace _)
end
lemma int_cx {α : Type} [MeasurableSpace α] {μ : Measure α} (f : α → ℝ) : ((∫ x, f x ∂μ : ℝ) : ℂ) = ∫ x, (f x : ℂ) ∂μ := integral_ofReal.symm
lemma nsq_cx (z : ℂ) : ((‖z‖ ^ 2 : ℝ) : ℂ) = conj z * z := by simp [Complex.conj_mul']
lemma nsq_add (a b : ℂ) : ‖a + b‖ ^ 2 = ‖a‖ ^ 2 + 2 * (conj a * b).re + ‖b‖ ^ 2 := by simp [Complex.sq_norm, Complex.normSq_apply]; ring
macro "il" "[" h:Lean.Parser.Tactic.simpLemma,* "]" l:(Lean.Parser.Tactic.location)? : tactic =>
  `(tactic| simp (disch := (intros; fun_prop)) only [ci_add, ci_sub, ci_sum, ci_re, integral_const_mul, integral_mul_const, integral_div, integral_neg, integral_const, probReal_univ, one_smul, $h,*] $[$l]?)
def ch3 (k : Z) (x : T) : ℂ := UnitAddTorus.mFourier k x
notation "𝐞" => ch3
@[fun_prop] lemma e_c (k) : Continuous (𝐞 k) := (UnitAddTorus.mFourier k).continuous
lemma e_add (k l x) : 𝐞 (k + l) x = 𝐞 k x * 𝐞 l x := UnitAddTorus.mFourier_add
lemma e_neg (k x) : 𝐞 (-k) x = conj (𝐞 k x) := UnitAddTorus.mFourier_neg
lemma e_sub (k l x) : 𝐞 (k - l) x = 𝐞 k x * conj (𝐞 l x) := by rw [sub_eq_add_neg, e_add, e_neg]
@[simp] lemma e_zero (x) : 𝐞 0 x = 1 := by simp [ch3, UnitAddTorus.mFourier_zero]
@[simp] lemma e_zero' (k) : 𝐞 k 0 = 1 := by simp [ch3, UnitAddTorus.mFourier]
@[simp] lemma e_norm (k x) : ‖𝐞 k x‖ = 1 := by simp [ch3, UnitAddTorus.mFourier, Circle.norm_coe]
lemma e_add' (k x y) : 𝐞 k (x + y) = 𝐞 k x * 𝐞 k y := by simp [ch3, UnitAddTorus.mFourier, AddCircle.toCircle_add, prod_mul_distrib]
lemma e_one (k x) : conj (𝐞 k x) * 𝐞 k x = 1 := by simp [Complex.conj_mul']
lemma e_sub' (k x y) : 𝐞 k (x - y) = 𝐞 k x * conj (𝐞 k y) := by
  have := e_add' k (x - y) y
  --> this : 𝐞 k (x - y + y) = 𝐞 k (x - y) * 𝐞 k y
  rw [sub_add_cancel] at this; rw [this]; /-> this : 𝐞 k x = 𝐞 k (x - y) * 𝐞 k y  ⊢ 𝐞 k (x - y) = 𝐞 k (x - y) * 𝐞 k y * (starRingEnd ℂ) (𝐞 k y) -/ linear_combination -𝐞 k (x - y) * e_one k y
lemma e_neg' (k x) : 𝐞 k (-x) = conj (𝐞 k x) := by simpa using e_sub' k 0 x
def ip (f g : T → ℂ) : ℂ := ∫ x, conj (f x) * g x
lemma ip_e (k l) : ip (𝐞 k) (𝐞 l) = if k = l then 1 else 0 := by
  have := orthonormal_iff_ite.1 UnitAddTorus.orthonormal_mFourier k l
  --> this : inner ℂ (UnitAddTorus.mFourierLp 2 k) (UnitAddTorus.mFourierLp 2 l) = if k = l then 1 else 0
  rw [ContinuousMap.inner_toLp] at this
  --> this : ∫ (x : UnitAddTorus (Fin 3)), (UnitAddTorus.mFourier l) x * (starRingEnd ℂ) ((UnitAddTorus.mFourier k) x) = if k = l then 1 else 0
  simp only [ip, mul_comm (conj _)]; /-> ⊢ ∫ (x : T), 𝐞 l x * (starRingEnd ℂ) (𝐞 k x) = if k = l then 1 else 0 -/ exact this
lemma int_e (k) : ∫ x, 𝐞 k x = if k = 0 then 1 else 0 := by simpa [ip, eq_comm] using ip_e 0 k
lemma ip_conj (f g) : conj (ip f g) = ip g f := by simp [ip, ← integral_conj, mul_comm]
lemma ip_self (f) : ip f f = (∫ x, ‖f x‖ ^ 2 : ℝ) := by simp only [int_cx, nsq_cx, ip]
lemma pars0 {d : Type} [Fintype d] {f g : UnitAddTorus d → ℂ} (hf : Continuous f) (hg : Continuous g) :
    HasSum (fun k => conj (∫ x, conj (UnitAddTorus.mFourier k x) * f x) * ∫ x, conj (UnitAddTorus.mFourier k x) * g x) (∫ x, conj (f x) * g x) := by
  have := UnitAddTorus.hasSum_prod_mFourierCoeff (ContinuousMap.toLp 2 volume ℂ ⟨f, hf⟩) (ContinuousMap.toLp 2 volume ℂ ⟨g, hg⟩)
  convert this using 1
  --> ⊢ … = fun i => (starRingEnd ℂ) (UnitAddTorus.mFourierCoeff (↑↑((ContinuousMap.toLp 2 volume ℂ) { toFun := f, continuous_toFun := hf })) i) * UnitAddTorus.mFourierCoeff (↑↑((ContinuousMap.toLp 2 volume ℂ) { toFun := g, continuous_toFun := hg })) i
  · ext k; erw [UnitAddTorus.mFourierCoeff_toLp, UnitAddTorus.mFourierCoeff_toLp]; simp only [UnitAddTorus.mFourierCoeff, UnitAddTorus.mFourier_neg]; /-> k : d → ℤ  ⊢ … = (starRingEnd ℂ) (∫ (t : UnitAddTorus d), (starRingEnd ℂ) ((UnitAddTorus.mFourier k) t) • … t) * ∫ (t : UnitAddTorus d), (starRingEnd ℂ) ((UnitAddTorus.mFourier k) t) • … t -/ rfl
  --> ⊢ ∫ (x : UnitAddTorus d), (starRingEnd ℂ) (f x) * g x = ∫ (t : UnitAddTorus d), (starRingEnd ℂ) (↑↑((ContinuousMap.toLp 2 volume ℂ) { toFun := f, continuous_toFun := hf }) t) * ↑↑((ContinuousMap.toLp 2 volume ℂ) { toFun := g, continuous_toFun := hg }) t
  · refine integral_congr_ae ?_
    --> ⊢ (fun x => (starRingEnd ℂ) (f x) * g x) =ᵐ[volume] fun t => …
    filter_upwards [ContinuousMap.coeFn_toLp (p := 2) (𝕜 := ℂ) volume ⟨f, hf⟩, ContinuousMap.coeFn_toLp (p := 2) (𝕜 := ℂ) volume ⟨g, hg⟩] with x a b
    --> x : UnitAddTorus d
    --> a : ↑↑((ContinuousMap.toLp 2 volume ℂ) { toFun := f, continuous_toFun := hf }) x = { toFun := f, continuous_toFun := hf } x
    --> b : ↑↑((ContinuousMap.toLp 2 volume ℂ) { toFun := g, continuous_toFun := hg }) x = { toFun := g, continuous_toFun := hg } x
    --> ⊢ (starRingEnd ℂ) (f x) * g x = (starRingEnd ℂ) (… x) * … x
    exact (congrArg₂ (conj · * ·) a b).symm
lemma pars {f g : T → ℂ} (hf : Continuous f) (hg : Continuous g) : HasSum (fun k => conj (ip (𝐞 k) f) * ip (𝐞 k) g) (ip f g) := pars0 hf hg
lemma pars2 {f : T → ℂ} (hf : Continuous f) : HasSum (fun k => ‖ip (𝐞 k) f‖ ^ 2) (∫ x, ‖f x‖ ^ 2) := by
  simpa only [← Complex.hasSum_ofReal, nsq_cx, ← ip_self] using pars hf hf
lemma bessel {f : T → ℂ} (s : Finset Z) (hf : Continuous f) : ∑ k ∈ s, ‖ip (𝐞 k) f‖ ^ 2 ≤ ∫ x, ‖f x‖ ^ 2 := sum_le_hasSum _ (fun _ _ => sq_nonneg _) (pars2 hf)
lemma ip_add {f g h : T → ℂ} (hf : Continuous f) (hg : Continuous g) (hh : Continuous h) : ip f (fun x => g x + h x) = ip f g + ip f h := by il [ip, mul_add]
lemma ip_sub {f g h : T → ℂ} (hf : Continuous f) (hg : Continuous g) (hh : Continuous h) : ip f (fun x => g x - h x) = ip f g - ip f h := by il [ip, mul_sub]
lemma ip_sum {ι : Type} {s : Finset ι} {f : T → ℂ} {g : ι → T → ℂ} (hf : Continuous f) (hg : ∀ i, Continuous (g i)) : ip f (fun x => ∑ i ∈ s, g i x) = ∑ i ∈ s, ip f (g i) := by il [ip, mul_sum]
lemma ip_mul (f g : T → ℂ) (c) : ip f (fun x => c * g x) = c * ip f g := by il [ip, mul_left_comm _ c]
macro "ipl" "[" h:Lean.Parser.Tactic.simpLemma,* "]" l:(Lean.Parser.Tactic.location)? : tactic =>
  `(tactic| simp (disch := (intros; fun_prop)) only [ip_add, ip_sub, ip_sum, ip_mul, $h,*] $[$l]?)
lemma ip_ext {f g : T → ℂ} (hf : Continuous f) (hg : Continuous g) (h : ∀ k, ip (𝐞 k) f = ip (𝐞 k) g) : f = g := by
  have := pars2 (f := fun x => f x - g x) (by fun_prop)
  --> this : HasSum (fun k => ‖ip (𝐞 k) fun x => f x - g x‖ ^ 2) (∫ (x : T), ‖f x - g x‖ ^ 2)
  ipl [h, sub_self] at this
  --> this : HasSum (fun k => ‖0‖ ^ 2) (∫ (x : T), ‖f x - g x‖ ^ 2)
  have c : Continuous fun x => ‖f x - g x‖ ^ 2 := by fun_prop
  have := Measure.eq_of_ae_eq (μ := volume) ((integral_eq_zero_iff_of_nonneg (fun _ => sq_nonneg _) (ci c)).1 (by simpa using this.tsum_eq.symm)) c continuous_const
  --> this : (fun x => ‖f x - g x‖ ^ 2) = 0
  ext x; /-> x : T  ⊢ f x = g x -/ simpa [sub_eq_zero] using congrFun this x
lemma ip_shift (k) (f : T → ℂ) (a) : ip (𝐞 k) (fun x => f (x + a)) = 𝐞 k a * ip (𝐞 k) f := by
  rw [ip, ← integral_sub_right_eq_self _ a, ip, ← integral_const_mul]; congr 1; ext; simp [e_sub']; /-> ⊢ (starRingEnd ℂ) (𝐞 k x✝) * 𝐞 k a * f x✝ = 𝐞 k a * ((starRingEnd ℂ) (𝐞 k x✝) * f x✝) -/ ring
variable {N : ℕ}
abbrev Mat (N : ℕ) := Matrix (Fin N) (Fin N) ℂ
abbrev Pm (N : ℕ) := Equiv.Perm (Fin N)
def MD : MultilinearMap ℂ (fun _ : Fin N => Mat N) ℂ := (N.factorial : ℂ)⁻¹ • ∑ σ : Pm N, ((σ.sign : ℤ) : ℂ) •
  (Matrix.detRowAlternating (n := Fin N) (R := ℂ)).toMultilinearMap.compLinearMap fun i => (⟨⟨fun M => M (σ i), fun _ _ => rfl⟩, fun _ _ => rfl⟩ : Mat N →ₗ[ℂ] Fin N → ℂ)
lemma MD_det (h : Fin N → Mat N) : MD h = (N.factorial : ℂ)⁻¹ * ∑ σ : Pm N, (σ.sign : ℤ) * (Matrix.of fun i => h i (σ i)).det := by
  simp [MD]; left; /-> ⊢ (∑ i, ↑↑(Equiv.Perm.sign i) * Matrix.detRowAlternating fun i_1 => { toFun := fun M => M (i i_1), map_add' := ⋯ } (h i_1)) = … -/ rfl
lemma det_row (M : Mat N) : M.det = ∑ σ : Pm N, (σ.sign : ℤ) * ∏ i, M i (σ i) := by rw [← Matrix.det_transpose, Matrix.det_apply']; /-> ⊢ ∑ σ, ↑↑(Equiv.Perm.sign σ) * ∏ i, Matrix.transpose M (σ i) i = ∑ σ, ↑↑(Equiv.Perm.sign σ) * ∏ i, M i (σ i) -/ rfl
lemma MD_eq (h : Fin N → Mat N) : MD h = (N.factorial : ℂ)⁻¹ * ∑ σ : Pm N, ∑ τ : Pm N, (σ.sign : ℤ) * ((τ.sign : ℤ) * ∏ i, h i (σ i) (τ i)) := by
  simp only [MD_det, det_row, mul_sum, Matrix.of_apply]
lemma MD_one : MD (1 : Fin N → Mat N) = 1 := by
  have this (σ : Pm N) : (σ.sign : ℤ) * (Matrix.of fun i => (1 : Mat N) (σ i)).det = 1 := by
    erw [Matrix.det_permute σ (1 : Mat N)]; /-> ⊢ ↑↑(Equiv.Perm.sign σ) * (↑↑(Equiv.Perm.sign σ) * Matrix.det 1) = 1 -/ simp [← Int.cast_mul]
  simp [MD_det, this, Fintype.card_perm, N.factorial_ne_zero]
lemma jacobi (M A : Mat N) : ∑ i, (M.updateRow i ((M * A) i)).det = A.trace * M.det := by
  have : (M * A * M.adjugate).trace = A.trace * M.det := by rw [Matrix.trace_mul_cycle, Matrix.adjugate_mul]; /-> ⊢ (Matrix.det M • 1 * A).trace = Matrix.trace A * Matrix.det M -/ simp [mul_comm]
  rw [← this]
  --> ⊢ ∑ i, (Matrix.updateRow M i ((M * A) i)).det = (M * A * Matrix.adjugate M).trace
  refine sum_congr rfl fun i _ => ?_
  --> i : Fin N;  x✝ : i ∈ univ
  --> ⊢ (Matrix.updateRow M i ((M * A) i)).det = (M * A * Matrix.adjugate M).diag i
  rw [← Matrix.cramer_transpose_apply, Matrix.cramer_eq_adjugate_mulVec, ← Matrix.adjugate_transpose, Matrix.mulVec_transpose]; /-> ⊢ Matrix.vecMul ((M * A) i) (Matrix.adjugate M) i = (M * A * Matrix.adjugate M).diag i -/ rfl
lemma MD_r (h : Fin N → Mat N) (A : Mat N) : ∑ i, MD (update h i (h i * A)) = A.trace * MD h := by
  simp only [MD_det, ← mul_sum]
  --> ⊢ (↑N.factorial)⁻¹ * ∑ i, ∑ σ, ↑↑(Equiv.Perm.sign σ) * (Matrix.of fun i_1 => update h i (h i * A) i_1 (σ i_1)).det = Matrix.trace A * ((↑N.factorial)⁻¹ * ∑ σ, ↑↑(Equiv.Perm.sign σ) * (Matrix.of fun i => h i (σ i)).det)
  rw [mul_left_comm, sum_comm, mul_sum _ _ A.trace]; congr! 2 with σ
  --> σ : Pm N;  a✝ : σ ∈ univ
  --> ⊢ ∑ x, ↑↑(Equiv.Perm.sign σ) * (Matrix.of fun i => update h x (h x * A) i (σ i)).det = Matrix.trace A * (↑↑(Equiv.Perm.sign σ) * (Matrix.of fun i => h i (σ i)).det)
  rw [mul_left_comm, ← jacobi, mul_sum]; congr! 3 with i
  --> i : Fin N;  a✝ : i ∈ univ
  --> ⊢ (Matrix.of fun i_1 => update h i (h i * A) i_1 (σ i_1)) = (Matrix.of fun i => h i (σ i)).updateRow i (((Matrix.of fun i => h i (σ i)) * A) i)
  ext j k; /-> j k : Fin N  ⊢ Matrix.of (fun i_1 => update h i (h i * A) i_1 (σ i_1)) j k = … i … j k -/ by_cases e : j = i <;> simp [e, Matrix.mul_apply]
lemma MD_t (h : Fin N → Mat N) : MD (Matrix.transpose ∘ h) = MD h := by
  rw [MD_eq, MD_eq, sum_comm]; congr! 3; /-> x✝¹ : Pm N;  a✝¹ : x✝¹ ∈ univ;  x✝ : Pm N;  a✝ : x✝ ∈ univ  ⊢ ↑↑(Equiv.Perm.sign x✝) * (↑↑(Equiv.Perm.sign x✝¹) * ∏ i, (Matrix.transpose ∘ h) i (x✝ i) (x✝¹ i)) = ↑↑(Equiv.Perm.sign x✝¹) * (↑↑(Equiv.Perm.sign x✝) * ∏ i, h i (x✝¹ i) (x✝ i)) -/ exact mul_left_comm ..
lemma MD_l (h : Fin N → Mat N) (A : Mat N) : ∑ i, MD (update h i (A * h i)) = A.trace * MD h := by
  rw [← MD_t h, ← A.trace_transpose, ← MD_r]; congr! 1; rw [← MD_t, comp_update]; /-> x✝ : Fin N;  a✝ : x✝ ∈ univ  ⊢ MD (update (Matrix.transpose ∘ h) x✝ (A * h x✝).transpose) = MD (update (Matrix.transpose ∘ h) x✝ ((Matrix.transpose ∘ h) x✝ * Matrix.transpose A)) -/ simp
lemma MD_1 (A : Mat N) : ∑ i, MD (update 1 i A) = A.trace := by simpa [MD_one] using MD_r 1 A
lemma MD_2 (A B C : Mat N) : ∑ i, ∑ j, MD (update (update 1 i A) j (if j = i then C else B)) = C.trace + A.trace * B.trace - (A * B).trace := by
  rw [← MD_1 C, ← MD_1 A, ← MD_1 (A * B), sum_mul, ← sum_add_distrib, ← sum_sub_distrib]
  --> ⊢ … = ∑ x, (MD (update 1 x C) + MD (update 1 x A) * Matrix.trace B - MD (update 1 x (A * B)))
  congr! 1 with i
  --> i : Fin N;  a✝ : i ∈ univ
  --> ⊢ … = MD (update 1 i C) + MD (update 1 i A) * Matrix.trace B - MD (update 1 i (A * B))
  rw [mul_comm, ← MD_r, ← add_sum_erase _ _ (mem_univ i), ← add_sum_erase _ _ (mem_univ i)]
  --> ⊢ MD (update (update 1 i A) i (if i = i then C else B)) + ∑ x ∈ univ.erase i, MD (update (update 1 i A) x (if x = i then C else B)) = MD (update 1 i C) + (MD (update (update 1 i A) i (update 1 i A i * B)) + ∑ x ∈ univ.erase i, MD (update (update 1 i A) x (update 1 i A x * B))) - MD (update 1 i (A * B))
  simp [-sum_erase_eq_sub, add_sub_assoc _ (_ + _)]
  --> ⊢ ∑ x ∈ univ.erase i, MD (update (update 1 i A) x (if x = i then C else B)) = ∑ x ∈ univ.erase i, MD (update (update 1 i A) x (update 1 i A x * B))
  exact sum_congr rfl fun j hj => by simp [ne_of_mem_erase hj]
def SL (F : Fin N → Fin N → T → ℂ) (X : TN N) : ℂ := (√N.factorial : ℂ)⁻¹ * ∑ σ : Pm N, (σ.sign : ℤ) * ∏ i, F i (σ i) (X i)
def gr (f g : Fin N → T → ℂ) : Mat N := .of fun a b => ip (f a) (g b)
abbrev Cn (f : Fin N → T → ℂ) := ∀ a, Continuous (f a)
lemma SL_ip {F H : Fin N → Fin N → T → ℂ} (hF : ∀ i a, Continuous (F i a)) (hH : ∀ i a, Continuous (H i a)) : ∫ X, conj (SL F X) * SL H X = MD fun i => gr (F i) (H i) := by
  have this (X) : conj (SL F X) * SL H X = (N.factorial : ℂ)⁻¹ * ∑ σ : Pm N, ∑ τ : Pm N, (σ.sign : ℤ) * ((τ.sign : ℤ) * ∏ i, conj (F i (σ i) (X i)) * H i (τ i) (X i)) := by
    rw [SL, SL, map_mul, mul_mul_mul_comm, map_sum, sum_mul_sum]; congr 1
    --> ⊢ (starRingEnd ℂ) (↑√↑N.factorial)⁻¹ * (↑√↑N.factorial)⁻¹ = (↑N.factorial)⁻¹
    · simp [← mul_inv, ← Complex.ofReal_mul]
    --> ⊢ ∑ i, ∑ j, (starRingEnd ℂ) (↑↑(Equiv.Perm.sign i) * ∏ i_1, F i_1 (i i_1) (X i_1)) * (↑↑(Equiv.Perm.sign j) * ∏ i, H i (j i) (X i)) = …
    · congr! 2; simp [prod_mul_distrib]; /-> x✝¹ : Pm N;  a✝¹ : x✝¹ ∈ univ;  x✝ : Pm N;  a✝ : x✝ ∈ univ  ⊢ (↑↑(Equiv.Perm.sign x✝¹) * ∏ x, (starRingEnd ℂ) (F x (x✝¹ x) (X x))) * (↑↑(Equiv.Perm.sign x✝) * ∏ i, H i (x✝ i) (X i)) = ↑↑(Equiv.Perm.sign x✝¹) * (↑↑(Equiv.Perm.sign x✝) * ((∏ x, (starRingEnd ℂ) (F x (x✝¹ x) (X x))) * ∏ i, H i (x✝ i) (X i))) -/ ring
  il [this, MD_eq]
  --> ⊢ (↑N.factorial)⁻¹ * ∑ x, ∑ x_1, ↑↑(Equiv.Perm.sign x) * (↑↑(Equiv.Perm.sign x_1) * ∫ (a : TN N), ∏ i, (starRingEnd ℂ) (F i (x i) (a i)) * H i (x_1 i) (a i)) = (↑N.factorial)⁻¹ * ∑ σ, ∑ τ, ↑↑(Equiv.Perm.sign σ) * (↑↑(Equiv.Perm.sign τ) * ∏ i, gr (F i) (H i) (σ i) (τ i))
  congr! 5 with σ _ τ
  --> σ : Pm N;  a✝¹ : σ ∈ univ;  τ : Pm N;  a✝ : τ ∈ univ
  --> ⊢ ∫ (a : TN N), ∏ i, (starRingEnd ℂ) (F i (σ i) (a i)) * H i (τ i) (a i) = ∏ i, gr (F i) (H i) (σ i) (τ i)
  exact integral_fintype_prod_volume_eq_prod fun i x => conj (F i (σ i) x) * H i (τ i) x
def SD (f : Fin N → T → ℂ) (X : TN N) := SL (fun _ => f) X
def SU (f g : Fin N → T → ℂ) (i : Fin N) (X : TN N) := SL (fun j a x => if j = i then g a x else f a x) X
lemma cont_if {α β : Type*} [TopologicalSpace α] [TopologicalSpace β] {f g : α → β} (p : Prop) [Decidable p] (hf : Continuous f) (hg : Continuous g) :
    Continuous fun x => if p then f x else g x := hf.if_const p hg
lemma SU_c {α : Type} [TopologicalSpace α] {f g : α → Fin N → T → ℂ} {X : α → TN N} (i) (hf : ∀ a j, Continuous fun t => f t a (X t j)) (hg : ∀ a j, Continuous fun t => g t a (X t j)) :
    Continuous fun t => SU (f t) (g t) i (X t) :=
  continuous_const.mul (continuous_finset_sum _ fun _ _ => continuous_const.mul (continuous_finset_prod _ fun _ _ => cont_if _ (hg _ _) (hf _ _)))
lemma SD_det (f) (X : TN N) : SD f X = (√N.factorial : ℂ)⁻¹ * (Matrix.of fun i a => f a (X i)).det := by rw [det_row]; /-> ⊢ SD f X = (↑√↑N.factorial)⁻¹ * ∑ σ, ↑↑(Equiv.Perm.sign σ) * ∏ i, Matrix.of (fun i a => f a (X i)) i (σ i) -/ rfl
lemma SD_anti (f) (X : TN N) {i j} (h : i ≠ j) : SD f (X ∘ Equiv.swap i j) = -SD f X := by
  rw [SD_det, SD_det]; erw [Matrix.det_permute (Equiv.swap i j) (Matrix.of fun i a => f a (X i))]; /-> ⊢ (↑√↑N.factorial)⁻¹ * (↑↑(Equiv.Perm.sign (Equiv.swap i j)) * (Matrix.of fun i a => f a (X i)).det) = -((↑√↑N.factorial)⁻¹ * (Matrix.of fun i a => f a (X i)).det) -/ simp [h]
lemma SD_mul {f g : Fin N → T → ℂ} {X Y : TN N} (c : Fin N → ℂ) (h : ∀ a i, g a (Y i) = c a * f a (X i)) : SD g Y = (∏ a, c a) * SD f X := by
  simp only [SD_det, h]; rw [mul_left_comm, ← Matrix.det_mul_row]; /-> ⊢ (↑√↑N.factorial)⁻¹ * (Matrix.of fun i a => c a * f a (X i)).det = (↑√↑N.factorial)⁻¹ * (Matrix.of fun i j => c j * Matrix.of (fun i a => f a (X i)) i j).det -/ rfl
lemma SU_eq (f g i) (X : TN N) : SU f g i X = (√N.factorial : ℂ)⁻¹ * ∑ σ : Pm N, (σ.sign : ℤ) * ((∏ j ∈ univ.erase i, f (σ j) (X j)) * g (σ i) (X i)) := by
  unfold SU SL; congr! 3
  --> x✝ : Pm N;  a✝ : x✝ ∈ univ
  --> ⊢ ∏ i_1, (fun j a x => if j = i then g a x else f a x) i_1 (x✝ i_1) (X i_1) = (∏ j ∈ univ.erase i, f (x✝ j) (X j)) * g (x✝ i) (X i)
  rw [← prod_erase_mul _ _ (mem_univ i)]; congr 1
  --> ⊢ ∏ x ∈ univ.erase i, … x (x✝ x) (X x) = ∏ j ∈ univ.erase i, f (x✝ j) (X j)
  exacts [prod_congr rfl fun j hj => if_neg (ne_of_mem_erase hj), if_pos rfl]
lemma SU_mul (f) (g : T → ℂ) (i) (X : TN N) : SU f (fun a x => g x * f a x) i X = g (X i) * SD f X := by
  simp only [SU_eq, SD, SL, mul_sum, ← prod_erase_mul _ _ (mem_univ i)]; congr! 1; /-> x✝ : Pm N;  a✝ : x✝ ∈ univ  ⊢ (↑√↑N.factorial)⁻¹ * (↑↑(Equiv.Perm.sign x✝) * ((∏ j ∈ univ.erase i, f (x✝ j) (X j)) * (g (X i) * f (x✝ i) (X i)))) = g (X i) * ((↑√↑N.factorial)⁻¹ * (↑↑(Equiv.Perm.sign x✝) * ((∏ x ∈ univ.erase i, f (x✝ x) (X x)) * f (x✝ i) (X i)))) -/ ring
section
variable {f g : Fin N → T → ℂ} (hf : ∀ a, Continuous (f a)) (hon : gr f f = 1)
include hf hon
lemma SD_norm : ∫ X, ‖SD f X‖ ^ 2 = 1 := by
  apply Complex.ofReal_injective
  --> ⊢ ↑(∫ (X : TN N), ‖SD f X‖ ^ 2) = ↑1
  simp only [int_cx, nsq_cx, SD, SL_ip (fun _ => hf) (fun _ => hf), hon]; /-> ⊢ (MD fun i => 1) = ↑1 -/ exact MD_one
lemma SD_1 (hg : ∀ a, Continuous (g a)) : ∫ X, conj (SD f X) * ∑ i, SU f g i X = (gr f g).trace := by
  have c (i) : Continuous (SU f g i) := SU_c i (by fun_prop) (by fun_prop)
  have : Continuous (SD f) := by unfold SD SL; /-> ⊢ Continuous fun X => (↑√↑N.factorial)⁻¹ * ∑ σ, ↑↑(Equiv.Perm.sign σ) * ∏ i, (fun x => f) i (σ i) (X i) -/ fun_prop
  il [mul_sum, ← MD_1]; congr! 1 with i
  --> i : Fin N;  a✝ : i ∈ univ
  --> ⊢ ∫ (x : TN N), (starRingEnd ℂ) (SD f x) * SU f g i x = MD (update 1 i (gr f g))
  refine (SL_ip (fun _ => hf) fun _ a => cont_if _ (hg a) (hf a)).trans ?_
  --> ⊢ (MD fun i_1 => gr f fun a x => if i_1 = i then g a x else f a x) = MD (update 1 i (gr f g))
  congr 1; funext j; /-> j : Fin N  ⊢ (gr f fun a x => if j = i then g a x else f a x) = update 1 i (gr f g) j -/ by_cases h : j = i <;> simp [h, hon]
lemma SU_ip (hg : ∀ a, Continuous (g a)) (i j) : ∫ X, conj (SU f g i X) * SU f g j X = MD (update (update 1 i (gr g f)) j (if j = i then gr g g else gr f g)) := by
  refine (SL_ip (fun _ a => cont_if _ (hg a) (hf a)) fun _ a => cont_if _ (hg a) (hf a)).trans ?_
  --> ⊢ (MD fun i_1 => gr (fun a x => if i_1 = i then g a x else f a x) fun a x => if i_1 = j then g a x else f a x) = …
  congr 1; funext k; simp only [update_apply]; /-> k : Fin N  ⊢ (gr (fun a x => if k = i then g a x else f a x) fun a x => if k = j then g a x else f a x) = if k = j then if j = i then gr g g else gr f g else if k = i then gr g f else 1 k -/ split_ifs <;> first | rfl | exact hon | omega
lemma SD_11 (hg : ∀ a, Continuous (g a)) : ∑ i, ∫ X, ‖SU f g i X‖ ^ 2 = ∑ a, ∫ x, ‖g a x‖ ^ 2 := by
  apply Complex.ofReal_injective
  --> ⊢ ↑(∑ i, ∫ (X : TN N), ‖SU f g i X‖ ^ 2) = ↑(∑ a, ∫ (x : T), ‖g a x‖ ^ 2)
  simp only [Complex.ofReal_sum, int_cx, nsq_cx, SU_ip hf hon hg, update_idem, if_true, MD_1]; /-> ⊢ Matrix.trace (gr g g) = ∑ x, ∫ (x_1 : T), (starRingEnd ℂ) (g x x_1) * g x x_1 -/ rfl
lemma SD_2 (hg : ∀ a, Continuous (g a)) : ∫ X, ‖∑ i, SU f g i X‖ ^ 2 = (∑ a, ∫ x, ‖g a x‖ ^ 2) + ‖∑ a, ip (f a) (g a)‖ ^ 2 - ∑ a, ∑ b, ‖ip (f b) (g a)‖ ^ 2 := by
  have c (i) : Continuous (SU f g i) := SU_c i (by fun_prop) (by fun_prop)
  apply Complex.ofReal_injective
  --> ⊢ ↑(∫ (X : TN N), ‖∑ i, SU f g i X‖ ^ 2) = ↑(… - ∑ a, ∑ b, ‖ip (f b) (g a)‖ ^ 2)
  trans (gr g g).trace + (gr g f).trace * (gr f g).trace - (gr g f * gr f g).trace
  --> ⊢ … = Matrix.trace (gr g g) + Matrix.trace (gr g f) * Matrix.trace (gr f g) - (gr g f * gr f g).trace
  · il [← MD_2, int_cx, nsq_cx, map_sum, sum_mul_sum, SU_ip hf hon hg]
  --> ⊢ Matrix.trace (gr g g) + Matrix.trace (gr g f) * Matrix.trace (gr f g) - (gr g f * gr f g).trace = …
  · simp only [Complex.ofReal_sum, Complex.ofReal_add, Complex.ofReal_sub, int_cx, nsq_cx, map_sum, ip_conj]; /-> ⊢ … = (∑ x, ∫ (x_1 : T), (starRingEnd ℂ) (g x x_1) * g x x_1) + (∑ x, ip (g x) (f x)) * ∑ a, ip (f a) (g a) - ∑ x, ∑ x_1, ip (g x) (f x_1) * ip (f x_1) (g x) -/ rfl
end
structure Sea where
  N : ℕ
  k : Fin N ↪ Z
namespace Sea
variable (S : Sea)
def P : Finset Z := univ.map S.k
def n (k : Z) : ℝ := if k ∈ S.P then 1 else 0
def D (X : TN S.N) := SD (fun a => 𝐞 (S.k a)) X
@[fun_prop] lemma D_c : Continuous S.D := by unfold D SD SL; /-> ⊢ Continuous fun X => (↑√↑S.N.factorial)⁻¹ * ∑ σ, ↑↑(Equiv.Perm.sign σ) * ∏ i, (fun x a => 𝐞 (S.k a)) i (σ i) (X i) -/ fun_prop
lemma orth : gr (fun a => 𝐞 (S.k a)) (fun a => 𝐞 (S.k a)) = 1 := by ext; /-> i✝ j✝ : Fin S.N  ⊢ gr (fun a => 𝐞 (S.k a)) (fun a => 𝐞 (S.k a)) i✝ j✝ = 1 i✝ j✝ -/ simp [gr, ip_e, Matrix.one_apply]
def μ : Measure (TN S.N) := volume.withDensity fun X => .ofReal (‖S.D X‖ ^ 2)
lemma μ_eq {E : Type} [NormedAddCommGroup E] [NormedSpace ℝ E] (f : TN S.N → E) : ∫ X, f X ∂S.μ = ∫ X, ‖S.D X‖ ^ 2 • f X := by
  rw [μ, integral_withDensity_eq_integral_toReal_smul (by fun_prop) (by simp)]; /-> ⊢ ∫ (x : TN S.N), (ENNReal.ofReal (‖S.D x‖ ^ 2)).toReal • f x ∂volume = ∫ (X : TN S.N), ‖S.D X‖ ^ 2 • f X -/ simp
instance : IsProbabilityMeasure S.μ := isProbabilityMeasure_iff_real.2 (by
  --> ⊢ S.μ.real Set.univ = 1
  simpa [D, SD_norm (fun _ => e_c _) S.orth] using S.μ_eq fun _ => (1 : ℝ))
lemma D_shift (X : TN S.N) (a) : S.D (X + fun _ => a) = (∏ b, 𝐞 (S.k b) a) * S.D X := SD_mul _ fun _ _ => by simp [e_add', mul_comm]
lemma μ_refl (f : TN S.N → ℝ) (a) : ∫ X, f ((fun _ => a) - X) ∂S.μ = ∫ X, f X ∂S.μ := by
  rw [μ_eq, μ_eq, eq_comm, ← integral_sub_left_eq_self _ _ fun _ => a]
  --> ⊢ ∫ (x : Fin S.N → T), ‖S.D ((fun x => a) - x)‖ ^ 2 • f ((fun x => a) - x) ∂volume = ∫ (X : TN S.N), ‖S.D X‖ ^ 2 • f ((fun x => a) - X)
  have this (X) : S.D (-X) = conj (S.D X) := by simp [D, SD, SL, e_neg']
  simp [sub_eq_neg_add, D_shift, this]
def s (q : Z) : ℝ := ∑ k ∈ S.P, (1 - S.n (k + q))
def S3 (p q : Z) : ℝ := ∑ k ∈ S.P, (1 - S.n (k + q)) * (1 - S.n (k + p) - S.n (k + (q - p)))
lemma n01 (k) : S.n k = 0 ∨ S.n k = 1 := by unfold n; /-> ⊢ (if k ∈ S.P then 1 else 0) = 0 ∨ (if k ∈ S.P then 1 else 0) = 1 -/ split <;> simp
lemma n_nn (k) : 0 ≤ S.n k := by unfold n; /-> ⊢ 0 ≤ if k ∈ S.P then 1 else 0 -/ positivity
lemma n_le (k) : 0 ≤ 1 - S.n k := by unfold n; /-> ⊢ 0 ≤ 1 - if k ∈ S.P then 1 else 0 -/ split <;> simp
@[simp] lemma card : #S.P = S.N := by simp [P]
lemma s_nn (q) : 0 ≤ S.s q := sum_nonneg fun _ _ => S.n_le _
lemma ov (q) : ∑ k ∈ S.P, S.n (k + q) = S.N - S.s q := by simp [s]
lemma s_le (q) : S.s q ≤ S.N := sub_nonneg.1 (S.ov q ▸ sum_nonneg fun _ _ => S.n_nn _)
@[simp] lemma s_zero : S.s 0 = 0 := sum_eq_zero fun _ h => by simp [n, h]
lemma shift (q) (f : Z → ℝ) : ∑ k ∈ S.P, S.n (k + q) * f k = ∑ k ∈ S.P, S.n (k - q) * f (k - q) := by
  simp only [n, boole_mul, ← sum_filter]
  --> ⊢ ∑ a ∈ S.P with a + q ∈ S.P, f a = ∑ a ∈ S.P with a - q ∈ S.P, f (a - q)
  exact sum_equiv (Equiv.addRight q) (by simp [and_comm]) (by simp)
@[simp] lemma s_neg (q) : S.s (-q) = S.s q := by simpa [s, sub_eq_add_neg, sum_add_distrib] using (S.shift q fun _ => 1).symm
def Pk (d : T) : ℂ := ∑ k ∈ S.P, 𝐞 k d
@[fun_prop] lemma Pk_c : Continuous S.Pk := by unfold Pk; /-> ⊢ Continuous fun d => ∑ k ∈ S.P, 𝐞 k d -/ fun_prop
end Sea
lemma tr_ker {f : Fin N → T → ℂ} (hf : ∀ a, Continuous (f a)) {g h : T → ℂ} (hg : Continuous g) (hh : Continuous h) :
    ∑ a, ∑ b, ip (f a) (fun x => h x * f b x) * ip (f b) (fun x => g x * f a x) = ∫ d, ∫ y, (‖∑ a, f a y * conj (f a (y - d))‖ ^ 2 : ℝ) * (g y * h (y - d)) := by
  rw [ci_swap (by fun_prop)]
  --> ⊢ … = ∫ (y : T) (x : T), ↑(‖∑ a, f a y * (starRingEnd ℂ) (f a (y - x))‖ ^ 2) * (g y * h (y - x))
  trans ∫ y, ∫ x, ∑ a, ∑ b, conj (f a x) * (h x * f b x) * (conj (f b y) * (g y * f a y))
  --> ⊢ … = ∫ (y : T) (x : T), ∑ a, ∑ b, (starRingEnd ℂ) (f a x) * (h x * f b x) * ((starRingEnd ℂ) (f b y) * (g y * f a y))
  · il [ip]
  --> ⊢ ∫ (y : T) (x : T), ∑ a, ∑ b, (starRingEnd ℂ) (f a x) * (h x * f b x) * ((starRingEnd ℂ) (f b y) * (g y * f a y)) = …
  congr 1; ext y
  --> y : T  ⊢ ∫ (x : T), … = ∫ (x : T), …
  rw [← integral_sub_left_eq_self _ _ y]
  --> ⊢ ∫ (x : T), ∑ a, ∑ b, (starRingEnd ℂ) (f a (y - x)) * (h (y - x) * f b (y - x)) * … ∂volume = …
  simp only [nsq_cx, mul_comm (conj (∑ _, _))]
  --> ⊢ … = ∫ (x : T), (∑ a, …) * (starRingEnd ℂ) (∑ a, f a y * (starRingEnd ℂ) (f a (y - x))) * (g y * h (y - x))
  simp only [map_sum, sum_mul_sum]; simp only [sum_mul]; congr! 4; simp; /-> x✝¹ : Fin N;  a✝¹ : x✝¹ ∈ univ;  x✝ : Fin N;  a✝ : x✝ ∈ univ  ⊢ (starRingEnd ℂ) (f x✝¹ (y - x✝²)) * (h (y - x✝²) * f x✝ (y - x✝²)) * ((starRingEnd ℂ) (f x✝ y) * (g y * f x✝¹ y)) = f x✝¹ y * (starRingEnd ℂ) (f x✝¹ (y - x✝²)) * ((starRingEnd ℂ) (f x✝ y) * f x✝ (y - x✝²)) * (g y * h (y - x✝²)) -/ ring
end J
end

-- U2
noncomputable section
namespace J
open MeasureTheory Finset Function Filter Topology
open scoped Real ComplexConjugate
lemma cyc {N} (m : ℕ → Mat N) : (m 2 * (m 1)).trace = (m 1 * (m 2)).trace ∧
    (m 3 * (m 1)).trace = (m 1 * (m 3)).trace ∧
    (m 1 * (m 2 * (m 1))).trace = (m 1 * (m 1 * (m 2))).trace ∧
    (m 2 * (m 1 * (m 1))).trace = (m 1 * (m 1 * (m 2))).trace ∧
    (m 3 * (m 2)).trace = (m 2 * (m 3)).trace ∧
    (m 4 * (m 1)).trace = (m 1 * (m 4)).trace ∧
    (m 1 * (m 3 * (m 1))).trace = (m 1 * (m 1 * (m 3))).trace ∧
    (m 2 * (m 1 * (m 2))).trace = (m 1 * (m 2 * (m 2))).trace ∧
    (m 2 * (m 2 * (m 1))).trace = (m 1 * (m 2 * (m 2))).trace ∧
    (m 3 * (m 1 * (m 1))).trace = (m 1 * (m 1 * (m 3))).trace ∧
    (m 1 * (m 1 * (m 2 * (m 1)))).trace = (m 1 * (m 1 * (m 1 * (m 2)))).trace ∧
    (m 1 * (m 2 * (m 1 * (m 1)))).trace = (m 1 * (m 1 * (m 1 * (m 2)))).trace ∧
    (m 2 * (m 1 * (m 1 * (m 1)))).trace = (m 1 * (m 1 * (m 1 * (m 2)))).trace ∧
    (m 4 * (m 2)).trace = (m 2 * (m 4)).trace ∧
    (m 5 * (m 1)).trace = (m 1 * (m 5)).trace ∧
    (m 1 * (m 4 * (m 1))).trace = (m 1 * (m 1 * (m 4))).trace ∧
    (m 2 * (m 1 * (m 3))).trace = (m 1 * (m 3 * (m 2))).trace ∧
    (m 2 * (m 3 * (m 1))).trace = (m 1 * (m 2 * (m 3))).trace ∧
    (m 3 * (m 1 * (m 2))).trace = (m 1 * (m 2 * (m 3))).trace ∧
    (m 3 * (m 2 * (m 1))).trace = (m 1 * (m 3 * (m 2))).trace ∧
    (m 4 * (m 1 * (m 1))).trace = (m 1 * (m 1 * (m 4))).trace ∧
    (m 1 * (m 1 * (m 3 * (m 1)))).trace = (m 1 * (m 1 * (m 1 * (m 3)))).trace ∧
    (m 1 * (m 2 * (m 2 * (m 1)))).trace = (m 1 * (m 1 * (m 2 * (m 2)))).trace ∧
    (m 1 * (m 3 * (m 1 * (m 1)))).trace = (m 1 * (m 1 * (m 1 * (m 3)))).trace ∧
    (m 2 * (m 1 * (m 1 * (m 2)))).trace = (m 1 * (m 1 * (m 2 * (m 2)))).trace ∧
    (m 2 * (m 1 * (m 2 * (m 1)))).trace = (m 1 * (m 2 * (m 1 * (m 2)))).trace ∧
    (m 2 * (m 2 * (m 1 * (m 1)))).trace = (m 1 * (m 1 * (m 2 * (m 2)))).trace ∧
    (m 3 * (m 1 * (m 1 * (m 1)))).trace = (m 1 * (m 1 * (m 1 * (m 3)))).trace ∧
    (m 1 * (m 1 * (m 1 * (m 2 * (m 1))))).trace = (m 1 * (m 1 * (m 1 * (m 1 * (m 2))))).trace ∧
    (m 1 * (m 1 * (m 2 * (m 1 * (m 1))))).trace = (m 1 * (m 1 * (m 1 * (m 1 * (m 2))))).trace ∧
    (m 1 * (m 2 * (m 1 * (m 1 * (m 1))))).trace = (m 1 * (m 1 * (m 1 * (m 1 * (m 2))))).trace ∧
    (m 2 * (m 1 * (m 1 * (m 1 * (m 1))))).trace = (m 1 * (m 1 * (m 1 * (m 1 * (m 2))))).trace :=
  ⟨by simpa only [mul_assoc] using Matrix.trace_mul_comm (m 2) (m 1),
    by simpa only [mul_assoc] using Matrix.trace_mul_comm (m 3) (m 1),
    by simpa only [mul_assoc] using Matrix.trace_mul_comm (m 1 * (m 2)) (m 1),
    by simpa only [mul_assoc] using Matrix.trace_mul_comm (m 2) (m 1 * (m 1)),
    by simpa only [mul_assoc] using Matrix.trace_mul_comm (m 3) (m 2),
    by simpa only [mul_assoc] using Matrix.trace_mul_comm (m 4) (m 1),
    by simpa only [mul_assoc] using Matrix.trace_mul_comm (m 1 * (m 3)) (m 1),
    by simpa only [mul_assoc] using Matrix.trace_mul_comm (m 2) (m 1 * (m 2)),
    by simpa only [mul_assoc] using Matrix.trace_mul_comm (m 2 * (m 2)) (m 1),
    by simpa only [mul_assoc] using Matrix.trace_mul_comm (m 3) (m 1 * (m 1)),
    by simpa only [mul_assoc] using Matrix.trace_mul_comm (m 1 * (m 1 * (m 2))) (m 1),
    by simpa only [mul_assoc] using Matrix.trace_mul_comm (m 1 * (m 2)) (m 1 * (m 1)),
    by simpa only [mul_assoc] using Matrix.trace_mul_comm (m 2) (m 1 * (m 1 * (m 1))),
    by simpa only [mul_assoc] using Matrix.trace_mul_comm (m 4) (m 2),
    by simpa only [mul_assoc] using Matrix.trace_mul_comm (m 5) (m 1),
    by simpa only [mul_assoc] using Matrix.trace_mul_comm (m 1 * (m 4)) (m 1),
    by simpa only [mul_assoc] using Matrix.trace_mul_comm (m 2) (m 1 * (m 3)),
    by simpa only [mul_assoc] using Matrix.trace_mul_comm (m 2 * (m 3)) (m 1),
    by simpa only [mul_assoc] using Matrix.trace_mul_comm (m 3) (m 1 * (m 2)),
    by simpa only [mul_assoc] using Matrix.trace_mul_comm (m 3 * (m 2)) (m 1),
    by simpa only [mul_assoc] using Matrix.trace_mul_comm (m 4) (m 1 * (m 1)),
    by simpa only [mul_assoc] using Matrix.trace_mul_comm (m 1 * (m 1 * (m 3))) (m 1),
    by simpa only [mul_assoc] using Matrix.trace_mul_comm (m 1 * (m 2 * (m 2))) (m 1),
    by simpa only [mul_assoc] using Matrix.trace_mul_comm (m 1 * (m 3)) (m 1 * (m 1)),
    by simpa only [mul_assoc] using Matrix.trace_mul_comm (m 2) (m 1 * (m 1 * (m 2))),
    by simpa only [mul_assoc] using Matrix.trace_mul_comm (m 2) (m 1 * (m 2 * (m 1))),
    by simpa only [mul_assoc] using Matrix.trace_mul_comm (m 2 * (m 2)) (m 1 * (m 1)),
    by simpa only [mul_assoc] using Matrix.trace_mul_comm (m 3) (m 1 * (m 1 * (m 1))),
    by simpa only [mul_assoc] using Matrix.trace_mul_comm (m 1 * (m 1 * (m 1 * (m 2)))) (m 1),
    by simpa only [mul_assoc] using Matrix.trace_mul_comm (m 1 * (m 1 * (m 2))) (m 1 * (m 1)),
    by simpa only [mul_assoc] using Matrix.trace_mul_comm (m 1 * (m 2)) (m 1 * (m 1 * (m 1))),
    by simpa only [mul_assoc] using Matrix.trace_mul_comm (m 2) (m 1 * (m 1 * (m 1 * (m 1))))⟩
open scoped TensorProduct ComplexOrder
section
variable {N : ℕ} {A : Type} [Ring A] [Algebra ℂ A]
structure Cmp (N : ℕ) (A : Type) [Ring A] [Algebra ℂ A] where
  p : A →ₗ[ℂ] Mat N
  P : A
  one : p 1 = 1
  idem : P * P = P
  mul : ∀ a b, p (a * (P * b)) = p a * p b
def Γ (N : ℕ) : A →ₗ[ℂ] ⨂[ℂ] _ : Fin N, A := ∑ i, (PiTensorProduct.singleAlgHom (R := ℂ) (A := fun _ => A) i).toLinearMap
lemma Γ_comm (a b : A) : Γ N a * Γ N b = Γ N b * Γ N a + Γ N (a * b - b * a) := by
  simp only [Γ, LinearMap.sum_apply, AlgHom.toLinearMap_apply, sum_mul_sum]
  --> ⊢ ∑ i, ∑ j, (PiTensorProduct.singleAlgHom i) a * (PiTensorProduct.singleAlgHom j) b = ∑ i, ∑ j, (PiTensorProduct.singleAlgHom i) b * (PiTensorProduct.singleAlgHom j) a + ∑ d, (PiTensorProduct.singleAlgHom d) (a * b - b * a)
  rw [← sub_eq_iff_eq_add', sum_comm]; simp only [← sum_sub_distrib]
  --> ⊢ ∑ x, ∑ x_1, ((PiTensorProduct.singleAlgHom x_1) a * (PiTensorProduct.singleAlgHom x) b - (PiTensorProduct.singleAlgHom x) b * (PiTensorProduct.singleAlgHom x_1) a) = …
  refine sum_congr rfl fun i _ => (Fintype.sum_eq_single i fun j h => ?_).trans (by simp only [map_sub, map_mul])
  --> i : Fin N;  x✝ : i ∈ univ;  j : Fin N;  h : j ≠ i
  --> ⊢ (PiTensorProduct.singleAlgHom j) a * (PiTensorProduct.singleAlgHom i) b - (PiTensorProduct.singleAlgHom i) b * (PiTensorProduct.singleAlgHom j) a = 0
  simp [(Pi.mulSingle_commute (f := fun _ => A) h a b).eq]
namespace Cmp
variable (C : Cmp N A)
def om : (⨂[ℂ] _ : Fin N, A) →ₗ[ℂ] ℂ := PiTensorProduct.lift (MD.compLinearMap fun _ => C.p)
lemma om_t (h) : C.om (PiTensorProduct.tprod ℂ h) = MD fun i => C.p (h i) := by simp [om]
lemma pl (a) : C.p (C.P * a) = C.p a := by simpa [C.one] using C.mul 1 a
lemma pr (a) : C.p (a * C.P) = C.p a := by simpa [C.one] using C.mul a 1
lemma id2 (a) : C.P * (C.P * a) = C.P * a := by rw [← mul_assoc, C.idem]
def cr (a : A) := a * C.P - C.P * (a * C.P)
lemma om_r (x a) : C.om (x * Γ N a) = (C.p a).trace * C.om x + C.om (x * Γ N (C.cr a)) := by
  induction x using PiTensorProduct.induction_on with
  --> x y : ⨂[ℂ] (i : Fin N), A
  --> h : C.om (x * (Γ N) a) = Matrix.trace (C.p a) * C.om x + C.om (x * (Γ N) (C.cr a))
  --> k : C.om (y * (Γ N) a) = Matrix.trace (C.p a) * C.om y + C.om (y * (Γ N) (C.cr a))
  --> ⊢ C.om ((x + y) * (Γ N) a) = Matrix.trace (C.p a) * C.om (x + y) + C.om ((x + y) * (Γ N) (C.cr a))
  | add x y h k => simp only [add_mul, map_add, h, k]; /-> ⊢ Matrix.trace (C.p a) * C.om x + C.om (x * (Γ N) (C.cr a)) + (Matrix.trace (C.p a) * C.om y + C.om (y * (Γ N) (C.cr a))) = Matrix.trace (C.p a) * (C.om x + C.om y) + (C.om (x * (Γ N) (C.cr a)) + C.om (y * (Γ N) (C.cr a))) -/ ring
  | smul_tprod r h =>
    --> r : ℂ;  h : Fin N → A
    --> ⊢ C.om (r • (PiTensorProduct.tprod ℂ) h * (Γ N) a) = Matrix.trace (C.p a) * C.om (r • (PiTensorProduct.tprod ℂ) h) + C.om (r • (PiTensorProduct.tprod ℂ) h * (Γ N) (C.cr a))
    simp only [smul_mul_assoc, map_smul, smul_eq_mul]; rw [mul_left_comm, ← mul_add]; congr 1
    --> ⊢ C.om ((PiTensorProduct.tprod ℂ) h * (Γ N) a) = Matrix.trace (C.p a) * C.om ((PiTensorProduct.tprod ℂ) h) + C.om ((PiTensorProduct.tprod ℂ) h * (Γ N) (C.cr a))
    simp [Γ, mul_sum, om_t, ← MD_r, ← sum_add_distrib]
    --> ⊢ (∑ x, MD fun i => C.p (h i * Pi.mulSingle x a i)) = ∑ x, (MD (update (fun i => C.p (h i)) x (C.p (h x) * C.p a)) + MD fun i => C.p (h i * Pi.mulSingle x (C.cr a) i))
    congr! 1 with i
    --> i : Fin N;  a✝ : i ∈ univ
    --> ⊢ (MD fun i_1 => C.p (h i_1 * Pi.mulSingle i a i_1)) = MD (update (fun i => C.p (h i)) i (C.p (h i) * C.p a)) + MD fun i_1 => C.p (h i_1 * Pi.mulSingle i (C.cr a) i_1)
    have this (a) : (fun j => C.p (h j * (Pi.mulSingle i a : Fin N → A) j)) = update (fun j => C.p (h j)) i (C.p (h i * a)) := by
      funext j; by_cases e : j = i
      --> j : Fin N;  e : j = i
      --> ⊢ C.p (h j * Pi.mulSingle i a j) = update (fun j => C.p (h j)) i (C.p (h i * a)) j
      · subst e; /-> a✝ : j ∈ univ  ⊢ C.p (h j * Pi.mulSingle j a j) = update (fun j => C.p (h j)) j (C.p (h j * a)) j -/ simp
      --> j : Fin N;  e : ¬j = i
      --> ⊢ C.p (h j * Pi.mulSingle i a j) = update (fun j => C.p (h j)) i (C.p (h i * a)) j
      · simp [e]
    rw [this, this, ← MultilinearMap.map_update_add, cr, mul_sub, map_sub, C.mul, ← mul_assoc, pr, pr, add_sub_cancel]
lemma om_l (x a) : C.om (Γ N (C.cr a) * x) = 0 := by
  have z (b) : C.p (C.cr a * b) = 0 := by simp [cr, sub_mul, mul_assoc, pl]
  induction x using PiTensorProduct.induction_on with
  --> x y : ⨂[ℂ] (i : Fin N), A;  h : C.om ((Γ N) (C.cr a) * x) = 0;  k : C.om ((Γ N) (C.cr a) * y) = 0
  --> ⊢ C.om ((Γ N) (C.cr a) * (x + y)) = 0
  | add x y h k => simp [mul_add, h, k]
  | smul_tprod r h =>
    --> r : ℂ;  h : Fin N → A  ⊢ C.om ((Γ N) (C.cr a) * r • (PiTensorProduct.tprod ℂ) h) = 0
    simp [Γ, sum_mul, om_t]
    --> ⊢ r = 0 ∨ (∑ x, MD fun i => C.p (Pi.mulSingle x (C.cr a) i * h i)) = 0
    exact .inr (sum_eq_zero fun i _ => MD.map_coord_zero i (by simp [z]))
def w (l : List A) := C.om (l.reverse.map (Γ N)).prod
def mv (c : A) : List A → List A → ℂ
  | _, [] => 0
  | r, a :: l => C.w (r ++ (a * c - c * a) :: l) + mv c (r ++ [a]) l
lemma w_nil : C.w [] = 1 := by
  simp only [w, List.reverse_nil, List.map_nil, List.prod_nil, PiTensorProduct.one_def, om_t, Pi.one_apply, C.one]; /-> ⊢ (MD fun i => 1) = 1 -/ exact MD_one
lemma w_cons (a l) : C.w (a :: l) = (C.p a).trace * C.w l + C.mv (C.cr a) [] l := by
  have this (r) : C.mv (C.cr a) r l = C.om ((l.reverse.map (Γ N)).prod * Γ N (C.cr a) * (r.reverse.map (Γ N)).prod) := by
    induction l generalizing r with
    --> ⊢ C.mv (C.cr a) r [] = C.om ((List.map ⇑(Γ N) [].reverse).prod * (Γ N) (C.cr a) * (List.map (⇑(Γ N)) r.reverse).prod)
    | nil => simp [mv, om_l]
    | cons b l ih =>
      --> b : A
      --> ih : ∀ (r : List A), C.mv (C.cr a) r l = C.om ((List.map (⇑(Γ N)) l.reverse).prod * (Γ N) (C.cr a) * (List.map (⇑(Γ N)) r.reverse).prod)
      --> ⊢ C.mv (C.cr a) r (b :: l) = C.om ((List.map (⇑(Γ N)) (b :: l).reverse).prod * (Γ N) (C.cr a) * (List.map (⇑(Γ N)) r.reverse).prod)
      simp [mv, ih, w, mul_assoc, -map_sub]
      --> ⊢ C.om ((List.map (⇑(Γ N)) l).reverse.prod * ((Γ N) (b * C.cr a - C.cr a * b) * (List.map (⇑(Γ N)) r).reverse.prod)) + C.om ((List.map (⇑(Γ N)) l).reverse.prod * ((Γ N) (C.cr a) * ((Γ N) b * (List.map (⇑(Γ N)) r).reverse.prod))) = C.om ((List.map (⇑(Γ N)) l).reverse.prod * ((Γ N) b * ((Γ N) (C.cr a) * (List.map (⇑(Γ N)) r).reverse.prod)))
      rw [← mul_assoc (Γ N b), Γ_comm b]; /-> ⊢ … = C.om ((List.map (⇑(Γ N)) l).reverse.prod * (((Γ N) (C.cr a) * (Γ N) b + (Γ N) (b * C.cr a - C.cr a * b)) * (List.map (⇑(Γ N)) r).reverse.prod)) -/ simp only [add_mul, mul_add, map_add, mul_assoc, add_comm]
  simp [this, w, C.om_r _ a]
lemma w2 (a b) : C.w [a, b] = (C.p a).trace * (C.p b).trace + (C.p (b * a)).trace - (C.p b * C.p a).trace := by
  simp [w_cons, w_nil, mv, cr, mul_sub, sub_mul, mul_assoc, C.mul, pl, pr]
  --> ⊢ … + (Matrix.trace (C.p (b * (a * C.P))) - (C.p b * C.p a).trace) = Matrix.trace (C.p a) * Matrix.trace (C.p b) + Matrix.trace (C.p (b * a)) - (C.p b * C.p a).trace
  rw [← mul_assoc, pr]; /-> ⊢ … + (Matrix.trace (C.p (b * a)) - (C.p b * C.p a).trace) = … -/ ring
lemma words (g : A) (m : ℕ → Mat N) (hm : ∀ n, C.p (g ^ n) = m n) :
    (C.p g = m 1 ∧ C.p (g * g) = m 2 ∧ C.p (g * (g * g)) = m 3 ∧ C.p (g * (g * (g * g))) = m 4 ∧ C.p (g * (g * (g * (g * g)))) = m 5 ∧ C.p (g * (g * (g * (g * (g * g))))) = m 6) ∧
    (C.p C.P = 1 ∧ C.p (g * C.P) = m 1 ∧ C.p (g * (g * C.P)) = m 2 ∧ C.p (g * (g * (g * C.P))) = m 3 ∧ C.p (g * (g * (g * (g * C.P)))) = m 4 ∧ C.p (g * (g * (g * (g * (g * C.P))))) = m 5 ∧ C.p (g * (g * (g * (g * (g * (g * C.P)))))) = m 6) ∧
    ∀ x, C.p (g * (C.P * x)) = m 1 * C.p x ∧ C.p (g * (g * (C.P * x))) = m 2 * C.p x ∧ C.p (g * (g * (g * (C.P * x)))) = m 3 * C.p x ∧
      C.p (g * (g * (g * (g * (C.P * x))))) = m 4 * C.p x ∧ C.p (g * (g * (g * (g * (g * (C.P * x)))))) = m 5 * C.p x := by
  simp only [← hm, ← C.mul]; simp [pow_succ, ← mul_assoc, pr]; /-> ⊢ C.p C.P = 1 -/ simpa [C.one] using C.pr 1
def K2 (m : ℕ → Mat N) := (m 2).trace - (m 1 * m 1).trace
def M4 (m : ℕ → Mat N) := (m 4).trace - 4 * (m 1 * m 3).trace + 3 * (m 2 * m 2).trace
def M6 (m : ℕ → Mat N) := (m 6).trace - 6 * (m 1 * m 5).trace + 15 * (m 2 * m 4).trace - 10 * (m 3 * m 3).trace
set_option maxHeartbeats 4000000 in
lemma mom (g : A) (m : ℕ → Mat N) (hm : ∀ n, C.p (g ^ n) = m n) (h0 : (m 1).trace = 0) (R : A → A → Prop) (Rg : R g g) (RP : R C.P C.P)
    (Rm : ∀ {a a' b b'}, R a a' → R b b' → R (a * b) (b' * a')) (Rs : ∀ {a a' b b'}, R a a' → R b b' → R (a - b) (a' - b'))
    (Ra : ∀ {a a'}, R a a' → R (a + a) (a' + a')) (p1 : ∀ {a a'}, R a a' → 0 ≤ (C.p (a' * a)).trace)
    (p2 : ∀ {a a' b b'}, R a a' → R b b' → 0 ≤ (C.p (a' * a) * C.p (b' * b) + C.p (b' * b) * C.p (a' * a) - C.p (a' * b) * C.p (a' * b) - C.p (b' * a) * C.p (b' * a)).trace) :
    C.w [g, g] = K2 m ∧ C.w [g, g, g, g] ≤ M4 m + 3 * K2 m ^ 2 ∧
    C.w [g, g, g, g, g, g] ≤ M6 m + 15 * K2 m * C.w [g, g, g, g] - 30 * K2 m ^ 3 + 10 * C.w [g, g, g] ^ 2 := by
  have Q {a a'} (h : R a a') := Rs h (Rm RP h)
  --> Q : ∀ {a a' : A}, R a a' → R (a - C.P * a) (a' - a' * C.P)
  have ad {a a'} (h : R a a') := Q (Rm (Rs (Rm Rg h) (Rm h Rg)) RP)
  --> ad : ∀ {a a' : A}, R a a' → R ((g * a - a * g) * C.P - C.P * ((g * a - a * g) * C.P)) (C.P * (a' * g - g * a') - C.P * (a' * g - g * a') * C.P)
  have b := Q (Rm Rg RP)
  --> b : R (g * C.P - C.P * (g * C.P)) (C.P * g - C.P * g * C.P)
  have b1 := ad b

  --> b1 : R ((g * (g * C.P - C.P * (g * C.P)) - (g * C.P - C.P * (g * C.P)) * g) * C.P - C.P * ((g * (g * C.P - C.P * (g * C.P)) - (g * C.P - C.P * (g * C.P)) * g) * C.P)) (C.P * ((C.P * g - C.P * g * C.P) * g - g * (C.P * g - C.P * g * C.P)) - C.P * ((C.P * g - C.P * g * C.P) * g - g * (C.P * g - C.P * g * C.P)) * C.P)
  have e0 := p1 (Rm RP (Rm Rg b))


  --> e0 : 0 ≤ Matrix.trace (C.p ((C.P * g - C.P * g * C.P) * g * C.P * (C.P * (g * (g * C.P - C.P * (g * C.P))))))
  have z := Rm RP (Rm Rg b1)
  --> z : R (C.P * (g * ((g * (g * C.P - C.P * (g * C.P)) - (g * C.P - C.P * (g * C.P)) * g) * C.P - C.P * ((g * (g * C.P - C.P * (g * C.P)) - (g * C.P - C.P * (g * C.P)) * g) * C.P)))) ((C.P * ((C.P * g - C.P * g * C.P) * g - g * (C.P * g - C.P * g * C.P)) - C.P * ((C.P * g - C.P * g * C.P) * g - g * (C.P * g - C.P * g * C.P)) * C.P) * g * C.P)
  have e3 := p1 z
  --> e3 : 0 ≤ Matrix.trace (C.p ((C.P * ((C.P * g - C.P * g * C.P) * g - g * (C.P * g - C.P * g * C.P)) - C.P * ((C.P * g - C.P * g * C.P) * g - g * (C.P * g - C.P * g * C.P)) * C.P) * g * C.P * (C.P * (g * ((g * (g * C.P - C.P * (g * C.P)) - (g * C.P - C.P * (g * C.P)) * g) * C.P - C.P * ((g * (g * C.P - C.P * (g * C.P)) - (g * C.P - C.P * (g * C.P)) * g) * C.P))))))
  have e4 := p2 b b1
  have W := C.words g m hm
  have Y := cyc m
  refine ⟨?_, sub_nonneg.1 ((mul_nonneg (by norm_num : (0 : ℂ) ≤ 6) e0).trans_eq ?_), sub_nonneg.1 (le_of_le_of_eq
    (add_nonneg (nsmul_nonneg e3 30) (nsmul_nonneg e4 15)) ?_)⟩
  --> ⊢ C.w [g, g] = K2 m
  all_goals
    clear e0 e3 e4 z b1 b ad Q
    simp (maxSteps := 10000000) only [w_cons, w_nil, mv, cr, List.nil_append, List.cons_append, mul_sub (α := A), sub_mul (α := A), mul_add (R := A), add_mul (R := A), mul_assoc (G := A),
      mul_sub (α := Mat N), sub_mul (α := Mat N), mul_assoc (G := Mat N), C.idem, id2, sub_self, sub_zero, zero_sub, neg_mul, mul_neg, neg_neg, map_neg, mul_zero, zero_mul, add_zero, zero_add,
      map_sub, map_add, map_zero, pl, W, Matrix.trace_sub, Matrix.trace_add, Matrix.trace_neg, Matrix.trace_zero, Y, h0, K2, M4, M6, nsmul_eq_mul]
    try ring
end Cmp
end
abbrev CT := C(T, ℂ)
def eC (k : Z) : CT := ⟨𝐞 k, e_c k⟩
def co (k : Z) : CT →ₗ[ℂ] ℂ := ⟨⟨fun f => ip (𝐞 k) f, fun f g => ip_add (e_c k) f.2 g.2⟩, fun c f => ip_mul _ f c⟩
lemma co_e (k l) : co k (eC l) = if k = l then 1 else 0 := ip_e k l
def mu : CT →ₐ[ℂ] Module.End ℂ CT := Algebra.lmul ℂ CT
lemma mu_e (q k) : mu (eC q) (eC k) = eC (k + q) := by ext x; /-> x : T  ⊢ ((mu (eC q)) (eC k)) x = (eC (k + q)) x -/ exact (mul_comm ..).trans (e_add ..).symm
namespace Sea
variable (S : Sea)
def PP : Module.End ℂ CT := ∑ a, (co (S.k a)).smulRight (eC (S.k a))
lemma PP_e (k) : S.PP (eC k) = (S.n k : ℂ) • eC k := by
  trans ∑ l ∈ S.P, co l (eC k) • eC l
  --> ⊢ S.PP (eC k) = ∑ l ∈ S.P, (co l) (eC k) • eC l
  · simp [PP, P]
  --> ⊢ ∑ l ∈ S.P, (co l) (eC k) • eC l = ↑(S.n k) • eC k
  · simp only [co_e, n]; ext x; /-> x : T  ⊢ (∑ x ∈ S.P, (if x = k then 1 else 0) • eC x) x = (↑(if k ∈ S.P then 1 else 0) • eC k) x -/ by_cases h : k ∈ S.P <;> simp [-ite_smul, h]
def C : Cmp S.N (Module.End ℂ CT) where
  p := ⟨⟨fun A => .of fun a b => co (S.k a) (A (eC (S.k b))), fun _ _ => by ext; simp⟩, fun _ _ => by ext; /-> i✝ j✝ : Fin S.N  ⊢ { toFun := fun A => Matrix.of fun a b => (co (S.k a)) (A (eC (S.k b))), map_add' := ⋯ }.toFun (x✝¹ • x✝) i✝ j✝ = ((RingHom.id ℂ) x✝¹ • { toFun := fun A => Matrix.of fun a b => (co (S.k a)) (A (eC (S.k b))), map_add' := ⋯ }.toFun x✝) i✝ j✝ -/ simp⟩
  P := S.PP
  one := S.orth
  idem := LinearMap.ext fun f => by simp [PP, co_e]
  mul A B := by ext; /-> i✝ j✝ : Fin S.N  ⊢ { toFun := fun A => Matrix.of fun a b => (co (S.k a)) (A (eC (S.k b))), map_add' := ⋯, map_smul' := ⋯ } (A * (S.PP * B)) i✝ j✝ = ({ toFun := fun A => Matrix.of fun a b => (co (S.k a)) (A (eC (S.k b))), map_add' := ⋯, map_smul' := ⋯ } A * { toFun := fun A => Matrix.of fun a b => (co (S.k a)) (A (eC (S.k b))), map_add' := ⋯, map_smul' := ⋯ } B) i✝ j✝ -/ simp [PP, Matrix.mul_apply, mul_comm]
lemma tr_eq (A) : (S.C.p A).trace = ∑ k ∈ S.P, co k (A (eC k)) := by rw [P, sum_map]; /-> ⊢ Matrix.trace (S.C.p A) = ∑ x, (co (S.k x)) (A (eC (S.k x))) -/ rfl
lemma w_eq (l : List CT) : ∫ X, (l.map fun g => ∑ i, g (X i)).prod ∂S.μ = S.C.w (l.map mu) := by
  have this (l : List CT) (h : Fin S.N → CT) : ∫ X, (∏ i, h i (X i)) * (l.map fun g => ∑ i, g (X i)).prod ∂S.μ =
      S.C.om (PiTensorProduct.tprod ℂ (fun i => mu (h i)) * ((l.map mu).map (Γ S.N)).prod) := by
    induction l generalizing h with
    | nil =>
      --> ⊢ ∫ (X : TN S.N), (∏ i, (h i) (X i)) * (List.map (fun g => ∑ i, g (X i)) []).prod ∂S.μ = S.C.om (… * (List.map (⇑(Γ S.N)) (List.map ⇑mu [])).prod)
      simp only [List.map_nil, List.prod_nil, mul_one, Cmp.om_t, μ_eq]
      --> ⊢ ∫ (X : TN S.N), ‖S.D X‖ ^ 2 • ∏ i, (h i) (X i) = MD fun i => S.C.p (mu (h i))
      refine .trans ?_ (SL_ip (F := fun _ a => 𝐞 (S.k a)) (H := fun i a x => h i x * 𝐞 (S.k a) x) (by fun_prop) (by fun_prop))
      --> ⊢ … = ∫ (X : TN S.N), (starRingEnd ℂ) (SL (fun x a => 𝐞 (S.k a)) X) * SL (fun i a x => (h i) x * 𝐞 (S.k a) x) X
      congr 1; ext X; rw [Complex.real_smul, nsq_cx, mul_assoc]; congr 1
      --> X : TN S.N  ⊢ S.D X * ∏ i, (h i) (X i) = SL (fun i a x => (h i) x * 𝐞 (S.k a) x) X
      simp only [D, SD, SL, mul_sum, sum_mul, prod_mul_distrib]; congr! 1; /-> x✝ : Pm S.N;  a✝ : x✝ ∈ univ  ⊢ (↑√↑S.N.factorial)⁻¹ * (↑↑(Equiv.Perm.sign x✝) * ∏ x, 𝐞 (S.k (x✝ x)) (X x)) * ∏ i, (h i) (X i) = (↑√↑S.N.factorial)⁻¹ * (↑↑(Equiv.Perm.sign x✝) * ((∏ i, (h i) (X i)) * ∏ x, 𝐞 (S.k (x✝ x)) (X x))) -/ ring
    | cons g l ih =>
      --> g : CT
      --> ih : ∀ (h : Fin S.N → CT), ∫ (X : TN S.N), (∏ i, (h i) (X i)) * (List.map (fun g => ∑ i, g (X i)) l).prod ∂S.μ = S.C.om (((PiTensorProduct.tprod ℂ) fun i => mu (h i)) * (List.map (⇑(Γ S.N)) (List.map (⇑mu) l)).prod)
      --> ⊢ ∫ (X : TN S.N), (∏ i, (h i) (X i)) * (List.map (fun g => ∑ i, g (X i)) (g :: l)).prod ∂S.μ = S.C.om (… * (List.map (⇑(Γ S.N)) (List.map (⇑mu) (g :: l))).prod)
      have c : Continuous fun X : TN S.N => (l.map fun g => ∑ i, g (X i)).prod := continuous_list_prod _ fun _ _ => by fun_prop
      simp only [List.map_cons, List.prod_cons, ← mul_assoc]
      --> ⊢ ∫ (X : TN S.N), ((∏ i, (h i) (X i)) * ∑ i, g (X i)) * (List.map (fun g => ∑ i, g (X i)) l).prod ∂S.μ = S.C.om (… * (Γ S.N) (mu g) * (List.map (⇑(Γ S.N)) (List.map (⇑mu) l)).prod)
      nth_rw 1 [Γ]
      --> ⊢ … = S.C.om (… * (∑ i, (PiTensorProduct.singleAlgHom i).toLinearMap) (mu g) * …)
      simp only [LinearMap.sum_apply, mul_sum, sum_mul, map_sum]
      --> ⊢ ∫ (X : TN S.N), ∑ i, (∏ i, (h i) (X i)) * g (X i) * … ∂S.μ = ∑ x, S.C.om (… * (PiTensorProduct.singleAlgHom x).toLinearMap (mu g) * …)
      rw [ci_sum fun _ => Continuous.fun_mul (by fun_prop) c]
      --> ⊢ ∑ i, ∫ (x : TN S.N), (∏ i, (h i) (x i)) * g (x i) * (List.map (fun g => ∑ i, g (x i)) l).prod ∂S.μ = …
      refine sum_congr rfl fun i _ => ?_
      --> i : Fin S.N;  x✝ : i ∈ univ
      --> ⊢ … = S.C.om (… * (PiTensorProduct.singleAlgHom i).toLinearMap (mu g) * …)
      refine .trans ?_ ((ih (h * Pi.mulSingle i g)).trans ?_)
      --> ⊢ … = ∫ (X : TN S.N), (∏ i_1, ((h * Pi.mulSingle i g) i_1) (X i_1)) * (List.map (fun g => ∑ i, g (X i)) l).prod ∂S.μ
      · congr! 3; simp only [Pi.mul_apply, ContinuousMap.mul_apply, prod_mul_distrib]; congr 1
        --> x✝ : TN S.N  ⊢ g (x✝ i) = ∏ x, (Pi.mulSingle i g x) (x✝ x)
        rw [Fintype.prod_eq_single i] <;> simp +contextual
      --> ⊢ S.C.om (((PiTensorProduct.tprod ℂ) fun i_1 => mu ((h * Pi.mulSingle i g) i_1)) * …) = S.C.om (((PiTensorProduct.tprod ℂ) fun i => mu (h i)) * (PiTensorProduct.singleAlgHom i).toLinearMap (mu g) * (List.map (⇑(Γ S.N)) (List.map (⇑mu) l)).prod)
      · congr 2; simp; congr 1; funext j; /-> j : Fin S.N  ⊢ mu (h j) * mu (Pi.mulSingle i g j) = ((fun i => mu (h i)) * Pi.mulSingle i (mu g)) j -/ by_cases e : j = i <;> simp [e]
  simpa [Cmp.w, ← Pi.one_def, ← PiTensorProduct.one_def] using this l.reverse 1
lemma mom {g : T → ℝ} (hg : Continuous g) (h0 : ∫ x, g x = 0) (M J : ℕ → ℝ) (hM : ∀ n, M n = ∫ X, (∑ i, g (X i)) ^ n ∂S.μ)
    (hJ : ∀ n, J n = ∫ d, ‖S.Pk d‖ ^ 2 * ∫ y, (g y - g (y - d)) ^ n) :
    M 2 = J 2 / 2 ∧ M 4 ≤ J 4 / 2 + 3 * M 2 ^ 2 ∧ M 6 ≤ (J 6 / 2) + 15 * M 2 * M 4 - 30 * M 2 ^ 3 + 10 * M 3 ^ 2 := by
  let c : CT := ⟨fun x => g x, by fun_prop⟩
  let m (n : ℕ) := S.C.p (mu c ^ n)
  have hm (n a b) : m n a b = ip (𝐞 (S.k a)) fun x => (g x : ℂ) ^ n * 𝐞 (S.k b) x := by simp only [m, ← map_pow]; /-> ⊢ S.C.p (mu (c ^ n)) a b = ip (𝐞 (S.k a)) fun x => ↑(g x) ^ n * 𝐞 (S.k b) x -/ rfl
  let R (a a' : Module.End ℂ CT) := ∀ f h : CT, ip f (a' h) = ip (a f) h
  have k {a a'} (h : R a a') (b i j) : S.C.p (a' * b) i j = ip (a (eC (S.k i))) (b (eC (S.k j))) := h (eC _) _
  have H := S.C.mom (mu c) m (fun _ => rfl) (by simp [Matrix.trace, hm, ip, mul_left_comm (conj _), e_one, ← int_cx, h0]) R
    (fun f h => by simp [ip, mu, c, mul_assoc, mul_left_comm]) (fun f h => by
      --> f h : CT  ⊢ ip ⇑f ⇑(S.C.P h) = ip ⇑(S.C.P f) ⇑h
      have this (f h : CT) : ip f (S.C.P h) = ∑ a, ip (𝐞 (S.k a)) h * ip f (𝐞 (S.k a)) := by
        rw [show ⇑(S.C.P h) = fun x => ∑ a, ip (𝐞 (S.k a)) h * 𝐞 (S.k a) x by ext; simp [C, PP, co, eC]]; /-> ⊢ (ip ⇑f fun x => ∑ a, ip (𝐞 (S.k a)) ⇑h * 𝐞 (S.k a) x) = ∑ a, ip (𝐞 (S.k a)) ⇑h * ip (⇑f) (𝐞 (S.k a)) -/ ipl []
      rw [← ip_conj h, this, this]; /-> ⊢ ∑ a, ip (𝐞 (S.k a)) ⇑h * ip (⇑f) (𝐞 (S.k a)) = (starRingEnd ℂ) (∑ a, ip (𝐞 (S.k a)) ⇑f * ip (⇑h) (𝐞 (S.k a))) -/ simp [ip_conj, mul_comm])
    (fun p q f h => (q _ _).trans (p _ _))
    (fun {a a' b b'} p q f h => by il [ip, LinearMap.sub_apply, ContinuousMap.sub_apply, map_sub, mul_sub, sub_mul]; /-> a a' b b' : Module.End ℂ CT;  p : R a a';  q : R b b';  f h : CT  ⊢ (∫ (x : T), (starRingEnd ℂ) (f x) * (a' h) x) - ∫ (x : T), (starRingEnd ℂ) (f x) * (b' h) x = (∫ (x : T), (starRingEnd ℂ) ((a f) x) * h x) - ∫ (x : T), (starRingEnd ℂ) ((b f) x) * h x -/ exact congrArg₂ _ (p f h) (q f h))
    (fun {a a'} p f h => by il [ip, LinearMap.add_apply, ContinuousMap.add_apply, map_add, mul_add, add_mul]; /-> a a' : Module.End ℂ CT;  p : R a a';  f h : CT  ⊢ (∫ (x : T), (starRingEnd ℂ) (f x) * (a' h) x) + ∫ (x : T), (starRingEnd ℂ) (f x) * (a' h) x = (∫ (x : T), (starRingEnd ℂ) ((a f) x) * h x) + ∫ (x : T), (starRingEnd ℂ) ((a f) x) * h x -/ exact congrArg₂ _ (p f h) (p f h))
    (fun p => sum_nonneg fun i _ => by rw [Matrix.diag, k p, ip_self]; /-> a✝ a'✝ : Module.End ℂ CT;  p : R a✝ a'✝;  i : Fin S.N;  x✝ : i ∈ univ  ⊢ 0 ≤ ↑(∫ (x : T), ‖(a✝ (eC (S.k i))) x‖ ^ 2) -/ exact Complex.zero_le_real.2 (by positivity))
    (fun {a a' b b'} p q => by
      --> a a' b b' : Module.End ℂ CT;  p : R a a';  q : R b b'
      --> ⊢ 0 ≤ (S.C.p (a' * a) * S.C.p (b' * b) + S.C.p (b' * b) * S.C.p (a' * a) - S.C.p (a' * b) * S.C.p (a' * b) - S.C.p (b' * a) * S.C.p (b' * a)).trace
      have this (u v : Fin S.N → CT) : 0 ≤ ∫ y, ∫ x, ∑ i, ∑ j, (conj (u i x) * u j x * (conj (v j y) * v i y) + conj (v i x) * v j x * (conj (u j y) * u i y) -
          conj (u i x) * v j x * (conj (u j y) * v i y) - conj (v i x) * u j x * (conj (v j y) * u i y)) := by
        refine (Complex.zero_le_real.2 (by positivity : 0 ≤ ∫ y, ∫ x, ‖∑ i, (u i x * conj (v i y) - v i x * conj (u i y))‖ ^ 2)).trans_eq ?_
        --> ⊢ ↑(∫ (y : T) (x : T), ‖∑ i, ((u i) x * (starRingEnd ℂ) ((v i) y) - (v i) x * (starRingEnd ℂ) ((u i) y))‖ ^ 2) = …
        simp only [int_cx, nsq_cx, map_sum, sum_mul_sum]; congr! 6; simp; /-> x✝³ x✝² : T;  x✝¹ : Fin S.N;  a✝¹ : x✝¹ ∈ univ;  x✝ : Fin S.N;  a✝ : x✝ ∈ univ  ⊢ (long) -/ ring
      have := this (fun i => a (eC (S.k i))) fun i => b (eC (S.k i))
      il [] at this
      simpa only [Matrix.trace, Matrix.diag, Matrix.sub_apply, Matrix.add_apply, Matrix.mul_apply, k p, k q, ip, sum_add_distrib, sum_sub_distrib] using this)
  --> H : S.C.w [mu c, mu c] = Cmp.K2 m ∧ S.C.w [mu c, mu c, mu c, mu c] ≤ Cmp.M4 m + 3 * Cmp.K2 m ^ 2 ∧ S.C.w [mu c, mu c, mu c, mu c, mu c, mu c] ≤ Cmp.M6 m + 15 * Cmp.K2 m * S.C.w [mu c, mu c, mu c, mu c] - 30 * Cmp.K2 m ^ 3 + 10 * S.C.w [mu c, mu c, mu c] ^ 2
  have e1 (n) : S.C.w (.replicate n (mu c)) = M n := by
    rw [← List.map_replicate, ← w_eq, hM, int_cx]; /-> ⊢ ∫ (X : TN S.N), (List.map (fun g => ∑ i, g (X i)) (List.replicate n c)).prod ∂S.μ = ∫ (x : TN S.N), ↑((∑ i, g (x i)) ^ n) ∂S.μ -/ simp [c]
  have e2 (n) : (J n : ℂ) = ∑ j ∈ range (n + 1), (-1) ^ (j + n) * n.choose j * (m (n - j) * m j).trace := by
    have this (i j) : (m i * m j).trace = ∫ d, (‖S.Pk d‖ ^ 2 : ℝ) * ∫ y, (g y : ℂ) ^ j * g (y - d) ^ i := by
      simp only [Matrix.trace, Matrix.diag, Matrix.mul_apply, hm]
      --> ⊢ (∑ i_1, ∑ x, (ip (𝐞 (S.k i_1)) fun x_1 => ↑(g x_1) ^ i * 𝐞 (S.k x) x_1) * ip (𝐞 (S.k x)) fun x => ↑(g x) ^ j * 𝐞 (S.k i_1) x) = …
      rw [tr_ker (by fun_prop) (by fun_prop) (by fun_prop)]
      --> ⊢ ∫ (d : T) (y : T), ↑(‖∑ a, 𝐞 (S.k a) y * (starRingEnd ℂ) (𝐞 (S.k a) (y - d))‖ ^ 2) * (↑(g y) ^ j * ↑(g (y - d)) ^ i) = …
      simp only [← e_sub', sub_sub_cancel, integral_const_mul, Pk, P, sum_map]
    trans ∫ d, ∫ y, ∑ j ∈ range (n + 1), (-1) ^ (j + n) * n.choose j * ((‖S.Pk d‖ ^ 2 : ℝ) * ((g y : ℂ) ^ j * g (y - d) ^ (n - j)))
    --> ⊢ ↑(J n) = ∫ (d : T) (y : T), ∑ j ∈ range (n + 1), (-1) ^ (j + n) * ↑(n.choose j) * (↑(‖S.Pk d‖ ^ 2) * (↑(g y) ^ j * ↑(g (y - d)) ^ (n - j)))
    · simp only [hJ, ← integral_const_mul, int_cx, sub_pow, mul_sum]; push_cast; congr! 5; /-> x✝² x✝¹ : T;  a✝ : x✝ ∈ range (n + 1)  ⊢ ↑‖S.Pk x✝²‖ ^ 2 * ((-1) ^ (x✝ + n) * ↑(g x✝¹) ^ x✝ * ↑(g (x✝¹ - x✝²)) ^ (n - x✝) * ↑(n.choose x✝)) = (-1) ^ (x✝ + n) * ↑(n.choose x✝) * (↑‖S.Pk x✝²‖ ^ 2 * (↑(g x✝¹) ^ x✝ * ↑(g (x✝¹ - x✝²)) ^ (n - x✝))) -/ ring
    --> ⊢ ∫ (d : T) (y : T), ∑ j ∈ range (n + 1), (-1) ^ (j + n) * ↑(n.choose j) * (↑(‖S.Pk d‖ ^ 2) * (↑(g y) ^ j * ↑(g (y - d)) ^ (n - j))) = …
    · il [this]
  have m0 : m 0 = 1 := S.C.one
  have e3 : Cmp.K2 m = J 2 / 2 ∧ Cmp.M4 m = J 4 / 2 ∧ Cmp.M6 m = J 6 / 2 := by
    refine ⟨?_, ?_, ?_⟩ <;> simp [e2, sum_range_succ, Nat.choose, cyc m, m0, Cmp.K2, Cmp.M4, Cmp.M6] <;> ring
  obtain ⟨a, b, d⟩ := H
  --> a : S.C.w [mu c, mu c] = Cmp.K2 m;  b : S.C.w [mu c, mu c, mu c, mu c] ≤ Cmp.M4 m + 3 * Cmp.K2 m ^ 2
  --> d : S.C.w [mu c, mu c, mu c, mu c, mu c, mu c] ≤ Cmp.M6 m + 15 * Cmp.K2 m * S.C.w [mu c, mu c, mu c, mu c] - 30 * Cmp.K2 m ^ 3 + 10 * S.C.w [mu c, mu c, mu c] ^ 2
  rw [← a] at b d
  --> b : S.C.w [mu c, mu c, mu c, mu c] ≤ Cmp.M4 m + 3 * S.C.w [mu c, mu c] ^ 2
  --> d : … ≤ Cmp.M6 m + 15 * S.C.w [mu c, mu c] * S.C.w [mu c, mu c, mu c, mu c] - 30 * S.C.w [mu c, mu c] ^ 3 + 10 * S.C.w [mu c, mu c, mu c] ^ 2
  have := And.intro (And.intro (e1 2) (e1 3)) (And.intro (e1 4) (e1 6))
  --> this : (S.C.w (List.replicate 2 (mu c)) = ↑(M 2) ∧ S.C.w (List.replicate 3 (mu c)) = ↑(M 3)) ∧ S.C.w (List.replicate 4 (mu c)) = ↑(M 4) ∧ S.C.w (List.replicate 6 (mu c)) = ↑(M 6)
  simp only [List.replicate] at this
  --> this : (S.C.w [mu c, mu c] = ↑(M 2) ∧ S.C.w [mu c, mu c, mu c] = ↑(M 3)) ∧ S.C.w [mu c, mu c, mu c, mu c] = ↑(M 4) ∧ S.C.w [mu c, mu c, mu c, mu c, mu c, mu c] = ↑(M 6)
  simp only [e3, this] at a b d
  --> a : ↑(M 2) = ↑(J 2) / 2;  b : ↑(M 4) ≤ ↑(J 4) / 2 + 3 * ↑(M 2) ^ 2
  --> d : ↑(M 6) ≤ ↑(J 6) / 2 + 15 * ↑(M 2) * ↑(M 4) - 30 * ↑(M 2) ^ 3 + 10 * ↑(M 3) ^ 2
  exact ⟨mod_cast a, Complex.real_le_real.1 (by push_cast; exact b), Complex.real_le_real.1 (by push_cast; /-> ⊢ ↑(M 6) ≤ ↑(J 6) / 2 + 15 * ↑(M 2) * ↑(M 4) - 30 * ↑(M 2) ^ 3 + 10 * ↑(M 3) ^ 2 -/ exact d)⟩
end Sea
end J
end

-- U3
noncomputable section
namespace J
open MeasureTheory Finset Function Filter Topology
open scoped Real ComplexConjugate
lemma mvt {f f' : ℝ → ℂ} {B B' : ℝ → ℝ} (hf : ∀ x, HasDerivAt f (f' x) x) (hB : ∀ x, HasDerivAt B (B' x) x) {a b} (l : a ≤ b)
    (h : ∀ x, a ≤ x → ‖f' x‖ ≤ B' x) : ‖f b - f a‖ ≤ B b - B a :=
  image_norm_le_of_norm_deriv_right_le_deriv_boundary (fun x _ => ((hf x).sub_const (f a)).continuousAt.continuousWithinAt)
    (fun x _ => ((hf x).sub_const (f a)).hasDerivWithinAt) (by simp) (fun x => (hB x).sub_const (B a)) (fun x k => h x k.1) ⟨l, le_rfl⟩
def G0 (t : ℝ) : ℂ := Complex.exp (t * Complex.I)
def G3 (t : ℝ) : ℂ := G0 t - 1 - t * Complex.I + (t ^ 2 / 2 : ℝ)
@[fun_prop] lemma G0_c : Continuous G0 := by unfold G0; fun_prop
@[fun_prop] lemma G3_c : Continuous G3 := by unfold G3; fun_prop
@[simp] lemma G0_n (t) : ‖G0 t‖ = 1 := Complex.norm_exp_ofReal_mul_I _
lemma dI (t : ℝ) : HasDerivAt (fun t : ℝ => t * Complex.I) Complex.I t := by simpa using (hasDerivAt_id t).ofReal_comp.mul_const Complex.I
lemma G0_d (t) : HasDerivAt G0 (G0 t * Complex.I) t := (dI t).cexp
lemma G3_lip (a b) : ‖G3 b - G3 a‖ ≤ |b ^ 3 / 6 - a ^ 3 / 6| := by
  wlog l : a ≤ b
  --> this : ∀ (a b : ℝ), a ≤ b → ‖G3 b - G3 a‖ ≤ |b ^ 3 / 6 - a ^ 3 / 6|;  l : ¬a ≤ b
  · rw [norm_sub_rev, abs_sub_comm]; /-> ⊢ ‖G3 a - G3 b‖ ≤ |a ^ 3 / 6 - b ^ 3 / 6| -/ exact this _ _ (by linarith)
  --> l : a ≤ b
  have d2 (t : ℝ) : HasDerivAt (· ^ 2 / 2) t t := by simpa using (hasDerivAt_pow 2 t).div_const 2
  have h (t : ℝ) (l : 0 ≤ t) : ‖G0 t - 1 - t * Complex.I‖ ≤ t ^ 2 / 2 := by
    simpa [G0] using mvt (fun t => ((G0_d t).sub_const 1).fun_sub (dI t)) d2 l fun x h => by
      --> x : ℝ;  h : 0 ≤ x  ⊢ ‖G0 x * Complex.I - Complex.I‖ ≤ x
      rw [← sub_one_mul]; /-> ⊢ ‖(G0 x - 1) * Complex.I‖ ≤ x -/ simpa [G0, mul_comm, abs_of_nonneg h] using Real.norm_exp_I_mul_ofReal_sub_one_le (x := x)
  refine (mvt (f := G3) (f' := fun t => (G0 t - 1 - t * Complex.I) * Complex.I) (fun t => ((((G0_d t).sub_const 1).sub (dI t)).add (d2 t).ofReal_comp).congr_deriv
    (by simp [sub_mul, mul_assoc])) (fun t => (hasDerivAt_pow 3 t).div_const 6) l fun t _ => ?_).trans (le_abs_self _)
  --> t : ℝ;  x✝ : a ≤ t  ⊢ ‖(G0 t - 1 - ↑t * Complex.I) * Complex.I‖ ≤ ↑3 * t ^ (3 - 1) / 6
  rcases le_total 0 t with l | l
  --> l : 0 ≤ t
  · simp; /-> ⊢ ‖G0 t - 1 - ↑t * Complex.I‖ ≤ 3 * t ^ 2 / 6 -/ linarith [h t l]
  --> l : t ≤ 0
  · have := h (-t) (by linarith)
    --> this : ‖G0 (-t) - 1 - ↑(-t) * Complex.I‖ ≤ (-t) ^ 2 / 2
    rw [← Complex.norm_conj] at this
    --> this : ‖(starRingEnd ℂ) (G0 (-t) - 1 - ↑(-t) * Complex.I)‖ ≤ (-t) ^ 2 / 2
    simp [-RCLike.norm_conj, -Complex.norm_conj, G0, ← Complex.exp_conj, ← sub_eq_add_neg] at this ⊢; /-> this : ‖Complex.exp (↑t * Complex.I) - 1 - ↑t * Complex.I‖ ≤ t ^ 2 / 2  ⊢ ‖Complex.exp (↑t * Complex.I) - 1 - ↑t * Complex.I‖ ≤ 3 * t ^ 2 / 6 -/ linarith
lemma G3_le (t) : ‖G3 t‖ ^ 2 ≤ t ^ 6 / 36 := by
  have := G3_lip 0 t
  --> this : ‖G3 t - G3 0‖ ≤ |t ^ 3 / 6 - 0 ^ 3 / 6|
  rw [show G3 0 = 0 by simp [G3, G0], sub_zero] at this
  --> this : ‖G3 t‖ ≤ |t ^ 3 / 6 - 0 ^ 3 / 6|
  grw [this, sq_abs]; /-> ⊢ (t ^ 3 / 6 - 0 ^ 3 / 6) ^ 2 ≤ t ^ 6 / 36 -/ linarith
lemma G3_df (t g) : ‖G3 t - G3 (t - g)‖ ^ 2 ≤ |g| * (0.75 * (|g| * (t ^ 4 + g ^ 4))) := by
  have : (t ^ 2 - t * g + g ^ 2 / 3) ^ 2 / 4 ≤ 0.75 * (t ^ 4 + g ^ 4) := by
    linarith [sq_nonneg (t ^ 2 - 1.5 * g ^ 2), sq_nonneg (t * (t + g)), sq_nonneg (g * (t + g)), sq_nonneg (t * g), sq_nonneg (t ^ 2), sq_nonneg (g ^ 2),
      sq_nonneg ((t + g) * (t - 0.7 * g))]
  grw [G3_lip, sq_abs]
  --> ⊢ (t ^ 3 / 6 - (t - g) ^ 3 / 6) ^ 2 ≤ |g| * (0.75 * (|g| * (t ^ 4 + g ^ 4)))
  linear_combination g ^ 2 * this - 0.75 * (t ^ 4 + g ^ 4) * sq_abs g
def EN {N} (K : Fin N → Z) (X : TN N) := ∏ i, 𝐞 (K i) (X i)
@[fun_prop] lemma EN_c {N} (K : Fin N → Z) : Continuous (EN K) := by unfold EN; /-> ⊢ Continuous fun X => ∏ i, 𝐞 (K i) (X i) -/ fun_prop
lemma parsN {N} {f : TN N → ℂ} (hf : Continuous f) : HasSum (fun K => ‖∫ X, conj (EN K X) * f X‖ ^ 2) (∫ X, ‖f X‖ ^ 2) := by
  have mp : MeasurePreserving (MeasurableEquiv.curry (Fin N) (Fin 3) UnitAddCircle) :=
    ⟨by fun_prop, by simpa only [Measure.infinitePi_eq_pi] using! Measure.infinitePi_map_curry fun (_ : Fin N) (_ : Fin 3) => (volume : Measure UnitAddCircle)⟩
  have c : Continuous fun x : UnitAddTorus (Fin N × Fin 3) => f fun i j => x (i, j) := by fun_prop
  rw [← (Equiv.curry _ _ _).hasSum_iff, ← Complex.hasSum_ofReal]
  --> ⊢ HasSum (fun x => ↑((… ∘ ⇑(Equiv.curry (Fin N) (Fin 3) ℤ)) x)) ↑(∫ (X : TN N), ‖f X‖ ^ 2)
  simp only [comp, int_cx, nsq_cx, ← mp.integral_comp']
  simpa only [UnitAddTorus.mFourier, Fintype.prod_prod_type] using! pars0 c c
lemma int_zero {α : Type} [MeasureSpace α] {t : α → α} (m : MeasurePreserving t) {f : α → ℂ} (c : ℂ) (hc : c ≠ 1) (h : ∀ x, f (t x) = c * f x) : ∫ x, f x = 0 := by
  by_cases i : Integrable f
  --> i : Integrable f volume
  · exact eq_zero_of_mul_eq_self_left hc (((HI.of i).comp m).uniq ((HI.of i).mul c) h).symm
  --> i : ¬Integrable f volume
  · exact integral_undef i
lemma ex_ne {q} (h : q ≠ 0) : ∃ a, 𝐞 q a ≠ 1 := by by_contra! k; /-> k : ∀ (a : T), 𝐞 q a = 1  ⊢ False -/ simpa [h, k] using int_e q
lemma EN_add {N} (K) (X Y : TN N) : EN K (X + Y) = EN K X * EN K Y := by simp [EN, e_add', prod_mul_distrib]
lemma EN_single {N} (K) (i : Fin N) (a) : EN K (Pi.single i a) = 𝐞 (K i) a := by rw [EN, Fintype.prod_eq_single i] <;> simp +contextual
namespace Sea
variable (S : Sea)
lemma efron {F : TN S.N → ℂ} {H : Fin S.N → TN S.N → ℂ} (cF : Continuous F) (cH : ∀ i, Continuous (H i)) {q} (hq : q ≠ 0)
    (hs : ∀ X (σ : Pm S.N), F (X ∘ σ) = F X) (hF : ∀ X a, F (X + fun _ => a) = 𝐞 q a * F X) (hH : ∀ i X a, H i (X + Pi.single i a) = H i X) :
    ∫ X, ‖F X‖ ^ 2 ∂S.μ ≤ ∑ i, ∫ X, ‖F X - H i X‖ ^ 2 ∂S.μ := by
  simp only [μ_eq, smul_eq_mul, ← mul_pow, ← norm_mul]
  --> ⊢ ∫ (X : TN S.N), ‖S.D X * F X‖ ^ 2 ≤ ∑ x, ∫ (X : TN S.N), ‖S.D X * (F X - H x X)‖ ^ 2
  refine hasSum_le (fun K => ?_) (parsN (by fun_prop)) (hasSum_sum fun i _ => parsN (by fun_prop))
  --> K : Fin S.N → Z
  --> ⊢ ‖∫ (X : TN S.N), (starRingEnd ℂ) (EN K X) * (S.D X * F X)‖ ^ 2 ≤ ∑ i, ‖∫ (X : TN S.N), (starRingEnd ℂ) (EN K X) * (S.D X * (F X - H i X))‖ ^ 2
  by_cases h : ∀ i, ∃ a, S.k a = K i
  --> h : ∀ (i : Fin S.N), ∃ a, S.k a = K i
  · suffices ∫ X, conj (EN K X) * (S.D X * F X) = 0 by rw [this]; simp; /-> this : ∫ (X : TN S.N), (starRingEnd ℂ) (EN K X) * (S.D X * F X) = 0  ⊢ 0 ≤ ∑ i, ‖∫ (X : TN S.N), (starRingEnd ℂ) (EN K X) * (S.D X * (F X - H i X))‖ ^ 2 -/ positivity
    choose σ hσ using h
    --> σ : Fin S.N → Fin S.N;  hσ : ∀ (i : Fin S.N), S.k (σ i) = K i
    by_cases inj : Injective σ
    --> inj : Injective σ
    · obtain ⟨a, ha⟩ := ex_ne hq
      --> a : T;  ha : 𝐞 q a ≠ 1
      refine int_zero (measurePreserving_add_right _ fun _ => a) _ ha fun X => ?_
      --> X : TN S.N
      --> ⊢ (starRingEnd ℂ) (EN K (X + fun x => a)) * (S.D (X + fun x => a) * F (X + fun x => a)) = 𝐞 q a * ((starRingEnd ℂ) (EN K X) * (S.D X * F X))
      have : conj (EN K fun _ => a) * ∏ b, 𝐞 (S.k b) a = 1 := by
        rw [← inj.bijective_of_finite.prod_comp]; /-> ⊢ (starRingEnd ℂ) (EN K fun x => a) * ∏ i, 𝐞 (S.k (σ i)) a = 1 -/ simp [EN, hσ, ← prod_mul_distrib, e_one]
      --> this : (starRingEnd ℂ) (EN K fun x => a) * ∏ b, 𝐞 (S.k b) a = 1
      rw [EN_add, hF, D_shift, map_mul]; /-> ⊢ (starRingEnd ℂ) (EN K X) * (starRingEnd ℂ) (EN K fun x => a) * ((∏ b, 𝐞 (S.k b) a) * S.D X * (𝐞 q a * F X)) = … -/ linear_combination 𝐞 q a * conj (EN K X) * S.D X * F X * this
    --> inj : ¬Injective σ
    · obtain ⟨i, j, e, ne⟩ := not_injective_iff.1 inj
      --> i j : Fin S.N;  e : σ i = σ j;  ne : i ≠ j
      refine int_zero (t := (· ∘ Equiv.swap i j)) (volume_measurePreserving_piCongrLeft (fun _ => T) (Equiv.swap i j)).symm (-1) (by norm_num) fun X => ?_
      --> X : Fin S.N → T
      --> ⊢ (starRingEnd ℂ) (EN K (X ∘ ⇑(Equiv.swap i j))) * (S.D (X ∘ ⇑(Equiv.swap i j)) * F (X ∘ ⇑(Equiv.swap i j))) = -1 * ((starRingEnd ℂ) (EN K X) * (S.D X * F X))
      have : EN K (X ∘ Equiv.swap i j) = EN K X := Fintype.prod_equiv (Equiv.swap i j) _ _ fun l => by simp only [← hσ, Equiv.apply_swap_eq_self e, comp]
      simp [this, hs, D, SD_anti _ _ ne]
  --> h : ¬∀ (i : Fin S.N), ∃ a, S.k a = K i
  obtain ⟨i, hi⟩ := not_forall.1 h
  --> i : Fin S.N;  hi : ¬∃ a, S.k a = K i
  refine le_trans ?_ (single_le_sum (fun _ _ => sq_nonneg _) (mem_univ i))
  --> ⊢ ‖∫ (X : TN S.N), (starRingEnd ℂ) (EN K X) * (S.D X * F X)‖ ^ 2 ≤ ‖∫ (X : TN S.N), (starRingEnd ℂ) (EN K X) * (S.D X * (F X - H i X))‖ ^ 2
  have z (σ : Pm S.N) : ∫ X, conj (EN K X) * (EN (S.k ∘ σ) X * H i X) = 0 := by
    obtain ⟨a, ha⟩ := ex_ne (sub_ne_zero.2 (not_exists.1 hi (σ i)))
    --> a : T;  ha : 𝐞 (S.k (σ i) - K i) a ≠ 1
    refine int_zero (measurePreserving_add_right _ (Pi.single i a)) _ ha fun X => ?_
    --> X : Fin S.N → T
    --> ⊢ (starRingEnd ℂ) (EN K (X + Pi.single i a)) * (EN (⇑S.k ∘ ⇑σ) (X + Pi.single i a) * H i (X + Pi.single i a)) = 𝐞 (S.k (σ i) - K i) a * ((starRingEnd ℂ) (EN K X) * (EN (⇑S.k ∘ ⇑σ) X * H i X))
    simp only [EN_add, EN_single, hH, e_sub, map_mul, comp]; /-> ⊢ (starRingEnd ℂ) (EN K X) * (starRingEnd ℂ) (𝐞 (K i) a) * (EN (⇑S.k ∘ ⇑σ) X * 𝐞 (S.k (σ i)) a * H i X) = 𝐞 (S.k (σ i)) a * (starRingEnd ℂ) (𝐞 (K i) a) * … -/ ring
  have : ∫ X, conj (EN K X) * (S.D X * H i X) = 0 := by
    trans ∫ X, ∑ σ : Pm S.N, (√S.N.factorial : ℂ)⁻¹ * (σ.sign : ℤ) * (conj (EN K X) * (EN (S.k ∘ σ) X * H i X))
    --> ⊢ … = ∫ (X : TN S.N), ∑ σ, (↑√↑S.N.factorial)⁻¹ * ↑↑(Equiv.Perm.sign σ) * ((starRingEnd ℂ) (EN K X) * (EN (⇑S.k ∘ ⇑σ) X * H i X))
    · simp only [D, SD, SL, mul_sum, sum_mul, EN, comp]; congr! 3; /-> x✝¹ : TN S.N;  x✝ : Pm S.N;  a✝ : x✝ ∈ univ  ⊢ (starRingEnd ℂ) (∏ i, 𝐞 (K i) (x✝¹ i)) * ((↑√↑S.N.factorial)⁻¹ * (↑↑(Equiv.Perm.sign x✝) * ∏ x, 𝐞 (S.k (x✝ x)) (x✝¹ x)) * H i x✝¹) = (↑√↑S.N.factorial)⁻¹ * ↑↑(Equiv.Perm.sign x✝) * ((starRingEnd ℂ) (∏ i, 𝐞 (K i) (x✝¹ i)) * ((∏ x, 𝐞 (S.k (x✝ x)) (x✝¹ x)) * H i x✝¹)) -/ ring
    --> ⊢ ∫ (X : TN S.N), ∑ σ, (↑√↑S.N.factorial)⁻¹ * ↑↑(Equiv.Perm.sign σ) * ((starRingEnd ℂ) (EN K X) * (EN (⇑S.k ∘ ⇑σ) X * H i X)) = 0
    · il [z, mul_zero, sum_const_zero]
  il [mul_sub, this, sub_zero, le_refl]
lemma efron3 {g : T → ℝ} (hg : Continuous g) {q} (hq : q ≠ 0) : ∫ X, ‖ip (𝐞 q) fun y => G3 (∑ i, g (y - X i))‖ ^ 2 ∂S.μ ≤
    (∫ y, |g y|) * (0.75 * ∫ y, ∫ X, ∑ i, |g (y - X i)| * ((∑ i, g (y - X i)) ^ 4 + g (y - X i) ^ 4) ∂S.μ) := by
  refine (S.efron (H := fun i X => ip (𝐞 q) fun y => G3 (∑ j ∈ univ.erase i, g (y - X j))) (by unfold ip; fun_prop) (by unfold ip; fun_prop) (neg_ne_zero.2 hq)
    (fun X σ => by congr! 3 with y; exact Equiv.sum_comp σ fun i => g (y - X i)) (fun X a => ?_) fun i X a => ?_).trans ?_
  --> X : TN S.N;  a : T
  --> ⊢ (ip (𝐞 q) fun y => G3 (∑ i, g (y - (X + fun x => a) i))) = 𝐞 (-q) a * ip (𝐞 q) fun y => G3 (∑ i, g (y - X i))
  · rw [e_neg, ← e_neg', ← ip_shift]; congr! 5; simp; /-> x✝ : Fin S.N;  a✝ : x✝ ∈ univ  ⊢ x✝¹ - (X x✝ + a) = x✝¹ + -a - X x✝ -/ abel
  --> i : Fin S.N;  X : TN S.N;  a : T
  --> ⊢ (ip (𝐞 q) fun y => G3 (∑ j ∈ univ.erase i, g (y - (X + Pi.single i a) j))) = ip (𝐞 q) fun y => G3 (∑ j ∈ univ.erase i, g (y - X j))
  · congr! 6 with y j hj; /-> y : T;  j : Fin S.N;  hj : j ∈ univ.erase i  ⊢ (X + Pi.single i a) j = X j -/ simp [ne_of_mem_erase hj]
  --> ⊢ ∑ i, ∫ (X : TN S.N), ‖(ip (𝐞 q) fun y => G3 (∑ i, g (y - X i))) - ip (𝐞 q) fun y => G3 (∑ j ∈ univ.erase i, g (y - X j))‖ ^ 2 ∂S.μ ≤ …
  rw [ci_swap (by fun_prop)]
  --> ⊢ … ≤ (∫ (y : T), |g y|) * (0.75 * ∫ (y : TN S.N), ∫ (x : T), ∑ i, |g (x - y i)| * ((∑ i, g (x - y i)) ^ 4 + g (x - y i) ^ 4) ∂S.μ)
  trans ∑ i, ∫ X, (∫ y, |g y|) * (∫ y, 0.75 * (|g (y - X i)| * ((∑ i, g (y - X i)) ^ 4 + g (y - X i) ^ 4))) ∂S.μ
  swap; /-> ⊢ ∑ i, ∫ (X : TN S.N), (∫ (y : T), |g y|) * ∫ (y : T), 0.75 * (|g (y - X i)| * ((∑ i, g (y - X i)) ^ 4 + g (y - X i) ^ 4)) ∂S.μ ≤ … -/ il [mul_sum, le_refl]
  --> ⊢ … ≤ ∑ i, ∫ (X : TN S.N), (∫ (y : T), |g y|) * ∫ (y : T), 0.75 * (|g (y - X i)| * ((∑ i, g (y - X i)) ^ 4 + g (y - X i) ^ 4)) ∂S.μ
  refine sum_le_sum fun i _ => ci_le (fun X => ?_) (by unfold ip; /-> i : Fin S.N;  x✝ : i ∈ univ  ⊢ Continuous fun X => ‖(∫ (x : T), (starRingEnd ℂ) (𝐞 q x) * (fun y => G3 (∑ i, g (y - X i))) x) - ∫ (x : T), (starRingEnd ℂ) (𝐞 q x) * (fun y => …) x‖ ^ 2 -/ fun_prop)
  --> i : Fin S.N;  x✝ : i ∈ univ;  X : TN S.N
  --> ⊢ ‖(ip (𝐞 q) fun y => G3 (∑ i, g (y - X i))) - ip (𝐞 q) fun y => G3 (∑ j ∈ univ.erase i, g (y - X j))‖ ^ 2 ≤ (∫ (y : T), |g y|) * ∫ (y : T), 0.75 * (|g (y - X i)| * ((∑ i, g (y - X i)) ^ 4 + g (y - X i) ^ 4))
  rw [← ip_sub (e_c q) (by fun_prop) (by fun_prop), ip, ← integral_sub_right_eq_self (|g ·|) (X i)]
  --> ⊢ ‖∫ (x : T), (starRingEnd ℂ) (𝐞 q x) * (G3 (∑ i, g (x - X i)) - G3 (∑ j ∈ univ.erase i, g (x - X j)))‖ ^ 2 ≤ (∫ (x : T), |g (x - X i)| ∂volume) * …
  grw [norm_integral_le_integral_norm]
  --> ⊢ (∫ (a : T), ‖(starRingEnd ℂ) (𝐞 q a) * (G3 (∑ i, g (a - X i)) - G3 (∑ j ∈ univ.erase i, g (a - X j)))‖) ^ 2 ≤ …
  exact ci_cs fun y => ⟨by positivity, by positivity, by simpa using G3_df _ _⟩
def R (q : Z) (X : TN S.N) : ℂ := if q = 0 then 0 else ∑ i, 𝐞 q (X i)
@[fun_prop] lemma R_c (q) : Continuous (S.R q) := cont_if _ (by fun_prop) (by fun_prop)
lemma R_neg (q X) : S.R (-q) X = conj (S.R q X) := by by_cases h : q = 0 <;> simp [R, e_neg, h]
@[simp] lemma R_zero (X) : S.R 0 X = 0 := if_pos rfl
lemma R_w (l : List Z) (h : ∀ q ∈ l, q ≠ 0) : ∫ X, (l.map (S.R · X)).prod ∂S.μ = S.C.w (l.map fun q => mu (eC q)) := by
  refine .trans ?_ ((S.w_eq (l.map eC)).trans (by simp [comp_def]))
  --> ⊢ … = ∫ (X : TN S.N), (List.map (fun g => ∑ i, g (X i)) (List.map eC l)).prod ∂S.μ
  simp only [List.map_map]; congr! 3
  --> x✝ : TN S.N  ⊢ List.map (fun x => S.R x x✝) l = List.map ((fun g => ∑ i, g (x✝ i)) ∘ eC) l
  exact List.map_congr_left fun q k => if_neg (h q k)
lemma CP_e (k) : S.C.P (eC k) = (S.n k : ℂ) • eC k := S.PP_e k
lemma tr_e {q} (h : q ≠ 0) : (S.C.p (mu (eC q))).trace = 0 := by simp [tr_eq, mu_e, co_e, h]
macro "wev" : tactic => `(tactic| (simp only [tr_eq]; simp only [Cmp.cr, LinearMap.sub_apply, Module.End.mul_apply, map_sub, map_smul, mu_e, CP_e, co_e, smul_eq_mul, add_assoc (G := Z), left_eq_add (M := Z)]))
macro "wun" "[" h:Lean.Parser.Tactic.simpLemma,* "]" : tactic => `(tactic| simp only [List.map, Cmp.w_cons, Cmp.w_nil, Cmp.mv, List.nil_append, List.cons_append, zero_mul, mul_zero, add_zero, zero_add, mul_one, $h,*])
lemma n_mem {k} (h : k ∈ S.P) : S.n k = 1 := if_pos h
lemma tr2 (p q) : (S.C.p (mu (eC p) * S.C.cr (mu (eC q)) - S.C.cr (mu (eC q)) * mu (eC p))).trace = (if q + p = 0 then S.s q else 0 : ℝ) := by
  wev; simp only [add_comm p q]; split_ifs with h
  --> h : q + p = 0
  --> ⊢ ∑ x ∈ S.P, (↑(S.n x) * 1 - ↑(S.n x) * (↑(S.n (x + q)) * 1) - (↑(S.n (x + p)) * 1 - ↑(S.n (x + p)) * (↑(S.n (x + (q + p))) * 1))) = ↑(S.s q)
  · simp only [s, h, add_zero]; push_cast; /-> ⊢ ∑ x ∈ S.P, (… - (↑(S.n (x + p)) * 1 - ↑(S.n (x + p)) * (↑(S.n x) * 1))) = ∑ x ∈ S.P, (1 - ↑(S.n (x + q))) -/ exact sum_congr rfl fun k hk => by simp [S.n_mem hk]
  --> h : ¬q + p = 0
  --> ⊢ ∑ x ∈ S.P, (↑(S.n x) * 0 - ↑(S.n x) * (↑(S.n (x + q)) * 0) - (↑(S.n (x + p)) * 0 - ↑(S.n (x + p)) * (↑(S.n (x + (q + p))) * 0))) = ↑0
  · simp
lemma R2 (q) : ∫ X, S.R q X * conj (S.R q X) ∂S.μ = S.s q := by
  by_cases h : q = 0; /-> h : q = 0 -/ simp [h]
  --> h : ¬q = 0
  refine .trans (by simp [R_neg]) ((S.R_w [q, -q] (by simp [h])).trans ?_)
  --> ⊢ S.C.w (List.map (fun q => mu (eC q)) [q, -q]) = ↑(S.s q)
  wun [S.tr_e h, tr2]; /-> ⊢ ↑(if q + -q = 0 then S.s q else 0) = ↑(S.s q) -/ simp
lemma R2' (q) : ∫ X, ‖S.R q X‖ ^ 2 ∂S.μ = S.s q := Complex.ofReal_injective (by simp only [int_cx, nsq_cx, ← R2, mul_comm])
lemma S3_0 {p q} (h : p = 0 ∨ q - p = 0 ∨ q = 0) : S.S3 p q = 0 := sum_eq_zero fun k hk => by
  --> ⊢ (1 - S.n (k + q)) * (1 - S.n (k + p) - S.n (k + (q - p))) = 0
  rw [sub_eq_zero] at h
  --> h : p = 0 ∨ q = p ∨ q = 0
  rcases h with h | h | h <;> simp [h, S.n_mem hk] <;> grind [S.n01 (k + q)]
lemma n_pow (k) (j : ℕ) (h : j ≠ 0) : (S.n k : ℂ) ^ j = S.n k := by rcases S.n01 k with e | e <;> simp [h, e]
structure WS (A : Module.End ℂ CT) (q : Z) (a : Z → ℂ) : Prop where
  e : ∀ k, A (eC k) = a k • eC (k + q)
lemma WS.cr {A q a} (h : WS A q a) : WS (S.C.cr A) q fun k => S.n k * (1 - S.n (k + q)) * a k := ⟨fun k => by
  --> ⊢ (S.C.cr A) (eC k) = (↑(S.n k) * (1 - ↑(S.n (k + q))) * a k) • eC (k + q)
  simp only [Cmp.cr, LinearMap.sub_apply, Module.End.mul_apply, CP_e, map_smul, h.e]; ext; simp; /-> a✝ : T  ⊢ ↑(S.n k) * (a k * (eC (k + q)) a✝) - ↑(S.n k) * (a k * (↑(S.n (k + q)) * (eC (k + q)) a✝)) = ↑(S.n k) * (1 - ↑(S.n (k + q))) * a k * (eC (k + q)) a✝ -/ ring⟩
lemma WS.cm {A q a B p b} (h : WS A q a) (g : WS B p b) : WS (A * B - B * A) (q + p) fun k => a (k + p) * b k - b (k + q) * a k := ⟨fun k => by
  --> ⊢ (A * B - B * A) (eC k) = (a (k + p) * b k - b (k + q) * a k) • eC (k + (q + p))
  simp only [LinearMap.sub_apply, Module.End.mul_apply, g.e, map_smul, h.e, add_assoc, add_comm p q]; ext; simp; /-> a✝ : T  ⊢ b k * (a (k + p) * (eC (k + (q + p))) a✝) - a k * (b (k + q) * (eC (k + (q + p))) a✝) = (a (k + p) * b k - b (k + q) * a k) * (eC (k + (q + p))) a✝ -/ ring⟩
lemma WS.tr {A q a} (h : WS A q a) (e : q = 0) : (S.C.p A).trace = ∑ k ∈ S.P, a k := by simp [tr_eq, h.e, e, co_e]
lemma R3 (p q) : ∫ X, conj (S.R q X) * (S.R p X * S.R (q - p) X) ∂S.μ = S.S3 p q := by
  by_cases! h : p = 0 ∨ q - p = 0 ∨ q = 0
  --> h : p = 0 ∨ q - p = 0 ∨ q = 0
  · rw [S.S3_0 h]; /-> ⊢ ∫ (X : TN S.N), (starRingEnd ℂ) (S.R q X) * (S.R p X * S.R (q - p) X) ∂S.μ = ↑0 -/ rcases h with h | h | h <;> simp [h]
  --> h : p ≠ 0 ∧ q - p ≠ 0 ∧ q ≠ 0
  refine .trans (by simp [R_neg, mul_comm, mul_left_comm]) ((S.R_w [p, q - p, -q] (by simp [h])).trans ?_)
  --> ⊢ S.C.w (List.map (fun q => mu (eC q)) [p, q - p, -q]) = ↑(S.S3 p q)
  wun [S.tr_e h.1, S.tr_e h.2.1, S.tr_e (neg_ne_zero.2 h.2.2), tr2, add_sub_cancel, h.2.2, if_false, Complex.ofReal_zero]; wev
  unfold S3; push_cast; simp only [← sum_add_distrib]; refine sum_congr rfl fun k hk => ?_
  --> k : Z;  hk : k ∈ S.P  ⊢ (long)
  ring_nf; simp [S.n_mem hk, n_pow]; ring
def xx (p a b : Z) := ∑ k ∈ S.P, (1 - S.n (k + p)) * (1 - S.n (k + a)) * S.n (k + p - b)
lemma R4 {q p a} (hq : q ≠ 0) (h : p ≠ 0 ∧ q - p ≠ 0 ∧ a ≠ 0 ∧ q - a ≠ 0) : ∫ X, conj (S.R a X * S.R (q - a) X) * (S.R p X * S.R (q - p) X) ∂S.μ =
    (((if a = p then S.s p * S.s (q - p) else 0) + (if a = q - p then S.s p * S.s (q - p) else 0)) +
    ((∑ k ∈ S.P, (1 - S.n (k + q)) * (1 - S.n (k + p) - S.n (k + (q - p))) * (1 - S.n (k + a) - S.n (k + (q - a)))) - S.xx p (q - a) a - S.xx (q - p) (q - a) a) : ℝ) := by
  have a1 := neg_ne_zero.2 h.2.2.1
  --> a1 : -a ≠ 0
  have a2 := neg_ne_zero.2 h.2.2.2
  --> a2 : -(q - a) ≠ 0
  refine .trans (by simp [-neg_sub, R_neg, mul_comm, mul_left_comm, mul_assoc]) ((S.R_w [p, q - p, -a, -(q - a)] (by simp [-neg_sub, h])).trans ?_)
  --> ⊢ S.C.w (List.map (fun q => mu (eC q)) [p, q - p, -a, -(q - a)]) = …
  wun [S.tr_e h.1, S.tr_e h.2.1, S.tr_e a1, S.tr_e a2, tr2, add_sub_cancel, hq, if_false, Complex.ofReal_zero]
  simp only [← sub_eq_add_neg, sub_eq_zero, sub_right_inj, eq_comm (b := a), show p = q - a ↔ a = q - p by rw [eq_sub_iff_add_eq, eq_sub_iff_add_eq']]
  simp only [← Complex.ofReal_mul, ite_zero_mul_ite_zero, and_self, mul_comm (S.s (q - p))]
  have aux (a : ℂ) (p) [Decidable p] (x : ℝ) : a + (if p then x else 0 : ℝ) = (if p then x else 0 : ℝ) + a := add_comm ..
  rw [Complex.ofReal_add, Complex.ofReal_add]
  generalize ((if a = p then S.s p * S.s (q - p) else 0 : ℝ) : ℂ) = x
  --> x : ℂ  ⊢ (long)
  generalize ((if a = q - p then S.s p * S.s (q - p) else 0 : ℝ) : ℂ) = y
  --> y : ℂ  ⊢ (long)
  rw [← sub_eq_iff_eq_add']
  have w (q) : WS (mu (eC q)) q fun _ => 1 := ⟨by simp [mu_e]⟩
  --> w : ∀ (q : Z), WS (mu (eC q)) q fun x => 1  ⊢ (long)
  have A := w (-(q - a)); have B := w (-a); have C := w (q - p); have d := (w p).cr S; have c := C.cr S; have b := B.cr S
  --> A : WS (mu (eC (-(q - a)))) (-(q - a)) fun x => 1;  B : WS (mu (eC (-a))) (-a) fun x => 1
  --> C : WS (mu (eC (q - p))) (q - p) fun x => 1
  --> d : WS (S.C.cr (mu (eC p))) p fun k => ↑(S.n k) * (1 - ↑(S.n (k + p))) * 1
  --> c : WS (S.C.cr (mu (eC (q - p)))) (q - p) fun k => ↑(S.n k) * (1 - ↑(S.n (k + (q - p)))) * 1
  --> b : WS (S.C.cr (mu (eC (-a)))) (-a) fun k => ↑(S.n k) * (1 - ↑(S.n (k + -a))) * 1  ⊢ (long)
  rw [(A.cm ((B.cm ((C.cm d).cr S)).cr S)).tr S (by abel), ((A.cm d).cm ((B.cm c).cr S)).tr S (by abel), (A.cm (((B.cm d).cm c).cr S)).tr S (by abel),
    ((A.cm c).cm ((B.cm d).cr S)).tr S (by abel), ((A.cm ((C.cm d).cr S)).cm b).tr S (by abel), (((A.cm d).cm c).cm b).tr S (by abel)]
  simp only [← add_assoc (G := ℂ), add_right_comm _ x, add_right_comm _ y (Finset.sum _ _)]
  rw [sub_add_eq_sub_sub, add_sub_cancel_right, add_sub_cancel_right]
  have sh := S.shift a fun k => (1 - S.n (k + q)) * (1 - S.n (k + p) - S.n (k + (q - p)))
  --> sh : ∑ k ∈ S.P, S.n (k + a) * ((1 - S.n (k + q)) * (1 - S.n (k + p) - S.n (k + (q - p)))) = ∑ k ∈ S.P, S.n (k - a) * ((1 - S.n (k - a + q)) * (1 - S.n (k - a + p) - S.n (k - a + (q - p))))
  --> ⊢ (long)
  rw [← add_zero (_ - S.xx (q - p) _ _), ← sub_eq_zero.2 sh]
  unfold xx; push_cast; simp only [← sum_add_distrib, ← sum_sub_distrib]; refine sum_congr rfl fun k hk => ?_
  --> k : Z;  hk : k ∈ S.P  ⊢ (long)
  simp only [S.n_mem hk, Complex.ofReal_one]
  ring_nf; simp only [S.n_mem hk, Complex.ofReal_one, n_pow, ne_eq, OfNat.ofNat_ne_zero, not_false_eq_true]
  ring
end Sea
end J
end

-- U4
noncomputable section
namespace J
open MeasureTheory Finset Function Filter Topology
open scoped Real ComplexConjugate
def lp (δ : ℝ) (k : Z) : Space := δ • WithLp.toLp 2 fun i => (k i : ℝ)
@[simp] lemma lp_ap (δ k i) : lp δ k i = δ * k i := rfl
lemma lp_add (δ k l) : lp δ (k + l) = lp δ k + lp δ l := by ext; /-> i✝ : Fin 3  ⊢ (lp δ (k + l)).ofLp i✝ = (lp δ k + lp δ l).ofLp i✝ -/ simp [mul_add]
lemma lp_sub (δ k l) : lp δ (k - l) = lp δ k - lp δ l := by ext; /-> i✝ : Fin 3  ⊢ (lp δ (k - l)).ofLp i✝ = (lp δ k - lp δ l).ofLp i✝ -/ simp [mul_sub]
lemma lp_neg (δ k) : lp δ (-k) = -lp δ k := by ext; /-> i✝ : Fin 3  ⊢ (lp δ (-k)).ofLp i✝ = (-lp δ k).ofLp i✝ -/ simp
def t3 (a b c a' b' c' : ℝ) := max 0 (min (min a (min b c)) (min (a + b - c') (min (a + c - b') (b + c - a'))))
namespace Sea
variable (S : Sea)
def m (q k : Z) := S.n k - S.n (k + q)
def τ (p q k : Z) := S.n k - S.n (k + p) - S.n (k + (q - p)) + S.n (k + q)
def In (B : Finset Z) (p : Z) := ∀ k ∈ S.P, k - p ∈ B
lemma ex_B (U : Finset Z) : ∃ B, ∀ p ∈ U, S.In B p := ⟨image₂ (· - ·) S.P U, fun _ a _ b => mem_image₂_of_mem b a⟩
variable {S} {B : Finset Z} {p q : Z}
lemma In.sum (h : S.In B p) (f : Z → ℝ) : ∑ k ∈ B, S.n (k + p) * f k = ∑ k ∈ S.P, f (k - p) := by
  simp only [n, boole_mul, ← sum_filter]
  --> ⊢ ∑ a ∈ B with a + p ∈ S.P, f a = ∑ k ∈ S.P, f (k - p)
  exact sum_equiv (Equiv.addRight p) (fun k => by simpa using h (k + p)) (by simp)
lemma In.one (h : S.In B p) : ∑ k ∈ B, S.n (k + p) = S.N := by simpa using h.sum 1
lemma In.two (h : S.In B p) (q) : ∑ k ∈ B, S.n (k + p) * S.n (k + q) = S.N - S.s (q - p) := by
  rw [h.sum, ← ov]; congr! 2; /-> a✝ : x✝ ∈ S.P  ⊢ x✝ - p + q = x✝ + (q - p) -/ abel
macro "nb" : tactic => `(tactic| (simp only [m, τ, n, add_zero]; split_ifs <;> norm_num))
lemma lune (h0 : S.In B 0) (hq : S.In B q) : ∑ k ∈ B, S.m q k = 0 ∧ ∑ k ∈ B, S.m q k ^ 2 = 2 * S.s q := by
  constructor
  --> ⊢ ∑ k ∈ B, S.m q k = 0
  · simpa [m, hq.one, sub_eq_zero] using h0.one
  --> ⊢ ∑ k ∈ B, S.m q k ^ 2 = 2 * S.s q
  have this (k) : S.m q k ^ 2 = S.n (k + 0) + S.n (k + q) - 2 * (S.n (k + 0) * S.n (k + q)) := by nb
  simp only [this, sum_add_distrib, sum_sub_distrib, ← mul_sum, h0.one, hq.one, h0.two, sub_zero]; /-> ⊢ ↑S.N + ↑S.N - 2 * (↑S.N - S.s q) = 2 * S.s q -/ ring
lemma lune2 (h0 : S.In B 0) (hq : S.In B q) (h1 : S.In B p) (h2 : S.In B (q - p)) : ∑ k ∈ B, S.m q k * S.τ p q k = 0 ∧
    ∑ k ∈ B, S.m q k ^ 2 * S.τ p q k = 2 * S.S3 p q ∧ ∑ k ∈ B, |(1 - S.m q k ^ 2) * S.τ p q k| = 2 * (S.s p + S.s (q - p) - S.s q) := by
  have a : ∑ k ∈ B, S.m q k * S.τ p q k = 0 := by
    have this (k) : S.m q k * S.τ p q k = S.n (k + 0) - S.n (k + q) - (S.n (k + 0) - S.n (k + q)) * (S.n (k + p) + S.n (k + (q - p))) := by nb
    simp only [this, mul_add, sub_mul, sum_add_distrib, sum_sub_distrib, h0.one, hq.one, h0.two, hq.two, ← S.s_neg (p - q)]; /-> ⊢ ↑S.N - ↑S.N - (↑S.N - S.s (p - 0) - (↑S.N - S.s (-(p - q))) + (↑S.N - S.s (q - p - 0) - (↑S.N - S.s (q - p - q)))) = 0 -/ simp
  refine ⟨a, ?_, ?_⟩
  --> ⊢ ∑ k ∈ B, S.m q k ^ 2 * S.τ p q k = 2 * S.S3 p q
  · have this (k) : S.m q k ^ 2 * S.τ p q k = 2 * (S.n (k + 0) * ((1 - S.n (k + q)) * (1 - S.n (k + p) - S.n (k + (q - p))))) - S.m q k * S.τ p q k := by nb
    simp only [this, sum_sub_distrib, ← mul_sum, h0.sum, a, sub_zero, S3]
  --> ⊢ ∑ k ∈ B, |(1 - S.m q k ^ 2) * S.τ p q k| = 2 * (S.s p + S.s (q - p) - S.s q)
  · have this (k) : |(1 - S.m q k ^ 2) * S.τ p q k| = (1 - S.n (k + 0) - S.n (k + q)) * (S.n (k + p) + S.n (k + (q - p))) + 2 * (S.n (k + 0) * S.n (k + q)) := by nb
    simp only [this]; simp only [mul_add, sub_mul, one_mul, sum_add_distrib, sum_sub_distrib, ← mul_sum, h1.one, h2.one, h0.two, hq.two, ← S.s_neg (p - q)]; ring_nf; rw [s_neg]; /-> ⊢ S.s p + S.s (-p + q) * 2 + S.s p - S.s q * 2 = S.s p * 2 + S.s (-p + q) * 2 - S.s q * 2 -/ ring
variable (S)
lemma S3_le0 (p q) : |S.S3 p q| ≤ S.s q ∧ |S.S3 p q| ≤ S.s p + S.s (q - p) - S.s q := by
  refine ⟨(abs_sum_le_sum_abs _ _).trans (sum_le_sum fun _ _ => by nb), ?_⟩
  --> ⊢ |S.S3 p q| ≤ S.s p + S.s (q - p) - S.s q
  obtain ⟨B, h⟩ := S.ex_B {0, q, p, q - p}
  --> B : Finset Z;  h : ∀ p_1 ∈ {0, q, p, q - p}, S.In B p_1
  simp only [forall_mem_insert, mem_singleton, forall_eq] at h
  --> h : S.In B 0 ∧ S.In B q ∧ S.In B p ∧ S.In B (q - p)
  obtain ⟨a, b, c, d⟩ := h
  --> a : S.In B 0;  b : S.In B q;  c : S.In B p;  d : S.In B (q - p)
  obtain ⟨-, x, y⟩ := lune2 a b c d
  --> x : ∑ k ∈ B, S.m q k ^ 2 * S.τ p q k = 2 * S.S3 p q
  --> y : ∑ k ∈ B, |(1 - S.m q k ^ 2) * S.τ p q k| = 2 * (S.s p + S.s (q - p) - S.s q)
  have z : ∑ k ∈ B, S.τ p q k = 0 := by have := a.one; simp only [add_zero] at this; /-> this : ∑ x ∈ B, S.n x = ↑S.N -/ simp [τ, sum_add_distrib, b.one, c.one, d.one, this]
  simpa [sub_mul, x, z] using (abs_sum_le_sum_abs _ _).trans_eq y
def tt (p q : Z) := t3 (S.s p) (S.s (q - p)) (S.s q) (S.s p) (S.s (q - p)) (S.s q)
lemma S3_sym (p q) : S.S3 (q - p) q = S.S3 p q := by simp [S3, sub_right_comm]
lemma S3_le (p q) : |S.S3 p q| ≤ S.tt p q := by
  have e (p) : S.S3 q p = S.S3 p q := Complex.ofReal_injective (by
    --> ⊢ ↑(S.S3 q p) = ↑(S.S3 p q)
    rw [← Complex.conj_ofReal, ← R3, ← R3, ← integral_conj, ← neg_sub q p]; congr! 2; /-> x✝ : TN S.N  ⊢ (starRingEnd ℂ) ((starRingEnd ℂ) (S.R p x✝) * (S.R q x✝ * S.R (-(q - p)) x✝)) = (starRingEnd ℂ) (S.R q x✝) * (S.R p x✝ * S.R (q - p) x✝) -/ simp [-neg_sub, R_neg, mul_left_comm])
  have a := S.S3_le0 p q
  --> a : |S.S3 p q| ≤ S.s q ∧ |S.S3 p q| ≤ S.s p + S.s (q - p) - S.s q
  have b := S.S3_le0 q p
  --> b : |S.S3 q p| ≤ S.s p ∧ |S.S3 q p| ≤ S.s q + S.s (p - q) - S.s p
  have c := S.S3_le0 q (q - p)
  --> c : |S.S3 q (q - p)| ≤ S.s (q - p) ∧ |S.S3 q (q - p)| ≤ S.s q + S.s (q - p - q) - S.s (q - p)
  rw [e, ← S.s_neg (p - q), neg_sub] at b
  --> b : |S.S3 p q| ≤ S.s p ∧ |S.S3 p q| ≤ S.s q + S.s (q - p) - S.s p
  rw [e, S3_sym, sub_sub_cancel_left, s_neg] at c
  --> c : |S.S3 p q| ≤ S.s (q - p) ∧ |S.S3 p q| ≤ S.s q + S.s p - S.s (q - p)
  refine le_max_of_le_right ?_
  --> ⊢ |S.S3 p q| ≤ min (min (S.s p) (min (S.s (q - p)) (S.s q))) (min (S.s p + S.s (q - p) - S.s q) (min (S.s p + S.s q - S.s (q - p)) (S.s (q - p) + S.s q - S.s p)))
  simp only [le_min_iff]; /-> ⊢ (|S.S3 p q| ≤ S.s p ∧ |S.S3 p q| ≤ S.s (q - p) ∧ |S.S3 p q| ≤ S.s q) ∧ |S.S3 p q| ≤ S.s p + S.s (q - p) - S.s q ∧ |S.S3 p q| ≤ S.s p + S.s q - S.s (q - p) ∧ |S.S3 p q| ≤ S.s (q - p) + S.s q - S.s p -/ and_intros <;> linarith
def r (q : Z) (X : TN S.N) := conj (S.R q X)
@[fun_prop] lemma r_c (q) : Continuous (S.r q) := by unfold r; /-> ⊢ Continuous fun X => (starRingEnd ℂ) (S.R q X) -/ fun_prop
lemma r2 (q) : ∫ X, ‖S.r q X‖ ^ 2 ∂S.μ = S.s q := by simp [r, R2']
lemma r2' (q) : ∫ X, conj (S.r q X) * S.r q X ∂S.μ = S.s q := by simp [r, R2]
lemma r3 (p q) : ∫ X, conj (S.r q X) * (S.r p X * S.r (q - p) X) ∂S.μ = S.S3 p q := by simp only [r, ← map_mul, integral_conj, R3, Complex.conj_ofReal]
lemma xx_nn (p a b) : 0 ≤ S.xx p a b := sum_nonneg fun _ _ => by nb
lemma schur (U : Finset Z) (q) {σ : Z → Z} (hσ : Injective σ) (c : Z → ℝ) : -∑ a ∈ U, ∑ p ∈ U, c a * c p * S.xx (σ p) (q - a) a ≤
    (∑ p ∈ U, c p ^ 2 * (S.s p * S.s (q - p)) + ∑ p ∈ U, c p ^ 2 * (S.s (σ p) * S.s (q - σ p))) / 2 := by
  have k (q) {σ : Z → Z} (hσ : Injective σ) : ∑ p ∈ U, S.n (σ p) * (1 - S.n (σ p + q)) ≤ S.s q := by
    rw [← sum_image (f := fun k => S.n k * (1 - S.n (k + q))) hσ.injOn, sum_congr rfl (f := fun k => S.n k * (1 - S.n (k + q))) (g := fun k => if k ∈ S.P then 1 - S.n (k + q) else 0) fun k _ => boole_mul _ _, sum_ite_mem]
    --> ⊢ ∑ i ∈ image σ U ∩ S.P, (1 - S.n (i + q)) ≤ S.s q
    exact sum_le_sum_of_subset_of_nonneg inter_subset_right fun _ _ _ => S.n_le _
  have h1 (a) : ∑ p ∈ U, S.xx (σ p) (q - a) a ≤ S.s a * S.s (q - a) := by
    unfold xx; rw [sum_comm, s.eq_1 S (q - a), mul_sum]; refine sum_le_sum fun h _ => ?_
    --> h : Z;  x✝ : h ∈ S.P
    --> ⊢ ∑ x ∈ U, (1 - S.n (h + σ x)) * (1 - S.n (h + (q - a))) * S.n (h + σ x - a) ≤ S.s a * (1 - S.n (h + (q - a)))
    refine le_of_eq_of_le ?_ (mul_le_mul_of_nonneg_right (k a (σ := fun p => h + σ p - a) fun _ _ h => hσ (by simpa using h)) (S.n_le _))
    --> ⊢ … = (∑ p ∈ U, S.n (h + σ p - a) * (1 - S.n (h + σ p - a + a))) * (1 - S.n (h + (q - a)))
    simp only [sum_mul, sub_add_cancel]; congr! 1; /-> a✝ : x✝ ∈ U  ⊢ (1 - S.n (h + σ x✝)) * (1 - S.n (h + (q - a))) * S.n (h + σ x✝ - a) = S.n (h + σ x✝ - a) * (1 - S.n (h + σ x✝)) * (1 - S.n (h + (q - a))) -/ ring
  have h2 (p) : ∑ a ∈ U, S.xx p (q - a) a ≤ S.s p * S.s (q - p) := by
    unfold xx; rw [sum_comm, s, sum_mul]; refine sum_le_sum fun h _ => ?_
    --> h : Z;  x✝ : h ∈ S.P
    --> ⊢ ∑ x ∈ U, (1 - S.n (h + p)) * (1 - S.n (h + (q - x))) * S.n (h + p - x) ≤ (1 - S.n (h + p)) * S.s (q - p)
    refine le_of_eq_of_le ?_ (mul_le_mul_of_nonneg_left (k _ (σ := fun a => h + p - a) sub_right_injective) (S.n_le _))
    --> ⊢ … = (1 - S.n (h + p)) * ∑ p_1 ∈ U, S.n (h + p - p_1) * (1 - S.n (h + p - p_1 + (q - p)))
    rw [mul_sum]; congr! 1; /-> a✝ : x✝ ∈ U  ⊢ (1 - S.n (h + p)) * (1 - S.n (h + (q - x✝))) * S.n (h + p - x✝) = (1 - S.n (h + p)) * (S.n (h + p - x✝) * (1 - S.n (h + p - x✝ + (q - p)))) -/ ring_nf
  trans (∑ a ∈ U, c a ^ 2 * ∑ p ∈ U, S.xx (σ p) (q - a) a + ∑ p ∈ U, c p ^ 2 * ∑ a ∈ U, S.xx (σ p) (q - a) a) / 2
  swap; gcongr; exact h1 _; /-> p : Z;  a✝ : p ∈ U  ⊢ ∑ a ∈ U, S.xx (σ p) (q - a) a ≤ S.s (σ p) * S.s (q - σ p) -/ exact h2 _
  --> ⊢ … ≤ (∑ a ∈ U, c a ^ 2 * ∑ p ∈ U, S.xx (σ p) (q - a) a + ∑ p ∈ U, c p ^ 2 * ∑ a ∈ U, S.xx (σ p) (q - a) a) / 2
  simp only [mul_sum]; nth_rw 3 [sum_comm]
  --> ⊢ … ≤ (∑ x ∈ U, ∑ i ∈ U, c x ^ 2 * S.xx (σ i) (q - x) x + ∑ y ∈ U, ∑ x ∈ U, c x ^ 2 * S.xx (σ x) (q - y) y) / 2
  simp only [← sum_add_distrib, sum_div, ← sum_neg_distrib]; gcongr with a _ p
  --> a : Z;  a✝¹ : a ∈ U;  p : Z;  a✝ : p ∈ U
  --> ⊢ -(c a * c p * S.xx (σ p) (q - a) a) ≤ (c a ^ 2 * S.xx (σ p) (q - a) a + c p ^ 2 * S.xx (σ p) (q - a) a) / 2
  linarith [mul_nonneg (sq_nonneg (c a + c p)) (S.xx_nn (σ p) (q - a) a)]
lemma varF (U : Finset Z) (hq : q ≠ 0) (c : Z → ℝ) (c0 : c 0 = 0) (cs : ∀ p, c (q - p) = c p) (cU : ∀ p ∉ U, c p = 0) :
    ∫ X, ‖∑ p ∈ U, c p * (S.r p X * S.r (q - p) X)‖ ^ 2 ∂S.μ ≤ S.s q * (∑ p ∈ U, |c p|) ^ 2 + 4 * ∑ p ∈ U, c p ^ 2 * (S.s p * S.s (q - p)) := by
  let j (k p) := 1 - S.n (k + p) - S.n (k + (q - p))
  have e : ∫ X, ‖∑ p ∈ U, c p * (S.r p X * S.r (q - p) X)‖ ^ 2 ∂S.μ = ∑ a ∈ U, ∑ p ∈ U, c a * c p *
      (((if a = p then S.s p * S.s (q - p) else 0) + (if a = q - p then S.s p * S.s (q - p) else 0)) +
      ((∑ k ∈ S.P, (1 - S.n (k + q)) * j k p * j k a) - S.xx p (q - a) a - S.xx (q - p) (q - a) a)) := by
    apply Complex.ofReal_injective
    --> ⊢ ↑(∫ (X : TN S.N), … ∂S.μ) = ↑(∑ a ∈ U, …)
    trans ∫ X, ∑ a ∈ U, ∑ p ∈ U, (c a * c p : ℝ) * (conj (S.R a X * S.R (q - a) X) * (S.R p X * S.R (q - p) X)) ∂S.μ
    --> ⊢ … = ∫ (X : TN S.N), ∑ a ∈ U, ∑ p ∈ U, ↑(c a * c p) * ((starRingEnd ℂ) (S.R a X * S.R (q - a) X) * (S.R p X * S.R (q - p) X)) ∂S.μ
    · simp only [int_cx, nsq_cx, map_sum, sum_mul_sum]; congr! 2; rw [sum_comm]; congr! 2; simp [r]; /-> x✝² : TN S.N;  a✝¹ : x✝¹ ∈ U;  a✝ : x✝ ∈ U  ⊢ ↑(c x✝) * (S.R x✝ x✝² * S.R (q - x✝) x✝²) * (↑(c x✝¹) * ((starRingEnd ℂ) (S.R x✝¹ x✝²) * (starRingEnd ℂ) (S.R (q - x✝¹) x✝²))) = ↑(c x✝¹) * ↑(c x✝) * ((starRingEnd ℂ) (S.R x✝¹ x✝²) * (starRingEnd ℂ) (S.R (q - x✝¹) x✝²) * (S.R x✝ x✝² * S.R (q - x✝) x✝²)) -/ ring
    --> ⊢ ∫ (X : TN S.N), ∑ a ∈ U, ∑ p ∈ U, ↑(c a * c p) * ((starRingEnd ℂ) (S.R a X * S.R (q - a) X) * (S.R p X * S.R (q - p) X)) ∂S.μ = …
    il [Complex.ofReal_sum]; congr! 2 with a _ p
    --> a : Z;  a✝¹ : a ∈ U;  p : Z;  a✝ : p ∈ U
    --> ⊢ ↑(c a * c p) * ∫ (a_1 : TN S.N), (starRingEnd ℂ) (S.R a a_1 * S.R (q - a) a_1) * (S.R p a_1 * S.R (q - p) a_1) ∂S.μ = ↑(c a * c p * …)
    by_cases h : c a * c p = 0; /-> h : c a * c p = 0 -/ simp only [h, Complex.ofReal_zero, zero_mul]
    --> h : ¬c a * c p = 0
    rw [S.R4 hq, ← Complex.ofReal_mul]
    --> ⊢ p ≠ 0 ∧ q - p ≠ 0 ∧ a ≠ 0 ∧ q - a ≠ 0
    and_intros <;> intro k <;> apply h <;> first | (simp [k, c0]; done) | (rw [← cs a, ← cs p, k, c0]; simp)
  have h1 (σ : Z → Z) (h : ∀ p, c (σ p) = c p) : ∑ a ∈ U, ∑ p ∈ U, c a * c p * (if a = σ p then S.s p * S.s (q - p) else 0) = ∑ p ∈ U, c p ^ 2 * (S.s p * S.s (q - p)) := by
    rw [sum_comm]; congr! 1 with p
    --> p : Z;  a✝ : p ∈ U
    --> ⊢ (∑ x ∈ U, c x * c p * if x = σ p then S.s p * S.s (q - p) else 0) = c p ^ 2 * (S.s p * S.s (q - p))
    rw [sum_eq_single (σ p) (by simp +contextual) fun k => by simp [cU _ k]]; /-> ⊢ (c (σ p) * c p * if σ p = σ p then S.s p * S.s (q - p) else 0) = c p ^ 2 * (S.s p * S.s (q - p)) -/ simp [h, sq]
  have h2 : ∑ a ∈ U, ∑ p ∈ U, c a * c p * ∑ k ∈ S.P, (1 - S.n (k + q)) * j k p * j k a ≤ S.s q * (∑ p ∈ U, |c p|) ^ 2 := by
    calc _ = ∑ k ∈ S.P, (1 - S.n (k + q)) * |∑ p ∈ U, c p * j k p| ^ 2 := by simp only [sq_abs]; simp only [sq, mul_sum, sum_mul, sum_comm (s := S.P)]; congr! 3; /-> a✝² : x✝² ∈ U;  a✝¹ : x✝¹ ∈ U;  a✝ : x✝ ∈ S.P  ⊢ c x✝² * c x✝¹ * ((1 - S.n (x✝ + q)) * j x✝ x✝¹ * j x✝ x✝²) = (1 - S.n (x✝ + q)) * (c x✝¹ * j x✝ x✝¹ * (c x✝² * j x✝ x✝²)) -/ ring
      _ ≤ _ := by
        rw [s, sum_mul]; gcongr; /-> k : Z;  a✝ : k ∈ S.P  ⊢ 0 ≤ 1 - S.n (k + q) -/ exact S.n_le _
        --> k : Z;  a✝ : k ∈ S.P  ⊢ |∑ p ∈ U, c p * j k p| ≤ ∑ p ∈ U, |c p|
        exact (abs_sum_le_sum_abs _ _).trans (sum_le_sum fun _ _ => by simp only [j]; /-> x✝ : x✝¹ ∈ U  ⊢ |c x✝¹ * (1 - S.n (k + x✝¹) - S.n (k + (q - x✝¹)))| ≤ |c x✝¹| -/ nb)
  have h3 := S.schur U q injective_id c
  --> h3 : -∑ a ∈ U, ∑ p ∈ U, c a * c p * S.xx (id p) (q - a) a ≤ (∑ p ∈ U, c p ^ 2 * (S.s p * S.s (q - p)) + ∑ p ∈ U, c p ^ 2 * (S.s (id p) * S.s (q - id p))) / 2
  have h4 := S.schur U q (sub_right_injective (b := q)) c
  --> h4 : -∑ a ∈ U, ∑ p ∈ U, c a * c p * S.xx (q - p) (q - a) a ≤ (∑ p ∈ U, c p ^ 2 * (S.s p * S.s (q - p)) + ∑ p ∈ U, c p ^ 2 * (S.s (q - p) * S.s (q - (q - p)))) / 2
  simp only [id, sub_sub_cancel, mul_comm (S.s (q - _))] at h3 h4
  --> h3 : -∑ x ∈ U, ∑ x_1 ∈ U, c x * c x_1 * S.xx x_1 (q - x) x ≤ (… + ∑ p ∈ U, c p ^ 2 * (S.s p * S.s (q - p))) / 2
  --> h4 : … ≤ (… + ∑ x ∈ U, c x ^ 2 * (S.s x * S.s (q - x))) / 2
  simp only [e, mul_add, mul_sub, sum_add_distrib, sum_sub_distrib, h1 _ cs, h1 _ fun _ => rfl]
  --> ⊢ … + ∑ p ∈ U, c p ^ 2 * (S.s p * S.s (q - p)) + (∑ x ∈ U, ∑ x_1 ∈ U, c x * c x_1 * ∑ k ∈ S.P, (1 - S.n (k + q)) * j k x_1 * j k x - ∑ x ∈ U, ∑ x_1 ∈ U, c x * c x_1 * S.xx x_1 (q - x) x - ∑ x ∈ U, ∑ x_1 ∈ U, c x * c x_1 * S.xx (q - x_1) (q - x) x) ≤ S.s q * (∑ p ∈ U, |c p|) ^ 2 + 4 * ∑ p ∈ U, c p ^ 2 * (S.s p * S.s (q - p))
  linarith
variable {S}
lemma jensen (h0 : S.In B 0) (hq : S.In B q) {δ v : ℝ} {V : Z → ℝ} (V0 : ∀ p, 0 ≤ V p) (v0 : 0 ≤ v) (hV : ∀ p, v * (0.54 - 0.0729 * ‖lp δ p‖ ^ 2) ≤ V p)
    (hP : ∀ k ∈ S.P, ‖lp δ k‖ ^ 2 ≤ 1.02) :
    4 * v * max 0 (0.39 * S.s q ^ 2 - 0.0729 * S.N ^ 2 * ‖lp δ q‖ ^ 2) ≤ ∑ k ∈ B, ∑ l ∈ B, V (k - l) * (S.m q k ^ 2 * S.m q l ^ 2 - S.m q k * S.m q l) := by
  have nn (k l) : 0 ≤ S.m q k ^ 2 * S.m q l ^ 2 - S.m q k * S.m q l := by nb
  rw [mul_max_of_nonneg _ _ (by positivity), mul_zero]
  --> ⊢ max 0 (4 * v * …) ≤ …
  refine max_le (sum_nonneg fun _ _ => sum_nonneg fun _ _ => mul_nonneg (V0 _) (nn _ _)) (le_trans ?_ (sum_le_sum fun k _ => sum_le_sum fun l _ => mul_le_mul_of_nonneg_right (hV _) (nn _ _)))
  --> ⊢ 4 * v * … ≤ ∑ i ∈ B, ∑ i_1 ∈ B, v * (0.54 - 729e-4 * ‖lp δ (i - i_1)‖ ^ 2) * (S.m q i ^ 2 * S.m q i_1 ^ 2 - S.m q i * S.m q i_1)
  obtain ⟨l1, l2⟩ := lune h0 hq
  --> l1 : ∑ k ∈ B, S.m q k = 0;  l2 : ∑ k ∈ B, S.m q k ^ 2 = 2 * S.s q
  have l3 (i) : ∑ k ∈ B, S.m q k * lp δ k i = S.N * lp δ q i := by
    have := h0.sum fun k => lp δ k i
    --> this : ∑ k ∈ B, S.n (k + 0) * (lp δ k).ofLp i = ∑ k ∈ S.P, (lp δ (k - 0)).ofLp i
    simp only [add_zero] at this
    --> this : ∑ x ∈ B, S.n x * (lp δ x).ofLp i = ∑ x ∈ S.P, (lp δ (x - 0)).ofLp i
    simp only [m, sub_mul, sum_sub_distrib, this, hq.sum]; /-> ⊢ ∑ x ∈ S.P, (lp δ (x - 0)).ofLp i - ∑ k ∈ S.P, (lp δ (k - q)).ofLp i = ↑S.N * (lp δ q).ofLp i -/ simp [mul_sub]
  have k1 (a : Z → ℝ) : ∑ k ∈ B, ∑ l ∈ B, (a k - a l) ^ 2 * (S.m q k ^ 2 * S.m q l ^ 2 - S.m q k * S.m q l) ≤ 4 * S.s q * ∑ k ∈ B, S.m q k ^ 2 * a k ^ 2 + 2 * (∑ k ∈ B, S.m q k * a k) ^ 2 := by
    let M (i j : ℕ) := ∑ k ∈ B, S.m q k ^ i * a k ^ j
    calc _ = M 2 2 * M 2 0 + M 2 0 * M 2 2 - M 2 1 * M 2 1 - M 2 1 * M 2 1 - M 1 2 * M 1 0 - M 1 0 * M 1 2 + M 1 1 * M 1 1 + M 1 1 * M 1 1 := by
          simp only [M, sum_mul_sum, ← sum_add_distrib, ← sum_sub_distrib]; congr! 2; /-> a✝¹ : x✝¹ ∈ B;  a✝ : x✝ ∈ B  ⊢ (long) -/ ring
      _ ≤ _ := by have := sq_nonneg (M 2 1); simp only [M, pow_zero, pow_one, mul_one, l1, l2] at this ⊢; /-> this : 0 ≤ (∑ x ∈ B, S.m q x ^ 2 * a x) ^ 2  ⊢ (long) -/ linarith
  have k2 : ∑ i, ∑ k ∈ B, S.m q k ^ 2 * (lp δ k i + lp δ q i / 2) ^ 2 ≤ ∑ k ∈ B, (S.m q k ^ 2 * (1.02 - ‖lp δ q‖ ^ 2 / 4) + ∑ i, S.m q k * lp δ k i * lp δ q i + S.m q k * (‖lp δ q‖ ^ 2 / 2)) := by
    rw [sum_comm]; refine sum_le_sum fun k _ => ?_
    --> k : Z;  x✝ : k ∈ B
    --> ⊢ ∑ x, S.m q k ^ 2 * ((lp δ k).ofLp x + (lp δ q).ofLp x / 2) ^ 2 ≤ … + S.m q k * (‖lp δ q‖ ^ 2 / 2)
    have a := hP k; have b := hP (k + q)
    --> a : k ∈ S.P → ‖lp δ k‖ ^ 2 ≤ 1.02;  b : k + q ∈ S.P → ‖lp δ (k + q)‖ ^ 2 ≤ 1.02
    simp only [lp_add, nsq, PiLp.add_apply, Fin.sum_univ_three, m, n] at a b ⊢
    --> a : k ∈ S.P → (lp δ k).ofLp 0 ^ 2 + (lp δ k).ofLp 1 ^ 2 + (lp δ k).ofLp 2 ^ 2 ≤ 1.02
    --> b : k + q ∈ S.P → ((lp δ k).ofLp 0 + (lp δ q).ofLp 0) ^ 2 + ((lp δ k).ofLp 1 + (lp δ q).ofLp 1) ^ 2 + ((lp δ k).ofLp 2 + (lp δ q).ofLp 2) ^ 2 ≤ 1.02
    --> ⊢ (long)
    split_ifs with x y y; linarith; linarith [a x]; linarith [b y]; /-> x : k ∉ S.P;  y : k + q ∉ S.P  ⊢ (long) -/ linarith
  simp only [sum_add_distrib, sum_comm (s := B), ← sum_mul, l1, l2, l3] at k2
  --> k2 : ∑ x, ∑ x_1 ∈ B, S.m q x_1 ^ 2 * ((lp δ x_1).ofLp x + (lp δ q).ofLp x / 2) ^ 2 ≤ 2 * S.s q * (1.02 - ‖lp δ q‖ ^ 2 / 4) + ∑ x, ↑S.N * (lp δ q).ofLp x * (lp δ q).ofLp x + 0 * (‖lp δ q‖ ^ 2 / 2)
  have k3 := sum_le_sum (s := univ) fun i _ => k1 fun k => lp δ k i + lp δ q i / 2
  --> k3 : ∑ i, ∑ k ∈ B, ∑ l ∈ B, ((lp δ k).ofLp i + (lp δ q).ofLp i / 2 - ((lp δ l).ofLp i + (lp δ q).ofLp i / 2)) ^ 2 * (S.m q k ^ 2 * S.m q l ^ 2 - S.m q k * S.m q l) ≤ ∑ i, (4 * S.s q * ∑ k ∈ B, S.m q k ^ 2 * ((lp δ k).ofLp i + (lp δ q).ofLp i / 2) ^ 2 + 2 * (∑ k ∈ B, S.m q k * ((lp δ k).ofLp i + (lp δ q).ofLp i / 2)) ^ 2)
  simp only [mul_add (S.m _ _), sum_add_distrib, ← mul_sum, ← sum_mul, l1, l3] at k3
  --> k3 : ∑ x, ∑ x_1 ∈ B, ∑ x_2 ∈ B, ((lp δ x_1).ofLp x + (lp δ q).ofLp x / 2 - ((lp δ x_2).ofLp x + (lp δ q).ofLp x / 2)) ^ 2 * (S.m q x_1 ^ 2 * S.m q x_2 ^ 2 - S.m q x_1 * S.m q x_2) ≤ 4 * S.s q * ∑ i, ∑ x ∈ B, S.m q x ^ 2 * ((lp δ x).ofLp i + (lp δ q).ofLp i / 2) ^ 2 + 2 * ∑ i, (↑S.N * (lp δ q).ofLp i + 0 * ((lp δ q).ofLp i / 2)) ^ 2
  have s0 := S.s_nn q
  --> s0 : 0 ≤ S.s q
  grw [k2] at k3
  --> k3 : … ≤ 4 * S.s q * (2 * S.s q * (1.02 - ‖lp δ q‖ ^ 2 / 4) + ∑ x, ↑S.N * (lp δ q).ofLp x * (lp δ q).ofLp x + 0 * (‖lp δ q‖ ^ 2 / 2)) + …
  simp only [sum_comm (t := B) (s := univ), ← sum_mul, add_sub_add_right_eq_sub, ← PiLp.sub_apply, ← lp_sub, ← EuclideanSpace.real_norm_sq_eq] at k3
  --> k3 : ∑ x ∈ B, ∑ x_1 ∈ B, ‖lp δ (x - x_1)‖ ^ 2 * (S.m q x ^ 2 * S.m q x_1 ^ 2 - S.m q x * S.m q x_1) ≤ …
  simp only [mul_assoc, sub_mul, ← mul_sum, sum_sub_distrib, ← sum_mul, l1, l2]
  --> ⊢ 4 * (v * (0.39 * S.s q ^ 2 - 729e-4 * (↑S.N ^ 2 * ‖lp δ q‖ ^ 2))) ≤ v * (0.54 * (2 * (S.s q * (2 * S.s q)) - 0 * 0) - 729e-4 * ∑ i ∈ B, ∑ i_1 ∈ B, ‖lp δ (i - i_1)‖ ^ 2 * …)
  rw [mul_left_comm]; gcongr v * ?_
  --> ⊢ 4 * (0.39 * S.s q ^ 2 - 729e-4 * (↑S.N ^ 2 * ‖lp δ q‖ ^ 2)) ≤ 0.54 * (2 * (S.s q * (2 * S.s q)) - 0 * 0) - 729e-4 * ∑ i ∈ B, ∑ i_1 ∈ B, ‖lp δ (i - i_1)‖ ^ 2 * (S.m q i ^ 2 * S.m q i_1 ^ 2 - S.m q i * S.m q i_1)
  grw [k3]
  --> ⊢ … ≤ … - 729e-4 * (4 * S.s q * (2 * S.s q * (1.02 - ‖lp δ q‖ ^ 2 / 4) + ∑ x, ↑S.N * (lp δ q).ofLp x * (lp δ q).ofLp x + 0 * (‖lp δ q‖ ^ 2 / 2)) + 2 * ∑ i, (↑S.N * (lp δ q).ofLp i + 0 * ((lp δ q).ofLp i / 2)) ^ 2)
  have := mul_nonneg (sq_nonneg (S.N - S.s q)) (sq_nonneg ‖lp δ q‖)
  --> this : 0 ≤ (↑S.N - S.s q) ^ 2 * ‖lp δ q‖ ^ 2
  simp only [nsq, Fin.sum_univ_three] at this ⊢
  --> this : 0 ≤ (↑S.N - S.s q) ^ 2 * ((lp δ q).ofLp 0 ^ 2 + (lp δ q).ofLp 1 ^ 2 + (lp δ q).ofLp 2 ^ 2)
  --> ⊢ (long)
  linear_combination 0.1458 * this + 0.005136 * sq_nonneg (S.s q)
lemma conv_le {U : Finset Z} {V : Z → ℝ} (V0 : ∀ p, 0 ≤ V p) (h : ∀ p ∉ U, V p = 0) (B) {σ : Z → Z} (hσ : Injective σ) : ∑ k ∈ B, V (σ k) ≤ ∑ p ∈ U, V p := by
  rw [← sum_image hσ.injOn]; /-> ⊢ ∑ x ∈ image σ B, V x ≤ ∑ p ∈ U, V p -/ exact sum_le_hasSum _ (fun _ _ => V0 _) (hasSum_sum_of_ne_finset_zero (L := .unconditional _) h)
lemma young (h0 : S.In B 0) (hq : S.In B q) {U : Finset Z} {V : Z → ℝ} (V0 : ∀ p, 0 ≤ V p) (h : ∀ p ∉ U, V p = 0) {t I : ℝ} (t0 : 0 ≤ t) (hI : ∑ p ∈ U, max 0 (V p - t) ≤ I) :
    (∀ k, ∑ l ∈ B, V (k - l) * S.m q l ^ 2 ≤ I + t * (2 * S.s q)) ∧ ∀ J, ∑ p ∈ U, min (V p) t ^ 2 ≤ J →
    ∑ k ∈ B, (∑ l ∈ B, V (k - l) * S.m q l ^ 2) ^ 2 ≤ S.s q * (6 * I ^ 2 + 6 * S.s q * J) := by
  have a {σ} (hσ : Injective σ) := (conv_le (V := fun p => max 0 (V p - t)) (by simp) (fun p k => by simp [h p k, t0]) B hσ).trans hI
  --> a : ∀ {σ : Z → Z}, Injective σ → ∑ k ∈ B, max 0 (V (σ k) - t) ≤ I
  have l2 := (lune h0 hq).2
  --> l2 : ∑ k ∈ B, S.m q k ^ 2 = 2 * S.s q
  have sp (p) : V p = max 0 (V p - t) + min (V p) t := by grind
  refine ⟨fun k => ?_, fun J hJ => ?_⟩
  --> k : Z  ⊢ ∑ l ∈ B, V (k - l) * S.m q l ^ 2 ≤ I + t * (2 * S.s q)
  · grw [← a (sub_right_injective (b := k)), ← l2, mul_sum, ← sum_add_distrib]
    --> ⊢ ∑ l ∈ B, V (k - l) * S.m q l ^ 2 ≤ ∑ x ∈ B, (max 0 (V (k - x) - t) + t * S.m q x ^ 2)
    exact sum_le_sum fun l _ => by nb <;> grind
  --> J : ℝ;  hJ : ∑ p ∈ U, min (V p) t ^ 2 ≤ J
  have b (l : Z) := (conv_le (V := fun p => min (V p) t ^ 2) (fun _ => sq_nonneg _) (fun p k => by simp [h p k, t0]) B (sub_left_injective (b := l))).trans hJ
  --> b : ∀ (l : Z), ∑ k ∈ B, min (V (k - l)) t ^ 2 ≤ J
  have I0 : 0 ≤ I := le_trans (by positivity) hI
  have s0 := S.s_nn q
  --> s0 : 0 ≤ S.s q
  have c (k) : (∑ l ∈ B, V (k - l) * S.m q l ^ 2) ^ 2 ≤ 3 * (I * ∑ l ∈ B, max 0 (V (k - l) - t) * S.m q l ^ 2) + 1.5 * (2 * S.s q * ∑ l ∈ B, min (V (k - l)) t ^ 2 * S.m q l ^ 2) := by
    grw [← a (sub_right_injective (b := k)), ← l2,
      ← sum_sq_le_sum_mul_sum_of_sq_le_mul B (r := fun l => max 0 (V (k - l) - t) * S.m q l ^ 2) ?_ ?_ ?_,
      ← sum_sq_le_sum_mul_sum_of_sq_le_mul B (r := fun l => min (V (k - l)) t * S.m q l ^ 2) ?_ ?_ ?_]
    --> ⊢ … ≤ 3 * (∑ i ∈ B, max 0 (V (k - i) - t) * S.m q i ^ 2) ^ 2 + 1.5 * (∑ i ∈ B, min (V (k - i)) t * S.m q i ^ 2) ^ 2
    · rw [sum_congr rfl fun l _ => by rw [sp (k - l), add_mul], sum_add_distrib]
      --> ⊢ (∑ x ∈ B, max 0 (V (k - x) - t) * S.m q x ^ 2 + ∑ x ∈ B, min (V (k - x)) t * S.m q x ^ 2) ^ 2 ≤ …
      have this (a b : ℝ) : (a + b) ^ 2 ≤ 3 * a ^ 2 + 1.5 * b ^ 2 := by linarith [sq_nonneg (2 * a - b)]
      exact this _ _
    --> ⊢ ∀ i ∈ B, 0 ≤ S.m q i ^ 2
    all_goals intros; first | positivity | linarith | (nb <;> linarith)
  grw [sum_le_sum fun k _ => c k]
  --> ⊢ ∑ i ∈ B, (3 * (I * ∑ l ∈ B, max 0 (V (i - l) - t) * S.m q l ^ 2) + 1.5 * (2 * S.s q * ∑ l ∈ B, min (V (i - l)) t ^ 2 * S.m q l ^ 2)) ≤ S.s q * (6 * I ^ 2 + 6 * S.s q * J)
  simp only [sum_add_distrib, ← mul_sum]
  --> ⊢ 3 * (I * ∑ i ∈ B, …) + 1.5 * (2 * S.s q * ∑ i ∈ B, …) ≤ S.s q * (6 * I ^ 2 + 6 * S.s q * J)
  rw [sum_comm]; nth_rw 2 [sum_comm]
  --> ⊢ 3 * (I * ∑ y ∈ B, ∑ x ∈ B, max 0 (V (x - y) - t) * S.m q y ^ 2) + 1.5 * (2 * S.s q * ∑ y ∈ B, ∑ x ∈ B, min (V (x - y)) t ^ 2 * S.m q y ^ 2) ≤ S.s q * (6 * I ^ 2 + 6 * S.s q * J)
  simp only [← sum_mul]
  --> ⊢ 3 * (I * ∑ x ∈ B, (∑ i ∈ B, max 0 (V (i - x) - t)) * S.m q x ^ 2) + 1.5 * (2 * S.s q * ∑ x ∈ B, (∑ i ∈ B, min (V (i - x)) t ^ 2) * S.m q x ^ 2) ≤ S.s q * (6 * I ^ 2 + 6 * S.s q * J)
  trans 3 * (I * ∑ l ∈ B, I * S.m q l ^ 2) + 1.5 * (2 * S.s q * ∑ l ∈ B, J * S.m q l ^ 2)
  --> ⊢ … ≤ 3 * (I * ∑ l ∈ B, I * S.m q l ^ 2) + 1.5 * (2 * S.s q * ∑ l ∈ B, J * S.m q l ^ 2)
  · gcongr; /-> x : Z;  a✝ : x ∈ B  ⊢ ∑ i ∈ B, max 0 (V (i - x) - t) ≤ I -/ exacts [a sub_left_injective, b _]
  --> ⊢ 3 * (I * ∑ l ∈ B, I * S.m q l ^ 2) + 1.5 * (2 * S.s q * ∑ l ∈ B, J * S.m q l ^ 2) ≤ S.s q * (6 * I ^ 2 + 6 * S.s q * J)
  · simp only [← mul_sum, l2]; /-> ⊢ 3 * (I * (I * (2 * S.s q))) + 1.5 * (2 * S.s q * (J * (2 * S.s q))) ≤ S.s q * (6 * I ^ 2 + 6 * S.s q * J) -/ linarith
end Sea
structure TP (U : Finset Z) where
  c : Z → ℝ
  nn : ∀ q, 0 ≤ c q
  ev : ∀ q, c (-q) = c q
  sp : ∀ q ∉ U, c q = 0
  f : T → ℝ
  eq : ∀ x, (f x : ℂ) = ∑ q ∈ U, c q * 𝐞 q x
  pos : ∀ x, 0 ≤ f x
lemma ip_e' (k l) : ip (𝐞 k) (fun x => 𝐞 l x) = if k = l then 1 else 0 := ip_e k l
namespace TP
variable {U : Finset Z} (u : TP U)
@[fun_prop] lemma f_c : Continuous u.f := by
  rw [show u.f = fun x => (u.f x : ℂ).re from rfl]; simp only [u.eq]; /-> ⊢ Continuous fun x => (∑ q ∈ U, ↑(u.c q) * 𝐞 q x).re -/ fun_prop
lemma coef (k) : ip (𝐞 k) (fun x => u.f x) = u.c k := by ipl [u.eq, ip_e]; /-> ⊢ (∑ x ∈ U, ↑(u.c x) * if k = x then 1 else 0) = ↑(u.c k) -/ simp +contextual [u.sp]
lemma int_e (k) : ∫ x, u.f x * 𝐞 k x = u.c k := by rw [← u.ev, ← coef]; /-> ⊢ ∫ (x : T), ↑(u.f x) * 𝐞 k x = ip (𝐞 (-k)) fun x => ↑(u.f x) -/ simp [ip, e_neg, mul_comm]
lemma int : ∫ x, u.f x = u.c 0 := by simpa [← int_cx] using u.int_e 0
lemma le (x) : u.f x ≤ ∑ q ∈ U, u.c q := by
  simpa [← u.eq, abs_of_nonneg (u.nn _), abs_of_nonneg (u.pos _)] using norm_sum_le U fun q => u.c q * 𝐞 q x
lemma quad (B : Finset Z) (t : Z → ℂ) : ∫ x, u.f x * ‖∑ k ∈ B, t k * 𝐞 k x‖ ^ 2 = ∑ k ∈ B, ∑ l ∈ B, u.c (k - l) * (t k * conj (t l)).re := by
  trans (∫ x, ∑ k ∈ B, ∑ l ∈ B, u.f x * 𝐞 (k - l) x * (t k * conj (t l))).re
  --> ⊢ … = (∫ (x : T), ∑ k ∈ B, ∑ l ∈ B, ↑(u.f x) * 𝐞 (k - l) x * (t k * (starRingEnd ℂ) (t l))).re
  · rw [← Complex.ofReal_re (∫ _, _), int_cx]; congr! 3
    --> x✝ : T
    --> ⊢ ↑(u.f x✝ * ‖∑ k ∈ B, t k * 𝐞 k x✝‖ ^ 2) = ∑ k ∈ B, ∑ l ∈ B, ↑(u.f x✝) * 𝐞 (k - l) x✝ * (t k * (starRingEnd ℂ) (t l))
    rw [Complex.ofReal_mul, nsq_cx]; simp only [map_sum, mul_sum]; simp only [mul_sum, sum_mul, e_sub, map_mul]; congr! 2; /-> x✝¹ : Z;  a✝¹ : x✝¹ ∈ B;  x✝ : Z;  a✝ : x✝ ∈ B  ⊢ ↑(u.f x✝²) * ((starRingEnd ℂ) (t x✝) * (starRingEnd ℂ) (𝐞 x✝ x✝²) * (t x✝¹ * 𝐞 x✝¹ x✝²)) = ↑(u.f x✝²) * (𝐞 x✝¹ x✝² * (starRingEnd ℂ) (𝐞 x✝ x✝²)) * (t x✝¹ * (starRingEnd ℂ) (t x✝)) -/ ring
  --> ⊢ (∫ (x : T), ∑ k ∈ B, ∑ l ∈ B, ↑(u.f x) * 𝐞 (k - l) x * (t k * (starRingEnd ℂ) (t l))).re = …
  · il [int_e, Complex.re_sum, Complex.re_ofReal_mul]
lemma tang {g t : T → ℂ} (hg : Continuous g) (ht : Continuous t) : 2 * (ip (fun x => u.f x * t x) g).re - ∫ x, u.f x * ‖t x‖ ^ 2 ≤ ∫ x, u.f x * ‖g x‖ ^ 2 := by
  refine le_of_eq_of_le (by il [ip]) (ci_le (f := fun x => 2 * (conj (u.f x * t x) * g x).re - u.f x * ‖t x‖ ^ 2) fun x => ?_)
  --> x : T  ⊢ 2 * ((starRingEnd ℂ) (↑(u.f x) * t x) * g x).re - u.f x * ‖t x‖ ^ 2 ≤ u.f x * ‖g x‖ ^ 2
  have := mul_nonneg (u.pos x) (sq_nonneg ‖t x + -g x‖)
  --> this : 0 ≤ u.f x * ‖t x + -g x‖ ^ 2
  rw [nsq_add] at this; simp at this ⊢; /-> this : 0 ≤ u.f x * (‖t x‖ ^ 2 + 2 * (-((t x).im * (g x).im) + -((t x).re * (g x).re)) + ‖g x‖ ^ 2)  ⊢ 2 * (u.f x * (t x).re * (g x).re + u.f x * (t x).im * (g x).im) ≤ u.f x * ‖g x‖ ^ 2 + u.f x * ‖t x‖ ^ 2 -/ linarith
lemma conv (B : Finset Z) (t : Z → ℂ) (h : ∀ l, t l ≠ 0 → ∀ p ∈ U, l - p ∈ B) (x) :
    u.f x * ∑ k ∈ B, t k * 𝐞 k x = ∑ k ∈ B, (∑ l ∈ B, u.c (k - l) * t l) * 𝐞 k x := by
  simp only [mul_sum, sum_mul]; rw [sum_comm]; congr! 1 with l
  --> l : Z;  a✝ : l ∈ B  ⊢ ↑(u.f x) * (t l * 𝐞 l x) = ∑ x_1 ∈ B, ↑(u.c (x_1 - l)) * t l * 𝐞 x_1 x
  by_cases e : t l = 0; /-> e : t l = 0 -/ simp [e]
  --> e : ¬t l = 0
  rw [u.eq, sum_mul, ← tsum_eq_sum (L := .unconditional _) fun p k => by simp [u.sp p k], ← tsum_eq_sum (L := .unconditional _) (s := B), ← (Equiv.subRight l).tsum_eq]
  --> ⊢ ∑' (c : Z), ↑(u.c ((Equiv.subRight l) c)) * 𝐞 ((Equiv.subRight l) c) x * (t l * 𝐞 l x) = ∑' (b : Z), ↑(u.c (b - l)) * t l * 𝐞 b x
  · congr! 2 with k; simp only [Equiv.subRight_apply, e_sub]; /-> k : Z  ⊢ ↑(u.c (k - l)) * (𝐞 k x * (starRingEnd ℂ) (𝐞 l x)) * (t l * 𝐞 l x) = ↑(u.c (k - l)) * t l * 𝐞 k x -/ linear_combination u.c (k - l) * t l * 𝐞 k x * e_one l x
  --> ⊢ ∀ b ∉ B, ↑(u.c (b - l)) * t l * 𝐞 b x = 0
  · intro k hk; rw [← u.ev, u.sp _ fun a => hk (by simpa using h l e _ a)]; /-> k : Z;  hk : k ∉ B  ⊢ ↑0 * t l * 𝐞 k x = 0 -/ simp
end TP
end J
end

-- U5
noncomputable section
namespace J
open MeasureTheory Finset Function Filter Topology
open scoped Real ComplexConjugate
structure Dat extends Sea where
  U : Finset Z
  U0 : 0 ∈ U
  u : TP U
  V : TP U
  c : ℝ
  σ : ℝ
  c0 : 0 ≤ c
  c1 : c ≤ 1
  σ0 : 0 ≤ σ
  cs : σ ^ 2 = 2 * c - c ^ 2
def ker {N} (f : Fin N → T → ℂ) (q : Z) (d : T) := ip (𝐞 q) fun y => ∑ a, f a y * conj (f a (y - d))
lemma ker_co {N} {f : Fin N → T → ℂ} (hf : ∀ a, Continuous (f a)) (q k) : ip (𝐞 k) (ker f q) = ∑ a, ip (𝐞 (k + q)) (f a) * conj (ip (𝐞 k) (f a)) := by
  trans ∫ y, ∫ x, ∑ a, conj (𝐞 (k + q) y) * f a y * conj (conj (𝐞 k x) * f a x)
  swap; /-> ⊢ ∫ (y : T) (x : T), ∑ a, (starRingEnd ℂ) (𝐞 (k + q) y) * f a y * (starRingEnd ℂ) ((starRingEnd ℂ) (𝐞 k x) * f a x) = … -/ il [ip, integral_conj]
  --> ⊢ ip (𝐞 k) (ker f q) = ∫ (y : T) (x : T), ∑ a, (starRingEnd ℂ) (𝐞 (k + q) y) * f a y * (starRingEnd ℂ) ((starRingEnd ℂ) (𝐞 k x) * f a x)
  simp only [ker, ip, ← integral_const_mul]
  --> ⊢ ∫ (x : T) (a : T), (starRingEnd ℂ) (𝐞 k x) * ((starRingEnd ℂ) (𝐞 q a) * ∑ a_1, f a_1 a * (starRingEnd ℂ) (f a_1 (a - x))) = …
  rw [ci_swap (by fun_prop)]; congr! 2 with y
  --> y : T
  --> ⊢ ∫ (x : T), (starRingEnd ℂ) (𝐞 k x) * ((starRingEnd ℂ) (𝐞 q y) * ∑ a, f a y * (starRingEnd ℂ) (f a (y - x))) = ∫ (x : T), …
  rw [← integral_sub_left_eq_self _ _ y]; simp only [mul_sum]; congr! 3; simp [e_add, e_sub']; /-> x✝ : Fin N;  a✝ : x✝ ∈ univ  ⊢ (starRingEnd ℂ) (𝐞 k y) * 𝐞 k x✝¹ * ((starRingEnd ℂ) (𝐞 q y) * (f x✝ y * (starRingEnd ℂ) (f x✝ x✝¹))) = (starRingEnd ℂ) (𝐞 k y) * (starRingEnd ℂ) (𝐞 q y) * f x✝ y * (𝐞 k x✝¹ * (starRingEnd ℂ) (f x✝ x✝¹)) -/ ring
@[fun_prop] lemma ip_c {β : Type*} [TopologicalSpace β] {f : β → T → ℂ} (k) (h : Continuous fun p : β × T => f p.1 p.2) : Continuous fun y => ip (𝐞 k) (f y) := by unfold ip; /-> ⊢ Continuous[inst✝, _] fun y => ∫ (x : T), (starRingEnd ℂ) (𝐞 k x) * f y x -/ fun_prop
lemma nsq_le (a b : ℂ) : ‖a + b‖ ^ 2 ≤ 2 * ‖a‖ ^ 2 + 2 * ‖b‖ ^ 2 := by grw [norm_add_le]; /-> ⊢ (‖a‖ + ‖b‖) ^ 2 ≤ 2 * ‖a‖ ^ 2 + 2 * ‖b‖ ^ 2 -/ linarith [sq_nonneg (‖a‖ - ‖b‖)]
lemma Sea.Pk_co (S : Sea) (k p) : ip (𝐞 k) (fun d => S.Pk d * conj (𝐞 p d)) = S.n (k + p) := by
  trans ip (𝐞 (k + p)) fun d => S.Pk d
  --> ⊢ (ip (𝐞 k) fun d => S.Pk d * (starRingEnd ℂ) (𝐞 p d)) = ip (𝐞 (k + p)) fun d => S.Pk d
  · simp only [ip, e_add, map_mul]; congr! 2; /-> x✝ : T  ⊢ (starRingEnd ℂ) (𝐞 k x✝) * (S.Pk x✝ * (starRingEnd ℂ) (𝐞 p x✝)) = (starRingEnd ℂ) (𝐞 k x✝) * (starRingEnd ℂ) (𝐞 p x✝) * S.Pk x✝ -/ ring
  --> ⊢ (ip (𝐞 (k + p)) fun d => S.Pk d) = ↑(S.n (k + p))
  · ipl [Sea.Pk, ip_e, Sea.n]; /-> ⊢ (∑ x ∈ S.P, if k + p = x then 1 else 0) = ↑(if k + p ∈ S.P then 1 else 0) -/ split_ifs with h <;> simp [h]
lemma Sea.Pk_c0 (S : Sea) (k) : ip (𝐞 k) S.Pk = S.n k := by simpa using S.Pk_co k 0
lemma Sea.Pk_e (S : Sea) (p) : ∫ d, (‖S.Pk d‖ ^ 2 : ℝ) * 𝐞 p d = (S.N - S.s p : ℝ) := by
  rw [← S.s_neg, ← S.ov]; simp only [Complex.ofReal_sum, ← S.Pk_co, ip, nsq_cx]
  --> ⊢ ∫ (d : T), (starRingEnd ℂ) (S.Pk d) * S.Pk d * 𝐞 p d = ∑ i ∈ S.P, ∫ (x : T), (starRingEnd ℂ) (𝐞 i x) * (S.Pk x * (starRingEnd ℂ) (𝐞 (-p) x))
  rw [← ci_sum (by fun_prop)]; /-> ⊢ … = ∫ (x : T), ∑ i ∈ S.P, … -/ simp [← sum_mul, e_neg, Sea.Pk, mul_assoc]
lemma Sea.Pk_2 (S : Sea) : ∫ d, ‖S.Pk d‖ ^ 2 = S.N := Complex.ofReal_injective (by simpa [int_cx] using S.Pk_e 0)
namespace Dat
open Sea
variable (S : Dat)
def ω : ℂ := ⟨-S.c, -S.σ⟩
def W (h : T → ℂ) (y : T) := h y + ∑ k ∈ S.P, S.ω * ip (𝐞 k) h * 𝐞 k y
lemma W_c {h} (hc : Continuous h) : Continuous (S.W h) := by unfold W; /-> ⊢ Continuous fun y => h y + ∑ k ∈ S.P, S.ω * ip (𝐞 k) h * 𝐞 k y -/ fun_prop
lemma W_co {h} (hc : Continuous h) (k) : ip (𝐞 k) (S.W h) = (1 + S.n k * S.ω) * ip (𝐞 k) h := by
  unfold W; ipl [ip_e, n]; /-> ⊢ (ip (𝐞 k) h + ∑ x ∈ S.P, S.ω * ip (𝐞 x) h * if k = x then 1 else 0) = (1 + ↑(if k ∈ S.P then 1 else 0) * S.ω) * ip (𝐞 k) h -/ split_ifs with e <;> simp [e, add_mul]
def z (q k : Z) : ℂ := ⟨-S.c * S.m q k ^ 2, S.σ * S.m q k⟩
lemma ωω (q k) : (1 + S.n (k + q) * S.ω) * conj (1 + S.n k * S.ω) = 1 + S.z q k := by
  apply Complex.ext <;> simp [ω, z] <;> nb <;> linarith [S.cs]
@[simp] lemma z0 (k) : S.z 0 k = 0 := by apply Complex.ext <;> simp [z, m]
lemma W_ip {f g} (hf : Continuous f) (hg : Continuous g) : ip (S.W f) (S.W g) = ip f g := by
  refine (pars (S.W_c hf) (S.W_c hg)).unique ((pars hf hg).congr_fun fun k => ?_)
  --> k : Z
  --> ⊢ (starRingEnd ℂ) (ip (𝐞 k) (S.W f)) * ip (𝐞 k) (S.W g) = (starRingEnd ℂ) (ip (𝐞 k) f) * ip (𝐞 k) g
  have := S.ωω 0 k
  --> this : (1 + ↑(S.n (k + 0)) * S.ω) * (starRingEnd ℂ) (1 + ↑(S.n k) * S.ω) = 1 + S.z 0 k
  rw [add_zero, z0] at this
  --> this : (1 + ↑(S.n k) * S.ω) * (starRingEnd ℂ) (1 + ↑(S.n k) * S.ω) = 1 + 0
  rw [S.W_co hf, S.W_co hg, map_mul]; /-> ⊢ (starRingEnd ℂ) (1 + ↑(S.n k) * S.ω) * (starRingEnd ℂ) (ip (𝐞 k) f) * ((1 + ↑(S.n k) * S.ω) * ip (𝐞 k) g) = … -/ linear_combination conj (ip (𝐞 k) f) * ip (𝐞 k) g * this
def φ (X : TN S.N) (y : T) := ∑ i, S.u.f (y - X i)
def g (X : TN S.N) (a : Fin S.N) (y : T) := G0 (S.φ X y) * 𝐞 (S.k a) y
def f (X : TN S.N) (a : Fin S.N) (y : T) := S.W (S.g X a) y
@[fun_prop] lemma φ_c : Continuous fun p : TN S.N × T => S.φ p.1 p.2 := by unfold φ; /-> ⊢ Continuous fun p => ∑ i, S.u.f (p.2 - p.1 i) -/ fun_prop
@[fun_prop] lemma g_c (a) : Continuous fun p : TN S.N × T => S.g p.1 a p.2 := by unfold g; /-> ⊢ Continuous fun p => G0 (S.φ p.1 p.2) * 𝐞 (S.k a) p.2 -/ fun_prop
@[fun_prop] lemma f_c (a) : Continuous fun p : TN S.N × T => S.f p.1 a p.2 := by unfold f W ip; /-> ⊢ Continuous fun p => S.g p.1 a p.2 + ∑ k ∈ S.P, (S.ω * ∫ (x : T), (starRingEnd ℂ) (𝐞 k x) * S.g p.1 a x) * 𝐞 k p.2 -/ fun_prop
lemma G0_1 (t) : conj (G0 t) * G0 t = 1 := by simp [Complex.conj_mul']
lemma ip_G0 (φ : T → ℝ) (f g : T → ℂ) : ip (fun y => G0 (φ y) * f y) (fun y => G0 (φ y) * g y) = ip f g := by
  simp only [ip, map_mul, mul_mul_mul_comm (conj _), G0_1, one_mul]
lemma f_on (X) : gr (S.f X) (S.f X) = 1 := by
  rw [← S.orth]; ext a b; /-> a b : Fin S.N  ⊢ gr (S.f X) (S.f X) a b = gr (fun a => 𝐞 (S.k a)) (fun a => 𝐞 (S.k a)) a b -/ exact (S.W_ip (by fun_prop) (by fun_prop)).trans (ip_G0 _ _ _)
lemma dens_le (X y) : ∑ a, ‖S.f X a y‖ ^ 2 ≤ 6 * S.N := by
  have b := bessel (f := fun x => conj (G0 (S.φ X x) * S.Pk (y - x))) S.P (by fun_prop)
  --> b : ∑ k ∈ S.P, ‖ip (𝐞 k) fun x => (starRingEnd ℂ) (G0 (S.φ X x) * S.Pk (y - x))‖ ^ 2 ≤ ∫ (x : T), ‖(starRingEnd ℂ) (G0 (S.φ X x) * S.Pk (y - x))‖ ^ 2
  simp only [RCLike.norm_conj, norm_mul, G0_n, one_mul, integral_sub_left_eq_self (‖S.Pk ·‖ ^ 2), Pk_2] at b
  --> b : ∑ k ∈ S.P, ‖ip (𝐞 k) fun x => (starRingEnd ℂ) (G0 (S.φ X x) * S.Pk (y - x))‖ ^ 2 ≤ ↑S.N
  have this (a) : S.f X a y = S.g X a y + S.ω * conj (ip (𝐞 (S.k a)) fun x => conj (G0 (S.φ X x) * S.Pk (y - x))) := by
    simp only [f, W, mul_assoc, ← mul_sum, ip_conj]; congr 2
    --> ⊢ ∑ i ∈ S.P, ip (𝐞 i) (S.g X a) * 𝐞 i y = ip (fun x => …) (𝐞 (S.k a))
    simp only [ip, ← integral_mul_const]; rw [← ci_sum (by fun_prop)]
    --> ⊢ ∫ (x : T), ∑ i ∈ S.P, (starRingEnd ℂ) (𝐞 i x) * S.g X a x * 𝐞 i y = ∫ (x : T), (starRingEnd ℂ) ((starRingEnd ℂ) (G0 (S.φ X x) * S.Pk (y - x))) * 𝐞 (S.k a) x
    simp only [Complex.conj_conj, Pk, mul_sum, sum_mul, g, e_sub']; congr! 3; /-> x✝ : Z;  a✝ : x✝ ∈ S.P  ⊢ (starRingEnd ℂ) (𝐞 x✝ x✝¹) * (G0 (S.φ X x✝¹) * 𝐞 (S.k a) x✝¹) * 𝐞 x✝ y = G0 (S.φ X x✝¹) * (𝐞 x✝ y * (starRingEnd ℂ) (𝐞 x✝ x✝¹)) * 𝐞 (S.k a) x✝¹ -/ ring
  have w : ‖S.ω‖ ^ 2 ≤ 2 := by simp [Complex.sq_norm, ω]; /-> ⊢ S.c * S.c + S.σ * S.σ ≤ 2 -/ linarith [S.cs, S.c1]
  simp only [this]; grw [sum_le_sum fun a _ => nsq_le _ _]
  --> ⊢ ∑ i, (2 * ‖S.g X i y‖ ^ 2 + 2 * ‖S.ω * (starRingEnd ℂ) (ip (𝐞 (S.k i)) fun x => (starRingEnd ℂ) (G0 (S.φ X x) * S.Pk (y - x)))‖ ^ 2) ≤ 6 * ↑S.N
  simp only [g, norm_mul, G0_n, e_norm, mul_pow, RCLike.norm_conj, sum_add_distrib, ← mul_sum]
  --> ⊢ 2 * (1 ^ 2 * ∑ i, 1 ^ 2) + 2 * (‖S.ω‖ ^ 2 * ∑ i, ‖ip (𝐞 (S.k i)) …‖ ^ 2) ≤ 6 * ↑S.N
  rw [P, sum_map] at b; grw [b, w]; simp; /-> b : ∑ x, ‖ip (𝐞 (S.k x)) fun x => (starRingEnd ℂ) (G0 (S.φ X x) * S.Pk (y - x))‖ ^ 2 ≤ ↑S.N  ⊢ 2 * ↑S.N + 2 * (2 * ↑S.N) ≤ 6 * ↑S.N -/ linarith
def gd (d x : T) := S.u.f x - S.u.f (x - d)
def θ (X : TN S.N) (d y : T) := ∑ i, S.gd d (y - X i)
@[fun_prop] lemma gd_c : Continuous fun p : T × T => S.gd p.1 p.2 := by unfold gd; /-> ⊢ Continuous fun p => S.u.f p.2 - S.u.f (p.2 - p.1) -/ fun_prop
@[fun_prop] lemma θ_c : Continuous fun p : TN S.N × T × T => S.θ p.1 p.2.1 p.2.2 := by unfold θ; /-> ⊢ Continuous fun p => ∑ i, S.gd p.2.1 (p.2.2 - p.1 i) -/ fun_prop
lemma ker_g (X q d) : ker (S.g X) q d = S.Pk d * ip (𝐞 q) fun y => G0 (S.θ X d y) := by
  rw [← ip_mul, ker]; congr! 2 with y
  --> y : T  ⊢ ∑ a, S.g X a y * (starRingEnd ℂ) (S.g X a (y - d)) = S.Pk d * G0 (S.θ X d y)
  have : G0 (S.θ X d y) = G0 (S.φ X y) * conj (G0 (S.φ X (y - d))) := by
    simp [G0, ← Complex.exp_conj, ← Complex.exp_add, θ, gd, φ, sub_right_comm y d]; /-> ⊢ Complex.exp ((∑ i, ↑(S.u.f (y - X i)) - ∑ i, ↑(S.u.f (y - X i - d))) * Complex.I) = Complex.exp ((∑ i, ↑(S.u.f (y - X i))) * Complex.I + -((∑ i, ↑(S.u.f (y - X i - d))) * Complex.I)) -/ ring_nf
  simp only [Pk, P, sum_map, sum_mul, this, g, e_sub', map_mul, Complex.conj_conj]; congr! 1 with a
  --> a : Fin S.N;  a✝ : a ∈ univ
  --> ⊢ G0 (S.φ X y) * 𝐞 (S.k a) y * ((starRingEnd ℂ) (G0 (S.φ X (y - d))) * ((starRingEnd ℂ) (𝐞 (S.k a) y) * 𝐞 (S.k a) d)) = 𝐞 (S.k a) d * (G0 (S.φ X y) * (starRingEnd ℂ) (G0 (S.φ X (y - d))))
  linear_combination G0 (S.φ X y) * conj (G0 (S.φ X (y - d))) * 𝐞 (S.k a) d * e_one (S.k a) y
def M (X : TN S.N) (q k : Z) := ip (𝐞 k) (ker (S.g X) q)
def g3 (X : TN S.N) (q : Z) (d : T) := S.Pk d * ip (𝐞 q) fun y => G3 (S.θ X d y)
def M3 (X : TN S.N) (q k : Z) := ip (𝐞 k) (S.g3 X q)
@[fun_prop] lemma g3_c (q) : Continuous fun p : TN S.N × T => S.g3 p.1 q p.2 := by unfold g3 ip; /-> ⊢ Continuous fun p => S.Pk p.2 * ∫ (x : T), (starRingEnd ℂ) (𝐞 q x) * (fun y => G3 (S.θ p.1 p.2 y)) x -/ fun_prop
@[fun_prop] lemma M3_c (q k) : Continuous fun X => S.M3 X q k := by unfold M3 ip; /-> ⊢ Continuous fun X => ∫ (x : T), (starRingEnd ℂ) (𝐞 k x) * S.g3 X q x -/ fun_prop
@[fun_prop] lemma M_c (q k) : Continuous fun X => S.M X q k := by unfold M ker ip; /-> ⊢ Continuous fun X => ∫ (x : T), (starRingEnd ℂ) (𝐞 k x) * (fun d => ∫ (x : T), (starRingEnd ℂ) (𝐞 q x) * (fun y => ∑ a, S.g X a y * (starRingEnd ℂ) (S.g X a (y - d))) x) x -/ fun_prop
def γ (X : TN S.N) (q : Z) (d : T) := ker (S.f X) q d
@[fun_prop] lemma γ_c (q) : Continuous fun p : TN S.N × T => S.γ p.1 q p.2 := by unfold γ ker ip; /-> ⊢ Continuous fun p => ∫ (x : T), (starRingEnd ℂ) (𝐞 q x) * (fun y => ∑ a, S.f p.1 a y * (starRingEnd ℂ) (S.f p.1 a (y - p.2))) x -/ fun_prop
structure Big (B : Finset Z) (q : Z) : Prop where
  a : ∀ p ∈ S.U, S.In B p
  b : ∀ p ∈ S.U, S.In B (q - p)
  c : ∀ p ∈ S.U, S.In B (q + p)
lemma ex_big (q) : ∃ B, S.Big B q := by
  obtain ⟨B, h⟩ := S.ex_B (S.U.biUnion fun p => {p, q - p, q + p})
  --> B : Finset Z;  h : ∀ p ∈ S.U.biUnion fun p => {p, q - p, q + p}, S.In B p
  refine ⟨B, ?_, ?_, ?_⟩ <;> exact fun p hp => h _ (mem_biUnion.2 ⟨p, hp, by simp⟩)
variable {S} {B : Finset Z} {q : Z}
lemma Big.z (h : S.Big B q) : S.In B 0 := h.a _ S.U0
lemma Big.iq (h : S.Big B q) : S.In B q := by simpa using h.b _ S.U0
lemma Big.m (h : S.Big B q) {l} (hl : S.m q l ≠ 0) (p) (hp : p ∈ S.U) : l - p ∈ B := by
  by_cases a : l ∈ S.P; /-> a : l ∈ S.P -/ exact h.a p hp l a
  --> a : l ∉ S.P
  simpa [← sub_sub] using h.c p hp (l + q) (by simpa [Sea.m, n, a] using hl)
lemma Big.γ (h : S.Big B q) (X) : S.γ X q = fun d => ker (S.g X) q d + ∑ k ∈ B, S.z q k * S.M X q k * 𝐞 k d := by
  have c : Continuous (ker (S.g X) q) := by unfold ker ip; /-> ⊢ Continuous fun d => ∫ (x : T), (starRingEnd ℂ) (𝐞 q x) * (fun y => ∑ a, S.g X a y * (starRingEnd ℂ) (S.g X a (y - d))) x -/ fun_prop
  refine ip_ext (by fun_prop) (by fun_prop) fun k => (ker_co (by fun_prop) _ _).trans ?_
  --> k : Z  ⊢ ∑ a, ip (𝐞 (k + q)) (S.f X a) * (starRingEnd ℂ) (ip (𝐞 k) (S.f X a)) = ip (𝐞 k) …
  trans (1 + S.z q k) * S.M X q k
  --> ⊢ ∑ a, ip (𝐞 (k + q)) (S.f X a) * (starRingEnd ℂ) (ip (𝐞 k) (S.f X a)) = (1 + S.z q k) * S.M X q k
  · rw [M, ker_co (by fun_prop), mul_sum, ← ωω]; congr! 1; erw [S.W_co (by fun_prop), S.W_co (by fun_prop), map_mul]; /-> x✝ : Fin S.N;  a✝ : x✝ ∈ univ  ⊢ (1 + ↑(S.n (k + q)) * S.ω) * ip (𝐞 (k + q)) (S.g X x✝) * ((starRingEnd ℂ) (1 + ↑(S.n k) * S.ω) * (starRingEnd ℂ) (ip (𝐞 k) (S.g X x✝))) = (1 + ↑(S.n (k + q)) * S.ω) * (starRingEnd ℂ) (1 + ↑(S.n k) * S.ω) * (ip (𝐞 (k + q)) (S.g X x✝) * (starRingEnd ℂ) (ip (𝐞 k) (S.g X x✝))) -/ ring
  --> ⊢ (1 + S.z q k) * S.M X q k = ip (𝐞 k) fun d => ker (S.g X) q d + ∑ k ∈ B, S.z q k * S.M X q k * 𝐞 k d
  ipl [ip_e]; by_cases e : k ∈ B
  --> e : k ∈ B
  --> ⊢ (1 + S.z q k) * S.M X q k = ip (𝐞 k) (ker (S.g X) q) + ∑ x ∈ B, S.z q x * S.M X q x * if k = x then 1 else 0
  · simp [e, M, add_mul]
  --> e : k ∉ B
  --> ⊢ (1 + S.z q k) * S.M X q k = ip (𝐞 k) (ker (S.g X) q) + ∑ x ∈ B, S.z q x * S.M X q x * if k = x then 1 else 0
  have : S.m q k = 0 := by_contra fun a => e (by simpa using h.m a 0 S.U0)
  simp [e, M, show S.z q k = 0 by apply Complex.ext <;> simp [Dat.z, this]]
variable (S)
lemma φ_eq (X y) : (S.φ X y : ℂ) = S.N * S.u.c 0 + ∑ p ∈ S.U, S.u.c p * S.r p X * 𝐞 p y := by
  simp only [φ, Complex.ofReal_sum, S.u.eq]
  --> ⊢ ∑ x, ∑ q ∈ S.U, ↑(S.u.c q) * 𝐞 q (y - X x) = ↑S.N * ↑(S.u.c 0) + ∑ p ∈ S.U, ↑(S.u.c p) * S.r p X * 𝐞 p y
  rw [sum_comm, ← add_sum_erase _ _ S.U0, ← add_sum_erase _ _ S.U0, ← add_assoc]; congr! 2 with p hp
  --> ⊢ ∑ x, ↑(S.u.c 0) * 𝐞 0 (y - X x) = ↑S.N * ↑(S.u.c 0) + ↑(S.u.c 0) * S.r 0 X * 𝐞 0 y
  · simp [r]
  --> p : Z;  hp : p ∈ S.U.erase 0  ⊢ ∑ x, ↑(S.u.c p) * 𝐞 p (y - X x) = ↑(S.u.c p) * S.r p X * 𝐞 p y
  · simp only [r, R, if_neg (ne_of_mem_erase hp), map_sum, mul_sum, sum_mul, e_sub']; congr! 1; /-> x✝ : Fin S.N;  a✝ : x✝ ∈ univ  ⊢ ↑(S.u.c p) * (𝐞 p y * (starRingEnd ℂ) (𝐞 p (X x✝))) = ↑(S.u.c p) * (starRingEnd ℂ) (𝐞 p (X x✝)) * 𝐞 p y -/ ring
lemma θ_φ (X d y) : S.θ X d y = S.φ X y - S.φ X (y - d) := by simp [θ, gd, φ, sub_right_comm y d]
lemma θ_eq (X d y) : (S.θ X d y : ℂ) = ∑ p ∈ S.U, S.u.c p * S.r p X * (1 - conj (𝐞 p d)) * 𝐞 p y := by
  simp only [θ_φ, Complex.ofReal_sub, φ_eq, add_sub_add_left_eq_sub, ← sum_sub_distrib, e_sub']; congr! 1; /-> x✝ : Z;  a✝ : x✝ ∈ S.U  ⊢ ↑(S.u.c x✝) * S.r x✝ X * 𝐞 x✝ y - ↑(S.u.c x✝) * S.r x✝ X * (𝐞 x✝ y * (starRingEnd ℂ) (𝐞 x✝ d)) = ↑(S.u.c x✝) * S.r x✝ X * (1 - (starRingEnd ℂ) (𝐞 x✝ d)) * 𝐞 x✝ y -/ ring
lemma θ_co (X d p) : ip (𝐞 p) (fun y => S.θ X d y) = S.u.c p * S.r p X * (1 - conj (𝐞 p d)) := by ipl [θ_eq, ip_e]; /-> ⊢ (∑ x ∈ S.U, ↑(S.u.c x) * S.r x X * (1 - (starRingEnd ℂ) (𝐞 x d)) * if p = x then 1 else 0) = … -/ simp +contextual [S.u.sp]
lemma M_eq (hq : q ≠ 0) (X k) : S.M X q k = Complex.I * S.m q k * S.u.c q * S.r q X -
    ∑ p ∈ S.U, S.τ p q k * (S.u.c p * S.u.c (q - p) / 2 * (S.r p X * S.r (q - p) X)) + S.M3 X q k := by
  have this (d) : ker (S.g X) q d = Complex.I * S.u.c q * S.r q X * (S.Pk d - S.Pk d * conj (𝐞 q d)) -
      ∑ p ∈ S.U, S.u.c p * S.u.c (q - p) / 2 * (S.r p X * S.r (q - p) X) * (S.Pk d - S.Pk d * conj (𝐞 p d) - S.Pk d * conj (𝐞 (q - p) d) + S.Pk d * conj (𝐞 (p + (q - p)) d)) + S.g3 X q d := by
    have a (y) : G0 (S.θ X d y) = 𝐞 0 y + Complex.I * S.θ X d y - 2⁻¹ * ∑ p ∈ S.U, S.u.c p * S.r p X * (1 - conj (𝐞 p d)) * (𝐞 p y * S.θ X d y) + G3 (S.θ X d y) := by
      simp only [← mul_assoc, ← sum_mul, ← θ_eq]; simp [G3]; /-> ⊢ G0 (S.θ X d y) = 1 + Complex.I * ↑(S.θ X d y) - 2⁻¹ * ↑(S.θ X d y) * ↑(S.θ X d y) + (G0 (S.θ X d y) - 1 - ↑(S.θ X d y) * Complex.I + ↑(S.θ X d y) ^ 2 / 2) -/ ring
    have b (p) (f : T → ℂ) : ip (𝐞 q) (fun y => 𝐞 p y * f y) = ip (𝐞 (q - p)) f := by simp [ip, e_sub, mul_assoc]
    ipl [ker_g, a, b, θ_co, ip_e, if_neg hq]
    --> ⊢ S.Pk d * (0 + Complex.I * (↑(S.u.c q) * S.r q X * (1 - (starRingEnd ℂ) (𝐞 q d))) - 2⁻¹ * ∑ x ∈ S.U, ↑(S.u.c x) * S.r x X * (1 - (starRingEnd ℂ) (𝐞 x d)) * (↑(S.u.c (q - x)) * S.r (q - x) X * (1 - (starRingEnd ℂ) (𝐞 (q - x) d))) + ip (𝐞 q) fun x => G3 (S.θ X d x)) = …
    rw [mul_add, mul_sub, mul_sum, mul_sum]; congr 2; /-> ⊢ S.Pk d * (0 + …) = … -/ ring
    --> ⊢ ∑ i ∈ S.U, S.Pk d * (2⁻¹ * (↑(S.u.c i) * S.r i X * (1 - (starRingEnd ℂ) (𝐞 i d)) * (↑(S.u.c (q - i)) * S.r (q - i) X * (1 - (starRingEnd ℂ) (𝐞 (q - i) d))))) = …
    congr! 1; rw [e_add, map_mul]; /-> a✝ : x✝ ∈ S.U  ⊢ S.Pk d * (2⁻¹ * (↑(S.u.c x✝) * S.r x✝ X * (1 - (starRingEnd ℂ) (𝐞 x✝ d)) * (↑(S.u.c (q - x✝)) * S.r (q - x✝) X * (1 - (starRingEnd ℂ) (𝐞 (q - x✝) d))))) = ↑(S.u.c x✝) * ↑(S.u.c (q - x✝)) / 2 * (S.r x✝ X * S.r (q - x✝) X) * (S.Pk d - S.Pk d * (starRingEnd ℂ) (𝐞 x✝ d) - S.Pk d * (starRingEnd ℂ) (𝐞 (q - x✝) d) + S.Pk d * ((starRingEnd ℂ) (𝐞 x✝ d) * (starRingEnd ℂ) (𝐞 (q - x✝) d))) -/ ring
  rw [M, funext this]; ipl [Pk_co, Pk_c0]
  --> ⊢ Complex.I * ↑(S.u.c q) * S.r q X * (↑(S.n k) - ↑(S.n (k + q))) - ∑ x ∈ S.U, ↑(S.u.c x) * ↑(S.u.c (q - x)) / 2 * (S.r x X * S.r (q - x) X) * (↑(S.n k) - ↑(S.n (k + x)) - ↑(S.n (k + (q - x))) + ↑(S.n (k + (x + (q - x))))) + ip (𝐞 k) (S.g3 X q) = …
  simp only [m, τ, add_sub_cancel]; push_cast; congr 2; /-> ⊢ … = Complex.I * (↑(S.n k) - ↑(S.n (k + q))) * ↑(S.u.c q) * S.r q X -/ ring
  --> ⊢ ∑ x ∈ S.U, … * (… + ↑(S.n (k + q))) = ∑ x ∈ S.U, (↑(S.n k) - ↑(S.n (k + x)) - ↑(S.n (k + (q - x))) + ↑(S.n (k + q))) * (↑(S.u.c x) * ↑(S.u.c (q - x)) / 2 * (S.r x X * S.r (q - x) X))
  congr! 1; /-> a✝ : x✝ ∈ S.U  ⊢ ↑(S.u.c x✝) * ↑(S.u.c (q - x✝)) / 2 * (S.r x✝ X * S.r (q - x✝) X) * (↑(S.n k) - ↑(S.n (k + x✝)) - ↑(S.n (k + (q - x✝))) + ↑(S.n (k + q))) = (↑(S.n k) - ↑(S.n (k + x✝)) - ↑(S.n (k + (q - x✝))) + ↑(S.n (k + q))) * (↑(S.u.c x✝) * ↑(S.u.c (q - x✝)) / 2 * (S.r x✝ X * S.r (q - x✝) X)) -/ ring
def a (q p : Z) := S.u.c p * S.u.c (q - p) * S.S3 p q
def Wq (q : Z) := ∫ X, (∫ d, ‖S.g3 X q d‖ ^ 2) ∂S.μ
lemma Wq_nn (q) : 0 ≤ S.Wq q := by unfold Wq; /-> ⊢ 0 ≤ ∫ (X : TN S.N), ∫ (d : T), ‖S.g3 X q d‖ ^ 2 ∂S.μ -/ positivity
lemma M3_le (B : Finset Z) (f : Z → ℂ) (q) : ∫ X, ‖∑ k ∈ B, f k * S.M3 X q k‖ ^ 2 ∂S.μ ≤ (∑ k ∈ B, ‖f k‖ ^ 2) * S.Wq q := by
  rw [Wq, ← integral_const_mul]; refine ci_le fun X => ?_
  --> X : TN S.N  ⊢ ‖∑ k ∈ B, f k * S.M3 X q k‖ ^ 2 ≤ (∑ k ∈ B, ‖f k‖ ^ 2) * ∫ (d : T), ‖S.g3 X q d‖ ^ 2
  grw [← bessel B (by fun_prop), norm_sum_le, ← sum_mul_sq_le_sq_mul_sq]; /-> ⊢ (∑ i ∈ B, ‖f i * S.M3 X q i‖) ^ 2 ≤ (∑ i ∈ B, ‖f i‖ * ‖ip (𝐞 i) (S.g3 X q)‖) ^ 2 -/ simp [M3]
def Cr (B : Finset Z) (f : Z → ℂ) (q : Z) := (∫ X, conj (S.r q X) * ∑ k ∈ B, f k * S.M3 X q k ∂S.μ).re
lemma Cr_le {f : Z → ℂ} {b} (h : ∑ k ∈ B, ‖f k‖ ^ 2 ≤ S.s q * b) : |S.Cr B f q| ≤ S.s q * √b * √(S.Wq q) := by
  have s0 := S.s_nn q; have w0 := S.Wq_nn q
  --> s0 : 0 ≤ S.s q;  w0 : 0 ≤ S.Wq q
  rw [← Real.sqrt_sq s0, ← Real.sqrt_mul (sq_nonneg _), ← Real.sqrt_mul' _ w0, Cr, ← ci_re (by fun_prop)]
  --> ⊢ |∫ (x : TN S.N), ((starRingEnd ℂ) (S.r q x) * ∑ k ∈ B, f k * S.M3 x q k).re ∂S.μ| ≤ √(S.s q ^ 2 * b * S.Wq q)
  refine Real.abs_le_sqrt ((ci_cs (f := fun X => ‖S.r q X‖ ^ 2) (g := fun X => ‖∑ k ∈ B, f k * S.M3 X q k‖ ^ 2) fun X => ⟨sq_nonneg _, sq_nonneg _, ?_⟩).trans ?_)
  --> X : TN S.N
  --> ⊢ ((starRingEnd ℂ) (S.r q X) * ∑ k ∈ B, f k * S.M3 X q k).re ^ 2 ≤ ‖S.r q X‖ ^ 2 * ‖∑ k ∈ B, f k * S.M3 X q k‖ ^ 2
  · grw [← sq_abs, Complex.abs_re_le_norm]; /-> ⊢ ‖(starRingEnd ℂ) (S.r q X) * ∑ k ∈ B, f k * S.M3 X q k‖ ^ 2 ≤ ‖S.r q X‖ ^ 2 * ‖∑ k ∈ B, f k * S.M3 X q k‖ ^ 2 -/ simp [mul_pow]
  --> ⊢ (∫ (x : TN S.N), ‖S.r q x‖ ^ 2 ∂S.μ) * ∫ (x : TN S.N), ‖∑ k ∈ B, f k * S.M3 x q k‖ ^ 2 ∂S.μ ≤ S.s q ^ 2 * b * S.Wq q
  · grw [r2, M3_le, h]; /-> ⊢ S.s q * (S.s q * b * S.Wq q) ≤ S.s q ^ 2 * b * S.Wq q -/ linarith
lemma lin (hq : q ≠ 0) (B) (f : Z → ℂ) : (∫ X, conj (S.r q X) * ∑ k ∈ B, f k * S.M X q k ∂S.μ).re =
    S.u.c q * S.s q * ∑ k ∈ B, -(f k).im * S.m q k - ∑ p ∈ S.U, S.a q p / 2 * ∑ k ∈ B, (f k).re * S.τ p q k + S.Cr B f q := by
  have this (k) : ∫ X, conj (S.r q X) * S.M X q k ∂S.μ = ⟨-∑ p ∈ S.U, S.a q p / 2 * S.τ p q k, S.u.c q * S.s q * S.m q k⟩ + ∫ X, conj (S.r q X) * S.M3 X q k ∂S.μ := by
    simp only [S.M_eq hq, mul_add, mul_sub, mul_sum, mul_left_comm (conj _) (_ * _), mul_left_comm (conj _) (_ / _), mul_left_comm (conj _) (Complex.ofReal _)]
    --> ⊢ ∫ (X : TN S.N), Complex.I * ↑(S.m q k) * ↑(S.u.c q) * ((starRingEnd ℂ) (S.r q X) * S.r q X) - ∑ x ∈ S.U, ↑(S.τ x q k) * (↑(S.u.c x) * ↑(S.u.c (q - x)) / 2 * ((starRingEnd ℂ) (S.r q X) * (S.r x X * S.r (q - x) X))) + … ∂S.μ = { re := -∑ p ∈ S.U, S.a q p / 2 * S.τ p q k, im := S.u.c q * S.s q * S.m q k } + ∫ (X : TN S.N), (starRingEnd ℂ) (S.r q X) * S.M3 X q k ∂S.μ
    il [r2', r3]; congr 1
    --> ⊢ Complex.I * ↑(S.m q k) * ↑(S.u.c q) * ↑(S.s q) - ∑ x ∈ S.U, ↑(S.τ x q k) * (↑(S.u.c x) * ↑(S.u.c (q - x)) / 2 * ↑(S.S3 x q)) = …
    apply Complex.ext <;> simp [a]
    --> ⊢ ∑ x ∈ S.U, S.τ x q k * (S.u.c x * S.u.c (q - x) / 2 * S.S3 x q) = ∑ p ∈ S.U, S.u.c p * S.u.c (q - p) * S.S3 p q / 2 * S.τ p q k
    · congr! 1; /-> a✝ : x✝ ∈ S.U  ⊢ S.τ x✝ q k * (S.u.c x✝ * S.u.c (q - x✝) / 2 * S.S3 x✝ q) = S.u.c x✝ * S.u.c (q - x✝) * S.S3 x✝ q / 2 * S.τ x✝ q k -/ ring
    --> ⊢ S.m q k * S.u.c q * S.s q = S.u.c q * S.s q * S.m q k
    · ring
  conv_lhs => simp only [mul_sum]
  --> ⊢ (∫ (X : TN S.N), ∑ i ∈ B, (starRingEnd ℂ) (S.r q X) * (f i * S.M X q i) ∂S.μ).re = …
  il [mul_left_comm (conj _), this, mul_add, sum_add_distrib, Complex.add_re]
  --> ⊢ (∑ x ∈ B, f x * { re := -∑ p ∈ S.U, S.a q p / 2 * S.τ p q x, im := S.u.c q * S.s q * S.m q x }).re + (∑ x ∈ B, f x * ∫ (X : TN S.N), (starRingEnd ℂ) (S.r q X) * S.M3 X q x ∂S.μ).re = …
  congr 1; swap; /-> ⊢ (∑ x ∈ B, f x * ∫ (X : TN S.N), (starRingEnd ℂ) (S.r q X) * S.M3 X q x ∂S.μ).re = S.Cr B f q -/ il [Cr, mul_sum, mul_left_comm (conj _)]
  --> ⊢ (∑ x ∈ B, f x * { re := -∑ p ∈ S.U, S.a q p / 2 * S.τ p q x, im := S.u.c q * S.s q * S.m q x }).re = S.u.c q * S.s q * ∑ k ∈ B, -(f k).im * S.m q k - ∑ p ∈ S.U, S.a q p / 2 * ∑ k ∈ B, (f k).re * S.τ p q k
  simp only [Complex.re_sum, Complex.mul_re, mul_neg, mul_sum, sum_comm (s := S.U), ← sum_sub_distrib, mul_left_comm (Complex.re _)]
  --> ⊢ ∑ x ∈ B, (-∑ x_1 ∈ S.U, S.a q x_1 / 2 * ((f x).re * S.τ x_1 q x) - (f x).im * (S.u.c q * S.s q * S.m q x)) = ∑ x ∈ B, (S.u.c q * S.s q * (-(f x).im * S.m q x) - ∑ x_1 ∈ S.U, S.a q x_1 / 2 * ((f x).re * S.τ x_1 q x))
  congr! 1; /-> a✝ : x✝ ∈ B  ⊢ -∑ x ∈ S.U, S.a q x / 2 * ((f x✝).re * S.τ x q x✝) - (f x✝).im * (S.u.c q * S.s q * S.m q x✝) = S.u.c q * S.s q * (-(f x✝).im * S.m q x✝) - ∑ x ∈ S.U, S.a q x / 2 * ((f x✝).re * S.τ x q x✝) -/ ring
def rho (X : TN S.N) (q : Z) := S.γ X q 0 - if q = 0 then (S.N : ℂ) else 0
@[fun_prop] lemma rho_c (q) : Continuous fun X => S.rho X q := by unfold rho; /-> ⊢ Continuous fun X => S.γ X q 0 - if q = 0 then ↑S.N else 0 -/ fun_prop
variable {S}
lemma Big.rho (h : S.Big B q) (X) : S.rho X q = ∑ k ∈ B, S.z q k * S.M X q k := by
  simp [Dat.rho, h.γ, ker_g, θ, gd, G0, ip, integral_conj, int_e, Pk]
lemma Big.zz (h : S.Big B q) : ∑ k ∈ B, ‖S.z q k‖ ^ 2 = S.s q * (4 * S.c) := by
  have this (k) : ‖S.z q k‖ ^ 2 = 2 * S.c * S.m q k ^ 2 := by simp [Complex.sq_norm, Dat.z]; /-> ⊢ S.c * S.m q k ^ 2 * (S.c * S.m q k ^ 2) + S.σ * S.m q k * (S.σ * S.m q k) = 2 * S.c * S.m q k ^ 2 -/ nb <;> linarith [S.cs]
  simp only [this, ← mul_sum, lune h.z h.iq]; /-> ⊢ 2 * S.c * (2 * S.s q) = S.s q * (4 * S.c) -/ ring
lemma Big.zτ (h : S.Big B q) {p} (hp : p ∈ S.U) : ∑ k ∈ B, S.z q k * S.τ p q k = -2 * S.c * S.S3 p q := by
  apply Complex.ext <;> simp [Dat.z, mul_assoc, ← mul_sum, lune2 h.z h.iq (h.a p hp) (h.b p hp)]; /-> ⊢ S.c * (2 * S.S3 p q) = 2 * (S.c * S.S3 p q) -/ ring
def FF (S : Dat) (q : Z) (X : TN S.N) := ∑ p ∈ S.U, S.a q p * (S.r p X * S.r (q - p) X)
@[fun_prop] lemma FF_c (q) : Continuous (S.FF q) := by unfold FF; /-> ⊢ Continuous fun X => ∑ p ∈ S.U, ↑(S.a q p) * (S.r p X * S.r (q - p) X) -/ fun_prop
lemma Big.rho2 (h : S.Big B q) (hq : q ≠ 0) (X) : S.rho X q = -(2 * S.σ * S.s q * S.u.c q) * S.r q X + (S.c * S.FF q X + ∑ k ∈ B, S.z q k * S.M3 X q k) := by
  have : ∑ k ∈ B, S.z q k * Complex.I * S.m q k = -(2 * S.σ * S.s q) := by
    have this (k) : S.m q k ^ 2 * S.m q k = S.m q k := by nb
    apply Complex.ext <;> simp [Dat.z, mul_assoc, ← mul_sum, ← sq, this, lune h.z h.iq]; /-> ⊢ S.σ * (2 * S.s q) = 2 * (S.σ * S.s q) -/ ring
  simp only [h.rho, S.M_eq hq, mul_add, mul_sub, sum_add_distrib, sum_sub_distrib, mul_sum, FF]
  --> ⊢ ∑ x ∈ B, S.z q x * (Complex.I * ↑(S.m q x) * ↑(S.u.c q) * S.r q X) - ∑ x ∈ B, ∑ i ∈ S.U, S.z q x * (↑(S.τ i q x) * (↑(S.u.c i) * ↑(S.u.c (q - i)) / 2 * (S.r i X * S.r (q - i) X))) + ∑ x ∈ B, S.z q x * S.M3 X q x = … + (∑ i ∈ S.U, ↑S.c * (↑(S.a q i) * (S.r i X * S.r (q - i) X)) + ∑ x ∈ B, S.z q x * S.M3 X q x)
  rw [sum_comm, ← add_assoc, sub_eq_add_neg, ← sum_neg_distrib]
  --> ⊢ … + ∑ x ∈ S.U, -∑ x_1 ∈ B, S.z q x_1 * (↑(S.τ x q x_1) * (↑(S.u.c x) * ↑(S.u.c (q - x)) / 2 * (S.r x X * S.r (q - x) X))) + ∑ x ∈ B, S.z q x * S.M3 X q x = … + … + ∑ x ∈ B, S.z q x * S.M3 X q x
  simp only [← mul_assoc, ← sum_mul, this]
  --> ⊢ -(2 * ↑S.σ * ↑(S.s q)) * ↑(S.u.c q) * S.r q X + ∑ x ∈ S.U, -((∑ i ∈ B, S.z q i * ↑(S.τ x q i)) * (↑(S.u.c x) * ↑(S.u.c (q - x)) / 2) * S.r x X * S.r (q - x) X) + ∑ x ∈ B, S.z q x * S.M3 X q x = … + ∑ x ∈ S.U, ↑S.c * ↑(S.a q x) * S.r x X * S.r (q - x) X + ∑ x ∈ B, S.z q x * S.M3 X q x
  congr 2; /-> ⊢ -(2 * ↑S.σ * ↑(S.s q)) * ↑(S.u.c q) * S.r q X = -(2 * ↑S.σ * ↑(S.s q) * ↑(S.u.c q)) * S.r q X -/ ring
  --> ⊢ ∑ x ∈ S.U, -((∑ i ∈ B, S.z q i * ↑(S.τ x q i)) * (↑(S.u.c x) * ↑(S.u.c (q - x)) / 2) * S.r x X * S.r (q - x) X) = ∑ x ∈ S.U, ↑S.c * ↑(S.a q x) * S.r x X * S.r (q - x) X
  congr! 1 with p hp; rw [h.zτ hp, Dat.a]; push_cast; /-> p : Z;  hp : p ∈ S.U  ⊢ -(-2 * ↑S.c * ↑(S.S3 p q) * (↑(S.u.c p) * ↑(S.u.c (q - p)) / 2) * S.r p X * S.r (q - p) X) = ↑S.c * (↑(S.u.c p) * ↑(S.u.c (q - p)) * ↑(S.S3 p q)) * S.r p X * S.r (q - p) X -/ ring
variable (S)
def Sq (q : Z) := ∫ X, ‖S.r q X + S.rho X q‖ ^ 2 ∂S.μ
lemma Sq_0 : S.Sq 0 = 0 := by obtain ⟨B, h⟩ := S.ex_big 0; /-> B : Finset Z;  h : S.Big B 0 -/ simp [Sq, h.rho, r]
def _root_.J.ph (j : ℕ) (u v a b t d : ℝ) := if j = 0 then v * t else if j = 1 then v * t * t else if j = 2 then v * t * ((d + t) * 0.5) else v * t * (v * t) * (u * a * b)
def Lam (j : ℕ) (q : Z) := ∑ p ∈ S.U, S.u.c p * ph j (S.u.c p) (S.u.c (q - p)) (S.s p) (S.s (q - p)) (S.tt p q) (max 0 (S.s p + S.s (q - p) - S.s q))
lemma a_le (q p) : |S.a q p| ≤ S.u.c p * (S.u.c (q - p) * S.tt p q) := by
  have := S.u.nn p; have := S.u.nn (q - p)
  --> this✝ : 0 ≤ S.u.c p;  this : 0 ≤ S.u.c (q - p)
  grw [← S3_le]; /-> ⊢ |S.a q p| ≤ S.u.c p * (S.u.c (q - p) * |S.S3 p q|) -/ simp [a, abs_of_nonneg (S.u.nn _), mul_assoc]
lemma FF_le (hq : q ≠ 0) : ∫ X, ‖S.FF q X‖ ^ 2 ∂S.μ ≤ S.s q * S.Lam 0 q ^ 2 + 4 * S.Lam 3 q := by
  refine (S.varF S.U hq (S.a q) (by simp [a, S.S3_0]) (by simp [a, S3_sym, mul_comm]) (by simp +contextual [a, S.u.sp])).trans ?_
  --> ⊢ S.s q * (∑ p ∈ S.U, |S.a q p|) ^ 2 + 4 * ∑ p ∈ S.U, S.a q p ^ 2 * (S.s p * S.s (q - p)) ≤ …
  have := S.s_nn q
  --> this : 0 ≤ S.s q
  unfold Lam; gcongr _ * (∑ p ∈ _, ?_) ^ 2 + _ * ∑ p ∈ _, ?_ with p _ p; /-> p : Z;  a✝ : p ∈ S.U  ⊢ |S.a q p| ≤ S.u.c p * ph 0 (S.u.c p) (S.u.c (q - p)) (S.s p) (S.s (q - p)) (S.tt p q) (max 0 (S.s p + S.s (q - p) - S.s q)) -/ exact S.a_le _ _
  --> p : Z;  a✝ : p ∈ S.U
  --> ⊢ S.a q p ^ 2 * (S.s p * S.s (q - p)) ≤ S.u.c p * ph 3 (S.u.c p) (S.u.c (q - p)) (S.s p) (S.s (q - p)) (S.tt p q) (max 0 (S.s p + S.s (q - p) - S.s q))
  have := S.s_nn p; have := S.s_nn (q - p)
  --> this✝ : 0 ≤ S.s p;  this : 0 ≤ S.s (q - p)
  grw [← sq_abs, a_le]; simp [ph]; /-> ⊢ (S.u.c p * (S.u.c (q - p) * S.tt p q)) ^ 2 * (S.s p * S.s (q - p)) ≤ S.u.c p * (S.u.c (q - p) * S.tt p q * (S.u.c (q - p) * S.tt p q) * (S.u.c p * S.s p * S.s (q - p))) -/ linarith
variable {S}
lemma Big.Sq (h : S.Big B q) (hq : q ≠ 0) {o} (ho : o = 1 - 2 * S.σ * S.s q * S.u.c q) : S.Sq q ≤ o ^ 2 * S.s q + 2 * (|o| * (S.c * S.Lam 1 q + S.s q * √(4 * S.c) * √(S.Wq q))) +
    (2 * (S.c ^ 2 * (S.s q * S.Lam 0 q ^ 2 + 4 * S.Lam 3 q)) + 2 * (S.s q * (4 * S.c) * S.Wq q)) := by
  have c0 := S.c0
  --> c0 : 0 ≤ S.c
  refine (ci_le (g := fun X => o ^ 2 * ‖S.r q X‖ ^ 2 + 2 * (o * (S.c * (conj (S.r q X) * S.FF q X).re + (conj (S.r q X) * ∑ k ∈ B, S.z q k * S.M3 X q k).re)) +
    (2 * (S.c ^ 2 * ‖S.FF q X‖ ^ 2) + 2 * ‖∑ k ∈ B, S.z q k * S.M3 X q k‖ ^ 2)) fun X => ?_).trans ?_
  --> X : TN S.N
  --> ⊢ ‖S.r q X + S.rho X q‖ ^ 2 ≤ o ^ 2 * ‖S.r q X‖ ^ 2 + 2 * (o * (S.c * ((starRingEnd ℂ) (S.r q X) * S.FF q X).re + ((starRingEnd ℂ) (S.r q X) * ∑ k ∈ B, S.z q k * S.M3 X q k).re)) + (2 * (S.c ^ 2 * ‖S.FF q X‖ ^ 2) + 2 * ‖∑ k ∈ B, S.z q k * S.M3 X q k‖ ^ 2)
  · rw [h.rho2 hq, ← add_assoc, show S.r q X + _ = o * S.r q X by simp [ho]; ring, nsq_add]; grw [nsq_le]
    --> ⊢ ‖↑o * S.r q X‖ ^ 2 + 2 * ((starRingEnd ℂ) (↑o * S.r q X) * (↑S.c * S.FF q X + ∑ k ∈ B, S.z q k * S.M3 X q k)).re + (2 * ‖↑S.c * S.FF q X‖ ^ 2 + …) ≤ o ^ 2 * ‖S.r q X‖ ^ 2 + 2 * (o * (S.c * ((starRingEnd ℂ) (S.r q X) * S.FF q X).re + ((starRingEnd ℂ) (S.r q X) * ∑ k ∈ B, S.z q k * S.M3 X q k).re)) + (2 * (S.c ^ 2 * ‖S.FF q X‖ ^ 2) + 2 * ‖∑ k ∈ B, S.z q k * S.M3 X q k‖ ^ 2)
    generalize ∑ k ∈ B, S.z q k * S.M3 X q k = x
    --> x : ℂ
    --> ⊢ ‖↑o * S.r q X‖ ^ 2 + 2 * ((starRingEnd ℂ) (↑o * S.r q X) * (↑S.c * S.FF q X + x)).re + (2 * ‖↑S.c * S.FF q X‖ ^ 2 + 2 * ‖x‖ ^ 2) ≤ o ^ 2 * ‖S.r q X‖ ^ 2 + 2 * (o * (… + ((starRingEnd ℂ) (S.r q X) * x).re)) + (2 * (S.c ^ 2 * ‖S.FF q X‖ ^ 2) + 2 * ‖x‖ ^ 2)
    simp [mul_pow]; /-> ⊢ o * (S.r q X).re * (S.c * (S.FF q X).re + x.re) + o * (S.r q X).im * (S.c * (S.FF q X).im + x.im) ≤ o * (S.c * ((S.r q X).re * (S.FF q X).re + (S.r q X).im * (S.FF q X).im) + ((S.r q X).re * x.re + (S.r q X).im * x.im)) -/ linarith
  --> ⊢ ∫ (x : TN S.N), o ^ 2 * ‖S.r q x‖ ^ 2 + 2 * (o * (S.c * ((starRingEnd ℂ) (S.r q x) * S.FF q x).re + ((starRingEnd ℂ) (S.r q x) * ∑ k ∈ B, S.z q k * S.M3 x q k).re)) + (2 * (S.c ^ 2 * ‖S.FF q x‖ ^ 2) + 2 * ‖∑ k ∈ B, S.z q k * S.M3 x q k‖ ^ 2) ∂S.μ ≤ …
  il [r2]; grw [S.FF_le hq, M3_le, h.zz]
  --> ⊢ o ^ 2 * S.s q + 2 * (o * (S.c * (∫ (x : TN S.N), (starRingEnd ℂ) (S.r q x) * S.FF q x ∂S.μ).re + (∫ (x : TN S.N), (starRingEnd ℂ) (S.r q x) * ∑ k ∈ B, S.z q k * S.M3 x q k ∂S.μ).re)) + … ≤ o ^ 2 * S.s q + 2 * (|o| * (S.c * S.Lam 1 q + S.s q * √(4 * S.c) * √(S.Wq q))) + (2 * (S.c ^ 2 * (S.s q * S.Lam 0 q ^ 2 + 4 * S.Lam 3 q)) + 2 * (S.s q * (4 * S.c) * S.Wq q))
  gcongr _ + 2 * ?_ + _
  --> ⊢ o * … ≤ |o| * …
  grw [← S.Cr_le h.zz.le, le_abs_self (o * _), abs_mul, abs_add_le, abs_mul, abs_of_nonneg c0, Cr]; gcongr
  --> ⊢ |(∫ (x : TN S.N), (starRingEnd ℂ) (S.r q x) * S.FF q x ∂S.μ).re| ≤ S.Lam 1 q
  il [FF, mul_sum, mul_left_comm (conj _) (Complex.ofReal _), r3]; norm_cast
  --> ⊢ |∑ i ∈ S.U, S.a q i * S.S3 i q| ≤ S.Lam 1 q
  refine (abs_sum_le_sum_abs _ _).trans (sum_le_sum fun p _ => (norm_mul_le_of_le (α := ℝ) (S.a_le _ _) (S.S3_le _ _)).trans_eq (mul_assoc ..))
variable (S)
def Xq (q : Z) := ∫ X, (∫ d, S.V.f d * ‖S.γ X q d‖ ^ 2) ∂S.μ
def Zq (q : Z) := ∫ d, S.V.f d * ‖S.Pk d * (1 - conj (𝐞 q d))‖ ^ 2
variable {S}
lemma Big.Zq (h : S.Big B q) : S.Zq q = ∑ k ∈ B, ∑ l ∈ B, S.V.c (k - l) * (S.m q k * S.m q l) := by
  have : (fun d => S.Pk d * (1 - conj (𝐞 q d))) = fun d => ∑ k ∈ B, S.m q k * 𝐞 k d := ip_ext (by fun_prop) (by fun_prop) fun k => by
    --> k : Z
    --> ⊢ (ip (𝐞 k) fun d => S.Pk d * (1 - (starRingEnd ℂ) (𝐞 q d))) = ip (𝐞 k) fun d => ∑ k ∈ B, ↑(S.m q k) * 𝐞 k d
    ipl [mul_sub, mul_one, Pk_co, Pk_c0, ip_e, ← Complex.ofReal_sub, ← m.eq_1]
    --> ⊢ ↑(S.m q k) = ∑ x ∈ B, ↑(S.m q x) * if k = x then 1 else 0
    by_cases e : S.m q k = 0; /-> e : S.m q k = 0 -/ simp [e]
    --> e : ¬S.m q k = 0
    simp [show k ∈ B by simpa using h.m e 0 S.U0]
  simp only [Dat.Zq, congrFun this, TP.quad]; /-> ⊢ ∑ k ∈ B, ∑ l ∈ B, S.V.c (k - l) * (↑(S.m q k) * (starRingEnd ℂ) ↑(S.m q l)).re = … -/ simp
lemma Big.Xq (h : S.Big B q) (hq : q ≠ 0) {x b j} (hx : ∀ k, ∑ l ∈ B, S.V.c (k - l) * S.m q l ^ 2 ≤ x) (hb : ∑ k ∈ B, (∑ l ∈ B, S.V.c (k - l) * S.m q l ^ 2) ^ 2 ≤ S.s q * b)
    (hj : j ≤ ∑ k ∈ B, ∑ l ∈ B, S.V.c (k - l) * (S.m q k ^ 2 * S.m q l ^ 2 - S.m q k * S.m q l)) :
    S.u.c q ^ 2 * S.s q * S.Zq q - S.Xq q ≤ 2 * S.u.c q * (S.σ * x * (S.Lam 2 q + 2 * (1 - S.c) * S.s q * S.Lam 0 q) + S.s q * √b * √(S.Wq q)) - S.u.c q ^ 2 * S.s q * S.σ ^ 2 * j := by
  have s0 := S.s_nn q; have u0 := S.u.nn q; have σ0 := S.σ0; have c1 := sub_nonneg.2 S.c1
  --> s0 : 0 ≤ S.s q;  u0 : 0 ≤ S.u.c q;  σ0 : 0 ≤ S.σ;  c1 : 0 ≤ 1 - S.c
  let y (k) : ℂ := ⟨-S.σ * S.m q k ^ 2, (1 - S.c) * S.m q k⟩
  obtain ⟨A, hA⟩ : ∃ A : Z → ℝ, ∀ k, ∑ l ∈ B, S.V.c (k - l) * S.m q l = A k := ⟨_, fun _ => rfl⟩
  obtain ⟨E, hE⟩ : ∃ A : Z → ℝ, ∀ k, ∑ l ∈ B, S.V.c (k - l) * S.m q l ^ 2 = A k := ⟨_, fun _ => rfl⟩
  have AE (k) : |A k| ≤ E k := by
    rw [← hA, ← hE]; refine (abs_sum_le_sum_abs _ _).trans (sum_le_sum fun l _ => ?_)
    --> l : Z;  x✝ : l ∈ B  ⊢ |S.V.c (k - l) * S.m q l| ≤ S.V.c (k - l) * S.m q l ^ 2
    rw [abs_mul, abs_of_nonneg (S.V.nn _)]; /-> ⊢ S.V.c (k - l) * |S.m q l| ≤ S.V.c (k - l) * S.m q l ^ 2 -/ nb
  have hZ := h.Zq
  --> hZ : S.Zq q = ∑ k ∈ B, ∑ l ∈ B, S.V.c (k - l) * (S.m q k * S.m q l)
  simp only [mul_sub, sum_sub_distrib, mul_left_comm (S.V.c _), ← mul_sum, hA, hE] at hx hb hj hZ
  --> hx : ∀ (k : Z), E k ≤ x;  hb : ∑ x ∈ B, E x ^ 2 ≤ S.s q * b
  --> hj : j ≤ ∑ x ∈ B, S.m q x ^ 2 * E x - ∑ x ∈ B, S.m q x * A x;  hZ : S.Zq q = ∑ x ∈ B, S.m q x * A x
  have hY (k) : ∑ l ∈ B, S.V.c (k - l) * y l = ⟨-S.σ * E k, (1 - S.c) * A k⟩ := by
    apply Complex.ext <;> simp [y, mul_left_comm (S.V.c _), ← mul_sum, hA, hE]
  let f (k) : ℂ := conj ⟨-S.σ * E k, (1 - S.c) * A k⟩ * (1 + S.z q k)
  let Q := S.σ ^ 2 * ∑ k ∈ B, S.m q k ^ 2 * E k + (1 - S.c) ^ 2 * ∑ k ∈ B, S.m q k * A k
  have hQ : ∫ d, S.V.f d * ‖∑ k ∈ B, y k * 𝐞 k d‖ ^ 2 = Q := by
    simp only [TP.quad, Q, ← hA, ← hE, mul_sum, ← sum_add_distrib]; congr! 2; simp [y]; /-> a✝¹ : x✝¹ ∈ B;  a✝ : x✝ ∈ B  ⊢ S.V.c (x✝¹ - x✝) * (S.σ * S.m q x✝¹ ^ 2 * (S.σ * S.m q x✝ ^ 2) + (1 - S.c) * S.m q x✝¹ * ((1 - S.c) * S.m q x✝)) = S.σ ^ 2 * (S.m q x✝¹ ^ 2 * (S.V.c (x✝¹ - x✝) * S.m q x✝ ^ 2)) + (1 - S.c) ^ 2 * (S.m q x✝¹ * (S.V.c (x✝¹ - x✝) * S.m q x✝)) -/ ring
  have hγ (X) : ∀ k ∈ B, ip (𝐞 k) (S.γ X q) = (1 + S.z q k) * S.M X q k := fun k e => by
    --> X : TN S.N;  k : Z;  e : k ∈ B  ⊢ ip (𝐞 k) (S.γ X q) = (1 + S.z q k) * S.M X q k
    have c : Continuous (ker (S.g X) q) := by unfold ker ip; fun_prop
    ipl [h.γ, ip_e]; /-> ⊢ (ip (𝐞 k) (ker (S.g X) q) + ∑ x ∈ B, S.z q x * S.M X q x * if k = x then 1 else 0) = (1 + S.z q k) * S.M X q k -/ simp [e, M, add_mul]
  have T : ∫ X, (2 * S.u.c q * (conj (S.r q X) * ∑ k ∈ B, f k * S.M X q k).re - S.u.c q ^ 2 * ‖S.r q X‖ ^ 2 * Q) ∂S.μ ≤ S.Xq q := ci_le fun X => by
    --> X : TN S.N
    --> ⊢ 2 * S.u.c q * ((starRingEnd ℂ) (S.r q X) * ∑ k ∈ B, f k * S.M X q k).re - S.u.c q ^ 2 * ‖S.r q X‖ ^ 2 * Q ≤ ∫ (d : T), S.V.f d * ‖S.γ X q d‖ ^ 2
    refine le_of_eq_of_le ?_ (S.V.tang (t := fun d => S.u.c q * S.r q X * ∑ k ∈ B, y k * 𝐞 k d) (by fun_prop) (by fun_prop))
    --> ⊢ … = 2 * (ip (fun x => ↑(S.V.f x) * (↑(S.u.c q) * S.r q X * ∑ k ∈ B, y k * 𝐞 k x)) (S.γ X q)).re - ∫ (x : T), S.V.f x * ‖↑(S.u.c q) * S.r q X * ∑ k ∈ B, y k * 𝐞 k x‖ ^ 2
    congr 1
    --> ⊢ 2 * S.u.c q * ((starRingEnd ℂ) (S.r q X) * ∑ k ∈ B, f k * S.M X q k).re = 2 * (ip (fun x => ↑(S.V.f x) * (↑(S.u.c q) * S.r q X * ∑ k ∈ B, y k * 𝐞 k x)) (S.γ X q)).re
    · rw [mul_assoc, ← Complex.re_ofReal_mul]; congr 2
      --> ⊢ ↑(S.u.c q) * … = ip … (S.γ X q)
      simp only [mul_left_comm (S.V.f _ : ℂ), S.V.conv B y fun l hl => h.m fun e => hl (by apply Complex.ext <;> simp [y, e]), hY]
      --> ⊢ … = ip (fun x => ↑(S.u.c q) * S.r q X * ∑ x_1 ∈ B, { re := -S.σ * E x_1, im := (1 - S.c) * A x_1 } * 𝐞 x_1 x) (S.γ X q)
      il [ip, map_mul, map_sum, sum_mul, mul_assoc, Complex.conj_ofReal, f]; congr! 4 with k hk
      --> k : Z;  hk : k ∈ B  ⊢ (1 + S.z q k) * S.M X q k = ∫ (a : T), (starRingEnd ℂ) (𝐞 k a) * S.γ X q a
      exact (hγ X k hk).symm
    --> ⊢ S.u.c q ^ 2 * ‖S.r q X‖ ^ 2 * Q = ∫ (x : T), S.V.f x * ‖↑(S.u.c q) * S.r q X * ∑ k ∈ B, y k * 𝐞 k x‖ ^ 2
    · rw [← hQ, ← integral_const_mul]; congr! 2; simp [mul_pow]; /-> x✝ : T  ⊢ S.u.c q ^ 2 * ‖S.r q X‖ ^ 2 * (S.V.f x✝ * ‖∑ k ∈ B, y k * 𝐞 k x✝‖ ^ 2) = S.V.f x✝ * (S.u.c q ^ 2 * ‖S.r q X‖ ^ 2 * ‖∑ k ∈ B, y k * 𝐞 k x✝‖ ^ 2) -/ ring
  il [r2, S.lin hq] at T
  --> T : 2 * S.u.c q * (S.u.c q * S.s q * ∑ k ∈ B, -(f k).im * S.m q k - ∑ p ∈ S.U, S.a q p / 2 * ∑ k ∈ B, (f k).re * S.τ p q k + S.Cr B f q) - S.u.c q ^ 2 * S.s q * Q ≤ S.Xq q
  have e1 : ∑ k ∈ B, -(f k).im * S.m q k = Q := by
    simp only [Q, mul_sum, ← sum_add_distrib]; congr! 1; simp [f, Dat.z]; /-> a✝ : x✝ ∈ B  ⊢ ((1 - S.c) * A x✝ * (1 + -(S.c * S.m q x✝ ^ 2)) + S.σ * E x✝ * (S.σ * S.m q x✝)) * S.m q x✝ = S.σ ^ 2 * (S.m q x✝ ^ 2 * E x✝) + (1 - S.c) ^ 2 * (S.m q x✝ * A x✝) -/ nb <;> ring
  have e2 := (abs_le.1 (S.Cr_le (f := f) ((sum_le_sum fun k _ => by
    --> k : Z;  x✝ : k ∈ B  ⊢ ‖f k‖ ^ 2 ≤ E k ^ 2
    have : ‖1 + S.z q k‖ ^ 2 = 1 := by rw [Complex.sq_norm]; simp [Complex.normSq_apply, Dat.z]; /-> ⊢ (1 + -(S.c * S.m q k ^ 2)) * (1 + -(S.c * S.m q k ^ 2)) + S.σ * S.m q k * (S.σ * S.m q k) = 1 -/ nb <;> linarith [S.cs]
    simp only [f, norm_mul, mul_pow, this]; simp [Complex.sq_norm]
    --> ⊢ S.σ * E k * (S.σ * E k) + (1 - S.c) * A k * ((1 - S.c) * A k) ≤ E k ^ 2
    linear_combination E k ^ 2 * S.cs + (1 - S.c) ^ 2 * sq_le_sq.2 ((AE k).trans (le_abs_self _))).trans hb))).1
  --> e2 : -(S.s q * √b * √(S.Wq q)) ≤ S.Cr B f q
  have x0 := (abs_nonneg _).trans ((AE 0).trans (hx 0))
  --> x0 : 0 ≤ x
  have e3 (a : ℝ) (p k) : a * ((f k).re * S.τ p q k) ≤ S.σ * x * (|a| * (|(1 - S.m q k ^ 2) * S.τ p q k| / 2 + 2 * (1 - S.c) * S.m q k ^ 2) + a / 2 * (S.m q k ^ 2 * S.τ p q k - S.τ p q k)) := by
    have e0 := (abs_nonneg _).trans (AE k)
    --> e0 : 0 ≤ E k
    have e : |E k| ≤ x := (abs_of_nonneg e0).trans_le (hx k)
    obtain h | ⟨h, l⟩ : S.m q k = 0 ∨ |S.m q k| = 1 ∧ |S.τ p q k| ≤ 1 := by nb
    · obtain ⟨u, v⟩ := abs_le.1 (abs_mul a (S.τ p q k)).le
      --> u : -(|a| * |S.τ p q k|) ≤ a * S.τ p q k;  v : a * S.τ p q k ≤ |a| * |S.τ p q k|
      simp [f, Dat.z, h]
      --> ⊢ -(a * (S.σ * E k * S.τ p q k)) ≤ S.σ * x * (|a| * (|S.τ p q k| / 2) + -(a / 2 * S.τ p q k))
      linarith only [mul_nonneg (mul_nonneg σ0 e0) (sub_nonneg.2 u), mul_nonneg (mul_nonneg σ0 (sub_nonneg.2 (hx k))) (sub_nonneg.2 v)]
    have h2 : S.m q k ^ 2 = 1 := by rw [← sq_abs, h, one_pow]
    rw [show (f k).re = S.σ * (1 - S.c) * (A k * S.m q k - E k) by simp [f, Dat.z, h2]; /-> ⊢ -(S.σ * E k * (1 + -S.c)) + (1 - S.c) * A k * (S.σ * S.m q k) = S.σ * (1 - S.c) * (A k * S.m q k - E k) -/ ring]
    --> ⊢ a * (S.σ * (1 - S.c) * (A k * S.m q k - E k) * S.τ p q k) ≤ …
    refine (le_abs_self _).trans ?_
    --> ⊢ |a * (S.σ * (1 - S.c) * (A k * S.m q k - E k) * S.τ p q k)| ≤ S.σ * x * (|a| * (|(1 - S.m q k ^ 2) * S.τ p q k| / 2 + 2 * (1 - S.c) * S.m q k ^ 2) + a / 2 * (S.m q k ^ 2 * S.τ p q k - S.τ p q k))
    simp only [abs_mul, abs_of_nonneg σ0, abs_of_nonneg c1, h2, sub_self, abs_zero, zero_mul]; nth_grw 1 [l]; grw [abs_sub, abs_mul, h, e, AE, hx]; /-> ⊢ |a| * (S.σ * (1 - S.c) * (x * 1 + x) * 1) ≤ S.σ * x * (|a| * (0 / 2 + 2 * (1 - S.c) * 1) + a / 2 * (1 * S.τ p q k - S.τ p q k)) -/ linarith
  have e4 : ∑ p ∈ S.U, S.a q p / 2 * ∑ k ∈ B, (f k).re * S.τ p q k ≤ S.σ * x * (S.Lam 2 q + 2 * (1 - S.c) * S.s q * S.Lam 0 q) := by
    rw [Lam, Lam, mul_sum, ← sum_add_distrib, mul_sum]; refine sum_le_sum fun p hp => ?_
    --> p : Z;  hp : p ∈ S.U
    --> ⊢ … ≤ S.σ * x * (S.u.c p * ph 2 (S.u.c p) (S.u.c (q - p)) (S.s p) (S.s (q - p)) (S.tt p q) (max 0 (S.s p + S.s (q - p) - S.s q)) + 2 * (1 - S.c) * S.s q * (S.u.c p * ph 0 (S.u.c p) (S.u.c (q - p)) (S.s p) (S.s (q - p)) (S.tt p q) (max 0 (S.s p + S.s (q - p) - S.s q))))
    have z : ∑ k ∈ B, S.τ p q k = 0 := by have := h.z.one; simp only [add_zero] at this; simp [τ, sum_add_distrib, h.iq.one, (h.a p hp).one, (h.b p hp).one, this]
    rw [div_mul_eq_mul_div, mul_sum]; grw [sum_le_sum fun k _ => e3 _ p k]
    --> ⊢ (∑ i ∈ B, S.σ * x * (|S.a q p| * (|(1 - S.m q i ^ 2) * S.τ p q i| / 2 + 2 * (1 - S.c) * S.m q i ^ 2) + S.a q p / 2 * (S.m q i ^ 2 * S.τ p q i - S.τ p q i))) / 2 ≤ …
    simp only [← mul_sum, ← sum_div, sum_add_distrib, sum_sub_distrib, z, lune h.z h.iq, lune2 h.z h.iq (h.a p hp) (h.b p hp)]
    --> ⊢ S.σ * x * (|S.a q p| * (2 * (S.s p + S.s (q - p) - S.s q) / 2 + 2 * (1 - S.c) * (2 * S.s q)) + S.a q p / 2 * (2 * S.S3 p q - 0)) / 2 ≤ …
    nth_grw 1 [le_max_right 0 (_ - S.s q)]; grw [S.a_le]
    --> ⊢ S.σ * x * (S.u.c p * (S.u.c (q - p) * S.tt p q) * (2 * max 0 (S.s p + S.s (q - p) - S.s q) / 2 + 2 * (1 - S.c) * (2 * S.s q)) + S.a q p / 2 * (2 * S.S3 p q - 0)) / 2 ≤ …
    have := mul_le_mul_of_nonneg_left ((le_abs_self _).trans (norm_mul_le_of_le (α := ℝ) (S.a_le q p) (S.S3_le p q))) (mul_nonneg σ0 x0)
    --> this : S.σ * x * (S.a q p * S.S3 p q) ≤ S.σ * x * (S.u.c p * (S.u.c (q - p) * S.tt p q) * S.tt p q)
    simp only [ph, Nat.reduceEqDiff, ↓reduceIte]; /-> ⊢ … ≤ S.σ * x * (S.u.c p * (S.u.c (q - p) * S.tt p q * ((max 0 (S.s p + S.s (q - p) - S.s q) + S.tt p q) * 0.5)) + 2 * (1 - S.c) * S.s q * (S.u.c p * (S.u.c (q - p) * S.tt p q))) -/ linarith only [this]
  grw [← T, e1, e4, ← e2, hj, hZ]; simp only [Q]
  linear_combination -(S.u.c q ^ 2 * S.s q * ∑ k ∈ B, S.m q k * A k) * S.cs
end Dat
end J
end

-- U6
noncomputable section
namespace J
open MeasureTheory Finset Function Filter Topology
open scoped Real ComplexConjugate
lemma trig_sq (B : Finset Z) (t : Z → ℂ) : ∫ x, ‖∑ k ∈ B, t k * 𝐞 k x‖ ^ 2 = ∑ k ∈ B, ‖t k‖ ^ 2 := by
  rw [← (pars2 (by fun_prop)).tsum_eq]; ipl [ip_e]
  --> ⊢ ∑' (b : Z), ‖∑ x ∈ B, t x * if b = x then 1 else 0‖ ^ 2 = ∑ k ∈ B, ‖t k‖ ^ 2
  rw [tsum_eq_sum (s := B) (by simp +contextual)]; congr! 1 with k h; /-> k : Z;  h : k ∈ B  ⊢ ‖∑ x ∈ B, t x * if k = x then 1 else 0‖ ^ 2 = ‖t k‖ ^ 2 -/ simp [h]
lemma TP.f_ev {U} (u : TP U) (x) : u.f (-x) = u.f x := Complex.ofReal_injective (by rw [← Complex.conj_ofReal, u.eq, u.eq]; /-> ⊢ (starRingEnd ℂ) (∑ q ∈ U, ↑(u.c q) * 𝐞 q (-x)) = ∑ q ∈ U, ↑(u.c q) * 𝐞 q x -/ simp [e_neg'])
lemma TP.abs_sub {U} (u : TP U) (h : ∑ p ∈ U, u.c p ≤ 1) (x y) : |u.f x - u.f y| ≤ 1 :=
  abs_sub_le_of_nonneg_of_le (u.pos _) ((u.le _).trans h) (u.pos _) ((u.le _).trans h)
section
variable {N} {f : Fin N → T → ℂ} (hf : ∀ a, Continuous (f a)) (hon : gr f f = 1)
include hf
lemma SD_c : Continuous (SD f) := by unfold SD SL; fun_prop
include hon
lemma SD_3 {g : Fin N → T → ℂ} (hg : ∀ a, Continuous (g a)) (x y : ℂ) : ∫ X, ‖x * SD f X + y * ∑ i, SU f g i X‖ ^ 2 =
    ‖x + y * ∑ a, ip (f a) (g a)‖ ^ 2 + ‖y‖ ^ 2 * ((∑ a, ∫ x, ‖g a x‖ ^ 2) - ∑ a, ∑ b, ‖ip (f b) (g a)‖ ^ 2) := by
  have c (i) : Continuous (SU f g i) := SU_c i (by fun_prop) (by fun_prop)
  have := SD_c hf
  --> this : Continuous (SD f)
  il [nsq_add, norm_mul, mul_pow, map_mul, mul_mul_mul_comm (conj x) (conj _), SD_1 hf hon hg, SD_2 hf hon hg, SD_norm hf hon]
  --> ⊢ ‖x‖ ^ 2 * 1 + 2 * ((starRingEnd ℂ) x * y * Matrix.trace (gr f g)).re + ‖y‖ ^ 2 * ((∑ a, ∫ (x : T), ‖g a x‖ ^ 2) + ‖∑ a, ip (f a) (g a)‖ ^ 2 - ∑ a, ∑ b, ‖ip (f b) (g a)‖ ^ 2) = ‖x‖ ^ 2 + 2 * ((starRingEnd ℂ) x * (y * ∑ a, ip (f a) (g a))).re + ‖y‖ ^ 2 * ‖∑ a, ip (f a) (g a)‖ ^ 2 + …
  simp only [mul_assoc, Matrix.trace, Matrix.diag, gr, Matrix.of_apply]; /-> ⊢ ‖x‖ ^ 2 * 1 + 2 * ((starRingEnd ℂ) x * (y * ∑ i, ip (f i) (g i))).re + ‖y‖ ^ 2 * ((∑ a, ∫ (x : T), ‖g a x‖ ^ 2) + ‖∑ i, ip (f i) (g i)‖ ^ 2 - ∑ a, ∑ b, ‖ip (f b) (g a)‖ ^ 2) = ‖x‖ ^ 2 + 2 * ((starRingEnd ℂ) x * (y * ∑ i, ip (f i) (g i))).re + ‖y‖ ^ 2 * ‖∑ i, ip (f i) (g i)‖ ^ 2 + … -/ ring
lemma SD_4 {F : T → ℂ} (hF : Continuous F) (x : ℂ) : ∫ X, ‖SD f X‖ ^ 2 * ‖x + ∑ i, F (X i)‖ ^ 2 =
    ‖x + ∫ y, F y * (∑ a, ‖f a y‖ ^ 2 : ℝ)‖ ^ 2 + ((∫ y, ‖F y‖ ^ 2 * ∑ a, ‖f a y‖ ^ 2) - ∑ a, ∑ b, ‖ip (f b) fun y => F y * f a y‖ ^ 2) := by
  have := SD_3 hf hon (g := fun a y => F y * f a y) (by fun_prop) x 1
  --> this : ∫ (X : TN N), ‖x * SD f X + 1 * ∑ i, SU f (fun a y => F y * f a y) i X‖ ^ 2 = ‖x + 1 * ∑ a, ip (f a) fun y => F y * f a y‖ ^ 2 + ‖1‖ ^ 2 * ((∑ a, ∫ (x : T), ‖F x * f a x‖ ^ 2) - ∑ a, ∑ b, ‖ip (f b) fun y => F y * f a y‖ ^ 2)
  simp only [SU_mul, one_mul, ← sum_mul, ← add_mul, norm_mul, mul_pow, norm_one, one_pow] at this
  --> this : ∫ (X : TN N), ‖x + ∑ i, F (X i)‖ ^ 2 * ‖SD f X‖ ^ 2 = ‖x + ∑ a, ip (f a) fun y => F y * f a y‖ ^ 2 + ((∑ x, ∫ (x_1 : T), ‖F x_1‖ ^ 2 * ‖f x x_1‖ ^ 2) - …)
  simp only [mul_comm (‖SD f _‖ ^ 2), this]
  --> ⊢ ‖x + ∑ a, ip (f a) fun y => F y * f a y‖ ^ 2 + ((∑ x, ∫ (x_1 : T), ‖F x_1‖ ^ 2 * ‖f x x_1‖ ^ 2) - …) = ‖x + ∫ (y : T), F y * ↑(∑ a, ‖f a y‖ ^ 2)‖ ^ 2 + ((∫ (y : T), ‖F y‖ ^ 2 * ∑ a, ‖f a y‖ ^ 2) - ∑ a, ∑ b, ‖ip (f b) fun y => F y * f a y‖ ^ 2)
  il [Complex.ofReal_sum, mul_sum, nsq_cx, ip, mul_left_comm (F _)]
lemma SD_5 {F : T → ℝ} (hF : Continuous F) : ∫ X, ‖SD f X‖ ^ 2 * ∑ i, F (X i) = ∫ y, F y * ∑ a, ‖f a y‖ ^ 2 := by
  apply Complex.ofReal_injective
  --> ⊢ ↑(∫ (X : TN N), ‖SD f X‖ ^ 2 * ∑ i, F (X i)) = ↑(∫ (y : T), F y * ∑ a, ‖f a y‖ ^ 2)
  simp only [int_cx, Complex.ofReal_mul, Complex.ofReal_sum, nsq_cx]
  --> ⊢ ∫ (x : TN N), (starRingEnd ℂ) (SD f x) * SD f x * ∑ i, ↑(F (x i)) = ∫ (x : T), ↑(F x) * ∑ x_1, (starRingEnd ℂ) (f x_1 x) * f x_1 x
  convert SD_1 hf hon (g := fun a y => F y * f a y) (by fun_prop) using 1
  --> ⊢ … = ∫ (X : TN N), (starRingEnd ℂ) (SD f X) * ∑ i, SU f (fun a y => ↑(F y) * f a y) i X
  · simp only [SU_mul, ← sum_mul]; congr! 2; /-> x✝ : TN N  ⊢ (starRingEnd ℂ) (SD f x✝) * SD f x✝ * ∑ i, ↑(F (x✝ i)) = (starRingEnd ℂ) (SD f x✝) * ((∑ i, ↑(F (x✝ i))) * SD f x✝) -/ ring
  --> ⊢ ∫ (x : T), ↑(F x) * ∑ x_1, (starRingEnd ℂ) (f x_1 x) * f x_1 x = Matrix.trace (gr f fun a y => ↑(F y) * f a y)
  · il [mul_sum, mul_left_comm (F _ : ℂ)]; /-> ⊢ ∑ i, ∫ (x : T), (starRingEnd ℂ) (f i x) * (↑(F x) * f i x) = Matrix.trace (gr f fun a y => ↑(F y) * f a y) -/ rfl
lemma SD_6 {F : T → ℝ} (hF : Continuous F) (F0 : ∀ y, 0 ≤ F y) {C} (hC : ∀ y, ∑ a, ‖f a y‖ ^ 2 ≤ C) {x : ℝ} (x0 : 0 ≤ x) (b) :
    ∫ X, ‖SD f X‖ ^ 2 * ((x + ∑ i, F (X i)) ^ 2 - (b + ∑ i, F (X i) ^ 2)) ≤ (x + (∫ y, F y) * C) ^ 2 - b := by
  have c := SD_c hf
  --> c : Continuous (SD f)
  have := SD_4 hf hon (F := fun y => F y) (by fun_prop) x
  --> this : ∫ (X : TN N), ‖SD f X‖ ^ 2 * ‖↑x + ∑ i, ↑(F (X i))‖ ^ 2 = ‖↑x + ∫ (y : T), ↑(F y) * ↑(∑ a, ‖f a y‖ ^ 2)‖ ^ 2 + ((∫ (y : T), ‖↑(F y)‖ ^ 2 * ∑ a, ‖f a y‖ ^ 2) - ∑ a, ∑ b, ‖ip (f b) fun y => ↑(F y) * f a y‖ ^ 2)
  simp only [← Complex.ofReal_sum, ← Complex.ofReal_mul, ← Complex.ofReal_add, ← int_cx, Complex.norm_real, Real.norm_eq_abs, sq_abs] at this
  --> this : ∫ (X : TN N), ‖SD f X‖ ^ 2 * (x + ∑ i, F (X i)) ^ 2 = (x + ∫ (x : T), F x * ∑ a, ‖f a x‖ ^ 2) ^ 2 + ((∫ (y : T), F y ^ 2 * ∑ a, ‖f a y‖ ^ 2) - …)
  il [mul_sub, mul_add, this, SD_norm hf hon, SD_5 hf hon (F := (F · ^ 2)) (by fun_prop)]
  --> ⊢ (x + ∫ (x : T), F x * ∑ a, ‖f a x‖ ^ 2) ^ 2 + ((∫ (y : T), F y ^ 2 * ∑ a, ‖f a y‖ ^ 2) - ∑ a, ∑ b, ‖ip (f b) fun y => ↑(F y) * f a y‖ ^ 2) - (1 * b + ∫ (y : T), F y ^ 2 * ∑ a, ‖f a y‖ ^ 2) ≤ (x + (∫ (y : T), F y) * C) ^ 2 - b
  have : (x + ∫ y, F y * ∑ a, ‖f a y‖ ^ 2) ^ 2 ≤ (x + ∫ y, F y * C) ^ 2 := pow_le_pow_left₀ (add_nonneg x0 (integral_nonneg fun y => mul_nonneg (F0 y) (by positivity)))
    (by gcongr _ + ?_; exact ci_le (fun y => mul_le_mul_of_nonneg_left (hC y) (F0 y)) (hF.fun_mul (by fun_prop)) (hF.mul continuous_const)) 2
  rw [integral_mul_const] at this
  --> this : (x + ∫ (y : T), F y * ∑ a, ‖f a y‖ ^ 2) ^ 2 ≤ (x + (∫ (a : T), F a) * C) ^ 2
  linarith [show 0 ≤ ∑ a, ∑ b, ‖ip (f b) fun y => F y * f a y‖ ^ 2 by positivity]
end
lemma Sea.mean (S : Sea) {F : T → ℝ} (hF : Continuous F) (y) : ∫ X, ∑ i, F (y - X i) ∂S.μ = S.N * ∫ x, F x := by
  refine (S.μ_refl (fun X => ∑ i, F (X i)) y).trans ((S.μ_eq _).trans ((SD_5 (fun _ => e_c _) S.orth hF).trans ?_))
  --> ⊢ ∫ (y : T), F y * ∑ a, ‖𝐞 (S.k a) y‖ ^ 2 = ↑S.N * ∫ (x : T), F x
  simp [integral_mul_const]; /-> ⊢ (∫ (a : T), F a) * ↑S.N = ↑S.N * ∫ (a : T), F a -/ ring
def supB (l g u5 M : ℝ) := 1.5 * l * ((2 * l + 0.5) * (g / 4 + 2 * M) + M + (g + 3 * g ^ 2) / 2 + 2 * u5)
namespace Dat
open Sea
variable (S : Dat)
def Mo (n : ℕ) (d : T) := ∫ X, (∑ i, S.gd d (X i)) ^ n ∂S.μ
@[fun_prop] lemma Mo_c (n) : Continuous (S.Mo n) := by unfold Mo; /-> ⊢ Continuous fun d => ∫ (X : TN S.N), (∑ i, S.gd d (X i)) ^ n ∂S.μ -/ fun_prop
lemma Mo_eq (n d y) : ∫ X, S.θ X d y ^ n ∂S.μ = S.Mo n d := S.μ_refl (fun X => (∑ i, S.gd d (X i)) ^ n) y
lemma var_eq {F : TN S.N → T → ℝ} (hF : Continuous (uncurry F)) (t : Z → ℂ) (h : ∀ X y, (F X y : ℂ) = ∑ p ∈ S.U, S.u.c p * S.r p X * t p * 𝐞 p y) {v} (k : ∀ y, ∫ X, F X y ^ 2 ∂S.μ = v) :
    v = ∑ p ∈ S.U, S.u.c p ^ 2 * S.s p * ‖t p‖ ^ 2 := by
  trans ∫ y, ∫ X, ‖(F X y : ℂ)‖ ^ 2 ∂S.μ
  --> ⊢ v = ∫ (y : T), ∫ (X : TN S.N), ‖↑(F X y)‖ ^ 2 ∂S.μ
  · simp [k]
  --> ⊢ ∫ (y : T), ∫ (X : TN S.N), ‖↑(F X y)‖ ^ 2 ∂S.μ = ∑ p ∈ S.U, S.u.c p ^ 2 * S.s p * ‖t p‖ ^ 2
  rw [ci_swap (by fun_prop)]; il [h, trig_sq, norm_mul, mul_pow, r2]; /-> ⊢ ∑ x ∈ S.U, ‖↑(S.u.c x)‖ ^ 2 * S.s x * ‖t x‖ ^ 2 = ∑ p ∈ S.U, S.u.c p ^ 2 * S.s p * ‖t p‖ ^ 2 -/ simp
lemma Mo2 (d) : S.Mo 2 d = ∑ p ∈ S.U, S.u.c p ^ 2 * S.s p * ‖1 - conj (𝐞 p d)‖ ^ 2 := S.var_eq (by fun_prop) _ (S.θ_eq · d) (S.Mo_eq 2 d)
def Jn (n : ℕ) (d : T) := ∫ e, ‖S.Pk e‖ ^ 2 * ∫ y, (S.gd d y - S.gd d (y - e)) ^ n
lemma Mo6 (d) : S.Mo 6 d ≤ S.Jn 6 d / 2 + 7.5 * (S.Jn 4 d * S.Mo 2 d) + 15 * S.Mo 2 d ^ 3 := by
  obtain ⟨-, a, b⟩ := S.mom (g := S.gd d) (by fun_prop) (by il [gd, integral_sub_right_eq_self, sub_self]) (S.Mo · d) (S.Jn · d) (fun _ => rfl) fun _ => rfl
  --> a : S.Mo 4 d ≤ S.Jn 4 d / 2 + 3 * S.Mo 2 d ^ 2
  --> b : S.Mo 6 d ≤ S.Jn 6 d / 2 + 15 * S.Mo 2 d * S.Mo 4 d - 30 * S.Mo 2 d ^ 3 + 10 * S.Mo 3 d ^ 2
  have h := S.Mo_eq 3 d d
  --> h : ∫ (X : TN S.N), S.θ X d d ^ 3 ∂S.μ = S.Mo 3 d
  have this (x) : S.gd d (d - x) = -S.gd d x := by rw [gd, ← S.u.f_ev]; /-> ⊢ S.u.f (-(d - x)) - S.u.f (d - x - d) = -S.gd d x -/ simp [gd, TP.f_ev]
  simp only [θ, this, sum_neg_distrib, Odd.neg_pow (by decide : Odd 3), integral_neg] at h
  --> h : -∫ (a : TN S.N), (∑ x, S.gd d (a x)) ^ 3 ∂S.μ = S.Mo 3 d
  have p : 0 ≤ S.Mo 2 d := by unfold Mo; /-> ⊢ 0 ≤ ∫ (X : TN S.N), (∑ i, S.gd d (X i)) ^ 2 ∂S.μ -/ positivity
  grw [b, a, show S.Mo 3 d = 0 from neg_eq_self.1 h]; /-> ⊢ S.Jn 6 d / 2 + 15 * S.Mo 2 d * (S.Jn 4 d / 2 + 3 * S.Mo 2 d ^ 2) - 30 * S.Mo 2 d ^ 3 + 10 * 0 ^ 2 ≤ … -/ linarith
def M6 := ∫ d, ‖S.Pk d‖ ^ 2 * S.Mo 6 d
lemma W_sum : ∑ q ∈ S.U, S.Wq q ≤ S.M6 / 36 := by
  calc _ = ∫ X, (∫ d, ‖S.Pk d‖ ^ 2 * ∑ q ∈ S.U, ‖ip (𝐞 q) fun y => G3 (S.θ X d y)‖ ^ 2) ∂S.μ := by il [mul_sum, Wq, g3, norm_mul, mul_pow, ip]
    _ ≤ ∫ X, (∫ d, ‖S.Pk d‖ ^ 2 * ∫ y, S.θ X d y ^ 6 / 36) ∂S.μ := ci_le fun X => ci_le fun d => by
      --> X : TN S.N;  d : T
      --> ⊢ ‖S.Pk d‖ ^ 2 * ∑ q ∈ S.U, ‖ip (𝐞 q) fun y => G3 (S.θ X d y)‖ ^ 2 ≤ ‖S.Pk d‖ ^ 2 * ∫ (y : T), S.θ X d y ^ 6 / 36
      gcongr _ * ?_; /-> ⊢ ∑ q ∈ S.U, ‖ip (𝐞 q) fun y => G3 (S.θ X d y)‖ ^ 2 ≤ ∫ (y : T), S.θ X d y ^ 6 / 36 -/ exact (bessel _ (by fun_prop)).trans (ci_le fun _ => G3_le _)
    _ = _ := by
      rw [ci_swap (by fun_prop), M6, ← integral_div]; congr! 2
      --> x✝ : T
      --> ⊢ ∫ (x : TN S.N), ‖S.Pk x✝‖ ^ 2 * ∫ (y : T), S.θ x x✝ y ^ 6 / 36 ∂S.μ = ‖S.Pk x✝‖ ^ 2 * S.Mo 6 x✝ / 36
      rw [integral_const_mul, ci_swap (by fun_prop)]; il [Mo_eq]; /-> ⊢ ‖S.Pk x✝‖ ^ 2 * (S.Mo 6 x✝ / 36) = ‖S.Pk x✝‖ ^ 2 * S.Mo 6 x✝ / 36 -/ ring
lemma W_sup (h1 : ∑ p ∈ S.U, S.u.c p ≤ 1) {l g u5 M} (hl : S.N * S.u.c 0 = l) (hg : ∑ p ∈ S.U, S.u.c p ^ 2 * S.s p ≤ g) (h5 : S.N * ∫ x, S.u.f x ^ 5 ≤ u5)
    (hM : S.M6 ≤ S.N * M) {q} (hq : q ≠ 0) : S.Wq q ≤ supB l g u5 M := by
  have u0 := S.u.nn 0
  --> u0 : 0 ≤ S.u.c 0
  have l0 : 0 ≤ l := hl ▸ by positivity
  have A (y) : ∫ X, (S.φ X y - l) ^ 4 ∂S.μ ≤ g + 3 * g ^ 2 := by
    obtain ⟨a, b, -⟩ := S.mom (g := (S.u.f · - S.u.c 0)) (by fun_prop) (by il [TP.int, sub_self]) _ _ (fun _ => rfl) fun _ => rfl
    --> a : ∫ (X : TN S.N), (∑ i, (S.u.f (X i) - S.u.c 0)) ^ 2 ∂S.μ = (∫ (d : T), ‖S.Pk d‖ ^ 2 * ∫ (y : T), (S.u.f y - S.u.c 0 - (S.u.f (y - d) - S.u.c 0)) ^ 2) / 2
    --> b : ∫ (X : TN S.N), (∑ i, (S.u.f (X i) - S.u.c 0)) ^ 4 ∂S.μ ≤ (∫ (d : T), ‖S.Pk d‖ ^ 2 * ∫ (y : T), (S.u.f y - S.u.c 0 - (S.u.f (y - d) - S.u.c 0)) ^ 4) / 2 + 3 * (∫ (X : TN S.N), (∑ i, (S.u.f (X i) - S.u.c 0)) ^ 2 ∂S.μ) ^ 2
    have e (n : ℕ) (y) := S.μ_refl (fun X => (∑ i, (S.u.f (X i) - S.u.c 0)) ^ n) y
    --> e : ∀ (n : ℕ) (y : T), ∫ (X : TN S.N), (∑ i, (S.u.f (((fun x => y) - X) i) - S.u.c 0)) ^ n ∂S.μ = ∫ (X : TN S.N), (∑ i, (S.u.f (X i) - S.u.c 0)) ^ n ∂S.μ
    simp only [sum_sub_distrib, Fin.sum_const, nsmul_eq_mul, hl, Pi.sub_apply, ← φ.eq_1, sub_sub_sub_cancel_right] at a b e
    --> a : ∫ (X : TN S.N), (∑ x, S.u.f (X x) - l) ^ 2 ∂S.μ = (∫ (d : T), ‖S.Pk d‖ ^ 2 * ∫ (y : T), (S.u.f y - S.u.f (y - d)) ^ 2) / 2
    --> b : ∫ (X : TN S.N), (∑ x, S.u.f (X x) - l) ^ 4 ∂S.μ ≤ (∫ (d : T), ‖S.Pk d‖ ^ 2 * ∫ (y : T), (S.u.f y - S.u.f (y - d)) ^ 4) / 2 + 3 * (∫ (X : TN S.N), (∑ x, S.u.f (X x) - l) ^ 2 ∂S.μ) ^ 2
    --> e : ∀ (n : ℕ) (y : T), ∫ (X : TN S.N), (S.φ X y - l) ^ n ∂S.μ = ∫ (X : TN S.N), (∑ x, S.u.f (X x) - l) ^ n ∂S.μ
    have c := S.var_eq (by fun_prop) 1 (by simp [φ_eq, ← hl]) (e 2)
    --> c : ∫ (X : TN S.N), (∑ x, S.u.f (X x) - l) ^ 2 ∂S.μ = ∑ p ∈ S.U, S.u.c p ^ 2 * S.s p * ‖1 p‖ ^ 2
    simp only [Pi.one_apply, norm_one, one_pow, mul_one] at c
    --> c : ∫ (X : TN S.N), (∑ x, S.u.f (X x) - l) ^ 2 ∂S.μ = ∑ x ∈ S.U, S.u.c x ^ 2 * S.s x
    rw [← c] at hg; grw [e, b, ← hg]; gcongr ?_ + _
    --> hg : ∫ (X : TN S.N), (∑ x, S.u.f (X x) - l) ^ 2 ∂S.μ ≤ g
    --> ⊢ (∫ (d : T), ‖S.Pk d‖ ^ 2 * ∫ (y : T), (S.u.f y - S.u.f (y - d)) ^ 4) / 2 ≤ ∫ (X : TN S.N), (∑ x, S.u.f (X x) - l) ^ 2 ∂S.μ
    rw [a]; gcongr ?_ / 2; refine ci_le fun d => ?_; gcongr _ * ?_; refine ci_le fun y => ?_
    --> d : T  ⊢ (S.u.f y - S.u.f (y - d)) ^ 4 ≤ (S.u.f y - S.u.f (y - d)) ^ 2
    simpa [Even.pow_abs (by decide : Even 4)] using pow_le_pow_of_le_one (abs_nonneg _) (S.u.abs_sub h1 y (y - d)) (by simp : 2 ≤ 4)
  have B (d y) : ∫ X, ∑ i, |S.gd d (y - X i)| * (S.θ X d y ^ 4 + S.gd d (y - X i) ^ 4) ∂S.μ ≤ (2 * l + 0.5) / 8 * S.Mo 2 d + (4 * l + 2) * S.Mo 6 d + ((g + 3 * g ^ 2) / 2 + 2 * u5) := by
    refine (ci_le (g := fun X => (2 * l + 0.5) * (S.θ X d y ^ 2 / 8 + 2 * S.θ X d y ^ 6) + S.θ X d y ^ 6 + ((S.φ X y - l) ^ 4 + (S.φ X (y - d) - l) ^ 4) / 4 +
      (∑ i, S.u.f (y - X i) ^ 5 + ∑ i, S.u.f (y - d - X i) ^ 5)) fun X => ?_).trans ?_
    --> X : TN S.N
    --> ⊢ … ≤ (2 * l + 0.5) * (S.θ X d y ^ 2 / 8 + 2 * S.θ X d y ^ 6) + S.θ X d y ^ 6 + ((S.φ X y - l) ^ 4 + (S.φ X (y - d) - l) ^ 4) / 4 + (∑ i, S.u.f (y - X i) ^ 5 + ∑ i, S.u.f (y - d - X i) ^ 5)
    · have k {a b : ℝ} (t : ℝ) (ha : 0 ≤ a) (hb : 0 ≤ b) : |a - b| * (t ^ 4 + (a - b) ^ 4) ≤ (a + b) * t ^ 4 + (a ^ 5 + b ^ 5) := by
        wlog h : b ≤ a
        --> this : ∀ (S : Dat), ∑ p ∈ S.U, S.u.c p ≤ 1 → ∀ {l g u5 M : ℝ}, ↑S.N * S.u.c 0 = l → ∑ p ∈ S.U, S.u.c p ^ 2 * S.s p ≤ g → ↑S.N * ∫ (x : T), S.u.f x ^ 5 ≤ u5 → S.M6 ≤ ↑S.N * M → ∀ {q : Z}, q ≠ 0 → 0 ≤ S.u.c 0 → 0 ≤ l → (∀ (y : T), ∫ (X : TN S.N), (S.φ X y - l) ^ 4 ∂S.μ ≤ g + 3 * g ^ 2) → ∀ (d y : T) (X : TN S.N) {a b : ℝ} (t : ℝ), 0 ≤ a → 0 ≤ b → b ≤ a → |a - b| * (t ^ 4 + (a - b) ^ 4) ≤ (a + b) * t ^ 4 + (a ^ 5 + b ^ 5)
        --> h : ¬b ≤ a
        · rw [abs_sub_comm]; /-> ⊢ |b - a| * (t ^ 4 + (a - b) ^ 4) ≤ (a + b) * t ^ 4 + (a ^ 5 + b ^ 5) -/ linarith [this S h1 hl hg h5 hM hq u0 l0 A d y X t hb ha (by linarith)]
        --> h : b ≤ a
        have p := sub_nonneg.2 h
        --> p : 0 ≤ a - b
        calc _ ≤ a * (t ^ 4 + a ^ 4) := by rw [abs_of_nonneg p]; /-> ⊢ (a - b) * (t ^ 4 + (a - b) ^ 4) ≤ a * (t ^ 4 + a ^ 4) -/ gcongr <;> linarith
          _ ≤ _ := by linarith [show 0 ≤ b * t ^ 4 + b ^ 5 by positivity]
      refine (sum_le_sum fun i _ => k _ (S.u.pos _) (S.u.pos _)).trans ?_
      --> ⊢ ∑ i, ((S.u.f (y - X i) + S.u.f (y - X i - d)) * S.θ X d y ^ 4 + (S.u.f (y - X i) ^ 5 + S.u.f (y - X i - d) ^ 5)) ≤ …
      simp only [sum_add_distrib, ← sum_mul, sub_right_comm y _ d, ← φ.eq_1]
      --> ⊢ (S.φ X y + S.φ X (y - d)) * S.θ X d y ^ 4 + (∑ x, S.u.f (y - X x) ^ 5 + ∑ x, S.u.f (y - d - X x) ^ 5) ≤ … + (∑ x, S.u.f (y - X x) ^ 5 + ∑ i, S.u.f (y - d - X i) ^ 5)
      generalize S.θ X d y = t
      --> t : ℝ
      --> ⊢ (S.φ X y + S.φ X (y - d)) * t ^ 4 + … ≤ (2 * l + 0.5) * (t ^ 2 / 8 + 2 * t ^ 6) + t ^ 6 + … + …
      have j (a : ℝ) : a * t ^ 4 ≤ t ^ 6 / 2 + a ^ 4 / 4 + t ^ 4 / 4 := by linarith [sq_nonneg (t ^ 3 - a * t), sq_nonneg (a ^ 2 - t ^ 2)]
      linarith [j (S.φ X y - l), j (S.φ X (y - d) - l), show 0 ≤ (2 * l + 0.5) * (t - 4 * t ^ 3) ^ 2 by positivity]
    --> ⊢ ∫ (x : TN S.N), (2 * l + 0.5) * (S.θ x d y ^ 2 / 8 + 2 * S.θ x d y ^ 6) + S.θ x d y ^ 6 + ((S.φ x y - l) ^ 4 + (S.φ x (y - d) - l) ^ 4) / 4 + (∑ i, S.u.f (y - x i) ^ 5 + ∑ i, S.u.f (y - d - x i) ^ 5) ∂S.μ ≤ …
    · have := S.mean (F := (S.u.f · ^ 5)) (by fun_prop)
      --> this : ∀ (y : T), ∫ (X : TN S.N), ∑ i, S.u.f (y - X i) ^ 5 ∂S.μ = ↑S.N * ∫ (x : T), S.u.f x ^ 5
      il [] at this; il [Mo_eq, this]; /-> this : ∀ (y : T), ∑ i, ∫ (x : TN S.N), S.u.f (y - x i) ^ 5 ∂S.μ = ↑S.N * ∫ (x : T), S.u.f x ^ 5  ⊢ (2 * l + 0.5) * (S.Mo 2 d / 8 + 2 * S.Mo 6 d) + S.Mo 6 d + (∫ (x : TN S.N), (S.φ x y - l) ^ 4 ∂S.μ + ∫ (x : TN S.N), (S.φ x (y - d) - l) ^ 4 ∂S.μ) / 4 + ((↑S.N * ∫ (x : T), S.u.f x ^ 5) + ↑S.N * ∫ (x : T), S.u.f x ^ 5) ≤ … -/ linarith [A y, A (y - d)]
  have C : ∫ d, ‖S.Pk d‖ ^ 2 * S.Mo 2 d ≤ g * (2 * S.N) := by
    il [Mo2, mul_sum, mul_left_comm (‖S.Pk _‖ ^ 2)]; grw [← hg, sum_mul]; refine sum_le_sum fun p _ => ?_
    --> p : Z;  x✝ : p ∈ S.U
    --> ⊢ S.u.c p ^ 2 * S.s p * ∫ (a : T), ‖S.Pk a‖ ^ 2 * ‖1 - (starRingEnd ℂ) (𝐞 p a)‖ ^ 2 ≤ S.u.c p ^ 2 * S.s p * (2 * ↑S.N)
    have := S.s_nn p
    --> this : 0 ≤ S.s p
    gcongr _ * ?_
    --> ⊢ ∫ (a : T), ‖S.Pk a‖ ^ 2 * ‖1 - (starRingEnd ℂ) (𝐞 p a)‖ ^ 2 ≤ 2 * ↑S.N
    have this (d) : ‖S.Pk d‖ ^ 2 * ‖1 - conj (𝐞 p d)‖ ^ 2 = 2 * (‖S.Pk d‖ ^ 2 - ((‖S.Pk d‖ ^ 2 : ℝ) * 𝐞 p d).re) := by rw [sub_eq_add_neg, nsq_add, Complex.re_ofReal_mul]; simp; /-> ⊢ ‖S.Pk d‖ ^ 2 * (1 + -(2 * (𝐞 p d).re) + 1) = 2 * (‖S.Pk d‖ ^ 2 - ‖S.Pk d‖ ^ 2 * (𝐞 p d).re) -/ ring
    il [this, Pk_e, Pk_2]; /-> ⊢ 2 * (↑S.N - (↑(↑S.N - S.s p)).re) ≤ 2 * ↑S.N -/ simp [S.s_le]
  rw [Wq, ci_swap (by fun_prop)]
  --> ⊢ ∫ (y : T), ∫ (x : TN S.N), ‖S.g3 x q y‖ ^ 2 ∂S.μ ≤ supB l g u5 M
  refine (ci_le (g := fun d => ‖S.Pk d‖ ^ 2 * (2 * S.u.c 0 * (0.75 * ((2 * l + 0.5) / 8 * S.Mo 2 d + (4 * l + 2) * S.Mo 6 d + ((g + 3 * g ^ 2) / 2 + 2 * u5))))) fun d => ?_).trans ?_
  --> d : T
  --> ⊢ ∫ (x : TN S.N), ‖S.g3 x q d‖ ^ 2 ∂S.μ ≤ ‖S.Pk d‖ ^ 2 * (2 * S.u.c 0 * (0.75 * ((2 * l + 0.5) / 8 * S.Mo 2 d + (4 * l + 2) * S.Mo 6 d + ((g + 3 * g ^ 2) / 2 + 2 * u5))))
  · il [g3, norm_mul, mul_pow]; gcongr _ * ?_
    --> ⊢ ∫ (a : TN S.N), ‖ip (𝐞 q) fun y => G3 (S.θ a d y)‖ ^ 2 ∂S.μ ≤ 2 * S.u.c 0 * …
    refine (S.efron3 (g := S.gd d) (by fun_prop) hq).trans ?_
    --> ⊢ (∫ (y : T), |S.gd d y|) * (0.75 * ∫ (y : T), ∫ (X : TN S.N), ∑ i, |S.gd d (y - X i)| * ((∑ i, S.gd d (y - X i)) ^ 4 + S.gd d (y - X i) ^ 4) ∂S.μ) ≤ …
    gcongr ?_ * (_ * ?_)
    --> ⊢ ∫ (y : T), |S.gd d y| ≤ 2 * S.u.c 0
    · refine (ci_le fun y => abs_sub (S.u.f y) (S.u.f (y - d))).trans_eq ?_
      --> ⊢ ∫ (x : T), |S.u.f x| + |S.u.f (x - d)| ∂volume = 2 * S.u.c 0
      il [abs_of_nonneg (S.u.pos _), integral_sub_right_eq_self, TP.int, two_mul]
    --> ⊢ … ≤ … + ((g + 3 * g ^ 2) / 2 + 2 * u5)
    · exact (ci_le (B d)).trans (by simp)
  --> ⊢ ∫ (x : T), ‖S.Pk x‖ ^ 2 * (2 * S.u.c 0 * (0.75 * ((2 * l + 0.5) / 8 * S.Mo 2 x + (4 * l + 2) * S.Mo 6 x + ((g + 3 * g ^ 2) / 2 + 2 * u5)))) ∂volume ≤ supB l g u5 M
  il [mul_add, mul_left_comm (‖S.Pk _‖ ^ 2), Pk_2]; grw [C, ← M6, hM, supB, ← hl]; /-> ⊢ 2 * S.u.c 0 * (0.75 * ((2 * (↑S.N * S.u.c 0) + 0.5) / 8 * (g * (2 * ↑S.N)))) + 2 * S.u.c 0 * (0.75 * ((4 * (↑S.N * S.u.c 0) + 2) * (↑S.N * M))) + (2 * S.u.c 0 * (0.75 * (↑S.N * ((g + 3 * g ^ 2) / 2))) + 2 * S.u.c 0 * (0.75 * (2 * (↑S.N * u5)))) ≤ 1.5 * (↑S.N * S.u.c 0) * ((2 * (↑S.N * S.u.c 0) + 0.5) * (g / 4 + 2 * M) + M + (g + 3 * g ^ 2) / 2 + 2 * u5) -/ linarith
lemma X_zero : ∑ q ∈ S.U, (S.V.c q * (S.N - S.s q) - S.u.c q ^ 2 * S.s q * S.Zq q) ≤ S.Xq 0 := by
  obtain ⟨B, h⟩ := S.ex_big 0
  --> B : Finset Z;  h : S.Big B 0
  rw [Xq, ci_swap (by fun_prop)]
  --> ⊢ … ≤ ∫ (y : T), ∫ (x : TN S.N), S.V.f y * ‖S.γ x 0 y‖ ^ 2 ∂S.μ
  refine le_of_eq_of_le ?_ (ci_le (f := fun d => S.V.f d * ‖S.Pk d‖ ^ 2 * (1 - S.Mo 2 d)) fun d => ?_)
  --> ⊢ … = ∫ (x : T), S.V.f x * ‖S.Pk x‖ ^ 2 * (1 - S.Mo 2 x) ∂volume
  · rw [sum_sub_distrib]; il [mul_one_sub]; congr 1
    --> ⊢ ∑ x ∈ S.U, S.V.c x * (↑S.N - S.s x) = ∫ (x : T), S.V.f x * ‖S.Pk x‖ ^ 2 ∂volume
    · apply Complex.ofReal_injective
      --> ⊢ ↑(∑ x ∈ S.U, S.V.c x * (↑S.N - S.s x)) = ↑(∫ (x : T), S.V.f x * ‖S.Pk x‖ ^ 2 ∂volume)
      il [int_cx, Complex.ofReal_mul, S.V.eq, sum_mul, mul_assoc, mul_comm (𝐞 _ _), Pk_e, Complex.ofReal_sum]
    --> ⊢ ∑ x ∈ S.U, S.u.c x ^ 2 * S.s x * S.Zq x = ∫ (x : T), S.V.f x * ‖S.Pk x‖ ^ 2 * S.Mo 2 x ∂volume
    · il [Mo2, mul_sum]; simp only [Zq, ← integral_const_mul, norm_mul]; congr! 3; /-> x✝¹ : Z;  a✝ : x✝¹ ∈ S.U;  x✝ : T  ⊢ S.u.c x✝¹ ^ 2 * S.s x✝¹ * (S.V.f x✝ * (‖S.Pk x✝‖ * ‖1 - (starRingEnd ℂ) (𝐞 x✝¹ x✝)‖) ^ 2) = S.V.f x✝ * ‖S.Pk x✝‖ ^ 2 * (S.u.c x✝¹ ^ 2 * S.s x✝¹ * ‖1 - (starRingEnd ℂ) (𝐞 x✝¹ x✝)‖ ^ 2) -/ ring
  --> d : T  ⊢ S.V.f d * ‖S.Pk d‖ ^ 2 * (1 - S.Mo 2 d) ≤ ∫ (x : TN S.N), S.V.f d * ‖S.γ x 0 d‖ ^ 2 ∂S.μ
  il [h.γ, z0, zero_mul, sum_const_zero, add_zero, ker_g, norm_mul, mul_pow, mul_assoc]
  --> ⊢ S.V.f d * (‖S.Pk d‖ ^ 2 * (1 - S.Mo 2 d)) ≤ S.V.f d * (‖S.Pk d‖ ^ 2 * ∫ (a : TN S.N), ‖ip (𝐞 0) fun y => G0 (S.θ a d y)‖ ^ 2 ∂S.μ)
  have := S.V.pos d
  --> this : 0 ≤ S.V.f d
  gcongr _ * (_ * ?_)
  --> ⊢ 1 - S.Mo 2 d ≤ ∫ (a : TN S.N), ‖ip (𝐞 0) fun y => G0 (S.θ a d y)‖ ^ 2 ∂S.μ
  refine le_of_eq_of_le (by rw [ci_swap (by fun_prop)]; il [Mo_eq]) (ci_le (f := fun X => ∫ y, (1 - S.θ X d y ^ 2)) fun X => ?_)
  --> X : TN S.N  ⊢ ∫ (y : T), 1 - S.θ X d y ^ 2 ≤ ‖ip (𝐞 0) fun y => G0 (S.θ X d y)‖ ^ 2
  refine (ci_le (g := fun y => 2 * (G0 (S.θ X d y)).re - 1) fun y => ?_).trans ?_
  --> y : T  ⊢ 1 - S.θ X d y ^ 2 ≤ 2 * (G0 (S.θ X d y)).re - 1
  · rw [G0, Complex.exp_ofReal_mul_I_re]; /-> ⊢ 1 - S.θ X d y ^ 2 ≤ 2 * Real.cos (S.θ X d y) - 1 -/ linarith [Real.one_sub_sq_div_two_le_cos (x := S.θ X d y)]
  --> ⊢ ∫ (x : T), 2 * (G0 (S.θ X d x)).re - 1 ∂volume ≤ ‖ip (𝐞 0) fun y => G0 (S.θ X d y)‖ ^ 2
  il [ip, e_zero, map_one, one_mul]; grw [Complex.re_le_norm]; /-> ⊢ 2 * ‖∫ (x : T), G0 (S.θ X d x) ∂volume‖ - 1 ≤ ‖∫ (x : T), G0 (S.θ X d x)‖ ^ 2 -/ linarith [sq_nonneg (‖∫ y, G0 (S.θ X d y)‖ - 1)]
def Yq (q : Z) := ∫ X, ∑ a, ∑ b, ‖ip (S.f X b) fun y => conj (𝐞 q y) * S.f X a y‖ ^ 2 ∂S.μ
lemma X_sum : ∑ q ∈ S.U, S.Xq q ≤ ∑ q ∈ S.U, S.V.c q * S.Yq q := by
  calc _ = ∫ X, (∫ d, S.V.f d * ∑ q ∈ S.U, ‖S.γ X q d‖ ^ 2) ∂S.μ := by il [mul_sum, Xq]
    _ ≤ ∫ X, (∫ d, S.V.f d * ∫ y, ‖∑ a, S.f X a y * conj (S.f X a (y - d))‖ ^ 2) ∂S.μ := ci_le fun X => ci_le fun d =>
      mul_le_mul_of_nonneg_left (bessel _ (by fun_prop)) (S.V.pos _)
    _ = _ := by
      have this (q) : (S.Yq q : ℂ) = ∫ X, (∫ d, 𝐞 q (-d) * ∫ y, ((‖∑ a, S.f X a y * conj (S.f X a (y - d))‖ ^ 2 : ℝ) : ℂ)) ∂S.μ := by
        rw [Yq, int_cx]; congr! 2 with X
        --> X : TN S.N  ⊢ ↑(∑ a, ∑ b, ‖ip (S.f X b) fun y => (starRingEnd ℂ) (𝐞 q y) * S.f X a y‖ ^ 2) = …
        convert tr_ker (f := S.f X) (g := fun y => conj (𝐞 q y)) (by fun_prop) (by fun_prop) (e_c q) using 1
        --> ⊢ … = ∑ a, ∑ b, (ip (S.f X a) fun x => 𝐞 q x * S.f X b x) * ip (S.f X b) fun x => (starRingEnd ℂ) (𝐞 q x) * S.f X a x
        · simp only [Complex.ofReal_sum, nsq_cx, ip_conj]; congr! 3; /-> x✝¹ : Fin S.N;  a✝¹ : x✝¹ ∈ univ;  x✝ : Fin S.N;  a✝ : x✝ ∈ univ  ⊢ ip (fun y => (starRingEnd ℂ) (𝐞 q y) * S.f X x✝¹ y) (S.f X x✝) = ip (S.f X x✝¹) fun x => 𝐞 q x * S.f X x✝ x -/ simp [ip, mul_assoc, mul_left_comm]
        --> ⊢ … = ∫ (d : T) (y : T), ↑(‖∑ a, S.f X a y * (starRingEnd ℂ) (S.f X a (y - d))‖ ^ 2) * ((starRingEnd ℂ) (𝐞 q y) * 𝐞 q (y - d))
        · simp only [← integral_const_mul, e_sub', ← mul_assoc (conj _), e_one, e_neg']; congr! 4; /-> x✝¹ x✝ : T  ⊢ (starRingEnd ℂ) (𝐞 q x✝¹) * ↑(‖∑ a, S.f X a x✝ * (starRingEnd ℂ) (S.f X a (x✝ - x✝¹))‖ ^ 2) = ↑(‖∑ a, S.f X a x✝ * (starRingEnd ℂ) (S.f X a (x✝ - x✝¹))‖ ^ 2) * (1 * (starRingEnd ℂ) (𝐞 q x✝¹)) -/ ring
      apply Complex.ofReal_injective
      --> ⊢ ↑(∫ (X : TN S.N), … ∂S.μ) = ↑(∑ q ∈ S.U, S.V.c q * S.Yq q)
      conv_lhs => enter [1, 2, X, 2, d]; rw [← S.V.f_ev]
      --> ⊢ ↑(∫ (X : TN S.N), ∫ (d : T), S.V.f (-d) * … ∂S.μ) = ↑(∑ q ∈ S.U, S.V.c q * S.Yq q)
      il [int_cx, Complex.ofReal_sum, Complex.ofReal_mul, this, S.V.eq, sum_mul, mul_assoc]
def hh (q : Z) := S.Sq q - S.N - S.Yq q
lemma pot_le {E : Z → ℝ} {ν} (ν0 : 0 ≤ ν) (h0 : -2 * S.N * S.V.c 0 ≤ E 0)
    (h : ∀ q, q ≠ 0 → S.V.c q * (S.Sq q + S.s q - 2 * S.N) + (S.u.c q ^ 2 * S.s q * S.Zq q - S.Xq q) ≤ E q + ν * S.Wq q) :
    ∑ q ∈ S.U, S.V.c q * S.hh q ≤ ∑ q ∈ S.U, E q + ν * (S.M6 / 36) := by
  have this (q) : S.V.c q * S.hh q + S.V.c q * S.Yq q - (S.V.c q * (S.N - S.s q) - S.u.c q ^ 2 * S.s q * S.Zq q) - S.Xq q + (if q = 0 then S.Xq q else 0) ≤ E q + ν * S.Wq q := by
    split_ifs with e
    --> e : q = 0  ⊢ … + S.Xq q ≤ E q + ν * S.Wq q
    · simp only [e, Sq_0, hh, s_zero]; /-> ⊢ S.V.c 0 * (0 - ↑S.N - S.Yq 0) + S.V.c 0 * S.Yq 0 - (S.V.c 0 * (↑S.N - 0) - S.u.c 0 ^ 2 * 0 * S.Zq 0) - S.Xq 0 + S.Xq 0 ≤ E 0 + ν * S.Wq 0 -/ linarith [mul_nonneg ν0 (S.Wq_nn 0)]
    --> e : ¬q = 0  ⊢ … + 0 ≤ E q + ν * S.Wq q
    · unfold hh; /-> ⊢ S.V.c q * (S.Sq q - ↑S.N - S.Yq q) + S.V.c q * S.Yq q - … - S.Xq q + 0 ≤ E q + ν * S.Wq q -/ linarith [h q e]
  have := sum_le_sum (s := S.U) fun q _ => this q
  --> this : ∑ i ∈ S.U, (S.V.c i * S.hh i + S.V.c i * S.Yq i - (S.V.c i * (↑S.N - S.s i) - S.u.c i ^ 2 * S.s i * S.Zq i) - S.Xq i + if i = 0 then S.Xq i else 0) ≤ ∑ i ∈ S.U, (E i + ν * S.Wq i)
  have z := S.X_zero
  --> z : ∑ q ∈ S.U, (S.V.c q * (↑S.N - S.s q) - S.u.c q ^ 2 * S.s q * S.Zq q) ≤ S.Xq 0
  simp only [sum_add_distrib, sum_sub_distrib, sum_ite_eq', S.U0, if_true, ← mul_sum] at this z
  --> this : ∑ x ∈ S.U, S.V.c x * S.hh x + ∑ x ∈ S.U, S.V.c x * S.Yq x - (∑ x ∈ S.U, S.V.c x * (↑S.N - S.s x) - ∑ x ∈ S.U, S.u.c x ^ 2 * S.s x * S.Zq x) - ∑ x ∈ S.U, S.Xq x + S.Xq 0 ≤ ∑ x ∈ S.U, E x + ν * ∑ i ∈ S.U, S.Wq i
  --> z : ∑ x ∈ S.U, S.V.c x * (↑S.N - S.s x) - ∑ x ∈ S.U, S.u.c x ^ 2 * S.s x * S.Zq x ≤ S.Xq 0
  grw [← S.W_sum]; /-> ⊢ ∑ q ∈ S.U, S.V.c q * S.hh q ≤ ∑ q ∈ S.U, E q + ν * ∑ q ∈ S.U, S.Wq q -/ linarith [S.X_sum]
end Dat
end J
end

-- U7
noncomputable section
namespace J
open MeasureTheory Finset Function Filter Topology
open scoped Real ComplexConjugate
def pj (δ : ℝ) (x : Space) : T := fun i => ↑(δ * x i / (2 * π))
@[fun_prop] lemma pj_c (δ) : Continuous (pj δ) := by unfold pj; /-> ⊢ Continuous fun x i => ↑(δ * x.ofLp i / (2 * π)) -/ fun_prop
@[simp] lemma pj_zero (δ) : pj δ 0 = 0 := by ext; /-> x✝ : Fin 3  ⊢ pj δ 0 x✝ = 0 x✝ -/ simp [pj]
lemma pj_add (δ x y) : pj δ (x + y) = pj δ x + pj δ y := by ext; /-> x✝ : Fin 3  ⊢ pj δ (x + y) x✝ = (pj δ x + pj δ y) x✝ -/ simp [pj, mul_add, add_div]
lemma pj_sub (δ x y) : pj δ (x - y) = pj δ x - pj δ y := by ext; /-> x✝ : Fin 3  ⊢ pj δ (x - y) x✝ = (pj δ x - pj δ y) x✝ -/ simp [pj, mul_sub, sub_div]
lemma e_pj (δ k x) : 𝐞 k (pj δ x) = ee (lp δ k) x := by
  simp only [ch3, UnitAddTorus.mFourier, ContinuousMap.coe_mk, pj, fourier_coe_apply, Fin.prod_univ_three, ← Complex.exp_add, ee, inn, lp_ap]
  --> ⊢ Complex.exp (2 * ↑π * Complex.I * ↑(k 0) * ↑(δ * x.ofLp 0 / (2 * π)) / ↑1 + 2 * ↑π * Complex.I * ↑(k 1) * ↑(δ * x.ofLp 1 / (2 * π)) / ↑1 + 2 * ↑π * Complex.I * ↑(k 2) * ↑(δ * x.ofLp 2 / (2 * π)) / ↑1) = Complex.exp (↑(δ * ↑(k 0) * x.ofLp 0 + δ * ↑(k 1) * x.ofLp 1 + δ * ↑(k 2) * x.ofLp 2) * Complex.I)
  congr 1; push_cast; /-> ⊢ 2 * ↑π * Complex.I * ↑(k 0) * (↑δ * ↑(x.ofLp 0) / (2 * ↑π)) / 1 + 2 * ↑π * Complex.I * ↑(k 1) * (↑δ * ↑(x.ofLp 1) / (2 * ↑π)) / 1 + 2 * ↑π * Complex.I * ↑(k 2) * (↑δ * ↑(x.ofLp 2) / (2 * ↑π)) / 1 = (↑δ * ↑(k 0) * ↑(x.ofLp 0) + ↑δ * ↑(k 1) * ↑(x.ofLp 1) + ↑δ * ↑(k 2) * ↑(x.ofLp 2)) * Complex.I -/ field_simp
@[fun_prop] lemma ee_sm (k n) : ContDiff ℝ n (ee k) := ((Complex.ofRealCLM.comp (innerSL ℝ k)).contDiff.mul contDiff_const).cexp
def ik (δ : ℝ) (k : Z) (v : Space) : ℂ := (inner ℝ (lp δ k) v : ℝ) * Complex.I
@[simp] lemma ik_0 (δ k) : ik δ k 0 = 0 := by simp [ik]
@[simp] lemma ik_0' (δ v) : ik δ 0 v = 0 := by simp [ik, inn]
@[simp] lemma ik_n (δ k v) : ik δ k (-v) = -ik δ k v := by simp [ik]
lemma ik_sum (δ k) : ∑ i, ‖ik δ k (EuclideanSpace.single i 1)‖ ^ 2 = ‖lp δ k‖ ^ 2 := by simp [ik, EuclideanSpace.inner_single_right, EuclideanSpace.norm_sq_eq]
lemma e_der (δ k x v) (t : ℝ) : HasDerivAt (fun t : ℝ => 𝐞 k (x + pj δ (t • v))) (ik δ k v * 𝐞 k (x + pj δ (t • v))) t := by
  simp only [e_add', e_pj, ee, inner_smul_right]
  --> ⊢ HasDerivAt (fun t => 𝐞 k x * Complex.exp (↑(t * inner ℝ (lp δ k) v) * Complex.I)) (ik δ k v * (𝐞 k x * Complex.exp (↑(t * inner ℝ (lp δ k) v) * Complex.I))) t
  exact ((((hasDerivAt_mul_const _).ofReal_comp.mul_const _).cexp).const_mul _).congr_deriv (by unfold ik; /-> ⊢ 𝐞 k x * (… * (↑(inner ℝ (lp δ k) v) * Complex.I)) = ↑(inner ℝ (lp δ k) v) * Complex.I * … -/ ring)
lemma ci_der {F F' : ℝ → T → ℂ} (h : ∀ t x, HasDerivAt (F · x) (F' t x) t) (c : Continuous (uncurry F)) (c' : Continuous (uncurry F')) :
    HasDerivAt (fun t => ∫ x, F t x) (∫ x, F' 0 x) 0 := by
  obtain ⟨C, hC⟩ := ((isCompact_closedBall (0 : ℝ) 1).prod isCompact_univ).exists_bound_of_continuousOn c'.continuousOn
  --> C : ℝ;  hC : ∀ x ∈ Metric.closedBall 0 1 ×ˢ Set.univ, ‖uncurry F' x‖ ≤ C
  exact (hasDerivAt_integral_of_dominated_loc_of_deriv_le (Metric.closedBall_mem_nhds 0 one_pos) (.of_forall fun _ => Continuous.aestronglyMeasurable (by fun_prop)) (ci (by fun_prop))
    (Continuous.aestronglyMeasurable (by fun_prop)) (F' := F') (.of_forall fun x t k => hC (t, x) ⟨k, trivial⟩) (integrable_const C) (.of_forall fun x t _ => h t x)).2
lemma SD_der {N} {F : ℝ → Fin N → T → ℂ} {Y : ℝ → TN N} (g : Fin N → Fin N → T → ℂ) {f X} (h : ∀ a i, HasDerivAt (fun t => F t a (Y t i)) (g i a (X i)) 0) (e1 : F 0 = f) (e2 : Y 0 = X) :
    HasDerivAt (fun t => SD (F t) (Y t)) (∑ i, SU f (g i) i X) 0 := by
  refine ((HasDerivAt.fun_sum fun σ _ => (HasDerivAt.fun_finset_prod fun i _ => h _ i).const_mul _).const_mul _).congr_deriv ?_
  --> ⊢ (↑√↑N.factorial)⁻¹ * ∑ i, ↑↑(Equiv.Perm.sign i) * ∑ i_1, (∏ j ∈ univ.erase i_1, F 0 (i j) (Y 0 j)) • g i_1 (i i_1) (X i_1) = ∑ i, SU f (g i) i X
  simp only [SU_eq, mul_sum, e1, e2]; /-> ⊢ ∑ x, ∑ i, (↑√↑N.factorial)⁻¹ * (↑↑(Equiv.Perm.sign x) * (∏ x_1 ∈ univ.erase i, f (x x_1) (X x_1)) • g i (x i) (X i)) = ∑ x, ∑ i, (↑√↑N.factorial)⁻¹ * (↑↑(Equiv.Perm.sign i) * ((∏ j ∈ univ.erase x, f (i j) (X j)) * g x (i x) (X x))) -/ exact sum_comm
@[simp] lemma SU_0 {N} (f i) (X : TN N) : SU f (fun _ _ => 0) i X = 0 := by simp [SU_eq]
def Dv {n} (δ : ℝ) (Ψ : TN n → ℂ) (v : Cfg n) (X : TN n) := deriv (fun t : ℝ => Ψ fun i => X i + pj δ (t • v i)) 0
structure TS (δ : ℝ) (n : ℕ) (K : ℝ) (h : Z → ℝ) where
  Ψ : TN n → ℂ
  c : Continuous Ψ
  sm : ContDiff ℝ (⊤ : ℕ∞) fun X : Cfg n => Ψ fun i => pj δ (X i)
  an : ∀ i j : Fin n, i ≠ j → (i.val < n / 2 ↔ j.val < n / 2) → ∀ X, Ψ (X ∘ Equiv.swap i j) = -Ψ X
  nm : ∫ X, ‖Ψ X‖ ^ 2 = 1
  tr : ∀ X a, ‖Ψ (X + fun _ => a)‖ = ‖Ψ X‖
  dc : ∀ i v, Continuous (Dv δ Ψ (Pi.single i v))
  ke : ∑ k, ∑ i, ∫ X, ‖Dv δ Ψ (Pi.single i (EuclideanSpace.single k 1)) X‖ ^ 2 = 2 * K
  sf : ∀ q, ∫ X, ‖Ψ X‖ ^ 2 * ‖∑ i, 𝐞 q (X i)‖ ^ 2 = h q + n + if q = 0 then (n : ℝ) ^ 2 else 0
  pr : ∀ F : T → ℝ, Continuous F → (∀ x, 0 ≤ F x) → ∫ X, ‖Ψ X‖ ^ 2 * ((∑ i, F (X i)) ^ 2 - ∑ i, F (X i) ^ 2) ≤ (6 * n * ∫ x, F x) ^ 2
abbrev LL {N} {α : Type} (X : Fin (N + N) → α) (i : Fin N) := X (Fin.castAdd N i)
abbrev RR {N} {α : Type} (X : Fin (N + N) → α) (i : Fin N) := X (Fin.natAdd N i)
lemma int_split {N} (F : TN N → TN N → ℝ) (h : Continuous fun p : TN N × TN N => F p.1 p.2) : ∫ X : TN (N + N), F (LL X) (RR X) = ∫ X, ∫ Y, F X Y :=
  (((HI.of (ci h)).comp (volume_measurePreserving_sumPiEquivProdPi fun _ => T)).comp (volume_measurePreserving_piCongrLeft (fun _ => T) finSumFinEquiv).symm).e.trans (integral_prod _ (ci h))
lemma LR_ne {N} (i j : Fin N) : Fin.castAdd N i ≠ Fin.natAdd N j := by simp [Fin.ext_iff]; omega
namespace Dat
open Sea
variable (S : Dat) (δ : ℝ)
def du (v : Space) (x : T) := ∑ q ∈ S.U, S.u.c q * (ik δ q v * 𝐞 q x)
@[fun_prop] lemma du_c (v) : Continuous (S.du δ v) := by unfold du; /-> ⊢ Continuous fun x => ∑ q ∈ S.U, ↑(S.u.c q) * (ik δ q v * 𝐞 q x) -/ fun_prop
@[simp] lemma du_0 (x) : S.du δ 0 x = 0 := by simp [du]
def dg (v : Cfg S.N) (w : Space) (X : TN S.N) (a : Fin S.N) (y : T) := G0 (S.φ X y) * (((∑ i, S.du δ (w - v i) (y - X i)) * Complex.I + ik δ (S.k a) w) * 𝐞 (S.k a) y)
@[fun_prop] lemma dg_c (v w a) : Continuous fun p : TN S.N × T => S.dg δ v w p.1 a p.2 := by unfold dg; /-> ⊢ Continuous fun p => G0 (S.φ p.1 p.2) * (((∑ i, S.du δ (w - v i) (p.2 - p.1 i)) * Complex.I + ik δ (S.k a) w) * 𝐞 (S.k a) p.2) -/ fun_prop
lemma g_der (v : Cfg S.N) (w) (X : TN S.N) (a t y) : HasDerivAt (fun t : ℝ => S.g (fun i => X i + pj δ (t • v i)) a (y + pj δ (t • w))) (S.dg δ v w (fun i => X i + pj δ (t • v i)) a (y + pj δ (t • w))) t := by
  have this (i) (t : ℝ) : y + pj δ (t • w) - (X i + pj δ (t • v i)) = y - X i + pj δ (t • (w - v i)) := by rw [smul_sub, pj_sub]; /-> ⊢ y + pj δ (t • w) - (X i + pj δ (t • v i)) = y - X i + (pj δ (t • w) - pj δ (t • v i)) -/ abel
  simp only [g, dg, G0, φ, Complex.ofReal_sum, S.u.eq, this, du]
  --> ⊢ HasDerivAt (fun t => Complex.exp ((∑ x, ∑ q ∈ S.U, ↑(S.u.c q) * 𝐞 q (y - X x + pj δ (t • (w - v x)))) * Complex.I) * 𝐞 (S.k a) (y + pj δ (t • w))) (Complex.exp ((∑ x, ∑ q ∈ S.U, ↑(S.u.c q) * 𝐞 q (y - X x + pj δ (t • (w - v x)))) * Complex.I) * (((∑ i, ∑ x ∈ S.U, ↑(S.u.c x) * (ik δ x (w - v i) * 𝐞 x (y - X i + pj δ (t • (w - v i))))) * Complex.I + ik δ (S.k a) w) * 𝐞 (S.k a) (y + pj δ (t • w)))) t
  exact ((((HasDerivAt.fun_sum fun i _ => HasDerivAt.fun_sum fun q _ => (e_der ..).const_mul _).mul_const _).cexp).fun_mul (e_der ..)).congr_deriv (by ring)
def df (v : Cfg S.N) (w : Space) (X : TN S.N) (a : Fin S.N) (y : T) := S.W (S.dg δ v w X a) y
@[fun_prop] lemma df_c (v w a) : Continuous fun p : TN S.N × T => S.df δ v w p.1 a p.2 := by unfold df W ip; /-> ⊢ Continuous fun p => S.dg δ v w p.1 a p.2 + ∑ k ∈ S.P, (S.ω * ∫ (x : T), (starRingEnd ℂ) (𝐞 k x) * S.dg δ v w p.1 a x) * 𝐞 k p.2 -/ fun_prop
lemma f_der (v : Cfg S.N) (w) (X : TN S.N) (a y) : HasDerivAt (fun t : ℝ => S.f (fun i => X i + pj δ (t • v i)) a (y + pj δ (t • w))) (S.df δ v w X a y) 0 := by
  have this (k h b) : S.ω * ip (𝐞 k) h * 𝐞 k (y + b) = S.ω * ip (𝐞 k) (fun x => h (x + b)) * 𝐞 k y := by rw [ip_shift, e_add']; /-> ⊢ S.ω * ip (𝐞 k) h * (𝐞 k y * 𝐞 k b) = S.ω * (𝐞 k b * ip (𝐞 k) h) * 𝐞 k y -/ ring
  simp only [f, W, this]
  --> ⊢ HasDerivAt (fun t => S.g (fun i => X i + pj δ (t • v i)) a (y + pj δ (t • w)) + ∑ x ∈ S.P, (S.ω * ip (𝐞 x) fun x => S.g (fun i => X i + pj δ (t • v i)) a (x + pj δ (t • w))) * 𝐞 x y) (S.df δ v w X a y) 0
  refine ((S.g_der δ v w X a 0 y).fun_add (HasDerivAt.fun_sum fun k _ => ((ci_der (fun t x => (S.g_der δ v w X a t x).const_mul (conj (𝐞 k x))) ?_ ?_).const_mul _).mul_const _)).congr_deriv ?_
  --> k : Z;  x✝ : k ∈ S.P
  --> ⊢ Continuous (uncurry fun x x_1 => (starRingEnd ℂ) (𝐞 k x_1) * S.g (fun i => X i + pj δ (x • v i)) a (x_1 + pj δ (x • w)))
  fun_prop; fun_prop; /-> ⊢ S.dg δ v w (fun i => X i + pj δ (0 • v i)) a (y + pj δ (0 • w)) + ∑ i ∈ S.P, (S.ω * ∫ (x : T), (starRingEnd ℂ) (𝐞 i x) * S.dg δ v w (fun i => X i + pj δ (0 • v i)) a (x + pj δ (0 • w))) * 𝐞 i y = S.df δ v w X a y -/ simp [df, W, ip]
def Df (X Y : TN S.N) := SD (S.f X) Y
@[fun_prop] lemma Df_c : Continuous fun p : TN S.N × TN S.N => S.Df p.1 p.2 := by unfold Df SD SL; /-> ⊢ Continuous fun p => (↑√↑S.N.factorial)⁻¹ * ∑ σ, ↑↑(Equiv.Perm.sign σ) * ∏ i, (fun x => S.f p.1) i (σ i) (p.2 i) -/ fun_prop
def Ψ (X : TN (S.N + S.N)) := S.D (LL X) * S.Df (LL X) (RR X)
def dD (v : Space) (i : Fin S.N) (X : TN S.N) := SU (fun a => 𝐞 (S.k a)) (fun a x => ik δ (S.k a) v * 𝐞 (S.k a) x) i X
def dF (v : Cfg S.N) (w : Space) (i : Fin S.N) (X Y : TN S.N) := SU (S.f X) (S.df δ v w X) i Y
@[fun_prop] lemma dD_c (v i) : Continuous (S.dD δ v i) := SU_c i (by fun_prop) (by fun_prop)
@[fun_prop] lemma dF_c (v w i) : Continuous fun p : TN S.N × TN S.N => S.dF δ v w i p.1 p.2 := SU_c i (by fun_prop) (by fun_prop)
lemma Ψ_der (v) : Dv δ S.Ψ v = fun X => (∑ i, S.dD δ (LL v i) i (LL X)) * S.Df (LL X) (RR X) + S.D (LL X) * ∑ i, S.dF δ (LL v) (RR v i) i (LL X) (RR X) := by
  ext X
  --> X : TN (S.N + S.N)  ⊢ Dv δ S.Ψ v X = …
  have a := SD_der (F := fun _ a => 𝐞 (S.k a)) (Y := fun t i => LL X i + pj δ (t • LL v i)) (fun i a x => ik δ (S.k a) (LL v i) * 𝐞 (S.k a) x) (fun a i => e_der ..) rfl rfl
  --> a : HasDerivAt (fun t => SD (fun a => 𝐞 (S.k a)) fun i => LL X i + pj δ (t • LL v i)) (∑ i, SU (fun a => 𝐞 (S.k a)) (fun a x => ik δ (S.k a) (LL v i) * 𝐞 (S.k a) x) i fun i => LL X i + pj δ (0 • LL v i)) 0
  have b := SD_der (F := fun t => S.f fun i => LL X i + pj δ (t • LL v i)) (f := S.f (LL X)) (fun i => S.df δ (LL v) (RR v i) (LL X)) (fun a i => S.f_der δ (LL v) (RR v i) (LL X) a (RR X i)) (by simp) (by simp)
  --> b : HasDerivAt (fun t => SD (S.f fun i => LL X i + pj δ (t • LL v i)) fun i => RR X i + pj δ (t • RR v i)) (∑ i, SU (S.f (LL X)) (S.df δ (LL v) (RR v i) (LL X)) i (RR X)) 0
  exact (a.fun_mul b).deriv.trans (by simp only [zero_smul, pj_zero, add_zero]; /-> ⊢ ((∑ x, SU (fun a => 𝐞 (S.k a)) (fun a x_1 => ik δ (S.k a) (LL v x) * 𝐞 (S.k a) x_1) x fun i => LL X i) * SD (S.f fun i => LL X i) fun i => RR X i) + (SD (fun a => 𝐞 (S.k a)) fun i => LL X i) * ∑ i, SU (S.f (LL X)) (S.df δ (LL v) (RR v i) (LL X)) i (RR X) = … -/ rfl)
lemma df_n (v w X a) : ∫ y, ‖S.df δ v w X a y‖ ^ 2 = ∫ y, ‖(∑ i, S.du δ (w - v i) (y - X i)) * Complex.I + ik δ (S.k a) w‖ ^ 2 := by
  have c : Continuous (S.dg δ v w X a) := by fun_prop
  have := S.W_ip c c
  --> this : ip (S.W (S.dg δ v w X a)) (S.W (S.dg δ v w X a)) = ip (S.dg δ v w X a) (S.dg δ v w X a)
  rw [ip_self, ip_self, Complex.ofReal_inj] at this; /-> this : ∫ (x : T), ‖S.W (S.dg δ v w X a) x‖ ^ 2 = ∫ (x : T), ‖S.dg δ v w X a x‖ ^ 2 -/ exact this.trans (by simp [dg])
lemma fc (X a) : Continuous (S.f X a) := by fun_prop
lemma ke_L (v) : ∑ i, ∫ X, ‖Dv δ S.Ψ (Pi.single (Fin.castAdd _ i) v) X‖ ^ 2 = ∑ a, (‖ik δ (S.k a) v‖ ^ 2 + ∑ q ∈ S.U, S.u.c q ^ 2 * ‖ik δ q v‖ ^ 2 * S.s q) := by
  have : ∑ i, ∫ X, ‖S.dD δ v i X‖ ^ 2 = ∑ a, ‖ik δ (S.k a) v‖ ^ 2 := (SD_11 (fun _ => e_c _) S.orth (by fun_prop)).trans (by simp)
  rw [sum_add_distrib, ← this, ← sum_add_distrib]; congr! 1 with i
  --> i : Fin S.N;  a✝ : i ∈ univ  ⊢ … = (∫ (X : TN S.N), ‖S.dD δ v i X‖ ^ 2) + …
  have l : LL (Pi.single (Fin.castAdd _ i) v : Cfg _) = Pi.single i v := by funext j; /-> j : Fin S.N  ⊢ LL (Pi.single (Fin.castAdd S.N i) v) j = Pi.single i v j -/ simp [LL, Pi.single_apply]
  --> l : LL (Pi.single (Fin.castAdd S.N i) v) = Pi.single i v
  have r : RR (Pi.single (Fin.castAdd _ i) v : Cfg _) = 0 := funext fun j => Pi.single_eq_of_ne (LR_ne i j).symm _
  --> r : RR (Pi.single (Fin.castAdd S.N i) v) = 0
  have d (X) : ∑ j, S.dD δ ((Pi.single i v : Cfg _) j) j X = S.dD δ v i X := by rw [Fintype.sum_eq_single i] <;> simp +contextual [dD]
  --> d : ∀ (X : TN S.N), ∑ j, S.dD δ (Pi.single i v j) j X = S.dD δ v i X
  rw [Ψ_der, l, r]; simp only [d, Pi.zero_apply]
  --> ⊢ ∫ (X : TN (S.N + S.N)), ‖S.dD δ v i (LL X) * S.Df (LL X) (RR X) + S.D (LL X) * ∑ x, S.dF δ (Pi.single i v) 0 x (LL X) (RR X)‖ ^ 2 = …
  rw [int_split (fun X Y => ‖S.dD δ v i X * S.Df X Y + S.D X * ∑ j, S.dF δ (Pi.single i v) 0 j X Y‖ ^ 2) (by fun_prop)]
  --> ⊢ ∫ (X : TN S.N) (Y : TN S.N), ‖S.dD δ v i X * S.Df X Y + S.D X * ∑ j, S.dF δ (Pi.single i v) 0 j X Y‖ ^ 2 = …
  trans ∫ X, (‖S.dD δ v i X‖ ^ 2 + ‖S.D X‖ ^ 2 * ∑ q ∈ S.U, S.u.c q ^ 2 * ‖ik δ q v‖ ^ 2 * S.s q)
  swap; il []; /-> ⊢ (∫ (x : TN S.N), ‖S.dD δ v i x‖ ^ 2) + (∫ (a : TN S.N), ‖S.D a‖ ^ 2) * … = (∫ (x : TN S.N), ‖S.dD δ v i x‖ ^ 2) + ∑ q ∈ S.U, S.u.c q ^ 2 * ‖ik δ q v‖ ^ 2 * S.s q -/ simp only [D, SD_norm (fun _ => e_c _) S.orth, one_mul]
  --> ⊢ … = ∫ (X : TN S.N), ‖S.dD δ v i X‖ ^ 2 + ‖S.D X‖ ^ 2 * …
  congr! 2 with X
  --> X : TN S.N  ⊢ ∫ (Y : TN S.N), … = …
  let t (q) := -(S.u.c q * ik δ q v * conj (𝐞 q (X i)) * Complex.I)
  have e (y) : (∑ j, S.du δ (0 - (Pi.single i v : Cfg _) j) (y - X j)) * Complex.I = ∑ q ∈ S.U, t q * 𝐞 q y := by
    rw [Fintype.sum_eq_single i (by simp +contextual), du, sum_mul]; congr! 1; simp [t, e_sub']; /-> x✝ : Z;  a✝ : x✝ ∈ S.U  ⊢ ↑(S.u.c x✝) * (ik δ x✝ v * (𝐞 x✝ y * (starRingEnd ℂ) (𝐞 x✝ (X i)))) * Complex.I = ↑(S.u.c x✝) * ik δ x✝ v * (starRingEnd ℂ) (𝐞 x✝ (X i)) * Complex.I * 𝐞 x✝ y -/ ring
  --> e : ∀ (y : T), (∑ j, S.du δ (0 - Pi.single i v j) (y - X j)) * Complex.I = ∑ q ∈ S.U, t q * 𝐞 q y
  have p (a b) : ip (S.f X b) (S.df δ (Pi.single i v) 0 X a) = t (S.k b - S.k a) := by
    refine (S.W_ip (by fun_prop) (by fun_prop)).trans ((ip_G0 _ _ _).trans ?_)
    --> ⊢ (ip (𝐞 (S.k b)) fun y => ((∑ i_1, S.du δ (0 - Pi.single i v i_1) (y - X i_1)) * Complex.I + ik δ (S.k a) 0) * 𝐞 (S.k a) y) = t (S.k b - S.k a)
    simp only [e, ik_0, add_zero]; ipl [sum_mul, mul_assoc, ← e_add, ip_e, ← sub_eq_iff_eq_add]
    --> ⊢ (∑ x ∈ S.U, t x * if S.k b - S.k a = x then 1 else 0) = t (S.k b - S.k a)
    simp; /-> ⊢ S.k b - S.k a ∉ S.U → 0 = t (S.k b - S.k a) -/ simp +contextual [t, S.u.sp]
  have s (a) : ∑ b, ‖t (S.k b - S.k a)‖ ^ 2 = ∑ q ∈ S.U, ‖t q‖ ^ 2 * S.n (S.k a + q) := by
    rw [← sum_map _ S.k (fun k => ‖t (k - S.k a)‖ ^ 2), ← P]
    --> ⊢ ∑ x ∈ S.P, ‖t (x - S.k a)‖ ^ 2 = ∑ q ∈ S.U, ‖t q‖ ^ 2 * S.n (S.k a + q)
    trans ∑ k ∈ S.P, ∑ q ∈ S.U, if q = k - S.k a then ‖t q‖ ^ 2 else 0
    --> ⊢ ∑ x ∈ S.P, ‖t (x - S.k a)‖ ^ 2 = ∑ k ∈ S.P, ∑ q ∈ S.U, if q = k - S.k a then ‖t q‖ ^ 2 else 0
    · congr! 1; rw [sum_ite_eq']; /-> x✝ : Z;  a✝ : x✝ ∈ S.P  ⊢ ‖t (x✝ - S.k a)‖ ^ 2 = if x✝ - S.k a ∈ S.U then ‖t (x✝ - S.k a)‖ ^ 2 else 0 -/ simp +contextual [t, S.u.sp]
    --> ⊢ (∑ k ∈ S.P, ∑ q ∈ S.U, if q = k - S.k a then ‖t q‖ ^ 2 else 0) = ∑ q ∈ S.U, ‖t q‖ ^ 2 * S.n (S.k a + q)
    · rw [sum_comm]; /-> ⊢ (∑ y ∈ S.U, ∑ x ∈ S.P, if y = x - S.k a then ‖t y‖ ^ 2 else 0) = ∑ q ∈ S.U, ‖t q‖ ^ 2 * S.n (S.k a + q) -/ simp [eq_sub_iff_add_eq', n]
  refine (SD_3 (S.fc X) (S.f_on X) (by fun_prop) _ _).trans ?_
  --> ⊢ ‖S.dD δ v i X + S.D X * ∑ a, ip (S.f X a) (S.df δ (Pi.single i v) 0 X a)‖ ^ 2 + ‖S.D X‖ ^ 2 * ((∑ a, ∫ (x : T), ‖S.df δ (Pi.single i v) 0 X a x‖ ^ 2) - ∑ a, ∑ b, ‖ip (S.f X b) (S.df δ (Pi.single i v) 0 X a)‖ ^ 2) = …
  simp only [p, df_n, e, ik_0, add_zero, trig_sq, s, ← sum_sub_distrib, ← mul_one_sub]
  --> ⊢ ‖S.dD δ v i X + S.D X * ∑ x, t (S.k x - S.k x)‖ ^ 2 + ‖S.D X‖ ^ 2 * ∑ x, ∑ x_1 ∈ S.U, ‖t x_1‖ ^ 2 * (1 - S.n (S.k x + x_1)) = …
  rw [sum_comm]; simp only [← mul_sum, Sea.s, P, sum_map]; /-> ⊢ … + ‖S.D X‖ ^ 2 * ∑ x ∈ S.U, ‖t x‖ ^ 2 * ∑ i, (1 - S.n (S.k i + x)) = ‖S.dD δ v i X‖ ^ 2 + ‖S.D X‖ ^ 2 * ∑ x ∈ S.U, S.u.c x ^ 2 * ‖ik δ x v‖ ^ 2 * ∑ x_1, (1 - S.n (S.k x_1 + x)) -/ simp [t, mul_pow]
lemma ke_R (v) : ∑ i, ∫ X, ‖Dv δ S.Ψ (Pi.single (Fin.natAdd _ i) v) X‖ ^ 2 = ∑ a, (‖ik δ (S.k a) v‖ ^ 2 + ∑ q ∈ S.U, S.u.c q ^ 2 * ‖ik δ q v‖ ^ 2 * S.s q) := by
  trans ∑ i, ∫ X, (∫ Y, ‖S.dF δ 0 v i X Y‖ ^ 2) ∂S.μ
  --> ⊢ … = ∑ i, ∫ (X : TN S.N), ∫ (Y : TN S.N), ‖S.dF δ 0 v i X Y‖ ^ 2 ∂S.μ
  · congr! 1 with i
    --> i : Fin S.N;  a✝ : i ∈ univ
    --> ⊢ ∫ (X : TN (S.N + S.N)), ‖Dv δ S.Ψ (Pi.single (Fin.natAdd S.N i) v) X‖ ^ 2 = ∫ (X : TN S.N), ∫ (Y : TN S.N), ‖S.dF δ 0 v i X Y‖ ^ 2 ∂S.μ
    have l : RR (Pi.single (Fin.natAdd _ i) v : Cfg _) = Pi.single i v := by funext j; /-> j : Fin S.N  ⊢ RR (Pi.single (Fin.natAdd S.N i) v) j = Pi.single i v j -/ simp [RR, Pi.single_apply]
    --> l : RR (Pi.single (Fin.natAdd S.N i) v) = Pi.single i v
    have r : LL (Pi.single (Fin.natAdd _ i) v : Cfg _) = 0 := funext fun j => Pi.single_eq_of_ne (LR_ne j i) _
    --> r : LL (Pi.single (Fin.natAdd S.N i) v) = 0
    have z (X) : S.df δ 0 0 X = fun _ _ => 0 := by ext; /-> x✝ : T  ⊢ S.df δ 0 0 X x✝¹ x✝ = 0 -/ simp [df, W, dg, ip]
    --> z : ∀ (X : TN S.N), S.df δ 0 0 X = fun x x_1 => 0
    simp only [μ_eq, ← integral_smul]
    --> ⊢ … = ∫ (X : TN S.N) (a : TN S.N), ‖S.D X‖ ^ 2 • ‖S.dF δ 0 v i X a‖ ^ 2
    rw [Ψ_der, l, r, ← int_split _ (by fun_prop)]; congr! 2
    --> x✝ : TN (S.N + S.N)
    --> ⊢ ‖(fun X => (∑ i, S.dD δ (0 i) i (LL X)) * S.Df (LL X) (RR X) + S.D (LL X) * ∑ i_1, S.dF δ 0 (Pi.single i v i_1) i_1 (LL X) (RR X)) x✝‖ ^ 2 = ‖S.D (LL x✝)‖ ^ 2 • ‖S.dF δ 0 v i (LL x✝) (RR x✝)‖ ^ 2
    simp [dD]; /-> ⊢ (‖S.D (LL x✝)‖ * ‖∑ i_1, S.dF δ 0 (Pi.single i v i_1) i_1 (LL x✝) (RR x✝)‖) ^ 2 = ‖S.D (LL x✝)‖ ^ 2 * ‖S.dF δ 0 v i (LL x✝) (RR x✝)‖ ^ 2 -/ rw [Fintype.sum_eq_single i] <;> simp +contextual [dF, z, mul_pow]
  --> ⊢ ∑ i, ∫ (X : TN S.N), ∫ (Y : TN S.N), ‖S.dF δ 0 v i X Y‖ ^ 2 ∂S.μ = …
  have this (X a) : ∫ y, ‖S.df δ 0 v X a y‖ ^ 2 = ‖ik δ (S.k a) v‖ ^ 2 + ∑ q ∈ S.U, S.u.c q ^ 2 * ‖ik δ q v‖ ^ 2 * ‖S.r q X‖ ^ 2 := by
    have e (y) : (∑ j, S.du δ v (y - X j)) * Complex.I = ∑ q ∈ S.U, S.u.c q * ik δ q v * S.r q X * Complex.I * 𝐞 q y := by
      unfold du; rw [sum_comm, sum_mul]; congr! 1 with q
      --> q : Z;  a✝ : q ∈ S.U  ⊢ (∑ x, ↑(S.u.c q) * (ik δ q v * 𝐞 q (y - X x))) * Complex.I = …
      by_cases h : q = 0 <;> simp [h, r, R, mul_sum, sum_mul, e_sub']; congr! 1; /-> h : ¬q = 0;  a✝ : x✝ ∈ univ  ⊢ ↑(S.u.c q) * (ik δ q v * (𝐞 q y * (starRingEnd ℂ) (𝐞 q (X x✝)))) * Complex.I = ↑(S.u.c q) * ik δ q v * (starRingEnd ℂ) (𝐞 q (X x✝)) * Complex.I * 𝐞 q y -/ ring
    simp only [df_n, Pi.zero_apply, sub_zero, e]; il [nsq_add, trig_sq, integral_conj, J.int_e]; /-> ⊢ ∑ k ∈ S.U, ‖↑(S.u.c k) * ik δ k v * S.r k X * Complex.I‖ ^ 2 + 2 * ((starRingEnd ℂ) (∑ x ∈ S.U, ↑(S.u.c x) * ik δ x v * S.r x X * Complex.I * if x = 0 then 1 else 0) * ik δ (S.k a) v).re + ‖ik δ (S.k a) v‖ ^ 2 = … -/ simp [mul_pow, add_comm]
  rw [← ci_sum (by fun_prop)]
  --> ⊢ ∫ (x : TN S.N), ∑ i, ∫ (Y : TN S.N), ‖S.dF δ 0 v i x Y‖ ^ 2 ∂S.μ = …
  have k (X) := SD_11 (S.fc X) (S.f_on X) (g := S.df δ 0 v X) (by fun_prop)
  --> k : ∀ (X : TN S.N), ∑ i, ∫ (X_1 : TN S.N), ‖SU (S.f X) (S.df δ 0 v X) i X_1‖ ^ 2 = ∑ a, ∫ (x : T), ‖S.df δ 0 v X a x‖ ^ 2
  il [dF, k, this, r2]
lemma Ψ_int (F : TN S.N → TN S.N → ℝ) (h : Continuous (uncurry F)) : ∫ X, ‖S.Ψ X‖ ^ 2 * F (LL X) (RR X) = ∫ X, (∫ Y, ‖S.Df X Y‖ ^ 2 * F X Y) ∂S.μ := by
  simp only [μ_eq, ← integral_smul]; rw [← int_split _ (by fun_prop)]; /-> ⊢ … = ∫ (X : TN (S.N + S.N)), ‖S.D (LL X)‖ ^ 2 • (‖S.Df (LL X) (RR X)‖ ^ 2 * F (LL X) (RR X)) -/ simp [Ψ, mul_pow, mul_assoc]
lemma f_sm {E : Type} [NormedAddCommGroup E] [NormedSpace ℝ E] {n} (X : Fin S.N → E → Space) (y : E → Space) (hX : ∀ i, ContDiff ℝ n (X i)) (hy : ContDiff ℝ n y) (a) :
    ContDiff ℝ n fun t => S.f (fun i => pj δ (X i t)) a (pj δ (y t)) := by
  have this (k) : ContDiff ℝ n fun t => ip (𝐞 k) (S.g (fun i => pj δ (X i t)) a) := by
    have e : ContDiff ℝ n (NormedSpace.exp : CT → CT) := contDiff_iff_contDiffAt.2 fun x => (NormedSpace.exp_analytic x).contDiffAt
    have p : ContDiff ℝ n fun t => Complex.I • ∑ i, ∑ q ∈ S.U, (S.u.c q * ee (lp δ (-q)) (X i t)) • eC q := by fun_prop
    convert ((⟨co k, ip_c (f := fun f : CT => f) k continuous_eval⟩ : CT →L[ℂ] ℂ).restrictScalars ℝ).contDiff.comp ((e.comp p).mul (contDiff_const (c := eC (S.k a)))) using 2 with t
    --> t : E
    --> ⊢ … = (⇑(ContinuousLinearMap.restrictScalars ℝ { toLinearMap := co k, cont := ⋯ }) ∘ fun x => (NormedSpace.exp ∘ fun t => Complex.I • ∑ i, ∑ q ∈ S.U, (↑(S.u.c q) * ee (lp δ (-q)) (X i t)) • eC q) x * eC (S.k a)) t
    refine congrArg (ip _) (funext fun x => congrArg (· * _) ?_)
    --> x : T  ⊢ G0 (S.φ (fun i => pj δ (X i t)) x) = (… t) x
    refine .trans ?_ (NormedSpace.map_exp (ContinuousMap.evalAlgHom ℂ ℂ x) (continuous_eval_const x) _).symm
    --> ⊢ G0 (S.φ (fun i => pj δ (X i t)) x) = NormedSpace.exp ((ContinuousMap.evalAlgHom ℂ ℂ x) ((fun t => …) t))
    simp [← Complex.exp_eq_exp_ℂ, G0, φ, S.u.eq, ← e_pj, e_sub', e_neg, eC, mul_comm, mul_left_comm]
  refine .add ?_ (.sum fun k _ => (contDiff_const.mul (this k)).mul ?_) <;> simp only [g, G0, φ, Complex.ofReal_sum, S.u.eq, ← pj_sub, e_pj] <;> fun_prop
lemma sw_emb {N n} (X : TN n) {e f : Fin N → Fin n} (h : Injective e) (k : ∀ i j, f i ≠ e j) (i j) :
    (fun l => (X ∘ Equiv.swap (e i) (e j)) (e l)) = (fun l => X (e l)) ∘ Equiv.swap i j ∧ (fun l => (X ∘ Equiv.swap (e i) (e j)) (f l)) = fun l => X (f l) := by
  simp [h.swap_apply, comp_def, Equiv.swap_apply_of_ne_of_ne (k _ i) (k _ j)]
def KE := ∑ k ∈ S.P, ‖lp δ k‖ ^ 2 + S.N * ∑ q ∈ S.U, S.u.c q ^ 2 * ‖lp δ q‖ ^ 2 * S.s q
def ts : TS δ (S.N + S.N) (S.KE δ) S.hh where
  Ψ := S.Ψ
  c := by unfold Ψ; /-> ⊢ Continuous fun X => S.D (LL X) * S.Df (LL X) (RR X) -/ fun_prop
  sm := by
    --> ⊢ ContDiff ℝ ↑⊤ fun X => S.Ψ fun i => pj δ (X i)
    refine .mul ?_ (contDiff_const.mul (.sum fun σ _ => contDiff_const.mul (contDiff_prod fun i _ => S.f_sm δ _ _ ?_ ?_ _)))
    --> ⊢ ContDiff ℝ ↑⊤ fun X => S.D (LL fun i => pj δ (X i))
    simp only [D, SD, SL, LL, e_pj]; /-> ⊢ ContDiff ℝ ↑⊤ fun X => (↑√↑S.N.factorial)⁻¹ * ∑ x, ↑↑(Equiv.Perm.sign x) * ∏ x_1, ee (lp δ (S.k (x x_1))) (X (Fin.castAdd S.N x_1)) -/ all_goals fun_prop
  an i j ne h X := by
    --> ⊢ S.Ψ (X ∘ ⇑(Equiv.swap i j)) = -S.Ψ X
    induction i using Fin.addCases with | _ i => ?_
    --> i : Fin S.N;  ne : Fin.castAdd S.N i ≠ j
    --> h : ↑(Fin.castAdd S.N i) < (S.N + S.N) / 2 ↔ ↑j < (S.N + S.N) / 2
    --> ⊢ S.Ψ (X ∘ ⇑(Equiv.swap (Fin.castAdd S.N i) j)) = -S.Ψ X
    all_goals induction j using Fin.addCases with | _ j => ?_
    --> j : Fin S.N;  ne : Fin.castAdd S.N i ≠ Fin.castAdd S.N j
    --> h : ↑(Fin.castAdd S.N i) < (S.N + S.N) / 2 ↔ ↑(Fin.castAdd S.N j) < (S.N + S.N) / 2
    --> ⊢ S.Ψ (X ∘ ⇑(Equiv.swap (Fin.castAdd S.N i) (Fin.castAdd S.N j))) = -S.Ψ X
    · obtain ⟨a, b⟩ := sw_emb X (Fin.castAdd_injective _ _) (fun i j => (LR_ne j i).symm) i j
      --> a : (fun l => (X ∘ ⇑(Equiv.swap (Fin.castAdd S.N i) (Fin.castAdd S.N j))) (Fin.castAdd S.N l)) = (fun l => X (Fin.castAdd S.N l)) ∘ ⇑(Equiv.swap i j)
      --> b : (fun l => (X ∘ ⇑(Equiv.swap (Fin.castAdd S.N i) (Fin.castAdd S.N j))) (Fin.natAdd S.N l)) = fun l => X (Fin.natAdd S.N l)
      have this (X) : S.φ (X ∘ Equiv.swap i j) = S.φ X := funext fun y => Equiv.sum_comp _ fun i => S.u.f (y - X i)
      unfold Ψ Df D f g LL RR; rw [a, b, this, SD_anti _ _ (ne_of_apply_ne _ ne), neg_mul]
    --> j : Fin S.N;  ne : Fin.castAdd S.N i ≠ Fin.natAdd S.N j
    --> h : ↑(Fin.castAdd S.N i) < (S.N + S.N) / 2 ↔ ↑(Fin.natAdd S.N j) < (S.N + S.N) / 2
    --> ⊢ S.Ψ (X ∘ ⇑(Equiv.swap (Fin.castAdd S.N i) (Fin.natAdd S.N j))) = -S.Ψ X
    · simp at h; /-> h : ↑i < (S.N + S.N) / 2 ↔ ↑j + S.N < (S.N + S.N) / 2 -/ omega
    --> j : Fin S.N;  ne : Fin.natAdd S.N i ≠ Fin.castAdd S.N j
    --> h : ↑(Fin.natAdd S.N i) < (S.N + S.N) / 2 ↔ ↑(Fin.castAdd S.N j) < (S.N + S.N) / 2
    --> ⊢ S.Ψ (X ∘ ⇑(Equiv.swap (Fin.natAdd S.N i) (Fin.castAdd S.N j))) = -S.Ψ X
    · simp at h; /-> h : ↑i + S.N < (S.N + S.N) / 2 ↔ ↑j < (S.N + S.N) / 2 -/ omega
    --> j : Fin S.N;  ne : Fin.natAdd S.N i ≠ Fin.natAdd S.N j
    --> h : ↑(Fin.natAdd S.N i) < (S.N + S.N) / 2 ↔ ↑(Fin.natAdd S.N j) < (S.N + S.N) / 2
    --> ⊢ S.Ψ (X ∘ ⇑(Equiv.swap (Fin.natAdd S.N i) (Fin.natAdd S.N j))) = -S.Ψ X
    · obtain ⟨a, b⟩ := sw_emb X (Fin.natAdd_injective _ _) LR_ne i j
      --> a : (fun l => (X ∘ ⇑(Equiv.swap (Fin.natAdd S.N i) (Fin.natAdd S.N j))) (Fin.natAdd S.N l)) = (fun l => X (Fin.natAdd S.N l)) ∘ ⇑(Equiv.swap i j)
      --> b : (fun l => (X ∘ ⇑(Equiv.swap (Fin.natAdd S.N i) (Fin.natAdd S.N j))) (Fin.castAdd S.N l)) = fun l => X (Fin.castAdd S.N l)
      unfold Ψ Df LL RR; /-> ⊢ ((S.D fun i_1 => … (Fin.castAdd S.N i_1)) * SD (S.f fun i_1 => (X ∘ ⇑(Equiv.swap (Fin.natAdd S.N i) (Fin.natAdd S.N j))) (Fin.castAdd S.N i_1)) fun i_1 => (X ∘ ⇑(Equiv.swap (Fin.natAdd S.N i) (Fin.natAdd S.N j))) (Fin.natAdd S.N i_1)) = -((S.D fun i => X (Fin.castAdd S.N i)) * SD (S.f fun i => X (Fin.castAdd S.N i)) fun i => X (Fin.natAdd S.N i)) -/ rw [a, b, SD_anti _ _ (ne_of_apply_ne _ ne), mul_neg]
  nm := by simpa [Df, SD_norm (S.fc _) (S.f_on _)] using S.Ψ_int (fun _ _ => 1) (by fun_prop)
  tr X a := by
    --> ⊢ ‖S.Ψ (X + fun x => a)‖ = ‖S.Ψ X‖
    have this (X : TN S.N) (b y) : S.f (X + fun _ => a) b (y + a) = 𝐞 (S.k b) a * S.f X b y := by
      have e (y) : S.g (X + fun _ => a) b (y + a) = 𝐞 (S.k b) a * S.g X b y := by simp [g, φ, e_add']; /-> ⊢ G0 (∑ x, S.u.f (y - X x)) * (𝐞 (S.k b) y * 𝐞 (S.k b) a) = 𝐞 (S.k b) a * (G0 (∑ i, S.u.f (y - X i)) * 𝐞 (S.k b) y) -/ ring
      --> e : ∀ (y : T), S.g (X + fun x => a) b (y + a) = 𝐞 (S.k b) a * S.g X b y
      have this (k h) : S.ω * ip (𝐞 k) h * 𝐞 k (y + a) = S.ω * ip (𝐞 k) (fun x => h (x + a)) * 𝐞 k y := by rw [ip_shift, e_add']; /-> ⊢ S.ω * ip (𝐞 k) h * (𝐞 k y * 𝐞 k a) = S.ω * (𝐞 k a * ip (𝐞 k) h) * 𝐞 k y -/ ring
      simp only [f, W, this, e, ip_mul, mul_add, mul_sum]; congr! 2; /-> x✝ : Z;  a✝ : x✝ ∈ S.P  ⊢ S.ω * (𝐞 (S.k b) a * ip (𝐞 x✝) (S.g X b)) * 𝐞 x✝ y = 𝐞 (S.k b) a * (S.ω * ip (𝐞 x✝) (S.g X b) * 𝐞 x✝ y) -/ ring
    --> this : ∀ (X : TN S.N) (b : Fin S.N) (y : T), S.f (X + fun x => a) b (y + a) = 𝐞 (S.k b) a * S.f X b y
    rw [Ψ, Ψ, Df, Df, show LL (X + fun _ => a) = LL X + fun _ => a from rfl, show RR (X + fun _ => a) = fun i => RR X i + a from rfl,
      D_shift, SD_mul (f := S.f (LL X)) (X := RR X) (fun b => 𝐞 (S.k b) a) fun b i => this (LL X) b (RR X i)]; /-> ⊢ ‖(∏ b, 𝐞 (S.k b) a) * S.D (LL X) * ((∏ a_1, 𝐞 (S.k a_1) a) * SD (S.f (LL X)) (RR X))‖ = ‖S.D (LL X) * SD (S.f (LL X)) (RR X)‖ -/ simp
  dc i v := by rw [Ψ_der]; /-> ⊢ Continuous fun X => (∑ i_1, S.dD δ (LL (Pi.single i v) i_1) i_1 (LL X)) * S.Df (LL X) (RR X) + S.D (LL X) * ∑ i_1, S.dF δ (LL (Pi.single i v)) (RR (Pi.single i v) i_1) i_1 (LL X) (RR X) -/ fun_prop
  ke := by
    --> ⊢ ∑ k, ∑ i, ∫ (X : TN (S.N + S.N)), ‖Dv δ S.Ψ (Pi.single i (EuclideanSpace.single k 1)) X‖ ^ 2 = 2 * S.KE δ
    simp only [Fin.sum_univ_add (a := S.N), ke_L, ke_R, ← two_mul, ← mul_sum]; rw [sum_comm]
    --> ⊢ 2 * ∑ y, ∑ x, (‖ik δ (S.k y) (EuclideanSpace.single x 1)‖ ^ 2 + ∑ q ∈ S.U, S.u.c q ^ 2 * ‖ik δ q (EuclideanSpace.single x 1)‖ ^ 2 * S.s q) = 2 * S.KE δ
    simp [sum_add_distrib, sum_comm (t := S.U), ← sum_mul, ← mul_sum, ik_sum, KE, P]
  sf q := by
    --> ⊢ ∫ (X : TN (S.N + S.N)), ‖S.Ψ X‖ ^ 2 * ‖∑ i, 𝐞 q (X i)‖ ^ 2 = S.hh q + ↑(S.N + S.N) + if q = 0 then ↑(S.N + S.N) ^ 2 else 0
    refine .trans ?_ ((S.Ψ_int (fun X Y => ‖∑ i, conj (𝐞 q (X i)) + ∑ i, conj (𝐞 q (Y i))‖ ^ 2) (by fun_prop)).trans ?_)
    --> ⊢ … = ∫ (X : TN (S.N + S.N)), ‖S.Ψ X‖ ^ 2 * ‖∑ i, (starRingEnd ℂ) (𝐞 q (LL X i)) + ∑ i, (starRingEnd ℂ) (𝐞 q (RR X i))‖ ^ 2
    · simp only [Fin.sum_univ_add, ← map_sum, ← map_add, RCLike.norm_conj]
    --> ⊢ ∫ (X : TN S.N), ∫ (Y : TN S.N), ‖S.Df X Y‖ ^ 2 * ‖∑ i, (starRingEnd ℂ) (𝐞 q (X i)) + ∑ i, (starRingEnd ℂ) (𝐞 q (Y i))‖ ^ 2 ∂S.μ = …
    have a (X) := SD_4 (S.fc X) (S.f_on X) (F := fun y => conj (𝐞 q y)) (by fun_prop)
    --> a : ∀ (X : TN S.N) (x : ℂ), ∫ (X_1 : TN S.N), ‖SD (S.f X) X_1‖ ^ 2 * ‖x + ∑ i, (starRingEnd ℂ) (𝐞 q (X_1 i))‖ ^ 2 = ‖x + ∫ (y : T), (starRingEnd ℂ) (𝐞 q y) * ↑(∑ a, ‖S.f X a y‖ ^ 2)‖ ^ 2 + ((∫ (y : T), ‖(starRingEnd ℂ) (𝐞 q y)‖ ^ 2 * ∑ a, ‖S.f X a y‖ ^ 2) - ∑ a, ∑ b, ‖ip (S.f X b) fun y => (starRingEnd ℂ) (𝐞 q y) * S.f X a y‖ ^ 2)
    have b (X a) : ∫ y, ‖S.f X a y‖ ^ 2 = 1 := by simpa [gr, ip_self] using congrFun₂ (S.f_on X) a a
    have c (X : TN S.N) : ‖∑ i, conj (𝐞 q (X i)) + ∫ y, conj (𝐞 q y) * (∑ a, ‖S.f X a y‖ ^ 2 : ℝ)‖ ^ 2 = ‖S.r q X + S.rho X q‖ ^ 2 + if q = 0 then ((S.N + S.N : ℕ) : ℝ) ^ 2 else 0 := by
      split_ifs with h
      --> h : q = 0  ⊢ … = ‖S.r q X + S.rho X q‖ ^ 2 + ↑(S.N + S.N) ^ 2
      · obtain ⟨B, hB⟩ := S.ex_big 0
        --> B : Finset Z;  hB : S.Big B 0
        il [h, e_zero, map_one, one_mul, ← int_cx, b]; simp [hB.rho, r]; /-> ⊢ ‖↑S.N + ↑S.N‖ = ↑S.N + ↑S.N -/ norm_cast
      --> h : ¬q = 0  ⊢ … = ‖S.r q X + S.rho X q‖ ^ 2 + 0
      · simp [r, R, rho, h, γ, ker, ip, Complex.mul_conj']
    simp only [Df, a, c, RCLike.norm_conj, e_norm, one_pow, one_mul]; il [hh, Sq, Yq, ip, b]; simp; ring
  pr F hF F0 := by
    --> ⊢ ∫ (X : TN (S.N + S.N)), ‖S.Ψ X‖ ^ 2 * ((∑ i, F (X i)) ^ 2 - ∑ i, F (X i) ^ 2) ≤ (6 * ↑(S.N + S.N) * ∫ (x : T), F x) ^ 2
    simp only [Fin.sum_univ_add]
    --> ⊢ ∫ (X : TN (S.N + S.N)), ‖S.Ψ X‖ ^ 2 * ((∑ i, F (X (Fin.castAdd S.N i)) + ∑ i, F (X (Fin.natAdd S.N i))) ^ 2 - (∑ i, F (X (Fin.castAdd S.N i)) ^ 2 + ∑ i, F (X (Fin.natAdd S.N i)) ^ 2)) ≤ …
    rw [S.Ψ_int (fun X Y => (∑ i, F (X i) + ∑ i, F (Y i)) ^ 2 - (∑ i, F (X i) ^ 2 + ∑ i, F (Y i) ^ 2)) (by fun_prop)]
    --> ⊢ ∫ (X : TN S.N), ∫ (Y : TN S.N), ‖S.Df X Y‖ ^ 2 * ((∑ i, F (X i) + ∑ i, F (Y i)) ^ 2 - (∑ i, F (X i) ^ 2 + ∑ i, F (Y i) ^ 2)) ∂S.μ ≤ …
    have k (X : TN S.N) := SD_6 (S.fc X) (S.f_on X) hF F0 (S.dens_le X) (sum_nonneg (s := univ) fun i _ => F0 (X i)) (∑ i, F (X i) ^ 2)
    --> k : ∀ (X : TN S.N), ∫ (X_1 : TN S.N), ‖SD (S.f X) X_1‖ ^ 2 * ((∑ i, F (X i) + ∑ i, F (X_1 i)) ^ 2 - (∑ i, F (X i) ^ 2 + ∑ i, F (X_1 i) ^ 2)) ≤ (∑ i, F (X i) + (∫ (y : T), F y) * (6 * ↑S.N)) ^ 2 - ∑ i, F (X i) ^ 2
    simp only [← Df.eq_1] at k
    --> k : ∀ (X : TN S.N), ∫ (X_1 : TN S.N), ‖S.Df X X_1‖ ^ 2 * … ≤ …
    refine (ci_le k).trans ?_
    --> ⊢ ∫ (x : TN S.N), (∑ i, F (x i) + (∫ (y : T), F y) * (6 * ↑S.N)) ^ 2 - ∑ i, F (x i) ^ 2 ∂S.μ ≤ …
    have := integral_nonneg (μ := volume) (f := F) F0
    --> this : 0 ≤ ∫ (x : T), F x
    have j := SD_6 (fun a => e_c (S.k a)) S.orth hF F0 (C := 6 * S.N) (by simp; norm_cast; omega) (x := (∫ y, F y) * (6 * S.N)) (by positivity) 0
    --> j : ∫ (X : TN S.N), ‖SD (fun a => 𝐞 (S.k a)) X‖ ^ 2 * (((∫ (y : T), F y) * (6 * ↑S.N) + ∑ i, F (X i)) ^ 2 - (0 + ∑ i, F (X i) ^ 2)) ≤ ((∫ (y : T), F y) * (6 * ↑S.N) + (∫ (y : T), F y) * (6 * ↑S.N)) ^ 2 - 0
    refine le_of_eq_of_le ?_ (j.trans_eq ?_)
    --> ⊢ … = ∫ (X : TN S.N), ‖SD (fun a => 𝐞 (S.k a)) X‖ ^ 2 * (((∫ (y : T), F y) * (6 * ↑S.N) + ∑ i, F (X i)) ^ 2 - (0 + ∑ i, F (X i) ^ 2))
    · simp [μ_eq, D, add_comm]
    --> ⊢ ((∫ (y : T), F y) * (6 * ↑S.N) + (∫ (y : T), F y) * (6 * ↑S.N)) ^ 2 - 0 = …
    · push_cast; /-> ⊢ … = (6 * (↑S.N + ↑S.N) * ∫ (y : T), F y) ^ 2 -/ ring
end Dat
end J
end

-- U8
noncomputable section
namespace J
open MeasureTheory Finset Function Filter Topology
open scoped Real ComplexConjugate
def cl (h : ℝ) (x : Space) : Z := fun i => ⌈x i / h - 1 / 2⌉
@[fun_prop] lemma cl_m (h) : Measurable (cl h) := measurable_pi_lambda _ fun _ => Measurable.ceil (by fun_prop)
def cell (h : ℝ) (k : Z) := cl h ⁻¹' {k}
lemma cell_m (h k) : MeasurableSet (cell h k) := cl_m h (by simp)
variable {L : ℝ} (hL : 0 < L)
section
include hL
lemma cl_add (x k) : cl L (x + lp L k) = cl L x + k := by ext; /-> x✝ : Fin 3  ⊢ cl L (x + lp L k) x✝ = (cl L x + k) x✝ -/ simp [cl, add_div, hL.ne', add_sub_right_comm]
lemma cell_mp : MeasurePreserving (pj (2 * π / L)) (volume.restrict (cell L 0)) (ENNReal.ofReal (L ^ 3) • volume) := by
  have a : MeasurePreserving (fun (x : Fin 3 → ℝ) i => (x i : UnitAddCircle)) (volume.restrict (Set.univ.pi fun _ => Set.Ioc (-1 / 2) (-1 / 2 + 1))) volume := by
    rw [volume_pi, Measure.restrict_pi_pi]
    --> ⊢ MeasurePreserving (fun x i => ↑(x i)) (Measure.pi fun i => volume.restrict (Set.Ioc (-1 / 2) (-1 / 2 + 1))) volume
    exact measurePreserving_pi _ _ fun _ => by simpa only [AddCircle.volume_eq_smul_haarAddCircle, ENNReal.ofReal_one, one_smul] using! AddCircle.measurePreserving_mk 1 (-1 / 2)
  --> a : MeasurePreserving (fun x i => ↑(x i)) (volume.restrict (Set.univ.pi fun x => Set.Ioc (-1 / 2) (-1 / 2 + 1))) volume
  have b : MeasurePreserving (fun x : Space => L⁻¹ • x) volume (ENNReal.ofReal (L ^ 3) • volume) :=
    ⟨by fun_prop, by rw [Measure.map_addHaar_smul _ (by positivity)]; /-> ⊢ ENNReal.ofReal |(L⁻¹ ^ Module.finrank ℝ Space)⁻¹| • volume = ENNReal.ofReal (L ^ 3) • volume -/ simp [abs_of_pos hL]⟩
  have c := (((PiLp.volume_preserving_ofLp _).smul_measure _).comp b).restrict_preimage (MeasurableSet.univ_pi fun _ => measurableSet_Ioc (a := -1 / 2) (b := -1 / 2 + 1))
  --> c : MeasurePreserving (WithLp.ofLp ∘ fun x => L⁻¹ • x) (volume.restrict ((WithLp.ofLp ∘ fun x => L⁻¹ • x) ⁻¹' Set.univ.pi fun x => Set.Ioc (-1 / 2) (-1 / 2 + 1))) ((ENNReal.ofReal (L ^ 3) • volume).restrict (Set.univ.pi fun x => Set.Ioc (-1 / 2) (-1 / 2 + 1)))
  rw [Measure.restrict_smul] at c
  --> c : MeasurePreserving (WithLp.ofLp ∘ fun x => L⁻¹ • x) … (ENNReal.ofReal (L ^ 3) • volume.restrict …)
  convert (a.smul_measure _).comp c using 2
  --> ⊢ pj (2 * π / L) = (fun x i => ↑(x i)) ∘ WithLp.ofLp ∘ fun x => L⁻¹ • x
  · ext; simp only [pj, comp]; congr 1; simp; /-> x✝¹ : Space;  x✝ : Fin 3  ⊢ 2 * π / L * x✝¹.ofLp x✝ / (2 * π) = L⁻¹ * x✝¹.ofLp x✝ -/ field_simp
  --> ⊢ cell L 0 = (WithLp.ofLp ∘ fun x => L⁻¹ • x) ⁻¹' Set.univ.pi fun x => Set.Ioc (-1 / 2) (-1 / 2 + 1)
  · ext; simp [cell, cl, funext_iff, Int.ceil_eq_iff, inv_mul_eq_div]; /-> x✝ : Space  ⊢ (∀ (x : Fin 3), 2⁻¹ < 1 + x✝.ofLp x / L ∧ x✝.ofLp x / L ≤ 2⁻¹) ↔ ∀ (i : Fin 3), -1 / 2 < x✝.ofLp i / L ∧ x✝.ofLp i / L ≤ -1 / 2 + 1 -/ grind
lemma cell_sum (f : Space → ENNReal) : ∫⁻ x, f x = ∑' k, ∫⁻ x in cell L 0, f (x + lp L k) := by
  rw [← setLIntegral_univ, ← show ⋃ k, cell L k = Set.univ by ext; simp [cell], lintegral_iUnion (cell_m L) (pairwise_disjoint_fiber _)]
  --> ⊢ ∑' (i : Z), ∫⁻ (a : Space) in cell L i, f a ∂volume = ∑' (k : Z), ∫⁻ (x : Space) in cell L 0, f (x + lp L k)
  congr! 2 with k
  --> k : Z  ⊢ ∫⁻ (a : Space) in cell L k, f a ∂volume = ∫⁻ (x : Space) in cell L 0, f (x + lp L k)
  rw [← (measurePreserving_add_right volume (lp L k)).setLIntegral_comp_preimage_emb (measurableEmbedding_addRight _)]
  --> ⊢ ∫⁻ (a : Space) in (fun x => x + lp L k) ⁻¹' cell L k, f (a + lp L k) = …
  congr 2; ext; /-> x✝ : Space  ⊢ x✝ ∈ (fun x => x + lp L k) ⁻¹' cell L k ↔ x✝ ∈ cell L 0 -/ simp [cell, cl_add hL]
lemma pj_lp (k) : pj (2 * π / L) (lp L k) = 0 := funext fun i => (AddCircle.coe_eq_zero_iff _).2 ⟨k i, by simp; /-> ⊢ ↑(k i) = 2 * π / L * (L * ↑(k i)) / (2 * π) -/ field_simp⟩
lemma pj_q : IsOpenQuotientMap (pj (2 * π / L)) := by
  convert! (IsOpenQuotientMap.piMap fun _ : Fin 3 => QuotientAddGroup.isOpenQuotientMap_mk (N := AddSubgroup.zmultiples (1 : ℝ))).comp
    ((Homeomorph.smulOfNeZero L⁻¹ (by positivity)).trans (EuclideanSpace.equiv (Fin 3) ℝ).toHomeomorph).isOpenQuotientMap using 1
  --> ⊢ pj (2 * π / L) = (Pi.map fun x => QuotientAddGroup.mk) ∘ ⇑((Homeomorph.smulOfNeZero L⁻¹ ⋯).trans (EuclideanSpace.equiv (Fin 3) ℝ).toHomeomorph)
  ext; simp only [pj, comp, Pi.map]; congr 1; simp; field_simp
end
structure Pr (L : ℝ) (g : Space → ℝ) (F : T → ℝ) : Prop where
  c : Continuous g
  cs : HasCompactSupport g
  nn : ∀ x, 0 ≤ g x
  C : Continuous F
  s : ∀ x, HasSum (fun k => L ^ 3 * g (x + lp L k)) (F (pj (2 * π / L) x))
abbrev wd {α : Type} [MeasureSpace α] (g : α → ℝ) : Measure α := volume.withDensity fun x => .ofReal (g x)
lemma wd_int {α E : Type} [MeasureSpace α] [NormedAddCommGroup E] [NormedSpace ℝ E] {g : α → ℝ} (m : Measurable g) (h : ∀ x, 0 ≤ g x) (f : α → E) : ∫ x, f x ∂wd g = ∫ x, g x • f x := by
  rw [integral_withDensity_eq_integral_toReal_smul (by fun_prop) (by simp)]; /-> ⊢ ∫ (x : α), (ENNReal.ofReal (g x)).toReal • f x = ∫ (x : α), g x • f x -/ simp [h]
lemma wd_pi {α : Type} [MeasureSpace α] [SigmaFinite (volume : Measure α)] {n} {g : Fin n → α → ℝ} (m : ∀ i, Integrable (g i)) (h : ∀ i x, 0 ≤ g i x) :
    Measure.pi (fun i => wd (g i)) = wd fun X => ∏ i, g i (X i) := by
  refine Measure.pi_eq fun s hs => ?_
  --> s : Fin n → Set α;  hs : ∀ (i : Fin n), MeasurableSet (s i)
  --> ⊢ (wd fun X => ∏ i, g i (X i)) (Set.univ.pi s) = ∏ i, (wd (g i)) (s i)
  simp only [withDensity_apply _ (hs _), ← ofReal_integral_eq_lintegral_ofReal (m _).restrict (.of_forall (h _))]
  --> ⊢ (wd fun X => ∏ i, g i (X i)) (Set.univ.pi s) = ∏ x, ENNReal.ofReal (∫ (x_1 : α) in s x, g x x_1)
  rw [withDensity_apply _ (.univ_pi hs), volume_pi, ← ofReal_integral_eq_lintegral_ofReal (Integrable.fintype_prod m).restrict (.of_forall fun _ => prod_nonneg fun _ _ => h _ _),
    Measure.restrict_pi_pi, integral_fintype_prod_eq_prod, ENNReal.ofReal_prod_of_nonneg fun i _ => integral_nonneg (h i)]
section
include hL
variable {g : Space → ℝ} {F : T → ℝ}
lemma ex_Pr (c : Continuous g) (cs : HasCompactSupport g) (nn : ∀ x, 0 ≤ g x) : ∃ F, Pr L g F := by
  obtain ⟨R, -, hR⟩ := cs.exists_pos_le_norm
  --> R : ℝ;  hR : ∀ (x : Space), R ≤ ‖x‖ → g x = 0
  have lf : LocallyFinite fun k => support fun x => L ^ 3 * g (x + lp L k) := fun x => by
    --> x : Space
    --> ⊢ ∃ t ∈ 𝓝 x, {i | ((fun k => support fun x => L ^ 3 * g (x + lp L k)) i ∩ t).Nonempty}.Finite
    obtain ⟨M, hM⟩ := exists_int_gt ((R + (‖x‖ + 1)) / L)
    --> M : ℤ;  hM : (R + (‖x‖ + 1)) / L < ↑M
    refine ⟨_, Metric.ball_mem_nhds x one_pos, (Set.finite_Icc (fun _ => -M) fun _ => M).subset fun k ⟨y, a, b⟩ => forall_and.1 fun i => abs_le.1 ?_⟩
    --> k : Fin 3 → ℤ
    --> x✝ : k ∈ {i | ((fun k => support fun x => L ^ 3 * g (x + lp L k)) i ∩ Metric.ball x 1).Nonempty}
    --> y : Space;  a : y ∈ (fun k => support fun x => L ^ 3 * g (x + lp L k)) k;  b : y ∈ Metric.ball x 1
    --> i : Fin 3  ⊢ |k i| ≤ M
    have := (PiLp.norm_apply_le _ i).trans (norm_sub_le_of_le (not_le.1 (mt (hR _) (right_ne_zero_of_mul a))).le (norm_lt_of_mem_ball b).le)
    --> this : ‖(y + lp L k - y).ofLp i‖ ≤ R + (‖x‖ + 1)
    simp [abs_of_pos hL, ← le_div_iff₀' hL] at this
    --> this : |↑(k i)| ≤ (R + (‖x‖ + 1)) / L
    exact_mod_cast this.trans hM.le
  let f (x) := ∑ᶠ k, L ^ 3 * g (x + lp L k)
  have : FactorsThrough f (pj (2 * π / L)) := fun x y h => by
    --> x y : Space;  h : pj (2 * π / L) x = pj (2 * π / L) y  ⊢ f x = f y
    rw [← sub_eq_zero, ← pj_sub] at h
    --> h : pj (2 * π / L) (x - y) = 0
    choose k hk using fun i => (AddCircle.coe_eq_zero_iff _).1 (congrFun h i)
    --> k : Fin 3 → ℤ;  hk : ∀ (i : Fin 3), k i • 1 = 2 * π / L * (x - y).ofLp i / (2 * π)
    have : x = y + lp L k := by ext i; have := hk i; simp at this; simp [this]; field_simp; /-> i : Fin 3;  this : ↑(k i) = 2 * π / L * (x.ofLp i - y.ofLp i) / (2 * π)  ⊢ x.ofLp i = y.ofLp i + (x.ofLp i - y.ofLp i) -/ ring
    simp only [f, this, add_assoc, ← lp_add]
    --> ⊢ ∑ᶠ (k_1 : Z), L ^ 3 * g (y + lp L (k + k_1)) = ∑ᶠ (k : Z), L ^ 3 * g (y + lp L k)
    exact finsum_comp_equiv (Equiv.addLeft k) (f := fun k => L ^ 3 * g (y + lp L k))
  obtain ⟨F, hF⟩ := (factorsThrough_iff _).1 this
  --> F : T → ℝ;  hF : f = F ∘ pj (2 * π / L)
  refine ⟨F, c, cs, nn, (pj_q hL).continuous_comp_iff.1 (hF ▸ continuous_finsum (by fun_prop) lf), fun x => ?_⟩
  --> x : Space  ⊢ HasSum (fun k => L ^ 3 * g (x + lp L k)) (F (pj (2 * π / L) x))
  have : HasFiniteSupport fun k => L ^ 3 * g (x + lp L k) := lf.point_finite x
  rw [show F _ = _ from (congrFun hF x).symm.trans (tsum_eq_finsum (L := .unconditional _) this).symm]
  --> ⊢ HasSum (fun k => L ^ 3 * g (x + lp L k)) (∑' (b : Z), L ^ 3 * g (x + lp L b))
  exact (summable_of_hasFiniteSupport this).hasSum
lemma Pr.NN (h : Pr L g F) (y) : 0 ≤ F y := by
  obtain ⟨x, rfl⟩ := (pj_q hL).surjective y
  --> x : Space  ⊢ 0 ≤ F (pj (2 * π / L) x)
  exact (h.s x).nonneg fun _ => mul_nonneg (by positivity) (h.nn _)
lemma Pr.mp (h : Pr L g F) : MeasurePreserving (pj (2 * π / L)) (wd g) (wd F) := by
  have := h.c; have := h.C
  --> this✝ : Continuous g;  this : Continuous F
  refine ⟨by fun_prop, Measure.ext_of_lintegral _ fun f hf => ?_⟩
  --> f : T → ENNReal;  hf : Measurable f
  --> ⊢ ∫⁻ (a : T), f a ∂Measure.map (pj (2 * π / L)) (wd g) = ∫⁻ (a : T), f a ∂wd F
  rw [lintegral_map hf (by fun_prop), lintegral_withDensity_eq_lintegral_mul _ (by fun_prop) (by fun_prop), lintegral_withDensity_eq_lintegral_mul _ (by fun_prop) hf,
    cell_sum hL, ← lintegral_tsum (by fun_prop), ← ENNReal.mul_right_inj (a := .ofReal (L ^ 3)) (by positivity) (by simp), ← lintegral_const_mul' _ _ (by simp),
    ← smul_eq_mul _ (lintegral volume _), ← lintegral_smul_measure, ← (cell_mp hL).lintegral_comp (by fun_prop)]
  --> ⊢ ∫⁻ (a : Space) in cell L 0, ENNReal.ofReal (L ^ 3) * ∑' (i : Z), ((fun x => ENNReal.ofReal (g x)) * fun a => f (pj (2 * π / L) a)) (a + lp L i) = ∫⁻ (a : Space) in cell L 0, ((fun x => ENNReal.ofReal (F x)) * f) (pj (2 * π / L) a)
  congr! 2 with x
  --> x : Space  ⊢ ENNReal.ofReal (L ^ 3) * ∑' (i : Z), … (x + lp L i) = … (pj (2 * π / L) x)
  simp only [Pi.mul_apply, pj_add, pj_lp hL, add_zero, ENNReal.tsum_mul_right, ← (h.s x).tsum_eq]
  --> ⊢ ENNReal.ofReal (L ^ 3) * ((∑' (i : Z), ENNReal.ofReal (g (x + lp L i))) * f (pj (2 * π / L) x)) = ENNReal.ofReal (∑' (b : Z), L ^ 3 * g (x + lp L b)) * f (pj (2 * π / L) x)
  rw [ENNReal.ofReal_tsum_of_nonneg (fun _ => mul_nonneg (by positivity) (h.nn _)) (h.s x).summable]
  --> ⊢ … = (∑' (n : Z), ENNReal.ofReal (L ^ 3 * g (x + lp L n))) * f (pj (2 * π / L) x)
  simp only [ENNReal.ofReal_mul (pow_pos hL 3).le, ENNReal.tsum_mul_left, mul_assoc]
lemma Pr.int (h : Pr L g F) {E : Type} [NormedAddCommGroup E] [NormedSpace ℝ E] {f : T → E} (hf : Continuous f) : ∫ x, g x • f (pj (2 * π / L) x) = ∫ y, F y • f y := by
  rw [← wd_int h.c.measurable h.nn, ← wd_int h.C.measurable (h.NN hL), ← (h.mp hL).map_eq, integral_map (by fun_prop) hf.aestronglyMeasurable]
lemma Pr.int1 (h : Pr L g F) : ∫ x, g x = ∫ y, F y := by simpa using h.int hL (continuous_const (y := (1 : ℝ)))
lemma Pr_pi {n} {g : Fin n → Space → ℝ} {F : Fin n → T → ℝ} (h : ∀ i, Pr L (g i) (F i)) {f : TN n → ℝ} (hf : Continuous f) :
    HI (fun X : Cfg n => (∏ i, g i (X i)) * f fun i => pj (2 * π / L) (X i)) (∫ Y : TN n, (∏ i, F i (Y i)) * f Y) := by
  have c (i) := (h i).c; have C (i) := (h i).C
  --> c : ∀ (i : Fin n), Continuous (g i);  C : ∀ (i : Fin n), Continuous (F i)
  have k (i) : Integrable (g i) := (c i).integrable_of_hasCompactSupport (h i).cs
  have m := measurePreserving_pi _ _ fun i => (h i).mp hL
  --> m : MeasurePreserving (fun a i => pj (2 * π / L) (a i)) (Measure.pi fun i => wd (g i)) (Measure.pi fun i => wd (F i))
  rw [wd_pi k fun i => (h i).nn, wd_pi (fun i => ci (C i)) fun i => (h i).NN hL] at m
  --> m : MeasurePreserving (fun a i => pj (2 * π / L) (a i)) (wd fun X => ∏ i, g i (X i)) (wd fun X => ∏ i, F i (X i))
  obtain ⟨B, hB⟩ := hf.bounded_above_of_compact_support (.of_compactSpace _)
  --> B : ℝ;  hB : ∀ (x : TN n), ‖f x‖ ≤ B
  refine ⟨(Integrable.fintype_prod k).mul_bdd (Continuous.aestronglyMeasurable (by fun_prop)) (.of_forall fun _ => hB _), ?_⟩
  --> ⊢ (∫ (x : Cfg n), (∏ i, g i (x i)) * f fun i => pj (2 * π / L) (x i)) = ∫ (Y : TN n), (∏ i, F i (Y i)) * f Y
  refine (wd_int (by fun_prop) (fun _ => prod_nonneg fun i _ => (h i).nn _) _).symm.trans (.trans ?_ (wd_int (by fun_prop) (fun _ => prod_nonneg fun i _ => (h i).NN hL _) _))
  --> ⊢ (∫ (x : Cfg n), f fun i => pj (2 * π / L) (x i) ∂wd fun x => ∏ i, g i (x i)) = ∫ (x : TN n), f x ∂wd fun x => ∏ i, F i (x i)
  rw [← m.map_eq, integral_map m.aemeasurable hf.aestronglyMeasurable]
end
structure Cut (L b C : ℝ) where
  χ : Space → ℝ
  sm : ContDiff ℝ (⊤ : ℕ∞) χ
  pr : Pr L (χ · ^ 2) fun _ => 1
  l1 : ∫ x, |L ^ 3 * χ x ^ 2 - ch L x| ≤ 6 * b * L ^ 2
  ke : ∀ k, ∫ x, fderiv ℝ χ x (EuclideanSpace.single k 1) ^ 2 ≤ C / (b * L)
lemma cs_prod {n} {E : Type} [TopologicalSpace E] [T2Space E] {f : E → ℝ} (h : HasCompactSupport f) : HasCompactSupport fun X : Fin n → E => ∏ i, f (X i) :=
  .intro (isCompact_univ_pi fun _ => h) fun X k => by
    --> ⊢ ∏ i, f (X i) = 0
    obtain ⟨i, hi⟩ := not_forall.1 (mt Set.mem_univ_pi.2 k)
    --> i : Fin n;  hi : X i ∉ tsupport f
    exact prod_eq_zero (mem_univ i) (image_eq_zero_of_notMem_tsupport hi)
open Real in
lemma ex_cut1 : ∃ C : ℝ, ∀ L b : ℝ, 0 < b → b ≤ L → ∃ c : ℝ → ℝ, ContDiff ℝ (⊤ : ℕ∞) c ∧ (∀ x, x ≤ 0 ∨ 2 * L ≤ x → c x = 0) ∧ (∀ x, b ≤ x → x ≤ L → c x = 1) ∧
    (∀ x, 0 ≤ x → x ≤ L → c x ^ 2 + c (x + L) ^ 2 = 1) ∧ ∫ x, deriv c x ^ 2 ≤ C / b := by
  have z {x} := smoothTransition.zero_of_nonpos (x := x)
  --> z : ∀ {x : ℝ}, x ≤ 0 → x.smoothTransition = 0
  have o {x} := smoothTransition.one_of_one_le (x := x)
  --> o : ∀ {x : ℝ}, 1 ≤ x → x.smoothTransition = 1
  have sm := smoothTransition.contDiff (n := ⊤)
  --> sm : ContDiff ℝ (↑⊤) smoothTransition
  generalize smoothTransition = s at z o sm
  --> s : ℝ → ℝ;  z : ∀ {x : ℝ}, x ≤ 0 → s x = 0;  o : ∀ {x : ℝ}, 1 ≤ x → s x = 1;  sm : ContDiff ℝ (↑⊤) s
  have hi : Integrable fun x => deriv s x ^ 2 := ((sm.continuous_deriv (by simp)).pow 2).integrable_of_hasCompactSupport (cs_sq (cs_of 1 fun x h => by
    --> x : ℝ;  h : 1 < ‖x‖  ⊢ deriv s x = 0
    rcases lt_abs.1 h with h | h
    --> h : 1 < x
    · exact (EventuallyEq.deriv_eq ((eventually_ge_nhds h).mono fun _ => o)).trans (deriv_const ..)
    --> h : 1 < -x
    · exact (EventuallyEq.deriv_eq ((eventually_le_nhds (by linarith)).mono fun _ => z)).trans (deriv_const ..)))
  refine ⟨π ^ 2 * ∫ x, deriv s x ^ 2, fun L b h0 h1 => ?_⟩
  --> L b : ℝ;  h0 : 0 < b;  h1 : b ≤ L
  --> ⊢ ∃ c, ContDiff ℝ (↑⊤) c ∧ … ∧ … ∧ … ∧ ∫ (x : ℝ), deriv c x ^ 2 ≤ (π ^ 2 * ∫ (x : ℝ), deriv s x ^ 2) / b
  have Z {x} (h : x ≤ 0) := z (div_nonpos_of_nonpos_of_nonneg h h0.le)
  --> Z : ∀ {x : ℝ}, x ≤ 0 → s (x / b) = 0
  have O {x} (h : b ≤ x) := o ((one_le_div h0).2 h)
  --> O : ∀ {x : ℝ}, b ≤ x → s (x / b) = 1
  refine ⟨fun x => sin (π / 2 * (s ((x - 0) / b) - s ((x - L) / b))), by fun_prop, fun x h => ?_, fun x p q => ?_, fun x p q => ?_, ?_⟩
  --> x : ℝ;  h : x ≤ 0 ∨ 2 * L ≤ x  ⊢ (fun x => sin (π / 2 * (s ((x - 0) / b) - s ((x - L) / b)))) x = 0
  · dsimp only; rcases h with h | h
    --> h : x ≤ 0  ⊢ sin (π / 2 * (s ((x - 0) / b) - s ((x - L) / b))) = 0
    · rw [Z (by linarith), Z (by linarith)]; /-> ⊢ sin (π / 2 * (0 - 0)) = 0 -/ simp
    --> h : 2 * L ≤ x  ⊢ sin (π / 2 * (s ((x - 0) / b) - s ((x - L) / b))) = 0
    · rw [O (by linarith), O (by linarith)]; /-> ⊢ sin (π / 2 * (1 - 1)) = 0 -/ simp
  --> x : ℝ;  p : b ≤ x;  q : x ≤ L  ⊢ (fun x => sin (π / 2 * (s ((x - 0) / b) - s ((x - L) / b)))) x = 1
  · simp [Z (sub_nonpos.2 q), O p]
  --> x : ℝ;  p : 0 ≤ x;  q : x ≤ L
  --> ⊢ (fun x => sin (π / 2 * (s ((x - 0) / b) - s ((x - L) / b)))) x ^ 2 + (fun x => sin (π / 2 * (s ((x - 0) / b) - s ((x - L) / b)))) (x + L) ^ 2 = 1
  · simp [Z (sub_nonpos.2 q), O (le_add_of_nonneg_of_le p h1), mul_sub, sin_pi_div_two_sub]
  --> ⊢ ∫ (x : ℝ), deriv (fun x => sin (π / 2 * (s ((x - 0) / b) - s ((x - L) / b)))) x ^ 2 ≤ …
  have d (a x) := (sm.differentiable (by simp) _).hasDerivAt.comp x (((hasDerivAt_id' x).sub_const a).div_const b)
  --> d : ∀ (a x : ℝ), HasDerivAt (s ∘ fun x => (x - a) / b) (deriv s ((x - a) / b) * (1 / b)) x
  have k (a) := (HI.mk (hi.comp_div h0.ne') (Measure.integral_comp_div (deriv s · ^ 2) b)).comp (measurePreserving_sub_right _ a)
  --> k : ∀ (a : ℝ), HI (fun x => deriv s ((x - a) / b) ^ 2) (|b| • ∫ (y : ℝ), deriv s y ^ 2)
  have K := ((k 0).add (k L)).mul (π ^ 2 / 2 / b ^ 2)
  --> K : HI (fun x => π ^ 2 / 2 / b ^ 2 * (deriv s ((x - 0) / b) ^ 2 + deriv s ((x - L) / b) ^ 2)) (π ^ 2 / 2 / b ^ 2 * ((|b| • ∫ (y : ℝ), deriv s y ^ 2) + |b| • ∫ (y : ℝ), deriv s y ^ 2))
  refine (integral_mono_of_nonneg (.of_forall fun _ => sq_nonneg _) K.i (.of_forall fun x => ?_)).trans_eq (by rw [K.e, abs_of_pos h0, smul_eq_mul]; field_simp; /-> ⊢ (∫ (y : ℝ), deriv s y ^ 2) * (1 + 1) = 2 * ∫ (y : ℝ), deriv s y ^ 2 -/ ring)
  --> x : ℝ  ⊢ … ≤ (fun x => π ^ 2 / 2 / b ^ 2 * (deriv s ((x - 0) / b) ^ 2 + deriv s ((x - L) / b) ^ 2)) x
  dsimp only
  --> ⊢ deriv (fun x => sin (π / 2 * (s ((x - 0) / b) - s ((x - L) / b)))) x ^ 2 ≤ π ^ 2 / 2 / b ^ 2 * (deriv s ((x - 0) / b) ^ 2 + deriv s ((x - L) / b) ^ 2)
  erw [(((d 0 x).sub (d L x)).const_mul _).sin.deriv]; grw [mul_pow, cos_sq_le_one]
  --> ⊢ 1 * (π / 2 * (deriv s ((x - 0) / b) * (1 / b) - deriv s ((x - L) / b) * (1 / b))) ^ 2 ≤ …
  linear_combination sq_nonneg (π / 2 / b * (deriv s ((x - 0) / b) + deriv s ((x - L) / b)))
lemma int_prod3 (f : Fin 3 → ℝ → ℝ) : ∫ x : Space, ∏ i, f i (x i) = ∏ i, ∫ x, f i x := by
  rw [← (PiLp.volume_preserving_toLp (Fin 3)).integral_comp (MeasurableEquiv.toLp 2 _).measurableEmbedding, ← integral_fintype_prod_volume_eq_prod]
lemma ex_cut : ∃ C : ℝ, ∀ L b : ℝ, 0 < b → b ≤ L → Nonempty (Cut L b C) := by
  obtain ⟨C, h⟩ := ex_cut1
  --> C : ℝ
  --> h : ∀ (L b : ℝ), 0 < b → b ≤ L → ∃ c, ContDiff ℝ (↑⊤) c ∧ (∀ (x : ℝ), x ≤ 0 ∨ 2 * L ≤ x → c x = 0) ∧ (∀ (x : ℝ), b ≤ x → x ≤ L → c x = 1) ∧ (∀ (x : ℝ), 0 ≤ x → x ≤ L → c x ^ 2 + c (x + L) ^ 2 = 1) ∧ ∫ (x : ℝ), deriv c x ^ 2 ≤ C / b
  refine ⟨C, fun L b h0 h1 => ?_⟩
  --> L b : ℝ;  h0 : 0 < b;  h1 : b ≤ L
  obtain ⟨c, sm, z, o, p, ke⟩ := h L b h0 h1
  --> c : ℝ → ℝ;  sm : ContDiff ℝ (↑⊤) c;  z : ∀ (x : ℝ), x ≤ 0 ∨ 2 * L ≤ x → c x = 0
  --> o : ∀ (x : ℝ), b ≤ x → x ≤ L → c x = 1;  p : ∀ (x : ℝ), 0 ≤ x → x ≤ L → c x ^ 2 + c (x + L) ^ 2 = 1
  --> ke : ∫ (x : ℝ), deriv c x ^ 2 ≤ C / b
  have hL := h0.trans_le h1
  --> hL : 0 < L
  have cs : HasCompactSupport c := cs_of (2 * L) fun x h => z x ((lt_abs.1 h).symm.imp (fun _ => by linarith) le_of_lt)
  have S (x) : ∃ B : Finset ℤ, (∀ k ∉ B, c (x + L * k) = 0) ∧ ∑ k ∈ B, c (x + L * k) ^ 2 = 1 := by
    obtain ⟨k, ⟨a, b⟩, -⟩ := existsUnique_add_zsmul_mem_Ico hL x 0
    --> h0 : 0 < b✝;  h1 : b✝ ≤ L;  o : ∀ (x : ℝ), b✝ ≤ x → x ≤ L → c x = 1
    --> ke : ∫ (x : ℝ), deriv c x ^ 2 ≤ C / b✝;  k : ℤ;  a : 0 ≤ x + k • L;  b : x + k • L < 0 + L
    rw [zsmul_eq_mul] at a b
    --> a : 0 ≤ x + ↑k * L;  b : x + ↑k * L < 0 + L
    refine ⟨{k, k + 1}, fun l hl => z _ ?_, by simpa [mul_add, add_assoc] using p (x + L * k) (by linarith) (by linarith)⟩
    --> l : ℤ;  hl : l ∉ {k, k + 1}  ⊢ x + L * ↑l ≤ 0 ∨ 2 * L ≤ x + L * ↑l
    have : (l + 1 : ℝ) ≤ k ∨ (k + 2 : ℝ) ≤ l := by simp at hl; norm_cast; /-> hl : ¬l = k ∧ ¬l = k + 1  ⊢ l + 1 ≤ k ∨ k + 2 ≤ l -/ omega
    exact this.imp (fun _ => by nlinarith) fun _ => by nlinarith
  let χ (x : Space) := (∏ i, c (x i)) / √(L ^ 3)
  have s : ContDiff ℝ (⊤ : ℕ∞) χ := (contDiff_prod fun i _ => by fun_prop).div_const _
  have e (x) : L ^ 3 * χ x ^ 2 = ∏ i, c (x i) ^ 2 := by simp only [χ, div_pow, prod_pow, Real.sq_sqrt (pow_pos hL 3).le]; /-> ⊢ L ^ 3 * ((∏ x_1, c (x.ofLp x_1)) ^ 2 / L ^ 3) = (∏ x_1, c (x.ofLp x_1)) ^ 2 -/ field_simp
  have pr : Pr L (χ · ^ 2) fun _ => 1 := by
    refine ⟨s.continuous.pow 2, cs_sq ((cs_prod cs).comp_homeomorph (EuclideanSpace.equiv _ ℝ).toHomeomorph).mul_right, fun _ => sq_nonneg _, by fun_prop, fun x => ?_⟩
    --> x : Space  ⊢ HasSum (fun k => L ^ 3 * χ (x + lp L k) ^ 2) 1
    choose B a b using fun i => S (x i)
    --> h0 : 0 < b✝;  h1 : b✝ ≤ L;  o : ∀ (x : ℝ), b✝ ≤ x → x ≤ L → c x = 1
    --> ke : ∫ (x : ℝ), deriv c x ^ 2 ≤ C / b✝;  B : Fin 3 → Finset ℤ
    --> a : ∀ (i : Fin 3), ∀ k ∉ B i, c (x.ofLp i + L * ↑k) = 0
    --> b : ∀ (i : Fin 3), ∑ k ∈ B i, c (x.ofLp i + L * ↑k) ^ 2 = 1
    simp only [e, PiLp.add_apply, lp_ap]
    --> ⊢ HasSum (fun k => ∏ i, c (x.ofLp i + L * ↑(k i)) ^ 2) 1
    rw [← prod_eq_one (s := univ) fun i _ => b i, prod_univ_sum]
    --> ⊢ HasSum … (∑ x_1 ∈ Fintype.piFinset B, ∏ i, c (x.ofLp i + L * ↑(x_1 i)) ^ 2)
    refine hasSum_sum_of_ne_finset_zero fun k h => ?_
    --> k : Z;  h : k ∉ Fintype.piFinset B  ⊢ ∏ i, c (x.ofLp i + L * ↑(k i)) ^ 2 = 0
    obtain ⟨i, hi⟩ := not_forall.1 (mt Fintype.mem_piFinset.2 h)
    --> i : Fin 3;  hi : k i ∉ B i
    exact prod_eq_zero (mem_univ i) (by simp [a i _ hi])
  --> pr : Pr L (fun x => χ x ^ 2) fun x => 1
  refine ⟨χ, s, pr, ?_, fun k => ?_⟩
  --> ⊢ ∫ (x : Space), |L ^ 3 * χ x ^ 2 - ch L x| ≤ 6 * b * L ^ 2
  · have a := (HI.mk (pr.c.integrable_of_hasCompactSupport pr.cs) (pr.int1 hL)).mul (L ^ 3)
    --> a : HI (fun x => L ^ 3 * χ x ^ 2) (L ^ 3 * ∫ (y : T), 1)
    refine ((HI.of (a.sub (ch_hi hL.le)).i.abs).le ((a.add (ch_hi hL.le)).sub (((ch_hi (sub_nonneg.2 h1)).comp (measurePreserving_sub_right _ (WithLp.toLp 2 fun _ => b))).mul 2)) fun x => ?_).trans ?_
    --> x : Space
    --> ⊢ |L ^ 3 * χ x ^ 2 - ch L x| ≤ L ^ 3 * χ x ^ 2 + ch L x - 2 * ch (L - b) (x - WithLp.toLp 2 fun x => b)
    · by_cases h : x - (WithLp.toLp 2 fun _ => b) ∈ cube (L - b)
      --> h : (x - WithLp.toLp 2 fun x => b) ∈ cube (L - b)
      · have k : ∀ i, b ≤ x i ∧ x i ≤ L := by simpa [cube] using h
        simp [e, ch, h, o _ (k _).1 (k _).2, show x ∈ cube L from fun i => ⟨h0.le.trans (k i).1, (k i).2⟩, one_add_one_eq_two]
      --> h : (x - WithLp.toLp 2 fun x => b) ∉ cube (L - b)
      · grw [abs_sub, abs_of_nonneg (ch_nn _ _)]; /-> ⊢ |L ^ 3 * χ x ^ 2| + ch L x ≤ L ^ 3 * χ x ^ 2 + ch L x - 2 * ch (L - b) (x - WithLp.toLp 2 fun x => b) -/ simp [ch, h, abs_of_pos hL]
    --> ⊢ (L ^ 3 * ∫ (y : T), 1) + L ^ 3 - 2 * (L - b) ^ 3 ≤ 6 * b * L ^ 2
    · simp; /-> ⊢ L ^ 3 + L ^ 3 ≤ 6 * b * L ^ 2 + 2 * (L - b) ^ 3 -/ nlinarith [mul_pos h0 h0]
  --> k : Fin 3  ⊢ ∫ (x : Space), (fderiv ℝ χ x) (EuclideanSpace.single k 1) ^ 2 ≤ C / (b * L)
  have this (x) : fderiv ℝ χ x (EuclideanSpace.single k 1) = (∏ i, if i = k then deriv c (x i) else c (x i)) / √(L ^ 3) := by
    refine ((s.differentiable (by simp) x).hasFDerivAt.hasLineDerivAt _).unique (((HasDerivAt.fun_finset_prod fun i _ =>
      (sm.differentiable (by simp) (x i)).hasFDerivAt.hasLineDerivAt (EuclideanSpace.single k (1 : ℝ) i)).div_const _).congr_deriv ?_)
    --> ⊢ (∑ i, (∏ j ∈ univ.erase i, c (x.ofLp j + 0 • (EuclideanSpace.single k 1).ofLp j)) • (fderiv ℝ c (x.ofLp i)) ((EuclideanSpace.single k 1).ofLp i)) / √(L ^ 3) = …
    rw [Fintype.sum_eq_single k (by simp +contextual)]; /-> ⊢ (∏ j ∈ univ.erase k, …) • (fderiv ℝ c (x.ofLp k)) ((EuclideanSpace.single k 1).ofLp k) / √(L ^ 3) = … -/ simp [prod_ite, filter_eq', filter_ne', mul_comm]
  simp only [this, div_pow, integral_div, ← prod_pow, int_prod3 fun i x => (if i = k then deriv c x else c x) ^ 2, Real.sq_sqrt (pow_pos hL 3).le]
  --> ⊢ (∏ i, ∫ (x : ℝ), (if i = k then deriv c x else c x) ^ 2) / L ^ 3 ≤ C / (b * L)
  have : ∫ x, c x ^ 2 = L := by
    have := int_prod3 fun _ x => c x ^ 2
    --> this : ∫ (x : Space), ∏ i, c (x.ofLp i) ^ 2 = ∏ i, ∫ (x : ℝ), c x ^ 2
    simp only [← e, integral_const_mul, pr.int1 hL] at this
    --> this : L ^ 3 * ∫ (y : T), 1 = ∏ i, ∫ (x : ℝ), c x ^ 2
    exact (by decide : Odd 3).strictMono_pow.injective (by simpa using this.symm)
  rw [← mul_prod_erase _ _ (mem_univ k), prod_congr rfl (g := fun _ => L) (by simp +contextual [this])]
  --> ⊢ ((∫ (x : ℝ), (if k = k then deriv c x else c x) ^ 2) * ∏ x ∈ univ.erase k, L) / L ^ 3 ≤ C / (b * L)
  simp; grw [ke]; field_simp; /-> ⊢ C ≤ C -/ rfl

variable {n : ℕ} {δ K b C : ℝ} {h : Z → ℝ}
namespace TS
variable (S : TS δ n K h)
@[fun_prop] lemma Ψ_c : Continuous S.Ψ := S.c
lemma avg {F : TN n → ℝ} (hF : Continuous F) : ∫ X, ‖S.Ψ X‖ ^ 2 * F X = ∫ X, ‖S.Ψ X‖ ^ 2 * ∫ a, F (X + fun _ => a) := by
  have this (a) := integral_add_right_eq_self (μ := volume) (fun X => ‖S.Ψ X‖ ^ 2 * F X) fun _ => a
  --> this : ∀ (a : T), ∫ (x : TN n), ‖S.Ψ (x + fun x => a)‖ ^ 2 * F (x + fun x => a) = ∫ (x : TN n), ‖S.Ψ x‖ ^ 2 * F x
  simp only [S.tr, ← integral_const_mul] at this ⊢
  --> this : ∀ (a : T), ∫ (x : TN n), ‖S.Ψ x‖ ^ 2 * F (x + fun x => a) = ∫ (x : TN n), ‖S.Ψ x‖ ^ 2 * F x
  --> ⊢ ∫ (X : TN n), ‖S.Ψ X‖ ^ 2 * F X = ∫ (X : TN n) (a : T), ‖S.Ψ X‖ ^ 2 * F (X + fun x => a)
  rw [ci_swap (by fun_prop)]; /-> ⊢ ∫ (X : TN n), ‖S.Ψ X‖ ^ 2 * F X = ∫ (y : T) (x : TN n), ‖S.Ψ x‖ ^ 2 * F (x + fun x => y) -/ simp [this]
lemma one {F : T → ℝ} (hF : Continuous F) (i) : ∫ X, ‖S.Ψ X‖ ^ 2 * F (X i) = ∫ y, F y := by
  rw [S.avg (by fun_prop)]; /-> ⊢ ∫ (X : TN n), ‖S.Ψ X‖ ^ 2 * ∫ (a : T), F ((X + fun x => a) i) = ∫ (y : T), F y -/ simp [integral_add_left_eq_self, integral_mul_const, S.nm]
lemma two {F : T → ℝ} (hF : Continuous F) : HasSum (fun q => ‖ip (𝐞 q) fun y => F y‖ ^ 2 * h q)
    ((∫ X, ‖S.Ψ X‖ ^ 2 * ((∑ i, F (X i)) ^ 2 - ∑ i, F (X i) ^ 2)) - n ^ 2 * (∫ y, F y) ^ 2) := by
  have p := pars2 (f := fun y => F y) (by fun_prop)
  --> p : HasSum (fun k => ‖ip (𝐞 k) fun y => ↑(F y)‖ ^ 2) (∫ (x : T), ‖↑(F x)‖ ^ 2)
  have : HasSum (fun q => ∫ X, ‖ip (𝐞 q) fun y => F y‖ ^ 2 * (‖S.Ψ X‖ ^ 2 * ‖∑ i, 𝐞 q (X i)‖ ^ 2)) (∫ X, ‖S.Ψ X‖ ^ 2 * (∑ i, F (X i)) ^ 2) := by
    rw [S.avg (by fun_prop)]
    --> ⊢ HasSum … (∫ (X : TN n), ‖S.Ψ X‖ ^ 2 * ∫ (a : T), (∑ i, F ((X + fun x => a) i)) ^ 2)
    refine hasSum_integral_of_dominated_convergence (fun q X => ‖ip (𝐞 q) fun y => F y‖ ^ 2 * (‖S.Ψ X‖ ^ 2 * n ^ 2)) (fun _ => (ci (by fun_prop)).1)
      (fun _ => .of_forall fun _ => by simp; grw [norm_sum_le]; simp) (.of_forall fun _ => p.summable.mul_right _) (ci (by simp only [tsum_mul_right]; fun_prop)) (.of_forall fun X => ?_)
    --> X : TN n
    --> ⊢ HasSum (fun n_1 => ‖ip (𝐞 n_1) fun y => ↑(F y)‖ ^ 2 * (‖S.Ψ X‖ ^ 2 * ‖∑ i, 𝐞 n_1 (X i)‖ ^ 2)) (‖S.Ψ X‖ ^ 2 * …)
    convert! (pars2 (f := fun a => ∑ i, (F (a + X i) : ℂ)) (by fun_prop)).mul_left (‖S.Ψ X‖ ^ 2) using 2
    --> x✝ : Z
    --> ⊢ ‖ip (𝐞 x✝) fun y => ↑(F y)‖ ^ 2 * (‖S.Ψ X‖ ^ 2 * ‖∑ i, 𝐞 x✝ (X i)‖ ^ 2) = ‖S.Ψ X‖ ^ 2 * ‖ip (𝐞 x✝) fun a => ∑ i, ↑(F (a + X i))‖ ^ 2
    · ipl [ip_shift _ fun y => F y, ← sum_mul, norm_mul]; /-> ⊢ … = ‖S.Ψ X‖ ^ 2 * (‖∑ i, 𝐞 x✝ (X i)‖ * ‖ip (𝐞 x✝) fun y => ↑(F y)‖) ^ 2 -/ ring
    --> ⊢ ∫ (a : T), (∑ i, F ((X + fun x => a) i)) ^ 2 = ∫ (x : T), ‖∑ i, ↑(F (x + X i))‖ ^ 2
    · simp only [← Complex.ofReal_sum, Complex.norm_real]; /-> ⊢ ∫ (a : T), (∑ i, F ((X + fun x => a) i)) ^ 2 = ∫ (x : T), ‖∑ i, F (x + X i)‖ ^ 2 -/ simp [add_comm]
  simp only [integral_const_mul, S.sf] at this
  --> this : HasSum (fun q => ‖ip (𝐞 q) fun y => ↑(F y)‖ ^ 2 * (h q + ↑n + if q = 0 then ↑n ^ 2 else 0)) …
  convert! (this.sub (p.mul_left (n : ℝ))).sub (hasSum_ite_eq 0 (n ^ 2 * (∫ y, F y) ^ 2)) using 2 with q
  --> q : Z
  --> ⊢ … = ‖ip (𝐞 q) fun y => ↑(F y)‖ ^ 2 * (h q + ↑n + if q = 0 then ↑n ^ 2 else 0) - ↑n * ‖ip (𝐞 q) fun y => ↑(F y)‖ ^ 2 - if q = 0 then ↑n ^ 2 * (∫ (y : T), F y) ^ 2 else 0
  · split_ifs with e; simp [e, ip, ← int_cx]; ring; /-> e : ¬q = 0  ⊢ … = ‖ip (𝐞 q) fun y => ↑(F y)‖ ^ 2 * (h q + ↑n + 0) - ↑n * ‖ip (𝐞 q) fun y => ↑(F y)‖ ^ 2 - 0 -/ ring
  --> ⊢ ∫ (X : TN n), … = (∫ (X : TN n), ‖S.Ψ X‖ ^ 2 * (∑ i, F (X i)) ^ 2) - ↑n * ∫ (x : T), ‖↑(F x)‖ ^ 2
  · il [mul_sub, mul_sum, S.one (F := (F · ^ 2)) (by fun_prop)]; /-> ⊢ (∫ (x : TN n), ‖S.Ψ x‖ ^ 2 * (∑ i, F (x i)) ^ 2) - ∑ x, ∫ (y : T), F y ^ 2 = … -/ simp
end TS
def QQ (a : ℝ) (k : Space) (f g : Space → ℝ) := ∫ p : Space × Space, (ee k (p.1 - p.2)).re * G a (p.1 - p.2) * (f p.1 * g p.2)
lemma ee_re (k x) : |(ee k x).re| ≤ 1 := (Complex.abs_re_le_norm _).trans (ee_norm ..).le
@[simp] lemma ee_0 (x) : ee 0 x = 1 := by simp [ee]
section
variable {a : ℝ} (ha : 0 < a) {f g : Space → ℝ} (hf : Integrable f) (hg : Integrable g) (k : Space)
include ha hf hg
lemma QQ_hi : HI (fun p : Space × Space => (ee k (p.1 - p.2)).re * G a (p.1 - p.2) * (f p.1 * g p.2)) (QQ a k f g) :=
  .of ((hf.mul_prod hg).bdd_mul (Continuous.aestronglyMeasurable (by fun_prop)) (.of_forall fun _ => norm_mul_le_of_le (α := ℝ) (ee_re ..) ((G_abs ..).trans_le (G_le ha.le _))))
lemma QQ_le (h : ∀ x, |g x| ≤ 1) : |QQ a k f g| ≤ min (II a) (∫ x, |g x|) * ∫ x, |f x| := by
  rw [← (QQ_hi ha hf hg k).fst.e, ← integral_const_mul, ← Real.norm_eq_abs]
  --> ⊢ ‖∫ (x : Space) (y : Space), (ee k ((x, y).1 - (x, y).2)).re * G a ((x, y).1 - (x, y).2) * (f (x, y).1 * g (x, y).2)‖ ≤ ∫ (a_1 : Space), min (II a) (∫ (x : Space), |g x|) * |f a_1|
  refine norm_integral_le_of_norm_le (hf.abs.const_mul _) (.of_forall fun x => ?_)
  --> x : Space  ⊢ ‖∫ (y : Space), …‖ ≤ min (II a) (∫ (x : Space), |g x|) * |f x|
  simp only [mul_comm (f x), ← mul_assoc, integral_mul_const]
  --> ⊢ ‖(∫ (a_1 : Space), (ee k (x - a_1)).re * G a (x - a_1) * g a_1) * f x‖ ≤ …
  refine norm_mul_le_of_le (le_min ((norm_integral_le_of_norm_le (hi_G' ha x).i (.of_forall fun y => ?_)).trans_eq (hi_G' ha x).e) (norm_integral_le_of_norm_le hg.abs (.of_forall fun y => ?_))) le_rfl
  --> y : Space  ⊢ ‖(ee k (x - y)).re * G a (x - y) * g y‖ ≤ G a (x - y)
  · simp; grw [ee_re, h]; /-> ⊢ 1 * G a (x - y) * 1 ≤ G a (x - y) -/ simp
  --> y : Space  ⊢ ‖(ee k (x - y)).re * G a (x - y) * g y‖ ≤ |g y|
  · simp; grw [ee_re, G_le ha.le]; /-> ⊢ 1 * 1 * |g y| ≤ |g y| -/ simp
omit hg
lemma QQ_z (m : Measurable f) : HI (fun z => ‖ft (fun x => f x * G (2 * a) (x - z)) k‖ ^ 2) (II (4 * a) * QQ a k f f) := by
  refine (HI.fib (k := fun p : (Space × Space) × Space => G (2 * a) (p.1.1 - p.2) * G (2 * a) (p.1.2 - p.2)) (g := fun p => (ee k (p.1 - p.2)).re * (f p.1 * f p.2)) (m := fun p => II (4 * a) * G a (p.1 - p.2))
    (((QQ_hi ha hf hf k).mul _).cg (fun _ => by ring) rfl) (by unfold ee; fun_prop) (fun _ => by positivity) fun p => half_G ha p.1 p.2).swap.fst.cg (fun z => ?_) rfl
  --> z : Space
  --> ⊢ ∫ (y : Space × Space), G (2 * a) (((z, y).2, (z, y).1).1.1 - ((z, y).2, (z, y).1).2) * G (2 * a) (((z, y).2, (z, y).1).1.2 - ((z, y).2, (z, y).1).2) * ((ee k (((z, y).2, (z, y).1).1.1 - ((z, y).2, (z, y).1).1.2)).re * (f ((z, y).2, (z, y).1).1.1 * f ((z, y).2, (z, y).1).1.2)) = …
  have i := (ft_hi (hf.mul_bdd (g := fun x => G (2 * a) (x - z)) (Continuous.aestronglyMeasurable (by fun_prop)) (.of_forall fun _ => (G_abs ..).trans_le (G_le (by positivity) _))) k).i
  --> i : Integrable (fun x => ee k x * ↑(f x * G (2 * a) (x - z))) volume
  have this {u : Space → ℂ} (i : Integrable u) : ∫ p : Space × Space, (u p.1 * conj (u p.2)).re = ‖∫ x, u x‖ ^ 2 :=
    (HI.mk (i.mul_prod (Complex.conjCLE.toContinuousLinearMap.integrable_comp i)) (integral_prod_mul u (conj <| u ·))).re.e.trans (by rw [integral_conj, mul_comm, ← nsq_cx]; /-> u : Space → ℂ;  i : Integrable u volume  ⊢ (↑(‖∫ (x : Space), u x ∂volume‖ ^ 2)).re = ‖∫ (x : Space), u x‖ ^ 2 -/ rfl)
  rw [ft, ← this i]; congr! 2; simp [ee_sub]; /-> x✝ : Space × Space  ⊢ G (2 * a) (x✝.1 - z) * G (2 * a) (x✝.2 - z) * (((ee k x✝.1).re * (ee k x✝.2).re + (ee k x✝.1).im * (ee k x✝.2).im) * (f x✝.1 * f x✝.2)) = (ee k x✝.1).re * (f x✝.1 * G (2 * a) (x✝.1 - z)) * ((ee k x✝.2).re * (f x✝.2 * G (2 * a) (x✝.2 - z))) + (ee k x✝.1).im * (f x✝.1 * G (2 * a) (x✝.1 - z)) * ((ee k x✝.2).im * (f x✝.2 * G (2 * a) (x✝.2 - z))) -/ ring
end
lemma claim_cx {up m} {B : ℝ} (H : ∀ ψ, IsState n up ψ → B ≤ energy (coulomb m) ψ) {ψ : Cfg n → ℂ} (sm : ContDiff ℝ (⊤ : ℕ∞) ψ) (cs : HasCompactSupport ψ)
    (an : ∀ i j : Fin n, i ≠ j → (i.val < up ↔ j.val < up) → ∀ X, ψ (X ∘ Equiv.swap i j) = -ψ X) :
    B * ∫ X, ‖ψ X‖ ^ 2 ≤ 1 / 2 * (∑ i, ∑ k, ∫ X, ‖fderiv ℝ ψ X (Pi.single i (EuclideanSpace.single k 1))‖ ^ 2) + ∫ X, coulomb m X * ‖ψ X‖ ^ 2 := by
  have s (l : ℂ →L[ℝ] ℝ) := l.contDiff.fun_comp sm
  --> s : ∀ (l : ℂ →L[ℝ] ℝ), ContDiff ℝ ↑⊤ fun x => l (ψ x)
  have c (l : ℂ →L[ℝ] ℝ) : HasCompactSupport fun X => l (ψ X) := cs.comp_left l.map_zero
  have i (l : ℂ →L[ℝ] ℝ) : Integrable fun X => l (ψ X) ^ 2 := ((s l).continuous.pow 2).integrable_of_hasCompactSupport (cs_sq (c l))
  have A (l : ℂ →L[ℝ] ℝ) : B * ∫ X, l (ψ X) ^ 2 ≤ energy (coulomb m) fun X => l (ψ X) := by
    obtain e | e := (show 0 ≤ ∫ X, l (ψ X) ^ 2 by positivity).eq_or_lt'
    --> e : ∫ (X : Cfg n), l (ψ X) ^ 2 = 0
    · have := congrFun (Measure.eq_of_ae_eq ((integral_eq_zero_iff_of_nonneg (fun _ => sq_nonneg _) (i l)).1 e) ((s l).continuous.pow 2) continuous_const)
      --> this : ∀ (a : Cfg n), l (ψ a) ^ 2 = 0 a
      simp at this; /-> this : ∀ (a : Cfg n), l (ψ a) = 0 -/ simp [this, energy, kinetic]
    --> e : 0 < ∫ (X : Cfg n), l (ψ X) ^ 2
    rw [← le_div_iff₀ e]
    --> ⊢ B ≤ (energy (coulomb m) fun X => l (ψ X)) / ∫ (X : Cfg n), l (ψ X) ^ 2
    refine (H (fun X => (√(∫ X, l (ψ X) ^ 2))⁻¹ * l (ψ X)) ⟨by fun_prop, (c l).mul_left, fun i j a b X => by simp [an i j a b], by simp [mul_pow, integral_const_mul, e.le, e.ne']⟩).trans_eq ?_
    --> ⊢ (energy (coulomb m) fun X => (√(∫ (X : Cfg n), l (ψ X) ^ 2))⁻¹ * l (ψ X)) = …
    simp [energy, kinetic, fderiv_const_mul ((s l).differentiable (by simp) _), mul_pow, e.le, ← mul_sum, mul_left_comm (coulomb ..), integral_const_mul]; ring
  have E {f : Cfg n → ℂ} {V : Cfg n → ℝ} (h : ∀ l : ℂ →L[ℝ] ℝ, Integrable fun X => V X * l (f X) ^ 2) : ∫ X, V X * ‖f X‖ ^ 2 = (∫ X, V X * Complex.reCLM (f X) ^ 2) + ∫ X, V X * Complex.imCLM (f X) ^ 2 := by
    rw [← integral_add (h _) (h _)]; congr! 2; simp [Complex.sq_norm, Complex.normSq_apply]; /-> x✝ : Cfg n  ⊢ V x✝ * ((f x✝).re * (f x✝).re + (f x✝).im * (f x✝).im) = V x✝ * (f x✝).re ^ 2 + V x✝ * (f x✝).im ^ 2 -/ ring
  have E1 (f) := E (f := f) (V := fun _ => 1)
  --> E1 : ∀ (f : Cfg n → ℂ), (∀ (l : ℂ →L[ℝ] ℝ), Integrable (fun X => 1 * l (f X) ^ 2) volume) → ∫ (X : Cfg n), 1 * ‖f X‖ ^ 2 = (∫ (X : Cfg n), 1 * Complex.reCLM (f X) ^ 2) + ∫ (X : Cfg n), 1 * Complex.imCLM (f X) ^ 2
  simp only [one_mul] at E1
  --> E1 : ∀ (f : Cfg n → ℂ), (∀ (l : ℂ →L[ℝ] ℝ), Integrable (fun X => l (f X) ^ 2) volume) → ∫ (X : Cfg n), ‖f X‖ ^ 2 = (∫ (X : Cfg n), Complex.reCLM (f X) ^ 2) + ∫ (X : Cfg n), Complex.imCLM (f X) ^ 2
  have d (l : ℂ →L[ℝ] ℝ) (X v) : fderiv ℝ (fun X => l (ψ X)) X v = l (fderiv ℝ ψ X v) := congr($((l.hasFDerivAt.comp X (sm.differentiable (by simp) X).hasFDerivAt).fderiv) v)
  have this (v) := E1 (fderiv ℝ ψ · v) fun l => by simpa only [d] using der_int ((s l).of_le (by simp)) (c l) v
  --> this : ∀ (v : Cfg n), ∫ (X : Cfg n), ‖(fderiv ℝ ψ X) v‖ ^ 2 = (∫ (X : Cfg n), Complex.reCLM ((fderiv ℝ ψ X) v) ^ 2) + ∫ (X : Cfg n), Complex.imCLM ((fderiv ℝ ψ X) v) ^ 2
  rw [E1 _ i, E fun l => (coulomb_hi ((s l).continuous.pow 2) (cs_sq (c l)) m).i]
  --> ⊢ B * ((∫ (X : Cfg n), Complex.reCLM (ψ X) ^ 2) + ∫ (X : Cfg n), Complex.imCLM (ψ X) ^ 2) ≤ … + ((∫ (X : Cfg n), coulomb m X * Complex.reCLM (ψ X) ^ 2) + ∫ (X : Cfg n), coulomb m X * Complex.imCLM (ψ X) ^ 2)
  simp only [energy, kinetic_eq ((s _).of_le (by simp)) (c _), Kin, d, ← mul_sum] at A
  --> A : ∀ (l : ℂ →L[ℝ] ℝ), B * ∫ (X : Cfg n), l (ψ X) ^ 2 ≤ (1 / 2 * ∑ i, ∑ x, ∫ (X : Cfg n), l ((fderiv ℝ ψ X) (Pi.single i (EuclideanSpace.single x 1))) ^ 2) + ∫ (x : Fin n → Space), coulomb m x * l (ψ x) ^ 2
  simp only [this, sum_add_distrib]; /-> ⊢ … ≤ 1 / 2 * ((∑ x, ∑ x_1, ∫ (X : Cfg n), Complex.reCLM ((fderiv ℝ ψ X) (Pi.single x (EuclideanSpace.single x_1 1))) ^ 2) + ∑ x, ∑ x_1, ∫ (X : Cfg n), Complex.imCLM ((fderiv ℝ ψ X) (Pi.single x (EuclideanSpace.single x_1 1))) ^ 2) + … -/ linarith [A Complex.reCLM, A Complex.imCLM]
namespace Cut
variable (c : Cut L b C) (S : TS (2 * π / L) n K h)
@[fun_prop] lemma χ_c : Continuous c.χ := c.sm.continuous
lemma cs : HasCompactSupport c.χ := c.pr.cs.mono fun _ => by simp
def ψ (X : Cfg n) := (∏ i, c.χ (X i)) • S.Ψ fun i => pj (2 * π / L) (X i)
lemma ψ_sm : ContDiff ℝ (⊤ : ℕ∞) (c.ψ S) := by unfold ψ; /-> ⊢ ContDiff ℝ ↑⊤ fun X => (∏ i, c.χ (X i)) • S.Ψ fun i => pj (2 * π / L) (X i) -/ exact .fun_smul (contDiff_prod fun i _ => c.sm.comp (contDiff_apply ℝ _ i)) S.sm
lemma ψ_cs : HasCompactSupport (c.ψ S) := (cs_prod c.cs).smul_right
@[fun_prop] lemma ψ_c : Continuous (c.ψ S) := (c.ψ_sm S).continuous
lemma ψ_n (X) : ‖c.ψ S X‖ ^ 2 = (∏ i, c.χ (X i) ^ 2) * ‖S.Ψ fun i => pj (2 * π / L) (X i)‖ ^ 2 := by rw [ψ, norm_smul, mul_pow, Real.norm_eq_abs, sq_abs, prod_pow]
include hL
lemma hi0 {f : TN n → ℝ} (hf : Continuous f) : HI (fun X : Cfg n => (∏ i, c.χ (X i) ^ 2) * f fun i => pj (2 * π / L) (X i)) (∫ Y, f Y) := by
  simpa using Pr_pi hL (fun _ => c.pr) hf
lemma nm : HI (fun X => ‖c.ψ S X‖ ^ 2) 1 := (c.hi0 hL (f := (‖S.Ψ ·‖ ^ 2)) (by fun_prop)).cg (fun _ => (c.ψ_n ..).symm) S.nm
lemma hi1 {g : Space → ℝ} (gc : Continuous g) (cs : HasCompactSupport g) (nn : ∀ x, 0 ≤ g x) (i) :
    HI (fun X : Cfg n => g (X i) * (∏ j ∈ univ.erase i, c.χ (X j) ^ 2) * ‖S.Ψ fun i => pj (2 * π / L) (X i)‖ ^ 2) (∫ x, g x) := by
  obtain ⟨F, p⟩ := ex_Pr hL gc cs nn
  --> F : T → ℝ;  p : Pr L g F
  rw [p.int1 hL, ← S.one p.C i]
  --> ⊢ HI … (∫ (X : TN n), ‖S.Ψ X‖ ^ 2 * F (X i))
  simpa [prod_ite, filter_eq', filter_ne', mul_comm] using Pr_pi hL (g := fun j x => if j = i then g x else c.χ x ^ 2) (F := fun j x => if j = i then F x else 1)
    (fun j => by split_ifs; exacts [p, c.pr]) (f := (‖S.Ψ ·‖ ^ 2)) (by fun_prop)
lemma kin {ε : ℝ} (e0 : 0 < ε) (i v) : ∫ X, ‖fderiv ℝ (c.ψ S) X (Pi.single i v)‖ ^ 2 ≤ (1 + ε) * (∫ X, ‖Dv (2 * π / L) S.Ψ (Pi.single i v) X‖ ^ 2) + (1 + 1 / ε) * ∫ x, fderiv ℝ c.χ x v ^ 2 := by
  have H := ((c.hi0 hL ((S.dc i v).norm.fun_pow 2)).mul (1 + ε)).add ((c.hi1 hL S (((c.sm.continuous_fderiv (by simp)).clm_apply continuous_const).fun_pow 2) (cs_sq (c.cs.fderiv_apply ℝ v)) (fun _ => sq_nonneg _) i).mul (1 + 1 / ε))
  --> H : HI (fun x => (1 + ε) * ((∏ i, c.χ (x i) ^ 2) * ‖Dv (2 * π / L) S.Ψ (Pi.single i v) fun i => pj (2 * π / L) (x i)‖ ^ 2) + (1 + 1 / ε) * (((fderiv ℝ c.χ (x i)) v ^ 2 * ∏ j ∈ univ.erase i, c.χ (x j) ^ 2) * ‖S.Ψ fun i => pj (2 * π / L) (x i)‖ ^ 2)) (((1 + ε) * ∫ (Y : TN n), ‖Dv (2 * π / L) S.Ψ (Pi.single i v) Y‖ ^ 2) + (1 + 1 / ε) * ∫ (x : Space), (fderiv ℝ c.χ x) v ^ 2)
  refine (integral_mono_of_nonneg (.of_forall fun _ => sq_nonneg _) H.i (.of_forall fun X => ?_)).trans_eq H.e
  --> X : Cfg n
  --> ⊢ … ≤ (fun x => (1 + ε) * ((∏ i, c.χ (x i) ^ 2) * ‖Dv (2 * π / L) S.Ψ (Pi.single i v) fun i => pj (2 * π / L) (x i)‖ ^ 2) + (1 + 1 / ε) * (((fderiv ℝ c.χ (x i)) v ^ 2 * ∏ j ∈ univ.erase i, c.χ (x j) ^ 2) * ‖S.Ψ fun i => pj (2 * π / L) (x i)‖ ^ 2)) X
  have d := (HasDerivAt.fun_finset_prod (u := univ) fun j _ => (c.sm.differentiable (by simp) (X j)).hasFDerivAt.hasLineDerivAt ((Pi.single i v : Cfg n) j)).fun_smul
    (HasDerivAt.differentiableAt ((S.sm.differentiable (by simp) X).hasFDerivAt.hasLineDerivAt (Pi.single i v))).hasDerivAt
  have k (a b : ℂ) : ‖a + b‖ ^ 2 ≤ (1 + ε) * ‖a‖ ^ 2 + (1 + 1 / ε) * ‖b‖ ^ 2 := by grw [norm_add_le]; field_simp; /-> ⊢ (‖a‖ + ‖b‖) ^ 2 * ε ≤ ‖a‖ ^ 2 * ε * (1 + ε) + ‖b‖ ^ 2 * (ε + 1) -/ linarith [sq_nonneg (ε * ‖a‖ - ‖b‖)]
  dsimp only
  --> ⊢ … ≤ (1 + ε) * ((∏ i, c.χ (X i) ^ 2) * ‖Dv (2 * π / L) S.Ψ (Pi.single i v) fun i => pj (2 * π / L) (X i)‖ ^ 2) + (1 + 1 / ε) * (((fderiv ℝ c.χ (X i)) v ^ 2 * ∏ j ∈ univ.erase i, c.χ (X j) ^ 2) * ‖S.Ψ fun i => pj (2 * π / L) (X i)‖ ^ 2)
  grw [(((c.ψ_sm S).differentiable (by simp) X).hasFDerivAt.hasLineDerivAt _).unique d, k, Fintype.sum_eq_single i (by simp +contextual)]
  --> ⊢ (1 + ε) * ‖(∏ i_1, c.χ (X i_1 + 0 • Pi.single i v i_1)) • deriv (fun t => (fun X => S.Ψ fun i => pj (2 * π / L) (X i)) (X + t • Pi.single i v)) 0‖ ^ 2 + (1 + 1 / ε) * ‖((∏ j ∈ univ.erase i, c.χ (X j + 0 • Pi.single i v j)) • (fderiv ℝ c.χ (X i)) (Pi.single i v i)) • (fun X => S.Ψ fun i => pj (2 * π / L) (X i)) (X + 0 • Pi.single i v)‖ ^ 2 ≤ …
  simp [mul_pow, ← prod_pow, Dv, pj_add, mul_comm]
lemma w_le (x) : L ^ 3 * c.χ x ^ 2 ≤ 1 := by simpa [lp, ← Pi.zero_def] using le_hasSum (c.pr.s x) 0 fun _ _ => by positivity
lemma w_hi : HI (c.χ · ^ 2) 1 := ⟨c.pr.c.integrable_of_hasCompactSupport c.pr.cs, by simp [c.pr.int1 hL]⟩
lemma pair {g : Space → ℝ} (gc : Continuous g) (nn : ∀ x, 0 ≤ g x) {v} (hv : v = ∫ X : Cfg n, (∑ i, ∑ j ∈ univ.erase i, g (X i) * g (X j)) * ‖c.ψ S X‖ ^ 2) :
    v ≤ 36 * n ^ 2 * ‖ft (fun x => c.χ x ^ 2 * g x) 0‖ ^ 2 ∧ (∀ B : Finset Z, ∑ q ∈ B, ‖ft (fun x => c.χ x ^ 2 * g x) (lp (2 * π / L) q)‖ ^ 2 ≤ ∫ x, g x * g x * c.χ x ^ 2) ∧
    HasSum (fun q => ‖ft (fun x => c.χ x ^ 2 * g x) (lp (2 * π / L) q)‖ ^ 2 * h q) (v - n ^ 2 * ‖ft (fun x => c.χ x ^ 2 * g x) 0‖ ^ 2) := by
  obtain ⟨F, p⟩ : ∃ F, Pr L (fun x => c.χ x ^ 2 * g x) F := by
    refine ex_Pr hL (by fun_prop) (c.cs.mono ?_) fun x => mul_nonneg (sq_nonneg _) (nn x); /-> ⊢ (support fun x => c.χ x ^ 2 * g x) ⊆ support c.χ -/ simp
  obtain ⟨H, r⟩ : ∃ F, Pr L (fun x => g x * g x * c.χ x ^ 2) F := by
    refine ex_Pr hL (by fun_prop) (c.cs.mono ?_) fun x => mul_nonneg (mul_self_nonneg (g x)) (sq_nonneg _); /-> ⊢ (support fun x => g x * g x * c.χ x ^ 2) ⊆ support c.χ -/ simp
  have cF := p.C; have cH := r.C
  --> cF : Continuous F;  cH : Continuous H
  have e0 : ‖ft (fun x => c.χ x ^ 2 * g x) 0‖ ^ 2 = (∫ y, F y) ^ 2 := by simp only [ft, ee_0, one_mul, ← int_cx, p.int1 hL]; /-> ⊢ ‖↑(∫ (y : T), F y)‖ ^ 2 = (∫ (y : T), F y) ^ 2 -/ simp
  have e1 (q) : ‖ft (fun x => c.χ x ^ 2 * g x) (lp (2 * π / L) q)‖ = ‖ip (𝐞 q) fun y => F y‖ := by
    rw [← RCLike.norm_conj (ip _ _), ip_conj]; congr 1; /-> ⊢ ft (fun x => c.χ x ^ 2 * g x) (lp (2 * π / L) q) = ip (fun y => ↑(F y)) (𝐞 q) -/ simpa [ip, ft, e_pj, mul_comm] using p.int hL (e_c q)
  have e2 : v = ∫ X, ‖S.Ψ X‖ ^ 2 * ((∑ i, F (X i)) ^ 2 - ∑ i, F (X i) ^ 2) := by
    have this (i j : Fin n) (hj : j ∈ univ.erase i) : HI (fun X : Cfg n => g (X i) * g (X j) * ‖c.ψ S X‖ ^ 2) (∫ X : TN n, F (X i) * F (X j) * ‖S.Ψ X‖ ^ 2) := by
      have := Pr_pi hL (g := fun l x => c.χ x ^ 2 * if l ∈ ({i, j} : Finset _) then g x else 1) (F := fun l x => if l ∈ ({i, j} : Finset _) then F x else 1)
        (fun j => by split_ifs; exact p; simpa using c.pr) (f := (‖S.Ψ ·‖ ^ 2)) (by fun_prop)
      --> this : HI (fun X => (∏ i_1, c.χ (X i_1) ^ 2 * if i_1 ∈ {i, j} then g (X i_1) else 1) * ‖S.Ψ fun i => pj (2 * π / L) (X i)‖ ^ 2) (∫ (Y : TN n), (∏ i_1, if i_1 ∈ {i, j} then F (Y i_1) else 1) * ‖S.Ψ Y‖ ^ 2)
      simp only [prod_mul_distrib, prod_ite_mem_eq, prod_pair (ne_of_mem_erase hj).symm] at this
      --> this : HI (fun X => (∏ x, c.χ (X x) ^ 2) * (g (X i) * g (X j)) * …) (∫ (Y : TN n), F (Y i) * F (Y j) * ‖S.Ψ Y‖ ^ 2)
      exact this.cg (fun _ => by rw [ψ_n]; ring) rfl
    simp only [hv, sum_mul]; rw [(HI.sum fun i _ => HI.sum (this i)).e]
    --> ⊢ ∑ i, ∑ i_1 ∈ univ.erase i, ∫ (X : TN n), F (X i) * F (X i_1) * ‖S.Ψ X‖ ^ 2 = …
    simp (disch := fun_prop) only [← ci_sum]; congr! 2
    --> x✝ : TN n
    --> ⊢ ∑ i, ∑ i_1 ∈ univ.erase i, F (x✝ i) * F (x✝ i_1) * ‖S.Ψ x✝‖ ^ 2 = ‖S.Ψ x✝‖ ^ 2 * ((∑ i, F (x✝ i)) ^ 2 - ∑ i, F (x✝ i) ^ 2)
    simp only [← sum_mul, sum_erase_eq_sub (mem_univ _), sum_sub_distrib, ← mul_sum, ← sq]; /-> ⊢ (∑ i, F (x✝ i)) ^ 2 * ‖S.Ψ x✝‖ ^ 2 - (∑ i, F (x✝ i) ^ 2) * ‖S.Ψ x✝‖ ^ 2 = … -/ ring
  simp only [e0, e1, e2]
  --> ⊢ ∫ (X : TN n), ‖S.Ψ X‖ ^ 2 * ((∑ i, F (X i)) ^ 2 - ∑ i, F (X i) ^ 2) ≤ 36 * ↑n ^ 2 * (∫ (y : T), F y) ^ 2 ∧ (∀ (B : Finset Z), ∑ x ∈ B, ‖ip (𝐞 x) fun y => ↑(F y)‖ ^ 2 ≤ …) ∧ HasSum (fun q => ‖ip (𝐞 q) fun y => ↑(F y)‖ ^ 2 * h q) ((∫ (X : TN n), ‖S.Ψ X‖ ^ 2 * ((∑ i, F (X i)) ^ 2 - ∑ i, F (X i) ^ 2)) - ↑n ^ 2 * (∫ (y : T), F y) ^ 2)
  refine ⟨by linarith [S.pr F cF (p.NN hL)], fun B => (bessel B (by fun_prop)).trans (le_of_le_of_eq (ci_le fun y => ?_) (r.int1 hL).symm), S.two cF⟩
  --> B : Finset Z;  y : T  ⊢ ‖↑(F y)‖ ^ 2 ≤ H y
  obtain ⟨x, rfl⟩ := (pj_q hL).surjective y
  --> x : Space  ⊢ ‖↑(F (pj (2 * π / L) x))‖ ^ 2 ≤ H (pj (2 * π / L) x)
  have := hasSum_le (fun k => ?_) ((p.s x).mul_left (2 * F (pj (2 * π / L) x))) ((r.s x).add ((c.pr.s x).mul_left (F (pj (2 * π / L) x) ^ 2)))
  --> this : 2 * F (pj (2 * π / L) x) * F (pj (2 * π / L) x) ≤ H (pj (2 * π / L) x) + F (pj (2 * π / L) x) ^ 2 * 1
  · simp; /-> ⊢ F (pj (2 * π / L) x) ^ 2 ≤ H (pj (2 * π / L) x) -/ linarith
  --> k : Z
  --> ⊢ 2 * F (pj (2 * π / L) x) * (L ^ 3 * (c.χ (x + lp L k) ^ 2 * g (x + lp L k))) ≤ L ^ 3 * (g (x + lp L k) * g (x + lp L k) * c.χ (x + lp L k) ^ 2) + F (pj (2 * π / L) x) ^ 2 * (L ^ 3 * c.χ (x + lp L k) ^ 2)
  · linarith [show 0 ≤ L ^ 3 * c.χ (x + lp L k) ^ 2 * (g (x + lp L k) - F (pj (2 * π / L) x)) ^ 2 by positivity]
lemma pairs {a H} (ha : 0 < a) (hH : ∀ q, |h q| ≤ H) (V : Space → ℝ) (hV : ∀ k, QQ a k (c.χ · ^ 2) (c.χ · ^ 2) = V k) : (∀ k, 0 ≤ V k) ∧ (∀ B : Finset Z, ∑ q ∈ B, V (lp (2 * π / L) q) ≤ 1) ∧
    ∀ v, v = ∑ i, ∑ j ∈ Iio i, ∫ X : Cfg n, G a (X i - X j) * ‖c.ψ S X‖ ^ 2 → v ≤ 18 * n ^ 2 * V 0 ∧ HasSum (fun q => V (lp (2 * π / L) q) * h q) (2 * v - n ^ 2 * V 0) := by
  have I0 : 0 < II (4 * a) := II_pos (by positivity)
  have Q (k) := hV k ▸ QQ_z ha (c.w_hi hL).i k (by fun_prop)
  --> Q : ∀ (k : Space), HI (fun z => ‖ft (fun x => c.χ x ^ 2 * G (2 * a) (x - z)) k‖ ^ 2) (II (4 * a) * V k)
  have P (z) := c.pair hL S (g := fun x => G (2 * a) (x - z)) (by fun_prop) (fun _ => G_nn ..) rfl
  have V0 (k) := nonneg_of_mul_nonneg_right ((Q k).nn fun _ => sq_nonneg _) I0
  --> V0 : ∀ (k : Space), 0 ≤ V k
  have V1 (B : Finset Z) : ∑ q ∈ B, V (lp (2 * π / L) q) ≤ 1 := by
    refine le_of_mul_le_mul_left ?_ I0
    --> ⊢ II (4 * a) * ∑ q ∈ B, V (lp (2 * π / L) q) ≤ II (4 * a) * 1
    rw [mul_sum]
    --> ⊢ ∑ i ∈ B, II (4 * a) * V (lp (2 * π / L) i) ≤ II (4 * a) * 1
    exact (HI.sum fun q _ => Q _).le (HI.fib (k := fun p : Space × Space => G (2 * a) (p.1 - p.2) * G (2 * a) (p.1 - p.2)) ((c.w_hi hL).mul _) (by fun_prop) (fun _ => by positivity)
      fun x => by simpa using half_G ha x x).swap.fst fun z => (P z).2.1 B
  refine ⟨V0, V1, fun v hv => ?_⟩
  --> v : ℝ;  hv : v = ∑ i, ∑ j < i, ∫ (X : Cfg n), G a (X i - X j) * ‖c.ψ S X‖ ^ 2
  have i (i j) : Integrable fun X : Cfg n => G a (X i - X j) * ‖c.ψ S X‖ ^ 2 := Continuous.integrable_of_hasCompactSupport (by fun_prop) (cs_sq (c.ψ_cs S).norm).mul_left
  have A := (HI.sum (s := univ) fun l _ => HI.sum (s := univ.erase l) fun j _ => .of (i l j)).mul (II (4 * a))
  --> A : HI (fun x => II (4 * a) * ∑ i, ∑ i_1 ∈ univ.erase i, G a (x i - x i_1) * ‖c.ψ S x‖ ^ 2) (II (4 * a) * ∑ i, ∑ i_1 ∈ univ.erase i, ∫ (x : Cfg n), G a (x i - x i_1) * ‖c.ψ S x‖ ^ 2)
  rw [sum_Iio _ fun i j => by congr! 3; exact G_comm .., ← hv] at A
  --> A : HI (fun x => II (4 * a) * ∑ i, ∑ i_1 ∈ univ.erase i, G a (x i - x i_1) * ‖c.ψ S x‖ ^ 2) (II (4 * a) * (2 * v))
  have B := (HI.fib (k := fun p : Cfg n × Space => ∑ i, ∑ j ∈ univ.erase i, G (2 * a) (p.1 i - p.2) * G (2 * a) (p.1 j - p.2)) (g := (‖c.ψ S ·‖ ^ 2)) (A.cg (fun _ => by simp only [mul_sum, sum_mul, mul_assoc]) rfl)
    (by fun_prop) (fun _ => by positivity) fun X => HI.sum fun i _ => HI.sum fun j _ => half_G ha (X i) (X j)).swap.fst
  --> B : HI (fun x => ∫ (y : Cfg n), (∑ i, ∑ j ∈ univ.erase i, G (2 * a) (((x, y).2, (x, y).1).1 i - ((x, y).2, (x, y).1).2) * G (2 * a) (((x, y).2, (x, y).1).1 j - ((x, y).2, (x, y).1).2)) * ‖c.ψ S ((x, y).2, (x, y).1).1‖ ^ 2) (II (4 * a) * (2 * v))
  refine ⟨le_of_mul_le_mul_left (by linarith [B.le ((Q 0).mul _) fun z => (P z).1]) I0, (hasSum_mul_left_iff I0.ne').1 ?_⟩
  --> ⊢ HasSum (fun i => II (4 * a) * (V (lp (2 * π / L) i) * h i)) (II (4 * a) * (2 * v - ↑n ^ 2 * V 0))
  have := hasSum_integral_of_summable_integral_norm (fun q => (Q (lp (2 * π / L) q)).i.mul_const (h q)) (by
    --> ⊢ Summable fun i => ∫ (a_1 : Space), ‖‖ft (fun x => c.χ x ^ 2 * G (2 * a) (x - a_1)) (lp (2 * π / L) i)‖ ^ 2 * h i‖
    simp only [norm_mul, norm_pow, norm_norm, integral_mul_const, (Q _).e]
    --> ⊢ Summable fun i => II (4 * a) * V (lp (2 * π / L) i) * ‖h i‖
    exact (((summable_of_sum_le (fun _ => V0 _) V1).mul_left _).mul_right H).of_nonneg_of_le (fun _ => mul_nonneg (mul_nonneg I0.le (V0 _)) (norm_nonneg _)) fun q => mul_le_mul_of_nonneg_left (hH q) (mul_nonneg I0.le (V0 _)))
  --> this : HasSum (fun x => ∫ (a_1 : Space), ‖ft (fun x => c.χ x ^ 2 * G (2 * a) (x - a_1)) (lp (2 * π / L) x)‖ ^ 2 * h x) (∫ (a_1 : Space), ∑' (i : Z), ‖ft (fun x => c.χ x ^ 2 * G (2 * a) (x - a_1)) (lp (2 * π / L) i)‖ ^ 2 * h i)
  simp only [integral_mul_const, (Q _).e, (P _).2.2.tsum_eq, (B.sub ((Q 0).mul _)).e] at this
  --> this : HasSum (fun x => II (4 * a) * V (lp (2 * π / L) x) * h x) (II (4 * a) * (2 * v) - ↑n ^ 2 * (II (4 * a) * V 0))
  convert! this using 1 <;> ring_nf
lemma coul (m : ℕ) (hm : L = 6.448 * m) (hn : ρ * L ^ 3 = n) {H} (hH : ∀ q, |h q| ≤ H) {η} (hη : η = 6 * b * L ^ 2) : ∃ e, HO (Set.Ioi 0) e (√π / 2 * ∫ X, coulomb m X * ‖c.ψ S X‖ ^ 2) ∧ ∀ t, 0 < t →
    e t ≤ 19 * ρ * n * II (t ^ 2) ∧ ∃ V : Z → ℝ, (∀ q, 0 ≤ V q) ∧ (∀ B, ∑ q ∈ B, V q ≤ 1) ∧
    (∀ q, |L ^ 6 * V q - L ^ 3 * (II (t ^ 2) * G (1 / (4 * t ^ 2)) (lp (2 * π / L) q))| ≤ 2 * (II (t ^ 2) * η) + BB L (t ^ 2)) ∧
    ∃ v, HasSum (fun q => V q * h q) v ∧ 2 * e t ≤ v + ρ ^ 2 * (min (II (t ^ 2)) η * η) := by
  have cs := cs_sq (c.ψ_cs S).norm
  --> cs : HasCompactSupport fun x => ‖c.ψ S x‖ ^ 2
  have i1 := (ch_hi hL.le).i
  --> i1 : Integrable (ch L) volume
  have nm := c.nm hL S
  --> nm : HI (fun X => ‖c.ψ S X‖ ^ 2) 1
  have h0 (i j) (l : j ∈ Iio i) := rep1 (y := fun X : Cfg n => X i - X j) (g := (‖c.ψ S ·‖ ^ 2)) (by fun_prop) (by fun_prop) (by
    --> i j : Fin n;  l : j ∈ Iio i  ⊢ ∀ᵐ (x : Cfg n), x i - x j ≠ 0
    obtain ⟨m, e, mp, e1, -, e3, -⟩ := slice Space j
    --> hm : L = 6.448 * ↑m✝;  e : (Fin m → Space) × Space ≃ᵐ (Fin n → Space)
    --> mp : MeasurePreserving (⇑e) volume volume;  e1 : ∀ (p : (Fin m → Space) × Space), e p j = p.2
    --> e3 : ∀ (j_1 : Fin n), j_1 ≠ j → ∃ k, ∀ (p : (Fin m → Space) × Space), e p j_1 = p.1 k
    obtain ⟨k, hk⟩ := e3 i (mem_Iio.1 l).ne'
    --> k : Fin m;  hk : ∀ (p : (Fin m → Space) × Space), e p i = p.1 k
    filter_upwards [mp.symm.quasiMeasurePreserving.ae (ae_ne2 (measurable_pi_apply k))] with X h
    --> S : TS (2 * π / L) n K h✝;  hH : ∀ (q : Z), |h✝ q| ≤ H;  X : Cfg n
    --> h : (e.symm X).1 k - (e.symm X).2 ≠ 0  ⊢ X i - X j ≠ 0
    simpa only [← hk, ← e1, e.apply_symm_apply] using h) (.of (ee_int (by fun_prop) cs (mem_Iio.1 l).ne'))
  --> h0 : ∀ (i j : Fin n), j ∈ Iio i → HO (Set.Ioi 0) (fun t => ∫ (x : Cfg n), G (t ^ 2) (x i - x j) * ‖c.ψ S x‖ ^ 2) (√π / 2 * ∫ (x : Cfg n), 1 / ‖x i - x j‖ * ‖c.ψ S x‖ ^ 2)
  have p1 (i) := HI.of (pair_int (measurable_pi_apply i) nm.i i1 (ch_abs L))
  --> p1 : ∀ (i : Fin n), HI (fun p => 1 / ‖p.1 i - p.2‖ * ch L p.2 * ‖c.ψ S p.1‖ ^ 2) (∫ (x : Cfg n × Space), 1 / ‖x.1 i - x.2‖ * ch L x.2 * ‖c.ψ S x.1‖ ^ 2)
  have h1 (i) := rep1 (y := fun p : O2 n => p.1 i - p.2) (g := fun p => ch L p.2 * ‖c.ψ S p.1‖ ^ 2) (by fun_prop) (by fun_prop) (ae_ne2 (y := fun X : Cfg n => X i) (by fun_prop)) ((p1 i).cg (fun _ => mul_assoc ..) (p1 i).fst.e.symm)
  --> h1 : ∀ (i : Fin n), HO (Set.Ioi 0) (fun t => ∫ (x : O2 n), G (t ^ 2) (x.1 i - x.2) * (ch L x.2 * ‖c.ψ S x.1‖ ^ 2)) (√π / 2 * ∫ (x : Cfg n) (y : Space), 1 / ‖(x, y).1 i - (x, y).2‖ * ch L (x, y).2 * ‖c.ψ S (x, y).1‖ ^ 2)
  have p := HI.of (pair_int measurable_id i1 i1 (ch_abs L))
  --> p : HI (fun p => 1 / ‖id p.1 - p.2‖ * ch L p.2 * ch L p.1) (∫ (x : Space × Space), 1 / ‖id x.1 - x.2‖ * ch L x.2 * ch L x.1)
  have h2 := rep1 (y := fun p : Space × Space => p.1 - p.2) (g := fun p => ch L p.2 * ch L p.1) (by fun_prop) (by fun_prop) (ae_ne2 measurable_id) (p.cg (fun _ => mul_assoc ..) p.fst.e.symm)
  --> h2 : HO (Set.Ioi 0) (fun t => ∫ (x : Space × Space), G (t ^ 2) (x.1 - x.2) * (ch L x.2 * ch L x.1)) (√π / 2 * ∫ (x : Space) (y : Space), 1 / ‖id (x, y).1 - (x, y).2‖ * ch L (x, y).2 * ch L (x, y).1)
  have T := letI : MeasureSpace ℝ := ⟨volume.restrict (Set.Ioi 0)⟩; ((HI.sum (s := univ) fun i _ => HI.sum (h0 i)).sub ((HI.sum (s := univ) fun i _ => h1 i).mul ρ)).add (h2.mul (ρ ^ 2 / 2))
  refine ⟨_, @HI.cg _ _ (_) _ _ _ _ _ T (fun _ => rfl) ?_, fun t t0 => ?_⟩ <;> clear T h0 h1 h2 p p1
  --> ⊢ ((∑ i, ∑ i_1 < i, √π / 2 * ∫ (x : Cfg n), 1 / ‖x i - x i_1‖ * ‖c.ψ S x‖ ^ 2) - ρ * ∑ i, √π / 2 * ∫ (x : Cfg n) (y : Space), 1 / ‖(x, y).1 i - (x, y).2‖ * ch L (x, y).2 * ‖c.ψ S (x, y).1‖ ^ 2) + ρ ^ 2 / 2 * (√π / 2 * ∫ (x : Space) (y : Space), 1 / ‖id (x, y).1 - (x, y).2‖ * ch L (x, y).2 * ch L (x, y).1) = √π / 2 * …
  · rw [(coulomb_hi (by fun_prop) cs m).e]; simp only [← hm, ← mul_sum, pot, integral_mul_const, id, nm.e]; ring
  --> t : ℝ;  t0 : 0 < t  ⊢ (long)
  have ha := pow_pos t0 2
  --> ha : 0 < t ^ 2  ⊢ (long)
  generalize t ^ 2 = a at ha
  --> a : ℝ;  ha : 0 < a  ⊢ (long)
  have I0 := II_pos ha
  --> I0 : 0 < II a  ⊢ (long)
  have i0 := (c.w_hi hL).i
  --> i0 : Integrable (fun x => c.χ x ^ 2) volume  ⊢ (long)
  have i2 := i0.const_mul (L ^ 3)
  --> i2 : Integrable (fun x => L ^ 3 * c.χ x ^ 2) volume  ⊢ (long)
  have i3 : Integrable fun x => L ^ 3 * c.χ x ^ 2 - ch L x := i2.sub i1
  have Q {f g} := QQ_hi ha (f := f) (g := g)
  --> Q : ∀ {f g : Space → ℝ}, Integrable f volume → Integrable g volume → ∀ (k : Space), HI (fun p => (ee k (p.1 - p.2)).re * G a (p.1 - p.2) * (f p.1 * g p.2)) (QQ a k f g)
  --> ⊢ (long)
  have b2 (x) : |L ^ 3 * c.χ x ^ 2| ≤ 1 := (abs_of_nonneg (by positivity)).trans_le (c.w_le hL x)
  have l1 := hη ▸ c.l1
  --> l1 : ∫ (x : Space), |L ^ 3 * c.χ x ^ 2 - ch L x| ≤ η  ⊢ (long)
  have η0 : 0 ≤ η := le_trans (by positivity) l1
  have e1 (i) : ∫ p : O2 n, G a (p.1 i - p.2) * (ch L p.2 * ‖c.ψ S p.1‖ ^ 2) = QQ a 0 (ch L) (c.χ · ^ 2) := by
    simp only [mul_comm (ch L _)]
    --> ⊢ ∫ (p : O2 n), G a (p.1 i - p.2) * (‖c.ψ S p.1‖ ^ 2 * ch L p.2) = QQ a 0 (ch L) fun x => c.χ x ^ 2
    rw [← (Q i1 i0 0).fst.e, Measure.volume_eq_prod, integral_prod_symm _ ((nm.i.mul_prod i1).bdd_mul (Continuous.aestronglyMeasurable (by fun_prop)) (.of_forall fun _ => (G_abs ..).trans_le (G_le ha.le _)))]
    --> ⊢ ∫ (y : Space) (x : Cfg n), G a ((x, y).1 i - (x, y).2) * (‖c.ψ S (x, y).1‖ ^ 2 * ch L (x, y).2) = ∫ (x : Space) (y : Space), (ee 0 ((x, y).1 - (x, y).2)).re * G a ((x, y).1 - (x, y).2) * (ch L (x, y).1 * c.χ (x, y).2 ^ 2)
    congr 1; ext y
    --> y : Space
    --> ⊢ ∫ (x : Cfg n), … = ∫ (y_1 : Space), (ee 0 ((y, y_1).1 - (y, y_1).2)).re * G a ((y, y_1).1 - (y, y_1).2) * (ch L (y, y_1).1 * c.χ (y, y_1).2 ^ 2)
    have := ch_nn L y
    --> this : 0 ≤ ch L y
    refine .trans ?_ (c.hi1 hL S (g := fun x => (ee 0 (y - x)).re * G a (y - x) * (ch L y * c.χ x ^ 2)) (by fun_prop) (c.pr.cs.mono fun _ h => right_ne_zero_of_mul (right_ne_zero_of_mul h)) (fun _ => by simp only [ee_0, Complex.one_re]; positivity) i).e
    --> ⊢ … = ∫ (x : Cfg n), ((ee 0 (y - x i)).re * G a (y - x i) * (ch L y * c.χ (x i) ^ 2) * ∏ j ∈ univ.erase i, c.χ (x j) ^ 2) * ‖S.Ψ fun i => pj (2 * π / L) (x i)‖ ^ 2
    congr! 2; rw [ψ_n, ← mul_prod_erase _ _ (mem_univ i), G_comm]; simp; /-> x✝ : Cfg n  ⊢ G a (y - x✝ i) * ((c.χ (x✝ i) ^ 2 * ∏ x ∈ univ.erase i, c.χ (x✝ x) ^ 2) * ‖S.Ψ fun i => pj (2 * π / L) (x✝ i)‖ ^ 2 * ch L y) = (G a (y - x✝ i) * (ch L y * c.χ (x✝ i) ^ 2) * ∏ x ∈ univ.erase i, c.χ (x✝ x) ^ 2) * ‖S.Ψ fun i => pj (2 * π / L) (x✝ i)‖ ^ 2 -/ ring
  have e2 : ∫ p : Space × Space, G a (p.1 - p.2) * (ch L p.2 * ch L p.1) = QQ a 0 (ch L) (ch L) := by simp [QQ, mul_comm]
  obtain ⟨V0, V1, H⟩ := c.pairs hL S ha hH _ fun _ => rfl
  --> hH : ∀ (q : Z), |h q| ≤ H✝;  V0 : ∀ (k : Space), 0 ≤ QQ a k (fun x => c.χ x ^ 2) fun x => c.χ x ^ 2
  --> V1 : ∀ (B : Finset Z), (∑ q ∈ B, QQ a (lp (2 * π / L) q) (fun x => c.χ x ^ 2) fun x => c.χ x ^ 2) ≤ 1
  --> H : ∀ (v : ℝ), v = ∑ i, ∑ j < i, ∫ (X : Cfg n), G a (X i - X j) * ‖c.ψ S X‖ ^ 2 → (v ≤ 18 * ↑n ^ 2 * QQ a 0 (fun x => c.χ x ^ 2) fun x => c.χ x ^ 2) ∧ HasSum (fun q => (QQ a (lp (2 * π / L) q) (fun x => c.χ x ^ 2) fun x => c.χ x ^ 2) * h q) (2 * v - ↑n ^ 2 * QQ a 0 (fun x => c.χ x ^ 2) fun x => c.χ x ^ 2)
  --> ⊢ (long)
  obtain ⟨A, B⟩ := H _ rfl
  --> A : ∑ i, ∑ j < i, ∫ (X : Cfg n), G a (X i - X j) * ‖c.ψ S X‖ ^ 2 ≤ 18 * ↑n ^ 2 * QQ a 0 (fun x => c.χ x ^ 2) fun x => c.χ x ^ 2
  --> B : HasSum (fun q => (QQ a (lp (2 * π / L) q) (fun x => c.χ x ^ 2) fun x => c.χ x ^ 2) * h q) ((2 * ∑ i, ∑ j < i, ∫ (X : Cfg n), G a (X i - X j) * ‖c.ψ S X‖ ^ 2) - ↑n ^ 2 * QQ a 0 (fun x => c.χ x ^ 2) fun x => c.χ x ^ 2)
  --> ⊢ (long)
  simp only [e1, e2, Fin.sum_const, nsmul_eq_mul]
  refine ⟨?_, _, fun q => V0 _, V1, fun q => ?_, _, B, ?_⟩
  --> ⊢ (∑ i, ∑ i_1 < i, ∫ (x : Cfg n), G a (x i - x i_1) * ‖c.ψ S x‖ ^ 2) - ρ * (↑n * QQ a 0 (ch L) fun x => c.χ x ^ 2) + ρ ^ 2 / 2 * QQ a 0 (ch L) (ch L) ≤ 19 * ρ * ↑n * II a
  · have x := (le_abs_self _).trans (QQ_le ha i0 i2 0 b2)
    --> x : (QQ a 0 (fun x => c.χ x ^ 2) fun x => L ^ 3 * c.χ x ^ 2) ≤ min (II a) (∫ (x : Space), |L ^ 3 * c.χ x ^ 2|) * ∫ (x : Space), |c.χ x ^ 2|
    have y := (le_abs_self _).trans (QQ_le ha i1 i1 0 (ch_abs L))
    --> y : QQ a 0 (ch L) (ch L) ≤ min (II a) (∫ (x : Space), |ch L x|) * ∫ (x : Space), |ch L x|
    have z := (Q i1 i0 0).nn fun p => by have := ch_nn L p.1; simp only [ee_0, Complex.one_re]; /-> p : Space × Space;  this : 0 ≤ ch L p.1  ⊢ 0 ≤ 1 * G a (p.1 - p.2) * (ch L p.1 * c.χ p.2 ^ 2) -/ positivity
    --> z : 0 ≤ QQ a 0 (ch L) fun x => c.χ x ^ 2
    rw [(Q i0 i2 0).uniq ((Q i0 i0 0).mul (L ^ 3)) fun _ => by ring] at x
    --> x : (L ^ 3 * QQ a 0 (fun x => c.χ x ^ 2) fun x => c.χ x ^ 2) ≤ …
    grw [min_le_left] at x y
    --> x : (L ^ 3 * QQ a 0 (fun x => c.χ x ^ 2) fun x => c.χ x ^ 2) ≤ II a * ∫ (x : Space), |c.χ x ^ 2|
    --> y : QQ a 0 (ch L) (ch L) ≤ II a * ∫ (x : Space), |ch L x|
    simp only [abs_sq, abs_of_nonneg (ch_nn ..), (c.w_hi hL).e, (ch_hi hL.le).e] at x y
    --> x : (L ^ 3 * QQ a 0 (fun x => c.χ x ^ 2) fun x => c.χ x ^ 2) ≤ II a * 1
    --> y : QQ a 0 (ch L) (ch L) ≤ II a * L ^ 3
    have := ρ_pos
    --> this : 0 < ρ
    grw [A, y, ← z, ← hn]; /-> ⊢ (18 * (ρ * L ^ 3) ^ 2 * QQ a 0 (fun x => c.χ x ^ 2) fun x => c.χ x ^ 2) - ρ * (ρ * L ^ 3 * 0) + ρ ^ 2 / 2 * (II a * L ^ 3) ≤ 19 * ρ * (ρ * L ^ 3) * II a -/ linear_combination 18 * ρ ^ 2 * L ^ 3 * x + ρ ^ 2 * L ^ 3 / 2 * I0.le
  --> q : Z
  --> ⊢ |(L ^ 6 * QQ a (lp (2 * π / L) q) (fun x => c.χ x ^ 2) fun x => c.χ x ^ 2) - L ^ 3 * (II a * G (1 / (4 * a)) (lp (2 * π / L) q))| ≤ 2 * (II a * η) + BB L a
  · generalize lp _ q = k
    --> k : Space
    --> ⊢ |(L ^ 6 * QQ a k (fun x => c.χ x ^ 2) fun x => c.χ x ^ 2) - L ^ 3 * (II a * G (1 / (4 * a)) k)| ≤ 2 * (II a * η) + BB L a
    have x := QQ_le ha i3 i2 k b2
    --> x : |QQ a k (fun x => L ^ 3 * c.χ x ^ 2 - ch L x) fun x => L ^ 3 * c.χ x ^ 2| ≤ min (II a) (∫ (x : Space), |L ^ 3 * c.χ x ^ 2|) * ∫ (x : Space), |L ^ 3 * c.χ x ^ 2 - ch L x|
    have y := QQ_le ha i3 i1 k (ch_abs L)
    --> y : |QQ a k (fun x => L ^ 3 * c.χ x ^ 2 - ch L x) (ch L)| ≤ min (II a) (∫ (x : Space), |ch L x|) * ∫ (x : Space), |L ^ 3 * c.χ x ^ 2 - ch L x|
    grw [min_le_left, l1] at x y
    --> x : |QQ a k (fun x => L ^ 3 * c.χ x ^ 2 - ch L x) fun x => L ^ 3 * c.χ x ^ 2| ≤ II a * η
    --> y : |QQ a k (fun x => L ^ 3 * c.χ x ^ 2 - ch L x) (ch L)| ≤ II a * η
    have e : L ^ 6 * QQ a k (c.χ · ^ 2) (c.χ · ^ 2) = _ := ((Q i0 i0 k).mul (L ^ 6)).uniq (((Q i3 i2 k).add (Q i3 i1 k).swap).add (Q i1 i1 k)) fun p => by simp [ee_sub, G_comm a p.2]; /-> p : Space × Space  ⊢ (long) -/ ring
    --> e : (L ^ 6 * QQ a k (fun x => c.χ x ^ 2) fun x => c.χ x ^ 2) = (QQ a k (fun x => L ^ 3 * c.χ x ^ 2 - ch L x) fun x => L ^ 3 * c.χ x ^ 2) + QQ a k (fun x => L ^ 3 * c.χ x ^ 2 - ch L x) (ch L) + QQ a k (ch L) (ch L)
    have z : ‖L ^ 3 * (II a * G (1 / (4 * a)) k) - QQ a k (ch L) (ch L)‖ ≤ BB L a := by
      rw [mul_comm, ← (((ch_hi hL.le).mul _).sub (Q i1 i1 k).fst).e]
      --> ⊢ ‖∫ (x : Space), II a * G (1 / (4 * a)) k * ch L x - ∫ (y : Space), (ee k ((x, y).1 - (x, y).2)).re * G a ((x, y).1 - (x, y).2) * (ch L (x, y).1 * ch L (x, y).2)‖ ≤ BB L a
      refine norm_integral_le_of_norm_le (BB_hi hL ha).i (.of_forall fun x => ?_)
      --> x : Space  ⊢ ‖…‖ ≤ out L a x * ch L x
      rcases ch_01 L x with h | h; /-> S : TS (2 * π / L) n K h✝;  hH : ∀ (q : Z), |h✝ q| ≤ H✝;  H : ∀ (v : ℝ), … → … ∧ HasSum (fun q => … * h✝ q) …;  B : HasSum (fun q => … * h✝ q) …;  h : ch L x = 0 -/ simp [h]
      --> S : TS (2 * π / L) n K h✝;  hH : ∀ (q : Z), |h✝ q| ≤ H✝
      --> H : ∀ (v : ℝ), … → … ∧ HasSum (fun q => … * h✝ q) …;  B : HasSum (fun q => … * h✝ q) …
      --> h : ch L x = 1
      have f := ((ft_hi (hi_G ha).i k).comp (Measure.measurePreserving_sub_left _ x)).re
      --> f : HI (fun x_1 => (ee k (x - x_1) * ↑(G a (x - x_1))).re) (ft (G a) k).re
      simp only [ft_G ha, Complex.ofReal_re, Complex.re_mul_ofReal] at f
      --> f : HI (fun x_1 => (ee k (x - x_1)).re * G a (x - x_1)) (II a * G (1 / (4 * a)) k)
      simp only [h, one_mul, mul_one]
      --> ⊢ ‖II a * G (1 / (4 * a)) k - ∫ (y : Space), (ee k (x - y)).re * G a (x - y) * ch L y‖ ≤ out L a x
      rw [← (f.sub (.of (f.i.mul_bdd i1.1 (.of_forall (ch_abs L))))).e]
      --> ⊢ ‖∫ (x_1 : Space), (ee k (x - x_1)).re * G a (x - x_1) - (ee k (x - x_1)).re * G a (x - x_1) * ch L x_1‖ ≤ out L a x
      refine norm_integral_le_of_norm_le (out_hi L ha x).i (.of_forall fun y => ?_)
      --> y : Space
      --> ⊢ ‖(ee k (x - y)).re * G a (x - y) - (ee k (x - y)).re * G a (x - y) * ch L y‖ ≤ (1 - ch L y) * G a (x - y)
      rcases ch_01 L y with h | h <;> simp [h]; /-> S : TS (2 * π / L) n K h✝¹;  hH : ∀ (q : Z), |h✝¹ q| ≤ H✝;  H : ∀ (v : ℝ), … → … ∧ HasSum (fun q => … * h✝¹ q) …;  B : HasSum (fun q => … * h✝¹ q) …;  h : ch L y = 0  ⊢ |(ee k (x - y)).re| * G a (x - y) ≤ G a (x - y) -/ grw [ee_re, one_mul]
    rw [norm_sub_rev, Real.norm_eq_abs] at z
    --> z : |QQ a k (ch L) (ch L) - L ^ 3 * (II a * G (1 / (4 * a)) k)| ≤ BB L a
    grw [e, add_sub_assoc, abs_add_le, abs_add_le, x, y, z]; /-> ⊢ II a * η + II a * η + BB L a ≤ 2 * (II a * η) + BB L a -/ linarith
  --> ⊢ 2 * ((∑ i, ∑ i_1 < i, ∫ (x : Cfg n), G a (x i - x i_1) * ‖c.ψ S x‖ ^ 2) - ρ * (↑n * QQ a 0 (ch L) fun x => c.χ x ^ 2) + ρ ^ 2 / 2 * QQ a 0 (ch L) (ch L)) ≤ ((2 * ∑ i, ∑ j < i, ∫ (X : Cfg n), G a (X i - X j) * ‖c.ψ S X‖ ^ 2) - ↑n ^ 2 * QQ a 0 (fun x => c.χ x ^ 2) fun x => c.χ x ^ 2) + ρ ^ 2 * (min (II a) η * η)
  · have x := (le_abs_self _).trans (QQ_le ha i3 i3 0 fun x => abs_sub_le_of_nonneg_of_le (by positivity) (c.w_le hL x) (ch_nn ..) (ch_le ..))
    --> x : (QQ a 0 (fun x => L ^ 3 * c.χ x ^ 2 - ch L x) fun x => L ^ 3 * c.χ x ^ 2 - ch L x) ≤ min (II a) (∫ (x : Space), |L ^ 3 * c.χ x ^ 2 - ch L x|) * ∫ (x : Space), |L ^ 3 * c.χ x ^ 2 - ch L x|
    grw [l1, l1] at x
    --> x : (QQ a 0 (fun x => L ^ 3 * c.χ x ^ 2 - ch L x) fun x => L ^ 3 * c.χ x ^ 2 - ch L x) ≤ min (II a) η * η
    rw [(Q i3 i3 0).uniq ((((Q i0 i0 0).mul (L ^ 6)).sub (((Q i1 i0 0).add (Q i1 i0 0).swap).mul (L ^ 3))).add (Q i1 i1 0)) fun p => by simp [G_comm a p.2]; ring] at x
    --> x : (L ^ 6 * QQ a 0 (fun x => c.χ x ^ 2) fun x => c.χ x ^ 2) - L ^ 3 * ((QQ a 0 (ch L) fun x => c.χ x ^ 2) + QQ a 0 (ch L) fun x => c.χ x ^ 2) + QQ a 0 (ch L) (ch L) ≤ min (II a) η * η
    grw [← x, ← hn]; /-> ⊢ 2 * (… - ρ * (ρ * L ^ 3 * QQ a 0 (ch L) fun x => c.χ x ^ 2) + ρ ^ 2 / 2 * QQ a 0 (ch L) (ch L)) ≤ (… - (ρ * L ^ 3) ^ 2 * …) + ρ ^ 2 * ((L ^ 6 * QQ a 0 (fun x => c.χ x ^ 2) fun x => c.χ x ^ 2) - L ^ 3 * ((QQ a 0 (ch L) fun x => c.χ x ^ 2) + QQ a 0 (ch L) fun x => c.χ x ^ 2) + QQ a 0 (ch L) (ch L)) -/ linarith
lemma total {m B} (H : ∀ ψ, IsState n (n / 2) ψ → B ≤ energy (coulomb m) ψ) {ε : ℝ} (e0 : 0 < ε) :
    B ≤ (1 + ε) * K + n * (1.5 * (1 + 1 / ε) * (C / (b * L))) + ∫ X, coulomb m X * ‖c.ψ S X‖ ^ 2 := by
  have := claim_cx H (c.ψ_sm S) (c.ψ_cs S) fun i j a b X => by
    --> c : Cut L b✝ C;  i j : Fin n;  a : i ≠ j;  b : ↑i < n / 2 ↔ ↑j < n / 2;  X : Fin n → Space
    --> ⊢ c.ψ S (X ∘ ⇑(Equiv.swap i j)) = -c.ψ S X
    rw [ψ, ψ, ← smul_neg, ← S.an i j a b, ← Equiv.prod_comp (Equiv.swap i j) fun i => c.χ (X i)]; /-> ⊢ ((∏ i_1, c.χ ((X ∘ ⇑(Equiv.swap i j)) i_1)) • S.Ψ fun i_1 => pj (2 * π / L) ((X ∘ ⇑(Equiv.swap i j)) i_1)) = (∏ i_1, c.χ (X ((Equiv.swap i j) i_1))) • S.Ψ ((fun i => pj (2 * π / L) (X i)) ∘ ⇑(Equiv.swap i j)) -/ rfl
  --> this : B * ∫ (X : Cfg n), ‖c.ψ S X‖ ^ 2 ≤ (1 / 2 * ∑ i, ∑ k, ∫ (X : Cfg n), ‖(fderiv ℝ (c.ψ S) X) (Pi.single i (EuclideanSpace.single k 1))‖ ^ 2) + ∫ (X : Fin n → Space), coulomb m X * ‖c.ψ S X‖ ^ 2
  rw [(c.nm hL S).e] at this
  --> this : B * 1 ≤ (1 / 2 * ∑ i, ∑ k, ∫ (X : Cfg n), ‖(fderiv ℝ (c.ψ S) X) (Pi.single i (EuclideanSpace.single k 1))‖ ^ 2) + ∫ (X : Fin n → Space), coulomb m X * ‖c.ψ S X‖ ^ 2
  have k (i k) := (c.kin hL S e0 i _).trans (add_le_add le_rfl (mul_le_mul_of_nonneg_left (c.ke k) (by positivity)))
  --> k : ∀ (i : Fin n) (k : Fin 3), ∫ (X : Cfg n), ‖(fderiv ℝ (c.ψ S) X) (Pi.single i (EuclideanSpace.single k 1))‖ ^ 2 ≤ ((1 + ε) * ∫ (X : TN n), ‖Dv (2 * π / L) S.Ψ (Pi.single i (EuclideanSpace.single k 1)) X‖ ^ 2) + (1 + 1 / ε) * (C / (b * L))
  grw [sum_le_sum fun i _ => sum_le_sum fun j _ => k i j, sum_comm] at this
  --> this : B * 1 ≤ 1 / 2 * ∑ y, ∑ x, (((1 + ε) * ∫ (X : TN n), ‖Dv (2 * π / L) S.Ψ (Pi.single x (EuclideanSpace.single y 1)) X‖ ^ 2) + (1 + 1 / ε) * (C / (b * L))) + …
  simp only [sum_add_distrib, ← mul_sum, S.ke] at this; simp at this ⊢; /-> this : B ≤ 2⁻¹ * ((1 + ε) * (2 * K) + (1 + ε⁻¹) * (3 * (↑n * (C / (b * L))))) + …  ⊢ B ≤ (1 + ε) * K + ↑n * (1.5 * (1 + ε⁻¹) * (C / (b * L))) + ∫ (X : Fin n → Space), coulomb m X * ‖c.ψ S X‖ ^ 2 -/ linarith
end Cut
end J
end

-- U9
noncomputable section
namespace J
open MeasureTheory Finset Function Filter Topology
open scoped Real ComplexConjugate
def NN (m : ℕ) : ℕ := 4 * (m + 1) ^ 3
def dd (m : ℕ) : ℝ := d0 / (m + 1)
lemma NN_pos (m) : (0 : ℝ) < NN m := by unfold NN; /-> ⊢ 0 < ↑(4 * (m + 1) ^ 3) -/ positivity
lemma dd_pos (m) : 0 < dd m := by unfold dd d0; /-> ⊢ 0 < rexp (Real.log (π / 3) / 3) / (↑m + 1) -/ positivity
lemma NN_eq (m) : (NN m : ℝ) = w0 / dd m ^ 3 := by
  rw [dd, div_pow, d0, ← Real.exp_nat_mul, Nat.cast_ofNat, mul_div_cancel₀ _ (by simp), Real.exp_log (by positivity), NN, w0]; push_cast; /-> ⊢ 4 * (↑m + 1) ^ 3 = 4 * π / 3 / (π / 3 / (↑m + 1) ^ 3) -/ field_simp
lemma dd_lim : Tendsto dd atTop (𝓝 0) := tendsto_const_nhds.div_atTop (tendsto_natCast_atTop_atTop.atTop_add tendsto_const_nhds)
abbrev kk (m : ℕ) (k : Z) := lp (dd m) k
def CC {E : Type} [TopologicalSpace E] (F : ℕ → Z → E) (x : Space) (v : E) := ∀ k : ℕ → Z, Tendsto (fun m => kk m (k m)) atTop (𝓝 x) → Tendsto (fun m => F m (k m)) atTop (𝓝 v)
def Bd {ι : Type} (F : ℕ → ι → ℝ) := ∃ C, ∀ᶠ m in atTop, ∀ k, ‖F m k‖ ≤ C
def Dom {E : Type} [NormedAddCommGroup E] (F : ℕ → Z → E) := ∃ C, ∀ᶠ m in atTop, ∀ k, ‖F m k‖ ≤ C * G al (kk m k)
namespace Bd
variable {ι : Type} {F H : ℕ → ι → ℝ}
lemma c (c : ℝ) : Bd fun _ (_ : ι) => c := ⟨‖c‖, by simp⟩
lemma op (a : Bd F) (b : Bd H) (f : ℝ → ℝ → ℝ) (h : Continuous (uncurry f) := by fun_prop) : Bd fun m k => f (F m k) (H m k) := by
  obtain ⟨A, a⟩ := a; obtain ⟨B, b⟩ := b
  --> A : ℝ;  a : ∀ᶠ (m : ℕ) in atTop, ∀ (k : ι), ‖F m k‖ ≤ A;  B : ℝ
  --> b : ∀ᶠ (m : ℕ) in atTop, ∀ (k : ι), ‖H m k‖ ≤ B
  obtain ⟨C, c⟩ := ((isCompact_closedBall 0 A).prod (isCompact_closedBall 0 B)).exists_bound_of_continuousOn h.continuousOn
  --> C : ℝ;  c : ∀ x ∈ Metric.closedBall 0 A ×ˢ Metric.closedBall 0 B, ‖uncurry f x‖ ≤ C
  exact ⟨C, (a.and b).mono fun m h k => c (_, _) (by simpa using ⟨h.1 k, h.2 k⟩)⟩
lemma add (a : Bd F) (b : Bd H) : Bd fun m k => F m k + H m k := a.op b (· + ·)
lemma sub (a : Bd F) (b : Bd H) : Bd fun m k => F m k - H m k := a.op b (· - ·)
lemma mul (a : Bd F) (b : Bd H) : Bd fun m k => F m k * H m k := a.op b (· * ·)
lemma mx (a : Bd F) (b : Bd H) : Bd fun m k => max (F m k) (H m k) := a.op b (max · ·)
lemma mn (a : Bd F) (b : Bd H) : Bd fun m k => min (F m k) (H m k) := a.op b (min · ·)
lemma pow {n : ℕ} (a : Bd F) : Bd fun m k => F m k ^ n := a.op a fun x _ => x ^ n
lemma ab (a : Bd F) : Bd fun m k => |F m k| := a.op a fun x _ => |x|
lemma cp {κ : Type} (a : Bd F) (g : ℕ → κ → ι) : Bd fun m k => F m (g m k) := a.imp fun _ h => h.mono fun _ h _ => h _
end Bd
macro "bdd" "[" t:term,* "]" : tactic => `(tactic| repeat' with_reducible first $[| exact $t]* | exact Bd.c _ | apply Bd.add | apply Bd.sub | apply Bd.mul | apply Bd.mx | apply Bd.mn | apply Bd.pow | apply Bd.ab)
section
variable {F H : ℕ → Z → ℝ}
lemma Dom.add (a : Dom F) (b : Dom H) : Dom fun m k => F m k + H m k := by
  obtain ⟨A, a⟩ := a; obtain ⟨B, b⟩ := b
  --> A : ℝ;  a : ∀ᶠ (m : ℕ) in atTop, ∀ (k : Z), ‖F m k‖ ≤ A * G al (kk m k);  B : ℝ
  --> b : ∀ᶠ (m : ℕ) in atTop, ∀ (k : Z), ‖H m k‖ ≤ B * G al (kk m k)
  exact ⟨A + B, (a.and b).mono fun m h k => (norm_add_le_of_le (h.1 k) (h.2 k)).trans_eq (by ring)⟩
lemma Dom.mul (a : Dom F) (b : Bd H) : Dom fun m k => F m k * H m k := by
  obtain ⟨A, a⟩ := a; obtain ⟨B, b⟩ := b
  --> A : ℝ;  a : ∀ᶠ (m : ℕ) in atTop, ∀ (k : Z), ‖F m k‖ ≤ A * G al (kk m k);  B : ℝ
  --> b : ∀ᶠ (m : ℕ) in atTop, ∀ (k : Z), ‖H m k‖ ≤ B
  exact ⟨A * B, (a.and b).mono fun m h k => (norm_mul_le_of_le (h.1 k) (h.2 k)).trans_eq (by ring)⟩
lemma Dom.le {E : Type} [NormedAddCommGroup E] {H : ℕ → Z → E} (a : Dom F) (b : ∀ m k, ‖H m k‖ ≤ |F m k|) : Dom H := a.imp fun _ h => h.mono fun m h k => (b m k).trans (h k)
lemma Dom.sub (a : Dom F) (b : Dom H) : Dom fun m k => F m k - H m k := a.add (b.le (by simp))
lemma Dom.bd (a : Dom F) : Bd F := by
  obtain ⟨A, a⟩ := a
  --> A : ℝ;  a : ∀ᶠ (m : ℕ) in atTop, ∀ (k : Z), ‖F m k‖ ≤ A * G al (kk m k)
  exact ⟨|A|, a.mono fun m h k => by grw [h]; nth_grw 1 [le_abs_self A]; /-> m : ℕ;  h : ∀ (k : Z), ‖F m k‖ ≤ A * G al (kk m k);  k : Z  ⊢ |A| * G al (kk m k) ≤ |A| -/ grw [G_le al_pos.le, mul_one]⟩
end
lemma cl_near {h} (h0 : 0 < h) (x) : ‖lp h (cl h x) - x‖ ≤ h := by
  have this (i) : (lp h (cl h x) - x) i ^ 2 ≤ (h / 2) ^ 2 := by
    have a := mul_le_mul_of_nonneg_left (Int.le_ceil (x i / h - 1 / 2)) h0.le
    --> a : h * (x.ofLp i / h - 1 / 2) ≤ h * ↑⌈x.ofLp i / h - 1 / 2⌉
    have b := mul_le_mul_of_nonneg_left (Int.ceil_lt_add_one (x i / h - 1 / 2)).le h0.le
    --> b : h * ↑⌈x.ofLp i / h - 1 / 2⌉ ≤ h * (x.ofLp i / h - 1 / 2 + 1)
    have c := mul_div_cancel₀ (x i) h0.ne'
    --> c : h * (x.ofLp i / h) = x.ofLp i
    apply sq_le_sq' <;> simp only [PiLp.sub_apply, lp_ap, cl] <;> linarith
  refine le_of_sq_le_sq ?_ h0.le
  --> ⊢ ‖lp h (cl h x) - x‖ ^ 2 ≤ h ^ 2
  rw [nsq]; /-> ⊢ (lp h (cl h x) - x).ofLp 0 ^ 2 + (lp h (cl h x) - x).ofLp 1 ^ 2 + (lp h (cl h x) - x).ofLp 2 ^ 2 ≤ h ^ 2 -/ linarith [this 0, this 1, this 2, sq_nonneg h]
lemma riem {E : Type} [NormedAddCommGroup E] [NormedSpace ℝ E] [CompleteSpace E] {F : ℕ → Z → E} {f : Space → E} (d : Dom F) (c : ∀ᵐ x, CC F x (f x)) :
    Integrable f ∧ Tendsto (fun m => (NN m : ℝ)⁻¹ • ∑' k, F m k) atTop (𝓝 (w0⁻¹ • ∫ x, f x)) := by
  obtain ⟨C, d⟩ := d
  --> C : ℝ;  d : ∀ᶠ (m : ℕ) in atTop, ∀ (k : Z), ‖F m k‖ ≤ C * G al (kk m k)
  have a0 := al_pos
  --> a0 : 0 < al
  have hi := (hi_G (half_pos a0)).i.const_mul (|C| * Real.exp al)
  --> hi : Integrable (fun x => |C| * rexp al * G (al / 2) x) volume
  have hm (m) : AEStronglyMeasurable (fun x => F m (cl (dd m) x)) volume := (StronglyMeasurable.of_discrete.comp_measurable (cl_m _)).aestronglyMeasurable
  have hb : ∀ᶠ m in atTop, ∀ x, ‖F m (cl (dd m) x)‖ ≤ |C| * Real.exp al * G (al / 2) x := by
    filter_upwards [d, dd_lim.eventually_le_const one_pos] with m a b x
    --> m : ℕ;  a : ∀ (k : Z), ‖F m k‖ ≤ C * G al (kk m k);  b : dd m ≤ 1;  x : Space
    grw [a, mul_assoc]; gcongr; /-> ⊢ C ≤ |C| -/ exact le_abs_self _
    --> ⊢ G al (kk m (cl (dd m) x)) ≤ rexp al * G (al / 2) x
    rw [G, G, ← Real.exp_add]; rw [Real.exp_le_exp]
    --> ⊢ -al * ‖kk m (cl (dd m) x)‖ ^ 2 ≤ al + -(al / 2) * ‖x‖ ^ 2
    have : ‖x‖ ^ 2 ≤ 2 * ‖kk m (cl (dd m) x)‖ ^ 2 + 2 := by
      grw [norm_le_norm_add_norm_sub (kk m (cl (dd m) x)) x, (cl_near (dd_pos m) x).trans b]; /-> ⊢ (‖kk m (cl (dd m) x)‖ + 1) ^ 2 ≤ 2 * ‖kk m (cl (dd m) x)‖ ^ 2 + 2 -/ linarith [sq_nonneg (‖kk m (cl (dd m) x)‖ - 1)]
    linear_combination al / 2 * this
  have hl := c.mono fun x h => h _ (tendsto_iff_norm_sub_tendsto_zero.2 (squeeze_zero (fun _ => norm_nonneg _) (fun m => cl_near (dd_pos m) x) dd_lim))
  --> hl : ∀ᵐ (x : Space), Tendsto (fun m => F m (cl (dd m) x)) atTop (𝓝 (f x))
  refine ⟨hi.mono' (aestronglyMeasurable_of_tendsto_ae _ hm hl) (hl.mono fun x h => le_of_tendsto h.norm (hb.mono fun _ h => h x)),
    ((tendsto_integral_filter_of_dominated_convergence _ (.of_forall hm) (hb.mono fun _ => .of_forall) hi hl).const_smul _).congr' (hb.mono fun m h => ?_)⟩
  --> m : ℕ;  h : ∀ (x : Space), ‖F m (cl (dd m) x)‖ ≤ |C| * rexp al * G (al / 2) x
  --> ⊢ w0⁻¹ • ∫ (a : Space), F m (cl (dd m) a) ∂volume = (fun m => (↑(NN m))⁻¹ • ∑' (k : Z), F m k) m
  have d0 := dd_pos m
  --> d0 : 0 < dd m
  have v (k) : volume (cell (dd m) k) = .ofReal (dd m ^ 3) := by
    rw [← measure_preimage_add_right _ (kk m k)]
    --> ⊢ volume ((fun h => h + kk m k) ⁻¹' cell (dd m) k) = ENNReal.ofReal (dd m ^ 3)
    simpa [cell, Set.preimage, cl_add d0] using (cell_mp d0).measure_preimage (s := .univ) (by simp)
  dsimp only
  --> ⊢ w0⁻¹ • ∫ (a : Space), F m (cl (dd m) a) ∂volume = (↑(NN m))⁻¹ • ∑' (k : Z), F m k
  rw [← setIntegral_univ, ← show ⋃ k, cell (dd m) k = Set.univ by ext; simp [cell], integral_iUnion (cell_m _) (pairwise_disjoint_fiber _) (hi.mono' (hm m) (.of_forall h)).integrableOn,
    tsum_congr fun k => setIntegral_congr_fun (cell_m _ k) (g := fun _ => F m k) fun x h => congrArg (F m) h]
  --> ⊢ w0⁻¹ • ∑' (b : Z), ∫ (x : Space) in cell (dd m) b, F m b ∂volume = (↑(NN m))⁻¹ • ∑' (k : Z), F m k
  simp [Measure.real, v, d0.le, tsum_const_smul'', smul_smul, NN_eq, inv_mul_eq_div]
lemma riemS {F : ℕ → Z → ℝ} {f : Space → ℝ} (B : ℕ → Finset Z) (d : Dom F) (c : ∀ᵐ x, CC F x (f x)) (z : ∀ m, ∀ k ∉ B m, F m k = 0) :
    Integrable f ∧ Tendsto (fun m => (∑ k ∈ B m, F m k) / NN m) atTop (𝓝 (w0⁻¹ * ∫ x, f x)) := by
  simpa only [tsum_eq_sum (z _), smul_eq_mul, div_eq_inv_mul] using riem d c
lemma lp_fin {h} (h0 : 0 < h) (R) : {k | ‖lp h k‖ < R}.Finite := by
  obtain ⟨M, hM⟩ := exists_int_gt (R / h)
  --> M : ℤ;  hM : R / h < ↑M
  refine (Set.finite_Icc (fun _ => -M) fun _ => M).subset fun k a => forall_and.1 fun i => abs_le.1 ?_
  --> k : Fin 3 → ℤ;  a : k ∈ {k | ‖lp h k‖ < R};  i : Fin 3  ⊢ |k i| ≤ M
  have := (PiLp.norm_apply_le _ i).trans (le_of_lt a)
  --> this : ‖(lp h k).ofLp i‖ ≤ R
  simp [abs_of_pos h0, ← le_div_iff₀' h0] at this
  --> this : |↑(k i)| ≤ R / h
  exact_mod_cast this.trans hM.le
lemma ex_sea {h} (h0 : 0 < h) (N) : ∃ k : Fin N ↪ Z, ∀ a ∈ univ.map k, ∀ b ∉ univ.map k, ‖lp h a‖ ≤ ‖lp h b‖ := by
  obtain ⟨P, rfl, hP⟩ : ∃ P : Finset Z, #P = N ∧ ∀ a ∈ P, ∀ b ∉ P, ‖lp h a‖ ≤ ‖lp h b‖ := by
    induction N with
    --> ⊢ ∃ P, #P = 0 ∧ ∀ a ∈ P, ∀ b ∉ P, ‖lp h a‖ ≤ ‖lp h b‖
    | zero => simp
    | succ N ih =>
      --> ih : ∃ P, #P = N ∧ ∀ a ∈ P, ∀ b ∉ P, ‖lp h a‖ ≤ ‖lp h b‖
      --> ⊢ ∃ P, #P = N + 1 ∧ ∀ a ∈ P, ∀ b ∉ P, ‖lp h a‖ ≤ ‖lp h b‖
      obtain ⟨P, e, hP⟩ := ih
      --> P : Finset Z;  e : #P = N;  hP : ∀ a ∈ P, ∀ b ∉ P, ‖lp h a‖ ≤ ‖lp h b‖
      obtain ⟨c, hc⟩ := P.exists_notMem
      --> c : Z;  hc : c ∉ P
      obtain ⟨d, hd, l⟩ := Set.exists_min_image _ (‖lp h ·‖) ((lp_fin h0 (‖lp h c‖ + 1)).diff (t := P)) ⟨c, by simp [hc]⟩
      --> d : Z;  hd : d ∈ {k | ‖lp h k‖ < ‖lp h c‖ + 1} \ ↑P
      --> l : ∀ b ∈ {k | ‖lp h k‖ < ‖lp h c‖ + 1} \ ↑P, ‖lp h d‖ ≤ ‖lp h b‖
      exact ⟨insert d P, by grind, by simp at hd l; /-> hd : ‖lp h d‖ < ‖lp h c‖ + 1 ∧ d ∉ P;  l : ∀ (b : Z), ‖lp h b‖ < ‖lp h c‖ + 1 → b ∉ P → ‖lp h d‖ ≤ ‖lp h b‖  ⊢ ∀ a ∈ insert d P, ∀ b ∉ insert d P, ‖lp h a‖ ≤ ‖lp h b‖ -/ grind⟩
  obtain ⟨k, hk⟩ := Function.Embedding.exists_of_card_eq_finset (α := Fin #P) (s := P) (by simp)
  --> k : Fin #P ↪ Z;  hk : Finset.map k univ = P
  exact ⟨k, by rwa [hk]⟩
abbrev sea (m : ℕ) : Sea := ⟨NN m, (ex_sea (dd_pos m) _).choose⟩
lemma Bl_dom (r) : Dom fun m k => Bl r (kk m k) := ⟨Real.exp (al * r ^ 2), .of_forall fun m k => by
  --> ⊢ ‖(fun m k => Bl r (kk m k)) m k‖ ≤ rexp (al * r ^ 2) * G al (kk m k)
  have := al_pos
  --> this : 0 < al
  simp only [Bl]; split; swap; simp; /-> h✝ : ¬‖kk m k‖ < r  ⊢ 0 ≤ rexp (al * r ^ 2) * G al (kk m k) -/ positivity
  --> h✝ : ‖kk m k‖ < r  ⊢ ‖1‖ ≤ rexp (al * r ^ 2) * G al (kk m k)
  simp [G, ← Real.exp_add]; /-> ⊢ al * ‖kk m k‖ ^ 2 ≤ al * r ^ 2 -/ gcongr⟩
lemma sea_ball {r} (r0 : 0 ≤ r) : (r < 1 → ∀ᶠ m in atTop, ∀ k, ‖kk m k‖ < r → k ∈ (sea m).P) ∧ (1 < r → ∀ᶠ m in atTop, ∀ k ∈ (sea m).P, ‖kk m k‖ < r) := by
  have := (riemS (fun m => (lp_fin (dd_pos m) r).toFinset) (Bl_dom r) ((Bl_c r).mono fun x h k => h.tendsto.comp) (by simp [Bl])).2
  --> this : Tendsto (fun m => (∑ k ∈ ⋯.toFinset, Bl r (kk m k)) / ↑(NN m)) atTop (𝓝 (w0⁻¹ * ∫ (x : Space), Bl r x))
  rw [(Bl_hi r0).e, inv_mul_cancel_left₀ w0_pos.ne'] at this
  --> this : Tendsto (fun m => (∑ k ∈ ⋯.toFinset, Bl r (kk m k)) / ↑(NN m)) atTop (𝓝 (r ^ 3))
  replace : Tendsto (fun m => (#(lp_fin (dd_pos m) r).toFinset : ℝ) / NN m) atTop (𝓝 (r ^ 3)) := this.congr fun m => by rw [sum_congr rfl (g := fun _ => 1)] <;> simp [Bl]
  have s (m) := (ex_sea (dd_pos m) (NN m)).choose_spec
  --> s : ∀ (m : ℕ), ∀ a ∈ Finset.map ⋯.choose univ, ∀ b ∉ Finset.map ⋯.choose univ, ‖lp (dd m) a‖ ≤ ‖lp (dd m) b‖
  refine ⟨fun l => (this.eventually_lt_const (pow_lt_one₀ r0 l (by simp))).mono fun m h k a => ?_, fun l => (this.eventually_const_lt (one_lt_pow₀ l (by simp))).mono fun m h k a => ?_⟩ <;> contrapose! h
  --> l : r < 1;  m : ℕ;  k : Z;  a : ‖kk m k‖ < r;  h : k ∉ (sea m).P  ⊢ 1 ≤ ↑(#⋯.toFinset) / ↑(NN m)
  · exact (one_le_div (NN_pos m)).2 (Nat.cast_le.2 ((sea m).card.ge.trans (card_le_card fun l b => by simpa using (s m l b k h).trans_lt a)))
  --> l : 1 < r;  m : ℕ;  k : Z;  a : k ∈ (sea m).P;  h : r ≤ ‖kk m k‖  ⊢ ↑(#⋯.toFinset) / ↑(NN m) ≤ 1
  · exact (div_le_one (NN_pos m)).2 (Nat.cast_le.2 ((card_le_card fun l b => by_contra fun c => (h.trans (s m k a l c)).not_gt (by simpa using b)).trans (sea m).card.le))
lemma n_cc {x} (h : ‖x‖ ≠ 1) : CC (fun m => (sea m).n) x (Bl 1 x) := fun k t => tendsto_nhds_of_eventually_eq (by
  --> ⊢ ∀ᶠ (x' : ℕ) in atTop, (fun m => (sea m).n) x' (k x') = Bl 1 x
  rcases h.lt_or_gt with h | h <;> obtain ⟨r, a, b⟩ := exists_between h <;> have s := sea_ball (r := r) (by linarith [norm_nonneg x])
  --> h : ‖x‖ < 1;  r : ℝ;  a : ‖x‖ < r;  b : r < 1
  --> s : (r < 1 → ∀ᶠ (m : ℕ) in atTop, ∀ (k : Z), ‖kk m k‖ < r → k ∈ (sea m).P) ∧ (1 < r → ∀ᶠ (m : ℕ) in atTop, ∀ k ∈ (sea m).P, ‖kk m k‖ < r)
  · filter_upwards [s.1 b, t.norm.eventually_lt_const a] with m p q using by simp [Sea.n, Bl, h, p _ q]
  --> h : 1 < ‖x‖;  r : ℝ;  a : 1 < r;  b : r < ‖x‖
  --> s : (r < 1 → ∀ᶠ (m : ℕ) in atTop, ∀ (k : Z), ‖kk m k‖ < r → k ∈ (sea m).P) ∧ (1 < r → ∀ᶠ (m : ℕ) in atTop, ∀ k ∈ (sea m).P, ‖kk m k‖ < r)
  · filter_upwards [s.2 a, t.norm.eventually_const_lt b] with m p q using by simp [Sea.n, Bl, h.not_gt, mt (p _) q.not_gt])
lemma n_dom (j : ℕ) : Dom fun m k => (sea m).n k * ‖kk m k‖ ^ j := ((Bl_dom 2).mul (.c (2 ^ j))).imp fun C h => by
  --> ⊢ ∀ᶠ (m : ℕ) in atTop, ∀ (k : Z), ‖(fun m k => (sea m).n k * ‖kk m k‖ ^ j) m k‖ ≤ C * G al (kk m k)
  filter_upwards [h, (sea_ball zero_le_two).2 one_lt_two] with m a b k
  --> m : ℕ;  a : ∀ (k : Z), ‖Bl 2 (kk m k) * 2 ^ j‖ ≤ C * G al (kk m k);  b : ∀ k ∈ (sea m).P, ‖kk m k‖ < 2
  --> k : Z  ⊢ ‖(sea m).n k * ‖kk m k‖ ^ j‖ ≤ C * G al (kk m k)
  grw [← a]; by_cases e : k ∈ (sea m).P
  --> e : k ∈ (sea m).P  ⊢ ‖(sea m).n k * ‖kk m k‖ ^ j‖ ≤ ‖Bl 2 (kk m k) * 2 ^ j‖
  · simp [Sea.n, e, Bl, b k e]; /-> ⊢ ‖kk m k‖ ^ j ≤ 2 ^ j -/ grw [b k e]
  --> e : k ∉ (sea m).P  ⊢ ‖(sea m).n k * ‖kk m k‖ ^ j‖ ≤ ‖Bl 2 (kk m k) * 2 ^ j‖
  · simp [Sea.n, e]
lemma n_dom0 : Dom fun m k => (sea m).n k := by simpa using n_dom 0
def sN (m : ℕ) (q : Z) := (sea m).s q / NN m
lemma s_bd : Bd sN := ⟨1, .of_forall fun m k => by simp [sN, abs_of_nonneg (Sea.s_nn ..), div_le_one (NN_pos m), (sea m).s_le]⟩
lemma s_cc (q) : CC sN q (S0 ‖q‖) := fun k t => by
  --> ⊢ Tendsto (fun m => sN m (k m)) atTop (𝓝 (S0 ‖q‖))
  have := (riemS (F := fun m l => (sea m).n l * (1 - (sea m).n (l + k m))) (f := fun x => Bl 1 x * (1 - Bl 1 (x + q))) (fun m => (sea m).P) (n_dom0.mul ⟨1, .of_forall fun _ _ => by simp only [Sea.n]; split <;> simp⟩) (by
    --> ⊢ ∀ᵐ (x : Space), CC (fun m l => (sea m).n l * (1 - (sea m).n (l + k m))) x (Bl 1 x * (1 - Bl 1 (x + q)))
    filter_upwards [ae_sph 1, (measurePreserving_add_right _ q).quasiMeasurePreserving.ae (ae_sph 1)] with x a b l s
    --> x : Space;  a : ‖x‖ ≠ 1;  b : ‖x + q‖ ≠ 1;  l : ℕ → Z;  s : Tendsto (fun m => kk m (l m)) atTop (𝓝 x)
    --> ⊢ Tendsto (fun m => … m (l m)) atTop (𝓝 (Bl 1 x * (1 - Bl 1 (x + q))))
    exact (n_cc a l s).mul ((n_cc b _ (by simpa only [kk, lp_add] using s.add t)).const_sub 1)) (by simp +contextual [Sea.n])).2
  --> this : Tendsto (fun m => (∑ k_1 ∈ (sea m).P, (sea m).n k_1 * (1 - (sea m).n (k_1 + k m))) / ↑(NN m)) atTop (𝓝 (w0⁻¹ * ∫ (x : Space), Bl 1 x * (1 - Bl 1 (x + q))))
  rw [lune_vol, inv_mul_cancel_left₀ w0_pos.ne'] at this
  --> this : Tendsto … atTop (𝓝 (S0 ‖q‖))
  exact this.congr fun m => congrArg (· / _) (sum_congr rfl fun l h => by rw [Sea.n_mem _ h, one_mul])
def PN (m : ℕ) (d : T) := ‖(NN m : ℝ)⁻¹ • (sea m).Pk d‖ ^ 2
lemma ee_cc (x q) : CC (fun m k => 𝐞 k (pj (dd m) x)) q (ee x q) := fun k t => by
  --> ⊢ Tendsto (fun m => (fun m k => 𝐞 k (pj (dd m) x)) m (k m)) atTop (𝓝 (ee x q))
  simp only [e_pj, ee_comm _ x]; /-> ⊢ Tendsto (fun m => ee x (lp (dd m) (k m))) atTop (𝓝 (ee x q)) -/ exact (ee_sm x 0).continuous.continuousAt.tendsto.comp t
structure TL (F : ℕ → T → ℝ) (f : Space → ℝ) : Prop where
  c : ∀ m, Continuous (F m)
  nn : ∀ m x, 0 ≤ F m x
  t : ∀ x, Tendsto (fun m => F m (pj (dd m) x)) atTop (𝓝 (f x))
  i : Integrable f
  e : ∀ m, NN m * ∫ x, F m x = ρσ * ∫ x, f x
lemma P_tl : TL PN pp := ⟨by unfold PN; fun_prop, fun _ _ => sq_nonneg _, fun x => by
  --> ⊢ Tendsto (fun m => PN m (pj (dd m) x)) atTop (𝓝 (pp x))
  refine ((riem (F := fun m k => 𝐞 k (pj (dd m) x) * (sea m).n k) (n_dom0.le (by simp)) ((ae_sph 1).mono fun q h k t => (ee_cc x q k t).mul (n_cc h k t).ofReal)).2.norm.pow 2).congr fun m => ?_
  --> m : ℕ  ⊢ ‖(↑(NN m))⁻¹ • ∑' (k : Z), 𝐞 k (pj (dd m) x) * ↑((sea m).n k)‖ ^ 2 = PN m (pj (dd m) x)
  rw [tsum_eq_sum (s := (sea m).P) (by simp +contextual [Sea.n]), PN, Sea.Pk]; congr! 4 with k h; simp [Sea.n, h], pp_hi.i, fun m => by
  --> ⊢ ↑(NN m) * ∫ (x : T), PN m x = ρσ * ∫ (x : Space), pp x
  have := NN_pos m
  --> this : 0 < ↑(NN m)
  simp [PN, mul_pow, integral_const_mul, Sea.Pk_2, pp_hi.e, ρσ_pos.ne']; /-> ⊢ ↑(NN m) * ((↑(NN m) ^ 2)⁻¹ * ↑(NN m)) = 1 -/ field_simp⟩
structure BC (H : ℕ → T → ℝ) (h : Space → ℝ) : Prop where
  c : ∀ m, Continuous (H m)
  b : Bd H
  t : ∀ x, Tendsto (fun m => H m (pj (dd m) x)) atTop (𝓝 (h x))
lemma TL.lim {F f H h} (a : TL F f) (b : BC H h) : Integrable (fun x => f x * h x) ∧ Tendsto (fun m => NN m * ∫ x, F m x * H m x) atTop (𝓝 (ρσ * ∫ x, f x * h x)) := by
  obtain ⟨C, hC⟩ := b.b
  --> C : ℝ;  hC : ∀ᶠ (m : ℕ) in atTop, ∀ (k : T), ‖H m k‖ ≤ C
  have r0 := ρσ_pos
  --> r0 : 0 < ρσ
  have U (m) {F : T → ℝ} (c : Continuous F) : HI ((cell (2 * π / dd m) 0).indicator fun x => F (pj (dd m) x)) ((NN m * ∫ x, F x) / ρσ) := by
    have d0 := dd_pos m
    --> d0 : 0 < dd m
    have mp := cell_mp (L := 2 * π / dd m) (by positivity)
    --> mp : MeasurePreserving (pj (2 * π / (2 * π / dd m))) (volume.restrict (cell (2 * π / dd m) 0)) (ENNReal.ofReal ((2 * π / dd m) ^ 3) • volume)
    rw [div_div_cancel₀ (by positivity)] at mp
    --> mp : MeasurePreserving (pj (dd m)) … …
    refine ⟨(integrable_indicator_iff (cell_m ..)).2 (mp.integrable_comp_of_integrable ((ci c).smul_measure ENNReal.ofReal_ne_top)), ?_⟩
    --> ⊢ ∫ (x : Space), (cell (2 * π / dd m) 0).indicator (fun x => F (pj (dd m) x)) x = (↑(NN m) * ∫ (x : T), F x) / ρσ
    rw [integral_indicator (cell_m ..), ← integral_map (by fun_prop) c.aestronglyMeasurable, mp.map_eq, integral_smul_measure, ENNReal.toReal_ofReal (by positivity), NN_eq, w0, ρσ, smul_eq_mul]; field_simp; /-> ⊢ (2 ^ 3 * ∫ (x : T), F x ∂volume) * 3 = (∫ (x : T), F x ∂volume) * 4 * 6 -/ ring
  let g (m) := (cell (2 * π / dd m) 0).indicator fun x => F m (pj (dd m) x)
  have g0 (m x) : 0 ≤ g m x := Set.indicator_nonneg (fun _ _ => a.nn _ _) _
  have gt (x) : Tendsto (g · x) atTop (𝓝 (f x)) := (a.t x).congr' (by
    --> x : Space  ⊢ (fun m => F m (pj (dd m) x)) =ᶠ[atTop] fun x_1 => g x_1 x
    filter_upwards [eventually_all.2 fun i => (dd_lim.const_mul (x i / (2 * π))).abs.eventually_lt_const (u := 1 / 2) (by simp)] with m h
    --> b : BC H h✝;  m : ℕ;  h : ∀ (i : Fin 3), |x.ofLp i / (2 * π) * dd m| < 1 / 2
    --> ⊢ F m (pj (dd m) x) = g m x
    refine (Set.indicator_of_mem (s := cell (2 * π / dd m) 0) (funext fun i => Int.ceil_eq_iff.2 ?_) fun x => F m (pj (dd m) x)).symm
    --> i : Fin 3
    --> ⊢ ↑(0 i) - 1 < x.ofLp i / (2 * π / dd m) - 1 / 2 ∧ x.ofLp i / (2 * π / dd m) - 1 / 2 ≤ ↑(0 i)
    have := abs_lt.1 (h i)
    --> this : -(1 / 2) < x.ofLp i / (2 * π) * dd m ∧ x.ofLp i / (2 * π) * dd m < 1 / 2
    change ((0 : ℤ) : ℝ) - 1 < x i / (2 * π / dd m) - 1 / 2 ∧ x i / (2 * π / dd m) - 1 / 2 ≤ (0 : ℤ)
    rw [div_div_eq_mul_div, mul_div_right_comm, Int.cast_zero]; /-> ⊢ 0 - 1 < x.ofLp i / (2 * π) * dd m - 1 / 2 ∧ x.ofLp i / (2 * π) * dd m - 1 / 2 ≤ 0 -/ constructor <;> linarith)
  have i1 (m) := (a.i.sub (U m (a.c m)).i).pos_part
  --> i1 : ∀ (m : ℕ), Integrable (fun a => max ((f - (cell (2 * π / dd m) 0).indicator fun x => F m (pj (dd m) x)) a) 0) volume
  have A := tendsto_integral_of_dominated_convergence (F := fun m x => max (f x - g m x) 0) _ (fun m => (i1 m).1) a.i.abs (fun m => .of_forall fun x => by have := g0 m x; rw [Real.norm_eq_abs]; /-> m : ℕ;  x : Space;  this : 0 ≤ g m x  ⊢ |max (f x - g m x) 0| ≤ |f x| -/ grind only [abs, max_def])
    (.of_forall fun x => ((gt x).const_sub _).max tendsto_const_nhds)
  --> A : Tendsto (fun n => ∫ (a : Space), max (f a - g n a) 0) atTop (𝓝 (∫ (a : Space), max (f a - f a) 0))
  have hm (m) : AEStronglyMeasurable (fun x => H m (pj (dd m) x)) volume := ((b.c m).comp (pj_c _)).aestronglyMeasurable
  have B := tendsto_integral_filter_of_dominated_convergence (F := fun m x => f x * H m (pj (dd m) x)) _ (.of_forall fun m => a.i.1.mul (hm m)) (hC.mono fun m h => .of_forall fun x => norm_mul_le_of_le le_rfl (h _))
    (a.i.norm.mul_const C) (.of_forall fun x => (b.t x).const_mul (f x))
  --> B : Tendsto (fun n => ∫ (a : Space), f a * H n (pj (dd n) a)) atTop (𝓝 (∫ (a : Space), f a * h a))
  refine ⟨a.i.mul_bdd (aestronglyMeasurable_of_tendsto_ae _ hm (.of_forall b.t)) (.of_forall fun x => le_of_tendsto (b.t x).norm (hC.mono fun _ h => h _)), ?_⟩
  --> ⊢ Tendsto (fun m => ↑(NN m) * ∫ (x : T), F m x * H m x) atTop (𝓝 (ρσ * ∫ (x : Space), f x * h x))
  refine ((B.congr_dist (f₂ := fun m => (NN m * ∫ x, F m x * H m x) / ρσ) (squeeze_zero' (g := fun m => 2 * C * ∫ x, max (f x - g m x) 0) (.of_forall fun _ => dist_nonneg) (hC.mono fun m h => ?_) (by simpa using A.const_mul (2 * C)))).const_mul ρσ).congr fun m => by field_simp
  --> b : BC H h✝
  --> B : Tendsto (fun n => ∫ (a : Space), f a * H n (pj (dd n) a)) atTop (𝓝 (∫ (a : Space), f a * h✝ a))
  --> m : ℕ;  h : ∀ (k : T), ‖H m k‖ ≤ C
  --> ⊢ dist (∫ (a : Space), f a * H m (pj (dd m) a)) ((↑(NN m) * ∫ (x : T), F m x * H m x) / ρσ) ≤ 2 * C * ∫ (x : Space), max (f x - g m x) 0
  have T := (((HI.of (i1 m)).mul 2).sub ((HI.of a.i).sub (U m (a.c m)))).mul C
  --> T : HI (fun x => C * (2 * max ((f - (cell (2 * π / dd m) 0).indicator fun x => F m (pj (dd m) x)) x) 0 - (f x - (cell (2 * π / dd m) 0).indicator (fun x => F m (pj (dd m) x)) x))) (C * ((2 * ∫ (x : Space), max ((f - (cell (2 * π / dd m) 0).indicator fun x => F m (pj (dd m) x)) x) 0) - ((∫ (x : Space), f x) - (↑(NN m) * ∫ (x : J.T), F m x) / ρσ)))
  --> ⊢ dist … ((↑(NN m) * ∫ (x : J.T), F m x * H m x) / ρσ) ≤ …
  rw [dist_eq_norm, ← ((HI.of (a.i.mul_bdd (hm m) (.of_forall fun _ => h _))).sub (U m ((a.c m).fun_mul (b.c m)))).e]
  --> ⊢ ‖∫ (x : Space), f x * H m (pj (dd m) x) - (cell (2 * π / dd m) 0).indicator (fun x => F m (pj (dd m) x) * H m (pj (dd m) x)) x‖ ≤ …
  refine (norm_integral_le_of_norm_le T.i (.of_forall fun x => ?_)).trans_eq (by rw [T.e, a.e]; simp [r0.ne', g]; /-> ⊢ C * (2 * ∫ (x : Space), max (f x - (cell (2 * π / dd m) 0).indicator (fun x => F m (pj (dd m) x)) x) 0) = 2 * C * ∫ (x : Space), max (f x - (cell (2 * π / dd m) 0).indicator (fun x => F m (pj (dd m) x)) x) 0 -/ ring)
  --> x : Space
  --> ⊢ ‖…‖ ≤ C * (2 * max ((f - (cell (2 * π / dd m) 0).indicator fun x => F m (pj (dd m) x)) x) 0 - (f x - (cell (2 * π / dd m) 0).indicator (fun x => F m (pj (dd m) x)) x))
  rw [Set.indicator_mul_left, ← sub_mul, mul_comm]
  --> ⊢ ‖H m (pj (dd m) x) * …‖ ≤ C * (2 * max ((f - (cell (2 * π / dd m) 0).indicator fun x => F m (pj (dd m) x)) x) 0 - (f x - (cell (2 * π / dd m) 0).indicator (fun x => F m (pj (dd m) x)) x))
  have this (t : ℝ) : |t| ≤ 2 * max t 0 - t := by grind only [abs, max_def]
  exact norm_mul_le_of_le (h _) (this _)
lemma TL.sh {F f} (a : TL F f) (d) : TL (fun m x => F m (x - pj (dd m) d)) fun x => f (x - d) :=
  ⟨fun m => (a.c m).comp (by fun_prop), fun _ _ => a.nn .., fun x => by simpa only [pj_sub] using a.t (x - d), a.i.comp_sub_right d, by simp [integral_sub_right_eq_self, a.e]⟩
lemma TL.bd {F f} (a : TL F f) {ι : Type} {H : ℕ → ι × T → ℝ} (b : Bd H) (s : ι → T) : Bd fun m i => NN m * ∫ x, F m (x - s i) * H m (i, x) := by
  obtain ⟨C, h⟩ := b
  --> C : ℝ;  h : ∀ᶠ (m : ℕ) in atTop, ∀ (k : ι × T), ‖H m k‖ ≤ C
  refine ⟨(ρσ * ∫ x, f x) * C, h.mono fun m h i => ?_⟩
  --> m : ℕ;  h : ∀ (k : ι × T), ‖H m k‖ ≤ C;  i : ι
  --> ⊢ ‖(fun m i => ↑(NN m) * ∫ (x : T), F m (x - s i) * H m (i, x)) m i‖ ≤ (ρσ * ∫ (x : Space), f x) * C
  grw [norm_mul, norm_integral_le_of_norm_le (((ci (a.c m)).comp_sub_right (s i)).mul_const C) (.of_forall fun x => norm_mul_le_of_le (abs_of_nonneg (a.nn ..)).le (h _))]
  --> ⊢ ‖↑(NN m)‖ * ∫ (x : T), F m (x - s i) * C ∂volume ≤ (ρσ * ∫ (x : Space), f x) * C
  simp [integral_mul_const, integral_sub_right_eq_self, ← mul_assoc, a.e]

def UU (m : ℕ) : Finset Z := Fintype.piFinset fun _ => Icc (-NN m : ℤ) (NN m)
def fe (m : ℕ) (q : Z) : ℝ := ∏ i, max 0 (1 - |(q i : ℝ) / NN m|)
lemma fe_nn (m q) : 0 ≤ fe m q := by unfold fe; /-> ⊢ 0 ≤ ∏ i, max 0 (1 - |↑(q i) / ↑(NN m)|) -/ positivity
lemma fe_le (m q) : fe m q ≤ 1 := prod_le_one (by simp) (by simp)
lemma fe_z (m q) (h : q ∉ UU m) : fe m q = 0 := by
  obtain ⟨i, hi⟩ := not_forall.1 (mt Fintype.mem_piFinset.2 h)
  --> i : Fin 3;  hi : q i ∉ Icc (-↑(NN m)) ↑(NN m)
  refine prod_eq_zero (mem_univ i) ?_
  --> ⊢ max 0 (1 - |↑(q i) / ↑(NN m)|) = 0
  simp [abs_div, one_le_div (NN_pos m)]; norm_cast; /-> ⊢ ↑(NN m) ≤ |q i| -/ grind
lemma fe_cc (x) : CC fe x 1 := fun k t => by
  --> ⊢ Tendsto (fun m => fe m (k m)) atTop (𝓝 1)
  refine ((Continuous.tendsto' (f := fun p : Space × ℝ => ∏ i, max 0 (1 - |p.1 i * p.2 ^ 2 / w0|)) (by fun_prop) _ _ (by simp)).comp (t.prodMk_nhds dd_lim)).congr fun m => ?_
  --> m : ℕ
  --> ⊢ ((fun p => ∏ i, max 0 (1 - |p.1.ofLp i * p.2 ^ 2 / w0|)) ∘ fun c => (kk c (k c), dd c)) m = fe m (k m)
  simp only [comp, fe, NN_eq, lp_ap]; congr! 4; /-> x✝ : Fin 3;  a✝ : x✝ ∈ univ  ⊢ dd m * ↑(k m x✝) * dd m ^ 2 / w0 = ↑(k m x✝) / (w0 / dd m ^ 3) -/ field_simp
lemma fe_sum (m) (F : Z → ℝ) : NN m ^ 3 * ∑ q ∈ UU m, fe m q * F q = ∑ k ∈ Fintype.piFinset fun _ => Ico (0 : ℤ) (NN m), ∑ l ∈ Fintype.piFinset fun _ => Ico (0 : ℤ) (NN m), F (k - l) := by
  have N0 := NN_pos m
  --> N0 : 0 < ↑(NN m)
  have a (z : ℤ) : NN m * max 0 (1 - |(z : ℝ) / NN m|) = ∑ k ∈ Ico (0 : ℤ) (NN m), ∑ l ∈ Ico (0 : ℤ) (NN m), if k - l = z then 1 else 0 := by
    simp only [show ∀ k l : ℤ, k - l = z ↔ k - z = l by omega, sum_ite_eq, show ∀ k, k - z ∈ Ico (0 : ℤ) (NN m) ↔ k ∈ Ico z (z + NN m) by grind, sum_ite_mem, Ico_inter_Ico]
    --> ⊢ ↑(NN m) * max 0 (1 - |↑z / ↑(NN m)|) = ∑ x ∈ Ico (max 0 z) (min (↑(NN m)) (z + ↑(NN m))), 1
    simp [mul_max_of_nonneg _ _ N0.le, mul_sub, abs_div, mul_div_cancel₀ _ N0.ne']
    --> ⊢ max 0 (↑(NN m) - |↑z|) = ↑(min (↑(NN m)) (z + ↑(NN m)) - max 0 z).toNat
    rw [← Int.cast_natCast (Int.toNat _), ← Int.cast_natCast (NN m)]; norm_cast; /-> ⊢ max 0 (↑(NN m) - |z|) = ↑(min (↑(NN m)) (z + ↑(NN m)) - max 0 z).toNat -/ grind
  have this (q) : NN m ^ 3 * fe m q = ∏ i, NN m * max 0 (1 - |(q i : ℝ) / NN m|) := by simp [prod_mul_distrib, fe]
  simp only [mul_sum, ← mul_assoc, this, a, prod_univ_sum, sum_mul, sum_comm (s := UU m), Fintype.prod_boole, ← funext_iff, boole_mul, sum_ite_eq]
  --> ⊢ (∑ x ∈ Fintype.piFinset fun i => Ico 0 ↑(NN m), ∑ x_1 ∈ Fintype.piFinset fun i => Ico 0 ↑(NN m), if (fun x_2 => x x_2 - x_1 x_2) ∈ UU m then F fun x_2 => x x_2 - x_1 x_2 else 0) = ∑ k ∈ Fintype.piFinset fun i => Ico 0 ↑(NN m), ∑ l ∈ Fintype.piFinset fun i => Ico 0 ↑(NN m), F (k - l)
  congr! 2 with k a l b; refine if_pos ?_
  --> k : Fin 3 → ℤ;  a : k ∈ Fintype.piFinset fun i => Ico 0 ↑(NN m);  l : Fin 3 → ℤ
  --> b : l ∈ Fintype.piFinset fun i => Ico 0 ↑(NN m)  ⊢ (fun x => k x - l x) ∈ UU m
  simp only [UU, Fintype.mem_piFinset] at a b ⊢; intro i; have := a i; have := b i; simp only [mem_Ico, mem_Icc] at *; /-> i : Fin 3;  a : ∀ (a : Fin 3), 0 ≤ k a ∧ k a < ↑(NN m);  b : ∀ (a : Fin 3), 0 ≤ l a ∧ l a < ↑(NN m);  this✝ : 0 ≤ k i ∧ k i < ↑(NN m);  this : 0 ≤ l i ∧ l i < ↑(NN m)  ⊢ -↑(NN m) ≤ k i - l i ∧ k i - l i ≤ ↑(NN m) -/ omega
def cN (g : Space → ℝ) (m : ℕ) (q : Z) := g (kk m q) * fe m q
lemma cN_z (g m q) (h : q ∉ UU m) : cN g m q = 0 := by simp [cN, fe_z m q h]
namespace PF
variable {g : Space → ℝ} (h : PF g)
include h
lemma cN_nn (m q) : 0 ≤ cN g m q := mul_nonneg (h.nn _) (fe_nn ..)
lemma cN_ev (m q) : cN g m (-q) = cN g m q := by simp [cN, kk, lp_neg, h.ev, fe, neg_div]
def tp (m) : TP (UU m) where
  c q := cN g m q / NN m
  nn q := div_nonneg (h.cN_nn ..) (by simp)
  ev := by simp [h.cN_ev]
  sp := by simp +contextual [cN_z]
  f x := (∑ q ∈ UU m, (cN g m q / NN m : ℝ) * 𝐞 q x).re
  eq x := Complex.conj_eq_iff_re.1 (by rw [map_sum]; /-> ⊢ ∑ x_1 ∈ UU m, (starRingEnd ℂ) (↑(cN g m x_1 / ↑(NN m)) * 𝐞 x_1 x) = ∑ q ∈ UU m, ↑(cN g m q / ↑(NN m)) * 𝐞 q x -/ exact sum_equiv (.neg _) (by simp [UU, neg_le, and_comm]) (by simp [h.cN_ev, e_neg]))
  pos x := by
    --> ⊢ 0 ≤ (∑ q ∈ UU m, ↑(cN g m q / ↑(NN m)) * 𝐞 q x).re
    have := fe_sum m fun q => g (kk m q) * (𝐞 q x).re
    --> this : ↑(NN m) ^ 3 * ∑ q ∈ UU m, fe m q * (g (kk m q) * (𝐞 q x).re) = ∑ k ∈ Fintype.piFinset fun x => Ico 0 ↑(NN m), ∑ l ∈ Fintype.piFinset fun x => Ico 0 ↑(NN m), g (kk m (k - l)) * (𝐞 (k - l) x).re
    have k := (add_nonneg (h.pd _ (kk m) (𝐞 · x |>.re)) (h.pd _ (kk m) (𝐞 · x |>.im))).trans_eq (.trans (by rw [← sum_add_distrib]; simp only [← sum_add_distrib]; exact sum_congr rfl fun _ _ => sum_congr rfl fun _ _ => by simp [kk, lp_sub, e_sub]; ring) this.symm)
    --> k : 0 ≤ ↑(NN m) ^ 3 * ∑ q ∈ UU m, fe m q * (g (kk m q) * (𝐞 q x).re)
    refine (div_nonneg (nonneg_of_mul_nonneg_right k (pow_pos (NN_pos m) 3)) (NN_pos m).le).trans_eq ?_
    --> ⊢ (∑ q ∈ UU m, fe m q * (g (kk m q) * (𝐞 q x).re)) / ↑(NN m) = (∑ q ∈ UU m, ↑(cN g m q / ↑(NN m)) * 𝐞 q x).re
    simp only [Complex.re_sum, Complex.re_ofReal_mul, sum_div, cN]; congr! 1; /-> x✝ : Z;  a✝ : x✝ ∈ UU m  ⊢ fe m x✝ * (g (kk m x✝) * (𝐞 x✝ x).re) / ↑(NN m) = g (kk m x✝) * fe m x✝ / ↑(NN m) * (𝐞 x✝ x).re -/ ring
lemma tp_c (m q) : (h.tp m).c q = cN g m q / NN m := rfl
lemma tp_0 (m) : NN m * (h.tp m).c 0 = g 0 := by simp [tp_c, cN, fe, kk, lp, ← Pi.zero_def, mul_div_cancel₀ _ (NN_pos m).ne']
lemma cc (x) : CC (cN g) x (g x) := fun k t => by simpa using! ((h.c.tendsto x).comp t).mul (fe_cc x k t)
omit h in
lemma dom' (nn : ∀ x, 0 ≤ g x) (dm : ∃ C, ∀ x, g x ≤ C * G al x) : Dom (cN g) :=
  Dom.mul (dm.imp fun _ k => .of_forall fun _ _ => (abs_of_nonneg (nn _)).trans_le (k _)) ⟨1, .of_forall fun _ _ => (abs_of_nonneg (fe_nn ..)).trans_le (fe_le ..)⟩
lemma dom : Dom (cN g) := dom' h.nn h.dm
lemma tl {f : Space → ℝ} (k : ∀ x, HI (fun q => ee x q * g q) (w0 * f x : ℝ)) (i : HI f (g 0 / ρσ)) : TL (fun m => (h.tp m).f) f :=
  ⟨by fun_prop, fun _ => TP.pos _, fun x => by
    --> ⊢ Tendsto (fun m => (h.tp m).f (pj (dd m) x)) atTop (𝓝 (f x))
    have := (riem (F := fun m k => 𝐞 k (pj (dd m) x) * cN g m k) (h.dom.le (by simp)) (.of_forall fun q k t => (ee_cc x q k t).mul (h.cc q k t).ofReal)).2
    --> this : Tendsto (fun m => (↑(NN m))⁻¹ • ∑' (k : Z), 𝐞 k (pj (dd m) x) * ↑(cN g m k)) atTop (𝓝 (w0⁻¹ • ∫ (x_1 : Space), ee x x_1 * ↑(g x_1)))
    rw [(k x).e, Complex.real_smul, ← Complex.ofReal_mul, inv_mul_cancel_left₀ w0_pos.ne'] at this
    --> this : Tendsto (fun m => (↑(NN m))⁻¹ • ∑' (k : Z), 𝐞 k (pj (dd m) x) * ↑(cN g m k)) atTop (𝓝 ↑(f x))
    refine tendsto_ofReal_iff.1 (this.congr fun m => ?_)
    --> m : ℕ  ⊢ (↑(NN m))⁻¹ • ∑' (k : Z), 𝐞 k (pj (dd m) x) * ↑(cN g m k) = ↑((h.tp m).f (pj (dd m) x))
    rw [tsum_eq_sum (s := UU m) (by simp +contextual [cN_z]), TP.eq, smul_sum]; congr! 1; simp [tp_c]; ring, i.i, fun m => by rw [TP.int, tp_0, i.e, mul_div_cancel₀ _ ρσ_pos.ne']⟩
end PF
def LN (m : ℕ) : ℝ := 6.448 * (2 * (m + 1) : ℕ)
lemma LN_pos (m) : 0 < LN m := by unfold LN; /-> ⊢ 0 < 6.448 * ↑(2 * (m + 1)) -/ positivity
lemma LN_lim : Tendsto LN atTop atTop := tendsto_atTop_mono (fun m => by unfold LN; push_cast; linarith [m.cast_nonneg (α := ℝ)]) tendsto_natCast_atTop_atTop
lemma LN_N (m) : (NN m : ℝ) = ρ * LN m ^ 3 / 2 := by simp [NN, LN, ρ]; /-> ⊢ 4 * (↑m + 1) ^ 3 = (6.448 ^ 3)⁻¹ * (6.448 * (2 * (↑m + 1))) ^ 3 / 2 -/ ring
lemma LN_d (m) : 2 * π / LN m = kF * dd m := by simp only [LN, kF, dd, d0]; push_cast; /-> ⊢ 2 * π / (6.448 * (2 * (↑m + 1))) = π / (6.448 * rexp (Real.log (π / 3) / 3)) * (rexp (Real.log (π / 3) / 3) / (↑m + 1)) -/ field_simp
lemma LN_k (m k) : lp (2 * π / LN m) k = kF • kk m k := by simp only [LN_d, kk, lp, mul_smul]
lemma ρ_eq : ρ = 2 * ρσ * kF ^ 3 := by
  have a := LN_N 0; have := dd_pos 0; have := LN_pos 0
  --> a : ↑(NN 0) = ρ * LN 0 ^ 3 / 2;  this✝ : 0 < dd 0;  this : 0 < LN 0
  rw [← div_eq_of_eq_mul (dd_pos 0).ne' (LN_d 0), ρσ]; rw [NN_eq, w0] at a; field_simp at a ⊢; /-> a : 4 * π * 2 = 3 * dd 0 ^ 3 * ρ * LN 0 ^ 3  ⊢ dd 0 ^ 3 * ρ * LN 0 ^ 3 * 6 = π * 2 ^ 4 -/ linarith
lemma scheffe {t} (ht : t ∈ TI) {V : ℕ → Z → ℝ} (V0 : ∀ m q, 0 ≤ V m q) {r} (hr : Tendsto r atTop (𝓝 0)) (hV : ∀ m q, |NN m * V m q - gh ((t / kF) ^ 2) (kk m q)| ≤ r m) :
    Tendsto (fun m => ∑ q ∈ UU m, (|V m q - cN (gh ((t / kF) ^ 2)) m q / NN m| - V m q)) atTop (𝓝 (-1)) := by
  have p := TI_sq ht
  --> p : 0 < (t / kF) ^ 2
  have pf : PF (gh ((t / kF) ^ 2)) := ⟨by unfold gh; fun_prop, gh_nn p, by simp [gh], ⟨_, fun x => mul_le_mul_of_nonneg_left (G_mono (by
    --> x : Space  ⊢ al ≤ 1 / (4 * (t / kF) ^ 2)
    unfold al; gcongr; exacts [(div_pos (TI_pos ht) kF_pos).le, (div_le_iff₀' kF_pos).2 ht.2]) x) (mul_pos ρσ_pos (II_pos p)).le⟩, gh_pd p⟩
  generalize (t / kF) ^ 2 = a at *
  --> a : ℝ;  hV : ∀ (m : ℕ) (q : Z), |↑(NN m) * V m q - gh a (kk m q)| ≤ r m;  p : 0 < a;  pf : PF (gh a)
  --> ⊢ Tendsto (fun m => ∑ q ∈ UU m, (|V m q - cN (gh a) m q / ↑(NN m)| - V m q)) atTop (𝓝 (-1))
  have := (riemS (F := fun m q => |NN m * V m q - cN (gh a) m q| - NN m * V m q) UU (pf.dom.le fun m q => by have := mul_nonneg (NN_pos m).le (V0 m q); rw [Real.norm_eq_abs]; /-> m : ℕ;  q : Z;  this : 0 ≤ ↑(NN m) * V m q  ⊢ ||↑(NN m) * V m q - cN (gh a) m q| - ↑(NN m) * V m q| ≤ |cN (gh a) m q| -/ grind only [abs, max_def])
    (.of_forall fun x k t =>
      have : Tendsto (fun m => NN m * V m (k m)) _ _ := ((pf.c.tendsto x).comp t).congr_dist (squeeze_zero (fun _ => dist_nonneg) (fun m => (dist_comm ..).trans_le (hV m _)) hr)
      (this.sub (pf.cc x k t)).abs.sub this) (by simp +contextual [cN_z, abs_of_nonneg (V0 ..)])).2
  --> this : Tendsto (fun m => (∑ k ∈ UU m, (|↑(NN m) * V m k - cN (gh a) m k| - ↑(NN m) * V m k)) / ↑(NN m)) atTop (𝓝 (w0⁻¹ * ∫ (x : Space), |gh a x - gh a x| - gh a x))
  convert this using 2 with m
  --> m : ℕ  ⊢ … = (∑ k ∈ UU m, (|↑(NN m) * V m k - cN (gh a) m k| - ↑(NN m) * V m k)) / ↑(NN m)
  · have N0 := NN_pos m
    --> N0 : 0 < ↑(NN m)
    rw [sum_div]; congr! 1; rw [sub_div, sub_div' N0.ne', abs_div]; /-> x✝ : Z;  a✝ : x✝ ∈ UU m  ⊢ |V m x✝ * ↑(NN m) - cN (gh a) m x✝| / |↑(NN m)| - V m x✝ = |↑(NN m) * V m x✝ - cN (gh a) m x✝| / ↑(NN m) - ↑(NN m) * V m x✝ / ↑(NN m) -/ simp [N0.ne', mul_comm]
  --> ⊢ -1 = w0⁻¹ * ∫ (x : Space), |gh a x - gh a x| - gh a x
  · simp only [sub_self, abs_zero, zero_sub, integral_neg, gh, integral_const_mul]; rw [int_G (by positivity), II_dual p]; /-> ⊢ -1 = w0⁻¹ * -w0 -/ simp [w0_pos.ne']
lemma thermo {B C : ℝ} (H : Claim B) {K : ℕ → ℝ} {h : ℕ → Z → ℝ} (S : ∀ m, TS (2 * π / LN m) (NN m + NN m) (K m) (h m)) (hC : ∀ᶠ m in atTop, ∀ q, |h m q| ≤ C * NN m) {ε : ℝ} (e0 : 0 < ε) :
    ∀ᶠ m in atTop, 4 * B ≤ 2 * (1 + ε) * (K m / NN m) + (∑ q ∈ UU m, (Vh_pf.tp m).c q * h m q) / NN m + 2 / √π * ((C + 72 * ρ) * (kF / 10 ^ 14) + 38 * ρ * II 1 * (1 / (kF * 1000) ^ 2)) + ε := by
  obtain ⟨D, cut⟩ := ex_cut
  --> D : ℝ;  cut : ∀ (L b : ℝ), 0 < b → b ≤ L → Nonempty (Cut L b D)
  have r0 := ρ_pos; have k0 := kF_pos
  --> r0 : 0 < ρ;  k0 : 0 < kF
  have C0 : 0 ≤ C := by obtain ⟨m, h⟩ := hC.exists; /-> S : (m : ℕ) → TS (2 * π / LN m) (NN m + NN m) (K m) (h✝ m);  hC : ∀ᶠ (m : ℕ) in atTop, ∀ (q : Z), |h✝ m q| ≤ C * ↑(NN m);  m : ℕ;  h : ∀ (q : Z), |h✝ m q| ≤ C * ↑(NN m) -/ exact nonneg_of_mul_nonneg_left ((abs_nonneg _).trans (h 0)) (NN_pos m)
  let b (m) := (√(LN m))⁻¹
  have bt : Tendsto b atTop (𝓝 0) := (Real.tendsto_sqrt_atTop.comp LN_lim).inv_tendsto_atTop
  have b0 (m) : 0 < b m := by have := LN_pos m; /-> this : 0 < LN m -/ positivity
  have bL (m) : LN m = 1 / b m ^ 2 := by simp [b, (LN_pos m).le]
  have c (m) := (cut (LN m) (b m) (b0 m) (by
    --> m : ℕ  ⊢ b m ≤ LN m
    have : 1 ≤ LN m := by unfold LN; push_cast; /-> ⊢ 1 ≤ 6.448 * (2 * (↑m + 1)) -/ linarith [m.cast_nonneg (α := ℝ)]
    exact (inv_le_one_of_one_le₀ (Real.one_le_sqrt.2 this)).trans this)).some
  --> c : (m : ℕ) → Cut (LN m) (b m) D
  clear_value b
  choose! e he h1 V V0 V1 V2 v hv h2 using fun m (k : ∀ q, |h m q| ≤ C * NN m) => (c m).coul (LN_pos m) (S m) _ rfl (by rw [Nat.cast_add, LN_N]; ring) k rfl
  --> e : ℕ → ℝ → ℝ
  --> he : ∀ (m : ℕ), (∀ (q : Z), |h m q| ≤ C * ↑(NN m)) → HO (Set.Ioi 0) (e m) (√π / 2 * ∫ (X : Fin (NN m + NN m) → Space), coulomb (2 * (m + 1)) X * ‖(c m).ψ (S m) X‖ ^ 2)
  --> h1 : ∀ (m : ℕ), (∀ (q : Z), |h m q| ≤ C * ↑(NN m)) → ∀ (t : ℝ), 0 < t → e m t ≤ 19 * ρ * ↑(NN m + NN m) * II (t ^ 2)
  --> V : ℕ → ℝ → Z → ℝ
  --> V0 : ∀ (m : ℕ), (∀ (q : Z), |h m q| ≤ C * ↑(NN m)) → ∀ (t : ℝ), 0 < t → ∀ (q : Z), 0 ≤ V m t q
  --> V1 : ∀ (m : ℕ), (∀ (q : Z), |h m q| ≤ C * ↑(NN m)) → ∀ (t : ℝ), 0 < t → ∀ (B : Finset Z), ∑ q ∈ B, V m t q ≤ 1
  --> V2 : ∀ (m : ℕ), (∀ (q : Z), |h m q| ≤ C * ↑(NN m)) → ∀ (t : ℝ), 0 < t → ∀ (q : Z), |LN m ^ 6 * V m t q - LN m ^ 3 * (II (t ^ 2) * G (1 / (4 * t ^ 2)) (lp (2 * π / LN m) q))| ≤ 2 * (II (t ^ 2) * (6 * b m * LN m ^ 2)) + BB (LN m) (t ^ 2)
  --> v : ℕ → ℝ → ℝ
  --> hv : ∀ (m : ℕ), (∀ (q : Z), |h m q| ≤ C * ↑(NN m)) → ∀ (t : ℝ), 0 < t → HasSum (fun q => V m t q * h m q) (v m t)
  --> h2 : ∀ (m : ℕ), (∀ (q : Z), |h m q| ≤ C * ↑(NN m)) → ∀ (t : ℝ), 0 < t → 2 * e m t ≤ v m t + ρ ^ 2 * (min (II (t ^ 2)) (6 * b m * LN m ^ 2) * (6 * b m * LN m ^ 2))
  let X (m t) := ∑ q ∈ UU m, fe m q / NN m * h m q * gh ((t / kF) ^ 2) (kk m q)
  have Xi (m) : IntegrableOn (X m) TI := integrable_finset_sum _ fun q _ => (gh_int _).const_mul _
  have A (m) (k : ∀ q, |h m q| ≤ C * NN m) (t : ℝ) (t0 : 0 < t) (W : Z → ℝ) : 2 * e m t - ∑ q ∈ UU m, W q * h m q ≤ (C * (1 + ∑ q ∈ UU m, (|V m t q - W q| - V m t q)) + 12 * ρ * min (II (t ^ 2) * b m ^ 3) 6) * NN m := by
    have s := summable_of_sum_le (V0 m k t t0) (V1 m k t t0)
    --> s : Summable (V m t)
    have a := hasSum_le (fun q => mul_le_mul_of_nonneg_left (abs_le.1 (k _)).2 (V0 m k t t0 _)) ((UU m).hasSum_iff_compl.1 (hv m k t t0)) (((UU m).hasSum_iff_compl.1 s.hasSum).mul_right (C * NN m))
    --> a : v m t - ∑ i ∈ UU m, V m t i * h m i ≤ (∑' (b : Z), V m t b - ∑ i ∈ UU m, V m t i) * (C * ↑(NN m))
    grw [s.tsum_le_of_sum_le (V1 m k t t0)] at a
    --> a : v m t - ∑ i ∈ UU m, V m t i * h m i ≤ (1 - ∑ i ∈ UU m, V m t i) * (C * ↑(NN m))
    have d := sum_le_sum (s := UU m) fun q _ => (le_abs_self _).trans (norm_mul_le_of_le (α := ℝ) (le_refl |V m t q - W q|) (k q))
    --> d : ∑ i ∈ UU m, (V m t i - W i) * h m i ≤ ∑ i ∈ UU m, |V m t i - W i| * (C * ↑(NN m))
    have p := b0 m
    --> p : 0 < b m
    have f : ρ ^ 2 * (min (II (t ^ 2)) (6 * b m * LN m ^ 2) * (6 * b m * LN m ^ 2)) = 12 * ρ * min (II (t ^ 2) * b m ^ 3) 6 * NN m := by
      conv_rhs => rw [show 6 = 6 * b m * LN m ^ 2 * b m ^ 3 by rw [bL]; field_simp, ← min_mul_of_nonneg _ _ (by positivity)]
      --> ⊢ … = 12 * ρ * (min (II (t ^ 2)) (6 * b m * LN m ^ 2) * b m ^ 3) * ↑(NN m)
      generalize min (α := ℝ) _ _ = x; rw [LN_N, bL]; field_simp; /-> x : ℝ  ⊢ x * 6 * 2 = x * 12 -/ ring
    simp only [sub_mul, sum_sub_distrib, ← sum_mul] at d ⊢; /-> d : ∑ x ∈ UU m, V m t x * h m x - ∑ x ∈ UU m, W x * h m x ≤ (∑ i ∈ UU m, |V m t i - W i|) * (C * ↑(NN m))  ⊢ 2 * e m t - ∑ q ∈ UU m, W q * h m q ≤ (C * (1 + (∑ x ∈ UU m, |V m t x - W x| - ∑ x ∈ UU m, V m t x)) + …) * ↑(NN m) -/ linarith only [h2 m k t t0, a, d, f]
  have A0 (m) (k : ∀ q, |h m q| ≤ C * NN m) (t : ℝ) (t0 : 0 < t) : 2 * e m t ≤ (C + 72 * ρ) * NN m := by
    have := A m k t t0 0
    --> this : 2 * e m t - ∑ q ∈ UU m, 0 q * h m q ≤ (C * (1 + ∑ q ∈ UU m, (|V m t q - 0 q| - V m t q)) + 12 * ρ * min (II (t ^ 2) * b m ^ 3) 6) * ↑(NN m)
    grw [min_le_right] at this; simp [abs_of_nonneg (V0 m k t t0 _)] at this; /-> this : 2 * e m t ≤ (C + 12 * ρ * 6) * ↑(NN m) -/ linarith
  have Ei (m) (k : ∀ q, |h m q| ≤ C * NN m) : IntegrableOn (e m) (Set.Ioi 0) := @HI.i _ _ (_) _ _ _ (he m k)
  have i (m k) := ((((Ei m k).mono_set fun _ => TI_pos).const_mul 2).sub' (Xi m)).div_const (NN m)
  --> i : ∀ (m : ℕ), (∀ (q : Z), |h m q| ≤ C * ↑(NN m)) → Integrable (fun x => (2 * e m x - X m x) / ↑(NN m)) (volume.restrict TI)
  obtain ⟨R, hR⟩ : ∃ R, ∀ᶠ m in atTop, ∀ t ∈ TI, -X m t ≤ R * NN m := by
    have t := (riemS UU (PF.dom' (G_nn al) ⟨1, by simp⟩) (.of_forall fun x k t => ((Continuous.tendsto (f := G al) (by fun_prop) x).comp t).mul (fe_cc x k t)) (cN_z _)).2
    --> t : Tendsto (fun m => (∑ k ∈ UU m, cN (G al) m k) / ↑(NN m)) atTop (𝓝 (w0⁻¹ * ∫ (x : Space), G al x * 1))
    obtain ⟨R, hR⟩ := t.bddAbove_range
    --> R : ℝ;  hR : R ∈ upperBounds (Set.range fun m => (∑ k ∈ UU m, cN (G al) m k) / ↑(NN m))
    refine ⟨ρσ * II ((1 / 10 ^ 14) ^ 2) * C * R, hC.mono fun m k t ht => ?_⟩
    --> m : ℕ;  k : ∀ (q : Z), |h m q| ≤ C * ↑(NN m);  t : ℝ;  ht : t ∈ TI
    --> ⊢ -X m t ≤ ρσ * II ((1 / 10 ^ 14) ^ 2) * C * R * ↑(NN m)
    have N0 := NN_pos m; have := ρσ_pos; have := II_pos (a := (1 / 10 ^ 14) ^ 2) (by positivity); have := TI_pos ht
    --> N0 : 0 < ↑(NN m);  this✝¹ : 0 < ρσ;  this✝ : 0 < II ((1 / 10 ^ 14) ^ 2);  this : 0 < t
    grw [mul_assoc _ R, ← (div_le_iff₀ N0).1 (hR ⟨m, rfl⟩), mul_sum, ← sum_neg_distrib]; refine sum_le_sum fun q _ => ?_
    --> q : Z;  x✝ : q ∈ UU m
    --> ⊢ -(fe m q / ↑(NN m) * h m q * gh ((t / kF) ^ 2) (kk m q)) ≤ ρσ * II ((1 / 10 ^ 14) ^ 2) * C * cN (G al) m q
    have := fe_nn m q; have := gh_nn (TI_sq ht) (kk m q)
    --> this✝ : 0 ≤ fe m q;  this : 0 ≤ gh ((t / kF) ^ 2) (kk m q)
    have a : gh ((t / kF) ^ 2) (kk m q) ≤ ρσ * II ((1 / 10 ^ 14) ^ 2) * G al (kk m q) := by
      have : 1 / 10 ^ 14 ≤ t / kF := (le_div_iff₀ k0).2 (by linarith [ht.1])
      refine mul_le_mul (by unfold II; gcongr) (G_mono (by unfold al; gcongr; exact (div_le_iff₀' k0).2 ht.2) _) (G_nn ..) (by positivity)
    grw [← (abs_le.1 (k q)).1]
    --> ⊢ -(fe m q / ↑(NN m) * -(C * ↑(NN m)) * gh ((t / kF) ^ 2) (kk m q)) ≤ …
    calc _ = C * fe m q * gh ((t / kF) ^ 2) (kk m q) := by field_simp
      _ ≤ _ := by grw [a, cN]; /-> ⊢ C * fe m q * (ρσ * II ((1 / 10 ^ 14) ^ 2) * G al (kk m q)) ≤ ρσ * II ((1 / 10 ^ 14) ^ 2) * C * (G al (kk m q) * fe m q) -/ linarith
  have T := tendsto_integral_filter_of_dominated_convergence (μ := volume.restrict TI) (F := fun m t => max ((2 * e m t - X m t) / NN m) 0) (f := fun _ => 0) (fun _ => max (C + 72 * ρ + R) 0)
    (hC.mono fun m k => (i m k).pos_part.1) ((hC.and hR).mono fun m k => ae_restrict_of_forall_mem measurableSet_Icc fun t ht => by
      --> m : ℕ;  k : (∀ (q : Z), |h m q| ≤ C * ↑(NN m)) ∧ ∀ t ∈ TI, -X m t ≤ R * ↑(NN m);  t : ℝ
      --> ht : t ∈ Set.Icc (kF / 10 ^ 14) (kF * 1000)
      --> ⊢ ‖max ((2 * e m t - X m t) / ↑(NN m)) 0‖ ≤ max (C + 72 * ρ + R) 0
      rw [Real.norm_of_nonneg (by simp)]; gcongr; rw [div_le_iff₀ (NN_pos m)]; linarith [A0 m k.1 t (TI_pos ht), k.2 t ht]) (integrableOn_const (by simp [TI]))
    (ae_restrict_of_forall_mem measurableSet_Icc fun t ht => by
      --> t : ℝ;  ht : t ∈ Set.Icc (kF / 10 ^ 14) (kF * 1000)
      --> ⊢ Tendsto (fun n => max ((2 * e n t - X n t) / ↑(NN n)) 0) atTop (𝓝 0)
      classical
      have t0 := TI_pos ht
      --> t0 : 0 < t
      have I0 := II_pos (pow_pos t0 2)
      --> I0 : 0 < II (t ^ 2)
      have s := scheffe ht (V := fun m q => if ∀ q, |h m q| ≤ C * NN m then V m t q else gh ((t / kF) ^ 2) (kk m q) / NN m)
        (fun m q => by split_ifs with k; /-> m : ℕ;  q : Z;  k : ∀ (q : Z), |h m q| ≤ C * ↑(NN m)  ⊢ 0 ≤ V m t q -/ exacts [V0 m k t t0 q, div_nonneg (gh_nn (TI_sq ht) _) (by simp)])
        (r := fun m => |6 * ρ * II (t ^ 2) * b m ^ 3 + ρ / 2 / t ^ 3 * (t ^ 3 * BB (LN m) (t ^ 2) / LN m ^ 3)|)
        (by simpa using (((bt.pow 3).const_mul (6 * ρ * II (t ^ 2))).add (((BB_lim t0).comp LN_lim).const_mul (ρ / 2 / t ^ 3))).abs) fun m q => by
          --> m : ℕ;  q : Z
          --> ⊢ |(↑(NN m) * if ∀ (q : Z), |h m q| ≤ C * ↑(NN m) then V m t q else gh ((t / kF) ^ 2) (kk m q) / ↑(NN m)) - gh ((t / kF) ^ 2) (kk m q)| ≤ |6 * ρ * II (t ^ 2) * b m ^ 3 + ρ / 2 / t ^ 3 * (t ^ 3 * BB (LN m) (t ^ 2) / LN m ^ 3)|
          split_ifs with k; swap; /-> k : ¬∀ (q : Z), |h m q| ≤ C * ↑(NN m)  ⊢ |↑(NN m) * (gh ((t / kF) ^ 2) (kk m q) / ↑(NN m)) - gh ((t / kF) ^ 2) (kk m q)| ≤ … -/ simp [mul_div_cancel₀ _ (NN_pos m).ne']
          --> k : ∀ (q : Z), |h m q| ≤ C * ↑(NN m)  ⊢ |↑(NN m) * V m t q - gh ((t / kF) ^ 2) (kk m q)| ≤ …
          have := LN_pos m; have := b0 m
          --> this✝ : 0 < LN m;  this : 0 < b m
          refine le_trans ?_ (le_abs_self _)
          --> ⊢ |↑(NN m) * V m t q - gh ((t / kF) ^ 2) (kk m q)| ≤ 6 * ρ * II (t ^ 2) * b m ^ 3 + ρ / 2 / t ^ 3 * (t ^ 3 * BB (LN m) (t ^ 2) / LN m ^ 3)
          convert! norm_mul_le_of_le (α := ℝ) (abs_of_pos (by positivity : 0 < ρ / 2 / LN m ^ 3)).le (V2 m k t t0 q) using 1
          --> ⊢ … = ‖ρ / 2 / LN m ^ 3 * (LN m ^ 6 * V m t q - LN m ^ 3 * (II (t ^ 2) * G (1 / (4 * t ^ 2)) (lp (2 * π / LN m) q)))‖
          · refine congrArg abs ?_; rw [LN_N, LN_k, G_smul, gh, II_sq t0, II_sq (by positivity), ρ_eq]; /-> ⊢ 2 * ρσ * kF ^ 3 * LN m ^ 3 / 2 * V m t q - ρσ * (II 1 / (t / kF) ^ 3) * G (1 / (4 * (t / kF) ^ 2)) (kk m q) = 2 * ρσ * kF ^ 3 / 2 / LN m ^ 3 * (LN m ^ 6 * V m t q - LN m ^ 3 * (II 1 / t ^ 3 * G (1 / (4 * t ^ 2) * kF ^ 2) (kk m q))) -/ field_simp
          --> ⊢ … = ρ / 2 / LN m ^ 3 * (2 * (II (t ^ 2) * (6 * b m * LN m ^ 2)) + BB (LN m) (t ^ 2))
          · generalize BB _ _ = x; rw [bL]; /-> x : ℝ  ⊢ 6 * ρ * II (t ^ 2) * b m ^ 3 + ρ / 2 / t ^ 3 * (t ^ 3 * x / (1 / b m ^ 2) ^ 3) = ρ / 2 / (1 / b m ^ 2) ^ 3 * (2 * (II (t ^ 2) * (6 * b m * (1 / b m ^ 2) ^ 2)) + x) -/ field_simp
      --> s : Tendsto (fun m => ∑ q ∈ UU m, (|(if ∀ (q : Z), |h m q| ≤ C * ↑(NN m) then V m t q else gh ((t / kF) ^ 2) (kk m q) / ↑(NN m)) - cN (gh ((t / kF) ^ 2)) m q / ↑(NN m)| - if ∀ (q : Z), |h m q| ≤ C * ↑(NN m) then V m t q else gh ((t / kF) ^ 2) (kk m q) / ↑(NN m))) atTop (𝓝 (-1))
      refine squeeze_zero' (by simp) (hC.mono fun m k => ?_) (((((s.const_add 1).const_mul C).add ((((bt.pow 3).const_mul (II (t ^ 2))).min (tendsto_const_nhds (x := 6))).const_mul (12 * ρ))).max (tendsto_const_nhds (x := 0))).trans_eq (by simp))
      --> m : ℕ;  k : ∀ (q : Z), |h m q| ≤ C * ↑(NN m)
      --> ⊢ max ((2 * e m t - X m t) / ↑(NN m)) 0 ≤ max (C * (1 + ∑ q ∈ UU m, (|(if ∀ (q : Z), |h m q| ≤ C * ↑(NN m) then V m t q else gh ((t / kF) ^ 2) (kk m q) / ↑(NN m)) - cN (gh ((t / kF) ^ 2)) m q / ↑(NN m)| - if ∀ (q : Z), |h m q| ≤ C * ↑(NN m) then V m t q else gh ((t / kF) ^ 2) (kk m q) / ↑(NN m))) + 12 * ρ * min (II (t ^ 2) * b m ^ 3) 6) 0
      simp only [if_pos k]; refine max_le_max_right _ ?_
      --> ⊢ (2 * e m t - X m t) / ↑(NN m) ≤ C * (1 + ∑ x ∈ UU m, (|V m t x - cN (gh ((t / kF) ^ 2)) m x / ↑(NN m)| - V m t x)) + …
      grw [div_le_iff₀ (NN_pos m), ← A m k t t0]; apply le_of_eq; simp only [X, cN]; congr! 2; /-> x✝ : Z;  a✝ : x✝ ∈ UU m  ⊢ fe m x✝ / ↑(NN m) * h m x✝ * gh ((t / kF) ^ 2) (kk m x✝) = gh ((t / kF) ^ 2) (kk m x✝) * fe m x✝ / ↑(NN m) * h m x✝ -/ ring)
  --> T : Tendsto (fun n => ∫ (a : ℝ) in TI, max ((2 * e n a - X n a) / ↑(NN n)) 0) atTop (𝓝 (∫ (a : ℝ) in TI, 0))
  filter_upwards [hC, (tendsto_atTop_mono (fun m => by simp; omega) tendsto_id : Tendsto (fun m : ℕ => 2 * (m + 1)) atTop atTop).eventually H,
    ((bt.const_mul (6 * (1 + 1 / ε) * D)).add (T.const_mul (2 / √π))).eventually_le_const (u := ε) (by simpa)] with m k H l
  --> m : ℕ;  k : ∀ (q : Z), |h m q| ≤ C * ↑(NN m)
  --> H : ∀ (ψ : (Fin ((2 * (m + 1)) ^ 3) → Space) → ℝ), IsState ((2 * (m + 1)) ^ 3) ((2 * (m + 1)) ^ 3 / 2) ψ → ↑(2 * (m + 1)) ^ 3 * B ≤ energy (coulomb (2 * (m + 1))) ψ
  --> l : 6 * (1 + 1 / ε) * D * b m + 2 / √π * ∫ (a : ℝ) in TI, max ((2 * e m a - X m a) / ↑(NN m)) 0 ≤ ε
  clear T hR A h2 hv V2 V1 V0
  have N0 := NN_pos m
  --> N0 : 0 < ↑(NN m)
  rw [← Nat.cast_pow, show (2 * (m + 1)) ^ 3 = NN m + NN m by unfold NN; ring] at H
  --> H : ∀ (ψ : (Fin (NN m + NN m) → Space) → ℝ), IsState (NN m + NN m) ((NN m + NN m) / 2) ψ → ↑(NN m + NN m) * B ≤ energy (coulomb (2 * (m + 1))) ψ
  have tot := (c m).total (LN_pos m) (S m) H e0
  --> tot : ↑(NN m + NN m) * B ≤ (1 + ε) * K m + ↑(NN m + NN m) * (1.5 * (1 + 1 / ε) * (D / (b m * LN m))) + ∫ (X : Fin (NN m + NN m) → Space), coulomb (2 * (m + 1)) X * ‖(c m).ψ (S m) X‖ ^ 2
  have a0 : 0 < kF / 10 ^ 14 := by positivity
  have a1 : kF / 10 ^ 14 ≤ kF * 1000 := by linarith only [k0]
  have E2 : IntegrableOn (fun t => 2 * e m t) _ _ := (Ei m k).const_mul 2
  --> E2 : IntegrableOn (fun t => 2 * e m t) (Set.Ioi 0) volume
  obtain ⟨p1, q1⟩ := ioi_split E2 a0.le
  --> p1 : IntervalIntegrable (fun t => 2 * e m t) volume 0 (kF / 10 ^ 14)
  --> q1 : ∫ (t : ℝ) in 0..kF / 10 ^ 14, 2 * e m t = (∫ (t : ℝ) in Set.Ioi 0, 2 * e m t) - ∫ (t : ℝ) in Set.Ioi (kF / 10 ^ 14), 2 * e m t
  obtain ⟨-, q2⟩ := ioi_split (E2.mono_set (Set.Ioi_subset_Ioi a0.le)) a1
  --> q2 : ∫ (t : ℝ) in kF / 10 ^ 14..kF * 1000, 2 * e m t = (∫ (t : ℝ) in Set.Ioi (kF / 10 ^ 14), 2 * e m t) - ∫ (t : ℝ) in Set.Ioi (kF * 1000), 2 * e m t
  have z1 := intervalIntegral.integral_mono_on_of_le_Ioo a0.le p1 intervalIntegrable_const fun t ht => A0 m k t ht.1
  --> z1 : ∫ (u : ℝ) in 0..kF / 10 ^ 14, 2 * e m u ≤ ∫ (u : ℝ) in 0..kF / 10 ^ 14, (C + 72 * ρ) * ↑(NN m)
  have z2 := integral_mono (i m k) (i m k).pos_part fun _ => le_max_left _ _
  --> z2 : ∫ (x : ℝ) in TI, (2 * e m x - X m x) / ↑(NN m) ≤ ∫ (x : ℝ) in TI, max ((2 * e m x - X m x) / ↑(NN m)) 0
  obtain ⟨p3, q3⟩ := cube_tail (a0.trans_le a1)
  --> p3 : IntegrableOn (fun t => 2 / t ^ 3) (Set.Ioi (kF * 1000)) volume
  --> q3 : ∫ (t : ℝ) in Set.Ioi (kF * 1000), 2 / t ^ 3 = 1 / (kF * 1000) ^ 2
  have z3 := setIntegral_mono_on (E2.mono_set (Set.Ioi_subset_Ioi (a0.le.trans a1))) (p3.const_mul (38 * ρ * II 1 * NN m)) measurableSet_Ioi fun t (ht : _ < t) => by
    --> t : ℝ;  ht : kF * 1000 < t  ⊢ 2 * e m t ≤ 38 * ρ * II 1 * ↑(NN m) * (2 / t ^ 3)
    have t0 : 0 < t := by linarith
    grw [h1 m k t t0, II_sq t0]; push_cast; apply le_of_eq; /-> ⊢ 2 * (19 * ρ * (↑(NN m) + ↑(NN m)) * (II 1 / t ^ 3)) = 38 * ρ * II 1 * ↑(NN m) * (2 / t ^ 3) -/ ring
  --> z3 : ∫ (x : ℝ) in Set.Ioi (kF * 1000), 2 * e m x ≤ ∫ (x : ℝ) in Set.Ioi (kF * 1000), 38 * ρ * II 1 * ↑(NN m) * (2 / x ^ 3)
  have z4 : ∑ q ∈ UU m, (Vh_pf.tp m).c q * h m q = 2 / √π * ∫ t in TI, X m t := by
    rw [integral_finset_sum _ fun q _ => (gh_int _).const_mul _, mul_sum]; congr! 1; rw [integral_const_mul, PF.tp_c, cN, Vh]; /-> x✝ : Z;  a✝ : x✝ ∈ UU m  ⊢ (2 / √π * ∫ (t : ℝ) in TI, gh ((t / kF) ^ 2) (kk m x✝)) * fe m x✝ / ↑(NN m) * h m x✝ = 2 / √π * (fe m x✝ / ↑(NN m) * h m x✝ * ∫ (a : ℝ) in TI, gh ((a / kF) ^ 2) (kk m x✝)) -/ ring
  have z5 : ∫ t in Set.Ioi 0, e m t = _ := @HI.e _ _ (_) _ _ _ (he m k)
  --> z5 : ∫ (t : ℝ) in Set.Ioi 0, e m t = √π / 2 * ∫ (X : Fin (NN m + NN m) → Space), coulomb (2 * (m + 1)) X * ‖(c m).ψ (S m) X‖ ^ 2
  rw [integral_const_mul (_ * _), q3] at z3
  --> z3 : ∫ (x : ℝ) in Set.Ioi (kF * 1000), 2 * e m x ≤ 38 * ρ * II 1 * ↑(NN m) * (1 / (kF * 1000) ^ 2)
  rw [intervalIntegral.integral_const, q1, integral_const_mul, z5, smul_eq_mul] at z1
  --> z1 : 2 * (√π / 2 * ∫ (X : Fin (NN m + NN m) → Space), coulomb (2 * (m + 1)) X * ‖(c m).ψ (S m) X‖ ^ 2) - ∫ (t : ℝ) in Set.Ioi (kF / 10 ^ 14), 2 * e m t ≤ (kF / 10 ^ 14 - 0) * ((C + 72 * ρ) * ↑(NN m))
  rw [intervalIntegral.integral_of_le a1, ← integral_Icc_eq_integral_Ioc, ← TI] at q2

  --> q2 : ∫ (t : ℝ) in TI, 2 * e m t ∂volume = …
  rw [integral_div, integral_sub (E2.mono_set fun _ => TI_pos) (Xi m), q2, div_le_iff₀ N0] at z2
  --> z2 : ((∫ (t : ℝ) in Set.Ioi (kF / 10 ^ 14), 2 * e m t) - ∫ (t : ℝ) in Set.Ioi (kF * 1000), 2 * e m t) - ∫ (a : ℝ) in TI, X m a ≤ (∫ (x : ℝ) in TI, …) * ↑(NN m)
  rw [show D / (b m * LN m) = D * b m by rw [bL]; field_simp, Nat.cast_add] at tot
  --> tot : (↑(NN m) + ↑(NN m)) * B ≤ (1 + ε) * K m + (↑(NN m) + ↑(NN m)) * (1.5 * (1 + 1 / ε) * (D * b m)) + …
  refine le_of_mul_le_mul_right ?_ N0
  --> ⊢ 4 * B * ↑(NN m) ≤ (… + ε) * ↑(NN m)
  rw [z4]; generalize ∫ X, coulomb _ X * _ = w at tot z1
  --> w : ℝ
  --> tot : (↑(NN m) + ↑(NN m)) * B ≤ (1 + ε) * K m + (↑(NN m) + ↑(NN m)) * (1.5 * (1 + 1 / ε) * (D * b m)) + w
  --> z1 : 2 * (√π / 2 * w) - … ≤ …
  --> ⊢ 4 * B * ↑(NN m) ≤ (2 * (1 + ε) * (K m / ↑(NN m)) + (2 / √π * ∫ (t : ℝ) in TI, X m t) / ↑(NN m) + … + ε) * ↑(NN m)
  linear_combination (norm := skip) 2 * tot + 2 / √π * (z1 + z2 + z3) + (NN m : ℝ) * l
  apply le_of_eq; field_simp; ring
end J
end

-- U10
noncomputable section
namespace J
open MeasureTheory Finset Function Filter Topology
open scoped Real ComplexConjugate
def ey (p : ℕ → ℝ) (s : ℝ) := √(6 * p 8 ^ 2 + 6 * s * p 9)
def el (p : ℕ → ℝ) (x : ℝ) := 1 / max (p 3) (p 2 - 8 * p 0 * x)
def ecr (p : ℕ → ℝ) (o s u V : ℝ) := s ^ 2 * (V * (o * √(4 * p 0)) + u * ey p s) * el p (V * s)
def eA (p : ℕ → ℝ) (o s u V L0 L1 L3 : ℝ) := (2 * p 1 * s * u) ^ 2 * s + 2 * o * p 0 * L1 + 2 * p 0 ^ 2 * (s * L0 ^ 2 + 4 * L3) + ecr p o s u V * (o * √(4 * p 0))
def eB (p : ℕ → ℝ) (o s u V w L0 L2 : ℝ) := 2 * p 1 * (p 6 + p 5 * (2 * s)) * (L2 + 2 * (1 - p 0) * s * L0) + ecr p o s u V * ey p s + p 10 * s * w
def eW (p : ℕ → ℝ) (x : ℝ) := max 0 (8 * p 0 * x + p 3 - p 2) * p 4
def eD (p : ℕ → ℝ) (s s' u V x : ℝ) := V * (4 * p 1 * s ^ 2 * u + 2 * (1 - s')) + u * (u * s * p 1 ^ 2 * (4 * (0.999 * vv) * x))
def xg (s r : ℝ) := max 0 (0.39 * s ^ 2 - 0.0729 * r ^ 2)
def eE (p : ℕ → ℝ) (s u V n r L0 L1 L2 L3 : ℝ) := V * eA p |1 - 2 * p 1 * (s * u)| s u V L0 L1 L3 + u * eB p |1 - 2 * p 1 * (s * u)| s u V (u * r ^ 2) L0 L2 + eW p (V * s) + n * r ^ 2 * p 10 - eD p s s u V (xg s r)
structure POK (p : ℕ → ℝ) : Prop where
  pos : ∀ i, 0 < p i
  c1 : p 0 ≤ 1
  cs : p 1 ^ 2 = 2 * p 0 - p 0 ^ 2
  l : p 3 ≤ p 2
  sup : p 4 ≤ 100
  k : p 10 = 2 * (1 + 1 / 10 ^ 7) * kF ^ 2
lemma ph_mono (j) {u v a b t d u' v' a' b' t' d' : ℝ} (h1 : 0 ≤ u ∧ u ≤ u') (h2 : 0 ≤ v ∧ v ≤ v') (h3 : 0 ≤ a ∧ a ≤ a') (h4 : 0 ≤ b ∧ b ≤ b') (h5 : 0 ≤ t ∧ t ≤ t') (h6 : 0 ≤ d ∧ d ≤ d') :
    0 ≤ ph j u v a b t d ∧ ph j u v a b t d ≤ ph j u' v' a' b' t' d' := by
  have M {a b c d : ℝ} (h : 0 ≤ a ∧ a ≤ b) (k : 0 ≤ c ∧ c ≤ d) : 0 ≤ a * c ∧ a * c ≤ b * d := ⟨mul_nonneg h.1 k.1, mul_le_mul h.2 k.2 k.1 (h.1.trans h.2)⟩
  have k := M h2 h5
  --> k : 0 ≤ v * t ∧ v * t ≤ v' * t'
  unfold ph; split_ifs; /-> h✝ : j = 0  ⊢ 0 ≤ v * t ∧ v * t ≤ v' * t' -/ exacts [k, M k h5, M k ⟨by linarith, by linarith⟩, M (M k k) (M (M h1 h3) h4)]
def pf (j : ℕ) (u v a b c : ℝ) := ph j u v a b (t3 a b c a b c) (max 0 (a + b - c))
lemma pf_le (j) {u v a b c w : ℝ} (h1 : 0 ≤ u ∧ u ≤ w) (h2 : 0 ≤ v ∧ v ≤ w) {n} (h3 : 0 ≤ a ∧ a ≤ n) (h4 : 0 ≤ b ∧ b ≤ n) (h5 : 0 ≤ c) : 0 ≤ pf j u v a b c ∧ pf j u v a b c ≤ ph j w w n n n (n + n) :=
  ph_mono j h1 h2 h3 h4 ⟨le_max_left .., max_le (by linarith) (by simp [h3])⟩ ⟨le_max_left .., max_le (by linarith) (by linarith)⟩
lemma el_c {p} (P : POK p) : Continuous (el p) := by have := P.pos 3; unfold el; /-> this : 0 < p 3  ⊢ Continuous fun x => 1 / max (p 3) (p 2 - 8 * p 0 * x) -/ fun_prop (disch := intros; /-> x✝ : ℝ  ⊢ max (p 3) (p 2 - 8 * p 0 * x✝) ≠ 0 -/ positivity)
lemma Dat.perq (S : Dat) {p} (P : POK p) (e0 : S.c = p 0) (e1 : S.σ = p 1) (N0 : (0 : ℝ) < S.N) {δ} (hV : ∀ k, 0.999 * vv / S.N * (0.54 - 0.0729 * ‖lp δ k‖ ^ 2) ≤ S.V.c k)
    (hP : ∀ k ∈ S.P, ‖lp δ k‖ ^ 2 ≤ 1.02) (h1 : ∑ k ∈ S.U, max 0 (S.V.c k - p 5 / S.N) ≤ p 6) (h2 : ∑ k ∈ S.U, max 0 (S.V.c k - p 7 / S.N) ≤ p 8)
    (h3 : ∑ k ∈ S.U, min (S.V.c k) (p 7 / S.N) ^ 2 ≤ p 9 / S.N) {q} (hq : q ≠ 0) (hW : S.Wq q ≤ p 4) {s u V} (hs : S.s q = s * S.N) (hu : S.u.c q = u / S.N) (hv : S.V.c q = V / S.N) (n) :
    S.V.c q * (S.Sq q + S.s q - 2 * S.N) + (S.u.c q ^ 2 * S.s q * S.Zq q - S.Xq q) ≤
      eE p s u V n ‖lp δ q‖ (S.Lam 0 q) (S.Lam 1 q / S.N) (S.Lam 2 q / S.N) (S.Lam 3 q / S.N) - p 10 * (n * ‖lp δ q‖ ^ 2 + u ^ 2 * ‖lp δ q‖ ^ 2 * s) + p 2 * S.Wq q := by
  obtain ⟨B, h⟩ := S.ex_big q
  --> B : Finset Z;  h : S.Big B q
  have v0 := S.V.nn q; have := vv_pos
  --> v0 : 0 ≤ S.V.c q;  this : 0 < vv
  grw [h.Sq hq (o := 1 - 2 * p 1 * (s * u)) (by rw [hs, hu, e1]; field_simp), h.Xq hq (Sea.young h.z h.iq S.V.nn S.V.sp (div_pos (P.pos _) N0).le h1).1
    ((Sea.young h.z h.iq S.V.nn S.V.sp (div_pos (P.pos _) N0).le h2).2 _ h3) (Sea.jensen h.z h.iq S.V.nn (by positivity) hV hP)]
  have a : √(6 * p 8 ^ 2 + 6 * S.s q * (p 9 / S.N)) = ey p s := by rw [ey, hs]; /-> ⊢ √(6 * p 8 ^ 2 + 6 * (s * ↑S.N) * (p 9 / ↑S.N)) = √(6 * p 8 ^ 2 + 6 * s * p 9) -/ field_simp
  have b : max 0 (0.39 * S.s q ^ 2 - 0.0729 * S.N ^ 2 * ‖lp δ q‖ ^ 2) = S.N ^ 2 * xg s ‖lp δ q‖ := by rw [xg, mul_max_of_nonneg _ _ (by positivity), hs]; /-> ⊢ max 0 (0.39 * (s * ↑S.N) ^ 2 - 729e-4 * ↑S.N ^ 2 * ‖lp δ q‖ ^ 2) = max (↑S.N ^ 2 * 0) (↑S.N ^ 2 * (0.39 * s ^ 2 - 729e-4 * ‖lp δ q‖ ^ 2)) -/ ring_nf
  have c (f : ℝ) : 2 * f * √(S.Wq q) + (8 * p 0 * (V * s) - p 2) * S.Wq q ≤ f ^ 2 * el p (V * s) + eW p (V * s) := by
    have l0 : 0 < max (p 3) (p 2 - 8 * p 0 * (V * s)) := lt_max_of_lt_left (P.pos _)
    have this (x : ℝ) : max 0 (x + p 3 - p 2) = max (p 3) (p 2 - x) + x - p 2 := by grind only [max_def]
    grw [eW, ← hW, this, el]
    --> ⊢ … ≤ f ^ 2 * (1 / max (p 3) (p 2 - 8 * p 0 * (V * s))) + (max (p 3) (p 2 - 8 * p 0 * (V * s)) + 8 * p 0 * (V * s) - p 2) * S.Wq q
    generalize max (p 3) _ = l at l0
    --> l : ℝ;  l0 : 0 < l  ⊢ … ≤ f ^ 2 * (1 / l) + (l + 8 * p 0 * (V * s) - p 2) * S.Wq q
    have := Real.sq_sqrt (S.Wq_nn q)
    --> this : √(S.Wq q) ^ 2 = S.Wq q
    field_simp; /-> ⊢ (2 * f * √(S.Wq q) + (8 * p 0 * V * s - p 2) * S.Wq q) * l ≤ f ^ 2 + S.Wq q * l * (l + 8 * p 0 * V * s - p 2) -/ linear_combination sq_nonneg (f - l * √(S.Wq q)) + l ^ 2 * this
  rw [a, b, hs, hu, hv, e0, e1]; unfold eE eA eB eD ecr
  generalize |1 - 2 * p 1 * (s * u)| = o
  --> o : ℝ  ⊢ (long)
  linear_combination (norm := skip) c (s * (V * (o * √(4 * p 0)) + u * ey p s))
  generalize √(4 * p 0) = x, el p _ = y, eW p _ = z
  --> x y z : ℝ  ⊢ (long)
  apply le_of_eq; field_simp; ring
lemma Vh_ge' (m k) (h : dd m ≤ 0.0001) : 0.999 * vv * (0.54 - 0.0729 * ‖kk m k‖ ^ 2) ≤ cN Vh m k := by
  have v := vv_pos; have w := w0_pos; have d := dd_pos m
  --> v : 0 < vv;  w : 0 < w0;  d : 0 < dd m
  rcases le_total (0.54 - 0.0729 * ‖kk m k‖ ^ 2) 0 with l | l
  --> l : 0.54 - 729e-4 * ‖kk m k‖ ^ 2 ≤ 0
  · exact (mul_nonpos_of_nonneg_of_nonpos (by positivity) l).trans (Vh_pf.cN_nn ..)
  --> l : 0 ≤ 0.54 - 729e-4 * ‖kk m k‖ ^ 2
  have a : ‖kk m k‖ ≤ 3 := by nlinarith
  have b : ∏ _ : Fin 3, (0.99999 : ℝ) ≤ fe m k := prod_le_prod (by norm_num) fun i _ => le_max_of_le_right (by
    --> i : Fin 3;  x✝ : i ∈ univ  ⊢ 0.99999 ≤ 1 - |↑(k i) / ↑(NN m)|
    have : |(k i : ℝ) / NN m| = ‖kk m k i‖ * dd m ^ 2 / w0 := by simp [abs_div, abs_of_pos d]; rw [NN_eq]; /-> ⊢ |↑(k i)| / (w0 / dd m ^ 3) = dd m * |↑(k i)| * dd m ^ 2 / w0 -/ field_simp
    grw [this, PiLp.norm_apply_le, a, h, w0, ← Real.pi_gt_three]; /-> ⊢ 0.99999 ≤ 1 - 3 * 1e-4 ^ 2 / (4 * 3 / 3) -/ norm_num)
  --> b : ∏ x, 0.99999 ≤ fe m k
  grw [cN, ← Vh_ge, ← b]
  --> ⊢ 0.999 * vv * (0.54 - 729e-4 * ‖kk m k‖ ^ 2) ≤ 0.9999 * vv * (0.54 - 729e-4 * ‖kk m k‖ ^ 2) * ∏ x, 0.99999
  simp only [Fin.prod_const]; /-> ⊢ 0.999 * vv * (0.54 - 729e-4 * ‖kk m k‖ ^ 2) ≤ 0.9999 * vv * (0.54 - 729e-4 * ‖kk m k‖ ^ 2) * 0.99999 ^ 3 -/ linarith [mul_nonneg v.le l]
def Lm (u : Space → ℝ) (j : ℕ) (q x : Space) := u x * pf j (u x) (u (q - x)) (S0 ‖x‖) (S0 ‖q - x‖) (S0 ‖q‖)
def Λ (u : Space → ℝ) (j : ℕ) (q : Space) := w0⁻¹ * ∫ x, Lm u j q x
def LmN (u : Space → ℝ) (j m : ℕ) (q : Z) := (∑ k ∈ UU m, cN u m k * pf j (cN u m k) (cN u m (q - k)) (sN m k) (sN m (q - k)) (sN m q)) / NN m
def Ef (p : ℕ → ℝ) (u : Space → ℝ) (q : Space) := eE p (S0 ‖q‖) (u q) (Vh q) (Bl 1 q) ‖q‖ (Λ u 0 q) (Λ u 1 q) (Λ u 2 q) (Λ u 3 q)
def EfN (p : ℕ → ℝ) (u : Space → ℝ) (m : ℕ) (q : Z) := eE p (sN m q) (cN u m q) (cN Vh m q) ((sea m).n q) ‖kk m q‖ (LmN u 0 m q) (LmN u 1 m q) (LmN u 2 m q) (LmN u 3 m q)
def κ2 (u : Space → ℝ) (d : Space) := w0⁻¹ * ∫ q, u q * (u q * S0 ‖q‖) * ‖1 - conj (ee d q)‖ ^ 2
def Hn (f : Space → ℝ) (n : ℕ) (d e : Space) := ρσ * ∫ x, (f x - f (x - d) - (f (x - e) - f (x - (e + d)))) ^ n
def jn (f : Space → ℝ) (n : ℕ) (d : Space) := ρσ * ∫ e, pp e * Hn f n d e
def m6 (u f : Space → ℝ) := ρσ * ∫ d, pp d * (jn f 6 d / 2 + 7.5 * (jn f 4 d * κ2 u d) + 15 * κ2 u d ^ 3)
variable {p : ℕ → ℝ} (P : POK p) {u f : Space → ℝ} (U : PF u)
abbrev dat (m : ℕ) : Dat := ⟨sea m, UU m, by simp [UU], U.tp m, Vh_pf.tp m, p 0, p 1, (P.pos 0).le, P.c1, (P.pos 1).le, P.cs⟩
lemma sN_01 (m q) : 0 ≤ sN m q ∧ sN m q ≤ 1 := ⟨div_nonneg (Sea.s_nn ..) (by simp), (div_le_one (NN_pos m)).2 ((sea m).s_le q)⟩
include U
lemma Lm_cc (j q) (k : ℕ → Z) (t : Tendsto (fun m => kk m (k m)) atTop (𝓝 q)) : Integrable (Lm u j q) ∧ Tendsto (fun m => LmN u j m (k m)) atTop (𝓝 (Λ u j q)) := by
  refine riemS UU (U.dom.mul ?_) (.of_forall fun x l s => ?_) (by simp +contextual [cN_z])
  --> ⊢ Bd fun m k_1 => pf j (cN u m k_1) (cN u m (k m - k_1)) (sN m k_1) (sN m (k m - k_1)) (sN m (k m))
  · have a := U.dom.bd.cp fun m l => k m - l
    --> a : Bd fun m k_1 => cN u m (k m - k_1)
    have b := s_bd.cp fun m l => k m - l
    --> b : Bd fun m k_1 => sN m (k m - k_1)
    have c := s_bd.cp fun m (l : Z) => k m
    --> c : Bd fun m k_1 => sN m (k m)
    have d := U.dom.bd
    --> d : Bd (cN u)
    unfold pf ph t3; split_ifs <;> bdd [a, b, c, d, s_bd]
  --> x : Space;  l : ℕ → Z;  s : Tendsto (fun m => kk m (l m)) atTop (𝓝 x)
  --> ⊢ Tendsto (fun m => (fun m k_1 => cN u m k_1 * pf j (cN u m k_1) (cN u m (k m - k_1)) (sN m k_1) (sN m (k m - k_1)) (sN m (k m))) m (l m)) atTop (𝓝 (Lm u j q x))
  have r := t.sub s
  --> r : Tendsto (fun x => kk x (k x) - kk x (l x)) atTop (𝓝 (q - x))
  simp only [← lp_sub] at r
  --> r : Tendsto (fun x => lp (dd x) (k x - l x)) atTop (𝓝 (q - x))
  have c : Continuous fun x : ℝ × ℝ × ℝ × ℝ × ℝ => x.1 * pf j x.1 x.2.1 x.2.2.1 x.2.2.2.1 x.2.2.2.2 := by unfold pf ph t3; split_ifs <;> fun_prop
  exact ((c.tendsto _).comp ((U.cc _ _ s).prodMk_nhds ((U.cc _ _ r).prodMk_nhds ((s_cc _ _ s).prodMk_nhds ((s_cc _ _ r).prodMk_nhds (s_cc _ _ t))))) :)
lemma Lm_int (j q) : Integrable (Lm u j q) := (Lm_cc U j q _ (tendsto_iff_norm_sub_tendsto_zero.2 (squeeze_zero (fun _ => norm_nonneg _) (fun m => cl_near (dd_pos m) q) dd_lim))).1
lemma PF.fn (φ : ℝ → ℝ) (c : Continuous φ) (h : ∀ x, 0 ≤ x → |φ x| ≤ x) : Integrable (fun q => φ (u q)) ∧ Tendsto (fun m => (∑ k ∈ UU m, φ (cN u m k)) / NN m) atTop (𝓝 (w0⁻¹ * ∫ q, φ (u q))) :=
  riemS UU (U.dom.le fun m k => (h _ (U.cN_nn ..)).trans (le_abs_self _)) (.of_forall fun x k t => (c.tendsto _).comp (U.cc x k t)) fun m k e => by simpa [cN_z u m k e] using h 0
lemma LmN_le (u1 : ∀ q, u q ≤ 20) {m} (h : (∑ k ∈ UU m, cN u m k) / NN m ≤ 1) (j q) : 0 ≤ LmN u j m q ∧ LmN u j m q ≤ 8000 := by
  have a (k) : 0 ≤ cN u m k ∧ cN u m k ≤ 20 := ⟨U.cN_nn .., (mul_le_of_le_one_right (U.nn _) (fe_le ..)).trans (u1 _)⟩
  have b (k) := pf_le j (a k) (a (q - k)) (sN_01 m k) (sN_01 m (q - k)) (sN_01 m q).1
  --> b : ∀ (k : Z), 0 ≤ pf j (cN u m k) (cN u m (q - k)) (sN m k) (sN m (q - k)) (sN m q) ∧ pf j (cN u m k) (cN u m (q - k)) (sN m k) (sN m (q - k)) (sN m q) ≤ ph j 20 20 1 1 1 (1 + 1)
  refine ⟨div_nonneg (sum_nonneg fun k _ => mul_nonneg (a k).1 (b k).1) (by simp), ?_⟩
  --> ⊢ LmN u j m q ≤ 8000
  grw [LmN, sum_le_sum fun k _ => mul_le_mul_of_nonneg_left ((b k).2.trans (c := 8000) (by unfold ph; split_ifs <;> norm_num)) (a k).1, ← sum_mul, mul_div_right_comm, h, one_mul]
include P
lemma Ef_lim (u1 : ∀ q, u q ≤ 20) (h1 : w0⁻¹ * ∫ q, u q < 1) {C} (u2 : ∀ q, u q * ‖q‖ ^ 2 ≤ C) :
    Integrable (Ef p u) ∧ Tendsto (fun m => (NN m : ℝ)⁻¹ • ∑' q, EfN p u m q) atTop (𝓝 (w0⁻¹ • ∫ q, Ef p u q)) := by
  have ec := el_c P
  --> ec : Continuous (el p)
  refine riem ?_ ((ae_sph 1).mono fun x h k t => ?_)
  --> ⊢ Dom (EfN p u)
  · have a := U.dom.bd
    --> a : Bd (cN u)
    have b := Vh_pf.dom.bd
    --> b : Bd (cN Vh)
    have c (j) : Bd (LmN u j) := ⟨8000, ((U.fn id (by fun_prop) (by simp +contextual [abs_of_nonneg])).2.eventually_le_const h1).mono fun m h q =>
      have := LmN_le U u1 h j q; (abs_of_nonneg this.1).trans_le this.2⟩
    have d := b.op s_bd fun x y => el p (x * y)
    --> d : Bd fun m k => el p (cN Vh m k * sN m k)
    have e := b.op s_bd (fun x y => ey p y) (by unfold ey; /-> ⊢ Continuous (uncurry fun x y => √(6 * p 8 ^ 2 + 6 * y * p 9)) -/ fun_prop)
    --> e : Bd fun m k => ey p (sN m k)
    have f : Bd fun m k => cN u m k * ‖kk m k‖ ^ 2 := ⟨C, .of_forall fun m k => by
      --> m : ℕ;  k : Z  ⊢ ‖(fun m k => cN u m k * ‖kk m k‖ ^ 2) m k‖ ≤ C
      have := U.nn (kk m k); have := U.cN_nn m k
      --> this✝ : 0 ≤ u (kk m k);  this : 0 ≤ cN u m k
      grw [Real.norm_of_nonneg (by positivity)]; unfold cN; dsimp only; /-> ⊢ u (kk m k) * fe m k * ‖kk m k‖ ^ 2 ≤ C -/ grw [fe_le, mul_one, u2]⟩
    have g : Bd fun m k => xg (sN m k) ‖kk m k‖ := ⟨1, .of_forall fun m k => (abs_of_nonneg (le_max_left ..)).trans_le (max_le (by simp) (by
      --> m : ℕ;  k : Z  ⊢ 0.39 * sN m k ^ 2 - 729e-4 * ‖kk m k‖ ^ 2 ≤ 1
      obtain ⟨x, y⟩ := sN_01 m k; grw [y]; /-> x : 0 ≤ sN m k;  y : sN m k ≤ 1  ⊢ 0.39 * 1 ^ 2 - 729e-4 * ‖kk m k‖ ^ 2 ≤ 1 -/ linarith [sq_nonneg ‖kk m k‖]))⟩
    refine ((((Vh_pf.dom.mul ?_).add (U.dom.mul ?_)).add (.mul (((Vh_pf.dom.mul s_bd).mul (.c (8 * p 0))).le fun m k => by
      --> m : ℕ;  k : Z
      --> ⊢ ‖max 0 (8 * p 0 * (cN Vh m k * sN m k) + p 3 - p 2)‖ ≤ |cN Vh m k * sN m k * (8 * p 0)|
      have := P.l; rw [Real.norm_eq_abs, mul_comm (8 * _)]; grind only [abs, max_def]) ?_)).add ((n_dom 2).mul ?_)).sub ((Vh_pf.dom.mul ?_).add (U.dom.mul ?_))
    --> ⊢ Bd fun m k => eA p |1 - 2 * p 1 * (sN m k * cN u m k)| (sN m k) (cN u m k) (cN Vh m k) (LmN u 0 m k) (LmN u 1 m k) (LmN u 3 m k)
    all_goals (try dsimp only [eA, eB, ecr]); bdd [a, b, c _, d, e, f, g, s_bd]
  --> x : Space;  h : ‖x‖ ≠ 1;  k : ℕ → Z;  t : Tendsto (fun m => kk m (k m)) atTop (𝓝 x)
  --> ⊢ Tendsto (fun m => EfN p u m (k m)) atTop (𝓝 (Ef p u x))
  have c : Continuous fun x : (ℝ × ℝ × ℝ) × (ℝ × ℝ) × (ℕ → ℝ) => eE p x.1.1 x.1.2.1 x.1.2.2 x.2.1.1 x.2.1.2 (x.2.2 0) (x.2.2 1) (x.2.2 2) (x.2.2 3) := by
    unfold eE eA eB eW eD ecr ey xg; fun_prop
  exact ((c.tendsto _).comp (((s_cc _ _ t).prodMk_nhds ((U.cc _ _ t).prodMk_nhds (Vh_pf.cc _ _ t))).prodMk_nhds (((n_cc h k t).prodMk_nhds t.norm).prodMk_nhds (tendsto_pi_nhds.2 fun j => (Lm_cc U j x k t).2))) :)
variable (F : TL (fun m => (U.tp m).f) f) (b : Bd fun m => (U.tp m).f)
include F b
omit F b P U in
lemma Bd.D4 {g : ℕ → T → ℝ} (b : Bd g) (n : ℕ) : Bd fun m (i : (T × T) × T) => (g m i.2 - g m (i.2 - i.1.1) - (g m (i.2 - i.1.2) - g m (i.2 - (i.1.2 + i.1.1)))) ^ n :=
  have c (s : (T × T) × T → T) := b.cp fun _ => s
  (((c (·.2)).sub (c fun i => i.2 - i.1.1)).sub ((c fun i => i.2 - i.1.2).sub (c fun i => i.2 - (i.1.2 + i.1.1)))).pow
lemma Jn_bc (n) : BC (fun m => (dat P U m).Jn (n + 1)) (jn f (n + 1)) := by
  have b4 := Bd.D4 b n
  --> b4 : Bd fun m i => ((U.tp m).f i.2 - (U.tp m).f (i.2 - i.1.1) - ((U.tp m).f (i.2 - i.1.2) - (U.tp m).f (i.2 - (i.1.2 + i.1.1)))) ^ n
  let D (m) (d e x : T) := (U.tp m).f x - (U.tp m).f (x - d) - ((U.tp m).f (x - e) - (U.tp m).f (x - (e + d)))
  let I (m) (d e s : T) := NN m * ∫ x, (U.tp m).f (x - s) * D m d e x ^ n
  let H (m d e) := I m d e 0 - I m d e d - (I m d e e - I m d e (e + d))
  have E (m) : (dat P U m).Jn (n + 1) = fun d => NN m * ∫ e, PN m e * H m d e := by
    ext d; rw [Dat.Jn, ← integral_const_mul]; congr! 2 with e
    --> d x✝ : T
    --> ⊢ ‖(dat P U m).Pk x✝‖ ^ 2 * ∫ (y : T), ((dat P U m).gd d y - (dat P U m).gd d (y - x✝)) ^ (n + 1) = ↑(NN m) * (PN m x✝ * H m d x✝)
    have := NN_pos m
    --> this : 0 < ↑(NN m)
    simp only [H, I, ← mul_sub, D]; il [Dat.gd, pow_succ' _ n, sub_mul, sub_sub (α := T), sub_zero]
    simp [PN, mul_pow]; field_simp
  have bI (s : T × T → T) : Bd fun m (i : T × T) => I m i.1 i.2 (s i) := by
    have := F.bd b4 s
    --> this : Bd fun m i => ↑(NN m) * ∫ (x : T), (U.tp m).f (x - s i) * ((U.tp m).f (i, x).2 - (U.tp m).f ((i, x).2 - (i, x).1.1) - ((U.tp m).f ((i, x).2 - (i, x).1.2) - (U.tp m).f ((i, x).2 - ((i, x).1.2 + (i, x).1.1)))) ^ n
    simpa only [I, D] using this
  have bH : Bd fun m (i : T × T) => H m i.1 i.2 := ((bI fun _ => 0).sub (bI (·.1))).sub ((bI (·.2)).sub (bI fun i => i.2 + i.1))
  simp only [E]
  --> ⊢ BC (fun m d => ↑(NN m) * ∫ (e : T), PN m e * H m d e) (jn f (n + 1))
  refine ⟨by unfold PN; fun_prop, by simpa only [sub_zero] using P_tl.bd bH fun _ => 0, fun d => (P_tl.lim ⟨by fun_prop, bH.cp fun m e => (pj (dd m) d, e), fun e => ?_⟩).2⟩
  --> d e : Space
  --> ⊢ Tendsto (fun m => H m (pj (dd m) d, pj (dd m) e).1 (pj (dd m) d, pj (dd m) e).2) atTop (𝓝 (Hn f (n + 1) d e))
  have L (s) := (F.sh s).lim (H := fun m x => D m (pj (dd m) d) (pj (dd m) e) x ^ n) (h := fun x => (f x - f (x - d) - (f (x - e) - f (x - (e + d)))) ^ n)
    ⟨by fun_prop, (b4.cp fun m x => ((pj (dd m) d, pj (dd m) e), x) :), fun x => by simp only [D, ← pj_add, ← pj_sub]; /-> s x : Space  ⊢ Tendsto (fun m => ((U.tp m).f (pj (dd m) x) - (U.tp m).f (pj (dd m) (x - d)) - ((U.tp m).f (pj (dd m) (x - e)) - (U.tp m).f (pj (dd m) (x - (e + d))))) ^ n) atTop (𝓝 ((f x - f (x - d) - (f (x - e) - f (x - (e + d)))) ^ n)) -/ exact (((F.t _).sub (F.t _)).sub ((F.t _).sub (F.t _))).pow n⟩
  --> L : ∀ (s : Space), Integrable (fun x => f (x - s) * (f x - f (x - d) - (f (x - e) - f (x - (e + d)))) ^ n) volume ∧ Tendsto (fun m => ↑(NN m) * ∫ (x : T), (U.tp m).f (x - pj (dd m) s) * D m (pj (dd m) d) (pj (dd m) e) x ^ n) atTop (𝓝 (ρσ * ∫ (x : Space), f (x - s) * (f x - f (x - d) - (f (x - e) - f (x - (e + d)))) ^ n))
  convert ((L 0).2.sub (L d).2).sub ((L e).2.sub (L (e + d)).2) using 2
  · rw [pj_zero, pj_add]
  --> ⊢ Hn f (n + 1) d e = ((ρσ * ∫ (x : Space), f (x - 0) * (f x - f (x - d) - (f (x - e) - f (x - (e + d)))) ^ n) - ρσ * ∫ (x : Space), f (x - d) * (f x - f (x - d) - (f (x - e) - f (x - (e + d)))) ^ n) - ((ρσ * ∫ (x : Space), f (x - e) * (f x - f (x - d) - (f (x - e) - f (x - (e + d)))) ^ n) - ρσ * ∫ (x : Space), f (x - (e + d)) * (f x - f (x - d) - (f (x - e) - f (x - (e + d)))) ^ n)
  have M (s) := HI.of (L s).1
  --> M : ∀ (s : Space), HI (fun x => f (x - s) * (f x - f (x - d) - (f (x - e) - f (x - (e + d)))) ^ n) (∫ (x : Space), f (x - s) * (f x - f (x - d) - (f (x - e) - f (x - (e + d)))) ^ n)
  simp only [← mul_sub, ← (((M 0).sub (M d)).sub ((M e).sub (M (e + d)))).e]
  --> ⊢ Hn f (n + 1) d e = ρσ * ∫ (x : Space), … - … - (… - …)
  simp only [Hn, pow_succ', sub_mul, sub_zero]
lemma M6_lim {M} (h : m6 u f < M) : ∀ᶠ m in atTop, (dat P U m).M6 ≤ NN m * M := by
  have n4 (k d) : ‖‖1 - conj (𝐞 k d)‖ ^ 2‖ ≤ 4 := by rw [norm_pow, norm_norm]; grw [norm_sub_le]; /-> ⊢ (‖1‖ + ‖(starRingEnd ℂ) (𝐞 k d)‖) ^ 2 ≤ 4 -/ norm_num
  have E (m d) : (dat P U m).Mo 2 d = (∑ k ∈ UU m, cN u m k * (cN u m k * sN m k) * ‖1 - conj (𝐞 k d)‖ ^ 2) / NN m := by
    rw [Dat.Mo2, sum_div]; congr! 1; simp only [PF.tp_c, sN]; /-> x✝ : Z;  a✝ : x✝ ∈ UU m  ⊢ (cN u m x✝ / ↑(NN m)) ^ 2 * (sea m).s x✝ * ‖1 - (starRingEnd ℂ) (𝐞 x✝ d)‖ ^ 2 = cN u m x✝ * (cN u m x✝ * ((sea m).s x✝ / ↑(NN m))) * ‖1 - (starRingEnd ℂ) (𝐞 x✝ d)‖ ^ 2 / ↑(NN m) -/ ring
  have D := U.dom.mul (U.dom.bd.mul s_bd)
  --> D : Dom fun m k => cN u m k * (cN u m k * sN m k)
  have K : BC (fun m => (dat P U m).Mo 2) (κ2 u) := by
    refine ⟨by fun_prop, ?_, fun d => ?_⟩
    --> ⊢ Bd fun m => (dat P U m).Mo 2
    · obtain ⟨R, hR⟩ := (riemS UU (D.mul (.c 4)) (.of_forall fun x k t => ((U.cc x k t).mul ((U.cc x k t).mul (s_cc x k t))).mul_const 4) (by simp +contextual [cN_z])).2.bddAbove_range
      --> R : ℝ
      --> hR : R ∈ upperBounds (Set.range fun m => (∑ k ∈ UU m, cN u m k * (cN u m k * sN m k) * 4) / ↑(NN m))
      refine ⟨R, .of_forall fun m d => le_trans ?_ (hR ⟨m, rfl⟩)⟩
      --> m : ℕ;  d : T
      --> ⊢ ‖(fun m => (dat P U m).Mo 2) m d‖ ≤ (fun m => (∑ k ∈ UU m, cN u m k * (cN u m k * sN m k) * 4) / ↑(NN m)) m
      dsimp only; grw [E, norm_div, Real.norm_natCast, norm_sum_le]; gcongr with k
      --> k : Z;  a✝ : k ∈ UU m
      --> ⊢ ‖cN u m k * (cN u m k * sN m k) * ‖1 - (starRingEnd ℂ) (𝐞 k d)‖ ^ 2‖ ≤ cN u m k * (cN u m k * sN m k) * 4
      exact norm_mul_le_of_le (abs_of_nonneg (mul_nonneg (U.cN_nn ..) (mul_nonneg (U.cN_nn ..) (sN_01 ..).1))).le (n4 ..)
    --> d : Space  ⊢ Tendsto (fun m => (dat P U m).Mo 2 (pj (dd m) d)) atTop (𝓝 (κ2 u d))
    simp only [E]
    --> ⊢ Tendsto (fun m => (∑ k ∈ UU m, cN u m k * (cN u m k * sN m k) * ‖1 - (starRingEnd ℂ) (𝐞 k (pj (dd m) d))‖ ^ 2) / ↑(NN m)) atTop (𝓝 (κ2 u d))
    exact (riemS UU (D.mul ⟨4, .of_forall fun m k => n4 k (pj (dd m) d)⟩) (.of_forall fun x k t => ((U.cc x k t).mul ((U.cc x k t).mul (s_cc x k t))).mul (((ee_cc d x k t).star.const_sub 1).norm.pow 2)) (by simp +contextual [cN_z])).2
  have A := Jn_bc P U F b 5
  --> A : BC (fun m => (dat P U m).Jn (5 + 1)) (jn f (5 + 1))
  have B := Jn_bc P U F b 3
  --> B : BC (fun m => (dat P U m).Jn (3 + 1)) (jn f (3 + 1))
  have := P_tl.lim (H := fun m d => (dat P U m).Jn 6 d / 2 + 7.5 * ((dat P U m).Jn 4 d * (dat P U m).Mo 2 d) + 15 * (dat P U m).Mo 2 d ^ 3)
    ⟨by unfold Dat.Jn; fun_prop, ((A.b.mul (.c _)).add ((Bd.c _).mul (B.b.mul K.b))).add ((Bd.c _).mul K.b.pow), fun x => (((A.t x).div_const 2).add (((B.t x).mul (K.t x)).const_mul 7.5)).add (((K.t x).pow 3).const_mul 15)⟩
  --> this : Integrable (fun x => pp x * (jn f (5 + 1) x / 2 + 7.5 * (jn f (3 + 1) x * κ2 u x) + 15 * κ2 u x ^ 3)) volume ∧ Tendsto (fun m => ↑(NN m) * ∫ (x : T), PN m x * ((dat P U m).Jn 6 x / 2 + 7.5 * ((dat P U m).Jn 4 x * (dat P U m).Mo 2 x) + 15 * (dat P U m).Mo 2 x ^ 3)) atTop (𝓝 (ρσ * ∫ (x : Space), pp x * (jn f (5 + 1) x / 2 + 7.5 * (jn f (3 + 1) x * κ2 u x) + 15 * κ2 u x ^ 3)))
  filter_upwards [this.2.eventually_le_const h] with m h
  --> m : ℕ
  --> h : ↑(NN m) * ∫ (x : T), PN m x * ((dat P U m).Jn 6 x / 2 + 7.5 * ((dat P U m).Jn 4 x * (dat P U m).Mo 2 x) + 15 * (dat P U m).Mo 2 x ^ 3) ≤ M
  have N0 := NN_pos m
  --> N0 : 0 < ↑(NN m)
  grw [← h, ← integral_const_mul, ← integral_const_mul]
  --> ⊢ (dat P U m).M6 ≤ ∫ (a : T), ↑(NN m) * (↑(NN m) * (PN m a * ((dat P U m).Jn 6 a / 2 + 7.5 * ((dat P U m).Jn 4 a * (dat P U m).Mo 2 a) + 15 * (dat P U m).Mo 2 a ^ 3)))
  refine ci_le (fun d => ?_) (by fun_prop) (by unfold Dat.Jn PN; /-> ⊢ Continuous fun a => ↑(NN m) * (↑(NN m) * (‖(↑(NN m))⁻¹ • (sea m).Pk a‖ ^ 2 * ((∫ (e : T), ‖(dat P U m).Pk e‖ ^ 2 * ∫ (y : T), ((dat P U m).gd a y - (dat P U m).gd a (y - e)) ^ 6) / 2 + 7.5 * ((∫ (e : T), ‖(dat P U m).Pk e‖ ^ 2 * ∫ (y : T), ((dat P U m).gd a y - (dat P U m).gd a (y - e)) ^ 4) * (dat P U m).Mo 2 a) + 15 * (dat P U m).Mo 2 a ^ 3))) -/ fun_prop)
  --> d : T
  --> ⊢ ‖(dat P U m).Pk d‖ ^ 2 * (dat P U m).Mo 6 d ≤ ↑(NN m) * (↑(NN m) * (PN m d * ((dat P U m).Jn 6 d / 2 + 7.5 * ((dat P U m).Jn 4 d * (dat P U m).Mo 2 d) + 15 * (dat P U m).Mo 2 d ^ 3)))
  grw [Dat.Mo6]; simp [PN, mul_pow]; field_simp; /-> ⊢ ‖(sea m).Pk d‖ ^ 2 * ((dat P U m).Jn 6 d + 2 * 7.5 * (dat P U m).Jn 4 d * (dat P U m).Mo 2 d + 2 * (dat P U m).Mo 2 d ^ 3 * 15) ≤ ‖(sea m).Pk d‖ ^ 2 * ((dat P U m).Jn 6 d + 2 * 7.5 * (dat P U m).Jn 4 d * (dat P U m).Mo 2 d + 2 * (dat P U m).Mo 2 d ^ 3 * 15) -/ rfl
omit b in
theorem upper_ok (u1 : ∀ q, u q ≤ 20) (h1 : w0⁻¹ * ∫ q, u q < 1) {C} (u2 : ∀ q, u q * ‖q‖ ^ 2 ≤ C) {g u5 M E B} (hg : w0⁻¹ * ∫ q, u q * (u q * S0 ‖q‖) < g)
    (h5 : ρσ * ∫ x, f x * f x ^ 4 < u5) (hM : m6 u f < M) (hs : supB (u 0) g u5 M ≤ p 4) (i1 : w0⁻¹ * ∫ q, max 0 (Vh q - p 5) < p 6) (i2 : w0⁻¹ * ∫ q, max 0 (Vh q - p 7) < p 8)
    (p7 : p 7 ≤ 1) (i3 : w0⁻¹ * ∫ q, min (Vh q) (p 7) ^ 2 < p 9) (hE : w0⁻¹ * ∫ q, Ef p u q < E)
    (hB : E + p 2 * (M / 36) + 2 / √π * ((10 ^ 9 + 72 * ρ) * (kF / 10 ^ 14) + 38 * ρ * II 1 * (1 / (kF * 1000) ^ 2)) + 1 / 10 ^ 7 < 4 * B) : ¬Claim B := fun H => by
  --> ⊢ False
  have a0 := (U.fn id (by fun_prop) (by simp +contextual [abs_of_nonneg])).2.eventually_le_const h1
  --> a0 : ∀ᶠ (a : ℕ) in atTop, (∑ k ∈ UU a, id (cN u a k)) / ↑(NN a) ≤ 1
  have a1 : ∀ᶠ m in atTop, ∑ k ∈ UU m, (U.tp m).c k ≤ 1 := by simpa only [sum_div] using! a0
  have b : Bd fun m => (U.tp m).f := ⟨1, a1.mono fun m h x => (abs_of_nonneg (TP.pos ..)).trans_le ((TP.le ..).trans h)⟩
  have aM := M6_lim P U F b hM
  --> aM : ∀ᶠ (m : ℕ) in atTop, (dat P U m).M6 ≤ ↑(NN m) * M
  have aW : ∀ᶠ m in atTop, ∀ q ≠ 0, (dat P U m).Wq q ≤ p 4 := by
    filter_upwards [a1, aM, (F.lim ⟨by fun_prop, b.pow, fun x => (F.t x).pow 4⟩).2.eventually_le_const h5,
      (riemS UU (U.dom.mul (U.dom.bd.mul s_bd)) (.of_forall fun x k t => (U.cc x k t).mul ((U.cc x k t).mul (s_cc x k t))) (by simp +contextual [cN_z])).2.eventually_le_const hg] with m a b c d q hq
    --> m : ℕ;  a : ∑ k ∈ UU m, (U.tp m).c k ≤ 1;  b : (dat P U m).M6 ≤ ↑(NN m) * M
    --> c : ↑(NN m) * ∫ (x : T), (U.tp m).f x * (U.tp m).f x ^ 4 ≤ u5
    --> d : (∑ k ∈ UU m, cN u m k * (cN u m k * sN m k)) / ↑(NN m) ≤ g;  q : Z;  hq : q ≠ 0
    refine ((dat P U m).W_sup a (U.tp_0 m) (le_of_eq_of_le ?_ d) (by simpa only [← pow_succ'] using c) b hq).trans hs
    --> ⊢ ∑ p_1 ∈ (dat P U m).U, (dat P U m).u.c p_1 ^ 2 * (dat P U m).s p_1 = (∑ k ∈ UU m, cN u m k * (cN u m k * sN m k)) / ↑(NN m)
    rw [sum_div]; congr! 1; simp only [PF.tp_c, sN]; /-> a✝ : x✝ ∈ UU m  ⊢ (cN u m x✝ / ↑(NN m)) ^ 2 * (sea m).s x✝ = cN u m x✝ * (cN u m x✝ * ((sea m).s x✝ / ↑(NN m))) / ↑(NN m) -/ ring
  have eL (m j q) : (dat P U m).Lam j q = LmN u j m q * if j = 0 then 1 else (NN m : ℝ) := by
    have N0 := NN_pos m
    --> N0 : 0 < ↑(NN m)
    have z (x : ℝ) : max 0 (x / NN m) = max 0 x / NN m := by rw [← max_div_div_right N0.le, zero_div]
    rw [Dat.Lam, LmN, sum_div, sum_mul]; congr! 1
    --> a✝ : x✝ ∈ UU m
    --> ⊢ (dat P U m).u.c x✝ * ph j ((dat P U m).u.c x✝) ((dat P U m).u.c (q - x✝)) ((dat P U m).s x✝) ((dat P U m).s (q - x✝)) ((dat P U m).tt x✝ q) (max 0 ((dat P U m).s x✝ + (dat P U m).s (q - x✝) - (dat P U m).s q)) = cN u m x✝ * pf j (cN u m x✝) (cN u m (q - x✝)) (sN m x✝) (sN m (q - x✝)) (sN m q) / ↑(NN m) * if j = 0 then 1 else ↑(NN m)
    simp only [pf, Sea.tt, t3, sN, ← add_div, ← sub_div, min_div_div_right N0.le, z, PF.tp_c, ph]; split_ifs <;> field_simp
  have eS (m q) : (sea m).s q = sN m q * NN m := (div_mul_cancel₀ _ (NN_pos m).ne').symm
  have T := thermo (C := 10 ^ 9) H (fun m => (dat P U m).ts _) (by
    --> ⊢ ∀ᶠ (m : ℕ) in atTop, ∀ (q : Z), |(dat P U m).hh q| ≤ 10 ^ 9 * ↑(NN m)
    filter_upwards [a0, aW] with m a b q
    --> m : ℕ;  a : (∑ k ∈ UU m, id (cN u m k)) / ↑(NN m) ≤ 1;  b : ∀ (q : Z), q ≠ 0 → (dat P U m).Wq q ≤ p 4
    --> q : Z
    have N0 := NN_pos m
    --> N0 : 0 < ↑(NN m)
    have sf := ((dat P U m).ts 0).sf q
    --> sf : ∫ (X : TN ((dat P U m).N + (dat P U m).N)), ‖((dat P U m).ts 0).Ψ X‖ ^ 2 * ‖∑ i, 𝐞 q (X i)‖ ^ 2 = (dat P U m).hh q + ↑((dat P U m).N + (dat P U m).N) + if q = 0 then ↑((dat P U m).N + (dat P U m).N) ^ 2 else 0
    split_ifs at sf with hq
    --> hq : q = 0
    --> sf : ∫ (X : TN ((dat P U m).N + (dat P U m).N)), ‖((dat P U m).ts 0).Ψ X‖ ^ 2 * ‖∑ i, 𝐞 q (X i)‖ ^ 2 = (dat P U m).hh q + ↑((dat P U m).N + (dat P U m).N) + ↑((dat P U m).N + (dat P U m).N) ^ 2
    · subst hq; simp only [e_zero, Fin.sum_const, nsmul_one, Complex.norm_natCast, integral_mul_const, TS.nm] at sf
      --> sf : 1 * ↑(NN m + NN m) ^ 2 = (dat P U m).hh 0 + ↑(NN m + NN m) + ↑(NN m + NN m) ^ 2
      --> ⊢ |(dat P U m).hh 0| ≤ 10 ^ 9 * ↑(NN m)
      push_cast at sf; rw [abs_le]; /-> sf : 1 * (↑(NN m) + ↑(NN m)) ^ 2 = (dat P U m).hh 0 + (↑(NN m) + ↑(NN m)) + (↑(NN m) + ↑(NN m)) ^ 2  ⊢ -(10 ^ 9 * ↑(NN m)) ≤ (dat P U m).hh 0 ∧ (dat P U m).hh 0 ≤ 10 ^ 9 * ↑(NN m) -/ constructor <;> linarith only [sf, N0]
    --> hq : ¬q = 0
    --> sf : ∫ (X : TN ((dat P U m).N + (dat P U m).N)), ‖((dat P U m).ts 0).Ψ X‖ ^ 2 * ‖∑ i, 𝐞 q (X i)‖ ^ 2 = (dat P U m).hh q + ↑((dat P U m).N + (dat P U m).N) + 0
    refine abs_le.2 ⟨by have := le_of_le_of_eq (a := 0) (by positivity) sf; push_cast at this; linarith only [this, N0], ?_⟩
    --> ⊢ (dat P U m).hh q ≤ 10 ^ 9 * ↑(NN m)
    obtain ⟨B, h⟩ := (dat P U m).ex_big q
    --> hB : E + p 2 * (M / 36) + 2 / √π * ((10 ^ 9 + 72 * ρ) * (kF / 10 ^ 14) + 38 * ρ * II 1 * (1 / (kF * 1000) ^ 2)) + 1 / 10 ^ 7 < 4 * B✝
    --> H : Claim B✝;  B : Finset Z;  h : (dat P U m).Big B q
    grw [Dat.hh, sub_le_self _ (by unfold Dat.Yq; positivity), sub_le_self _ (by simp), h.Sq hq (o := 1 - 2 * p 1 * (sN m q * cN u m q)) (by simp only [eS, PF.tp_c]; field_simp), ← sq_abs]
    --> ⊢ |1 - 2 * p 1 * (sN m q * cN u m q)| ^ 2 * (dat P U m).s q + 2 * (|1 - 2 * p 1 * (sN m q * cN u m q)| * ((dat P U m).c * (dat P U m).Lam 1 q + (dat P U m).s q * √(4 * (dat P U m).c) * √((dat P U m).Wq q))) + (2 * ((dat P U m).c ^ 2 * ((dat P U m).s q * (dat P U m).Lam 0 q ^ 2 + 4 * (dat P U m).Lam 3 q)) + 2 * ((dat P U m).s q * (4 * (dat P U m).c) * (dat P U m).Wq q)) ≤ 10 ^ 9 * ↑(NN m)
    obtain ⟨s0, s1⟩ := sN_01 m q
    --> s0 : 0 ≤ sN m q;  s1 : sN m q ≤ 1
    have p0 := P.pos 0; have p1 := P.pos 1; have c1 := P.c1
    --> p0 : 0 < p 0;  p1 : 0 < p 1;  c1 : p 0 ≤ 1
    have o : |1 - 2 * p 1 * (sN m q * cN u m q)| ≤ 41 := by
      have := U.nn (kk m q); have := fe_nn m q; have k : p 1 ≤ 1 := by nlinarith only [P.cs, sq_nonneg (1 - p 0)]
      --> this✝ : 0 ≤ u (kk m q);  this : 0 ≤ fe m q
      grw [abs_sub, cN, abs_one, abs_of_nonneg (by positivity), k, s1, u1, fe_le]; /-> ⊢ 1 + 2 * 1 * (1 * (20 * 1)) ≤ 41 -/ norm_num
    have L (j) := LmN_le U u1 a j q
    --> L : ∀ (j : ℕ), 0 ≤ LmN u j m q ∧ LmN u j m q ≤ 8000
    obtain ⟨_, l0⟩ := L 0; obtain ⟨_, l1⟩ := L 1; obtain ⟨_, l3⟩ := L 3
    --> left✝² : 0 ≤ LmN u 0 m q;  l0 : LmN u 0 m q ≤ 8000;  left✝¹ : 0 ≤ LmN u 1 m q
    --> l1 : LmN u 1 m q ≤ 8000;  left✝ : 0 ≤ LmN u 3 m q;  l3 : LmN u 3 m q ≤ 8000
    simp only [eL, eS, Nat.reduceEqDiff, ↓reduceIte]
    --> ⊢ … * (sN m q * ↑(NN m)) + 2 * (|1 - 2 * p 1 * (sN m q * cN u m q)| * (p 0 * (LmN u 1 m q * ↑(NN m)) + sN m q * ↑(NN m) * √(4 * p 0) * √((dat P U m).Wq q))) + (2 * (p 0 ^ 2 * (sN m q * ↑(NN m) * (LmN u 0 m q * 1) ^ 2 + 4 * (LmN u 3 m q * ↑(NN m)))) + 2 * (sN m q * ↑(NN m) * (4 * p 0) * (dat P U m).Wq q)) ≤ 10 ^ 9 * ↑(NN m)
    have w := (b q hq).trans P.sup; have := (dat P U m).Wq_nn q
    --> w : (dat P U m).Wq q ≤ 100;  this : 0 ≤ (dat P U m).Wq q
    generalize (dat P U m).Wq q = W at w this
    --> W : ℝ;  w : W ≤ 100;  this : 0 ≤ W
    --> ⊢ … + 2 * (|1 - 2 * p 1 * (sN m q * cN u m q)| * (p 0 * (LmN u 1 m q * ↑(NN m)) + sN m q * ↑(NN m) * √(4 * p 0) * √W)) + (… + 2 * (sN m q * ↑(NN m) * (4 * p 0) * W)) ≤ 10 ^ 9 * ↑(NN m)
    repeat grw [o]
    --> ⊢ 41 ^ 2 * (sN m q * ↑(NN m)) + 2 * (41 * …) + … ≤ 10 ^ 9 * ↑(NN m)
    repeat grw [w]
    --> ⊢ 41 ^ 2 * (sN m q * ↑(NN m)) + 2 * (41 * (p 0 * (LmN u 1 m q * ↑(NN m)) + sN m q * ↑(NN m) * √(4 * p 0) * √100)) + (… + 2 * (sN m q * ↑(NN m) * (4 * p 0) * 100)) ≤ 10 ^ 9 * ↑(NN m)
    repeat grw [s1]
    --> ⊢ 41 ^ 2 * (1 * ↑(NN m)) + 2 * (41 * (p 0 * (LmN u 1 m q * ↑(NN m)) + 1 * ↑(NN m) * √(4 * p 0) * √100)) + (2 * (p 0 ^ 2 * (1 * ↑(NN m) * (LmN u 0 m q * 1) ^ 2 + 4 * (LmN u 3 m q * ↑(NN m)))) + 2 * (1 * ↑(NN m) * (4 * p 0) * 100)) ≤ 10 ^ 9 * ↑(NN m)
    repeat grw [c1]
    --> ⊢ 41 ^ 2 * (1 * ↑(NN m)) + 2 * (41 * (1 * (LmN u 1 m q * ↑(NN m)) + 1 * ↑(NN m) * √(4 * 1) * √100)) + (2 * (1 ^ 2 * …) + 2 * (1 * ↑(NN m) * (4 * 1) * 100)) ≤ 10 ^ 9 * ↑(NN m)
    grw [l0, l1, l3]; norm_num; linarith only [N0]) (ε := 1 / 10 ^ 7) (by positivity)
  --> T : ∀ᶠ (m : ℕ) in atTop, 4 * B ≤ 2 * (1 + 1 / 10 ^ 7) * ((dat P U m).KE (2 * π / LN m) / ↑(NN m)) + (∑ q ∈ UU m, (Vh_pf.tp m).c q * (dat P U m).hh q) / ↑(NN m) + 2 / √π * ((10 ^ 9 + 72 * ρ) * (kF / 10 ^ 14) + 38 * ρ * II 1 * (1 / (kF * 1000) ^ 2)) + 1 / 10 ^ 7
  have I (i) := (Vh_pf.fn (fun x => max 0 (x - p i)) (by fun_prop) (by have := P.pos i; grind only [abs, max_def])).2
  --> I : ∀ (i : ℕ), Tendsto (fun m => (∑ k ∈ UU m, max 0 (cN Vh m k - p i)) / ↑(NN m)) atTop (𝓝 (w0⁻¹ * ∫ (q : Space), max 0 (Vh q - p i)))
  have J := (Vh_pf.fn (fun x => min x (p 7) ^ 2) (by fun_prop) fun x h => by
    --> x : ℝ;  h : 0 ≤ x  ⊢ |min x (p 7) ^ 2| ≤ x
    have := P.pos 7; rw [abs_sq, sq]; exact (mul_le_of_le_one_right (by positivity) (min_le_of_right_le p7)).trans (min_le_left ..)).2
  --> J : Tendsto (fun m => (∑ k ∈ UU m, min (cN Vh m k) (p 7) ^ 2) / ↑(NN m)) atTop (𝓝 (w0⁻¹ * ∫ (q : Space), min (Vh q) (p 7) ^ 2))
  refine (eventually_const (f := (atTop : Filter ℕ))).1 ?_
  --> ⊢ ∀ᶠ (x : ℕ) in atTop, False
  filter_upwards [T, aM, aW, (I 5).eventually_le_const i1, (I 7).eventually_le_const i2, J.eventually_le_const i3, (Ef_lim P U u1 h1 u2).2.eventually_le_const hE,
    dd_lim.eventually_le_const (u := 0.0001) (by norm_num), (sea_ball (r := 1.001) (by norm_num)).2 (by norm_num)] with m t aM aW j1 j2 j3 e d r
  --> m : ℕ
  --> t : 4 * B ≤ 2 * (1 + 1 / 10 ^ 7) * ((dat P U m).KE (2 * π / LN m) / ↑(NN m)) + (∑ q ∈ UU m, (Vh_pf.tp m).c q * (dat P U m).hh q) / ↑(NN m) + 2 / √π * ((10 ^ 9 + 72 * ρ) * (kF / 10 ^ 14) + 38 * ρ * II 1 * (1 / (kF * 1000) ^ 2)) + 1 / 10 ^ 7
  --> aM : (dat P U m).M6 ≤ ↑(NN m) * M;  aW : ∀ (q : Z), q ≠ 0 → (dat P U m).Wq q ≤ p 4
  --> j1 : (∑ k ∈ UU m, max 0 (cN Vh m k - p 5)) / ↑(NN m) ≤ p 6
  --> j2 : (∑ k ∈ UU m, max 0 (cN Vh m k - p 7)) / ↑(NN m) ≤ p 8
  --> j3 : (∑ k ∈ UU m, min (cN Vh m k) (p 7) ^ 2) / ↑(NN m) ≤ p 9
  --> e : (↑(NN m))⁻¹ • ∑' (q : Z), EfN p u m q ≤ E;  d : dd m ≤ 1e-4
  --> r : ∀ k ∈ (sea m).P, ‖kk m k‖ < 1.001
  clear T I J a0 a1
  have N0 := NN_pos m; have d0 := dd_pos m
  --> N0 : 0 < ↑(NN m);  d0 : 0 < dd m
  have sub : (sea m).P ⊆ UU m := fun k h => Fintype.mem_piFinset.2 fun i => mem_Icc.2 (abs_le.1 (by
    --> k : Z;  h : k ∈ (sea m).P;  i : Fin 3  ⊢ |k i| ≤ ↑(NN m)
    have a := (PiLp.norm_apply_le _ i).trans (r k h).le
    --> a : ‖(kk m k).ofLp i‖ ≤ 1.001
    simp [abs_of_pos d0] at a
    --> a : dd m * |↑(k i)| ≤ 1.001
    have : |(k i : ℝ)| ≤ NN m := by
      rw [NN_eq, le_div_iff₀' (by positivity), pow_succ, mul_assoc]; grw [a, d, w0, ← Real.pi_gt_three]; /-> ⊢ 1e-4 ^ 2 * 1.001 ≤ 4 * 3 / 3 -/ norm_num
    exact_mod_cast this))
  rw [tsum_eq_sum (s := UU m) fun k h => by simp [EfN, eE, eW, eD, cN_z _ m k h, Sea.n, mt (@sub k) h, P.l], smul_eq_mul, inv_mul_le_iff₀ N0] at e
  --> e : ∑ b ∈ UU m, EfN p u m b ≤ ↑(NN m) * E
  have I (t) : ∑ k ∈ UU m, max 0 ((Vh_pf.tp m).c k - t / NN m) = (∑ k ∈ UU m, max 0 (cN Vh m k - t)) / NN m := by simp only [sum_div, ← max_div_div_right N0.le, zero_div, sub_div, PF.tp_c]
  have K := (dat P U m).pot_le (E := fun q => EfN p u m q - p 10 * ((sea m).n q * ‖kk m q‖ ^ 2 + cN u m q ^ 2 * ‖kk m q‖ ^ 2 * sN m q)) (P.pos 2).le (by
    --> ⊢ -2 * ↑(dat P U m).N * (dat P U m).V.c 0 ≤ EfN p u m 0 - p 10 * ((sea m).n 0 * ‖kk m 0‖ ^ 2 + cN u m 0 ^ 2 * ‖kk m 0‖ ^ 2 * sN m 0)
    have this (j) : LmN u j m 0 = 0 := by simp [LmN, pf, ph, t3, sN]
    simp [EfN, eE, eA, eB, eW, eD, ecr, this, sN, P.l, kk, lp, ← Pi.zero_def, PF.tp_c]; field_simp; rfl) fun q hq =>
    ((dat P U m).perq P rfl rfl N0 (δ := dd m) (fun k => by rw [div_mul_eq_mul_div]; exact div_le_div_of_nonneg_right (Vh_ge' m k d) N0.le) (fun k h => by grw [r k h]; /-> q : Z;  hq : q ≠ 0;  k : Z;  h : k ∈ (dat P U m).P  ⊢ 1.001 ^ 2 ≤ 1.02 -/ norm_num)
      ((I _).trans_le j1) ((I _).trans_le j2) (by grw [← j3]; simp only [PF.tp_c, min_div_div_right N0.le, div_pow, ← sum_div, div_div, ← sq]; rfl) hq (aW q hq) (eS m q) rfl rfl ((sea m).n q)).trans_eq
      (by simp only [eL, Nat.reduceEqDiff, ↓reduceIte, mul_one, mul_div_cancel_right₀ _ N0.ne', EfN])
  --> K : ∑ q ∈ (dat P U m).U, (dat P U m).V.c q * (dat P U m).hh q ≤ ∑ q ∈ (dat P U m).U, (EfN p u m q - p 10 * ((sea m).n q * ‖kk m q‖ ^ 2 + cN u m q ^ 2 * ‖kk m q‖ ^ 2 * sN m q)) + p 2 * ((dat P U m).M6 / 36)
  have k : ∑ q ∈ UU m, p 10 * ((sea m).n q * ‖kk m q‖ ^ 2 + cN u m q ^ 2 * ‖kk m q‖ ^ 2 * sN m q) = 2 * (1 + 1 / 10 ^ 7) * (dat P U m).KE (2 * π / LN m) := by
    rw [← mul_sum, P.k, mul_assoc]; congr 1
    --> ⊢ kF ^ 2 * ∑ i ∈ UU m, ((sea m).n i * ‖kk m i‖ ^ 2 + cN u m i ^ 2 * ‖kk m i‖ ^ 2 * sN m i) = (dat P U m).KE (2 * π / LN m)
    simp only [sum_add_distrib, Sea.n, boole_mul, sum_ite_mem, inter_eq_right.2 sub, Dat.KE, mul_add, mul_sum, LN_k, norm_smul, mul_pow, Real.norm_eq_abs, sq_abs, PF.tp_c, sN]
    --> ⊢ ∑ i ∈ (sea m).P, kF ^ 2 * ‖kk m i‖ ^ 2 + ∑ i ∈ UU m, kF ^ 2 * (cN u m i ^ 2 * ‖kk m i‖ ^ 2 * ((sea m).s i / ↑(NN m))) = ∑ x ∈ (sea m).P, kF ^ 2 * ‖kk m x‖ ^ 2 + ∑ i ∈ UU m, ↑(NN m) * ((cN u m i / ↑(NN m)) ^ 2 * (kF ^ 2 * ‖kk m i‖ ^ 2) * (sea m).s i)
    congr! 2; /-> x✝ : Z;  a✝ : x✝ ∈ UU m  ⊢ kF ^ 2 * (cN u m x✝ ^ 2 * ‖kk m x✝‖ ^ 2 * ((sea m).s x✝ / ↑(NN m))) = ↑(NN m) * ((cN u m x✝ / ↑(NN m)) ^ 2 * (kF ^ 2 * ‖kk m x✝‖ ^ 2) * (sea m).s x✝) -/ field_simp
  rw [sum_sub_distrib] at K; dsimp only at K
  --> K : ∑ q ∈ UU m, (Vh_pf.tp m).c q * (dat P U m).hh q ≤ ∑ x ∈ UU m, EfN p u m x - ∑ x ∈ UU m, p 10 * ((sea m).n x * ‖kk m x‖ ^ 2 + cN u m x ^ 2 * ‖kk m x‖ ^ 2 * sN m x) + p 2 * ((dat P U m).M6 / 36)
  have := P.pos 2
  --> this : 0 < p 2
  grw [K, k, e, aM] at t
  --> t : 4 * B ≤ … + (↑(NN m) * E - 2 * (1 + 1 / 10 ^ 7) * (dat P U m).KE (2 * π / LN m) + p 2 * (↑(NN m) * M / 36)) / ↑(NN m) + … + 1 / 10 ^ 7
  refine hB.not_ge (t.trans_eq ?_)
  --> ⊢ 2 * (1 + 1 / 10 ^ 7) * ((dat P U m).KE (2 * π / LN m) / ↑(NN m)) + (↑(NN m) * E - 2 * (1 + 1 / 10 ^ 7) * (dat P U m).KE (2 * π / LN m) + p 2 * (↑(NN m) * M / 36)) / ↑(NN m) + 2 / √π * ((10 ^ 9 + 72 * ρ) * (kF / 10 ^ 14) + 38 * ρ * II 1 * (1 / (kF * 1000) ^ 2)) + 1 / 10 ^ 7 = E + p 2 * (M / 36) + 2 / √π * ((10 ^ 9 + 72 * ρ) * (kF / 10 ^ 14) + 38 * ρ * II 1 * (1 / (kF * 1000) ^ 2)) + 1 / 10 ^ 7
  congr 2; field_simp; /-> ⊢ 2 * (10 ^ 7 + 1) * (dat P U m).KE (2 * π / LN m) * 36 + ((10 ^ 7 * ↑(NN m) * E - 2 * (10 ^ 7 + 1) * (dat P U m).KE (2 * π / LN m)) * 36 + 10 ^ 7 * ↑(NN m) * p 2 * M) = 10 ^ 7 * ↑(NN m) * (E * 36 + p 2 * M) -/ ring
end J
end

-- U11
noncomputable section
namespace J
open MeasureTheory Finset Function Filter Topology
open scoped Real ComplexConjugate
open Numerics
macro "fa" F:term:max n:num : term => do
  let mut t := F
  for _ in [0:n.getNat + 12] do t ← `(($t).2)
  `(($t).1)
def uu (q : Space) := uh (‖q‖ ^ 2)
def ur (x : Space) := ∑ j ∈ range nJ, Numerics.uc j * G (ua j) x
lemma uu_eq (q) : uu q = ∑ j ∈ range nJ, Numerics.uc j * gh (ua j) q := by simp only [uu, uh, uC, gh, mul_assoc]; /-> ⊢ ∑ j ∈ range nJ, Numerics.uc j * (RS * (I1 (ua j) * rexp (-uA j * ‖q‖ ^ 2))) = ∑ x ∈ range nJ, Numerics.uc x * (ρσ * (II (ua x) * G (1 / (4 * ua x)) q)) -/ rfl
lemma eta_pos : 0 < Numerics.eta := by norm_num [Numerics.eta]
lemma Ps_hi {a} (h : 0 < a) : HI (fun x => G a x * pp x) (Ps a) := by
  have i := (Bl_hi zero_le_one).i
  --> i : Integrable (Bl 1) volume
  have w := w0_pos
  --> w : 0 < w0
  have A : Integrable fun p : Space × Space => G (1 / (4 * a)) (p.1 - p.2) * (Bl 1 p.1 * Bl 1 p.2) :=
    (i.mul_prod i).bdd_mul (Measurable.aestronglyMeasurable (by fun_prop)) (.of_forall fun _ => (G_abs ..).trans_le (G_le (by positivity) _))
  have e (q) : ∫ x, Bl 1 (q + x) * Bl 1 x = w0 * (1 - S0 ‖q‖) :=
    (((Bl_hi zero_le_one).sub ⟨int_bd 1 (by fun_prop) fun x => by unfold Bl; grind, lune_vol q⟩).cg (fun _ => by rw [add_comm q]; ring) (by ring)).e
  have B := ((HI.of A).comp (measurePreserving_add_prod volume volume)).fst
  --> B : HI (fun x => ∫ (y : Space), G (1 / (4 * a)) (((x, y).1 + (x, y).2, (x, y).2).1 - ((x, y).1 + (x, y).2, (x, y).2).2) * (Bl 1 ((x, y).1 + (x, y).2, (x, y).2).1 * Bl 1 ((x, y).1 + (x, y).2, (x, y).2).2)) (∫ (x : Space × Space), G (1 / (4 * a)) (x.1 - x.2) * (Bl 1 x.1 * Bl 1 x.2))
  simp only [add_sub_cancel_right, integral_const_mul, e] at B
  --> B : HI (fun x => G (1 / (4 * a)) x * (w0 * (1 - S0 ‖x‖))) …
  obtain ⟨n, hn, -⟩ := ex_unit 0
  --> n : Space;  hn : ‖n‖ = 1
  refine ((wien i h).mul (w0⁻¹ ^ 2)).cg (fun _ => by simp [pp, mul_pow]; ring) ?_
  --> ⊢ w0⁻¹ ^ 2 * (II a * ∫ (p : Space × Space), G (1 / (4 * a)) (p.1 - p.2) * (Bl 1 p.1 * Bl 1 p.2)) = Ps a
  let g (t : ℝ) := t ^ (2 * 1) * Real.exp (-(1 / a) * t ^ 2) + (t ^ 5 / 2 - 3 / 2 * t ^ 3) * Real.exp (-(1 / a) * t ^ 2)
  rw [← (cyl hn (fun r _ => Real.exp (-(1 / (4 * a)) * r ^ 2) * (w0 * (1 - S0 r))) (by unfold S0; fun_prop) B).fst.e, int_box (fun r => 12 * w0 ^ 2 * g (r / 2)) 0 2 (by simp)]
  --> ⊢ w0⁻¹ ^ 2 * (II a * ∫ (x : ℝ) in 0..2, 12 * w0 ^ 2 * g (x / 2)) = Ps a
  · rw [intervalIntegral.integral_const_mul, intervalIntegral.integral_comp_div _ two_ne_zero, zero_div, div_self two_ne_zero,
      intervalIntegral.integral_add (Continuous.intervalIntegrable (by fun_prop) ..) (Continuous.intervalIntegrable (by fun_prop) ..), ← boys,
      intervalIntegral.integral_eq_sub_of_hasDerivAt (f := fun t => (-a / 4 * t ^ 4 + (3 / 4 * a - a ^ 2 / 2) * (t ^ 2 + a)) * Real.exp (-(1 / a) * t ^ 2))
        (fun t _ => ((((hasDerivAt_pow 4 t).const_mul _).fun_add (((hasDerivAt_pow 2 t).add_const _).const_mul _)).fun_mul ((hasDerivAt_pow 2 t).const_mul _).exp).congr_deriv (by field_simp; ring)) (Continuous.intervalIntegrable (by fun_prop) ..)]
    --> ⊢ w0⁻¹ ^ 2 * (II a * (12 * w0 ^ 2 * 2 • (boys 1 (1 / a) + ((-a / 4 * 1 ^ 4 + (3 / 4 * a - a ^ 2 / 2) * (1 ^ 2 + a)) * rexp (-(1 / a) * 1 ^ 2) - (-a / 4 * 0 ^ 4 + (3 / 4 * a - a ^ 2 / 2) * (0 ^ 2 + a)) * rexp (-(1 / a) * 0 ^ 2))))) = Ps a
    simp [Ps, show I1 = II from rfl]; field_simp; /-> ⊢ II a * 12 * 2 * (2 * boys 1 (1 / a) * 4 + a * ((-2 + (2 * 3 - a * 4) * (1 + a)) * rexp (-(1 / a)) - a * (2 * 3 - a * 4))) = II a * 24 * (2 * (boys 1 (1 / a) * 4 - a ^ 2 * 3) + a ^ 3 * 4 + a * rexp (-(1 / a)) * (4 + 2 * a - a ^ 2 * 4)) -/ ring
  --> ⊢ ∀ (x : ℝ), x ≠ 0 → x ≠ 2 → (∫ (y : ℝ), if |(x, y).2| < (x, y).1 then 2 * π * (x, y).1 * (rexp (-(1 / (4 * a)) * (x, y).1 ^ 2) * (w0 * (1 - S0 (x, y).1))) else 0) = if 0 < x ∧ x ≤ 2 then 12 * w0 ^ 2 * g (x / 2) else 0
  intro r p q; dsimp only
  --> r : ℝ;  p : r ≠ 0;  q : r ≠ 2
  --> ⊢ (∫ (y : ℝ), if |y| < r then 2 * π * r * (rexp (-(1 / (4 * a)) * r ^ 2) * (w0 * (1 - S0 r))) else 0) = if 0 < r ∧ r ≤ 2 then 12 * w0 ^ 2 * g (r / 2) else 0
  rcases le_or_gt r 0 with l | l
  --> l : r ≤ 0
  · simp [l.not_gt, (l.trans (abs_nonneg _)).not_gt]
  --> l : 0 < r
  rw [int_box (fun _ => 2 * π * r * (Real.exp (-(1 / (4 * a)) * r ^ 2) * (w0 * (1 - S0 r)))) (-r) r (by linarith) fun x p q => by simp only [abs_lt, q.le_iff_lt]]
  --> ⊢ ∫ (x : ℝ) in -r..r, … = …
  rcases le_or_gt r 2 with k | k
  --> k : r ≤ 2
  · simp [l, k, S0, g, w0]; /-> ⊢ 2 * π * r * (rexp (-(a⁻¹ * 4⁻¹ * r ^ 2)) * (4 * π / 3 * (r + r - (0.75 * ((r + r) * r) - (r + r) * r ^ 3 / 16)))) = 12 * (4 * π / 3) ^ 2 * ((r / 2) ^ 2 * rexp (-(a⁻¹ * (r / 2) ^ 2)) + ((r / 2) ^ 5 / 2 - 3 / 2 * (r / 2) ^ 3) * rexp (-(a⁻¹ * (r / 2) ^ 2))) -/ ring_nf
  --> k : 2 < r
  · norm_num [k.not_ge, k.le, S0]
def GE (f : Space → ℝ) (Φ : ℝ → ℝ) := ∀ a, Numerics.eta < a → HI (fun x => G a x * f x) (Φ a)
lemma GE.one : GE (fun _ => 1) II := fun a h => by simpa using hi_G (eta_pos.trans h)
lemma GE.mul {f Φ} (h : GE f Φ) {n} (c : ℕ → ℝ) {a : ℕ → ℝ} (k : ∀ j ∈ range n, 0 ≤ a j) : GE (fun x => (∑ j ∈ range n, (c : ℕ → ℝ) j * G (a j) x) * f x) fun b => ∑ j ∈ range n, c j * Φ (b + a j) :=
  fun b l => (HI.sum fun j hj => (h (b + a j) (by linarith [k j hj])).mul (c j)).cg (fun x => by simp only [mul_sum, sum_mul, G_add]; congr! 1; ring) rfl
lemma GE.hi {f Φ} (h : GE f Φ) {n} (c : ℕ → ℝ) {a : ℕ → ℝ} (k : ∀ j < n, Numerics.eta < a j) : HI (fun x => (∑ j ∈ range n, c j * G (a j) x) * f x) (∑ j ∈ range n, c j * Φ (a j)) :=
  (HI.sum fun j hj => (h _ (k j (mem_range.1 hj))).mul (c j)).cg (fun x => by simp only [sum_mul, mul_assoc]) rfl
lemma qn_mono (n) : Monotone (qn n) := fun a b h => by unfold qn; /-> ⊢ min (100000 * (↑a / ↑n) ^ 3) (3 * (↑a / ↑n) + 17 * (↑a / ↑n) ^ 16 + 40000 * (↑a / ↑n) ^ 600) ≤ min (100000 * (↑b / ↑n) ^ 3) (3 * (↑b / ↑n) + 17 * (↑b / ↑n) ^ 16 + 40000 * (↑b / ↑n) ^ 600) -/ gcongr
lemma qn_0 (n) : qn n 0 = 0 := by simp [qn]
lemma qn_nn (n i) : 0 ≤ qn n i := by unfold qn; /-> ⊢ 0 ≤ min (100000 * (↑i / ↑n) ^ 3) (3 * (↑i / ↑n) + 17 * (↑i / ↑n) ^ 16 + 40000 * (↑i / ↑n) ^ 600) -/ positivity
lemma qn_top {n} (h : 0 < n) : 40000 ≤ qn n n := by norm_num [qn, h.ne']
variable (F : Facts)
include F
lemma u_pos {j} (h : j ∈ range nJ) : 0 < Numerics.uc j ∧ 0 < ua j ∧ 0 < uC j := by
  obtain ⟨a, b, -⟩ := (fa F 2).1 j (mem_range.1 h)
  --> a : 0 < Numerics.uc j;  b : eta < ua j
  exact ⟨a, eta_pos.trans b, mul_pos a (mul_pos ρσ_pos (II_pos (eta_pos.trans b)))⟩
lemma uh_nn (s) : 0 ≤ uh s := sum_nonneg fun j h => by have := (u_pos F h).2.2; /-> this : 0 < uC j  ⊢ 0 ≤ uC j * rexp (-uA j * s) -/ positivity
lemma uh_mono {s t} (l : s ≤ t) : uh t ≤ uh s := sum_le_sum fun j h => by obtain ⟨_, _, _⟩ := u_pos F h; simp only [neg_mul, uA]; /-> left✝¹ : 0 < Numerics.uc j;  left✝ : 0 < ua j;  right✝ : 0 < uC j  ⊢ uC j * rexp (-(1 / (4 * ua j) * t)) ≤ uC j * rexp (-(1 / (4 * ua j) * s)) -/ gcongr
lemma ke_pos : 0 < pd 11 := al_pos.trans_le (fa F 2).2.1
lemma uu_le {a} (h : a ≤ 2 * pd 11) (q) : uu q ≤ 20 * G a q := by
  grw [← (fa F 2).2.2.1, uh, sum_mul]
  --> ⊢ uu q ≤ ∑ i ∈ range nJ, uC i * rexp (-uA i * 0) * G a q
  simp only [mul_zero, Real.exp_zero, mul_one]
  --> ⊢ uu q ≤ ∑ x ∈ range nJ, uC x * G a q
  exact sum_le_sum fun j k => mul_le_mul_of_nonneg_left (G_mono (h.trans ((fa F 2).1 j (mem_range.1 k)).2.2) q) (u_pos F k).2.2.le
lemma uu_20 (q) : uu q ≤ 20 := by simpa using uu_le F (a := 0) (by linarith [ke_pos F]) q
lemma uu_al (q) : uu q ≤ 20 * G al q := uu_le F ((fa F 2).2.1.trans (by linarith [ke_pos F])) q
lemma uu_sq (q) : uu q * ‖q‖ ^ 2 ≤ 20 / pd 11 := by
  have := ke_pos F
  --> this : 0 < pd 11
  grw [uu_le F (a := pd 11) (by linarith), G, neg_mul, Real.exp_neg]; field_simp; /-> ⊢ pd 11 * ‖q‖ ^ 2 ≤ rexp (pd 11 * ‖q‖ ^ 2) -/ linarith [Real.add_one_le_exp (pd 11 * ‖q‖ ^ 2)]
lemma uu_pf : PF uu := ⟨by unfold uu uh; fun_prop, fun _ => uh_nn F _, by simp [uu], ⟨_, uu_al F⟩, fun B k t => by
  --> ⊢ 0 ≤ ∑ i ∈ B, ∑ j ∈ B, t i * t j * uu (k i - k j)
  simp only [uu_eq, mul_sum, sum_comm (t := range nJ), mul_left_comm _ (Numerics.uc _)]; simp only [← mul_sum]
  --> ⊢ 0 ≤ ∑ x ∈ range nJ, Numerics.uc x * ∑ i ∈ B, ∑ i_1 ∈ B, t i * t i_1 * gh (ua x) (k i - k i_1)
  exact sum_nonneg fun j h => mul_nonneg (u_pos F h).1.le (gh_pd (u_pos F h).2.1 ..)⟩
lemma uu_ft (x) : HI (fun q => ee x q * uu q) (w0 * ur x : ℝ) := (HI.sum fun j h => (gh_ft (u_pos F h).2.1 x).mul (Numerics.uc j)).cg (by simp [uu_eq, mul_sum, mul_left_comm]) (by simp [ur, mul_sum, mul_left_comm])
lemma ur_hi : HI ur (uu 0 / ρσ) := (HI.sum fun j h => (hi_G (u_pos F h).2.1).mul (Numerics.uc j)).cg (fun _ => rfl) (by
  --> ⊢ ∑ i ∈ range nJ, Numerics.uc i * II (ua i) = uu 0 / ρσ
  have := ρσ_pos; simp only [uu_eq, sum_div, gh, G_zero']; congr! 1; /-> this : 0 < ρσ;  x✝ : ℕ;  a✝ : x✝ ∈ range nJ  ⊢ Numerics.uc x✝ * II (ua x✝) = Numerics.uc x✝ * (ρσ * II (ua x✝) * 1) / ρσ -/ field_simp)
lemma uu_int : w0⁻¹ * ∫ q, uu q < 1 := by
  have := (uu_ft F 0).re.e
  --> this : ∫ (x : Space), (ee 0 x * ↑(uu x)).re = (↑(w0 * ur 0)).re
  simp [ur] at this; /-> this : ∫ (x : Space), uu x = w0 * ∑ x ∈ range nJ, Numerics.uc x -/ simpa [this, w0_pos.ne'] using (fa F 2).2.2.2
lemma ur_01 (x) : 0 ≤ ur x ∧ ur x ≤ 1 := ⟨sum_nonneg fun j h => mul_nonneg (u_pos F h).1.le (G_nn ..),
  (sum_le_sum fun j h => mul_le_of_le_one_right (u_pos F h).1.le (G_le (u_pos F h).2.1.le _)).trans (fa F 2).2.2.2.le⟩
lemma pok : POK pu := by
  obtain ⟨a, b, c, d, -⟩ := fa F 1
  --> a : ∀ i < 11, 0 < pu i;  b : pd 0 ≤ 1;  c : pu 3 ≤ pu 2;  d : pu 4 ≤ 100
  have : 0 < pd 0 := a 0 (by simp)
  refine ⟨fun i => ?_, b, Real.sq_sqrt (by nlinarith), c, d, rfl⟩
  --> i : ℕ  ⊢ 0 < pu i
  by_cases h : i < 11; /-> h : i < 11 -/ exact a i h
  --> h : ¬i < 11
  simp (disch := omega) [pu, if_neg]
lemma K_maj (q) : uu q * (uu q * S0 ‖q‖) ≤ ∑ j ∈ range nKm, kc 0 j * G (ka j) q := by
  obtain ⟨-, -, -, k0, g0, -⟩ := fa F 0
  --> k0 : 0 < nB;  g0 : 0 < nH
  obtain ⟨a, b, c⟩ := fa F 3
  --> a : ∀ i < nH, Kg i < Kg (i + 1) ∧ Kt 0 i = 0
  --> b : ∀ t < nKm, 0 < ka t ∧ (4 * pd 11 ≤ ka t ∨ 0 ≤ kc 0 t)
  --> c : 400 * rexp (-(4 * pd 11) * Kg nH) ≤ ∑ t ∈ range nKm, (if ka t < 4 * pd 11 then kc 0 t else min (kc 0 t) 0) * rexp (-ka t * Kg nH)
  have := S0_nn (norm_nonneg q); have := (uu_pf F).nn q
  --> this✝ : 0 ≤ S0 ‖q‖;  this : 0 ≤ uu q
  rw [← mul_assoc, ← sq]
  --> ⊢ uu q ^ 2 * S0 ‖q‖ ≤ ∑ j ∈ range nKm, kc 0 j * G (ka j) q
  rcases le_total (‖q‖ ^ 2) (Kg nH) with l | l
  --> l : ‖q‖ ^ 2 ≤ Kg nH
  · obtain ⟨x, y, u, w, v⟩ := es_grid (n := nKm) (m := nT) (c := kc 0) (a := ka) (up := Kup) g0 k0 (fun i hi => ⟨(a i hi).1, by
      --> i : ℕ;  hi : i < nH
      --> ⊢ ∀ k < nB, Kup (Kg i + (Kg (i + 1) - Kg i) * (↑k / ↑nB)) (Kg i + (Kg (i + 1) - Kg i) * (↑(k + 1) / ↑nB)) ≤ esLo nKm nT (kc 0) ka (Kg i) (Kg (i + 1) - Kg i) (↑k / ↑nB) (↑(k + 1) / ↑nB)
      simpa only [Kt, Kt_pw, esLo, sum_eq_zero_iff, mem_range, ite_eq_left_iff, one_ne_zero, imp_false, not_not, sum_mul, mul_pow, mul_assoc] using (a i hi).2⟩) (by simp [Kg]) l
    --> x y : ℝ;  u : x ≤ ‖q‖ ^ 2;  w : ‖q‖ ^ 2 ≤ y;  v : Kup x y ≤ ES nKm (kc 0) ka (‖q‖ ^ 2)
    refine le_trans ?_ v; unfold Kup; gcongr; /-> ⊢ uu q ≤ uh x -/ exacts [uh_mono F u, S0_mono (norm_nonneg q) (Real.le_sqrt_of_sq_le w)]
  --> l : Kg nH ≤ ‖q‖ ^ 2
  · refine le_trans ?_ (es_tail (fun t ht k => (b t ht).2.resolve_left k.not_ge) l)
    --> ⊢ uu q ^ 2 * S0 ‖q‖ ≤ (∑ t ∈ range nKm, (if ka t < 4 * pd 11 then kc 0 t else min (kc 0 t) 0) * rexp (-ka t * Kg nH)) * rexp (-(4 * pd 11) * (‖q‖ ^ 2 - Kg nH))
    grw [← c, S0_le (norm_nonneg q), uu_le F le_rfl, mul_assoc, mul_pow, G, ← Real.exp_nat_mul, ← Real.exp_add]; push_cast; ring_nf; /-> ⊢ rexp (-(pd 11 * ‖q‖ ^ 2 * 4)) * 400 ≤ rexp (-(pd 11 * ‖q‖ ^ 2 * 4)) * 400 -/ rfl
lemma P_maj (q : Space) : 0 ≤ ∑ j ∈ range nPm, pc 0 j * G (pe j) q ∧ (‖q‖ ≤ 10 ^ 9 → pp q ≤ ∑ j ∈ range nPm, pc 0 j * G (pe j) q) := by
  obtain ⟨-, -, -, k0, g0, -⟩ := fa F 0
  --> k0 : 0 < nB;  g0 : 0 < nH
  obtain ⟨a, b, c, d⟩ := fa F 4
  --> a : ∀ i < nH, Pg i < Pg (i + 1) ∧ Pt 0 i = 0;  b : ∀ t < nPm, eta < pe t ∧ (pd 18 ≤ pe t ∨ 0 ≤ pc 0 t)
  --> c : 10 ^ 18 ≤ Pg nH
  --> d : 0 ≤ ∑ t ∈ range nPm, (if pe t < pd 18 then pc 0 t else min (pc 0 t) 0) * rexp (-pe t * Pg nH)
  rcases le_or_gt (‖q‖ ^ 2) (Pg nH) with l | l
  --> l : ‖q‖ ^ 2 ≤ Pg nH
  · obtain ⟨x, y, u, w, v⟩ := es_grid (n := nPm) (m := nT) (c := pc 0) (a := pe) (up := PU) g0 k0 (fun i hi => ⟨(a i hi).1, by
      --> i : ℕ;  hi : i < nH
      --> ⊢ ∀ k < nB, PU (Pg i + (Pg (i + 1) - Pg i) * (↑k / ↑nB)) (Pg i + (Pg (i + 1) - Pg i) * (↑(k + 1) / ↑nB)) ≤ esLo nPm nT (pc 0) pe (Pg i) (Pg (i + 1) - Pg i) (↑k / ↑nB) (↑(k + 1) / ↑nB)
      simpa only [Pt, Pt_pw, esLo, sum_eq_zero_iff, mem_range, ite_eq_left_iff, one_ne_zero, imp_false, not_not, sum_mul, mul_pow, mul_assoc] using (a i hi).2⟩) (by simp [Pg]) l
    --> x y : ℝ;  u : x ≤ ‖q‖ ^ 2;  w : ‖q‖ ^ 2 ≤ y;  v : PU x y ≤ ES nPm (pc 0) pe (‖q‖ ^ 2)
    have := (pp_up u w).trans v
    --> this : pp q ≤ ES nPm (pc 0) pe (‖q‖ ^ 2)
    exact ⟨(sq_nonneg _).trans this, fun _ => this⟩
  --> l : Pg nH < ‖q‖ ^ 2
  · exact ⟨(mul_nonneg d (Real.exp_nonneg _)).trans (es_tail (fun t ht k => (b t ht).2.resolve_left k.not_ge) l.le), fun h => by grw [h] at l; /-> l : Pg nH < (10 ^ 9) ^ 2;  h : ‖q‖ ≤ 10 ^ 9  ⊢ pp q ≤ ∑ j ∈ range nPm, pc 0 j * G (pe j) q -/ linarith⟩
lemma K_int {g : Space → ℝ} (g0 : ∀ q, 0 ≤ g q) {h : Space → ℝ} (l : ∀ q, g q ≤ h q) {Φ : ℝ → ℝ} (H : ∀ a, 0 < a → HI (fun q => G a q * h q) (Φ a)) :
    w0⁻¹ * ∫ q, uu q * (uu q * S0 ‖q‖) * g q ≤ (∑ j ∈ range nKm, kc 0 j * Φ (ka j)) / w0 := by
  have := w0_pos
  --> this : 0 < w0
  have T := HI.sum fun j k => (H _ ((fa F 3).2.1 j (mem_range.1 k)).1).mul (kc 0 j)
  --> T : HI (fun x => ∑ i ∈ range nKm, kc 0 i * (G (ka i) x * h x)) (∑ i ∈ range nKm, kc 0 i * Φ (ka i))
  have n (q) := mul_nonneg ((uu_pf F).nn q) (mul_nonneg ((uu_pf F).nn q) (S0_nn (norm_nonneg q)))
  --> n : ∀ (q : Space), 0 ≤ uu q * (uu q * S0 ‖q‖)
  rw [inv_mul_eq_div, ← T.e]; gcongr ?_ / _
  --> ⊢ ∫ (q : Space), uu q * (uu q * S0 ‖q‖) * g q ≤ ∫ (x : Space), ∑ i ∈ range nKm, kc 0 i * (G (ka i) x * h x)
  exact integral_mono_of_nonneg (.of_forall fun q => mul_nonneg (n q) (g0 q)) T.i (.of_forall fun q => (mul_le_mul (K_maj F q) (l q) (g0 q) ((n q).trans (K_maj F q))).trans_eq (by simp only [sum_mul, mul_assoc]))
lemma κ2_le (d) : 0 ≤ κ2 uu d ∧ κ2 uu d ≤ 4 * sg ∧ κ2 uu d ≤ ∑ j ∈ range (nKm + 1), bc j * G (ba j) d := by
  refine ⟨mul_nonneg (inv_pos.2 w0_pos).le (integral_nonneg fun q => mul_nonneg (mul_nonneg (uh_nn F _) (mul_nonneg (uh_nn F _) (S0_nn (norm_nonneg q)))) (sq_nonneg _)),
    (K_int F (fun _ => sq_nonneg _) (h := fun _ => 4) (fun q => by grw [norm_sub_le]; norm_num) fun a h => ((hi_G h).mul 4).cg (fun _ => mul_comm ..) rfl).trans_eq ?_,
    (K_int F (fun _ => sq_nonneg _) (fun _ => le_rfl) (Φ := fun a => 2 * (II a - II a * G (1 / (4 * a)) d)) fun a h => (((hi_G h).sub (ft_hi (hi_G h).i d).re).mul 2).cg
      (fun q => by rw [sub_eq_add_neg 1, nsq_add]; simp [ee_comm d]; ring) (by rw [ft_G h]; rfl)).trans_eq ?_⟩
  --> ⊢ (∑ j ∈ range nKm, kc 0 j * (4 * II (ka j))) / w0 = 4 * sg
  · simp only [mul_left_comm _ (4 : ℝ), ← mul_sum, mul_div_assoc]; /-> ⊢ 4 * ((∑ i ∈ range nKm, kc 0 i * II (ka i)) / w0) = 4 * sg -/ rfl
  --> ⊢ (∑ j ∈ range nKm, kc 0 j * (2 * (II (ka j) - II (ka j) * G (1 / (4 * ka j)) d))) / w0 = …
  · rw [sum_range_succ, bc, ba]; simp only [lt_irrefl, if_false, G_zero, mul_one, sg, sum_div, mul_sum, ← sum_add_distrib]; congr! 1 with j h
    --> j : ℕ;  h : j ∈ range nKm  ⊢ … / w0 = bc j * G (ba j) d + 2 * (kc 0 j * I1 (ka j) / W0)
    simp only [bc, ba, mem_range.1 h, if_true, show I1 = II from rfl, show W0 = w0 from rfl]; /-> ⊢ … = -(2 / w0) * (kc 0 j * II (ka j)) * G (1 / (4 * ka j)) d + 2 * (kc 0 j * II (ka j) / w0) -/ ring
lemma multi (x : ℕ → ℝ) (k) (h : k ≤ 6) : (∑ j ∈ range (nJ * 4), x j) ^ k = ∑ t ∈ range (lv k), mult k t * ∏ j ∈ range (nJ * 4), x j ^ cnt k t j := by
  obtain ⟨a, b, c⟩ := fa F 5
  --> a : lv 0 = 1;  b : ∀ j < nJ * 4, cnt 0 0 j = 0
  --> c : ∀ k < 6, ∀ t < lv k, ∀ j < nJ * 4, ix k t j < lv (k + 1) ∧ ∀ l < nJ * 4, cnt (k + 1) (ix k t j) l = cnt k t l + if l = j then 1 else 0
  induction k with
  --> h : 0 ≤ 6
  --> ⊢ (∑ j ∈ range (nJ * 4), x j) ^ 0 = ∑ t ∈ range (lv 0), ↑(mult 0 t) * ∏ j ∈ range (nJ * 4), x j ^ cnt 0 t j
  | zero => rw [a, sum_range_one, prod_eq_one (by simp +contextual [b]), mult]; /-> ⊢ (∑ j ∈ range (nJ * 4), x j) ^ 0 = ↑(if 0 = 0 then 1 else if lv 0 ≤ 0 then 0 else ∑ s ∈ range (lv (0 - 1)), ∑ j ∈ range (nJ * 4), if ix (0 - 1) s j = 0 then mult (0 - 1) s else 0) * 1 -/ simp
  | succ k ih =>
    --> ih : k ≤ 6 → (∑ j ∈ range (nJ * 4), x j) ^ k = ∑ t ∈ range (lv k), ↑(mult k t) * ∏ j ∈ range (nJ * 4), x j ^ cnt k t j
    --> h : k + 1 ≤ 6
    --> ⊢ (∑ j ∈ range (nJ * 4), x j) ^ (k + 1) = ∑ t ∈ range (lv (k + 1)), ↑(mult (k + 1) t) * ∏ j ∈ range (nJ * 4), x j ^ cnt (k + 1) t j
    rw [pow_succ, ih (by omega), sum_mul_sum, sum_congr (s₁ := range (lv (k + 1))) rfl fun t ht => by rw [mult, if_neg (by simp), if_neg (mem_range.1 ht).not_ge]]
    --> ⊢ ∑ i ∈ range (lv k), ∑ j ∈ range (nJ * 4), (↑(mult k i) * ∏ j ∈ range (nJ * 4), x j ^ cnt k i j) * x j = ∑ t ∈ range (lv (k + 1)), ↑(∑ s ∈ range (lv (k + 1 - 1)), ∑ j ∈ range (nJ * 4), if ix (k + 1 - 1) s j = t then mult (k + 1 - 1) s else 0) * …
    simp only [Nat.add_sub_cancel, Nat.cast_sum, sum_mul, sum_comm (s := range (lv (k + 1)))]; congr! 2 with t ht j hj
    --> t : ℕ;  ht : t ∈ range (lv k);  j : ℕ;  hj : j ∈ range (nJ * 4)
    --> ⊢ (↑(mult k t) * ∏ j ∈ range (nJ * 4), x j ^ cnt k t j) * x j = ∑ x_1 ∈ range (lv (k + 1)), ↑(if ix k t j = x_1 then mult k t else 0) * ∏ j ∈ range (nJ * 4), x j ^ cnt (k + 1) x_1 j
    obtain ⟨p, q⟩ := c k h t (mem_range.1 ht) j (mem_range.1 hj)
    --> p : ix k t j < lv (k + 1)
    --> q : ∀ l < nJ * 4, cnt (k + 1) (ix k t j) l = cnt k t l + if l = j then 1 else 0
    simp [p]; rw [eq_comm, prod_congr rfl fun l hl => by rw [q l (mem_range.1 hl)]]; /-> ⊢ ↑(mult k t) * ∏ l ∈ range (nJ * 4), x l ^ (cnt k t l + if l = j then 1 else 0) = … -/ simp [pow_add, prod_mul_distrib, -mul_ite, mem_range.1 hj, mul_assoc]
lemma Hn_eq {z} (hz : z < 2) (d e) : Hn ur (2 * z + 4) d e = ∑ t ∈ range (lv (2 * z + 4)), ρσ * hW z t * II (hS z t) * (G (hB z t 1) d * G (hB z t 2) e * G (hC z t) (d - e)) := by
  have p (t h) := ((fa F 6) z hz t (mem_range.1 h)).1
  --> p : ∀ t ∈ range (lv (2 * z + 4)), 0 < hS z t
  rw [Hn, ← integral_const_mul]
  --> ⊢ ∫ (a : Space), ρσ * (ur a - ur (a - d) - (ur (a - e) - ur (a - (e + d)))) ^ (2 * z + 4) = …
  refine ((HI.sum fun t h => ((hi_G' (p t h) ((hS z t)⁻¹ • ((hA z t 1 + hA z t 3) • d + (hA z t 2 + hA z t 3) • e))).mul (G (hB z t 1) d * G (hB z t 2) e * G (hC z t) (d - e))).mul (ρσ * hW z t)).cg (fun x => ?_) (by congr! 1; ring)).e
  --> x : Space
  --> ⊢ ∑ i ∈ range (lv (2 * z + 4)), ρσ * hW z i * (G (hB z i 1) d * G (hB z i 2) e * G (hC z i) (d - e) * G (hS z i) ((hS z i)⁻¹ • ((hA z i 1 + hA z i 3) • d + (hA z i 2 + hA z i 3) • e) - x)) = ρσ * (ur x - ur (x - d) - (ur (x - e) - ur (x - (e + d)))) ^ (2 * z + 4)
  let E (a : ℕ → ℝ) := G (a 0) x * G (a 1) (x - d) * G (a 2) (x - e) * G (a 3) (x - (e + d))
  have : ur x - ur (x - d) - (ur (x - e) - ur (x - (e + d))) = ∑ j ∈ range (nJ * 4), sc j * E (sa j) := by
    refine .trans ?_ (sum_flat nJ 4 fun j c => Numerics.uc j * (if c = 1 ∨ c = 2 then -1 else 1) * E fun l => if c = l then ua j else 0).symm
    --> ⊢ … = ∑ i ∈ range nJ, ∑ j ∈ range 4, (Numerics.uc i * if j = 1 ∨ j = 2 then -1 else 1) * E fun l => if j = l then ua i else 0
    simp only [ur, ← sum_sub_distrib]; congr! 1; simp [sum_range_succ, E]; /-> a✝ : x✝ ∈ range nJ  ⊢ Numerics.uc x✝ * G (ua x✝) x - Numerics.uc x✝ * G (ua x✝) (x - d) - (Numerics.uc x✝ * G (ua x✝) (x - e) - Numerics.uc x✝ * G (ua x✝) (x - (e + d))) = Numerics.uc x✝ * G (ua x✝) x + -(Numerics.uc x✝ * G (ua x✝) (x - d)) + -(Numerics.uc x✝ * G (ua x✝) (x - e)) + Numerics.uc x✝ * G (ua x✝) (x - (e + d)) -/ ring
  rw [this, multi F _ _ (by omega), mul_sum]; congr! 1 with t h
  --> t : ℕ;  h : t ∈ range (lv (2 * z + 4))
  --> ⊢ ρσ * hW z t * (G (hB z t 1) d * G (hB z t 2) e * G (hC z t) (d - e) * G (hS z t) ((hS z t)⁻¹ • ((hA z t 1 + hA z t 3) • d + (hA z t 2 + hA z t 3) • e) - x)) = ρσ * (↑(mult (2 * z + 4) t) * ∏ j ∈ range (nJ * 4), (sc j * E (sa j)) ^ cnt (2 * z + 4) t j)
  have g (c y) : ∏ j ∈ range (nJ * 4), G (sa j c) y ^ cnt (2 * z + 4) t j = G (hA z t c) y := by simp [G, hA, ← Real.exp_nat_mul, ← Real.exp_sum, sum_mul, mul_assoc]
  simp only [mul_pow, prod_mul_distrib, E, g, hW, mul_assoc]; congr 3
  --> ⊢ G (hB z t 1) d * (G (hB z t 2) e * (G (hC z t) (d - e) * …)) = G (hA z t 0) x * (G (hA z t 1) (x - d) * (G (hA z t 2) (x - e) * G (hA z t 3) (x - (e + d))))
  have := p t h
  --> this : 0 < hS z t
  simp only [hB, hC, hS] at this ⊢; /-> this : 0 < hA z t 0 + hA z t 1 + hA z t 2 + hA z t 3  ⊢ (long) -/ gs
lemma Hn_le {z} (hz : z < 2) (d e) : 0 ≤ Hn ur (2 * z + 4) d e ∧ Hn ur (2 * z + 4) d e ≤ CH := by
  have r := ρσ_pos
  --> r : 0 < ρσ
  have n (x : ℝ) : 0 ≤ x ^ (2 * z + 4) := Even.pow_nonneg (by grind) _
  have H (s) := (ur_hi F).comp (measurePreserving_sub_right _ s)
  --> H : ∀ (s : Space), HI (fun x => ur (x - s)) (uu 0 / ρσ)
  have T := (((ur_hi F).add (H d)).add ((H e).add (H (e + d)))).mul (2 ^ 5)
  --> T : HI (fun x => 2 ^ 5 * (ur x + ur (x - d) + (ur (x - e) + ur (x - (e + d))))) (2 ^ 5 * (uu 0 / ρσ + uu 0 / ρσ + (uu 0 / ρσ + uu 0 / ρσ)))
  refine ⟨mul_nonneg r.le (integral_nonneg fun _ => n _), (mul_le_mul_of_nonneg_left (integral_mono_of_nonneg (.of_forall fun _ => n _) T.i (.of_forall fun x => ?_)) r.le).trans_eq (by rw [T.e]; simp [uu, CH]; field_simp; /-> ⊢ 2 ^ 5 * uh 0 * (1 + 1) ^ 2 = uh 0 * 128 -/ ring)⟩
  --> x : Space
  --> ⊢ (fun x => (ur x - ur (x - d) - (ur (x - e) - ur (x - (e + d)))) ^ (2 * z + 4)) x ≤ (fun x => 2 ^ 5 * (ur x + ur (x - d) + (ur (x - e) + ur (x - (e + d))))) x
  have := ur_01 F x; have := ur_01 F (x - d); have := ur_01 F (x - e); have := ur_01 F (x - (e + d))
  --> this✝² : 0 ≤ ur x ∧ ur x ≤ 1;  this✝¹ : 0 ≤ ur (x - d) ∧ ur (x - d) ≤ 1
  --> this✝ : 0 ≤ ur (x - e) ∧ ur (x - e) ≤ 1;  this : 0 ≤ ur (x - (e + d)) ∧ ur (x - (e + d)) ≤ 1
  refine (le_abs_self _).trans ?_
  --> ⊢ |(fun x => (ur x - ur (x - d) - (ur (x - e) - ur (x - (e + d)))) ^ (2 * z + 4)) x| ≤ (fun x => 2 ^ 5 * (ur x + ur (x - d) + (ur (x - e) + ur (x - (e + d))))) x
  dsimp only; rw [abs_pow, pow_succ]; /-> ⊢ |ur x - ur (x - d) - (ur (x - e) - ur (x - (e + d)))| ^ (2 * z + 3) * |ur x - ur (x - d) - (ur (x - e) - ur (x - (e + d)))| ≤ … -/ refine mul_le_mul (pow_le_pow_left₀ (abs_nonneg _) (b := 2) ?_ _ |>.trans (pow_le_pow_right₀ ?_ ?_)) ?_ ?_ ?_ <;> first | (rw [abs_le]; constructor <;> linarith) | omega | norm_num
lemma jn_le (z) (hz : z < 2) : ∃ f : Space → ℝ, GE (fun x => pp x * f x) (Phi z) ∧ ∀ d, 0 ≤ jn ur (2 * z + 4) d ∧ jn ur (2 * z + 4) d ≤ CH ∧ jn ur (2 * z + 4) d ≤ f d := by
  have r := ρσ_pos
  --> r : 0 < ρσ
  have p (t h i k) := ((fa F 6) z hz t (mem_range.1 h)).2 i (mem_range.1 k)
  --> p : ∀ t ∈ range (lv (2 * z + 4)), ∀ i ∈ range nPm, 0 < hB z t 2 + pe i + hC z t ∧ -eta < ja z t i
  have n (d e) : 0 ≤ pp e * _ := mul_nonneg (sq_nonneg _) (Hn_le F hz d e).1
  --> n : ∀ (d e : Space), 0 ≤ pp e * Hn ur (2 * z + 4) d e
  refine ⟨fun d => ρσ * (∑ t ∈ range (lv (2 * z + 4)), ∑ i ∈ range nPm, jw z t i * G (ja z t i) d) + CH / 10 ^ 8, fun a l => ?_, fun d => ⟨mul_nonneg r.le (integral_nonneg (n d)), ?_, ?_⟩⟩
  --> a : ℝ;  l : eta < a
  --> ⊢ HI (fun x => G a x * (fun x => pp x * (fun d => ρσ * ∑ t ∈ range (lv (2 * z + 4)), ∑ i ∈ range nPm, jw z t i * G (ja z t i) d + CH / 10 ^ 8) x) x) (Phi z a)
  · have H {a} := Ps_hi (a := a)
    --> H : ∀ {a : ℝ}, 0 < a → HI (fun x => G a x * pp x) (Ps a)
    refine (((HI.sum fun t h => HI.sum fun i k => (H (a := a + ja z t i) (by linarith [p t h i k])).mul (jw z t i)).mul ρσ).add ((H (eta_pos.trans l)).mul (CH / 10 ^ 8))).cg (fun x => ?_) rfl
    --> x : Space
    --> ⊢ ρσ * ∑ i ∈ range (lv (2 * z + 4)), ∑ i_1 ∈ range nPm, jw z i i_1 * (G (a + ja z i i_1) x * pp x) + CH / 10 ^ 8 * (G a x * pp x) = …
    simp only [G_add, mul_right_comm _ _ (pp x), mul_left_comm (jw ..), ← mul_sum]; /-> ⊢ ρσ * (G a x * pp x * ∑ i ∈ range (lv (2 * z + 4)), ∑ i_1 ∈ range nPm, jw z i i_1 * G (ja z i i_1) x) + CH / 10 ^ 8 * (G a x * pp x) = G a x * (pp x * (ρσ * ∑ t ∈ range (lv (2 * z + 4)), ∑ i ∈ range nPm, jw z t i * G (ja z t i) x + CH / 10 ^ 8)) -/ ring
  --> d : Space  ⊢ jn ur (2 * z + 4) d ≤ CH
  · grw [jn, integral_mono_of_nonneg (.of_forall (n d)) (pp_hi.i.mul_const CH) (.of_forall fun e => mul_le_mul_of_nonneg_left (Hn_le F hz d e).2 (sq_nonneg _))]
    --> ⊢ ρσ * ∫ (a : Space), pp a * CH ≤ CH
    simp [integral_mul_const, pp_hi.e, r.ne']
  --> d : Space
  --> ⊢ jn ur (2 * z + 4) d ≤ (fun d => ρσ * ∑ t ∈ range (lv (2 * z + 4)), ∑ i ∈ range nPm, jw z t i * G (ja z t i) d + CH / 10 ^ 8) d
  refine maj (P_maj F · |>.1) (P_maj F · |>.2) (Hn_le F hz d · |>.1) (Hn_le F hz d · |>.2) (Hn_eq F hz d · |>.le) ?_
  --> ⊢ HI (fun x => (∑ j ∈ range nPm, pc 0 j * G (pe j) x) * ∑ t ∈ range (lv (2 * z + 4)), ρσ * hW z t * II (hS z t) * (G (hB z t 1) d * G (hB z t 2) x * G (hC z t) (d - x))) (∑ t ∈ range (lv (2 * z + 4)), …)
  simp only [mul_sum]; simp only [sum_mul]
  --> ⊢ HI (fun x => ∑ x_1 ∈ range (lv (2 * z + 4)), ∑ i ∈ range nPm, pc 0 i * G (pe i) x * (ρσ * hW z x_1 * II (hS z x_1) * (G (hB z x_1 1) d * G (hB z x_1 2) x * G (hC z x_1) (d - x)))) …
  exact HI.sum fun t h => HI.sum fun i k => ((star2 (p t h i k).1 0 d).mul (ρσ * hW z t * II (hS z t) * pc 0 i * G (hB z t 1) d)).cg (fun e => by simp [G_add]; /-> t : ℕ;  h : t ∈ range (lv (2 * z + 4));  i : ℕ;  k : i ∈ range nPm;  e : Space  ⊢ ρσ * hW z t * II (hS z t) * pc 0 i * G (hB z t 1) d * (G (hB z t 2) e * G (pe i) e * G (hC z t) (d - e)) = pc 0 i * G (pe i) e * (ρσ * hW z t * II (hS z t) * (G (hB z t 1) d * G (hB z t 2) e * G (hC z t) (d - e))) -/ ring)
    (by simp [jw, ja, G_add, show I1 = II from rfl, show RS = ρσ from rfl]; /-> t : ℕ;  h : t ∈ range (lv (2 * z + 4));  i : ℕ;  k : i ∈ range nPm  ⊢ ρσ * hW z t * II (hS z t) * pc 0 i * G (hB z t 1) d * (G ((hB z t 2 + pe i) * hC z t / (hB z t 2 + pe i + hC z t)) d * II (hB z t 2 + pe i + hC z t)) = ρσ * hW z t * II (hS z t) * pc 0 i * II (hB z t 2 + pe i + hC z t) * (G (hB z t 1) d * G ((hB z t 2 + pe i) * hC z t / (hB z t 2 + pe i + hC z t)) d) -/ ring)
lemma m6_lt : m6 uu ur < pd 21 := by
  obtain ⟨f, hf, a⟩ := jn_le F 0 (by simp)
  --> f : Space → ℝ;  hf : GE (fun x => pp x * f x) (Phi 0)
  --> a : ∀ (d : Space), 0 ≤ jn ur (2 * 0 + 4) d ∧ jn ur (2 * 0 + 4) d ≤ CH ∧ jn ur (2 * 0 + 4) d ≤ f d
  obtain ⟨g, hg, b⟩ := jn_le F 1 (by simp)
  --> g : Space → ℝ;  hg : GE (fun x => pp x * g x) (Phi 1)
  --> b : ∀ (d : Space), 0 ≤ jn ur (2 * 1 + 4) d ∧ jn ur (2 * 1 + 4) d ≤ CH ∧ jn ur (2 * 1 + 4) d ≤ g d
  have k : ∀ j ∈ range (nKm + 1), 0 ≤ ba j := fun j _ => by unfold ba; split_ifs with h; have := ((fa F 3).2.1 j h).1; positivity; /-> j : ℕ;  x✝ : j ∈ range (nKm + 1);  h : ¬j < nKm  ⊢ 0 ≤ 0 -/ rfl
  have h : Numerics.eta < 1000 * Numerics.eta := by linarith [eta_pos]
  have P : GE pp Ps := fun a h => Ps_hi (eta_pos.trans h)
  refine lt_of_le_of_lt (maj (p := fun x => 1.0002 * G (1000 * Numerics.eta) x * pp x)
    (k := fun x => 1 / 2 * g x + 7.5 * (f x * ∑ j ∈ range (nKm + 1), bc j * G (ba j) x) + 15 * (∑ j ∈ range (nKm + 1), bc j * G (ba j) x) ^ 3)
    (fun x => by unfold pp; positivity) (fun x h => le_mul_of_one_le_left (sq_nonneg _) (by rw [G, neg_mul, Numerics.eta]; grw [← Real.add_one_le_exp, h]; norm_num)) ?_ ?_ ?_
    ((((((hg _ h).mul (1 / 2)).add ((hf.mul bc k _ h).mul 7.5)).add ((((P.mul bc k).mul bc k).mul bc k _ h).mul 15)).mul 1.0002).cg (fun _ => by ring) rfl)) (fa F 9)
  --> ⊢ ∀ (x : Space), 0 ≤ jn ur 6 x / 2 + 7.5 * (jn ur 4 x * κ2 uu x) + 15 * κ2 uu x ^ 3
  all_goals intro d; obtain ⟨_, _, _⟩ := a d; obtain ⟨_, _, _⟩ := b d; obtain ⟨_, _, _⟩ := κ2_le F d; simp only [Nat.reduceMul, Nat.reduceAdd] at *
  --> a : ∀ (d : Space), 0 ≤ jn ur 4 d ∧ jn ur 4 d ≤ CH ∧ jn ur 4 d ≤ f d
  --> b : ∀ (d : Space), 0 ≤ jn ur 6 d ∧ jn ur 6 d ≤ CH ∧ jn ur 6 d ≤ g d;  d : Space
  --> left✝⁵ : 0 ≤ jn ur 4 d;  left✝⁴ : jn ur 4 d ≤ CH;  right✝² : jn ur 4 d ≤ f d;  left✝³ : 0 ≤ jn ur 6 d
  --> left✝² : jn ur 6 d ≤ CH;  right✝¹ : jn ur 6 d ≤ g d;  left✝¹ : 0 ≤ κ2 uu d;  left✝ : κ2 uu d ≤ 4 * sg
  --> right✝ : κ2 uu d ≤ ∑ j ∈ range (nKm + 1), bc j * G (ba j) d
  --> ⊢ 0 ≤ jn ur 6 d / 2 + 7.5 * (jn ur 4 d * κ2 uu d) + 15 * κ2 uu d ^ 3
  · positivity
  --> a : ∀ (d : Space), 0 ≤ jn ur 4 d ∧ jn ur 4 d ≤ CH ∧ jn ur 4 d ≤ f d
  --> b : ∀ (d : Space), 0 ≤ jn ur 6 d ∧ jn ur 6 d ≤ CH ∧ jn ur 6 d ≤ g d;  d : Space
  --> left✝⁵ : 0 ≤ jn ur 4 d;  left✝⁴ : jn ur 4 d ≤ CH;  right✝² : jn ur 4 d ≤ f d;  left✝³ : 0 ≤ jn ur 6 d
  --> left✝² : jn ur 6 d ≤ CH;  right✝¹ : jn ur 6 d ≤ g d;  left✝¹ : 0 ≤ κ2 uu d;  left✝ : κ2 uu d ≤ 4 * sg
  --> right✝ : κ2 uu d ≤ ∑ j ∈ range (nKm + 1), bc j * G (ba j) d
  --> ⊢ jn ur 6 d / 2 + 7.5 * (jn ur 4 d * κ2 uu d) + 15 * κ2 uu d ^ 3 ≤ CH / 2 + 7.5 * (CH * (4 * sg)) + 15 * (4 * sg) ^ 3
  · gcongr; /-> ⊢ 0 ≤ CH -/ linarith
  --> a : ∀ (d : Space), 0 ≤ jn ur 4 d ∧ jn ur 4 d ≤ CH ∧ jn ur 4 d ≤ f d
  --> b : ∀ (d : Space), 0 ≤ jn ur 6 d ∧ jn ur 6 d ≤ CH ∧ jn ur 6 d ≤ g d;  d : Space
  --> left✝⁵ : 0 ≤ jn ur 4 d;  left✝⁴ : jn ur 4 d ≤ CH;  right✝² : jn ur 4 d ≤ f d;  left✝³ : 0 ≤ jn ur 6 d
  --> left✝² : jn ur 6 d ≤ CH;  right✝¹ : jn ur 6 d ≤ g d;  left✝¹ : 0 ≤ κ2 uu d;  left✝ : κ2 uu d ≤ 4 * sg
  --> right✝ : κ2 uu d ≤ ∑ j ∈ range (nKm + 1), bc j * G (ba j) d
  --> ⊢ jn ur 6 d / 2 + 7.5 * (jn ur 4 d * κ2 uu d) + 15 * κ2 uu d ^ 3 ≤ 1 / 2 * g d + 7.5 * (f d * ∑ j ∈ range (nKm + 1), bc j * G (ba j) d) + 15 * (∑ j ∈ range (nKm + 1), bc j * G (ba j) d) ^ 3
  · gcongr ?_ + _ * (?_ * ?_) + _ * ?_ ^ 3 <;> linarith
lemma tails {q : Space} (h : 40000 ≤ ‖q‖) : uu q ≤ pd 16 * G (al / 2) q ∧ Vh q ≤ pd 16 * G (al / 2) q := by
  obtain ⟨-, a, b : vv ≤ 1, -⟩ := fa F 7
  --> a : 20 * rexp (-(AL / 2) * 40000 ^ 2) ≤ pd 16;  b : vv ≤ 1
  have := al_pos
  --> this : 0 < al
  have k : 20 * G al q ≤ pd 16 * G (al / 2) q := by
    grw [← a, show AL = al from rfl]; nth_rw 1 [← add_halves al, G_add, ← mul_assoc, G]; simp only [neg_mul]; /-> ⊢ 20 * rexp (-(al / 2 * ‖q‖ ^ 2)) * G (al / 2) q ≤ 20 * rexp (-(al / 2 * 40000 ^ 2)) * G (al / 2) q -/ gcongr
  refine ⟨(uu_al F q).trans k, (Vh_le (by simp) h).trans (le_trans ?_ k)⟩
  --> ⊢ Vc 40000 * G al q ≤ 20 * G al q
  grw [Vc, b, ← le_max_left]; gcongr; /-> ⊢ 1 / 40000 ^ 2 ≤ 20 -/ norm_num
lemma t_pos : 0 < pd 16 := lt_of_lt_of_le (by positivity) (fa F 7).2.1
lemma VI_le (k) : w0⁻¹ * ∫ q, vf k (Vh q) ≤ VI k := by
  have := (pok F).pos 5; have := (pok F).pos 7
  --> this✝ : 0 < pu 5;  this : 0 < pu 7
  have a (x) (h : 0 ≤ x) : |vf k x| ≤ x := by
    unfold vf; split_ifs; grind only [abs, max_def]; /-> h✝¹ : ¬k = 6;  h✝ : k = 8  ⊢ |max 0 (x - pu 7)| ≤ x -/ grind only [abs, max_def]
    --> h✝¹ : ¬k = 6;  h✝ : ¬k = 8  ⊢ |min x (pu 7) ^ 2| ≤ x
    rw [abs_sq, sq]; /-> ⊢ min x (pu 7) * min x (pu 7) ≤ x -/ exact (mul_le_of_le_one_right (by positivity) (min_le_of_right_le (fa F 1).2.2.2.2)).trans (min_le_left ..)
  refine quad1 (Vh_pf.fn (vf k) (by unfold vf; split_ifs <;> fun_prop) a).1 (qn_mono nV) (qn_0 _) nV _ (t_pos F).le (half_pos al_pos) (fun i _ q h _ => ?_)
    fun q h => ((le_abs_self _).trans (a _ (Vh_nn q))).trans (tails F ((qn_top (fa F 0).2.2.2.2.2).trans h)).2
  --> i : ℕ;  x✝¹ : i < nV;  q : Space;  h : qn nV i ≤ ‖q‖;  x✝ : ‖q‖ ≤ qn nV (i + 1)
  --> ⊢ vf k (Vh q) ≤ vf k (Vu (qn nV i))
  have : Vh q ≤ Vu (qn nV i) := (Vh_le (qn_nn ..) h).trans (mul_le_mul_of_nonneg_left (by have := qn_nn nV i; simp only [G, al, AL, neg_mul]; gcongr) (Vc_nn _))
  have := Vh_nn q
  --> this : 0 ≤ Vh q
  unfold vf; /-> ⊢ (if k = 6 then max 0 (Vh q - pu 5) else if k = 8 then max 0 (Vh q - pu 7) else min (Vh q) (pu 7) ^ 2) ≤ if k = 6 then max 0 (Vu (qn nV i) - pu 5) else if k = 8 then max 0 (Vu (qn nV i) - pu 7) else min (Vu (qn nV i)) (pu 7) ^ 2 -/ split_ifs <;> gcongr
lemma Lm_le (j q x) : 0 ≤ Lm uu j q x ∧ Lm uu j q x ≤ uu x * 8000 := by
  have a (x) := And.intro ((uu_pf F).nn x) (uu_20 F x)
  --> a : ∀ (x : Space), 0 ≤ uu x ∧ uu x ≤ 20
  have b (x : Space) := And.intro (S0_nn (norm_nonneg x)) (S0_le (norm_nonneg x))
  --> b : ∀ (x : Space), 0 ≤ S0 ‖x‖ ∧ S0 ‖x‖ ≤ 1
  have c := pf_le j (a x) (a (q - x)) (b x) (b (q - x)) (b q).1
  --> c : 0 ≤ pf j (uu x) (uu (q - x)) (S0 ‖x‖) (S0 ‖q - x‖) (S0 ‖q‖) ∧ pf j (uu x) (uu (q - x)) (S0 ‖x‖) (S0 ‖q - x‖) (S0 ‖q‖) ≤ ph j 20 20 1 1 1 (1 + 1)
  exact ⟨mul_nonneg (a x).1 c.1, mul_le_mul_of_nonneg_left (c.2.trans (by unfold ph; split_ifs <;> norm_num)) (a x).1⟩
lemma Λ_le0 (j q) : 0 ≤ Λ uu j q ∧ Λ uu j q ≤ 8000 := by
  have := w0_pos
  --> this : 0 < w0
  refine ⟨mul_nonneg (by positivity) (integral_nonneg (Lm_le F j q · |>.1)), ?_⟩
  --> ⊢ Λ uu j q ≤ 8000
  grw [Λ, integral_mono (Lm_int (uu_pf F) j q) (Integrable.mul_const (by simpa using (uu_ft F 0).re.i) _) (Lm_le F j q · |>.2), integral_mul_const, ← mul_assoc, uu_int F, one_mul]
lemma Λ_le {c x y} (H : lamt c x y = 0) (x0 : 0 ≤ x) {q : Space} (l1 : x ≤ ‖q‖) (l2 : ‖q‖ ≤ y) (j) (hj : j < 4) : Λ uu j q ≤ LB j c := by
  simp only [lamt, sum_eq_zero_iff, mem_range, ite_eq_left_iff, one_ne_zero, imp_false, not_not] at H
  obtain ⟨-, -, a0, b0, -⟩ := fa F 0
  --> a0 : 0 < nA;  b0 : 0 < nB
  obtain ⟨n, hn, e⟩ := ex_unit q
  --> n : Space;  hn : ‖n‖ = 1;  e : ∀ (x : Space), inner ℝ q x = ‖q‖ * inner ℝ n x
  have an0 (i) : 0 ≤ an i := by unfold an; /-> ⊢ 0 ≤ 3 * (↑i / ↑nA) + 9 * (↑i / ↑nA) ^ 16 + 48 * (↑i / ↑nA) ^ 200 -/ positivity
  have t := (fa F 7).1
  --> t : 20 * rexp (-pd 11 * an nA ^ 2) ≤ pd 17
  refine le_trans (quad2 (g := an) (t := tn) (Lm_int (uu_pf F) j q) hn (fun _ _ _ => by unfold an; gcongr) (by simp [an]) a0 b0 (fun _ _ _ => by unfold tn; gcongr) (by norm_num [tn]) (by simp [tn, b0.ne'])
    _ (fun _ _ => abs_nonneg _) (by grw [← t]; positivity : 0 ≤ pd 17 * 8000) (ke_pos F) (fun i l p h1 h2 h3 h4 => ?_) fun p h => ?_) (H j hj) <;> clear H
  swap
  --> p : Space;  h : an nA ≤ ‖p‖  ⊢ Lm uu j q p ≤ pd 17 * 8000 * G (pd 11) p
  · have := ke_pos F; have := an0 nA
    --> this✝ : 0 < pd 11;  this : 0 ≤ an nA
    grw [(Lm_le F ..).2, uu_le F le_rfl, ← t, two_mul, G_add, ← mul_assoc, mul_right_comm]; simp only [G, neg_mul]; /-> ⊢ 20 * rexp (-(pd 11 * ‖p‖ ^ 2)) * 8000 * rexp (-(pd 11 * ‖p‖ ^ 2)) ≤ 20 * rexp (-(pd 11 * an nA ^ 2)) * 8000 * rexp (-(pd 11 * ‖p‖ ^ 2)) -/ gcongr
  --> i l : ℕ;  p : Space;  h1 : an i ≤ ‖p‖;  h2 : ‖p‖ ≤ an (i + 1);  h3 : tn l * ‖p‖ ≤ inner ℝ n p
  --> h4 : inner ℝ n p ≤ tn (l + 1) * ‖p‖  ⊢ (long)
  have t1 (l) : 0 ≤ 1 - tn l := by simp [tn]
  have := an0 i; have := an0 (i + 1); have := t1 l; have := t1 (l + 1)
  --> this✝² : 0 ≤ an i;  this✝¹ : 0 ≤ an (i + 1);  this✝ : 0 ≤ 1 - tn l;  this : 0 ≤ 1 - tn (l + 1)
  --> ⊢ (long)
  have E := norm_sub_sq_real q p
  --> E : ‖q - p‖ ^ 2 = ‖q‖ ^ 2 - 2 * inner ℝ q p + ‖p‖ ^ 2  ⊢ (long)
  rw [e] at E
  --> E : ‖q - p‖ ^ 2 = ‖q‖ ^ 2 - 2 * (‖q‖ * inner ℝ n p) + ‖p‖ ^ 2  ⊢ (long)
  have A : max 0 (max (an i - y) (x - an (i + 1))) ^ 2 + an i * (2 * x * (1 - tn (l + 1))) ≤ ‖q - p‖ ^ 2 := by
    trans |‖p‖ - ‖q‖| ^ 2 + ‖p‖ * (2 * ‖q‖ * (1 - tn (l + 1)))
    --> ⊢ … ≤ |‖p‖ - ‖q‖| ^ 2 + ‖p‖ * (2 * ‖q‖ * (1 - tn (l + 1)))
    · gcongr; /-> ⊢ max 0 (max (an i - y) (x - an (i + 1))) ≤ |‖p‖ - ‖q‖| -/ grind only [abs, max_def]
    --> ⊢ |‖p‖ - ‖q‖| ^ 2 + ‖p‖ * (2 * ‖q‖ * (1 - tn (l + 1))) ≤ ‖q - p‖ ^ 2
    · grw [E, h4, sq_abs]; /-> ⊢ (‖p‖ - ‖q‖) ^ 2 + ‖p‖ * (2 * ‖q‖ * (1 - tn (l + 1))) ≤ ‖q‖ ^ 2 - 2 * (‖q‖ * (tn (l + 1) * ‖p‖)) + ‖p‖ ^ 2 -/ linarith
  have B : ‖q - p‖ ^ 2 ≤ max (an (i + 1) - x) (y - an i) ^ 2 + an (i + 1) * (2 * y * (1 - tn l)) := by
    trans |‖p‖ - ‖q‖| ^ 2 + ‖p‖ * (2 * ‖q‖ * (1 - tn l))
    --> ⊢ ‖q - p‖ ^ 2 ≤ |‖p‖ - ‖q‖| ^ 2 + ‖p‖ * (2 * ‖q‖ * (1 - tn l))
    · grw [E, ← h3, sq_abs]; /-> ⊢ ‖q‖ ^ 2 - 2 * (‖q‖ * (tn l * ‖p‖)) + ‖p‖ ^ 2 ≤ (‖p‖ - ‖q‖) ^ 2 + ‖p‖ * (2 * ‖q‖ * (1 - tn l)) -/ linarith
    --> ⊢ |‖p‖ - ‖q‖| ^ 2 + ‖p‖ * (2 * ‖q‖ * (1 - tn l)) ≤ …
    · gcongr; /-> ⊢ |‖p‖ - ‖q‖| ≤ max (an (i + 1) - x) (y - an i) -/ grind only [abs, max_def]
  have s (x : Space) {y} (h : ‖x‖ ≤ y) : 0 ≤ S0 ‖x‖ ∧ S0 ‖x‖ ≤ Sf y := ⟨S0_nn (norm_nonneg x), S0_mono (norm_nonneg x) h⟩
  have s1 := s _ h2; have s2 := s _ (Real.le_sqrt_of_sq_le B); have s3 := s _ l2
  --> s1 : 0 ≤ S0 ‖p‖ ∧ S0 ‖p‖ ≤ Sf (an (i + 1))
  --> s2 : 0 ≤ S0 ‖q - p‖ ∧ S0 ‖q - p‖ ≤ Sf √(max (an (i + 1) - x) (y - an i) ^ 2 + an (i + 1) * (2 * y * (1 - tn l)))
  --> s3 : 0 ≤ S0 ‖q‖ ∧ S0 ‖q‖ ≤ Sf y  ⊢ (long)
  have r1 : Sf _ ≤ _ := S0_mono (an0 i) h1
  --> r1 : Sf (an i) ≤ S0 ‖p‖  ⊢ (long)
  have r2 : Sf _ ≤ _ := S0_mono (Real.sqrt_nonneg _) (Real.sqrt_le_iff.2 ⟨norm_nonneg _, A⟩)
  --> r2 : Sf √(max 0 (max (an i - y) (x - an (i + 1))) ^ 2 + an i * (2 * x * (1 - tn (l + 1)))) ≤ S0 ‖q - p‖
  --> ⊢ (long)
  have r3 : Sf _ ≤ _ := S0_mono x0 l1
  --> r3 : Sf x ≤ S0 ‖q‖  ⊢ (long)
  have D {a b c x y z : ℝ} (h : a ≤ x) (k : b ≤ y) (l : z ≤ c) := sub_le_sub (add_le_add h k) l
  --> D : ∀ {a b c x y z : ℝ}, a ≤ x → b ≤ y → z ≤ c → a + b - c ≤ x + y - z  ⊢ (long)
  have P := ph_mono j ⟨uh_nn F _, uh_mono F (pow_le_pow_left₀ (an0 i) h1 2)⟩ ⟨uh_nn F _, uh_mono F A⟩ s1 s2
    ⟨le_max_left .., max_le_max_left 0 (min_le_min (min_le_min s1.2 (min_le_min s2.2 s3.2)) (min_le_min (D s1.2 s2.2 r3) (min_le_min (D s1.2 s3.2 r2) (D s2.2 s3.2 r1))))⟩ ⟨le_max_left .., max_le_max_left 0 (D s1.2 s2.2 r3)⟩
  exact (mul_le_mul (uh_mono F (pow_le_pow_left₀ (an0 i) h1 2)) P.2 P.1 (uh_nn F _)).trans (le_abs_self _)
lemma Ef_le {q : Space} {g s u V w k s' u' V' x : ℝ} (L : ℕ → ℝ) (g0 : 0 ≤ g) (g1 : g ≤ 1) (u0 : 0 ≤ u) (V0 : 0 ≤ V) (hs : S0 ‖q‖ ≤ s) (hs1 : s ≤ 1) (hu : uu q ≤ u * g) (hV : Vh q ≤ V * g) (hw : uu q * ‖q‖ ^ 2 ≤ w) (hk : Bl 1 q * ‖q‖ ^ 2 ≤ k)
    (hL : ∀ j < 4, Λ uu j q ≤ L j) (a : 0 ≤ s') (a' : s' ≤ S0 ‖q‖) (b : 0 ≤ u') (b' : u' ≤ uu q) (c : 0 ≤ V') (c' : V' ≤ Vh q) (d : 0 ≤ x) (d' : x ≤ xg (S0 ‖q‖) ‖q‖) :
    Ef pu uu q ≤ EP (Eo (s' * u') (s * u)) s u V w (L 0) (L 1) (L 2) (L 3) * g + eW pu (V * s) + k * pu 10 - eD pu s' s u' V' x := by
  have P := (pok F).pos
  --> P : ∀ (i : ℕ), 0 < pu i
  have := P 0; have := P 1; have := P 3; have := P 4; have := P 5; have := P 6; have := P 9; have := P 10; have := sub_nonneg.2 (pok F).c1; have := vv_pos
  --> this✝⁸ : 0 < pu 0;  this✝⁷ : 0 < pu 1;  this✝⁶ : 0 < pu 3;  this✝⁵ : 0 < pu 4;  this✝⁴ : 0 < pu 5
  --> this✝³ : 0 < pu 6;  this✝² : 0 < pu 9;  this✝¹ : 0 < pu 10;  this✝ : 0 ≤ 1 - pu 0;  this : 0 < vv
  have := a.trans a'; have := this.trans hs; have := b.trans b'; have := c.trans c'; have := sub_nonneg.2 hs1
  --> this✝³ : 0 ≤ S0 ‖q‖;  this✝² : 0 ≤ s;  this✝¹ : 0 ≤ uu q;  this✝ : 0 ≤ Vh q;  this : 0 ≤ 1 - s
  have := hu.trans (mul_le_of_le_one_right u0 g1); have := hV.trans (mul_le_of_le_one_right V0 g1)
  --> this✝ : uu q ≤ u;  this : Vh q ≤ V
  have l (j) (h : j < 4) := And.intro (hL j h) (And.intro (Λ_le0 F j q).1 ((Λ_le0 F j q).1.trans (hL j h)))
  --> l : ∀ j < 4, Λ uu j q ≤ L j ∧ 0 ≤ Λ uu j q ∧ 0 ≤ L j
  obtain ⟨_, _, _⟩ := l 0 (by simp); obtain ⟨_, _, _⟩ := l 1 (by simp); obtain ⟨_, _, _⟩ := l 2 (by simp); obtain ⟨_, _, _⟩ := l 3 (by simp)
  --> left✝⁷ : Λ uu 0 q ≤ L 0;  left✝⁶ : 0 ≤ Λ uu 0 q;  right✝³ : 0 ≤ L 0;  left✝⁵ : Λ uu 1 q ≤ L 1
  --> left✝⁴ : 0 ≤ Λ uu 1 q;  right✝² : 0 ≤ L 1;  left✝³ : Λ uu 2 q ≤ L 2;  left✝² : 0 ≤ Λ uu 2 q
  --> right✝¹ : 0 ≤ L 2;  left✝¹ : Λ uu 3 q ≤ L 3;  left✝ : 0 ≤ Λ uu 3 q;  right✝ : 0 ≤ L 3
  have ho : |1 - 2 * pu 1 * (S0 ‖q‖ * uu q)| ≤ Eo (s' * u') (s * u) := by rw [Eo, max_comm]; /-> ⊢ |1 - 2 * pu 1 * (S0 ‖q‖ * uu q)| ≤ max |1 - 2 * pu 1 * (s * u)| |1 - 2 * pu 1 * (s' * u')| -/ apply abs_le_max_abs_abs <;> gcongr
  generalize Eo _ _ = o at ho
  --> o : ℝ;  ho : |1 - 2 * pu 1 * (S0 ‖q‖ * uu q)| ≤ o
  --> ⊢ Ef pu uu q ≤ EP o s u V w (L 0) (L 1) (L 2) (L 3) * g + eW pu (V * s) + k * pu 10 - eD pu s' s u' V' x
  have := (abs_nonneg _).trans ho
  --> this : 0 ≤ o
  rw [show EP o s u V w (L 0) (L 1) (L 2) (L 3) = V * eA pu o s u V (L 0) (L 1) (L 3) + u * eB pu o s u V w (L 0) (L 2) from rfl, add_mul, mul_right_comm V, mul_right_comm u]
  --> ⊢ Ef pu uu q ≤ V * g * eA pu o s u V (L 0) (L 1) (L 3) + u * g * eB pu o s u V w (L 0) (L 2) + eW pu (V * s) + k * pu 10 - eD pu s' s u' V' x
  unfold Ef eE eA eB eW eD ecr el ey; gcongr
lemma Ef_int : w0⁻¹ * ∫ q, Ef pu uu q < pd 22 := by
  obtain ⟨c0, s0, -⟩ := fa F 0
  --> c0 : 0 < nC;  s0 : 0 < nS
  refine lt_of_le_of_lt (quad1 (Ef_lim (pok F) (uu_pf F) (uu_20 F) (uu_int F) (uu_sq F)).1 (qn_mono (nC * nS)) (qn_0 _) (nC * nS) _ (C := Numerics.CT) (abs_nonneg _) (half_pos al_pos) (fun i hi q h1 h2 => ?_) fun q h => ?_) (fa F 11)
  --> i : ℕ;  hi : i < nC * nS;  q : Space;  h1 : qn (nC * nS) i ≤ ‖q‖;  h2 : ‖q‖ ≤ qn (nC * nS) (i + 1)
  --> ⊢ Ef pu uu q ≤ EE (i / nS) (qn (nC * nS) i) (qn (nC * nS) (i + 1))
  · have L := Λ_le F ((fa F 12) (i / nS) ((Nat.div_lt_iff_lt_mul s0).2 hi)) (qn_nn ..) ((qn_mono _ (Nat.div_mul_le_self ..)).trans h1) (h2.trans (qn_mono _ (Nat.lt_div_mul_add s0)))
    --> L : ∀ j < 4, Λ uu j q ≤ LB j (i / nS)
    have x0 := qn_nn (nC * nS) i; have y0 := qn_nn (nC * nS) (i + 1)
    --> x0 : 0 ≤ qn (nC * nS) i;  y0 : 0 ≤ qn (nC * nS) (i + 1)
    generalize qn _ i = x at *; generalize qn _ (i + 1) = y at *
    --> x : ℝ;  h1 : x ≤ ‖q‖;  x0 : 0 ≤ x;  y : ℝ;  h2 : ‖q‖ ≤ y;  y0 : 0 ≤ y  ⊢ Ef pu uu q ≤ EE (i / nS) x y
    have := vv_pos; have := S0_nn x0; have := S0_mono x0 h1
    --> this✝¹ : 0 < vv;  this✝ : 0 ≤ S0 x;  this : S0 x ≤ S0 ‖q‖
    have u := uh_mono F (pow_le_pow_left₀ x0 h1 2)
    --> u : uh (‖q‖ ^ 2) ≤ uh (x ^ 2)
    refine (Ef_le F (LB · (i / nS)) zero_le_one le_rfl (uh_nn F (x ^ 2)) (V := Vu x) (w := uh (x ^ 2) * y ^ 2) (k := if x < 1 then y ^ 2 else 0) (V' := Vl x y) (x := xg (S0 x) y) (mul_nonneg (Vc_nn x) (Real.exp_nonneg _)) (S0_mono (norm_nonneg _) h2) (S0_le y0) (by rwa [mul_one])
      ?_ (mul_le_mul u (by gcongr) (by positivity) (uh_nn F _)) ?_ L (S0_nn x0) this (uh_nn F _) (uh_mono F (pow_le_pow_left₀ (norm_nonneg _) h2 2)) (le_max_left ..) (max_le (Vh_nn q) ?_) (le_max_left ..) (by unfold xg; gcongr)).trans_eq (by rw [mul_one]; /-> ⊢ EP (Eo (S0 x * uh (y ^ 2)) (S0 y * uh (x ^ 2))) (S0 y) (uh (x ^ 2)) (Vu x) (uh (x ^ 2) * y ^ 2) (LB 0 (i / nS)) (LB 1 (i / nS)) (LB 2 (i / nS)) (LB 3 (i / nS)) + eW pu (Vu x * S0 y) + (if x < 1 then y ^ 2 else 0) * pu 10 - eD pu (S0 x) (S0 y) (uh (y ^ 2)) (Vl x y) (xg (S0 x) y) = EE (i / nS) x y -/ rfl)
    --> ⊢ Vh q ≤ Vu x * 1
    · rw [mul_one]; /-> ⊢ Vh q ≤ Vu x -/ exact (Vh_le x0 h1).trans (mul_le_mul_of_nonneg_left (by simp only [G, al, AL, neg_mul]; gcongr) (Vc_nn _))
    --> ⊢ Bl 1 q * ‖q‖ ^ 2 ≤ if x < 1 then y ^ 2 else 0
    · unfold Bl; split_ifs; grw [h2, one_mul]; linarith; simp; positivity; /-> h✝¹ : ¬‖q‖ < 1;  h✝ : ¬x < 1  ⊢ 0 * ‖q‖ ^ 2 ≤ 0 -/ simp
    --> ⊢ VV * (rexp (-AL * y ^ 2) - rexp (-BE * x ^ 2)) / y ^ 2 ≤ Vh q
    · have := Vh_nn q
      --> this : 0 ≤ Vh q
      refine div_le_of_le_mul₀ (by positivity) this (le_trans (b := Vh q * ‖q‖ ^ 2) ?_ (by gcongr))
      --> ⊢ VV * (rexp (-AL * y ^ 2) - rexp (-BE * x ^ 2)) ≤ Vh q * ‖q‖ ^ 2
      simp only [Vh_eq, G, al, AL, be, BE, neg_mul, show VV = vv from rfl]; /-> ⊢ vv * (rexp (-(1 / (4 * 1000 ^ 2) * y ^ 2)) - rexp (-(10 ^ 28 / 4 * x ^ 2))) ≤ vv * (rexp (-(1 / (4 * 1000 ^ 2) * ‖q‖ ^ 2)) - rexp (-(10 ^ 28 / 4 * ‖q‖ ^ 2))) -/ gcongr
  --> q : Space;  h : qn (nC * nS) (nC * nS) ≤ ‖q‖  ⊢ Ef pu uu q ≤ Numerics.CT * G (al / 2) q
  replace h := (qn_top (mul_pos c0 s0)).trans h
  --> h : 40000 ≤ ‖q‖
  have t := (t_pos F).le
  --> t : 0 ≤ pd 16
  grw [Ef_le F (fun _ => 8000) (G_nn _ q) (G_le (half_pos al_pos).le q) t t (S0_le (norm_nonneg _)) le_rfl (tails F h).1 (tails F h).2 (uu_sq F q) (k := 0) (by rw [Bl, if_neg (by linarith), zero_mul])
    (fun j _ => (Λ_le0 F j q).2) le_rfl (S0_nn (norm_nonneg _)) le_rfl (uh_nn F _) le_rfl (Vh_nn _) le_rfl (le_max_left ..), Numerics.CT, ← le_abs_self]
  --> ⊢ EP (Eo (0 * 0) (1 * pd 16)) 1 (pd 16) (pd 16) (20 / pd 11) 8000 8000 8000 8000 * G (al / 2) q + eW pu (pd 16 * 1) + 0 * pu 10 - eD pu 0 1 0 0 0 ≤ EP (Eo 0 (pd 16)) 1 (pd 16) (pd 16) (20 / pd 11) 8000 8000 8000 8000 * G (al / 2) q
  simp [eW, eD, (fa F 7).2.2.2]
theorem upper_fin {B} (h : upper4 < 4 * B) : ¬Claim B := by
  obtain ⟨a, b, c⟩ := fa F 10
  --> a : sg < pd 19;  b : u5 < pd 20
  --> c : 1.5 * uh 0 * ((2 * uh 0 + 0.5) * (pd 19 / 4 + 2 * pd 21) + pd 21 + (pd 19 + 3 * pd 19 ^ 2) / 2 + 2 * pd 20) ≤ pu 4
  obtain ⟨d, e, f⟩ := fa F 8
  --> d : VI 6 < pu 6;  e : VI 8 < pu 8;  f : VI 9 < pu 9
  refine upper_ok (pok F) (uu_pf F) ((uu_pf F).tl (uu_ft F) (ur_hi F)) (uu_20 F) (uu_int F) (uu_sq F) (lt_of_le_of_lt ?_ a) (lt_of_eq_of_lt ?_ b) (m6_lt F) (by simpa [uu, supB] using c)
    ((VI_le F 6).trans_lt d) ((VI_le F 8).trans_lt e) (fa F 1).2.2.2.2 ((VI_le F 9).trans_lt f) (Ef_int F) h
  --> ⊢ w0⁻¹ * ∫ (q : Space), uu q * (uu q * S0 ‖q‖) ≤ sg
  · simpa only [mul_one] using! K_int F (fun _ => zero_le_one) (fun _ => le_rfl) (Φ := II) fun a h => by simpa using hi_G h
  --> ⊢ ρσ * ∫ (x : Space), ur x * ur x ^ 4 = u5
  have k (j h) := (u_pos F (j := j) h).2.1.le
  --> k : ∀ j ∈ range nJ, 0 ≤ ua j
  exact congrArg (ρσ * ·) ((((((GE.one.mul Numerics.uc k).mul Numerics.uc k).mul Numerics.uc k).mul Numerics.uc k).hi Numerics.uc fun j h => ((fa F 2).1 j h).2.1).cg (fun _ => by unfold ur; ring) rfl).e
end J
end

theorem main : Facts → Claim (-0.0937715) ∧ ¬Claim (-0.0595968) := fun F =>
  ⟨J.lower_ok F F.2.2.2.2.2.2.2.2.2.2.2.2.2.2.2.2.2.2.2.2.2.2.2.2.2.1.1, J.upper_fin F F.2.2.2.2.2.2.2.2.2.2.2.2.2.2.2.2.2.2.2.2.2.2.2.2.2.1.2⟩
```
